# Energy of H₇²⁺ as a ring of 7 nuclei with neighbours about 1.8 bohr apart: bounds proved in Lean

## Problem

I want rigorous lower and upper bounds on the ground-state energy of H₇²⁺ as a ring of 7 nuclei with neighbours about 1.8 bohr apart, in hartree. It has 5 electrons, whose total spin is free. The Hamiltonian is the nonrelativistic Coulomb one, with fixed point nuclei, and the energy includes their repulsion. The Lean file below gives their positions in bohr.

## Result

The exact value is between -2.79705 and -2.790487. The bounds differ by 0.23% of the size of the lower one.

## The claim in Lean 4

```lean
import Mathlib

open MeasureTheory

abbrev Space := EuclideanSpace ℝ (Fin 3)

/-- `N` quantum particles: their masses, their potential energy, and a condition on their wave function. -/
structure Particles (N : ℕ) where
  mass : Fin N → ℝ
  potential : (Fin N → Space) → ℝ
  Allowed : ((Fin N → Space) → ℝ) → Prop

def Particles.IsState {N : ℕ} (S : Particles N) (ψ : (Fin N → Space) → ℝ) : Prop :=
  ContDiff ℝ (⊤ : ℕ∞) ψ ∧ HasCompactSupport ψ ∧ S.Allowed ψ ∧ ∫ x, ψ x ^ 2 = 1

noncomputable def kinetic {N : ℕ} (mass : Fin N → ℝ) (ψ : (Fin N → Space) → ℝ)
    (x : Fin N → Space) : ℝ :=
  ∑ i, ∑ k, fderiv ℝ ψ x (Pi.single i (EuclideanSpace.single k 1)) ^ 2 / (2 * mass i)

noncomputable def Particles.energy {N : ℕ} (S : Particles N) (ψ : (Fin N → Space) → ℝ) : ℝ :=
  ∫ x, (kinetic S.mass ψ x + S.potential x * ψ x ^ 2)

noncomputable def Particles.groundEnergy {N : ℕ} (S : Particles N) : ℝ :=
  sInf (S.energy '' {ψ | S.IsState ψ})

/-- The Pauli principle for electrons, of which the first `up` have spin up and the rest spin down. -/
def Pauli {N : ℕ} (up : ℕ) (ψ : (Fin N → Space) → ℝ) : Prop :=
  ∀ i j : Fin N, i ≠ j → (i.val < up ↔ j.val < up) → ∀ x, ψ (x ∘ Equiv.swap i j) = -ψ x

/-- The Coulomb energy of electrons at `x`, among nuclei given as (charge, position). -/
noncomputable def coulomb {N : ℕ} (nuclei : List (ℝ × Space)) (x : Fin N → Space) : ℝ :=
  ∑ i, ((∑ j ∈ Finset.Iio i, 1 / ‖x i - x j‖) - (nuclei.map fun n => n.1 / ‖x i - n.2‖).sum)

/-- The Coulomb repulsion of the nuclei, with each pair counted once. -/
noncomputable def nuclearRepulsion : List (ℝ × Space) → ℝ
  | [] => 0
  | n :: rest => (rest.map fun m => n.1 * m.1 / ‖n.2 - m.2‖).sum + nuclearRepulsion rest

/-- `N` electrons, `up` of them with spin up, among fixed nuclei. -/
noncomputable def molecule (N up : ℕ) (nuclei : List (ℝ × Space)) : Particles N where
  mass _ := 1
  potential x := coulomb nuclei x + nuclearRepulsion nuclei
  Allowed := Pauli up

/-- The same particles, with a further condition on their wave function. -/
def Particles.restrict {N : ℕ} (S : Particles N) (P : ((Fin N → Space) → ℝ) → Prop) : Particles N :=
  { S with Allowed := fun ψ => S.Allowed ψ ∧ P ψ }

/-- The same particles, with `V` added to their potential energy. -/
def Particles.perturb {N : ℕ} (S : Particles N) (V : (Fin N → Space) → ℝ) : Particles N :=
  { S with potential := fun x => S.potential x + V x }

/-- The energy levels, by the min-max principle. They are counted from 0, with multiplicity. -/
noncomputable def Particles.level {N : ℕ} (S : Particles N) (k : ℕ) : ℝ :=
  sInf {E | ∃ ψ : Fin (k + 1) → (Fin N → Space) → ℝ, ∀ c : Fin (k + 1) → ℝ, ∑ a, c a ^ 2 = 1 →
    S.IsState (∑ a, c a • ψ a) ∧ S.energy (∑ a, c a • ψ a) ≤ E}

noncomputable def mean {N : ℕ} (f ψ : (Fin N → Space) → ℝ) : ℝ :=
  ∫ x, f x * ψ x ^ 2

/-- The value of `A` in the ground state, or its least value if there are several: the lower limit of
`A ψ` as the energy of `ψ` tends to the lowest. -/
noncomputable def Particles.groundValue {N : ℕ} (S : Particles N) (A : ((Fin N → Space) → ℝ) → ℝ) : ℝ :=
  sSup {a | ∃ ε > 0, ∀ ψ, S.IsState ψ → S.energy ψ ≤ S.groundEnergy + ε → a ≤ A ψ}

noncomputable def nuclei : List (ℝ × Space) :=
  [(1, !₂[1.293, 1.622, 0]), (1, !₂[-0.462, 2.022, 0]), (1, !₂[-1.869, 0.9, 0]),
   (1, !₂[-1.869, -0.9, 0]), (1, !₂[-0.462, -2.022, 0]), (1, !₂[1.293, -1.622, 0]),
   (1, !₂[2.074, 0, 0])]

noncomputable def quantity : ℝ :=
  (molecule 5 3 nuclei).groundEnergy

def Claim (bound : ℝ) : Prop :=
  bound ≤ quantity
```

## Numerical facts

These assertions were checked in ball arithmetic. The proof assumes them, as the proposition `Facts` about exact real numbers, with their definitions in the namespace `Numerics`. A body of `...` stands for an array in the certificate.

```python
bits = 112
PI = pi
SP = sqrt(pi)
@table(14)
def cs(k:Nat)->Real:
    return cos(pi*k/7)
@table(14)
def sn(k:Nat)->Real:
    return sin(pi*k/7)
@table(14)
def cas(k:Nat)->Real:
    return cs(k)+sn(k)
def vol(a:Real)->Real:
    t = PI/a
    return t*sqrt(t)
def ff(X:Real)->Real:
    t = sqrt(X)
    return erf(t)/t if 0.000000000001<X else 2/SP*boys(0,X)
def fr(X:Real)->Real:
    return (X+0.5)*ff(X)+exp(-X)/SP
def n3(x:Real,y:Real,z:Real)->Real:
    return x*x+y*y+z*z
def hs(t:Real,a:Real)->Real:
    return 1/(1+2*t*a)
def hf(t:Real,a:Real)->Real:
    return hs(t,a)*sqrt(hs(t,a))
def dl(p:Nat,q:Nat)->Real:
    return real(1) if p==q else 0
def wt(t:Nat)->Real:
    return 1 if t==0 else 1/2
@table(7)
def nx(A:Nat)->Real:
    return 1.2933 if A==0 or A==5 else -0.4617 if A==1 or A==4 else 2.0743 if A==6 else -1.8687
@table(7)
def ny(A:Nat)->Real:
    return 1.622 if A==0 else 2.022 if A==1 else 0.9 if A==2 else -0.9 if A==3 else -2.022 if A==4 else -1.622 if A==5 else 0
# Overlap, kinetic and squared kinetic integrals of two Gaussians at squared distance d.
def iS(a:Real,b:Real,d:Real)->Real:
    return exp(-(a*b/(a+b))*d)*vol(a+b)
def iT(a:Real,b:Real,d:Real)->Real:
    m = a*b/(a+b)
    return m*(3-2*m*d)*iS(a,b,d)
def iTT(a:Real,b:Real,d:Real)->Real:
    m = a*b/(a+b)
    return m*m*(15+m*d*(4*m*d-20))*iS(a,b,d)
def iVn(p:Real,x:Real,y:Real,z:Real)->Real:
    return sqrt(p)*sum(ff(p*n3(x-nx(A),y-ny(A),z)) for A in range(7))
# ---- The upper bound: a configuration-interaction wave function. ----
# An orthonormal basis made of rings of Gaussians, adapted to the cyclic group of order 14.
def u_par(k:Nat)->Nat: ...
def u_sh(s:Nat,k:Nat)->Real: ...
def u_c0(l:Nat,i:Nat,s:Nat)->Real: ...
def u_lab(p:Nat)->Nat: ...
def u_ix(p:Nat)->Nat: ...
def u_bar(p:Nat)->Nat: ...
u_n = u_par(0)
u_no = u_par(1)
u_M = u_par(2)
def u_nd(l:Nat)->Nat:
    return u_n if l%2==0 else u_no
def u_ln(s:Nat)->Nat:
    return 14 if s<u_no else 7
def u_ml(s:Nat)->Real:
    return real(1) if s<u_no else 2
@table(u_n,14,3)
def u_ps(s:Nat,u:Nat,k:Nat)->Real:
    return u_sh(s,1)*cs(2*u%14) if k==0 else u_sh(s,1)*sn(2*u%14) if k==1 else u_sh(s,2)*cs(7*u%14)
def u_ds(s:Nat,u:Nat,t:Nat,v:Nat)->Real:
    return n3(u_ps(s,u,0)-u_ps(t,v,0),u_ps(s,u,1)-u_ps(t,v,1),u_ps(s,u,2)-u_ps(t,v,2))
@table(u_n,14,u_n,14,4)
def u_pt(s:Nat,u:Nat,t:Nat,v:Nat,k:Nat)->Real:
    return exp(-(u_sh(s,0)*u_sh(t,0)/(u_sh(s,0)+u_sh(t,0)))*u_ds(s,u,t,v)) if k==3 else (u_sh(s,0)*u_ps(s,u,k)+u_sh(t,0)*u_ps(t,v,k))/(u_sh(s,0)+u_sh(t,0))
def u_ov(h:Real,l:Nat,s:Nat,t:Nat)->Real:
    return 14*sum(cs(l*u%14)*(hf(h,u_sh(t,0))*iS(u_sh(s,0),u_sh(t,0)*hs(h,u_sh(t,0)),u_ds(s,0,t,u))) for u in range(14))
@table(8,u_n,u_n)
def u_so(l:Nat,s:Nat,t:Nat)->Real:
    return u_ov(0,l,s,t)
@table(8,u_n,u_n)
def u_s1(l:Nat,i:Nat,j:Nat)->Real:
    return sum(u_c0(l,i,s)*sum(u_c0(l,j,t)*u_so(l,s,t) for t in range(u_nd(l))) for s in range(u_nd(l)))
@table(8,u_n,u_n)
def u_gu(l:Nat,i:Nat,a:Nat)->Real:
    return dl(i,a)-sum(sum(u_gu(l,k,b)*u_s1(l,b,i) for b in range(u_nd(l)))/sum(u_gu(l,k,b)*u_s1(l,b,k) for b in range(u_nd(l)))*u_gu(l,k,a) for k in range(i))
@table(8,u_n)
def u_gd(l:Nat,i:Nat)->Real:
    return sum(u_gu(l,i,b)*u_s1(l,b,i) for b in range(u_nd(l)))
@table(14,u_n,u_n)
def u_cf(l:Nat,i:Nat,s:Nat)->Real:
    m = min(l,14-l)
    return sum(u_gu(m,i,a)*u_c0(m,a,s) for a in range(u_nd(m)))/sqrt(u_gd(m,i))
assert u_no<=u_n and all(0<u_sh(s,0) and (s<u_no or u_sh(s,2)==0) for s in range(u_n)) and all(0<u_gd(l,i) for l in range(8) for i in range(u_nd(l))) and all(u_lab(p)<14 and u_ix(p)<u_nd(u_lab(p)) and u_bar(p)<u_M and u_ix(u_bar(p))==u_ix(p) and (u_lab(u_bar(p))+u_lab(p))%14==0 and all(p==q or u_lab(p)!=u_lab(q) or u_ix(p)!=u_ix(q) for q in range(u_M)) for p in range(u_M))
# The layout of the tables of two-electron integrals.
def u_qo(a:Nat,b:Nat,c:Nat,d:Nat)->Nat: ...
def u_qs(k:Nat,r:Nat)->Nat: ...
def u_bl(b:Nat,k:Nat)->Nat: ...
def u_ho(b:Nat)->Nat: ...
def u_bg(a:Nat,b:Nat,c:Nat)->Nat: ...
def u_hbs(lo:Nat,n:Nat,key:Nat)->Nat:
    return lo if n<2 else u_hbs(lo,n//2,key) if key<u_ho(lo+n//2) else u_hbs(lo+n//2,n-n//2,key)
def u_hb(e:Nat)->Nat:
    return u_hbs(0,u_par(4),e)
def u_row(a:Nat,b:Nat,c:Nat,d:Nat,u:Nat,v:Nat,w:Nat)->Nat:
    return u_qo(a,b,c,d)+((u if b<u_no else 0)*(2 if c<u_no else 1)+(v if c<u_no else 0))*(2 if d<u_no else 1)+(w if d<u_no else 0)
def u_rok(r:Nat,a:Nat,b:Nat,c:Nat,d:Nat,u:Nat,v:Nat,w:Nat)->Nat:
    return 1 if u_qs(0,r)==a and u_qs(1,r)==b and u_qs(2,r)==c and u_qs(3,r)==d and u_qs(4,r)==(u if b<u_no else 0) and u_qs(5,r)==(v if c<u_no else 0) and u_qs(6,r)==(w if d<u_no else 0) else 0
def u_hix(b:Nat,i:Nat,j:Nat,k:Nat,l:Nat)->Nat:
    return u_ho(b)+(((i*u_nd(u_bl(b,1))+j)*u_nd(u_bl(b,2))+k)*u_nd(u_bl(b,3))+l)
def u_bok(b:Nat,i:Nat,j:Nat,k:Nat,l:Nat)->Nat:
    return 1 if b<u_par(4) and (u_bl(b,0)==i and u_bl(b,1)==j and u_bl(b,2)==k and u_bl(b,3)==l or u_bl(b,0)==(14-i)%14 and u_bl(b,1)==(14-j)%14 and u_bl(b,2)==(14-k)%14 and u_bl(b,3)==(14-l)%14) else 0
def u_bok1(g:Nat,i:Nat,j:Nat,k:Nat,l:Nat)->Nat:
    return u_bok(g//2,i,j,k,l) if g%2==0 else u_bok(g//2,k,l,i,j)
def u_bok2(g:Nat,i:Nat,j:Nat,k:Nat,l:Nat)->Nat:
    return u_bok1(g//2,i,j,k,l) if g%2==0 else u_bok1(g//2,i,j,l,k)
def u_bok3(g:Nat,i:Nat,j:Nat,k:Nat,l:Nat)->Nat:
    return u_bok2(g//2,i,j,k,l) if g%2==0 else u_bok2(g//2,j,i,k,l)
assert all(not (a<=b and c<=d and (a<c or a==c and b<=d)) or all(u_rok(u_row(a,b,c,d,u,v,w),a,b,c,d,u,v,w)==1 for u in range(2) for v in range(2) for w in range(2)) for a in range(u_n) for b in range(u_n) for c in range(u_n) for d in range(u_n)) and all(u_hb(u_hix(b,i,j,k,l))==b for b in range(u_par(4)) for i in range(u_nd(u_bl(b,0))) for j in range(u_nd(u_bl(b,1))) for k in range(u_nd(u_bl(b,2))) for l in range(u_nd(u_bl(b,3)))) and all((i+j+k+l)%14!=0 or u_bok3(u_bg(i,j,k),i,j,k,l)==1 for i in range(14) for j in range(14) for k in range(14) for l in range(14))
# A sparse vector of determinants.
def u_xd(k:Nat,e:Nat)->Nat: ...
def u_xv(e:Nat)->Real: ...
u_nX = u_par(5)
@table(u_nX)
def u_xk(e:Nat)->Nat:
    return (((u_xd(0,e)*512+u_xd(1,e))*512+u_xd(2,e))*512+u_xd(3,e))*512+u_xd(4,e)
def u_xbs(lo:Nat,n:Nat,key:Nat)->Nat:
    return lo if n<2 else u_xbs(lo,n//2,key) if key<u_xk(lo+n//2) else u_xbs(lo+n//2,n-n//2,key)
@table(262145)
def u_xp(k:Nat)->Nat:
    return u_xbs(0,u_nX,k*134217728)
def u_find(a:Nat,b:Nat,c:Nat,d:Nat,e:Nat)->Nat:
    k = a*512+b
    lo = u_xp(k)
    return u_xbs(lo,u_xp(k+1)+1-lo,((k*512+c)*512+d)*512+e)
def u_xs(a:Nat,b:Nat,c:Nat,d:Nat,e:Nat)->Real:
    i = u_find(a,b,c,d,e)
    return u_xv(i) if i<u_nX and u_xd(4,i)==e and u_xd(3,i)==d and u_xd(2,i)==c and u_xd(1,i)==b and u_xd(0,i)==a else 0
def u_X2(a:Nat,b:Nat,c:Nat,d:Nat,e:Nat)->Real:
    return u_xs(a,b,c,d,e) if d<e else -u_xs(a,b,c,e,d) if e<d else 0
def u_X(a:Nat,b:Nat,c:Nat,d:Nat,e:Nat)->Real:
    return u_X2(a,b,c,d,e) if a<b and b<c else -u_X2(b,a,c,d,e) if b<a and a<c else -u_X2(a,c,b,d,e) if a<c and c<b else u_X2(b,c,a,d,e) if b<c and c<a else u_X2(c,a,b,d,e) if c<a and a<b else -u_X2(c,b,a,d,e) if c<b and b<a else 0
assert all(u_xd(0,e)<u_xd(1,e) and u_xd(1,e)<u_xd(2,e) and u_xd(2,e)<u_M and u_xd(3,e)<u_xd(4,e) and u_xd(4,e)<u_M and u_find(u_xd(0,e),u_xd(1,e),u_xd(2,e),u_xd(3,e),u_xd(4,e))==e for e in range(u_nX))
def u_pat(j:Nat,k:Nat)->Nat: ...
u_nE = 14*u_nX
@table(u_nE)
def u_m0(k:Nat)->Nat:
    return ((((u_pat(k%14,0)*512+u_xd(u_pat(k%14,1),k//14))*512+u_xd(u_pat(k%14,2),k//14))*512+u_xd(u_pat(k%14,3),k//14))*512+u_xd(u_pat(k%14,4),k//14))*512+u_xd(u_pat(k%14,5),k//14)
def u_ma0(k:Nat)->Nat:
    return u_m0(k) if k<u_nE else 1000000000000000000
def u_mb0(lo:Nat,n:Nat,t:Nat)->Nat:
    return lo if n==0 else u_mb0(lo+n//2+1,n-n//2-1,t) if u_ma0(lo+n//2)<u_ma0(t-lo-n//2-1) else u_mb0(lo,n//2,t)
@table(u_nE)
def u_m1(k:Nat)->Nat:
    i = k%2
    b = k-i
    t = k+b+1
    x = u_mb0(b+(i-1),min(i,1)-(i-1),t)
    return u_ma0(t-x) if x==b+1 else u_ma0(x) if t-x==b+2 else min(u_ma0(x),u_ma0(t-x))
# Left out here: 231 repetitive lines, which define u_ma1, u_mb1, u_m2, u_ma2, u_mb2, u_m3, u_ma3, u_mb3, u_m4, u_ma4, u_mb4, u_m5 and more.

@table(u_nE)
def u_cum(k:Nat)->Nat:
    return 0 if k==0 else u_cum(k-1)+(0 if u_m22(k)//262144==u_m22(k-1)//262144 else 1)
u_nR = u_cum(u_nE-1)+1
def u_cbs(lo:Nat,n:Nat,key:Nat)->Nat:
    return lo if n<2 else u_cbs(lo,n//2,key) if key<u_cum(lo+n//2) else u_cbs(lo+n//2,n-n//2,key)
@table(u_nR+1)
def u_ro(r:Nat)->Nat:
    return 0 if r==0 else u_cbs(0,u_nE,r-1)+1
@table(u_nR)
def u_rkey(r:Nat)->Nat:
    return u_m22(u_ro(r))//262144
def u_rl(r:Nat)->Nat:
    return u_ro(r+1)-u_ro(r)
def u_ep(r:Nat,i:Nat)->Nat:
    return u_m22(u_ro(r)+i)//512%512
def u_eq(r:Nat,i:Nat)->Nat:
    return u_m22(u_ro(r)+i)%512
def u_pbs(lo:Nat,n:Nat,key:Nat)->Nat:
    return lo if n<2 else u_pbs(lo,n//2,key) if key<u_m22(lo+n//2) else u_pbs(lo+n//2,n-n//2,key)
def u_pos(r:Nat,p:Nat,q:Nat)->Nat:
    return u_pbs(u_ro(r),u_rl(r),(u_rkey(r)*512+p)*512+q)-u_ro(r)
def u_rbs(lo:Nat,n:Nat,key:Nat)->Nat:
    return lo if n<2 else u_rbs(lo,n//2,key) if key<u_rkey(lo+n//2) else u_rbs(lo+n//2,n-n//2,key)
@table(786433)
def u_rp(k:Nat)->Nat:
    return u_rbs(0,u_nR,k*512)
def u_rowof(t:Nat,u:Nat,v:Nat,w:Nat)->Nat:
    k = (t*512+u)*512+v
    lo = u_rp(k)
    return u_rbs(lo,u_rp(k+1)+1-lo,k*512+w)
def u_rk(r:Nat,k:Nat)->Nat:
    x = u_rkey(r)
    return x//134217728 if k==0 else x//262144%512 if k==1 else x//512%512 if k==2 else x%512
def u_ebs(lo:Nat,n:Nat,key:Nat)->Nat:
    return lo if n<2 else u_ebs(lo,n//2,key) if key<u_ro(lo+n//2) else u_ebs(lo+n//2,n-n//2,key)
def u_er(e:Nat)->Nat:
    return u_ebs(0,u_nR,e)
def u_has(t:Nat,u:Nat,v:Nat,w:Nat,p:Nat,q:Nat)->Nat:
    r = u_rowof(t,u,v,w)
    return 1 if r<u_nR and u_rk(r,3)==w and u_rk(r,2)==v and u_rk(r,1)==u and u_rk(r,0)==t and u_pos(r,p,q)<u_rl(r) and u_ep(r,u_pos(r,p,q))==p and u_eq(r,u_pos(r,p,q))==q else 0
def u_need(t:Nat,u:Nat,v:Nat,w:Nat,p:Nat,q:Nat)->Nat:
    return 1 if u_M<=max(p,q) or u_has(t,u,v,w,p,q)==1 and (t==0 or u_has(t,u,v,w,q,p)==1) else 0
def u_cov(a:Nat,b:Nat,c:Nat,d:Nat,e:Nat)->Nat:
    return 1 if u_need(0,b,c,e,a,d)==1 and u_need(0,a,c,e,b,d)==1 and u_need(0,a,b,e,c,d)==1 and u_need(0,b,c,d,a,e)==1 and u_need(0,a,c,d,b,e)==1 and u_need(0,a,b,d,c,e)==1 and u_need(1,c,d,e,a,b)==1 and u_need(1,b,d,e,a,c)==1 and u_need(1,a,d,e,b,c)==1 and u_need(2,a,b,c,d,e)==1 else 0
assert all(u_rk(r,0)<3 and u_rk(r,1)<u_M and u_rk(r,2)<u_M and u_rk(r,3)<u_M and (u_rk(r,0)==1 or u_rk(r,1)<u_rk(r,2)) and (u_rk(r,0)==0 or u_rk(r,2)<u_rk(r,3)) and u_rowof(u_rk(r,0),u_rk(r,1),u_rk(r,2),u_rk(r,3))==r and all(u_ep(r,i)<u_M and u_eq(r,i)<u_M and u_pos(r,u_ep(r,i),u_eq(r,i))==i and u_er(u_ro(r)+i)==r for i in range(u_rl(r))) for r in range(u_nR)) and all(u_cov(u_xd(0,e),u_xd(1,e),u_xd(2,e),u_xd(3,e),u_xd(4,e))==1 for e in range(u_nX))
def u_xval(r:Nat,i:Nat)->Real:
    u = u_rk(r,1)
    v = u_rk(r,2)
    w = u_rk(r,3)
    p = u_ep(r,i)
    q = u_eq(r,i)
    return u_X(p,u,v,q,w) if u_rk(r,0)==0 else u_X(p,q,u,v,w) if u_rk(r,0)==1 else u_X(u,v,w,p,q)
@table(u_ro(u_nR))
def u_xt(e:Nat)->Real:
    r = u_er(e)
    return u_xval(r,e-u_ro(r))
def u_orb(l:Nat,k:Nat)->Nat: ...
def u_cnt(l:Nat)->Nat: ...
def u_nn(p:Nat)->Nat:
    return u_cnt(u_lab(p)) if p<u_M else 0
def u_nb(p:Nat,k:Nat)->Nat:
    return u_orb(u_lab(p),k)
@table(u_n,14,u_n,14)
def u_hp(s:Nat,u:Nat,t:Nat,v:Nat)->Real:
    return iT(u_sh(s,0),u_sh(t,0),u_ds(s,u,t,v))-iS(u_sh(s,0),u_sh(t,0),u_ds(s,u,t,v))*iVn(u_sh(s,0)+u_sh(t,0),u_pt(s,u,t,v,0),u_pt(s,u,t,v,1),u_pt(s,u,t,v,2))
@table(14,u_n,u_n)
def u_hr(l:Nat,s:Nat,t:Nat)->Real:
    return sum(cs((13*(l*u)+l*v)%14)*u_hp(s,u,t,v) for u in range(14) for v in range(14))
def u_hm(p:Nat,q:Nat)->Real:
    return sum(u_cf(u_lab(p),u_ix(p),s)*u_cf(u_lab(p),u_ix(q),t)*u_hr(u_lab(p),s,t) for s in range(u_nd(u_lab(p))) for t in range(u_nd(u_lab(p))))
@table(u_M,u_n)
def u_hv(p:Nat,k:Nat)->Real:
    return u_hm(p,u_nb(p,k))
def u_hX(a:Nat,b:Nat,c:Nat,d:Nat,e:Nat)->Real:
    return sum(u_hv(a,k)*u_X(u_nb(a,k),b,c,d,e) for k in range(u_nn(a)))+sum(u_hv(b,k)*u_X(a,u_nb(b,k),c,d,e) for k in range(u_nn(b)))+sum(u_hv(c,k)*u_X(a,b,u_nb(c,k),d,e) for k in range(u_nn(c)))+sum(u_hv(d,k)*u_X(a,b,c,u_nb(d,k),e) for k in range(u_nn(d)))+sum(u_hv(e,k)*u_X(a,b,c,d,u_nb(e,k)) for k in range(u_nn(e)))
assert all(all(u_nb(p,k)<u_M for k in range(u_nn(p))) and all(u_lab(p)!=u_lab(q) or sum(dl(u_nb(p,k),q) for k in range(u_nn(p)))==1 for q in range(u_M)) for p in range(u_M)) and all((u_lab(u_xd(0,e))+u_lab(u_xd(1,e))+u_lab(u_xd(2,e))+u_lab(u_xd(3,e))+u_lab(u_xd(4,e)))%14==2 for e in range(u_nX)) and all((u_lab(u_ep(r,i))+u_lab(u_eq(r,i)))%14==(u_lab(u_ep(r,0))+u_lab(u_eq(r,0)))%14 for r in range(u_nR) for i in range(u_rl(r)))
def u_two(unused:Nat)->Real:
    @table(u_n,u_n,u_n,u_n)
    def u_em(a:Nat,b:Nat,c:Nat,d:Nat)->Real:
        return (u_sh(a,0)+u_sh(b,0))*(u_sh(c,0)+u_sh(d,0))/((u_sh(a,0)+u_sh(b,0))+(u_sh(c,0)+u_sh(d,0)))
    @table(u_n,u_n,u_n,u_n)
    def u_ec(a:Nat,b:Nat,c:Nat,d:Nat)->Real:
        m = u_em(a,b,c,d)
        return vol((u_sh(a,0)+u_sh(b,0))+(u_sh(c,0)+u_sh(d,0)))*vol(m)*sqrt(m)
    def u_f0(a:Nat,b:Nat,c:Nat,d:Nat,u:Nat,v:Nat,w:Nat)->Real:
        return u_ec(a,b,c,d)*u_pt(a,0,b,u,3)*u_pt(c,v,d,w,3)*ff(u_em(a,b,c,d)*n3(u_pt(a,0,b,u,0)-u_pt(c,v,d,w,0),u_pt(a,0,b,u,1)-u_pt(c,v,d,w,1),u_pt(a,0,b,u,2)-u_pt(c,v,d,w,2)))
    @table(u_par(3),196)
    def u_t0(r:Nat,j:Nat)->Real:
        return u_f0(u_qs(0,r),u_qs(1,r),u_qs(2,r),u_qs(3,r),(8*(j//49)+7*u_qs(4,r))%14,(8*(j//7%7)+7*u_qs(5,r))%14,(8*(j%7)+7*u_qs(6,r))%14)
    def u_l0(a:Nat,b:Nat,c:Nat,d:Nat,u:Nat,v:Nat,w:Nat)->Real:
        return u_t0(u_row(a,b,c,d,u%2,v%2,w%2),u%7*49+v%7*7+w%7 if u%7<4 else 13*u%7*49+13*v%7*7+13*w%7)
    def u_f1(a:Nat,b:Nat,c:Nat,d:Nat,u:Nat,v:Nat,w:Nat)->Real:
        return u_ml(d)*sum(cas(w*x%14)*u_l0(a,b,c,d,u,v,x) for x in range(u_ln(d)))
    @table(u_par(3),196)
    def u_t1(r:Nat,j:Nat)->Real:
        return u_f1(u_qs(0,r),u_qs(1,r),u_qs(2,r),u_qs(3,r),(8*(j//49)+7*u_qs(4,r))%14,(8*(j//7%7)+7*u_qs(5,r))%14,(8*(j%7)+7*u_qs(6,r))%14)
    def u_l1(a:Nat,b:Nat,c:Nat,d:Nat,u:Nat,v:Nat,w:Nat)->Real:
        return u_t1(u_row(a,b,c,d,u%2,v%2,w%2),u%7*49+v%7*7+w%7 if u%7<4 else 13*u%7*49+13*v%7*7+13*w%7)
    def u_f2(a:Nat,b:Nat,c:Nat,d:Nat,u:Nat,v:Nat,w:Nat)->Real:
        return u_ml(c)*sum(cs(v*x%14)*u_l1(a,b,c,d,u,x,w)+sn(v*x%14)*u_l1(a,b,c,d,u,x,13*w) for x in range(u_ln(c)))
    @table(u_par(3),196)
    def u_t2(r:Nat,j:Nat)->Real:
        return u_f2(u_qs(0,r),u_qs(1,r),u_qs(2,r),u_qs(3,r),(8*(j//49)+7*u_qs(4,r))%14,(8*(j//7%7)+7*u_qs(5,r))%14,(8*(j%7)+7*u_qs(6,r))%14)
    def u_l2(a:Nat,b:Nat,c:Nat,d:Nat,u:Nat,v:Nat,w:Nat)->Real:
        return u_t2(u_row(a,b,c,d,u%2,v%2,w%2),u%7*49+v%7*7+w%7 if u%7<4 else 13*u%7*49+13*v%7*7+13*w%7)
    def u_f3(a:Nat,b:Nat,c:Nat,d:Nat,u:Nat,v:Nat,w:Nat)->Real:
        return 14*(u_ml(b)*sum(cas(13*(u*x)%14)*u_l2(a,b,c,d,x,v,w) for x in range(u_ln(b))))
    @table(196,u_par(3))
    def u_t3(j:Nat,r:Nat)->Real:
        return u_f3(u_qs(0,r),u_qs(1,r),u_qs(2,r),u_qs(3,r),(8*(j//49)+7*u_qs(4,r))%14,(8*(j//7%7)+7*u_qs(5,r))%14,(8*(j%7)+7*u_qs(6,r))%14)
    def u_l3(a:Nat,b:Nat,c:Nat,d:Nat,u:Nat,v:Nat,w:Nat)->Real:
        return u_t3(u%7*49+v%7*7+w%7 if u%7<4 else 13*u%7*49+13*v%7*7+13*w%7,u_row(a,b,c,d,u%2,v%2,w%2))
    def u_d1(a:Nat,b:Nat,c:Nat,d:Nat,i:Nat,j:Nat,k:Nat,l:Nat)->Real:
        return u_l3(a,b,c,d,j,k,l) if a<c or a==c and b<=d else u_l3(c,d,a,b,l,i,j)
    def u_d2(a:Nat,b:Nat,c:Nat,d:Nat,i:Nat,j:Nat,k:Nat,l:Nat)->Real:
        return u_d1(a,b,c,d,i,j,k,l) if c<=d else u_d1(a,b,d,c,i,j,l,k)
    def u_d3(a:Nat,b:Nat,c:Nat,d:Nat,i:Nat,j:Nat,k:Nat,l:Nat)->Real:
        return u_d2(a,b,c,d,i,j,k,l) if a<=b else u_d2(b,a,c,d,j,i,k,l)
    def u_g0(b:Nat,i:Nat,j:Nat,k:Nat,l:Nat)->Real:
        m = u_bl(b,0)
        x = u_bl(b,1)
        y = u_bl(b,2)
        z = u_bl(b,3)
        return sum(u_cf(m,i,s)*u_d3(s,j,k,l,m,x,y,z) for s in range(u_nd(m)))
    @table(u_ho(u_par(4)))
    def u_h0(e:Nat)->Real:
        b = u_hb(e)
        r = e-u_ho(b)
        r3 = r//u_nd(u_bl(b,3))
        r2 = r3//u_nd(u_bl(b,2))
        return u_g0(b,r2//u_nd(u_bl(b,1)),r2%u_nd(u_bl(b,1)),r3%u_nd(u_bl(b,2)),r%u_nd(u_bl(b,3)))
    def u_g1(b:Nat,i:Nat,j:Nat,k:Nat,l:Nat)->Real:
        m = u_bl(b,1)
        o = u_hix(b,i,0,k,l)
        x = u_nd(u_bl(b,2))*u_nd(u_bl(b,3))
        return sum(u_cf(m,j,s)*u_h0(o+s*x) for s in range(u_nd(m)))
    @table(u_ho(u_par(4)))
    def u_h1(e:Nat)->Real:
        b = u_hb(e)
        r = e-u_ho(b)
        r3 = r//u_nd(u_bl(b,3))
        r2 = r3//u_nd(u_bl(b,2))
        return u_g1(b,r2//u_nd(u_bl(b,1)),r2%u_nd(u_bl(b,1)),r3%u_nd(u_bl(b,2)),r%u_nd(u_bl(b,3)))
    def u_g2(b:Nat,i:Nat,j:Nat,k:Nat,l:Nat)->Real:
        m = u_bl(b,2)
        o = u_hix(b,i,j,0,l)
        x = u_nd(u_bl(b,3))
        return sum(u_cf(m,k,s)*u_h1(o+s*x) for s in range(u_nd(m)))
    @table(u_ho(u_par(4)))
    def u_h2(e:Nat)->Real:
        b = u_hb(e)
        r = e-u_ho(b)
        r3 = r//u_nd(u_bl(b,3))
        r2 = r3//u_nd(u_bl(b,2))
        return u_g2(b,r2//u_nd(u_bl(b,1)),r2%u_nd(u_bl(b,1)),r3%u_nd(u_bl(b,2)),r%u_nd(u_bl(b,3)))
    def u_g3(b:Nat,i:Nat,j:Nat,k:Nat,l:Nat)->Real:
        m = u_bl(b,3)
        o = u_hix(b,i,j,k,0)
        return sum(u_cf(m,l,s)*u_h2(o+s) for s in range(u_nd(m)))
    @table(u_ho(u_par(4)))
    def u_h3(e:Nat)->Real:
        b = u_hb(e)
        r = e-u_ho(b)
        r3 = r//u_nd(u_bl(b,3))
        r2 = r3//u_nd(u_bl(b,2))
        return u_g3(b,r2//u_nd(u_bl(b,1)),r2%u_nd(u_bl(b,1)),r3%u_nd(u_bl(b,2)),r%u_nd(u_bl(b,3)))
    def u_j1(g:Nat,i:Nat,j:Nat,k:Nat,l:Nat)->Real:
        return u_h3(u_hix(g//2,i,j,k,l)) if g%2==0 else u_h3(u_hix(g//2,k,l,i,j))
    def u_j2(g:Nat,i:Nat,j:Nat,k:Nat,l:Nat)->Real:
        return u_j1(g//2,i,j,k,l) if g%2==0 else u_j1(g//2,i,j,l,k)
    def u_j3(g:Nat,i:Nat,j:Nat,k:Nat,l:Nat)->Real:
        return u_j2(g//2,i,j,k,l) if g%2==0 else u_j2(g//2,j,i,k,l)
    def u_J(p:Nat,q:Nat,r:Nat,s:Nat)->Real:
        return u_j3(u_bg((14-u_lab(p))%14,u_lab(r),(14-u_lab(q))%14),u_ix(p),u_ix(r),u_ix(q),u_ix(s))
    def u_qf(r:Nat,i:Nat)->Real:
        p = u_ep(r,i)
        q = u_eq(r,i)
        o = u_ro(r)
        return u_xt(o+i)*(u_J(p,q,p,q)*u_xt(o+i)+2*sum(u_J(p,q,u_ep(r,j),u_eq(r,j))*u_xt(o+j) for j in range(i)))
    @table(u_nE)
    def u_qe(e:Nat)->Real:
        r = u_er(e)
        return u_qf(r,e-u_ro(r))
    return sum(wt(u_rk(r,0))*sum(u_qe(u_ro(r)+i) for i in range(u_rl(r))) for r in range(u_nR))
Enn = sum(1/sqrt(n3(nx(B)-nx(A),ny(B)-ny(A),0)) for A in range(7) for B in range(A))
u_norm = sum(u_xv(e)*u_xv(e) for e in range(u_nX))
assert 0<u_norm and show((sum(u_xv(e)*u_hX(u_xd(0,e),u_xd(1,e),u_xd(2,e),u_xd(3,e),u_xd(4,e)) for e in range(u_nX))+u_two(0))/u_norm+Enn)<-2.790487
# ---- The lower bound. ----
# An orthonormal basis made of rings of Gaussians, adapted to the cyclic group of order 14.
def l_par(k:Nat)->Nat: ...
def l_sh(s:Nat,k:Nat)->Real: ...
def l_c0(l:Nat,i:Nat,s:Nat)->Real: ...
def l_lab(p:Nat)->Nat: ...
def l_ix(p:Nat)->Nat: ...
def l_bar(p:Nat)->Nat: ...
l_n = l_par(0)
l_no = l_par(1)
l_M = l_par(2)
def l_nd(l:Nat)->Nat:
    return l_n if l%2==0 else l_no
def l_ln(s:Nat)->Nat:
    return 14 if s<l_no else 7
def l_ml(s:Nat)->Real:
    return real(1) if s<l_no else 2
@table(l_n,14,3)
def l_ps(s:Nat,u:Nat,k:Nat)->Real:
    return l_sh(s,1)*cs(2*u%14) if k==0 else l_sh(s,1)*sn(2*u%14) if k==1 else l_sh(s,2)*cs(7*u%14)
def l_ds(s:Nat,u:Nat,t:Nat,v:Nat)->Real:
    return n3(l_ps(s,u,0)-l_ps(t,v,0),l_ps(s,u,1)-l_ps(t,v,1),l_ps(s,u,2)-l_ps(t,v,2))
@table(l_n,14,l_n,14,4)
def l_pt(s:Nat,u:Nat,t:Nat,v:Nat,k:Nat)->Real:
    return exp(-(l_sh(s,0)*l_sh(t,0)/(l_sh(s,0)+l_sh(t,0)))*l_ds(s,u,t,v)) if k==3 else (l_sh(s,0)*l_ps(s,u,k)+l_sh(t,0)*l_ps(t,v,k))/(l_sh(s,0)+l_sh(t,0))
def l_ov(h:Real,l:Nat,s:Nat,t:Nat)->Real:
    return 14*sum(cs(l*u%14)*(hf(h,l_sh(t,0))*iS(l_sh(s,0),l_sh(t,0)*hs(h,l_sh(t,0)),l_ds(s,0,t,u))) for u in range(14))
@table(8,l_n,l_n)
def l_so(l:Nat,s:Nat,t:Nat)->Real:
    return l_ov(0,l,s,t)
@table(8,l_n,l_n)
def l_s1(l:Nat,i:Nat,j:Nat)->Real:
    return sum(l_c0(l,i,s)*sum(l_c0(l,j,t)*l_so(l,s,t) for t in range(l_nd(l))) for s in range(l_nd(l)))
@table(8,l_n,l_n)
def l_gu(l:Nat,i:Nat,a:Nat)->Real:
    return dl(i,a)-sum(sum(l_gu(l,k,b)*l_s1(l,b,i) for b in range(l_nd(l)))/sum(l_gu(l,k,b)*l_s1(l,b,k) for b in range(l_nd(l)))*l_gu(l,k,a) for k in range(i))
@table(8,l_n)
def l_gd(l:Nat,i:Nat)->Real:
    return sum(l_gu(l,i,b)*l_s1(l,b,i) for b in range(l_nd(l)))
@table(14,l_n,l_n)
def l_cf(l:Nat,i:Nat,s:Nat)->Real:
    m = min(l,14-l)
    return sum(l_gu(m,i,a)*l_c0(m,a,s) for a in range(l_nd(m)))/sqrt(l_gd(m,i))
assert l_no<=l_n and all(0<l_sh(s,0) and (s<l_no or l_sh(s,2)==0) for s in range(l_n)) and all(0<l_gd(l,i) for l in range(8) for i in range(l_nd(l))) and all(l_lab(p)<14 and l_ix(p)<l_nd(l_lab(p)) and l_bar(p)<l_M and l_ix(l_bar(p))==l_ix(p) and (l_lab(l_bar(p))+l_lab(p))%14==0 and all(p==q or l_lab(p)!=l_lab(q) or l_ix(p)!=l_ix(q) for q in range(l_M)) for p in range(l_M))
# The layout of the tables of two-electron integrals.
def l_qo(a:Nat,b:Nat,c:Nat,d:Nat)->Nat: ...
def l_qs(k:Nat,r:Nat)->Nat: ...
def l_bl(b:Nat,k:Nat)->Nat: ...
def l_ho(b:Nat)->Nat: ...
def l_bg(a:Nat,b:Nat,c:Nat)->Nat: ...
def l_hbs(lo:Nat,n:Nat,key:Nat)->Nat:
    return lo if n<2 else l_hbs(lo,n//2,key) if key<l_ho(lo+n//2) else l_hbs(lo+n//2,n-n//2,key)
def l_hb(e:Nat)->Nat:
    return l_hbs(0,l_par(4),e)
def l_row(a:Nat,b:Nat,c:Nat,d:Nat,u:Nat,v:Nat,w:Nat)->Nat:
    return l_qo(a,b,c,d)+((u if b<l_no else 0)*(2 if c<l_no else 1)+(v if c<l_no else 0))*(2 if d<l_no else 1)+(w if d<l_no else 0)
def l_rok(r:Nat,a:Nat,b:Nat,c:Nat,d:Nat,u:Nat,v:Nat,w:Nat)->Nat:
    return 1 if l_qs(0,r)==a and l_qs(1,r)==b and l_qs(2,r)==c and l_qs(3,r)==d and l_qs(4,r)==(u if b<l_no else 0) and l_qs(5,r)==(v if c<l_no else 0) and l_qs(6,r)==(w if d<l_no else 0) else 0
def l_hix(b:Nat,i:Nat,j:Nat,k:Nat,l:Nat)->Nat:
    return l_ho(b)+(((i*l_nd(l_bl(b,1))+j)*l_nd(l_bl(b,2))+k)*l_nd(l_bl(b,3))+l)
def l_bok(b:Nat,i:Nat,j:Nat,k:Nat,l:Nat)->Nat:
    return 1 if b<l_par(4) and (l_bl(b,0)==i and l_bl(b,1)==j and l_bl(b,2)==k and l_bl(b,3)==l or l_bl(b,0)==(14-i)%14 and l_bl(b,1)==(14-j)%14 and l_bl(b,2)==(14-k)%14 and l_bl(b,3)==(14-l)%14) else 0
def l_bok1(g:Nat,i:Nat,j:Nat,k:Nat,l:Nat)->Nat:
    return l_bok(g//2,i,j,k,l) if g%2==0 else l_bok(g//2,k,l,i,j)
def l_bok2(g:Nat,i:Nat,j:Nat,k:Nat,l:Nat)->Nat:
    return l_bok1(g//2,i,j,k,l) if g%2==0 else l_bok1(g//2,i,j,l,k)
def l_bok3(g:Nat,i:Nat,j:Nat,k:Nat,l:Nat)->Nat:
    return l_bok2(g//2,i,j,k,l) if g%2==0 else l_bok2(g//2,j,i,k,l)
assert all(not (a<=b and c<=d and (a<c or a==c and b<=d)) or all(l_rok(l_row(a,b,c,d,u,v,w),a,b,c,d,u,v,w)==1 for u in range(2) for v in range(2) for w in range(2)) for a in range(l_n) for b in range(l_n) for c in range(l_n) for d in range(l_n)) and all(l_hb(l_hix(b,i,j,k,l))==b for b in range(l_par(4)) for i in range(l_nd(l_bl(b,0))) for j in range(l_nd(l_bl(b,1))) for k in range(l_nd(l_bl(b,2))) for l in range(l_nd(l_bl(b,3)))) and all((i+j+k+l)%14!=0 or l_bok3(l_bg(i,j,k),i,j,k,l)==1 for i in range(14) for j in range(14) for k in range(14) for l in range(14))
# A sparse vector of determinants.
def l_xd(k:Nat,e:Nat)->Nat: ...
def l_xv(e:Nat)->Real: ...
l_nX = l_par(5)
@table(l_nX)
def l_xk(e:Nat)->Nat:
    return (((l_xd(0,e)*512+l_xd(1,e))*512+l_xd(2,e))*512+l_xd(3,e))*512+l_xd(4,e)
def l_xbs(lo:Nat,n:Nat,key:Nat)->Nat:
    return lo if n<2 else l_xbs(lo,n//2,key) if key<l_xk(lo+n//2) else l_xbs(lo+n//2,n-n//2,key)
@table(262145)
def l_xp(k:Nat)->Nat:
    return l_xbs(0,l_nX,k*134217728)
def l_find(a:Nat,b:Nat,c:Nat,d:Nat,e:Nat)->Nat:
    k = a*512+b
    lo = l_xp(k)
    return l_xbs(lo,l_xp(k+1)+1-lo,((k*512+c)*512+d)*512+e)
def l_xs(a:Nat,b:Nat,c:Nat,d:Nat,e:Nat)->Real:
    i = l_find(a,b,c,d,e)
    return l_xv(i) if i<l_nX and l_xd(4,i)==e and l_xd(3,i)==d and l_xd(2,i)==c and l_xd(1,i)==b and l_xd(0,i)==a else 0
def l_X2(a:Nat,b:Nat,c:Nat,d:Nat,e:Nat)->Real:
    return l_xs(a,b,c,d,e) if d<e else -l_xs(a,b,c,e,d) if e<d else 0
def l_X(a:Nat,b:Nat,c:Nat,d:Nat,e:Nat)->Real:
    return l_X2(a,b,c,d,e) if a<b and b<c else -l_X2(b,a,c,d,e) if b<a and a<c else -l_X2(a,c,b,d,e) if a<c and c<b else l_X2(b,c,a,d,e) if b<c and c<a else l_X2(c,a,b,d,e) if c<a and a<b else -l_X2(c,b,a,d,e) if c<b and b<a else 0
assert all(l_xd(0,e)<l_xd(1,e) and l_xd(1,e)<l_xd(2,e) and l_xd(2,e)<l_M and l_xd(3,e)<l_xd(4,e) and l_xd(4,e)<l_M and l_find(l_xd(0,e),l_xd(1,e),l_xd(2,e),l_xd(3,e),l_xd(4,e))==e for e in range(l_nX))
def con(k:Nat)->Real: ...
alpha = con(0)
beta = con(1)
delta = con(2)
eps = con(3)
def yv(p:Nat)->Real:
    return con(5) if p==0 else con(6) if p<3 else 0
Ep = -2.79705-Enn-5*eps+2*sum(yv(p)*yv(p) for p in range(l_M))
m0 = l_par(6)
def l_cnt(p:Nat)->Nat: ...
def l_nb(p:Nat,k:Nat)->Nat: ...
def l_hv(p:Nat,k:Nat)->Real: ...
def lam(p:Nat)->Real: ...
def l_nn(p:Nat)->Nat:
    return l_cnt(p) if p<l_M else 0
@table(l_M,l_M)
def hh(p:Nat,q:Nat)->Real:
    return sum(dl(l_nb(p,k),q)*l_hv(p,k) for k in range(l_nn(p)))
assert 0<alpha and 0<beta and 0<delta and 3<=m0 and m0<=l_M and l_lab(0)==0 and l_lab(1)==2 and l_lab(2)==12 and l_bar(0)==0 and l_bar(1)==2 and l_bar(2)==1 and all(l_bar(p)<m0 for p in range(m0)) and all(lam(l_bar(p))==lam(p) and (p<m0 or 0<=hh(p,p)) and all(l_nb(p,k)<l_M for k in range(l_nn(p))) and all(hh(p,q)==hh(q,p) and hh(l_bar(p),l_bar(q))==hh(p,q) and (hh(p,q)==0 or l_lab(p)==l_lab(q) and (p==q or p<m0 and q<m0)) for q in range(l_M)) for p in range(l_M))
# A sum-of-squares certificate for the gap, in the first m0 orbitals.
def n0(m:Nat)->Nat: ...
def PP(m:Nat,i:Nat)->Nat: ...
def PQ(m:Nat,i:Nat)->Nat: ...
def pidx(p:Nat,q:Nat)->Nat: ...
def vb(m:Nat,i:Nat,j:Nat)->Real: ...
def mu(p:Nat,q:Nat)->Nat:
    return (l_lab(p)+l_lab(q))%14
@table(m0,m0,m0,m0)
def v0(p:Nat,q:Nat,r:Nat,s:Nat)->Real:
    return vb(mu(p,q),max(pidx(p,q),pidx(r,s)),min(pidx(p,q),pidx(r,s))) if mu(p,q)==mu(r,s) else 0
assert all(v0(q,p,s,r)==v0(p,q,r,s) and v0(l_bar(p),l_bar(q),l_bar(r),l_bar(s))==v0(p,q,r,s) for p in range(m0) for q in range(m0) for r in range(m0) for s in range(m0)) and all(pidx(p,q)<n0(mu(p,q)) and PP(mu(p,q),pidx(p,q))==p and PQ(mu(p,q),pidx(p,q))==q for p in range(m0) for q in range(m0)) and all(PP(m,i)<m0 and PQ(m,i)<m0 and mu(PP(m,i),PQ(m,i))==m and pidx(PP(m,i),PQ(m,i))==i for m in range(14) for i in range(n0(m)))
def xb(k:Nat,m:Nat,i:Nat,j:Nat)->Real: ...
def am(p:Nat,q:Nat)->Real: ...
def cl0(p:Nat)->Nat: ...
def dd1(a:Nat)->Real: ...
def dd2(a:Nat,b:Nat)->Real: ...
nC = l_par(7)
def cl(p:Nat)->Nat:
    return cl0(min(p,m0))
def xm(k:Nat,p:Nat,q:Nat,r:Nat,s:Nat)->Real:
    return xb(k,mu(p,q),max(pidx(p,q),pidx(r,s)),min(pidx(p,q),pidx(r,s))) if mu(p,q)==mu(r,s) else 0
def XQ(p:Nat,q:Nat,r:Nat,s:Nat)->Real:
    return xm(0,p,q,r,s)
def XS(p:Nat,q:Nat,r:Nat,s:Nat)->Real:
    return xm(1,p,l_bar(q),r,l_bar(s))
def XT(p:Nat,q:Nat,r:Nat,s:Nat)->Real:
    return xm(2,p,l_bar(q),r,l_bar(s))
@table(m0,m0)
def XO(a:Nat,b:Nat)->Real:
    return hh(a,b)-dl(a,b)*dd1(cl(a))+sum(2*XQ(k,a,k,b)+2*XQ(a,k,b,k)-XQ(k,a,b,k)-XQ(a,k,k,b)-XS(k,a,k,b)-3*XT(k,a,k,b)+sum(am(k,l)*(XS(k,l,a,b)+XS(a,b,k,l)) for l in range(m0)) for k in range(m0))
def XP(p:Nat,q:Nat,r:Nat,s:Nat)->Real:
    return v0(p,q,r,s)/2-dl(p,r)*dl(q,s)*dd2(cl(p),cl(q))-XQ(p,q,r,s)-XS(r,p,q,s)+XT(r,p,q,s)+2*XT(s,p,q,r)+dl(q,s)*XO(p,r)/4
assert psd(m0*m0,lambda i,j:XQ(i//m0,i%m0,j//m0,j%m0)) and psd(m0*m0,lambda i,j:XS(i//m0,i%m0,j//m0,j%m0)) and psd(m0*m0,lambda i,j:XT(i//m0,i%m0,j//m0,j%m0)) and psd(m0*m0,lambda i,j:XP(i//m0,i%m0,j//m0,j%m0)+XP(i%m0,i//m0,j%m0,j//m0)) and psd(m0,lambda i,j:XO(i,j)) and show(con(4)+sum(4*XQ(p,q,p,q)-2*XQ(p,q,q,p)+sum(am(p,q)*am(r,s)*XS(p,q,r,s) for r in range(m0) for s in range(m0)) for p in range(m0) for q in range(m0)))<=0
def dw(a:Nat,b:Nat)->Real:
    return (con(4)/20+dd1(a)/4+dd2(a,b))+(con(4)/20+dd1(b)/4+dd2(b,a))
@table(nC,nC,nC,nC,nC)
def Dc(a:Nat,b:Nat,c:Nat,d:Nat,e:Nat)->Real:
    return dw(a,b)+dw(a,c)+dw(b,c)+dw(d,e)+dw(a,d)+dw(b,d)+dw(c,d)+dw(a,e)+dw(b,e)+dw(c,e)-Ep
@table(l_M+1)
def ex(p:Nat)->Real:
    return hh(p,p) if m0<=p and p<l_M else 0
def DD(a:Nat,b:Nat,c:Nat,d:Nat,e:Nat)->Real:
    return Dc(cl(a),cl(b),cl(c),cl(d),cl(e))+(ex(a)+ex(b)+ex(c)+ex(d)+ex(e))
assert all(cl0(p)<nC and min(cl0(p),3)==min(p,3) for p in range(m0+1)) and all(b<3 and b<=a or c<3 and c<=b or e<3 and e<=d or c==2 and d==0 and e<3 or 0<Dc(a,b,c,d,e) for a in range(nC) for b in range(nC) for c in range(nC) for d in range(nC) for e in range(nC)) and all((p==u or p==v or (3*(lam(p)+delta) if p<3 else lam(p))<=DD(p,u,v,l_M,w)) and (p==w or (3*(lam(p)+delta) if p<3 else lam(p))<=DD(l_M,u,v,p,w)) for p in range(l_M) for v in range(3) for u in range(v) for w in range(3))
# Gaussian geminals, which stand for the part of the pair cusp that the orbitals miss.
def eg(e:Nat,k:Nat)->Real: ...
def ts(t:Nat)->Real: ...
def tw(t:Nat)->Real: ...
def xg(i:Nat)->Real: ...
nG = l_par(8)
nT = l_par(9)
assert ts(0)==0 and 0<nT and all(0<=ts(t) and 0<=tw(t) for t in range(nT)) and all(0<eg(e,0) and 0<eg(e,1) for e in range(nG)) and xg(0)==0 and 1<=tw(0)*xg(l_par(10)) and all(1<=sum(tw(t)*exp(-ts(t)*xg(i+1)) for t in range(nT))*(xg(i)+2*beta) for i in range(l_par(10)))
@table(nT,nG)
def gb(t:Nat,e:Nat)->Real:
    return eg(e,0)*hs(ts(t),eg(e,0))
@table(nT,nG)
def ga(t:Nat,e:Nat)->Real:
    return eg(e,1)*hs(ts(t),eg(e,0))*hs(ts(t),eg(e,0)+2*eg(e,1))
@table(nT,nG)
def gw(t:Nat,e:Nat)->Real:
    return tw(t)*(hf(ts(t),eg(e,0))*hf(ts(t),eg(e,0)+2*eg(e,1)))
def gp(e:Nat,u:Nat,k:Nat)->Real:
    return eg(e,2)*cs(2*u%14) if k==0 else eg(e,2)*sn(2*u%14) if k==1 else 0*cs(7*u%14)
def gmid(t:Nat,e:Nat,v:Nat,s:Nat,u:Nat,k:Nat)->Real:
    return exp(-(l_sh(s,0)*gb(t,e)/(l_sh(s,0)+gb(t,e)))*n3(l_ps(s,u,0)-gp(e,v,0),l_ps(s,u,1)-gp(e,v,1),l_ps(s,u,2)-gp(e,v,2))) if k==3 else (l_sh(s,0)*l_ps(s,u,k)+gb(t,e)*gp(e,v,k))/(l_sh(s,0)+gb(t,e))
@table(nT,nG,l_n,14,4)
def tm(t:Nat,e:Nat,s:Nat,u:Nat,k:Nat)->Real:
    return gmid(t,e,0,s,u,k)
def twoc(p:Real,q:Real,a:Real,k:Nat)->Real:
    m = p*q/(p+q)
    return vol(p+q)*vol(m+a) if k==0 else -(m*a/(m+a)) if k==1 else (m+a)*(m/(m+a))**2 if k==2 else 1/sqrt(m+a)
@table(nT,nG,l_n,l_n,4)
def tc(t:Nat,e:Nat,s:Nat,z:Nat,k:Nat)->Real:
    return twoc(l_sh(s,0)+gb(t,e),l_sh(z,0)+gb(t,e),ga(t,e),k)
def tprim(k:Nat,t:Nat,e:Nat,s:Nat,u:Nat,z:Nat,v:Nat)->Real:
    d = n3(tm(t,e,s,u,0)-tm(t,e,z,v,0),tm(t,e,s,u,1)-tm(t,e,z,v,1),tm(t,e,s,u,2)-tm(t,e,z,v,2))
    return tm(t,e,s,u,3)*tm(t,e,z,v,3)*(tc(t,e,s,z,0)*exp(tc(t,e,s,z,1)*d)*(1 if k==0 else tc(t,e,s,z,3)*fr(tc(t,e,s,z,2)*d)))
@table(3,nG,l_n,14,l_n,14)
def T0(k:Nat,e:Nat,s:Nat,u:Nat,z:Nat,v:Nat)->Real:
    return (sum(gw(t,e)*tprim(0,t,e,s,u,z,v) for t in range(nT)) if k==2 else tprim(k,0,e,s,u,z,v)) if u<l_ln(s) and v<l_ln(z) else 0
@table(3,nG,l_n,14,l_n,14)
def T1(k:Nat,e:Nat,s:Nat,u:Nat,z:Nat,l:Nat)->Real:
    return l_ml(z)*sum(cas(l*v%14)*T0(k,e,s,u,z,v) for v in range(l_ln(z))) if u<l_ln(s) and z<l_nd(l) else 0
@table(3,nG,l_n,14,l_M)
def T2(k:Nat,e:Nat,s:Nat,u:Nat,q:Nat)->Real:
    return sum(l_cf(l_lab(q),l_ix(q),z)*T1(k,e,s,u,z,l_lab(q)) for z in range(l_nd(l_lab(q)))) if u<l_ln(s) else 0
@table(3,nG,l_n,14,l_M)
def T3(k:Nat,e:Nat,s:Nat,l:Nat,q:Nat)->Real:
    return l_ml(s)*sum(cs(l*u%14)*T2(k,e,s,u,q)+sn(l*u%14)*T2(k,e,s,u,l_bar(q)) for u in range(l_ln(s))) if s<l_nd(l) else 0
@table(3,nG,l_M,l_M)
def TI(k:Nat,e:Nat,p:Nat,q:Nat)->Real:
    return 14*sum(l_cf(l_lab(p),l_ix(p),s)*T3(k,e,s,l_lab(p),q) for s in range(l_nd(l_lab(p))))
def eprim(k:Nat,t:Nat,e:Nat,f:Nat,u:Nat)->Real:
    p = eg(e,0)+gb(t,f)
    a = eg(e,1)+ga(t,f)
    c = exp(-(eg(e,0)*gb(t,f)/p)*n3(gp(e,u,0)-gp(f,0,0),gp(e,u,1)-gp(f,0,1),gp(e,u,2)-gp(f,0,2)))
    return c*c*(twoc(p,p,a,0)*exp(twoc(p,p,a,1)*0)*(1 if k==0 else twoc(p,p,a,3)*fr(twoc(p,p,a,2)*0)))
@table(3,nG,nG,14)
def EE(k:Nat,e:Nat,f:Nat,u:Nat)->Real:
    return sum(gw(t,f)*eprim(0,t,e,f,u) for t in range(nT)) if k==2 else eprim(k,0,e,f,u)
@table(nG,l_n)
def cm(e:Nat,s:Nat)->Real:
    return (l_sh(s,0)+eg(e,0))*eg(e,1)/(l_sh(s,0)+eg(e,0)+eg(e,1))
@table(nG,4,l_n,14,4)
def cg(e:Nat,v:Nat,s:Nat,u:Nat,k:Nat)->Real:
    return gmid(0,e,v,s,u,3)*vol(l_sh(s,0)+eg(e,0)+eg(e,1))*exp(-(cm(e,s)*eg(e,0)/(cm(e,s)+eg(e,0)))*n3(gmid(0,e,v,s,u,0)-gp(e,v,0),gmid(0,e,v,s,u,1)-gp(e,v,1),gmid(0,e,v,s,u,2)-gp(e,v,2))) if k==3 else (cm(e,s)*gmid(0,e,v,s,u,k)+eg(e,0)*gp(e,v,k))/(cm(e,s)+eg(e,0))
@table(l_n,l_n,14,14)
def DM(s:Nat,z:Nat,u:Nat,v:Nat)->Real:
    return l_ml(s)*l_ml(z)*sum(l_cf(l_lab(c),l_ix(c),s)*l_cf(l_lab(c),l_ix(c),z)*cs((13*(l_lab(c)*v)+l_lab(c)*u)%14) for c in range(3))
def W3s(e:Nat,f:Nat,w:Nat,s:Nat,z:Nat)->Real:
    a = cm(e,s)+eg(e,0)
    b = cm(f,z)+eg(f,0)
    m = -(a*b/(a+b))
    return vol(a+b)*sum(cg(e,w,s,u,3)*sum(DM(s,z,u,v)*cg(f,0,z,v,3)*exp(m*n3(cg(e,w,s,u,0)-cg(f,0,z,v,0),cg(e,w,s,u,1)-cg(f,0,z,v,1),cg(e,w,s,u,2)-cg(f,0,z,v,2))) for v in range(l_ln(z))) for u in range(l_ln(s)))
@table(nG,nG,4)
def W3(e:Nat,f:Nat,w:Nat)->Real:
    return sum(W3s(e,f,w,s,z) for s in range(l_n) for z in range(l_n)) if f<=e else 0
@table(nT,14,l_n,l_n)
def HO(t:Nat,l:Nat,s:Nat,z:Nat)->Real:
    return l_ov(ts(t),l,s,z)
@table(nT,l_M,l_M)
def HE(t:Nat,p:Nat,q:Nat)->Real:
    return sum(l_cf(l_lab(p),l_ix(p),s)*sum(l_cf(l_lab(p),l_ix(q),z)*HO(t,l_lab(p),s,z) for z in range(l_nd(l_lab(p)))) for s in range(l_nd(l_lab(p)))) if l_lab(p)==l_lab(q) else 0
def tau(k:Nat,e:Nat)->Real: ...
def sg0(k:Nat,i:Nat)->Real: ...
def tmu(k:Nat)->Nat: ...
def sg(k:Nat,p:Nat,q:Nat)->Real:
    return sg0(k,pidx(min(p,q),max(p,q))) if mu(p,q)==tmu(k) else 0
def tee(j:Nat,k:Nat)->Real:
    return sum(tau(k,e)*tau(k,f)*(14*sum(cs(tmu(k)*u%14)*EE(j,e,f,u) for u in range(14))) for e in range(nG) for f in range(nG))
def tres(k:Nat)->Real:
    return tee(2,k)-2*sum(sg(k,p,q)*sum(tau(k,e)*TI(2,e,p,q) for e in range(nG)) for p in range(l_M) for q in range(l_M))+sum(tw(t)*sum(sum(sg(k,p,q)*HE(t,q,s) for q in range(l_M))*sum(HE(t,p,r)*sg(k,r,s) for r in range(l_M)) if mu(p,s)==tmu(k) else 0 for p in range(l_M) for s in range(l_M)) for t in range(nT))
def tthree(k:Nat)->Real:
    return sum(tau(k,e)*tau(k,f)*(14*sum(cs(tmu(k)*u%14)*W3(max(e,f),min(e,f),min(u%7,7-u%7)) for u in range(14))) for e in range(nG) for f in range(nG))-sum((sum(tau(k,e)*TI(0,e,p,q) for e in range(nG)) if mu(p,q)==tmu(k) else 0)**2 for q in range(3) for p in range(l_M))
@table(l_par(11))
def tcost(k:Nat)->Real:
    return tee(1,k)+show(tres(k)/alpha)+show(2/delta*tthree(k))
@table(l_n,l_n,l_n,l_n)
def l_em(a:Nat,b:Nat,c:Nat,d:Nat)->Real:
    return (l_sh(a,0)+l_sh(b,0))*(l_sh(c,0)+l_sh(d,0))/((l_sh(a,0)+l_sh(b,0))+(l_sh(c,0)+l_sh(d,0)))
@table(l_n,l_n,l_n,l_n)
def l_ec(a:Nat,b:Nat,c:Nat,d:Nat)->Real:
    m = l_em(a,b,c,d)
    return vol((l_sh(a,0)+l_sh(b,0))+(l_sh(c,0)+l_sh(d,0)))*vol(m)*(1/sqrt(m))
def l_f0(a:Nat,b:Nat,c:Nat,d:Nat,u:Nat,v:Nat,w:Nat)->Real:
    return l_ec(a,b,c,d)*l_pt(a,0,b,u,3)*l_pt(c,v,d,w,3)*fr(l_em(a,b,c,d)*n3(l_pt(a,0,b,u,0)-l_pt(c,v,d,w,0),l_pt(a,0,b,u,1)-l_pt(c,v,d,w,1),l_pt(a,0,b,u,2)-l_pt(c,v,d,w,2)))
@table(l_par(3),196)
def l_t0(r:Nat,j:Nat)->Real:
    return l_f0(l_qs(0,r),l_qs(1,r),l_qs(2,r),l_qs(3,r),(8*(j//49)+7*l_qs(4,r))%14,(8*(j//7%7)+7*l_qs(5,r))%14,(8*(j%7)+7*l_qs(6,r))%14)
def l_l0(a:Nat,b:Nat,c:Nat,d:Nat,u:Nat,v:Nat,w:Nat)->Real:
    return l_t0(l_row(a,b,c,d,u%2,v%2,w%2),u%7*49+v%7*7+w%7 if u%7<4 else 13*u%7*49+13*v%7*7+13*w%7)
def l_f1(a:Nat,b:Nat,c:Nat,d:Nat,u:Nat,v:Nat,w:Nat)->Real:
    return l_ml(d)*sum(cas(w*x%14)*l_l0(a,b,c,d,u,v,x) for x in range(l_ln(d)))
@table(l_par(3),196)
def l_t1(r:Nat,j:Nat)->Real:
    return l_f1(l_qs(0,r),l_qs(1,r),l_qs(2,r),l_qs(3,r),(8*(j//49)+7*l_qs(4,r))%14,(8*(j//7%7)+7*l_qs(5,r))%14,(8*(j%7)+7*l_qs(6,r))%14)
def l_l1(a:Nat,b:Nat,c:Nat,d:Nat,u:Nat,v:Nat,w:Nat)->Real:
    return l_t1(l_row(a,b,c,d,u%2,v%2,w%2),u%7*49+v%7*7+w%7 if u%7<4 else 13*u%7*49+13*v%7*7+13*w%7)
def l_f2(a:Nat,b:Nat,c:Nat,d:Nat,u:Nat,v:Nat,w:Nat)->Real:
    return l_ml(c)*sum(cs(v*x%14)*l_l1(a,b,c,d,u,x,w)+sn(v*x%14)*l_l1(a,b,c,d,u,x,13*w) for x in range(l_ln(c)))
@table(l_par(3),196)
def l_t2(r:Nat,j:Nat)->Real:
    return l_f2(l_qs(0,r),l_qs(1,r),l_qs(2,r),l_qs(3,r),(8*(j//49)+7*l_qs(4,r))%14,(8*(j//7%7)+7*l_qs(5,r))%14,(8*(j%7)+7*l_qs(6,r))%14)
def l_l2(a:Nat,b:Nat,c:Nat,d:Nat,u:Nat,v:Nat,w:Nat)->Real:
    return l_t2(l_row(a,b,c,d,u%2,v%2,w%2),u%7*49+v%7*7+w%7 if u%7<4 else 13*u%7*49+13*v%7*7+13*w%7)
def l_f3(a:Nat,b:Nat,c:Nat,d:Nat,u:Nat,v:Nat,w:Nat)->Real:
    return 14*(l_ml(b)*sum(cas(13*(u*x)%14)*l_l2(a,b,c,d,x,v,w) for x in range(l_ln(b))))
@table(196,l_par(3))
def l_t3(j:Nat,r:Nat)->Real:
    return l_f3(l_qs(0,r),l_qs(1,r),l_qs(2,r),l_qs(3,r),(8*(j//49)+7*l_qs(4,r))%14,(8*(j//7%7)+7*l_qs(5,r))%14,(8*(j%7)+7*l_qs(6,r))%14)
def l_l3(a:Nat,b:Nat,c:Nat,d:Nat,u:Nat,v:Nat,w:Nat)->Real:
    return l_t3(u%7*49+v%7*7+w%7 if u%7<4 else 13*u%7*49+13*v%7*7+13*w%7,l_row(a,b,c,d,u%2,v%2,w%2))
def l_d1(a:Nat,b:Nat,c:Nat,d:Nat,i:Nat,j:Nat,k:Nat,l:Nat)->Real:
    return l_l3(a,b,c,d,j,k,l) if a<c or a==c and b<=d else l_l3(c,d,a,b,l,i,j)
def l_d2(a:Nat,b:Nat,c:Nat,d:Nat,i:Nat,j:Nat,k:Nat,l:Nat)->Real:
    return l_d1(a,b,c,d,i,j,k,l) if c<=d else l_d1(a,b,d,c,i,j,l,k)
def l_d3(a:Nat,b:Nat,c:Nat,d:Nat,i:Nat,j:Nat,k:Nat,l:Nat)->Real:
    return l_d2(a,b,c,d,i,j,k,l) if a<=b else l_d2(b,a,c,d,j,i,k,l)
def l_g0(b:Nat,i:Nat,j:Nat,k:Nat,l:Nat)->Real:
    m = l_bl(b,0)
    x = l_bl(b,1)
    y = l_bl(b,2)
    z = l_bl(b,3)
    return sum(l_cf(m,i,s)*l_d3(s,j,k,l,m,x,y,z) for s in range(l_nd(m)))
@table(l_ho(l_par(4)))
def l_h0(e:Nat)->Real:
    b = l_hb(e)
    r = e-l_ho(b)
    r3 = r//l_nd(l_bl(b,3))
    r2 = r3//l_nd(l_bl(b,2))
    return l_g0(b,r2//l_nd(l_bl(b,1)),r2%l_nd(l_bl(b,1)),r3%l_nd(l_bl(b,2)),r%l_nd(l_bl(b,3)))
def l_g1(b:Nat,i:Nat,j:Nat,k:Nat,l:Nat)->Real:
    m = l_bl(b,1)
    o = l_hix(b,i,0,k,l)
    x = l_nd(l_bl(b,2))*l_nd(l_bl(b,3))
    return sum(l_cf(m,j,s)*l_h0(o+s*x) for s in range(l_nd(m)))
@table(l_ho(l_par(4)))
def l_h1(e:Nat)->Real:
    b = l_hb(e)
    r = e-l_ho(b)
    r3 = r//l_nd(l_bl(b,3))
    r2 = r3//l_nd(l_bl(b,2))
    return l_g1(b,r2//l_nd(l_bl(b,1)),r2%l_nd(l_bl(b,1)),r3%l_nd(l_bl(b,2)),r%l_nd(l_bl(b,3)))
def l_g2(b:Nat,i:Nat,j:Nat,k:Nat,l:Nat)->Real:
    m = l_bl(b,2)
    o = l_hix(b,i,j,0,l)
    x = l_nd(l_bl(b,3))
    return sum(l_cf(m,k,s)*l_h1(o+s*x) for s in range(l_nd(m)))
@table(l_ho(l_par(4)))
def l_h2(e:Nat)->Real:
    b = l_hb(e)
    r = e-l_ho(b)
    r3 = r//l_nd(l_bl(b,3))
    r2 = r3//l_nd(l_bl(b,2))
    return l_g2(b,r2//l_nd(l_bl(b,1)),r2%l_nd(l_bl(b,1)),r3%l_nd(l_bl(b,2)),r%l_nd(l_bl(b,3)))
def l_g3(b:Nat,i:Nat,j:Nat,k:Nat,l:Nat)->Real:
    m = l_bl(b,3)
    o = l_hix(b,i,j,k,0)
    return sum(l_cf(m,l,s)*l_h2(o+s) for s in range(l_nd(m)))
@table(l_ho(l_par(4)))
def l_h3(e:Nat)->Real:
    b = l_hb(e)
    r = e-l_ho(b)
    r3 = r//l_nd(l_bl(b,3))
    r2 = r3//l_nd(l_bl(b,2))
    return l_g3(b,r2//l_nd(l_bl(b,1)),r2%l_nd(l_bl(b,1)),r3%l_nd(l_bl(b,2)),r%l_nd(l_bl(b,3)))
def l_j1(g:Nat,i:Nat,j:Nat,k:Nat,l:Nat)->Real:
    return l_h3(l_hix(g//2,i,j,k,l)) if g%2==0 else l_h3(l_hix(g//2,k,l,i,j))
def l_j2(g:Nat,i:Nat,j:Nat,k:Nat,l:Nat)->Real:
    return l_j1(g//2,i,j,k,l) if g%2==0 else l_j1(g//2,i,j,l,k)
def l_j3(g:Nat,i:Nat,j:Nat,k:Nat,l:Nat)->Real:
    return l_j2(g//2,i,j,k,l) if g%2==0 else l_j2(g//2,j,i,k,l)
def l_J(p:Nat,q:Nat,r:Nat,s:Nat)->Real:
    return l_j3(l_bg((14-l_lab(p))%14,l_lab(r),(14-l_lab(q))%14),l_ix(p),l_ix(r),l_ix(q),l_ix(s))
nmax = l_par(12)
@table(14,nmax,nmax)
def vm(m:Nat,i:Nat,j:Nat)->Real:
    return v0(PP(m,i),PQ(m,i),PP(m,j),PQ(m,j)) if i<n0(m) and j<n0(m) else 0
@table(14,nmax,nmax)
def kvm(m:Nat,i:Nat,j:Nat)->Real:
    return sum(l_J(PP(m,i),PQ(m,i),PP(m,k),PQ(m,k))*vm(m,k,j) for k in range(n0(m)))
assert all(psd(n0(m),lambda i,j:vm(m,i,j)-sum(vm(m,k,i)*kvm(m,k,j) for k in range(n0(m)))) for m in range(14))
# The rows of the certificate: one for each triple of spectator orbitals.
def rdk(r:Nat)->Nat: ...
def xn(r:Nat)->Nat: ...
def rmu(r:Nat)->Nat: ...
def rt(r:Nat)->Nat: ...
def xdi(k:Nat)->Nat: ...
def xi16(k:Nat)->Real: ...
def xi32(k:Nat,j:Nat)->Real: ...
def xr(k:Nat)->Nat: ...
l_nR = l_par(13)
@table(l_nR)
def l_rkey(r:Nat)->Nat:
    return rdk(r)+(0 if r==0 else l_rkey(r-1))
def l_rl(r:Nat)->Nat:
    return n0(rmu(r))+xn(r)
@table(l_nR+1)
def l_ro(r:Nat)->Nat:
    return 0 if r==0 else l_ro(r-1)+l_rl(r-1)
@table(l_nR+1)
def xo(r:Nat)->Nat:
    return 0 if r==0 else xo(r-1)+xn(r-1)
@table(xo(l_nR))
def xid(k:Nat)->Nat:
    return (xdi(k)+(0 if k==0 else xid(k-1)))%65536
def xibs(lo:Nat,n:Nat,key:Nat)->Nat:
    return lo if n<2 else xibs(lo,n//2,key) if key<xid(lo+n//2) else xibs(lo+n//2,n-n//2,key)
def xobs(lo:Nat,n:Nat,key:Nat)->Nat:
    return lo if n<2 else xobs(lo,n//2,key) if key<xo(lo+n//2) else xobs(lo+n//2,n-n//2,key)
def xrbs(lo:Nat,n:Nat,key:Nat)->Nat:
    return lo if n<2 else xrbs(lo,n//2,key) if key<xr(lo+n//2) else xrbs(lo+n//2,n-n//2,key)
@table(l_nR)
def rx(r:Nat)->Nat:
    return xrbs(0,l_par(14),r)
def xrow(k:Nat)->Nat:
    return xobs(0,l_nR,k)
@table(xo(l_nR))
def xi(k:Nat)->Real:
    r = xrow(k)
    return xi16(k)/16384 if rt(r)==0 else xi32(rt(r)-1,k-xo(r))
def eid(r:Nat,i:Nat)->Nat:
    n = n0(rmu(r))
    return i if i<n else xid(xo(r)+i-n)
def l_ep(r:Nat,i:Nat)->Nat:
    return PP(rmu(r),eid(r,i))
def l_eq(r:Nat,i:Nat)->Nat:
    return PQ(rmu(r),eid(r,i))
def l_pos(r:Nat,p:Nat,q:Nat)->Nat:
    return pidx(p,q) if p<m0 and q<m0 else n0(rmu(r))+xibs(xo(r),xn(r),pidx(p,q))-xo(r)
def l_rbs(lo:Nat,n:Nat,key:Nat)->Nat:
    return lo if n<2 else l_rbs(lo,n//2,key) if key<l_rkey(lo+n//2) else l_rbs(lo+n//2,n-n//2,key)
@table(786433)
def l_rp(k:Nat)->Nat:
    return l_rbs(0,l_nR,k*512)
def l_rowof(t:Nat,u:Nat,v:Nat,w:Nat)->Nat:
    k = (t*512+u)*512+v
    lo = l_rp(k)
    return l_rbs(lo,l_rp(k+1)+1-lo,k*512+w)
def l_rk(r:Nat,k:Nat)->Nat:
    x = l_rkey(r)
    return x//134217728 if k==0 else x//262144%512 if k==1 else x//512%512 if k==2 else x%512
def l_ebs(lo:Nat,n:Nat,key:Nat)->Nat:
    return lo if n<2 else l_ebs(lo,n//2,key) if key<l_ro(lo+n//2) else l_ebs(lo+n//2,n-n//2,key)
def l_er(e:Nat)->Nat:
    return l_ebs(0,l_nR,e)
def l_has(t:Nat,u:Nat,v:Nat,w:Nat,p:Nat,q:Nat)->Nat:
    r = l_rowof(t,u,v,w)
    return 1 if r<l_nR and l_rk(r,3)==w and l_rk(r,2)==v and l_rk(r,1)==u and l_rk(r,0)==t and l_pos(r,p,q)<l_rl(r) and l_ep(r,l_pos(r,p,q))==p and l_eq(r,l_pos(r,p,q))==q else 0
def l_need(t:Nat,u:Nat,v:Nat,w:Nat,p:Nat,q:Nat)->Nat:
    return 1 if m0<=max(p,q) or l_has(t,u,v,w,p,q)==1 and (t==0 or l_has(t,u,v,w,q,p)==1) else 0
def l_cov(a:Nat,b:Nat,c:Nat,d:Nat,e:Nat)->Nat:
    return 1 if l_need(0,b,c,e,a,d)==1 and l_need(0,a,c,e,b,d)==1 and l_need(0,a,b,e,c,d)==1 and l_need(0,b,c,d,a,e)==1 and l_need(0,a,c,d,b,e)==1 and l_need(0,a,b,d,c,e)==1 and l_need(1,c,d,e,a,b)==1 and l_need(1,b,d,e,a,c)==1 and l_need(1,a,d,e,b,c)==1 and l_need(2,a,b,c,d,e)==1 else 0
assert all(l_rk(r,0)<3 and l_rk(r,1)<l_M and l_rk(r,2)<l_M and l_rk(r,3)<l_M and (l_rk(r,0)==1 or l_rk(r,1)<l_rk(r,2)) and (l_rk(r,0)==0 or l_rk(r,2)<l_rk(r,3)) and l_rowof(l_rk(r,0),l_rk(r,1),l_rk(r,2),l_rk(r,3))==r and all(l_ep(r,i)<l_M and l_eq(r,i)<l_M and l_pos(r,l_ep(r,i),l_eq(r,i))==i and l_er(l_ro(r)+i)==r for i in range(l_rl(r))) for r in range(l_nR)) and all(l_cov(l_xd(0,e),l_xd(1,e),l_xd(2,e),l_xd(3,e),l_xd(4,e))==1 for e in range(l_nX))
def l_xval(r:Nat,i:Nat)->Real:
    u = l_rk(r,1)
    v = l_rk(r,2)
    w = l_rk(r,3)
    p = l_ep(r,i)
    q = l_eq(r,i)
    return l_X(p,u,v,q,w) if l_rk(r,0)==0 else l_X(p,q,u,v,w) if l_rk(r,0)==1 else l_X(u,v,w,p,q)
@table(l_ro(l_nR))
def l_xt(e:Nat)->Real:
    r = l_er(e)
    return l_xval(r,e-l_ro(r))
@table(l_nR)
def top(r:Nat)->Nat:
    @table(n0(rmu(r)))
    def nz(j:Nat)->Nat:
        return 0 if l_xt(l_ro(r)+j)==0 else 1
    return sum(min(1,sum(nz(j+k) for k in range(n0(rmu(r))-j))) for j in range(n0(rmu(r))))
assert l_X(0,1,2,0,1)==1 and l_X(0,1,2,0,2)==0 and all(rmu(r)<14 and (rmu(r)+l_lab(l_rk(r,1))+l_lab(l_rk(r,2))+l_lab(l_rk(r,3)))%14==2 and top(r)<=n0(rmu(r)) and all(j<top(r) or l_xt(l_ro(r)+j)==0 for j in range(n0(rmu(r)))) and all(mu(l_ep(r,i),l_eq(r,i))==rmu(r) for i in range(l_rl(r))) and all(xrow(xo(r)+j)==r for j in range(xn(r))) and (xn(r)+rt(r)==0 or xr(rx(r))==r) and (rt(r)==0 or l_rk(r,0)==0 and l_rk(r,1)<3 and l_rk(r,2)<3 and l_rk(r,3)<3 and tmu(rt(r)-1)==rmu(r) and all(mu(p,q)!=rmu(r) or l_pos(r,p,q)<l_rl(r) and l_ep(r,l_pos(r,p,q))==p and l_eq(r,l_pos(r,p,q))==q for p in range(l_M) for q in range(l_M))) for r in range(l_nR))
def tpart(k:Nat,r:Nat,i:Nat)->Real:
    return 0 if rt(r)==0 else sum(tau(rt(r)-1,e)*TI(k,e,l_ep(r,i),l_eq(r,i)) for e in range(nG))
def kxi(r:Nat,i:Nat,m:Nat)->Real:
    p = l_ep(r,i)
    q = l_eq(r,i)
    n = n0(rmu(r))
    o = xo(r)
    return sum(l_J(p,q,l_ep(r,n+j),l_eq(r,n+j))*xi(o+j) for j in range(m))
@table(l_par(14),nmax)
def ttab(k:Nat,i:Nat)->Real:
    return kxi(xr(k),i,xn(xr(k)))+tpart(1,xr(k),i) if i<n0(rmu(xr(k))) else 0
def tt(r:Nat,i:Nat)->Real:
    return 0 if xn(r)+rt(r)==0 else ttab(rx(r),i)
@table(l_par(14),nmax)
def vtab(k:Nat,i:Nat)->Real:
    return sum(vm(rmu(xr(k)),i,j)*tt(xr(k),j) for j in range(n0(rmu(xr(k)))))
def vt(r:Nat,i:Nat)->Real:
    return 0 if xn(r)+rt(r)==0 else vtab(rx(r),i)
def Xi(r:Nat,i:Nat)->Real:
    return tpart(0,r,i)+(-vt(r,i) if i<n0(rmu(r)) else xi(xo(r)+(i-n0(rmu(r)))))
def yf(r:Nat,i:Nat)->Real:
    m = rmu(r)
    o = l_ro(r)
    return (sum(vm(m,i,j)*l_xt(o+j) for j in range(top(r))) if i<n0(m) else 0)+Xi(r,i)
@table(l_ro(l_nR))
def yt(e:Nat)->Real:
    r = l_er(e)
    return yf(r,e-l_ro(r))
def qf(r:Nat,j:Nat)->Real:
    i = n0(rmu(r))+j
    return xi(xo(r)+j)*(l_J(l_ep(r,i),l_eq(r,i),l_ep(r,i),l_eq(r,i))*xi(xo(r)+j)+2*kxi(r,i,j))+2*(xi(xo(r)+j)*tpart(1,r,i))
@table(xo(l_nR))
def qe(k:Nat)->Real:
    r = xrow(k)
    return qf(r,k-xo(r))
def qq(r:Nat)->Real:
    return sum(qe(xo(r)+j) for j in range(xn(r)))+(0 if rt(r)==0 else tcost(rt(r)-1))-sum(tt(r,i)*vt(r,i) for i in range(n0(rmu(r))))
def yl(t:Nat,u:Nat,v:Nat,w:Nat,p:Nat,q:Nat)->Real:
    return yt(l_ro(l_rowof(t,u,v,w))+l_pos(l_rowof(t,u,v,w),p,q)) if l_has(t,u,v,w,p,q)==1 else 0
def hX(a:Nat,b:Nat,c:Nat,d:Nat,e:Nat)->Real:
    return sum(l_hv(a,k)*l_X(l_nb(a,k),b,c,d,e) for k in range(l_nn(a)))+sum(l_hv(b,k)*l_X(a,l_nb(b,k),c,d,e) for k in range(l_nn(b)))+sum(l_hv(c,k)*l_X(a,b,l_nb(c,k),d,e) for k in range(l_nn(c)))+sum(l_hv(d,k)*l_X(a,b,c,l_nb(d,k),e) for k in range(l_nn(d)))+sum(l_hv(e,k)*l_X(a,b,c,d,l_nb(e,k)) for k in range(l_nn(e)))
def res(a:Nat,b:Nat,c:Nat,d:Nat,e:Nat)->Real:
    return hX(a,b,c,d,e)-Ep*l_X(a,b,c,d,e)+(yl(0,b,c,e,a,d)-yl(0,a,c,e,b,d)+yl(0,a,b,e,c,d)-yl(0,b,c,d,a,e)+yl(0,a,c,d,b,e)-yl(0,a,b,d,c,e)+(yl(1,c,d,e,a,b)-yl(1,c,d,e,b,a)-yl(1,b,d,e,a,c)+yl(1,b,d,e,c,a)+yl(1,a,d,e,b,c)-yl(1,a,d,e,c,b)+yl(2,a,b,c,d,e)-yl(2,a,b,c,e,d))/2)
def zs(a:Nat,b:Nat,c:Nat,d:Nat,e:Nat)->Real:
    return 0 if c==2 and d==0 and e<3 else res(a,b,c,d,e)/DD(a,b,c,d,e)
def Z2(a:Nat,b:Nat,c:Nat,d:Nat,e:Nat)->Real:
    return zs(a,b,c,d,e) if d<e else -zs(a,b,c,e,d) if e<d else 0
def Z(a:Nat,b:Nat,c:Nat,d:Nat,e:Nat)->Real:
    return Z2(a,b,c,d,e) if a<b and b<c else -Z2(b,a,c,d,e) if b<a and a<c else -Z2(a,c,b,d,e) if a<c and c<b else Z2(b,c,a,d,e) if b<c and c<a else Z2(c,a,b,d,e) if c<a and a<b else -Z2(c,b,a,d,e) if c<b and b<a else 0
def hZ(a:Nat,b:Nat,c:Nat,d:Nat,e:Nat)->Real:
    return sum(l_hv(a,k)*Z(l_nb(a,k),b,c,d,e) for k in range(l_nn(a)))+sum(l_hv(b,k)*Z(a,l_nb(b,k),c,d,e) for k in range(l_nn(b)))+sum(l_hv(c,k)*Z(a,b,l_nb(c,k),d,e) for k in range(l_nn(c)))+sum(l_hv(d,k)*Z(a,b,c,l_nb(d,k),e) for k in range(l_nn(d)))+sum(l_hv(e,k)*Z(a,b,c,d,l_nb(e,k)) for k in range(l_nn(e)))
def zval(r:Nat,i:Nat)->Real:
    u = l_rk(r,1)
    v = l_rk(r,2)
    w = l_rk(r,3)
    p = l_ep(r,i)
    q = l_eq(r,i)
    return Z(p,u,v,q,w) if l_rk(r,0)==0 else Z(p,q,u,v,w) if l_rk(r,0)==1 else Z(u,v,w,p,q)
@table(l_nR)
def rowtot(r:Nat)->Real:
    return wt(l_rk(r,0))*(sum((yt(l_ro(r)+i)+Xi(r,i))*l_xt(l_ro(r)+i)-yt(l_ro(r)+i)*zval(r,i) for i in range(l_rl(r)))-qq(r))
def dettot(a:Nat,b:Nat,c:Nat,d:Nat,e:Nat)->Real:
    return hX(a,b,c,d,e)-Ep*l_X(a,b,c,d,e)-(hZ(a,b,c,d,e)-Ep*Z(a,b,c,d,e))
assert 0<=show(sum(rowtot(r) for r in range(l_nR))+sum(l_xv(e)*dettot(l_xd(0,e),l_xd(1,e),l_xd(2,e),l_xd(3,e),l_xd(4,e)) for e in range(l_nX)))
# The one-electron operator. First, a radial inequality for 1/r.
def opar(k:Nat)->Nat: ...
def ocon(k:Nat)->Real: ...
def RN(k:Nat)->Nat: ...
def RA(k:Nat,i:Nat)->Real: ...
def RC(k:Nat,i:Nat)->Real: ...
def rg(i:Nat)->Real: ...
vc = ocon(0)
cinf = ocon(1)
theta = ocon(2)
beta2 = ocon(3)
kappa = 1-alpha-theta
e1 = eps+alpha*beta
e2 = e1+7*vc
gamma = -e1-cinf-beta2
def rval(k:Nat,s:Real)->Real:
    return sum(RC(k,i)*exp(-RA(k,i)*s) for i in range(RN(k)))
def rerr(k:Nat,s:Real,d:Real)->Real:
    return abs(sum(RC(k,i)*RA(k,i)*exp(-RA(k,i)*s) for i in range(RN(k))))*d+sum(abs(RC(k,i))*RA(k,i)**2*exp(-RA(k,i)*s) for i in range(RN(k)))*d**2
def rad(a:Real,b:Real)->Nat:
    s = a**2
    d = b**2-a**2
    V = vc+rval(0,s)
    E = rerr(0,s,d)
    P = rval(1,s)-rerr(1,s,d)
    O = s*rval(2,b**2)+rval(3,b**2)-b
    return 1 if 0<=a and E<=V and 0<P and max((1-a*(V-E))**2,(1-b*(V+E))**2)<=P*O else 0
rmax = rg(opar(0))
pfar = sum(RC(1,i) if RA(1,i)==0 else min(RC(1,i),0)*exp(-RA(1,i)*rmax**2) for i in range(RN(1)))
assert 0<kappa and 0<beta2 and 0<gamma and 0<=vc and all(0<=RA(k,i) and (k==1 or 0<=RC(k,i)) for k in range(4) for i in range(RN(k))) and rg(0)==0 and 0<rmax and 0<pfar and max(vc+rval(0,rmax**2),1/rmax)**2<=pfar*(sum(RC(2,i) if RA(2,i)==0 else 0 for i in range(RN(2)))-1/rmax) and all(rad(rg(i),rg(i+1))==1 for i in range(opar(0)))
# Two inequalities between sums of Gaussians in space, checked by bisection.
def bs(o:Nat,k:Nat)->Real: ...
def orad(w:Nat,o:Nat)->Real: ...
nB = opar(1)
nO = nB+RN(2)+RN(3)
Rid = ocon(4)
shift = ocon(5)
eta = ocon(6)
def sha(a:Real)->Real:
    return a*(1-shift*sqrt(a))
def shc(a:Real)->Real:
    return exp(shift*sqrt(a))/4
@table(nO)
def oa(o:Nat)->Real:
    return bs(o,0) if o<nB else sha(RA(2,o-nB)) if o<nB+RN(2) else sha(RA(3,o-(nB+RN(2))))
@table(nO)
def oz(o:Nat)->Nat:
    return 1 if oa(o)==0 else 0
def oc(w:Nat,o:Nat)->Real:
    i = o-(nB+RN(2))
    return (bs(o,4) if w==0 else -(bs(o,4)/bs(o,0))) if o<nB else -((RC(2,o-nB) if w==0 else 0)*shc(RA(2,o-nB))) if o<nB+RN(2) else -((4*RA(3,i) if w==0 else 8)*RC(3,i)*shc(RA(3,i)))
def o0(o:Nat)->Real:
    return bs(o,1) if o<nB else Rid
def o1(o:Nat)->Real:
    return bs(o,2) if o<nB else 0
def o2(o:Nat)->Real:
    return bs(o,3) if o<nB else 0
def sgy(g:Nat)->Real:
    return 1 if g%2==0 else -1
def sgz(g:Nat)->Real:
    return 1 if g//2==0 else -1
@table(nO,7,4,3)
def op(o:Nat,j:Nat,g:Nat,k:Nat)->Real:
    return o0(o)*cs(2*j%14)-sgy(g)*o1(o)*sn(2*j%14) if k==0 else o0(o)*sn(2*j%14)+sgy(g)*o1(o)*cs(2*j%14) if k==1 else sgz(g)*o2(o)
def canon(y:Real,z:Real,g:Nat)->Nat:
    return (0 if y==0 else g%2)+(0 if z==0 else g//2*2)
@table(nO,4)
def om(o:Nat,g:Nat)->Nat:
    return sum(1 if canon(o1(o),o2(o),h)==g else 0 for h in range(4))
@table(2,nO,4)
def ow(w:Nat,o:Nat,g:Nat)->Real:
    return om(o,g)*oc(w,o)
def slope(a:Real,c:Real,t:Real,H:Real)->Real:
    return c*exp(-t) if (a*H<0.5 if 0<c else a*t*H<0.5625001) else 0
def level(a:Real,c:Real,t:Real,H:Real,w:Real)->Real:
    s = 2*sqrt(a*t*H)
    return w*(1-a*H) if 0<c else w*(exp(s)-s) if a*t*H<0.5625001 else c*exp(min(0,s-t))
def box(w:Nat,x:Real,y:Real,z:Real,hx:Real,hy:Real,hz:Real)->Real:
    H = n3(hx,hy,hz)
    h = sqrt(H)
    @table(nO)
    def rr(o:Nat)->Real:
        return orad(w,o)+h
    def dist(o:Nat,j:Nat,g:Nat)->Real:
        return n3(x-op(o,j,g,0),y-op(o,j,g,1),z-op(o,j,g,2))
    @table(nO,4)
    def far(o:Nat,g:Nat)->Nat:
        return 1 if om(o,g)==0 or oz(o)==0 and rr(o)<abs(z-op(o,0,g,2)) else 0
    @table(nO,7,4)
    def near(o:Nat,j:Nat,g:Nat)->Nat:
        return 0 if far(o,g)==1 or oz(o)==0 and (rr(o)<abs(x-op(o,j,g,0)) or rr(o)*rr(o)<dist(o,j,g)) else 1
    @table(nO,7,4)
    def sl(o:Nat,j:Nat,g:Nat)->Real:
        return 0 if near(o,j,g)==0 else slope(oa(o),ow(w,o,g),oa(o)*dist(o,j,g),H)
    def grad(k:Nat,c:Real)->Real:
        return sum(0 if far(o,g)==1 else sum(0 if near(o,j,g)==0 else sl(o,j,g)*oa(o)*(c-op(o,j,g,k)) for j in range(7)) for o in range(nO) for g in range(4))
    return sum(0 if far(o,g)==1 else sum(0 if near(o,j,g)==0 else level(oa(o),ow(w,o,g),oa(o)*dist(o,j,g),H,sl(o,j,g)) for j in range(7)) for o in range(nO) for g in range(4))-2*(abs(grad(0,x))*hx+abs(grad(1,y))*hy+abs(grad(2,z))*hz)-28*real(nO)*eta
def bis(w:Nat,k:Nat,x:Real,y:Real,z:Real,hx:Real,hy:Real,hz:Real)->Nat:
    return 1 if (x+hx)*(1-cs(2))<(y-hy)*sn(2) or 0<=(cinf if w==0 else theta)+box(w,x,y,z,hx,hy,hz) else 0 if k==0 else bis(w,k-1,x-hx/2,y,z,hx/2,hy,hz)*bis(w,k-1,x+hx/2,y,z,hx/2,hy,hz) if k%3==0 else bis(w,k-1,x,y-hy/2,z,hx,hy/2,hz)*bis(w,k-1,x,y+hy/2,z,hx,hy/2,hz) if k%3==2 else bis(w,k-1,x,y,z-hz/2,hx,hy,hz/2)*bis(w,k-1,x,y,z+hz/2,hx,hy,hz/2)
assert 0<shift and 0<=eta and 0<sn(2) and cs(2)<1 and all(n3(nx(A)-Rid*cs(2*((A+1)%7)%14),ny(A)-Rid*sn(2*((A+1)%7)%14),0)<=shift**2 for A in range(7)) and all(0<bs(o,0) and 0<=bs(o,4) for o in range(nB)) and all(0<=oa(o) and 0<=orad(w,o) and (oz(o)==1 or abs(ow(w,o,g))*exp(-oa(o)*orad(w,o)**2)<=eta) for w in range(2) for o in range(nO) for g in range(4)) and all(0<=(cinf if w==0 else theta)+sum(min(ow(w,o,g),0)*exp(-oa(o)*max(0,16-max(op(o,j,g,0),max(op(o,j,g,1),op(o,j,g,2))))**2) for o in range(nO) for g in range(4) for j in range(7)) and all(bis(w,36,real(i//16%16)+0.5,real(i%16)+0.5,real(i//256)+0.5,0.5,0.5,0.5)==1 for i in range(4096)) for w in range(2))
# Compression of the Poincaré functionals, in each of the four parity sectors.
def un(o:Nat)->Nat: ...
def ua(o:Nat,k:Nat)->Real: ...
def uc(o:Nat,k:Nat)->Real: ...
def nbp(s:Nat)->Nat: ...
def Pb(s:Nat,k:Nat,c:Nat)->Real: ...
nW = 7*nB
@table(4,4)
def chi(s:Nat,g:Nat)->Real:
    return (1 if s%2==0 else sgy(g))*(1 if s//2==0 else sgz(g))
def wa(c:Nat)->Real:
    return bs(c//7,0)
def wp(c:Nat,k:Nat)->Real:
    return op(c//7,c%7,0,k)
@table(nW,4)
def wg(c:Nat,g:Nat)->Nat:
    return canon(wp(c,1),wp(c,2),g)
@table(nW)
def ww(c:Nat)->Real:
    return 4*bs(c//7,4)/vol(wa(c))
def graw(o:Nat,p:Nat,d:Real)->Real:
    return sum(uc(o,k)*uc(p,l)*(kappa*kappa/beta2*iTT(ua(o,k),ua(p,l),d)+kappa*iT(ua(o,k),ua(p,l),d)) for k in range(un(o)) for l in range(un(p)))-kappa/beta2*(sum(uc(o,k)*iT(ua(o,k),bs(p,0),d) for k in range(un(o)))+sum(uc(p,l)*iT(bs(o,0),ua(p,l),d) for l in range(un(p))))+iS(bs(o,0),bs(p,0),d)/beta2
@table(2,nW,nW,4)
def WW(k:Nat,c:Nat,e:Nat,g:Nat)->Real:
    d = n3(wp(c,0)-wp(e,0),wp(c,1)-sgy(g)*wp(e,1),wp(c,2)-sgz(g)*wp(e,2))
    return (iS(wa(c),wa(e),d) if k==0 else graw(c//7,e//7,d)) if wg(e,g)==g and e<=c else 0
@table(2,4,nW,nW)
def PWW(k:Nat,s:Nat,c:Nat,e:Nat)->Real:
    return sum(chi(s,g)/4*WW(k,max(c,e),min(c,e),wg(min(c,e),g)) for g in range(4))
nbm = opar(2)
@table(2,4,nW,nbm)
def GP(j:Nat,s:Nat,c:Nat,k:Nat)->Real:
    return sum(PWW(j,s,c,e)*Pb(s,k,e) for e in range(nW)) if k<nbp(s) else 0
@table(4,nW,nW)
def GN(s:Nat,c:Nat,e:Nat)->Real:
    return PWW(1,s,c,e)*ww(e)-sum(GP(1,s,c,k)*Pb(s,k,e) for k in range(nbp(s)))
@table(4,nbm,nW)
def PG(s:Nat,k:Nat,e:Nat)->Real:
    return sum(Pb(s,k,c)*GN(s,c,e) for c in range(nW))-Pb(s,k,e)
assert all(0<ua(o,k) for o in range(nB) for k in range(un(o))) and all(psd(nW,lambda c,e:ww(c)*(dl(c,e)-GN(s,c,e))+sum(Pb(s,k,c)*PG(s,k,e) for k in range(nbp(s)))) for s in range(4))
# The accurate bound, from trial functions and the norms of their residuals.
def ue0(k:Nat)->Real: ...
def ui0(i:Nat)->Nat: ...
def up0(i:Nat,k:Nat)->Real: ...
def rank(i:Nat)->Nat: ...
nU = opar(3)
nA = 4*l_n
def ue(k:Nat)->Real:
    return l_sh(k,0) if k<l_n else ue0(k)
def ui(i:Nat)->Nat:
    return i//4 if i<nA else ui0(i)
@table(nU,3)
def up(i:Nat,k:Nat)->Real:
    return l_ps(i//4,8*(i%4)%14,k) if i<nA else up0(i,k)
@table(nU,4)
def ug(i:Nat,g:Nat)->Nat:
    return canon(up(i,1),up(i,2),g)
def iG(k:Nat,p:Real,x:Real,y:Real,z:Real)->Real:
    @table(7)
    def dA(A:Nat)->Real:
        return n3(x-nx(A),y-ny(A),z)
    def term(a:Real)->Real:
        m = -(p*a/(p+a))
        return vol(p+a)*sum(exp(m*dA(A)) for A in range(7))
    return sum(RC(k,i)*term(RA(k,i)) for i in range(RN(k)))
def iTV(a:Real,ax:Real,ay:Real,az:Real,p:Real,x:Real,y:Real,z:Real)->Real:
    @table(7)
    def dA(A:Nat)->Real:
        return n3(x-nx(A),y-ny(A),z)
    @table(7)
    def dB(A:Nat)->Real:
        return n3(ax-nx(A),ay-ny(A),az)
    dC = n3(x-ax,y-ay,z-az)
    def term(b:Real)->Real:
        m = -(p*b/(p+b))
        f = 2*a*a/(p+b)
        c = 3*a-f*(1.5+p*dC)
        return vol(p+b)*sum(exp(m*dA(A))*(c-f*(b*dB(A)+m*dA(A))) for A in range(7))
    return sum(RC(0,i)*term(RA(0,i)) for i in range(RN(0)))
@table(opar(4),opar(4),RN(0),RN(0),7,7)
def VT(i:Nat,j:Nat,k:Nat,l:Nat,A:Nat,B:Nat)->Real:
    return exp(-(RA(0,k)*RA(0,l)/(ue(i)+ue(j)+RA(0,k)+RA(0,l)))*n3(nx(A)-nx(B),ny(A)-ny(B),0)) if l<=k and j<=i else 0
def iVV(i:Nat,j:Nat,x:Real,y:Real,z:Real)->Real:
    p = ue(i)+ue(j)
    @table(7)
    def dA(A:Nat)->Real:
        return n3(x-nx(A),y-ny(A),z)
    def term(k:Nat,l:Nat)->Real:
        s = p+RA(0,k)+RA(0,l)
        f = -(p*RA(0,k)/s)
        g = -(p*RA(0,l)/s)
        @table(7)
        def eB(B:Nat)->Real:
            return exp(g*dA(B))
        return vol(s)*sum(exp(f*dA(A))*sum(eB(B)*VT(i,j,k,l,A,B) for B in range(7)) for A in range(7))
    return sum(RC(0,k)*(term(k,k)*RC(0,k)+2*sum(term(k,l)*RC(0,l) for l in range(k))) for k in range(RN(0)))
def prim(k:Nat,a:Real,ax:Real,ay:Real,az:Real,b:Real,bx:Real,by:Real,bz:Real,i:Nat,j:Nat)->Real:
    d = n3(ax-bx,ay-by,az-bz)
    x = (a*ax+b*bx)/(a+b)
    y = (a*ay+b*by)/(a+b)
    z = (a*az+b*bz)/(a+b)
    return iS(a,b,d) if k==0 else iT(a,b,d) if k==1 else iTT(a,b,d) if k==3 else exp(-(a*b/(a+b))*d)*(iG(0,a+b,x,y,z) if k==2 else iTV(a,ax,ay,az,a+b,x,y,z) if k==4 else iVV(max(i,j),min(i,j),x,y,z) if k==5 else vol(a+b)*iVn(a+b,x,y,z)+iG(1,a+b,x,y,z))
@table(7,nU,nU,4)
def UU(k:Nat,i:Nat,j:Nat,g:Nat)->Real:
    return prim(k,ue(ui(i)),up(i,0),up(i,1),up(i,2),ue(ui(j)),up(j,0),sgy(g)*up(j,1),sgz(g)*up(j,2),ui(i),ui(j)) if ug(j,g)==g and (k==4 or rank(j)<=rank(i)) else 0
@table(7,4,nU,nU)
def PU(k:Nat,s:Nat,i:Nat,j:Nat)->Real:
    return sum(chi(s,g)/4*UU(k,i,j,ug(j,g)) for g in range(4)) if k==4 or rank(j)<=rank(i) else sum(chi(s,g)/4*UU(k,j,i,ug(i,g)) for g in range(4))
@table(3,nU,nW,4)
def UW(k:Nat,i:Nat,c:Nat,g:Nat)->Real:
    return prim(k,ue(ui(i)),up(i,0),up(i,1),up(i,2),wa(c),wp(c,0),sgy(g)*wp(c,1),sgz(g)*wp(c,2),0,0) if wg(c,g)==g else 0
@table(3,4,nU,nW)
def PUW(k:Nat,s:Nat,i:Nat,c:Nat)->Real:
    return sum(chi(s,g)/4*UW(k,i,c,wg(c,g)) for g in range(4))
nlm = nA+nbm
@table(3,4,nU,nlm)
def UL(k:Nat,s:Nat,i:Nat,j:Nat)->Real:
    return PU(k,s,i,j) if j<nA else sum(PUW(k,s,i,c)*Pb(s,j-nA,c) for c in range(nW))
@table(4,nlm,nlm)
def LL(s:Nat,i:Nat,j:Nat)->Real:
    return UL(0,s,i,j) if i<nA else UL(0,s,j,i) if j<nA else sum(Pb(s,i-nA,c)*GP(0,s,c,j-nA) for c in range(nW))
kk = 1-alpha
@table(4,nU,nU)
def Mxx(s:Nat,i:Nat,j:Nat)->Real:
    return kk*PU(1,s,i,j)-PU(6,s,i,j)-e1*PU(0,s,i,j)-1/gamma*(kk*kk*PU(3,s,i,j)+PU(5,s,i,j)+e2*e2*PU(0,s,i,j)-kk*(PU(4,s,i,j)+PU(4,s,j,i))-kk*e2*(PU(1,s,i,j)+PU(1,s,j,i))+2*e2*PU(2,s,i,j))
@table(4,nU,nA)
def Mxp(s:Nat,i:Nat,j:Nat)->Real:
    return 2*alpha*(PU(1,s,j,i)+beta*PU(0,s,i,j)-1/gamma*(kk*PU(3,s,i,j)-PU(4,s,j,i)-e2*PU(1,s,j,i)+beta*(kk*PU(1,s,i,j)-PU(2,s,i,j)-e2*PU(0,s,i,j))))
@table(4,nU,nlm)
def Mxy(s:Nat,i:Nat,j:Nat)->Real:
    return 2*(1/gamma*(kk*UL(1,s,i,j)-UL(2,s,i,j)-e2*UL(0,s,i,j))-UL(0,s,i,j))
@table(4,nA,nA)
def Mpp(s:Nat,i:Nat,j:Nat)->Real:
    return -alpha*(PU(1,s,i,j)+beta*PU(0,s,i,j)+alpha/gamma*(PU(3,s,i,j)+beta*(PU(1,s,i,j)+PU(1,s,j,i)+beta*PU(0,s,i,j))))
@table(4,nA,nlm)
def Mpy(s:Nat,i:Nat,j:Nat)->Real:
    return 2*alpha/gamma*(UL(1,s,i,j)+beta*UL(0,s,i,j))
@table(4,l_M,nlm)
def cR(s:Nat,p:Nat,i:Nat)->Real:
    return l_cf(l_lab(p),l_ix(p),i//4)*sum(chi(s,u%7//4+u%2*2)*(cs(l_lab(p)*u%14) if s%2==0 else sn(l_lab(p)*u%14)) if min(u%7,7-u%7)==i%4 else 0 for u in range(14)) if i//4<l_nd(l_lab(p)) else 0
def XX(b:Nat,s:Nat,a:Nat,i:Nat)->Real: ...
def YY(b:Nat,s:Nat,a:Nat,i:Nat)->Real: ...
@table(2,4,nA,nlm)
def PJ(b:Nat,s:Nat,a:Nat,i:Nat)->Real:
    return sum(cR(s,p,a)*cR(s,p,i) for p in range(l_M if b==0 else 3))
@table(2,4,l_M,nlm)
def hc(b:Nat,s:Nat,p:Nat,j:Nat)->Real:
    return sum((hh(p,q)-yv(p)*yv(q))*cR(s,q,j) for q in range(l_M))-b*lam(p)*cR(s,p,j)
@table(2,4,nU,nlm)
def Rx(b:Nat,s:Nat,a:Nat,j:Nat)->Real:
    return sum(Mxx(s,a,c)*XX(b,s,c,j) for c in range(nU))+sum(Mxp(s,a,c)*PJ(b,s,c,j) for c in range(nA))+sum(Mxy(s,a,c)*YY(b,s,c,j) for c in range(nA+nbp(s)))
@table(2,4,nA,nlm)
def Rp(b:Nat,s:Nat,a:Nat,j:Nat)->Real:
    return sum(Mpp(s,a,c)*PJ(b,s,c,j) for c in range(nA))+sum(Mpy(s,a,c)*YY(b,s,c,j) for c in range(nA+nbp(s)))
@table(2,4,nlm,nlm)
def Ry(b:Nat,s:Nat,a:Nat,j:Nat)->Real:
    return 2*dl(a,j)-1/gamma*sum(LL(s,a,c)*YY(b,s,c,j) for c in range(nA+nbp(s)))
@table(2,4,nbm,nlm)
def Rb(b:Nat,s:Nat,k:Nat,j:Nat)->Real:
    return dl(nA+k,j)-sum(UL(0,s,c,nA+k)*XX(b,s,c,j) for c in range(nU))
assert nA<=nU and all(0<ue(ui(i)) for i in range(nU)) and all(psd(nA+nbp(s),lambda i,j:sum(XX(b,s,a,i)*Rx(b,s,a,j) for a in range(nU))+sum(PJ(b,s,a,i)*Rp(b,s,a,j) for a in range(nA))+sum(YY(b,s,a,i)*Ry(b,s,a,j) for a in range(nA+nbp(s)))-sum(Rb(b,s,k,i)*Rb(b,s,k,j) for k in range(nbp(s)))-sum(cR(s,p,i)*hc(b,s,p,j) for p in range(l_M))) for b in range(2) for s in range(4))
assert dd1(cl0(m0))==0 and all(dd2(cl0(m0),a)==0 and dd2(a,cl0(m0))==0 for a in range(nC))
```

The certificate's arrays, by value or by size: u_par = [21, 7, 182, 45661, 244, 150000]; u_sh: 21 × 3; u_c0: 8 × 21 × 21; u_lab: 182; u_ix: 182; u_bar: 182; u_qo: 21 × 21 × 21 × 21; u_qs: 7 × 45661; u_bl: 244 × 4; u_ho: 245; u_bg: 14 × 14 × 14; u_xd: 5 × 150000; u_xv: 150000; u_pat: 14 × 6; u_orb: 15 × 21; u_cnt = [19, 7, 19, 7, 19, 7, 19, 7, 19, 7, 19, 7, 19, 7]; l_cnt: 280; l_nb: 280 × 5; l_hv: 280 × 5; n0 = [104, 68, 96, 68, 88, 76, 89, 82, 89, 76, 88, 68, 96, 68]; PP: 14 × 6496; PQ: 14 × 6496; pidx: 280 × 280; vb: 14 × 104 × 104; xb: 3 × 14 × 104 × 104; am: 34 × 34; cl0 = [0, 1, 2, 3, 3, 4, 4, 5, 5, 5, 5, 5, 5, 5, 6, 6, 6, 6, 6, 6, 6, 6, 6, 6, 6, 6, 6, 6, 6, 6, 6, 6, 6, 6, 7]; dd1: 8; dd2: 8 × 8; lam: 280; con = [0.22, 0.06, 0.025100889107868653, -0.98002, -0.991733380082497, 0.02449489742783178, 0.002971296478509049]; eg: 15 × 3; ts = [0.0, 0.004, 0.016, 0.064, 0.256, 1.024, 4.096, 16.384]; tw: 8; xg: 5991; tau: 6 × 15; sg0: 6 × 6496; tmu = [0, 12, 4, 2, 2, 0]; rdk: 251668; xn: 251668; rmu: 251668; rt: 251668; xdi: 1320225; xi16: 1320225; xi32: 6 × 6408; xr: 19497; l_par = [28, 12, 280, 178252, 244, 140000, 34, 8, 15, 8, 5990, 6, 104, 251668, 19497]; l_sh: 28 × 3; l_c0: 8 × 28 × 28; l_lab: 280; l_ix: 280; l_bar: 280; l_qo: 28 × 28 × 28 × 28; l_qs: 7 × 178252; l_bl: 244 × 4; l_ho: 245; l_bg: 14 × 14 × 14; l_xd: 5 × 140000; l_xv: 140000; opar = [66962, 67, 91, 388, 83]; ocon = [0.08221635798615756, 0.75, 0.66, 0.03, 2.074233760251131, 0.0007, 1.5e-06]; RN = [12, 19, 11, 1]; RA: 4 × 19; RC: 4 × 19; rg: 66963; bs: 67 × 5; orad: 2 × 79; un: 67; ua: 67 × 15; uc: 67 × 15; nbp = [91, 70, 64, 46]; Pb: 4 × 91 × 469; ue0: 83; ui0: 388; up0: 388 × 3; rank: 388; XX: 2 × 4 × 388 × 203; YY: 2 × 4 × 203 × 203.

The calls to `show` printed:

```text
[-2.790487270947370077029878 +/- 1.36e-21]
[-9.999999979966819201788212e-8 +/- 1.33e-32]
[1.596546836107782347920311e-6 +/- 4.56e-25]
[0.0002263775639722099106777272 +/- 5.15e-22]
[1.951872317191564644575436e-6 +/- 5.10e-25]
[0.0003111663064207092022222516 +/- 4.32e-22]
[1.779734241527168313688683e-6 +/- 1.30e-25]
[0.0003378333220272380184692015 +/- 6.32e-22]
[1.456945941403761353939153e-6 +/- 3.89e-25]
[0.0002390007018539568535698779 +/- 3.20e-22]
[1.726319184228037098885000e-6 +/- 4.37e-25]
[0.0002713262462952256373686562 +/- 3.74e-22]
[1.500023154910775153992683e-6 +/- 7.56e-25]
[0.0002743509385789741537288984 +/- 5.52e-22]
[1.355008381053272529724652e-5 +/- 3.08e-16]
```

## Proof

Comments that start with `-->` or `/->` are Lean's own output: what is new in the first goal and its hypotheses before the next tactic, apart from very long entries. In them, … is a subterm that hasn't changed since that goal or hypothesis was last shown.

```lean
noncomputable section
namespace H7
open MeasureTheory Finset Filter Topology ComplexConjugate
section
variable {X Y F G : Type} [NormedAddCommGroup X] [NormedAddCommGroup Y] [NormedAddCommGroup F] [NormedAddCommGroup G]
  {K : Type} [RCLike K]
@[fun_prop] def Dec (f : X → F) : Prop := Continuous f ∧ ∀ k : ℕ, ∃ C, ∀ x, (1+‖x‖)^k * ‖f x‖ ≤ C
@[fun_prop] def Pol (f : X → F) : Prop := Continuous f ∧ ∃ (k : ℕ) (C : ℝ), 0 ≤ C ∧ ∀ x, ‖f x‖ ≤ C * (1+‖x‖)^k
lemma Dec.bdd {f : X → F} (h : Dec f) : ∃ C, 0 ≤ C ∧ ∀ x, ‖f x‖ ≤ C := by
  obtain ⟨C, hC⟩ := h.2 0
  simp only [pow_zero, one_mul] at hC
  exact ⟨C, (norm_nonneg _).trans (hC 0), hC⟩
lemma pol_bdd {f : X → F} (h : Continuous f) (C : ℝ) (hC : ∀ x, ‖f x‖ ≤ C) : Pol f :=
  ⟨h, 0, C, (norm_nonneg _).trans (hC 0), by simpa⟩
@[fun_prop] lemma Dec.pol {f : X → F} (h : Dec f) : Pol f := by
  obtain ⟨C, _, hC⟩ := h.bdd; /-> C : ℝ;  left✝ : 0 ≤ C;  hC : ∀ (x : X), ‖f x‖ ≤ C -/ exact pol_bdd h.1 C hC
lemma Dec.mono {f : X → F} {g : X → G} (h : Dec f) (hg : Continuous g) (c : ℝ) (n : ℕ) (hc : 0 ≤ c)
    (hb : ∀ x, ‖g x‖ ≤ c * (1+‖x‖)^n * ‖f x‖) : Dec g := by
  refine ⟨hg, fun k => ?_⟩
  --> k : ℕ  ⊢ ∃ C, ∀ (x : X), (1 + ‖x‖) ^ k * ‖g x‖ ≤ C
  obtain ⟨C, hC⟩ := h.2 (k+n)
  --> C : ℝ;  hC : ∀ (x : X), (1 + ‖x‖) ^ (k + n) * ‖f x‖ ≤ C
  refine ⟨c*C, fun x => ?_⟩
  --> x : X  ⊢ (1 + ‖x‖) ^ k * ‖g x‖ ≤ c * C
  grw [hb x, ← hC x]; apply le_of_eq; /-> ⊢ (1 + ‖x‖) ^ k * (c * (1 + ‖x‖) ^ n * ‖f x‖) = c * ((1 + ‖x‖) ^ (k + n) * ‖f x‖) -/ ring
@[fun_prop] lemma Dec.zero : Dec (fun _ : X => (0:F)) := ⟨continuous_const, fun k => ⟨0, by simp⟩⟩
@[fun_prop] lemma Dec.add {f g : X → F} (h : Dec f) (hg : Dec g) : Dec (fun x => f x + g x) := by
  refine ⟨h.1.add hg.1, fun k => ?_⟩
  obtain ⟨C, hC⟩ := h.2 k; obtain ⟨D, hD⟩ := hg.2 k
  refine ⟨C+D, fun x => ?_⟩
  grw [norm_add_le, mul_add, hC, hD]
@[fun_prop] lemma Dec.neg {f : X → F} (h : Dec f) : Dec (fun x => - f x) := ⟨h.1.neg, by simpa using h.2⟩
@[fun_prop] lemma Dec.sub {f g : X → F} (h : Dec f) (hg : Dec g) : Dec (fun x => f x - g x) := by
  simpa [sub_eq_add_neg] using h.add hg.neg
@[fun_prop] lemma Dec.norm {f : X → F} (h : Dec f) : Dec (fun x => ‖f x‖) := ⟨h.1.norm, by simpa using h.2⟩
@[fun_prop] lemma Dec.sum {ι : Type} {s : Finset ι} {f : ι → X → F} (h : ∀ i ∈ s, Dec (f i)) : Dec (fun x => ∑ i ∈ s, f i x) := by
  classical
  induction s using Finset.induction_on with
  --> h : ∀ i ∈ ∅, Dec (f i)  ⊢ Dec fun x => ∑ i ∈ ∅, f i x
  | empty => simpa using Dec.zero
  --> a : ι;  ha : a ∉ s;  ih : (∀ i ∈ s, Dec (f i)) → Dec fun x => ∑ i ∈ s, f i x
  --> h : ∀ i ∈ insert a s, Dec (f i)  ⊢ Dec fun x => ∑ i ∈ insert a s, f i x
  | insert a s ha ih => simpa [sum_insert ha] using (h a (by simp)).add (ih fun i hi => h i (by simp [hi]))
@[fun_prop] lemma Dec.pmul {f g : X → K} (h : Dec f) (hg : Pol g) : Dec (fun x => g x * f x) := by
  obtain ⟨c, k, C, h0, hC⟩ := hg
  --> c : Continuous[PseudoMetricSpace.toUniformSpace.toTopologicalSpace, PseudoMetricSpace.toUniformSpace.toTopologicalSpace] g
  --> k : ℕ;  C : ℝ;  h0 : 0 ≤ C;  hC : ∀ (x : X), ‖g x‖ ≤ C * (1 + ‖x‖) ^ k
  exact h.mono (c.mul h.1) C k h0 fun x => by grw [norm_mul, hC]
@[fun_prop] lemma Dec.mulp {f g : X → K} (h : Dec f) (hg : Pol g) : Dec (fun x => f x * g x) := by
  simpa [mul_comm] using h.pmul hg
@[fun_prop] lemma Pol.const (c : F) : Pol (fun _ : X => c) := pol_bdd continuous_const ‖c‖ (by simp)
@[fun_prop] lemma Pol.id : Pol (fun x : X => x) := ⟨continuous_id, 1, 1, by simp, by simp⟩
@[fun_prop] lemma Dec.divc {f : X → K} (h : Dec f) (c : K) : Dec (fun x => f x / c) := by
  simpa [div_eq_mul_inv] using h.mulp (Pol.const c⁻¹)
@[fun_prop] lemma Dec.sq {f : X → K} (h : Dec f) : Dec (fun x => f x ^ 2) := by
  simpa [pow_two] using h.mulp h.pol
@[fun_prop] lemma Pol.add {f g : X → F} (h : Pol f) (hg : Pol g) : Pol (fun x => f x + g x) := by
  obtain ⟨c, k, C, h0, hC⟩ := h; obtain ⟨d, l, D, h1, hD⟩ := hg
  refine ⟨c.add d, k+l, C+D, by positivity, fun x => ?_⟩
  grw [norm_add_le, hC, hD, add_mul]; gcongr <;> simp
@[fun_prop] lemma Pol.neg {f : X → F} (h : Pol f) : Pol (fun x => - f x) := ⟨h.1.neg, by simpa using h.2⟩
@[fun_prop] lemma Pol.norm {f : X → F} (h : Pol f) : Pol (fun x => ‖f x‖) := ⟨h.1.norm, by simpa using h.2⟩
@[fun_prop] lemma Pol.sub {f g : X → F} (h : Pol f) (hg : Pol g) : Pol (fun x => f x - g x) := by
  simpa [sub_eq_add_neg] using h.add hg.neg
@[fun_prop] lemma Pol.mul {f g : X → K} (h : Pol f) (hg : Pol g) : Pol (fun x => f x * g x) := by
  obtain ⟨c, k, C, h0, hC⟩ := h; obtain ⟨d, l, D, h1, hD⟩ := hg
  refine ⟨c.mul d, k+l, C*D, by positivity, fun x => ?_⟩
  grw [norm_mul, hC, hD]; apply le_of_eq; ring
@[fun_prop] lemma Pol.pow {f : X → K} (h : Pol f) (n : ℕ) : Pol (fun x => f x ^ n) := by
  induction n with
  | zero => simpa using Pol.const _
  | succ n ih => simpa [pow_succ] using ih.mul h
lemma Dec.cmp {f : X → F} (h : Dec f) {e : Y → X} (he : Continuous e) (c : ℝ) (hc : 1 ≤ c) (hb : ∀ y, ‖y‖ ≤ c * ‖e y‖) :
    Dec (fun y => f (e y)) := by
  refine ⟨h.1.comp he, fun k => ?_⟩
  --> k : ℕ  ⊢ ∃ C, ∀ (x : Y), (1 + ‖x‖) ^ k * ‖(fun y => f (e y)) x‖ ≤ C
  obtain ⟨C, hC⟩ := h.2 k
  --> C : ℝ;  hC : ∀ (x : X), (1 + ‖x‖) ^ k * ‖f x‖ ≤ C
  refine ⟨c^k*C, fun y => ?_⟩
  --> y : Y  ⊢ (1 + ‖y‖) ^ k * ‖(fun y => f (e y)) y‖ ≤ c ^ k * C
  grw [← hC (e y), ← mul_assoc, ← mul_pow]; gcongr; /-> ⊢ 1 + ‖y‖ ≤ c * (1 + ‖e y‖) -/ linarith [hb y]
lemma Dec.tens {f : X → K} {g : Y → K} (h : Dec f) (hg : Dec g) : Dec (fun z : X × Y => f z.1 * g z.2) := by
  refine ⟨h.1.fst'.mul hg.1.snd', fun k => ?_⟩
  --> k : ℕ  ⊢ ∃ C, ∀ (x : X × Y), (1 + ‖x‖) ^ k * ‖(fun z => f z.1 * g z.2) x‖ ≤ C
  obtain ⟨C, hC⟩ := h.2 k; obtain ⟨D, hD⟩ := hg.2 k
  --> C : ℝ;  hC : ∀ (x : X), (1 + ‖x‖) ^ k * ‖f x‖ ≤ C;  D : ℝ;  hD : ∀ (x : Y), (1 + ‖x‖) ^ k * ‖g x‖ ≤ D
  refine ⟨C*D, fun z => le_trans ?_ (mul_le_mul (hC z.1) (hD z.2) (by positivity) (le_trans (by positivity) (hC 0)))⟩
  --> z : X × Y
  --> ⊢ (1 + ‖z‖) ^ k * ‖(fun z => f z.1 * g z.2) z‖ ≤ (1 + ‖z.1‖) ^ k * ‖f z.1‖ * ((1 + ‖z.2‖) ^ k * ‖g z.2‖)
  have : 1+‖z‖ ≤ (1+‖z.1‖)*(1+‖z.2‖) := by
    rw [Prod.norm_def]; /-> ⊢ 1 + max ‖z.1‖ ‖z.2‖ ≤ (1 + ‖z.1‖) * (1 + ‖z.2‖) -/ rcases max_choice ‖z.1‖ ‖z.2‖ with h | h <;> rw [h] <;> nlinarith [norm_nonneg z.1, norm_nonneg z.2]
  grw [this, norm_mul, mul_pow]; apply le_of_eq; /-> ⊢ (1 + ‖z.1‖) ^ k * (1 + ‖z.2‖) ^ k * (‖f z.1‖ * ‖g z.2‖) = … -/ ring
lemma Dec.slice {f : X × Y → F} (h : Dec f) (x : X) : Dec (fun y => f (x,y)) :=
  h.cmp (by fun_prop) 1 le_rfl (by simp)
lemma Dec.swap {f : X × Y → F} (h : Dec f) : Dec (fun z : Y × X => f z.swap) :=
  h.cmp (by fun_prop) 1 le_rfl (by simp [le_total])
lemma Dec.split {f : X × Y → F} (h : Dec f) (k l : ℕ) : ∃ C, ∀ x y, (1+‖x‖)^k * ‖f (x,y)‖ ≤ C * ((1+‖y‖)^l)⁻¹ := by
  obtain ⟨C, hC⟩ := h.2 (k+l)
  --> C : ℝ;  hC : ∀ (x : X × Y), (1 + ‖x‖) ^ (k + l) * ‖f x‖ ≤ C
  refine ⟨C, fun x y => ?_⟩
  --> x : X;  y : Y
  rw [le_mul_inv_iff₀ (by positivity), mul_right_comm]
  --> ⊢ (1 + ‖x‖) ^ k * (1 + ‖y‖) ^ l * ‖f (x, y)‖ ≤ C
  grw [← hC (x,y), pow_add]; /-> ⊢ (1 + ‖x‖) ^ k * (1 + ‖y‖) ^ l * ‖f (x, y)‖ ≤ (1 + ‖(x, y)‖) ^ k * (1 + ‖(x, y)‖) ^ l * ‖f (x, y)‖ -/ gcongr <;> simp
variable [NormedSpace ℝ X] [NormedSpace ℝ Y] [NormedSpace ℝ F] [NormedSpace ℝ G]
lemma Dec.clm {f : X → F} (h : Dec f) (L : F →L[ℝ] G) : Dec (fun x => L (f x)) :=
  h.mono (L.continuous.comp h.1) ‖L‖ 0 (norm_nonneg _) fun x => by simpa using L.le_opNorm _
lemma Dec.cj {f : X → ℂ} (h : Dec f) : Dec (fun x => conj (f x)) := h.clm Complex.conjCLE.toContinuousLinearMap
def Dv (v : X) (f : X → F) (x : X) : F := fderiv ℝ f x v
@[fun_prop] def Nice (f : X → F) : Prop := Differentiable ℝ f ∧ Dec f ∧ ∀ v, Dec (Dv v f)
lemma Nice.dec {f : X → F} (h : Nice f) : Dec f := h.2.1
lemma Nice.dv {f : X → F} (h : Nice f) (v : X) : Dec (Dv v f) := h.2.2 v
lemma Dv_add {f g : X → F} (h : Nice f) (hg : Nice g) (v) : Dv v (fun x => f x + g x) = fun x => Dv v f x + Dv v g x := by
  ext x; /-> x : X  ⊢ Dv v (fun x => f x + g x) x = Dv v f x + Dv v g x -/ simp [Dv, fderiv_fun_add (h.1 x) (hg.1 x)]
lemma Dv_sub {f g : X → F} (h : Nice f) (hg : Nice g) (v) : Dv v (fun x => f x - g x) = fun x => Dv v f x - Dv v g x := by
  ext x; simp [Dv, fderiv_fun_sub (h.1 x) (hg.1 x)]
lemma Dv_clm {f : X → F} (h : Nice f) (L : F →L[ℝ] G) (v) : Dv v (fun x => L (f x)) = fun x => L (Dv v f x) := by
  ext x; /-> x : X  ⊢ Dv v (fun x => L (f x)) x = L (Dv v f x) -/ exact congrArg (· v) (L.hasFDerivAt.comp x (h.1 x).hasFDerivAt).fderiv
lemma Dv_cmp {f : X → F} (h : Nice f) (L : Y →L[ℝ] X) (v) : Dv v (fun x => f (L x)) = fun x => Dv (L v) f (L x) := by
  ext x; /-> x : Y  ⊢ Dv v (fun x => f (L x)) x = Dv (L v) f (L x) -/ exact congrArg (· v) ((h.1 _).hasFDerivAt.comp x L.hasFDerivAt).fderiv
lemma Dv_mul {f g : X → K} (h : Differentiable ℝ f) (hg : Differentiable ℝ g) (v) :
    Dv v (fun x => f x * g x) = fun x => Dv v f x * g x + f x * Dv v g x := by
  ext x; simp [Dv, fderiv_fun_mul (h x) (hg x)]; /-> x : X  ⊢ f x * (fderiv ℝ g x) v + g x * (fderiv ℝ f x) v = (fderiv ℝ f x) v * g x + f x * (fderiv ℝ g x) v -/ ring
lemma Dv_cmul {f : X → K} (h : Nice f) (c : K) (v) : Dv v (fun x => c * f x) = fun x => c * Dv v f x :=
  Dv_clm h (ContinuousLinearMap.mul ℝ K c) v
@[simp] lemma Dv_const (c : F) (v : X) : Dv v (fun _ => c) = fun _ => 0 := by ext; /-> ⊢ Dv v (fun x => c) x✝ = 0 -/ simp [Dv]
lemma Nice.zero : Nice (fun _ : X => (0:F)) := ⟨by fun_prop, Dec.zero, fun v => by simpa using Dec.zero⟩
@[fun_prop] lemma Nice.add {f g : X → F} (h : Nice f) (hg : Nice g) : Nice (fun x => f x + g x) :=
  ⟨h.1.add hg.1, h.dec.add hg.dec, fun v => Dv_add h hg v ▸ (h.dv v).add (hg.dv v)⟩
@[fun_prop] lemma Nice.sub {f g : X → F} (h : Nice f) (hg : Nice g) : Nice (fun x => f x - g x) :=
  ⟨h.1.sub hg.1, h.dec.sub hg.dec, fun v => Dv_sub h hg v ▸ (h.dv v).sub (hg.dv v)⟩
lemma Nice.clm {f : X → F} (h : Nice f) (L : F →L[ℝ] G) : Nice (fun x => L (f x)) :=
  ⟨L.differentiable.comp h.1, h.dec.clm L, fun v => Dv_clm h L v ▸ (h.dv v).clm L⟩
@[fun_prop] lemma Nice.cmul {f : X → K} (h : Nice f) (c : K) : Nice (fun x => c * f x) := h.clm (ContinuousLinearMap.mul ℝ K c)
lemma Nice.cj {f : X → ℂ} (h : Nice f) : Nice (fun x => conj (f x)) := h.clm Complex.conjCLE.toContinuousLinearMap
@[fun_prop] lemma Nice.ofReal {f : X → ℝ} (h : Nice f) : Nice (fun x => (f x : ℂ)) := h.clm Complex.ofRealCLM
lemma Nice.mul {f g : X → K} (h : Nice f) (hg : Nice g) : Nice (fun x => f x * g x) :=
  ⟨h.1.mul hg.1, h.dec.mulp hg.dec.pol, fun v => Dv_mul h.1 hg.1 v ▸ ((h.dv v).mulp hg.dec.pol).add (h.dec.mulp (hg.dv v).pol)⟩
@[fun_prop] lemma Nice.sum {ι : Type} {s : Finset ι} {f : ι → X → F} (h : ∀ i ∈ s, Nice (f i)) : Nice (fun x => ∑ i ∈ s, f i x) := …  -- left out, as it's much like another proof
lemma Dv_sum {ι : Type} {s : Finset ι} {f : ι → X → F} (h : ∀ i ∈ s, Nice (f i)) (v) :
    Dv v (fun x => ∑ i ∈ s, f i x) = fun x => ∑ i ∈ s, Dv v (f i) x := by
  ext x; /-> x : X  ⊢ Dv v (fun x => ∑ i ∈ s, f i x) x = ∑ i ∈ s, Dv v (f i) x -/ simp [Dv, fderiv_fun_sum fun i hi => (h i hi).1 x]
lemma Nice.cle {f : X → F} (h : Nice f) (L : Y ≃L[ℝ] X) : Nice (fun x => f (L x)) := by
  have k {g : X → F} (hg : Dec g) : Dec (fun x => g (L x)) :=
    hg.cmp L.continuous (‖L.symm.toContinuousLinearMap‖+1) (by simp) fun y => by
      --> g : X → F;  hg : Dec g;  y : Y  ⊢ ‖y‖ ≤ (‖↑L.symm‖ + 1) * ‖L y‖
      have := L.symm.toContinuousLinearMap.le_opNorm (L y)
      --> this : ‖↑L.symm (L y)‖ ≤ ‖↑L.symm‖ * ‖L y‖
      simp at this; /-> this : ‖y‖ ≤ ‖↑L.symm‖ * ‖L y‖ -/ nlinarith [norm_nonneg (L y)]
  refine ⟨h.1.comp L.differentiable, k h.dec, fun v => ?_⟩
  --> v : Y  ⊢ Dec (Dv v fun x => f (L x))
  erw [Dv_cmp h L.toContinuousLinearMap v]; /-> ⊢ Dec fun x => Dv (↑L v) f (↑L x) -/ exact k (h.dv _)
lemma Nice.swap {f : X × Y → F} (h : Nice f) : Nice (fun z : Y × X => f z.swap) := h.cle (.prodComm ℝ Y X)
lemma Dv_tens {f : X → K} {g : Y → K} (h : Nice f) (hg : Nice g) (v : X × Y) :
    Dv v (fun z : X × Y => f z.1 * g z.2) = fun z => Dv v.1 f z.1 * g z.2 + f z.1 * Dv v.2 g z.2 := by
  rw [Dv_mul (f := fun z : X × Y => f z.1) (g := fun z => g z.2) (h.1.comp differentiable_fst) (hg.1.comp differentiable_snd)]
  --> ⊢ (fun x => Dv v (fun z => f z.1) x * g x.2 + f x.1 * Dv v (fun z => g z.2) x) = …
  erw [Dv_cmp h (.fst ℝ X Y), Dv_cmp hg (.snd ℝ X Y)]; /-> ⊢ (fun x => (fun x => Dv ((ContinuousLinearMap.fst ℝ X Y) v) f ((ContinuousLinearMap.fst ℝ X Y) x)) x * g x.2 + f x.1 * (fun x => Dv ((ContinuousLinearMap.snd ℝ X Y) v) g ((ContinuousLinearMap.snd ℝ X Y) x)) x) = … -/ rfl
lemma Nice.tens {f : X → K} {g : Y → K} (h : Nice f) (hg : Nice g) : Nice (fun z : X × Y => f z.1 * g z.2) :=
  ⟨(h.1.comp differentiable_fst).mul (hg.1.comp differentiable_snd), h.dec.tens hg.dec,
    fun v => Dv_tens h hg v ▸ ((h.dv _).tens hg.dec).add (h.dec.tens (hg.dv _))⟩
lemma dec_cs {f : X → F} (h : Continuous f) (hc : HasCompactSupport f) : Dec f := …  -- left out, as it's much like another proof
lemma nice_cs {f : X → F} (h : ContDiff ℝ (⊤:ℕ∞) f) (hc : HasCompactSupport f) : Nice f :=
  ⟨h.differentiable (by simp), dec_cs h.continuous hc, fun v =>
    dec_cs ((h.continuous_fderiv (by simp)).clm_apply continuous_const) (hc.fderiv_apply ℝ v)⟩
variable [FiniteDimensional ℝ X] [MeasureSpace X] [BorelSpace X] [(volume : Measure X).IsAddHaarMeasure]
lemma int_env : Integrable (fun x : X => ((1+‖x‖)^(Module.finrank ℝ X+1))⁻¹) := by
  convert integrable_one_add_norm (E := X) (μ := volume) (r := (Module.finrank ℝ X+1 : ℕ)) (by simp) using 2 with x
  rw [Real.rpow_neg (by positivity), Real.rpow_natCast]
lemma Dec.int {f : X → F} (h : Dec f) : Integrable f := …  -- left out, as it's much like another proof
lemma Dec.l2 {f : X → F} (h : Dec f) : MemLp f 2 :=
  (memLp_two_iff_integrable_sq_norm h.1.aestronglyMeasurable).2 h.norm.sq.int
lemma Nice.line {f : X → F} (h : Nice f) (x v : X) (t : ℝ) : HasDerivAt (fun t : ℝ => f (x + t • v)) (Dv v f (x + t • v)) t :=
  (h.1 _).hasFDerivAt.comp_hasDerivAt t (by simpa using ((hasDerivAt_id t).smul_const v).const_add x)
lemma int_deriv {u u' : X → ℝ} (v : X) (h : ∀ x, HasDerivAt (fun t : ℝ => u (x + t • v)) (u' x) 0) (hu : Dec u) (hu' : Dec u') :
    ∫ x, u' x = 0 := by
  have := integral_bilinear_hasLineDerivAt_right_eq_neg_left_of_integrable (μ := volume) (f := fun _ : X => (1:ℝ)) (f' := fun _ => 0)
    (g := u) (g' := u') (v := v) (B := ContinuousLinearMap.mul ℝ ℝ) (by simp) (by simpa using hu'.int) (by simpa using hu.int)
    (fun x _ => hasDerivAt_const _ _) (fun x _ => h x)
  --> this : ∫ (x : X), ((ContinuousLinearMap.mul ℝ ℝ) 1) (u' x) = -∫ (x : X), ((ContinuousLinearMap.mul ℝ ℝ) 0) (u x)
  simpa using this
end
end H7
end

noncomputable section
namespace H7
open MeasureTheory Finset Filter Topology ComplexConjugate
section
variable {X Y Z : Type} [NormedAddCommGroup X] [NormedSpace ℝ X] [FiniteDimensional ℝ X] [MeasureSpace X] [BorelSpace X] [(volume : Measure X).IsAddHaarMeasure]
  [NormedAddCommGroup Y] [NormedSpace ℝ Y] [FiniteDimensional ℝ Y] [MeasureSpace Y] [BorelSpace Y] [(volume : Measure Y).IsAddHaarMeasure] {ι κ : Type}
instance prodHaar : (volume : Measure (X × Y)).IsAddHaarMeasure := Measure.prod.instIsAddHaarMeasure _ _
def ip (f g : X → ℂ) : ℂ := ∫ x, conj (f x) * g x
def nr (f : X → ℂ) : ℝ := ∫ x, ‖f x‖^2
def wn (w : X → ℝ) (f : X → ℂ) : ℝ := ∫ x, w x * ‖f x‖^2
def ctr (φ : Y → ℂ) (G : X × Y → ℂ) (x : X) : ℂ := ip φ (fun y => G (x,y))
def tens (f : X → ℂ) (g : Y → ℂ) (z : X × Y) : ℂ := f z.1 * g z.2
lemma nr_nonneg (f : X → ℂ) : 0 ≤ nr f := integral_nonneg fun _ => by positivity
lemma ip_self (f : X → ℂ) : ip f f = nr f := by
  simp [ip, nr, ← integral_complex_ofReal, Complex.conj_mul']
lemma ip_conj (f g : X → ℂ) : conj (ip f g) = ip g f := by simp [ip, ← integral_conj, mul_comm]
lemma ip_int {f g : X → ℂ} (hf : MemLp f 2) (hg : MemLp g 2) : Integrable (fun x => conj (f x) * g x) :=
  hf.star.integrable_mul hg
lemma ip_add {φ f g : X → ℂ} (h : MemLp φ 2) (hf : Dec f) (hg : Dec g) : ip φ (fun x => f x + g x) = ip φ f + ip φ g := by
  simp only [ip, mul_add]; /-> ⊢ ∫ (x : X), (starRingEnd ℂ) (φ x) * f x + (starRingEnd ℂ) (φ x) * g x = (∫ (x : X), (starRingEnd ℂ) (φ x) * f x) + ∫ (x : X), (starRingEnd ℂ) (φ x) * g x -/ exact integral_add (ip_int h hf.l2) (ip_int h hg.l2)
lemma ip_sub {φ f g : X → ℂ} (h : MemLp φ 2) (hf : Dec f) (hg : Dec g) : ip φ (fun x => f x - g x) = ip φ f - ip φ g := by
  simp only [ip, mul_sub]; /-> ⊢ ∫ (x : X), (starRingEnd ℂ) (φ x) * f x - (starRingEnd ℂ) (φ x) * g x = (∫ (x : X), (starRingEnd ℂ) (φ x) * f x) - ∫ (x : X), (starRingEnd ℂ) (φ x) * g x -/ exact integral_sub (ip_int h hf.l2) (ip_int h hg.l2)
lemma ip_cmul (φ f : X → ℂ) (c : ℂ) : ip φ (fun x => c * f x) = c * ip φ f := by
  simp only [ip, mul_left_comm _ c, integral_const_mul]
lemma ip_lin {φ : X → ℂ} {f : ι → X → ℂ} {s : Finset ι} (c : ι → ℂ) (h : MemLp φ 2) (hf : ∀ i ∈ s, Dec (f i)) :
    ip φ (fun x => ∑ i ∈ s, c i * f i x) = ∑ i ∈ s, c i * ip φ (f i) := by
  simp only [ip, mul_sum, mul_left_comm _ (c _), ← integral_const_mul]
  --> ⊢ ∫ (x : X), ∑ x_1 ∈ s, c x_1 * ((starRingEnd ℂ) (φ x) * f x_1 x) = ∑ i ∈ s, ∫ (a : X), c i * ((starRingEnd ℂ) (φ a) * f i a)
  exact integral_finset_sum _ fun i hi => (ip_int h (hf i hi).l2).const_mul _
lemma ip_lin' {φ : X → ℂ} {f : ι → X → ℂ} {s : Finset ι} (c : ι → ℂ) (h : MemLp φ 2) (hf : ∀ i ∈ s, Dec (f i)) :
    ip (fun x => ∑ i ∈ s, c i * f i x) φ = ∑ i ∈ s, conj (c i) * ip (f i) φ := by
  rw [← ip_conj, ip_lin c h hf]; /-> ⊢ (starRingEnd ℂ) (∑ i ∈ s, c i * ip φ (f i)) = ∑ i ∈ s, (starRingEnd ℂ) (c i) * ip (f i) φ -/ simp [ip_conj]
lemma ip_tens (f f' : X → ℂ) (g g' : Y → ℂ) : ip (tens f g) (tens f' g') = ip f f' * ip g g' := by
  unfold ip tens; rw [← integral_prod_mul]; congr 1; ext z; simp; /-> z : X × Y  ⊢ (starRingEnd ℂ) (f z.1) * (starRingEnd ℂ) (g z.2) * (f' z.1 * g' z.2) = (starRingEnd ℂ) (f z.1) * f' z.1 * ((starRingEnd ℂ) (g z.2) * g' z.2) -/ ring
lemma env_int {φ : Y → ℂ} (h : MemLp φ 2) : Integrable (fun y => ‖φ y‖ * ((1+‖y‖)^(Module.finrank ℝ Y+1))⁻¹) := by
  refine h.norm.integrable_mul (q := 2) ((memLp_two_iff_integrable_sq int_env.1).2 ?_)
  --> ⊢ Integrable (fun x => ((1 + ‖x‖) ^ (Module.finrank ℝ Y + 1))⁻¹ ^ 2) volume
  refine int_env.mono' (int_env.1.pow 2) (.of_forall fun y => ?_)
  --> y : Y  ⊢ ‖((1 + ‖y‖) ^ (Module.finrank ℝ Y + 1))⁻¹ ^ 2‖ ≤ ((1 + ‖y‖) ^ (Module.finrank ℝ Y + 1))⁻¹
  rw [Real.norm_of_nonneg (by positivity)]
  --> ⊢ ((1 + ‖y‖) ^ (Module.finrank ℝ Y + 1))⁻¹ ^ 2 ≤ ((1 + ‖y‖) ^ (Module.finrank ℝ Y + 1))⁻¹
  exact pow_le_of_le_one (by positivity) (inv_le_one_of_one_le₀ (one_le_pow₀ (by simp))) (by simp)
lemma Dec.ctr {φ : Y → ℂ} {G : X × Y → ℂ} (hG : Dec G) (h : MemLp φ 2) : Dec (ctr φ G) := by
  constructor
  --> ⊢ Continuous[PseudoMetricSpace.toUniformSpace.toTopologicalSpace, _] (H7.ctr φ G)
  · obtain ⟨C, hC⟩ := hG.split 0 (Module.finrank ℝ Y+1)
    --> C : ℝ
    --> hC : ∀ (x : X) (y : Y), (1 + ‖x‖) ^ 0 * ‖G (x, y)‖ ≤ C * ((1 + ‖y‖) ^ (Module.finrank ℝ Y + 1))⁻¹
    simp only [pow_zero, one_mul] at hC
    --> hC : ∀ (x : X) (y : Y), ‖G (x, y)‖ ≤ C * ((1 + ‖y‖) ^ (Module.finrank ℝ Y + 1))⁻¹
    refine continuous_of_dominated (fun x => (ip_int h (hG.slice x).l2).1) (fun x => .of_forall fun y => ?_) ((env_int h).mul_const C)
      (.of_forall fun y => by have := hG.1; /-> y : Y;  this : Continuous[PseudoMetricSpace.toUniformSpace.toTopologicalSpace, _] G  ⊢ … fun x => (starRingEnd ℂ) (φ y) * (fun y => G (x, y)) y -/ fun_prop)
    --> x : X;  y : Y
    --> ⊢ ‖(starRingEnd ℂ) (φ y) * (fun y => G (x, y)) y‖ ≤ ‖φ y‖ * ((1 + ‖y‖) ^ (Module.finrank ℝ Y + 1))⁻¹ * C
    grw [norm_mul, Complex.norm_conj, hC]; apply le_of_eq; /-> ⊢ ‖φ y‖ * (C * ((1 + ‖y‖) ^ (Module.finrank ℝ Y + 1))⁻¹) = ‖φ y‖ * ((1 + ‖y‖) ^ (Module.finrank ℝ Y + 1))⁻¹ * C -/ ring
  --> ⊢ ∀ (k : ℕ), ∃ C, ∀ (x : X), (1 + ‖x‖) ^ k * ‖H7.ctr φ G x‖ ≤ C
  · intro k
    --> k : ℕ
    obtain ⟨C, hC⟩ := hG.split k (Module.finrank ℝ Y+1)
    --> C : ℝ
    --> hC : ∀ (x : X) (y : Y), (1 + ‖x‖) ^ k * ‖G (x, y)‖ ≤ C * ((1 + ‖y‖) ^ (Module.finrank ℝ Y + 1))⁻¹
    refine ⟨∫ y, ‖φ y‖ * ((1+‖y‖)^(Module.finrank ℝ Y+1))⁻¹ * C, fun x => ?_⟩
    --> x : X
    --> ⊢ (1 + ‖x‖) ^ k * ‖H7.ctr φ G x‖ ≤ ∫ (y : Y), ‖φ y‖ * ((1 + ‖y‖) ^ (Module.finrank ℝ Y + 1))⁻¹ * C
    unfold H7.ctr ip
    --> ⊢ (1 + ‖x‖) ^ k * ‖∫ (x_1 : Y), (starRingEnd ℂ) (φ x_1) * (fun y => G (x, y)) x_1‖ ≤ …
    grw [norm_integral_le_integral_norm, ← integral_const_mul]
    --> ⊢ ∫ (a : Y), (1 + ‖x‖) ^ k * ‖(starRingEnd ℂ) (φ a) * (fun y => G (x, y)) a‖ ≤ …
    refine integral_mono_of_nonneg (.of_forall fun y => by positivity) ((env_int h).mul_const C) (.of_forall fun y => ?_)
    --> y : Y  ⊢ (fun a => …) y ≤ (fun y => …) y
    simp only [norm_mul, Complex.norm_conj]; /-> ⊢ (1 + ‖x‖) ^ k * (‖φ y‖ * ‖G (x, y)‖) ≤ ‖φ y‖ * ((1 + ‖y‖) ^ (Module.finrank ℝ Y + 1))⁻¹ * C -/ nlinarith [hC x y, norm_nonneg (φ y)]
lemma Nice.dfd {f : X → ℂ} (h : Nice f) : Dec (fderiv ℝ f) := by
  let b := Module.finBasis ℝ X
  convert Dec.sum (s := univ) fun i _ => (h.dv (b i)).clm (ContinuousLinearMap.smulRightL ℝ X ℂ (b.coord i).toContinuousLinearMap) using 1
  --> ⊢ fderiv ℝ f = fun x => ∑ i, ((ContinuousLinearMap.smulRightL ℝ X ℂ) (LinearMap.toContinuousLinearMap (b.coord i))) (Dv (b i) f x)
  ext x v
  --> x v : X  ⊢ (fderiv ℝ f x) v = (∑ i, …) v
  conv_lhs => rw [← b.sum_repr v, map_sum]
  --> ⊢ ∑ x_1, (fderiv ℝ f x) ((b.repr v) x_1 • b x_1) = …
  simp [Dv]
lemma ctr_fd {φ : Y → ℂ} {G : X × Y → ℂ} (hG : Nice G) (h : MemLp φ 2) (x : X) :
    DifferentiableAt ℝ (ctr φ G) x ∧ ∀ v, Dv v (ctr φ G) x = ctr φ (Dv (v,0) G) x := by
  have hd : Dec (fun z => (fderiv ℝ G z).comp (.inl ℝ X Y)) := hG.dfd.clm ((ContinuousLinearMap.compL ℝ X (X × Y) ℂ).flip (.inl ℝ X Y))
  obtain ⟨C, hC⟩ := hd.split 0 (Module.finrank ℝ Y+1)
  --> C : ℝ
  --> hC : ∀ (x : X) (y : Y), (1 + ‖x‖) ^ 0 * ‖fderiv ℝ G (x, y) ∘SL ContinuousLinearMap.inl ℝ X Y‖ ≤ C * ((1 + ‖y‖) ^ (Module.finrank ℝ Y + 1))⁻¹
  simp only [pow_zero, one_mul] at hC
  --> hC : ∀ (x : X) (y : Y), … ≤ …
  let F' := fun x y => conj (φ y) • (fderiv ℝ G (x,y)).comp (.inl ℝ X Y)
  have hm : AEStronglyMeasurable (F' x) := h.star.1.smul (hd.slice x).1.aestronglyMeasurable
  have hb (x y) : ‖F' x y‖ ≤ ‖φ y‖ * ((1+‖y‖)^(Module.finrank ℝ Y+1))⁻¹ * C := by
    simp only [F']; grw [norm_smul, Complex.norm_conj, hC]; apply le_of_eq; ring
  have : HasFDerivAt (ctr φ G) (∫ y, F' x y) x :=
    hasFDerivAt_integral_of_dominated_of_fderiv_le (F' := F') univ_mem (.of_forall fun x => (ip_int h (hG.dec.slice x).l2).1)
      (ip_int h (hG.dec.slice x).l2) hm (.of_forall fun y x _ => hb x y) ((env_int h).mul_const C)
      (.of_forall fun y x _ => ((hG.1 _).hasFDerivAt.comp x (hasFDerivAt_prodMk_left x y)).const_mul _)
  refine ⟨this.differentiableAt, fun v => ?_⟩
  --> v : X
  rw [Dv, this.fderiv, ContinuousLinearMap.integral_apply (((env_int h).mul_const C).mono' hm (.of_forall (hb x)))]; /-> ⊢ ∫ (x_1 : Y), (F' x x_1) v = ctr φ (Dv (v, 0) G) x -/ rfl
lemma Dv_ctr {φ : Y → ℂ} {G : X × Y → ℂ} (hG : Nice G) (h : MemLp φ 2) (v) : Dv v (ctr φ G) = ctr φ (Dv (v,0) G) :=
  funext fun x => (ctr_fd hG h x).2 v
lemma Nice.ctr {φ : Y → ℂ} {G : X × Y → ℂ} (hG : Nice G) (h : MemLp φ 2) : Nice (ctr φ G) :=
  ⟨fun x => (ctr_fd hG h x).1, hG.dec.ctr h, fun v => Dv_ctr hG h v ▸ (hG.dv _).ctr h⟩
lemma l2_tens {f : X → ℂ} {g : Y → ℂ} (hf : MemLp f 2) (hg : MemLp g 2) : MemLp (tens f g) 2 := by
  refine (memLp_two_iff_integrable_sq_norm (hf.1.comp_fst.mul hg.1.comp_snd)).2 ?_
  --> ⊢ Integrable (fun x => ‖((fun z => f z.1) * fun z => g z.2) x‖ ^ 2) (volume.prod volume)
  simpa [mul_pow] using ((memLp_two_iff_integrable_sq_norm hf.1).1 hf).mul_prod ((memLp_two_iff_integrable_sq_norm hg.1).1 hg)
lemma ip_ctr {f : X → ℂ} {g : Y → ℂ} {G : X × Y → ℂ} (hf : MemLp f 2) (hg : MemLp g 2) (hG : Dec G) :
    ip f (ctr g G) = ip (tens f g) G := by
  refine Eq.trans ?_ (integral_prod _ (ip_int (l2_tens hf hg) hG.l2)).symm
  --> ⊢ ip f (ctr g G) = ∫ (x : X) (y : Y), (starRingEnd ℂ) (tens f g (x, y)) * G (x, y)
  simp [ip, ctr, tens, mul_assoc, integral_const_mul]
structure Frame (φ : ι → X → ℂ) : Prop where
  l2 : ∀ i, MemLp (φ i) 2
  sum : ∀ f, Dec f → HasSum (fun i => ‖ip (φ i) f‖^2) (nr f)
lemma Frame.wsum [Countable ι] {φ : ι → Y → ℂ} (h : Frame φ) {G : X × Y → ℂ} (hG : Dec G) {w : X → ℝ} (hw : Measurable w)
    (hi : Integrable (fun z : X × Y => w z.1 * ‖G z‖^2)) : HasSum (fun i => wn w (ctr (φ i) G)) (wn (fun z => w z.1) G) := by
  have hs (x) := h.sum _ (hG.slice x)
  --> hs : ∀ (x : X), HasSum (fun i => ‖ip (φ i) fun y => G (x, y)‖ ^ 2) (nr fun y => G (x, y))
  unfold wn; erw [integral_prod _ hi]
  --> ⊢ HasSum (fun i => ∫ (x : X), w x * ‖ctr (φ i) G x‖ ^ 2) (∫ (x : X) (y : Y), w (x, y).1 * ‖G (x, y)‖ ^ 2)
  simp only [integral_const_mul]
  --> ⊢ HasSum (fun i => ∫ (x : X), w x * ‖ctr (φ i) G x‖ ^ 2) (∫ (x : X), w x * ∫ (a : Y), ‖G (x, a)‖ ^ 2)
  refine hasSum_integral_of_dominated_convergence (fun i x => ‖w x‖ * ‖ctr (φ i) G x‖^2)
    (fun i => hw.aestronglyMeasurable.mul (hG.ctr (h.l2 i)).norm.sq.1.aestronglyMeasurable) (fun i => by simp)
    (.of_forall fun x => ((hs x).mul_left _).summable) ?_ (.of_forall fun x => (hs x).mul_left _)
  --> ⊢ Integrable (fun a => ∑' (n : ι), ‖w a‖ * ‖ctr (φ n) G a‖ ^ 2) volume
  refine hi.integral_norm_prod_left.congr (.of_forall fun x => Eq.trans ?_ ((hs x).mul_left _).tsum_eq.symm)
  --> x : X  ⊢ (fun x => ∫ (y : Y), ‖w (x, y).1 * ‖G (x, y)‖ ^ 2‖) x = ‖w x‖ * nr fun y => G (x, y)
  simp [nr, integral_const_mul]
lemma Frame.nsum [Countable ι] {φ : ι → Y → ℂ} (h : Frame φ) {G : X × Y → ℂ} (hG : Dec G) : HasSum (fun i => nr (ctr (φ i) G)) (nr G) := by
  simpa [wn, nr] using h.wsum hG (w := fun _ => 1) measurable_const (by simpa using hG.norm.sq.int)
lemma Frame.prod [Countable κ] {φ : ι → X → ℂ} {χ : κ → Y → ℂ} (h : Frame φ) (k : Frame χ) : Frame (fun i : ι × κ => tens (φ i.1) (χ i.2)) := by
  refine ⟨fun i => l2_tens (h.l2 _) (k.l2 _), fun G hG => ?_⟩
  --> G : X × Y → ℂ;  hG : Dec G  ⊢ HasSum (fun i => ‖ip (tens (φ i.1) (χ i.2)) G‖ ^ 2) (nr G)
  rw [← (Equiv.prodComm κ ι).hasSum_iff]
  --> ⊢ HasSum ((fun i => ‖ip (tens (φ i.1) (χ i.2)) G‖ ^ 2) ∘ ⇑(Equiv.prodComm κ ι)) (nr G)
  simp only [← ip_ctr (h.l2 _) (k.l2 _) hG]
  --> ⊢ HasSum ((fun i => ‖ip (φ i.1) (ctr (χ i.2) G)‖ ^ 2) ∘ ⇑(Equiv.prodComm κ ι)) (nr G)
  have h1 (j) := h.sum _ (hG.ctr (k.l2 j))
  --> h1 : ∀ (j : κ), HasSum (fun i => ‖ip (φ i) (ctr (χ j) G)‖ ^ 2) (nr (ctr (χ j) G))
  have h2 := k.nsum hG
  --> h2 : HasSum (fun i => nr (ctr (χ i) G)) (nr G)
  have : Summable (fun i : κ × ι => ‖ip (φ i.2) (ctr (χ i.1) G)‖^2) :=
    (summable_prod_of_nonneg (fun _ => sq_nonneg _)).2 ⟨fun j => (h1 j).summable, by simpa only [(h1 _).tsum_eq] using h2.summable⟩
  rw [h2.unique (this.hasSum.prod_fiberwise h1)]; /-> ⊢ HasSum … (∑' (b : κ × ι), ‖ip (φ b.2) (ctr (χ b.1) G)‖ ^ 2) -/ exact this.hasSum
def prj (φ : ℕ → X → ℂ) (m : ℕ) (f : X → ℂ) (x : X) : ℂ := ∑ p ∈ range m, ip (φ p) f * φ p x
def qrj (φ : ℕ → X → ℂ) (m : ℕ) (f : X → ℂ) (x : X) : ℂ := f x - prj φ m f x
structure ON (φ : ℕ → X → ℂ) (M : ℕ) : Prop where
  nice : ∀ p ∈ range M, Nice (φ p)
  on : ∀ p ∈ range M, ∀ q ∈ range M, ip (φ p) (φ q) = if p = q then 1 else 0
variable {φ : ℕ → X → ℂ} {M : ℕ}
lemma ON.mono (h : ON φ M) {m} (hm : m ≤ M) : ON φ m :=
  ⟨fun p hp => h.1 p (range_mono hm hp), fun p hp q hq => h.2 p (range_mono hm hp) q (range_mono hm hq)⟩
lemma ON.dec (h : ON φ M) : ∀ p ∈ range M, Dec (φ p) := fun p hp => (h.1 p hp).dec
lemma ON.prj (h : ON φ M) (f) : Nice (prj φ M f) := Nice.sum fun p hp => (h.1 p hp).cmul _
lemma ON.ipq (h : ON φ M) {f g} (hg : MemLp g 2) (hf : Dec f) : ip g (qrj φ M f) = ip g f - ∑ p ∈ range M, ip (φ p) f * ip g (φ p) := by
  rw [← ip_lin _ hg h.dec]; /-> ⊢ ip g (qrj φ M f) = ip g f - ip g fun x => ∑ i ∈ range M, ip (φ i) f * φ i x -/ exact ip_sub hg hf (h.prj f).dec
lemma ON.ipq0 (h : ON φ M) {f p} (hp : p ∈ range M) (hf : Dec f) : ip (φ p) (qrj φ M f) = 0 := by
  rw [h.ipq (h.dec p hp).l2 hf, sum_congr rfl fun q hq => by rw [h.on p hp q hq]]; /-> ⊢ (ip (φ p) f - ∑ q ∈ range M, ip (φ q) f * if p = q then 1 else 0) = 0 -/ simp [mem_range.1 hp]
lemma ON.nrq (h : ON φ M) {f} (hf : Dec f) : nr (qrj φ M f) = nr f - ∑ p ∈ range M, ‖ip (φ p) f‖^2 := by
  apply Complex.ofReal_injective
  --> ⊢ ↑(nr (qrj φ M f)) = ↑(nr f - ∑ p ∈ range M, ‖ip (φ p) f‖ ^ 2)
  rw [← ip_self, h.ipq (g := qrj φ M f) (hf.sub (h.prj f).dec).l2 hf, sum_eq_zero fun p hp => by rw [← ip_conj _ (qrj _ _ _), h.ipq0 hp hf]; /-> p : ℕ;  hp : p ∈ range M  ⊢ ip (φ p) f * (starRingEnd ℂ) 0 = 0 -/ simp]
  --> ⊢ ip (qrj φ M f) f - 0 = ↑(nr f - ∑ p ∈ range M, ‖ip (φ p) f‖ ^ 2)
  rw [← ip_conj, h.ipq hf.l2 hf, ip_self]
  --> ⊢ (starRingEnd ℂ) (↑(nr f) - ∑ p ∈ range M, ip (φ p) f * ip f (φ p)) - 0 = …
  simp [← ip_conj (φ _) f, Complex.conj_mul']
lemma ip_toLp {f g : X → ℂ} (hf : MemLp f 2) (hg : MemLp g 2) : inner ℂ (hf.toLp f) (hg.toLp g) = ip f g := by
  refine integral_congr_ae ?_
  --> ⊢ (fun a => inner ℂ (↑↑(MemLp.toLp f hf) a) (↑↑(MemLp.toLp g hg) a)) =ᵐ[volume] fun x => (starRingEnd ℂ) (f x) * g x
  filter_upwards [hf.coeFn_toLp, hg.coeFn_toLp] with x a b
  --> x : X;  a : ↑↑(MemLp.toLp f hf) x = f x;  b : ↑↑(MemLp.toLp g hg) x = g x
  --> ⊢ inner ℂ (↑↑(MemLp.toLp f hf) x) (↑↑(MemLp.toLp g hg) x) = (starRingEnd ℂ) (f x) * g x
  simp [a, b, mul_comm]
lemma exists_frame0 : ∃ e : ℕ → X → ℂ, Frame e := by
  obtain ⟨w, b, -⟩ := exists_hilbertBasis ℂ (Lp ℂ 2 (volume : Measure X))
  --> w : Set ↥(Lp ℂ 2 volume);  b : HilbertBasis ↑w ℂ ↥(Lp ℂ 2 volume)
  have : Fact ((2:ENNReal) ≠ ⊤) := ⟨by simp⟩
  have : Countable w := by
    refine Pairwise.countable_of_isOpen_disjoint (s := fun i : w => Metric.ball (b i) (1/2)) (fun i j hij => Metric.ball_disjoint_ball ?_)
      (fun _ => Metric.isOpen_ball) (fun _ => Metric.nonempty_ball.2 (by simp))
    --> i j : ↑w;  hij : i ≠ j  ⊢ 1 / 2 + 1 / 2 ≤ dist (b i) (b j)
    have := @norm_sub_sq ℂ _ _ _ _ (b i) (b j)
    --> this : ‖b i - b j‖ ^ 2 = ‖b i‖ ^ 2 - 2 * RCLike.re (inner ℂ (b i) (b j)) + ‖b j‖ ^ 2
    rw [b.orthonormal.1, b.orthonormal.1, b.orthonormal.2 hij, map_zero] at this
    --> this : ‖b i - b j‖ ^ 2 = 1 ^ 2 - 2 * 0 + 1 ^ 2
    rw [dist_eq_norm]; /-> ⊢ 1 / 2 + 1 / 2 ≤ ‖b i - b j‖ -/ nlinarith [norm_nonneg (b i - b j)]
  obtain ⟨n, hn⟩ := exists_injective_nat w
  --> n : ↑w → ℕ;  hn : Function.Injective n
  refine ⟨fun k => ((Function.extend n (fun i => b i) 0 k : Lp ℂ 2 (volume : Measure X)) : X → ℂ), fun k => Lp.memLp _, fun f hf => ?_⟩
  --> f : X → ℂ;  hf : Dec f
  --> ⊢ HasSum (fun i => ‖ip (↑↑(Function.extend n (fun i => b i) 0 i)) f‖ ^ 2) (nr f)
  simp only [← ip_toLp (Lp.memLp _) hf.l2, Lp.toLp_coeFn]
  --> ⊢ HasSum (fun i => ‖inner ℂ (Function.extend n (fun i => b i) 0 i) (MemLp.toLp f ⋯)‖ ^ 2) (nr f)
  rw [← hn.hasSum_iff (fun k hk => by rw [Function.extend_apply' _ _ _ hk]; /-> k : ℕ;  hk : k ∉ Set.range n  ⊢ ‖inner ℂ (0 k) (MemLp.toLp f ⋯)‖ ^ 2 = 0 -/ simp)]
  --> ⊢ HasSum ((fun i => ‖inner ℂ (Function.extend n (fun i => b i) 0 i) (MemLp.toLp f ⋯)‖ ^ 2) ∘ n) (nr f)
  rw [← Complex.hasSum_ofReal, ← ip_self, ← ip_toLp hf.l2 hf.l2]
  --> ⊢ HasSum (fun x => ↑(… x)) (inner ℂ (MemLp.toLp f ⋯) (MemLp.toLp f ⋯))
  refine (b.hasSum_inner_mul_inner _ _).congr_fun fun i => ?_
  --> i : ↑w  ⊢ ↑(… i) = inner ℂ (MemLp.toLp f ⋯) (b i) * inner ℂ (b i) (MemLp.toLp f ⋯)
  rw [← inner_conj_symm _ (b i), Complex.conj_mul']; /-> ⊢ … = ↑‖inner ℂ (b i) (MemLp.toLp f ⋯)‖ ^ 2 -/ simp [hn.extend_apply]
lemma exists_frame (h : ON φ M) : ∃ χ : ℕ → X → ℂ, Frame χ ∧ (∀ p < M, χ p = φ p) := by
  obtain ⟨e, he⟩ := exists_frame0 (X := X)
  --> e : ℕ → X → ℂ;  he : Frame e
  refine ⟨fun p => if p < M then φ p else qrj φ M (e (p-M)), ⟨fun p => ?_, fun f hf => ?_⟩, fun p hp => if_pos hp⟩
  --> p : ℕ  ⊢ MemLp (if p < M then φ p else qrj φ M (e (p - M))) 2 volume
  · split_ifs with hp
    --> hp : p < M  ⊢ MemLp (φ p) 2 volume
    exacts [(h.dec p (mem_range.2 hp)).l2, (he.l2 _).sub (h.prj _).dec.l2]
  --> f : X → ℂ;  hf : Dec f
  --> ⊢ HasSum (fun i => ‖ip (if i < M then φ i else qrj φ M (e (i - M))) f‖ ^ 2) (nr f)
  rw [← hasSum_nat_add_iff' M, sum_congr rfl fun p hp => by rw [if_pos (mem_range.1 hp)], ← h.nrq hf]
  --> ⊢ HasSum (fun n => ‖ip (if n + M < M then φ (n + M) else qrj φ M (e (n + M - M))) f‖ ^ 2) (nr (qrj φ M f))
  refine (he.sum (qrj φ M f) (hf.sub (h.prj f).dec)).congr_fun fun n => ?_
  --> n : ℕ
  --> ⊢ ‖ip (if n + M < M then φ (n + M) else qrj φ M (e (n + M - M))) f‖ ^ 2 = ‖ip (e n) (qrj φ M f)‖ ^ 2
  rw [if_neg (by omega), Nat.add_sub_cancel, h.ipq (he.l2 n) hf]
  --> ⊢ ‖ip (qrj φ M (e n)) f‖ ^ 2 = ‖ip (e n) f - ∑ p ∈ range M, ip (φ p) f * ip (e n) (φ p)‖ ^ 2
  congr 2
  --> ⊢ ip (qrj φ M (e n)) f = ip (e n) f - ∑ p ∈ range M, ip (φ p) f * ip (e n) (φ p)
  have : ip (qrj φ M (e n)) f = ip (e n) f - ip (prj φ M (e n)) f := by
    simp only [ip, qrj, map_sub, sub_mul]; /-> ⊢ ∫ (x : X), (starRingEnd ℂ) (e n x) * f x - (starRingEnd ℂ) (prj φ M (e n) x) * f x = (∫ (x : X), (starRingEnd ℂ) (e n x) * f x) - ∫ (x : X), (starRingEnd ℂ) (prj φ M (e n) x) * f x -/ exact integral_sub (ip_int (he.l2 _) hf.l2) (ip_int (h.prj _).dec.l2 hf.l2)
  rw [this]; unfold prj; rw [ip_lin' _ hf.l2 h.dec]; /-> ⊢ ip (e n) f - ∑ i ∈ range M, (starRingEnd ℂ) (ip (φ i) (e n)) * ip (φ i) f = … -/ simp [ip_conj, mul_comm]
lemma Frame.on (h : Frame φ) (o : ON φ M) (q) {p} (hp : p ∈ range M) : ip (φ q) (φ p) = if q = p then 1 else 0 := by
  have h1 := o.on p hp p hp
  --> h1 : ip (φ p) (φ p) = if p = p then 1 else 0
  rw [if_pos rfl] at h1
  --> h1 : ip (φ p) (φ p) = 1
  split_ifs with e
  --> e : q = p  ⊢ ip (φ q) (φ p) = 1
  · rw [e, h1]
  --> e : ¬q = p  ⊢ ip (φ q) (φ p) = 0
  have := sum_le_hasSum {q,p} (fun _ _ => sq_nonneg _) (h.sum _ (o.dec p hp))
  --> this : ∑ i ∈ {q, p}, ‖ip (φ i) (φ p)‖ ^ 2 ≤ nr (φ p)
  have h2 : nr (φ p) = 1 := by rw [ip_self] at h1; /-> h1 : ↑(nr (φ p)) = 1 -/ exact_mod_cast h1
  simpa [sum_pair e, h1, h2] using this
end
end H7
end

noncomputable section
namespace H7
open MeasureTheory Finset Filter Topology ComplexConjugate Real
section
variable {X : Type} [MeasureSpace X] {K : Type} [RCLike K] {f g : X → K} {a b : K}
def HI (f : X → K) (a : K) : Prop := Integrable f ∧ ∫ x, f x = a
lemma HI.add (h : HI f a) (k : HI g b) : HI (fun x => f x + g x) (a+b) := ⟨h.1.add k.1, by rw [integral_add h.1 k.1, h.2, k.2]⟩
lemma HI.sub (h : HI f a) (k : HI g b) : HI (fun x => f x - g x) (a-b) := ⟨h.1.sub k.1, by rw [integral_sub h.1 k.1, h.2, k.2]⟩
lemma HI.mul (h : HI f a) (c : K) : HI (fun x => c * f x) (c*a) := ⟨h.1.const_mul c, by rw [integral_const_mul, h.2]⟩
lemma HI.sum {ι : Type} (s : Finset ι) {f : ι → X → K} {a : ι → K} (h : ∀ i ∈ s, HI (f i) (a i)) :
    HI (fun x => ∑ i ∈ s, f i x) (∑ i ∈ s, a i) := …  -- left out, as it's much like another proof
lemma HI.cg (h : HI f a) (e : ∀ x, g x = f x) (e' : b = a) : HI g b := by rwa [funext e, e']
lemma HI.le {f g : X → ℝ} {a b : ℝ} (h : HI f a) (k : HI g b) (e : ∀ x, f x ≤ g x) : a ≤ b := h.2 ▸ k.2 ▸ integral_mono h.1 k.1 e
lemma HI.ofReal {f : X → ℝ} {a : ℝ} (h : HI f a) : HI (fun x => (f x : ℂ)) a := ⟨h.1.ofReal, by rw [integral_complex_ofReal, h.2]⟩
lemma HI.re {f : X → ℂ} {a : ℂ} (h : HI f a) : HI (fun x => (f x).re) a.re := ⟨h.1.re, h.2 ▸ integral_re h.1⟩
lemma HI.uniq (h : HI f a) (k : HI g b) (e : ∀ x, f x = g x) : a = b := by rw [← h.2, ← k.2, funext e]
lemma hi (h : Integrable f) : HI f (∫ x, f x) := ⟨h, rfl⟩
lemma HI.comp {Y : Type} [MeasureSpace Y] {e : Y → X} (h : HI f a) (he : MeasurePreserving e) : HI (fun y => f (e y)) a :=
  ⟨he.integrable_comp_of_integrable h.1, by rw [← h.2, ← he.map_eq, integral_map he.1.aemeasurable (he.map_eq ▸ h.1.1)]⟩
lemma HI.prod {Y : Type} [MeasureSpace Y] [SFinite (volume : Measure X)] [SFinite (volume : Measure Y)] {g : Y → K} (h : HI f a) (k : HI g b) :
    HI (fun z : X × Y => f z.1 * g z.2) (a*b) := ⟨h.1.mul_prod k.1, by rw [← h.2, ← k.2, ← integral_prod_mul]; /-> ⊢ ∫ (x : X × Y), (fun z => f z.1 * g z.2) x = ∫ (z : X × Y), f z.1 * g z.2 ∂volume.prod volume -/ rfl⟩
end
def pt (x y z : ℝ) : Space := !₂[x,y,z]
@[simp] lemma pt0 (x y z) : pt x y z 0 = x := rfl
@[simp] lemma pt1 (x y z) : pt x y z 1 = y := rfl
@[simp] lemma pt2 (x y z) : pt x y z 2 = z := rfl
lemma ext3 {x y : Space} (h0 : x 0 = y 0) (h1 : x 1 = y 1) (h2 : x 2 = y 2) : x = y := by ext i; fin_cases i <;> assumption
def ee (k : Fin 3) : Space := EuclideanSpace.single k 1
lemma nsq (x : Space) : ‖x‖^2 = x 0^2 + x 1^2 + x 2^2 := by simp [EuclideanSpace.norm_sq_eq, Fin.sum_univ_three]
lemma dsq (x y : Space) : ‖x-y‖^2 = (x 0-y 0)^2 + (x 1-y 1)^2 + (x 2-y 2)^2 := nsq _
def gs (a : ℝ) (c x : Space) : ℝ := exp (-a * ‖x-c‖^2)
def mid (a : ℝ) (A : Space) (b : ℝ) (B : Space) : Space := (a+b)⁻¹ • (a • A + b • B)
@[simp] lemma mid_ap (a A b B k) : mid a A b B k = (a * A k + b * B k)/(a+b) := by simp [mid]; ring
def vol (a : ℝ) : ℝ := π/a * √(π/a)
lemma vol_pos {a} (h : 0 < a) : 0 < vol a := by unfold vol; positivity
lemma vol_eq {a} (h : 0 < a) : vol a = √(π/a)^3 := by rw [vol, pow_succ, sq_sqrt (by positivity)]
lemma gs_pos (a c x) : 0 < gs a c x := exp_pos _
lemma gs_le {a} (h : 0 ≤ a) (c x) : gs a c x ≤ 1 := exp_le_one_iff.2 (by nlinarith [sq_nonneg ‖x-c‖])
@[simp] lemma gs_zero (c x) : gs 0 c x = 1 := by simp [gs]
lemma gs_symm (a c x) : gs a c x = gs a x c := by rw [gs, gs, norm_sub_rev]
@[fun_prop] lemma gs_cont (a c) : Continuous (gs a c) := by unfold gs; fun_prop
lemma gs_pol {a} (h : 0 ≤ a) (c) : Pol (gs a c) := pol_bdd (gs_cont a c) 1 fun x => by rw [norm_of_nonneg (gs_pos ..).le]; /-> ⊢ gs a c x ≤ 1 -/ exact gs_le h ..
lemma gs_mul {a b} (h : 0 < a+b) (A B x) : gs a A x * gs b B x = gs (a*b/(a+b)) B A * gs (a+b) (mid a A b B) x := by
  simp only [gs, ← exp_add, dsq, mid_ap]; congr 1; field_simp; ring
lemma gs_dec {a} (h : 0 < a) (c) : Dec (gs a c) := by
  refine ⟨gs_cont a c, fun k => ⟨exp (k*‖c‖ + k^2/(4*a)), fun x => ?_⟩⟩
  --> k : ℕ;  x : Space  ⊢ (1 + ‖x‖) ^ k * ‖gs a c x‖ ≤ rexp (↑k * ‖c‖ + ↑k ^ 2 / (4 * a))
  have h1 : 1+‖x‖ ≤ exp (‖c‖+‖x-c‖) := by linarith [add_one_le_exp (‖c‖+‖x-c‖), norm_le_insert' x c]
  grw [h1, norm_of_nonneg (gs_pos ..).le, gs, ← exp_nat_mul, ← exp_add]
  --> ⊢ rexp (↑k * (‖c‖ + ‖x - c‖) + -a * ‖x - c‖ ^ 2) ≤ rexp (↑k * ‖c‖ + ↑k ^ 2 / (4 * a))
  gcongr 1
  --> ⊢ ↑k * (‖c‖ + ‖x - c‖) + -a * ‖x - c‖ ^ 2 ≤ ↑k * ‖c‖ + ↑k ^ 2 / (4 * a)
  have : k*‖x-c‖ - a*‖x-c‖^2 ≤ k^2/(4*a) := by rw [le_div_iff₀ (by positivity)]; /-> ⊢ (↑k * ‖x - c‖ - a * ‖x - c‖ ^ 2) * (4 * a) ≤ ↑k ^ 2 -/ nlinarith [sq_nonneg (k-2*a*‖x-c‖)]
  linarith
lemma gs_fd (a c x) : DifferentiableAt ℝ (gs a c) x ∧ ∀ v, Dv v (gs a c) x = -2*a*inner ℝ (x-c) v * gs a c x := by
  have : HasFDerivAt (gs a c) _ x := ((((hasFDerivAt_id x).sub_const c).norm_sq).const_mul (-a)).exp
  --> this : HasFDerivAt (gs a c) (rexp (-a * ‖id x - c‖ ^ 2) • -a • 2 • (innerSL ℝ) (id x - c) ∘SL ContinuousLinearMap.id ℝ Space) x
  refine ⟨this.differentiableAt, fun v => ?_⟩
  --> v : Space
  rw [Dv, this.fderiv]; simp [gs, inner_sub_left]; /-> ⊢ rexp (-(a * ‖x - c‖ ^ 2)) * (a * (2 * (inner ℝ x v - inner ℝ c v))) = 2 * a * (inner ℝ x v - inner ℝ c v) * rexp (-(a * ‖x - c‖ ^ 2)) -/ ring
@[fun_prop] lemma pol_co (k : Fin 3) : Pol (fun x : Space => x k) :=
  ⟨by fun_prop, 1, 1, by simp, fun x => by grw [PiLp.norm_apply_le x k]; simp⟩
lemma gs_nice {a} (h : 0 < a) (c) : Nice (gs a c) := by
  refine ⟨fun x => (gs_fd a c x).1, gs_dec h c, fun v => ?_⟩
  --> v : Space  ⊢ Dec (Dv v (gs a c))
  rw [funext fun x => (gs_fd a c x).2 v]
  --> ⊢ Dec fun x => -2 * a * inner ℝ (x - c) v * gs a c x
  refine (gs_dec h c).pmul ((Pol.const _).mul ?_)
  --> ⊢ Pol fun x => inner ℝ (x - c) v
  have k (k : Fin 3) := (Pol.const (v k)).mul ((pol_co k).sub (Pol.const (c k)))
  --> k : ∀ (k : Fin 3), Pol fun x => v.ofLp k * (x.ofLp k - c.ofLp k)
  simpa [PiLp.inner_apply, Fin.sum_univ_three] using ((k 0).add (k 1)).add (k 2)
lemma gs_dv (a c k x) : Dv (ee k) (gs a c) x = -2*a*(x k-c k) * gs a c x := by
  rw [(gs_fd a c x).2]; /-> ⊢ -2 * a * inner ℝ (x - c) (ee k) * gs a c x = -2 * a * (x.ofLp k - c.ofLp k) * gs a c x -/ simp [ee, EuclideanSpace.inner_single_right]
def e3 : Space ≃ᵐ ℝ × ℝ × ℝ := (MeasurableEquiv.toLp 2 _).symm.trans
  ((MeasurableEquiv.piFinSuccAbove (fun _ => ℝ) 0).trans (MeasurableEquiv.prodCongr (.refl _) .finTwoArrow))
lemma e3_ap (x) : e3 x = (x 0, x 1, x 2) := rfl
lemma e3_mp : MeasurePreserving e3 := (((MeasurePreserving.id volume).prod (volume_preserving_finTwoArrow ℝ)).comp
  (volume_preserving_piFinSuccAbove (fun _ => ℝ) 0)).comp (PiLp.volume_preserving_ofLp (Fin 3))
lemma mom1 {a : ℝ} (h : 0 < a) (c u : ℝ) : HI (fun x => exp (-a*(x-c)^2)) √(π/a) ∧
    HI (fun x => (x-u)^2 * exp (-a*(x-c)^2)) (((c-u)^2+1/(2*a))*√(π/a)) ∧ ∀ v,
    HI (fun x => (x-u)^2*(x-v)^2 * exp (-a*(x-c)^2)) ((((c-u)^2+1/(2*a))*((c-v)^2+1/(2*a))+2*(c-u)*(c-v)/a+1/(2*a^2))*√(π/a)) := by
  have i (n : ℕ) : Integrable (fun x : ℝ => x^n * exp (-a*x^2)) := by
    simpa using integrable_rpow_mul_exp_neg_mul_sq h (s := n) (by linarith [n.cast_nonneg (α := ℝ)])
  obtain ⟨m, hm⟩ : ∃ m : ℕ → ℝ, ∀ n, HI (fun x : ℝ => x^n * exp (-a*x^2)) (m n) := ⟨_, fun n => hi (i n)⟩
  have m0 : m 0 = √(π/a) := by rw [← (hm 0).2, ← integral_gaussian]; /-> ⊢ ∫ (x : ℝ), (fun x => x ^ 0 * rexp (-a * x ^ 2)) x = ∫ (x : ℝ), rexp (-a * x ^ 2) -/ simp
  have r (n) : m (n+1) = n * m (n-1) / (2*a) := by
    have k := ((hm (n-1)).mul n).sub ((hm (n+1)).mul (2*a))
    --> k : HI (fun x => ↑n * (x ^ (n - 1) * rexp (-a * x ^ 2)) - 2 * a * (x ^ (n + 1) * rexp (-a * x ^ 2))) (↑n * m (n - 1) - 2 * a * m (n + 1))
    have := integral_eq_zero_of_hasDerivAt_of_integrable (fun x => ((hasDerivAt_pow n x).mul ((hasDerivAt_pow 2 x).const_mul (-a)).exp).congr_deriv (by simp; ring)) k.1 (i n)
    --> this : ∫ (x : ℝ), ↑n * (x ^ (n - 1) * rexp (-a * x ^ 2)) - 2 * a * (x ^ (n + 1) * rexp (-a * x ^ 2)) = 0
    rw [k.2] at this; field_simp; /-> this : ↑n * m (n - 1) - 2 * a * m (n + 1) = 0  ⊢ m (n + 1) * 2 * a = ↑n * m (n - 1) -/ linarith
  have s (n) := (hm n).comp (measurePreserving_sub_right volume c)
  --> s : ∀ (n : ℕ), HI (fun y => (y - c) ^ n * rexp (-a * (y - c) ^ 2)) (m n)
  refine ⟨(s 0).cg (by simp) m0.symm, ?_, fun v => ?_⟩
  --> ⊢ HI (fun x => (x - u) ^ 2 * rexp (-a * (x - c) ^ 2)) (((c - u) ^ 2 + 1 / (2 * a)) * √(π / a))
  · exact (((s 2).add ((s 1).mul (2*(c-u)))).add ((s 0).mul ((c-u)^2))).cg (fun x => by ring) (by simp [r, m0]; /-> ⊢ ((c - u) ^ 2 + a⁻¹ * 2⁻¹) * √(π / a) = √(π / a) / (2 * a) + (c - u) ^ 2 * √(π / a) -/ ring)
  --> v : ℝ
  · exact (((((s 4).add ((s 3).mul (2*(2*c-u-v)))).add ((s 2).mul ((c-u)^2+(c-v)^2+4*(c-u)*(c-v)))).add ((s 1).mul (2*(c-u)*(c-v)*(2*c-u-v)))).add
      ((s 0).mul ((c-u)^2*(c-v)^2))).cg (fun x => by ring) (by simp [r, m0]; /-> ⊢ (((c - u) ^ 2 + a⁻¹ * 2⁻¹) * ((c - v) ^ 2 + a⁻¹ * 2⁻¹) + 2 * (c - u) * (c - v) / a + (a ^ 2)⁻¹ * 2⁻¹) * √(π / a) = 3 * (√(π / a) / (2 * a)) / (2 * a) + ((c - u) ^ 2 + (c - v) ^ 2 + 4 * (c - u) * (c - v)) * (√(π / a) / (2 * a)) + (c - u) ^ 2 * (c - v) ^ 2 * √(π / a) -/ ring)
lemma gs_split (a c x) : gs a c x = exp (-a*(x 0-c 0)^2) * exp (-a*(x 1-c 1)^2) * exp (-a*(x 2-c 2)^2) := by
  simp only [gs, dsq, mul_add, exp_add]
lemma hi3 {f g k : ℝ → ℝ} {a b c} (h0 : HI f a) (h1 : HI g b) (h2 : HI k c) : HI (fun x : Space => f (x 0) * (g (x 1) * k (x 2))) (a*(b*c)) :=
  (h0.prod (h1.prod h2)).comp e3_mp
lemma mom3 {a : ℝ} (h : 0 < a) (c A B : Space) : HI (gs a c) (vol a) ∧ HI (fun x => ‖x-A‖^2 * gs a c x) ((‖c-A‖^2+3/(2*a))*vol a) ∧
    HI (fun x => ‖x-A‖^2*‖x-B‖^2 * gs a c x) (((‖c-A‖^2+3/(2*a))*(‖c-B‖^2+3/(2*a))+(‖c-A‖^2+‖c-B‖^2-‖A-B‖^2)/a+3/(2*a^2))*vol a) := by
  have z (k) := (mom1 h (c k) 0).1
  --> z : ∀ (k : Fin 3), HI (fun x => rexp (-a * (x - c.ofLp k) ^ 2)) √(π / a)
  have p (k) := (mom1 h (c k) (A k)).2.1
  --> p : ∀ (k : Fin 3), HI (fun x => (x - A.ofLp k) ^ 2 * rexp (-a * (x - c.ofLp k) ^ 2)) (((c.ofLp k - A.ofLp k) ^ 2 + 1 / (2 * a)) * √(π / a))
  have q (k) := (mom1 h (c k) (B k)).2.1
  --> q : ∀ (k : Fin 3), HI (fun x => (x - B.ofLp k) ^ 2 * rexp (-a * (x - c.ofLp k) ^ 2)) (((c.ofLp k - B.ofLp k) ^ 2 + 1 / (2 * a)) * √(π / a))
  have r (k) := (mom1 h (c k) (A k)).2.2 (B k)
  --> r : ∀ (k : Fin 3), HI (fun x => (x - A.ofLp k) ^ 2 * (x - B.ofLp k) ^ 2 * rexp (-a * (x - c.ofLp k) ^ 2)) ((((c.ofLp k - A.ofLp k) ^ 2 + 1 / (2 * a)) * ((c.ofLp k - B.ofLp k) ^ 2 + 1 / (2 * a)) + 2 * (c.ofLp k - A.ofLp k) * (c.ofLp k - B.ofLp k) / a + 1 / (2 * a ^ 2)) * √(π / a))
  refine ⟨(hi3 (z 0) (z 1) (z 2)).cg ?_ ?_, (((hi3 (p 0) (z 1) (z 2)).add (hi3 (z 0) (p 1) (z 2))).add (hi3 (z 0) (z 1) (p 2))).cg ?_ ?_,
    (((((((((hi3 (r 0) (z 1) (z 2)).add (hi3 (z 0) (r 1) (z 2))).add (hi3 (z 0) (z 1) (r 2))).add (hi3 (p 0) (q 1) (z 2))).add (hi3 (q 0) (p 1) (z 2))).add
      (hi3 (p 0) (z 1) (q 2))).add (hi3 (q 0) (z 1) (p 2))).add (hi3 (z 0) (p 1) (q 2))).add (hi3 (z 0) (q 1) (p 2))).cg ?_ ?_⟩
  --> ⊢ ∀ (x : Space), gs a c x = rexp (-a * (x.ofLp 0 - c.ofLp 0) ^ 2) * (rexp (-a * (x.ofLp 1 - c.ofLp 1) ^ 2) * rexp (-a * (x.ofLp 2 - c.ofLp 2) ^ 2))
  all_goals intros; simp only [gs_split, dsq, vol_eq h]; ring
lemma gs_int {a : ℝ} (h : 0 < a) (c) : HI (gs a c) (vol a) := (mom3 h c 0 0).1
lemma gs2_int {a b : ℝ} (h : 0 < a+b) (A B) : HI (fun x => gs a A x * gs b B x) (gs (a*b/(a+b)) B A * vol (a+b)) :=
  ((gs_int h _).mul _).cg (gs_mul h A B) rfl
lemma subst {a : ℝ} (h : 0 < a) {g : ℝ → ℝ} (hg : Continuous g) (h0 : ∀ t, 0 ≤ a/((a+t^2)*√(a+t^2)) * g (t^2/(a+t^2))) :
    IntegrableOn (fun t => a/((a+t^2)*√(a+t^2)) * g (t^2/(a+t^2))) (Set.Ioi 0) ∧
    ∫ t in Set.Ioi 0, a/((a+t^2)*√(a+t^2)) * g (t^2/(a+t^2)) = ∫ u in (0:ℝ)..1, g (u^2) := by
  have hG (v) : HasDerivAt (fun v => ∫ u in (0:ℝ)..v, g (u^2)) (g (v^2)) v :=
    ((show Continuous fun u : ℝ => g (u^2) by fun_prop).integral_hasStrictDerivAt 0 v).hasDerivAt
  have d (t : ℝ) (_ : t ∈ Set.Ici 0) : HasDerivAt (fun t => ∫ u in (0:ℝ)..t/√(a+t^2), g (u^2)) (a/((a+t^2)*√(a+t^2)) * g (t^2/(a+t^2))) t := by
    have p : 0 < a+t^2 := by positivity
    have p' := sqrt_pos.2 p
    --> p' : 0 < √(a + t ^ 2)
    refine ((hG _).comp t ((hasDerivAt_id' t).fun_div (((hasDerivAt_pow 2 t).const_add a).sqrt p.ne') p'.ne')).congr_deriv ?_
    --> ⊢ g ((t / √(a + t ^ 2)) ^ 2) * ((1 * √(a + t ^ 2) - t * (↑2 * t ^ (2 - 1) / (2 * √(a + t ^ 2)))) / √(a + t ^ 2) ^ 2) = a / ((a + t ^ 2) * √(a + t ^ 2)) * g (t ^ 2 / (a + t ^ 2))
    simp only [div_pow, sq_sqrt p.le]; norm_num; field_simp; rw [sq_sqrt p.le]; /-> ⊢ g (t ^ 2 / (a + t ^ 2)) * (a + t ^ 2 - t ^ 2) = a * g (t ^ 2 / (a + t ^ 2)) -/ ring
  have l : Tendsto (fun t : ℝ => t/√(a+t^2)) atTop (𝓝 1) := by
    have := ((tendsto_const_nhds (x := a)).div_atTop (tendsto_atTop_add_const_left _ a (tendsto_pow_atTop (α := ℝ) two_ne_zero))).const_sub 1 |>.sqrt
    --> this : Tendsto (fun x => √(1 - a / (a + x ^ 2))) atTop (𝓝 √(1 - 0))
    simp only [sub_zero, sqrt_one] at this
    --> this : Tendsto (fun x => √(1 - a / (a + x ^ 2))) atTop (𝓝 1)
    refine this.congr' ?_
    --> ⊢ (fun x => √(1 - a / (a + x ^ 2))) =ᶠ[atTop] fun t => t / √(a + t ^ 2)
    filter_upwards [eventually_ge_atTop 0] with t ht
    --> t : ℝ;  ht : 0 ≤ t  ⊢ √(1 - a / (a + t ^ 2)) = t / √(a + t ^ 2)
    rw [show 1-a/(a+t^2) = t^2/(a+t^2) by field_simp; ring, sqrt_div (sq_nonneg _), sqrt_sq ht]
  have l := (hG 1).continuousAt.tendsto.comp l
  --> l : Tendsto ((fun v => ∫ (u : ℝ) in 0..v, g (u ^ 2)) ∘ fun t => t / √(a + t ^ 2)) atTop (𝓝 (∫ (u : ℝ) in 0..1, g (u ^ 2)))
  exact ⟨integrableOn_Ioi_deriv_of_nonneg' d (fun t _ => h0 t) l, by simpa using integral_Ioi_of_hasDerivAt_of_nonneg' d (fun t _ => h0 t) l⟩
lemma coul_gen {a : ℝ} (h : 0 < a) {g : ℝ → ℝ} (hg : Continuous g) {u : Space → ℝ} (hu : Continuous u) (h0 : ∀ x, 0 ≤ u x)
    (H : ∀ t : ℝ, HI (fun x => u x * gs (t^2) 0 x) (vol (a+t^2) * g (t^2/(a+t^2)))) :
    HI (fun x => u x / ‖x‖) (vol a * √a * (2/√π) * ∫ v in (0:ℝ)..1, g (v^2)) := by
  have pp := sqrt_pos.2 pi_pos
  --> pp : 0 < √π
  have ap := sqrt_pos.2 h
  --> ap : 0 < √a
  have H' (t : ℝ) : ∫ x, u x * gs (t^2) 0 x = vol a * √a * (a/((a+t^2)*√(a+t^2)) * g (t^2/(a+t^2))) := by
    rw [(H t).2]; simp only [vol, sqrt_div pi_pos.le]; /-> ⊢ π / (a + t ^ 2) * (√π / √(a + t ^ 2)) * g (t ^ 2 / (a + t ^ 2)) = π / a * (√π / √a) * √a * … -/ field_simp
  have n (t : ℝ) (x) : 0 ≤ u x * gs (t^2) 0 x := mul_nonneg (h0 x) (gs_pos ..).le
  obtain ⟨s1, s2⟩ := subst h hg fun t => (mul_nonneg_iff_of_pos_left (mul_pos (vol_pos h) ap)).1 (H' t ▸ integral_nonneg (n t))
  --> s1 : IntegrableOn (fun t => a / ((a + t ^ 2) * √(a + t ^ 2)) * g (t ^ 2 / (a + t ^ 2))) (Set.Ioi 0) volume
  --> s2 : ∫ (t : ℝ) in Set.Ioi 0, a / ((a + t ^ 2) * √(a + t ^ 2)) * g (t ^ 2 / (a + t ^ 2)) = ∫ (u : ℝ) in 0..1, g (u ^ 2)
  have I : Integrable (Function.uncurry fun (t : ℝ) x => u x * gs (t^2) 0 x) ((volume.restrict (Set.Ioi 0)).prod volume) := by
    refine (integrable_prod_iff (Continuous.aestronglyMeasurable (by unfold gs; fun_prop))).2 ⟨.of_forall fun t => (H t).1, ?_⟩
    --> ⊢ Integrable (fun x => ∫ (y : Space), ‖Function.uncurry (fun t x => u x * gs (t ^ 2) 0 x) (x, y)‖) (volume.restrict (Set.Ioi 0))
    simp only [Function.uncurry, norm_of_nonneg (n _ _), H']; /-> ⊢ Integrable (fun x => vol a * √a * (a / ((a + x ^ 2) * √(a + x ^ 2)) * g (x ^ 2 / (a + x ^ 2)))) (volume.restrict (Set.Ioi 0)) -/ exact s1.const_mul _
  refine ((hi I.integral_prod_right).mul (2/√π)).cg (fun x => ?_) ?_
  --> x : Space
  --> ⊢ u x / ‖x‖ = 2 / √π * ∫ (x_1 : ℝ) in Set.Ioi 0, Function.uncurry (fun t x => u x * gs (t ^ 2) 0 x) (x_1, x)
  · simp only [Function.uncurry, integral_const_mul, gs, sub_zero, show ∀ t : ℝ, -t^2*‖x‖^2 = -‖x‖^2*t^2 from fun t => by ring]
    --> ⊢ u x / ‖x‖ = 2 / √π * (u x * ∫ (a : ℝ) in Set.Ioi 0, rexp (-‖x‖ ^ 2 * a ^ 2))
    rw [integral_gaussian_Ioi, sqrt_div pi_pos.le, sqrt_sq (norm_nonneg _)]; /-> ⊢ u x / ‖x‖ = 2 / √π * (u x * (√π / ‖x‖ / 2)) -/ field_simp
  --> ⊢ vol a * √a * (2 / √π) * ∫ (v : ℝ) in 0..1, g (v ^ 2) = 2 / √π * ∫ (x : Space), ∫ (x_1 : ℝ) in Set.Ioi 0, Function.uncurry (fun t x => u x * gs (t ^ 2) 0 x) (x_1, x)
  · simp only [Function.uncurry]; rw [← integral_integral_swap I]; simp only [H']; rw [integral_const_mul, s2]; /-> ⊢ vol a * √a * (2 / √π) * ∫ (v : ℝ) in 0..1, g (v ^ 2) = 2 / √π * (vol a * √a * ∫ (u : ℝ) in 0..1, g (u ^ 2)) -/ ring
def ff (X : ℝ) : ℝ := 2/√π * Numerics.boys 0 X
def kv (a d : ℝ) : ℝ := √a * ff (a*d)
def kr (a d : ℝ) : ℝ := ((a*d+1/2) * ff (a*d) + exp (-(a*d))/√π)/√a
lemma ff_erf {X} (h : 0 < X) : Numerics.erf √X / √X = ff X := by
  have p := sqrt_pos.2 h
  --> p : 0 < √X
  have := intervalIntegral.integral_comp_mul_left (a := 0) (b := 1) (fun t => exp (-t^2)) p.ne'
  --> this : ∫ (x : ℝ) in 0..1, rexp (-(√X * x) ^ 2) = (√X)⁻¹ • ∫ (x : ℝ) in √X * 0..√X * 1, rexp (-x ^ 2)
  simp only [mul_pow, sq_sqrt h.le] at this
  --> this : ∫ (x : ℝ) in 0..1, rexp (-(X * x ^ 2)) = (√X)⁻¹ • ∫ (x : ℝ) in √X * 0..√X * 1, rexp (-x ^ 2)
  simp [ff, Numerics.boys, Numerics.erf, this]; ring
lemma kv_int {a : ℝ} (h : 0 < a) (c) : HI (fun x => gs a c x * ‖x‖⁻¹) (vol a * kv a (‖c‖^2)) := by
  refine (coul_gen h (g := fun s => exp (-(a*‖c‖^2)*s)) (by fun_prop) (gs_cont a c) (fun _ => (gs_pos ..).le) fun t =>
    (gs2_int (by positivity) c 0).cg (fun _ => rfl) ?_).cg (fun _ => rfl) ?_
  --> t : ℝ
  --> ⊢ vol (a + t ^ 2) * rexp (-(a * ‖c‖ ^ 2) * (t ^ 2 / (a + t ^ 2))) = gs (a * t ^ 2 / (a + t ^ 2)) 0 c * vol (a + t ^ 2)
  · simp only [gs, sub_zero]; rw [mul_comm]; congr 2; /-> ⊢ -(a * ‖c‖ ^ 2) * (t ^ 2 / (a + t ^ 2)) = -(a * t ^ 2 / (a + t ^ 2)) * ‖c‖ ^ 2 -/ ring
  --> ⊢ vol a * kv a (‖c‖ ^ 2) = vol a * √a * (2 / √π) * ∫ (v : ℝ) in 0..1, rexp (-(a * ‖c‖ ^ 2) * v ^ 2)
  · simp [kv, ff, Numerics.boys, mul_assoc]
lemma kr_int {a : ℝ} (h : 0 < a) (c) : HI (fun x => gs a c x * ‖x‖) (vol a * kr a (‖c‖^2)) := by
  refine (coul_gen h (g := fun s => exp (-(a*‖c‖^2)*s) * (3*(1-s)/2+a*‖c‖^2*(1-s)^2)/a) (u := fun x => gs a c x * ‖x‖^2) (by fun_prop) (by fun_prop)
    (fun _ => mul_nonneg (gs_pos ..).le (sq_nonneg _)) fun t => ?_).cg (fun x => by field_simp) ?_
  --> t : ℝ
  --> ⊢ HI (fun x => gs a c x * ‖x‖ ^ 2 * gs (t ^ 2) 0 x) (vol (a + t ^ 2) * (rexp (-(a * ‖c‖ ^ 2) * (t ^ 2 / (a + t ^ 2))) * (3 * (1 - t ^ 2 / (a + t ^ 2)) / 2 + a * ‖c‖ ^ 2 * (1 - t ^ 2 / (a + t ^ 2)) ^ 2) / a))
  · have p : 0 < a+t^2 := by positivity
    refine ((mom3 p (mid a c (t^2) 0) 0 0).2.1.mul (gs (a*t^2/(a+t^2)) 0 c)).cg (fun x => ?_) ?_
    --> x : Space
    --> ⊢ gs a c x * ‖x‖ ^ 2 * gs (t ^ 2) 0 x = gs (a * t ^ 2 / (a + t ^ 2)) 0 c * (‖x - 0‖ ^ 2 * gs (a + t ^ 2) (mid a c (t ^ 2) 0) x)
    · rw [sub_zero]; /-> ⊢ gs a c x * ‖x‖ ^ 2 * gs (t ^ 2) 0 x = gs (a * t ^ 2 / (a + t ^ 2)) 0 c * (‖x‖ ^ 2 * …) -/ linear_combination ‖x‖^2 * gs_mul p c 0 x
    --> ⊢ vol (a + t ^ 2) * … = gs (a * t ^ 2 / (a + t ^ 2)) 0 c * ((‖mid a c (t ^ 2) 0 - 0‖ ^ 2 + 3 / (2 * (a + t ^ 2))) * vol (a + t ^ 2))
    · rw [show gs (a*t^2/(a+t^2)) 0 c = exp (-(a*‖c‖^2)*(t^2/(a+t^2))) by simp only [gs, sub_zero]; congr 1; /-> ⊢ -(a * t ^ 2 / (a + t ^ 2)) * ‖c‖ ^ 2 = -(a * ‖c‖ ^ 2) * (t ^ 2 / (a + t ^ 2)) -/ ring]
      --> ⊢ … = rexp (-(a * ‖c‖ ^ 2) * (t ^ 2 / (a + t ^ 2))) * …
      generalize exp _ = e
      --> e : ℝ  ⊢ vol (a + t ^ 2) * (e * … / a) = e * …
      simp [nsq]; field_simp; /-> ⊢ vol (a + t ^ 2) * e * (a + t ^ 2 - t ^ 2) * ((a + t ^ 2) * 3 + a * (a + t ^ 2 - t ^ 2) * 2 * (c.ofLp 0 ^ 2 + c.ofLp 1 ^ 2 + c.ofLp 2 ^ 2)) = a * vol (a + t ^ 2) * e * (a ^ 2 * 2 * (c.ofLp 0 ^ 2 + c.ofLp 1 ^ 2 + c.ofLp 2 ^ 2) + (a + t ^ 2) * 3) -/ ring
  --> ⊢ vol a * kr a (‖c‖ ^ 2) = vol a * √a * (2 / √π) * ∫ (v : ℝ) in 0..1, rexp (-(a * ‖c‖ ^ 2) * v ^ 2) * (3 * (1 - v ^ 2) / 2 + a * ‖c‖ ^ 2 * (1 - v ^ 2) ^ 2) / a
  · unfold kr ff; generalize a*‖c‖^2 = X
    --> X : ℝ
    --> ⊢ vol a * (((X + 1 / 2) * (2 / √π * Numerics.boys 0 X) + rexp (-X) / √π) / √a) = vol a * √a * (2 / √π) * ∫ (v : ℝ) in 0..1, rexp (-X * v ^ 2) * (3 * (1 - v ^ 2) / 2 + X * (1 - v ^ 2) ^ 2) / a
    have d (v : ℝ) (_ : v ∈ Set.uIcc (0:ℝ) 1) : HasDerivAt (fun v => (X+1/2)*(∫ u in (0:ℝ)..v, exp (-X*u^2)) + (v-v^3/2)*exp (-X*v^2))
        (exp (-X*v^2) * (3*(1-v^2)/2+X*(1-v^2)^2)) v :=
      ((((show Continuous fun u : ℝ => exp (-X*u^2) by fun_prop).integral_hasStrictDerivAt 0 v).hasDerivAt.const_mul _).add
        (((hasDerivAt_id' v).fun_sub ((hasDerivAt_pow 3 v).div_const 2)).mul ((hasDerivAt_pow 2 v).const_mul (-X)).exp)).congr_deriv (by simp; /-> v : ℝ;  x✝ : v ∈ Set.uIcc 0 1  ⊢ (X + 2⁻¹) * rexp (-(X * v ^ 2)) + ((1 - 3 * v ^ 2 / 2) * rexp (-(X * v ^ 2)) + -((v - v ^ 3 / 2) * (rexp (-(X * v ^ 2)) * (X * (2 * v))))) = rexp (-(X * v ^ 2)) * … -/ ring)
    rw [intervalIntegral.integral_div, intervalIntegral.integral_eq_sub_of_hasDerivAt d (Continuous.intervalIntegrable (by fun_prop) _ _)]
    --> ⊢ … = vol a * √a * (2 / √π) * ((((X + 1 / 2) * ∫ (u : ℝ) in 0..1, rexp (-X * u ^ 2)) + (1 - 1 ^ 3 / 2) * rexp (-X * 1 ^ 2) - (((X + 1 / 2) * ∫ (u : ℝ) in 0..0, rexp (-X * u ^ 2)) + (0 - 0 ^ 3 / 2) * rexp (-X * 0 ^ 2))) / a)
    have ap := sqrt_pos.2 h
    --> ap : 0 < √a
    simp [Numerics.boys]; field_simp; rw [sq_sqrt h.le]; /-> ⊢ vol a * (((X * 2 + 1) * ∫ (t : ℝ) in 0..1, rexp (-(X * t ^ 2))) + rexp (-X)) * a = vol a * a * (((X * 2 + 1) * ∫ (t : ℝ) in 0..1, rexp (-(X * t ^ 2))) + rexp (-X) * (2 - 1)) -/ ring
def Ker (K : ℝ → ℝ) (k : ℝ → ℝ → ℝ) : Prop := Measurable K ∧ ∀ a, 0 < a → ∀ c, HI (fun x => gs a c x * K ‖x‖) (vol a * k a (‖c‖^2))
lemma ker_v : Ker (·⁻¹) kv := ⟨by fun_prop, fun _ => kv_int⟩
lemma ker_r : Ker (·) kr := ⟨by fun_prop, fun _ => kr_int⟩
lemma ker_1 : Ker (fun _ => 1) (fun _ _ => 1) := ⟨by fun_prop, fun _ h c => by simpa using gs_int h c⟩
abbrev S2 := Space × Space
lemma two_int {p q : ℝ} (hp : 0 < p) (hq : 0 < q) (P Q) {K : Space → ℝ} (hK : Measurable K) {v}
    (h : HI (fun r => gs (p*q/(p+q)) (P-Q) r * K r) v) :
    HI (fun z : S2 => gs p P z.1 * gs q Q z.2 * K (z.1-z.2)) (vol (p+q) * v) := by
  have i (r) : HI (fun y => gs p (P-r) y * gs q Q y) (vol (p+q) * gs (p*q/(p+q)) (P-Q) r) :=
    (gs2_int (add_pos hp hq) (P-r) Q).cg (fun _ => rfl) (by rw [mul_comm, gs_symm]; /-> r : Space  ⊢ gs (p * q / (p + q)) r (P - Q) * vol (p + q) = gs (p * q / (p + q)) Q (P - r) * vol (p + q) -/ simp only [gs, sub_right_comm P])
  have I : Integrable (fun z : S2 => gs p (P-z.1) z.2 * gs q Q z.2 * K z.1) := by
    refine (integrable_prod_iff (Measurable.aestronglyMeasurable (by unfold gs; fun_prop))).2 ⟨.of_forall fun r => (i r).1.mul_const (K r), ?_⟩
    --> ⊢ Integrable (fun x => ∫ (y : Space), ‖gs p (P - (x, y).1) (x, y).2 * gs q Q (x, y).2 * K (x, y).1‖) volume
    convert h.1.norm.const_mul (vol (p+q)) using 2 with r
    --> r : Space
    --> ⊢ ∫ (y : Space), ‖gs p (P - (r, y).1) (r, y).2 * gs q Q (r, y).2 * K (r, y).1‖ = vol (p + q) * ‖gs (p * q / (p + q)) (P - Q) r * K r‖
    simp only [norm_mul, norm_of_nonneg (gs_pos ..).le, integral_mul_const, (i r).2]; /-> ⊢ vol (p + q) * gs (p * q / (p + q)) (P - Q) r * ‖K r‖ = vol (p + q) * (gs (p * q / (p + q)) (P - Q) r * ‖K r‖) -/ ring
  have : HI _ (vol (p+q) * v) := ⟨I, by
    --> ⊢ ∫ (x : S2), gs p (P - x.1) x.2 * gs q Q x.2 * K x.1 = vol (p + q) * v
    erw [integral_prod _ I]; simp only [integral_mul_const, (i _).2]; /-> ⊢ ∫ (x : Space), vol (p + q) * gs (p * q / (p + q)) (P - Q) x * K x = vol (p + q) * v -/ simp only [mul_assoc, integral_const_mul, h.2]⟩
  --> this : HI (fun z => gs p (P - z.1) z.2 * gs q Q z.2 * K z.1) (vol (p + q) * v)
  refine (this.comp (measurePreserving_sub_prod volume volume)).cg (fun z => ?_) rfl
  --> z : Space × Space
  --> ⊢ … = gs p (P - (z.1 - z.2, z.2).1) (z.1 - z.2, z.2).2 * gs q Q (z.1 - z.2, z.2).2 * K (z.1 - z.2, z.2).1
  simp only [gs]; /-> ⊢ rexp (-p * ‖z.1 - P‖ ^ 2) * rexp (-q * ‖z.2 - Q‖ ^ 2) * K (z.1 - z.2) = rexp (-p * ‖z.2 - (P - (z.1 - z.2))‖ ^ 2) * rexp (-q * ‖z.2 - Q‖ ^ 2) * K (z.1 - z.2) -/ rw [show z.2-(P-(z.1-z.2)) = z.1-P by abel]
def two (k : ℝ → ℝ → ℝ) (p q d a : ℝ) : ℝ := let m := p*q/(p+q); vol (p+q) * vol (m+a) * exp (-(m*a/(m+a))*d) * k (m+a) ((m/(m+a))^2*d)
lemma Ker.two {K k} (h : Ker K k) {p q a : ℝ} (hp : 0 < p) (hq : 0 < q) (ha : 0 ≤ a) (P Q) :
    HI (fun z : S2 => gs p P z.1 * gs q Q z.2 * gs a z.2 z.1 * K ‖z.1-z.2‖) (two k p q (‖P-Q‖^2) a) := by
  have s : 0 < p*q/(p+q)+a := by positivity
  refine (two_int hp hq P Q (K := fun r => gs a 0 r * K ‖r‖) (by have := h.1; /-> this : Measurable K  ⊢ Measurable fun r => gs a 0 r * K ‖r‖ -/ fun_prop)
    (((h.2 _ s (mid (p*q/(p+q)) (P-Q) a 0)).mul (gs (p*q/(p+q)*a/(p*q/(p+q)+a)) 0 (P-Q))).cg (fun x => by rw [← mul_assoc, gs_mul s, mul_assoc]) rfl)).cg
    (fun z => by simp [gs, mul_assoc]) ?_
  --> ⊢ H7.two k p q (‖P - Q‖ ^ 2) a = vol (p + q) * (gs (p * q / (p + q) * a / (p * q / (p + q) + a)) 0 (P - Q) * (vol (p * q / (p + q) + a) * k (p * q / (p + q) + a) (‖mid (p * q / (p + q)) (P - Q) a 0‖ ^ 2)))
  simp only [H7.two, gs, sub_zero]; generalize p*q/(p+q) = m
  --> m : ℝ
  --> ⊢ vol (p + q) * vol (m + a) * rexp (-(m * a / (m + a)) * ‖P - Q‖ ^ 2) * k (m + a) ((m / (m + a)) ^ 2 * ‖P - Q‖ ^ 2) = vol (p + q) * (rexp (-(m * a / (m + a)) * ‖P - Q‖ ^ 2) * (vol (m + a) * k (m + a) (‖mid m (P - Q) a 0‖ ^ 2)))
  rw [show ‖mid m (P-Q) a 0‖^2 = (m/(m+a))^2*‖P-Q‖^2 by simp [nsq]; ring]; /-> ⊢ … = vol (p + q) * (… * (vol (m + a) * k (m + a) ((m / (m + a)) ^ 2 * ‖P - Q‖ ^ 2))) -/ ring
def tg (a : ℝ) (c x : Space) : ℝ := (3*a-2*a^2*‖x-c‖^2) * gs a c x
lemma tg_dec {a} (h : 0 < a) (c) : Dec (tg a c) := (gs_dec h c).pmul (by fun_prop)
lemma co_line (x c : Space) (k) : HasDerivAt (fun t : ℝ => (x + t • ee k) k - c k) 1 0 := by
  simpa [ee] using ((hasDerivAt_id' (0:ℝ)).add_const (x k)).congr_of_eventuallyEq (f₁ := HAdd.hAdd (x k)) (.of_forall fun _ => add_comm _ _)
lemma sq_line (x c : Space) (k) : HasDerivAt (fun t : ℝ => ‖x + t • ee k - c‖^2) (2*(x k-c k)) 0 :=
  ((((hasDerivAt_id' (0:ℝ)).smul_const (ee k)).const_add x).sub_const c).norm_sq.congr_deriv (by simp [ee, EuclideanSpace.inner_single_right])
lemma gs_line (a) (x c : Space) (k) : HasDerivAt (fun t : ℝ => gs a c (x + t • ee k)) (-2*a*(x k-c k)*gs a c x) 0 :=
  ((sq_line x c k).const_mul (-a)).exp.congr_deriv (by simp [gs]; /-> ⊢ rexp (-(a * ‖x - c‖ ^ 2)) * (a * (2 * (x.ofLp k - c.ofLp k))) = 2 * a * (x.ofLp k - c.ofLp k) * rexp (-(a * ‖x - c‖ ^ 2)) -/ ring)
def gd (f g : Space → ℝ) (x : Space) : ℝ := (∑ k, Dv (ee k) f x * Dv (ee k) g x)/2
lemma gd_dec {f g} (h : Nice f) (k : Nice g) : Dec (gd f g) := (Dec.sum fun _ _ => (h.dv _).mulp (k.dv _).pol).divc _
lemma gd_nn (f x) : 0 ≤ gd f f x := div_nonneg (sum_nonneg fun _ _ => mul_self_nonneg _) zero_le_two
lemma tg_ibp {a} (h : 0 < a) (c) {f} (hf : Nice f) : ∫ x, gd f (gs a c) x = ∫ x, f x * tg a c x := by
  have H (k) : HI (fun x => Dv (ee k) f x * (-2*a*(x k-c k)*gs a c x) + f x * ((4*a^2*(x k-c k)^2-2*a)*gs a c x)) 0 := by
    have p := (pol_co k).sub (Pol.const (c k))
    --> p : Pol fun x => x.ofLp k - c.ofLp k
    have p1 := ((Pol.const (-2*a)).mul p).mul (gs_pol h.le c)
    --> p1 : Pol fun x => -2 * a * (x.ofLp k - c.ofLp k) * gs a c x
    have d := ((hf.dv (ee k)).mulp p1).add (hf.dec.mulp ((((Pol.const (4*a^2)).mul (p.pow 2)).sub (Pol.const (2*a))).mul (gs_pol h.le c)))
    --> d : Dec fun x => Dv (ee k) f x * (-2 * a * (x.ofLp k - c.ofLp k) * gs a c x) + f x * ((4 * a ^ 2 * (x.ofLp k - c.ofLp k) ^ 2 - 2 * a) * gs a c x)
    exact ⟨d.int, int_deriv (ee k) (fun x => ((hf.line x _ 0).mul (((co_line x c k).const_mul (-2*a)).mul (gs_line a x c k))).congr_deriv (by simp; left; ring)) (hf.dec.mulp p1) d⟩
  refine ((((HI.sum univ fun k _ => H k).mul (1/2)).add (hi (hf.dec.mulp (tg_dec h c).pol).int)).cg (fun x => ?_) (by simp)).2
  --> x : Space
  --> ⊢ gd f (gs a c) x = 1 / 2 * ∑ i, (Dv (ee i) f x * (-2 * a * (x.ofLp i - c.ofLp i) * gs a c x) + f x * ((4 * a ^ 2 * (x.ofLp i - c.ofLp i) ^ 2 - 2 * a) * gs a c x)) + f x * tg a c x
  simp only [gd, gs_dv, tg, dsq, Fin.sum_univ_three]; ring
end H7
end

noncomputable section
namespace H7
open MeasureTheory Finset Filter Topology ComplexConjugate Real
lemma hardy0 {a δ : ℝ} (h : 0 ≤ a) (hd : 0 < δ) (c) {f} (hf : Nice f) : Integrable (fun x => gs a c x * f x^2 / (‖x-c‖^2+δ)) ∧
    ∫ x, gs a c x * f x^2 / (‖x-c‖^2+δ) ≤ ∫ x, gs a c x * (8*gd f f x + 4*a*f x^2) := by
  have pi : Pol (fun x : Space => (‖x-c‖^2+δ)⁻¹) := pol_bdd (Continuous.inv₀ (by fun_prop) fun x => by positivity) δ⁻¹ fun x => by
    --> x : Space  ⊢ ‖(‖x - c‖ ^ 2 + δ)⁻¹‖ ≤ δ⁻¹
    rw [norm_of_nonneg (by positivity)]; gcongr; /-> ⊢ δ ≤ ‖x - c‖ ^ 2 + δ -/ simp
  have g := gs_pol h c
  --> g : Pol (gs a c)
  have I := ((hf.dec.sq.pmul g).mulp pi).int
  --> I : Integrable (fun x => gs a c x * f x ^ 2 * (‖x - c‖ ^ 2 + δ)⁻¹) volume
  have H (k) : HI (fun x => f x * (gs a c x * (‖x-c‖^2+δ)⁻¹ * (2*Dv (ee k) f x*(x k-c k) + f x*(1-2*(x k-c k)^2*(a+(‖x-c‖^2+δ)⁻¹))))) 0 := by
    have p := (pol_co k).sub (Pol.const (c k))
    --> p : Pol fun x => x.ofLp k - c.ofLp k
    have d := hf.dec.mulp ((g.mul pi).mul ((((Pol.const 2).mul (hf.dv (ee k)).pol).mul p).add
      (hf.dec.pol.mul ((Pol.const 1).sub (((Pol.const 2).mul (p.pow 2)).mul ((Pol.const a).add pi))))))
    --> d : Dec fun x => f x * (gs a c x * (‖x - c‖ ^ 2 + δ)⁻¹ * (2 * Dv (ee k) f x * (x.ofLp k - c.ofLp k) + f x * (1 - 2 * (x.ofLp k - c.ofLp k) ^ 2 * (a + (‖x - c‖ ^ 2 + δ)⁻¹))))
    refine ⟨d.int, int_deriv (ee k) (fun x => ?_) (((hf.dec.sq.mulp g).mulp p).mulp pi) d⟩
    --> x : Space
    --> ⊢ HasDerivAt (fun t => f (x + t • ee k) ^ 2 * gs a c (x + t • ee k) * ((x + t • ee k).ofLp k - c.ofLp k) * (‖x + t • ee k - c‖ ^ 2 + δ)⁻¹) (f x * …) 0
    refine (((((hf.line x _ 0).pow 2).mul (gs_line a x c k)).mul (co_line x c k)).mul (((sq_line x c k).add_const δ).inv (by positivity))).congr_deriv ?_
    simp; field_simp; /-> ⊢ f x * gs a c x * ((2 * (x.ofLp k - c.ofLp k) * (Dv (ee k) f x + -(f x * a * (x.ofLp k - c.ofLp k))) + f x) * (‖x - c‖ ^ 2 + δ) + -(2 * f x * (x.ofLp k - c.ofLp k) ^ 2)) = f x * gs a c x * (… * (‖x - c‖ ^ 2 + δ) + f x * (‖x - c‖ ^ 2 + δ - 2 * (x.ofLp k - c.ofLp k) ^ 2 * (a * (‖x - c‖ ^ 2 + δ) + 1))) -/ ring
  refine ⟨I, le_trans ((hi I).le (((HI.sum univ fun k _ => H k).mul 2).add
    (hi ((((gd_dec hf hf).pmul (Pol.const 8)).add (hf.dec.sq.pmul (Pol.const (4*a)))).pmul g).int)) fun x => ?_) (by simp)⟩
  --> x : Space
  --> ⊢ gs a c x * f x ^ 2 * (‖x - c‖ ^ 2 + δ)⁻¹ ≤ 2 * ∑ i, f x * (gs a c x * (‖x - c‖ ^ 2 + δ)⁻¹ * (2 * Dv (ee i) f x * (x.ofLp i - c.ofLp i) + f x * (1 - 2 * (x.ofLp i - c.ofLp i) ^ 2 * (a + (‖x - c‖ ^ 2 + δ)⁻¹)))) + …
  have r0 : 0 ≤ (‖x-c‖^2+δ)⁻¹ := by positivity
  have r1 : 0 ≤ 1-‖x-c‖^2*(‖x-c‖^2+δ)⁻¹ := by rw [sub_nonneg, mul_inv_le_iff₀ (by positivity)]; /-> ⊢ ‖x - c‖ ^ 2 ≤ 1 * (‖x - c‖ ^ 2 + δ) -/ linarith
  generalize (‖x-c‖^2+δ)⁻¹ = r at *
  --> r : ℝ;  r0 : 0 ≤ r;  r1 : 0 ≤ 1 - ‖x - c‖ ^ 2 * r
  --> ⊢ gs a c x * f x ^ 2 * r ≤ 2 * ∑ i, f x * (gs a c x * r * (… + f x * (1 - 2 * (x.ofLp i - c.ofLp i) ^ 2 * (a + r)))) + …
  have := (gs_pos a c x).le
  --> this : 0 ≤ gs a c x
  have : 0 ≤ gs a c x * (∑ k, (2*Dv (ee k) f x+f x*r*(x k-c k))^2 + f x^2*(5*r+4*a)*(1-‖x-c‖^2*r)) := by positivity
  simp only [gd, dsq, Fin.sum_univ_three] at this ⊢; /-> this : 0 ≤ gs a c x * ((2 * Dv (ee 0) f x + f x * r * (x.ofLp 0 - c.ofLp 0)) ^ 2 + (2 * Dv (ee 1) f x + f x * r * (x.ofLp 1 - c.ofLp 1)) ^ 2 + (2 * Dv (ee 2) f x + f x * r * (x.ofLp 2 - c.ofLp 2)) ^ 2 + f x ^ 2 * (5 * r + 4 * a) * (1 - ((x.ofLp 0 - c.ofLp 0) ^ 2 + (x.ofLp 1 - c.ofLp 1) ^ 2 + (x.ofLp 2 - c.ofLp 2) ^ 2) * r))  ⊢ (long) -/ linarith
lemma hardy {a : ℝ} (h : 0 ≤ a) (c) {f} (hf : Nice f) : Integrable (fun x => gs a c x * f x^2 / ‖x-c‖^2) ∧
    ∫ x, gs a c x * f x^2 / ‖x-c‖^2 ≤ ∫ x, gs a c x * (8*gd f f x + 4*a*f x^2) := by
  have H (n : ℕ) := hardy0 h (δ := 1/(n+1)) (by positivity) c hf
  --> H : ∀ (n : ℕ), Integrable (fun x => gs a c x * f x ^ 2 / (‖x - c‖ ^ 2 + 1 / (↑n + 1))) volume ∧ ∫ (x : Space), gs a c x * f x ^ 2 / (‖x - c‖ ^ 2 + 1 / (↑n + 1)) ≤ ∫ (x : Space), gs a c x * (8 * gd f f x + 4 * a * f x ^ 2)
  have g (x) := (gs_pos a c x).le
  --> g : ∀ (x : Space), 0 ≤ gs a c x
  have fc := hf.dec.1
  --> fc : Continuous f
  have m : AEStronglyMeasurable (fun x => gs a c x * f x^2 / ‖x-c‖^2) := Measurable.aestronglyMeasurable (by fun_prop)
  have n0 : 0 ≤ᵐ[volume] fun x => gs a c x * f x^2 / ‖x-c‖^2 := .of_forall fun x => by have := g x; /-> x : Space;  this : 0 ≤ gs a c x  ⊢ 0 x ≤ (fun x => gs a c x * f x ^ 2 / ‖x - c‖ ^ 2) x -/ positivity
  have L : ∫⁻ x, ENNReal.ofReal (gs a c x * f x^2 / ‖x-c‖^2) ≤ .ofReal (∫ x, gs a c x * (8*gd f f x + 4*a*f x^2)) := by
    refine le_of_tendsto' (lintegral_tendsto_of_tendsto_of_monotone (f := fun (n : ℕ) x => .ofReal (gs a c x * f x^2 / (‖x-c‖^2+1/(n+1))))
      (fun n => by fun_prop) (.of_forall fun x i j hij => by have := g x; dsimp only; gcongr) ?_) fun n => ?_
    --> ⊢ ∀ᵐ (x : Space), Tendsto (fun n => ENNReal.ofReal (gs a c x * f x ^ 2 / (‖x - c‖ ^ 2 + 1 / (↑n + 1)))) atTop (𝓝 (ENNReal.ofReal (gs a c x * f x ^ 2 / ‖x - c‖ ^ 2)))
    · filter_upwards [Measure.ae_ne volume c] with x hx
      --> x : Space;  hx : x ≠ c
      refine ENNReal.tendsto_ofReal (tendsto_const_nhds.div ?_ (by simpa [sub_eq_zero]))
      --> ⊢ Tendsto (fun n => ‖x - c‖ ^ 2 + 1 / (↑n + 1)) atTop (𝓝 (‖x - c‖ ^ 2))
      simpa using tendsto_one_div_add_atTop_nhds_zero_nat.const_add (‖x-c‖^2)
    --> n : ℕ  ⊢ ∫⁻ (x : Space), ENNReal.ofReal (gs a c x * f x ^ 2 / (‖x - c‖ ^ 2 + 1 / (↑n + 1))) ≤ …
    · rw [← ofReal_integral_eq_lintegral_ofReal (H n).1 (.of_forall fun x => by have := g x; /-> x : Space;  this : 0 ≤ gs a c x  ⊢ 0 x ≤ (fun x => gs a c x * f x ^ 2 / (‖x - c‖ ^ 2 + 1 / (↑n + 1))) x -/ positivity)]
      --> ⊢ ENNReal.ofReal (∫ (x : Space), gs a c x * f x ^ 2 / (‖x - c‖ ^ 2 + 1 / (↑n + 1))) ≤ …
      exact ENNReal.ofReal_le_ofReal (H n).2
  refine ⟨⟨m, (hasFiniteIntegral_iff_ofReal n0).2 (L.trans_lt (by simp))⟩, ?_⟩
  --> ⊢ ∫ (x : Space), gs a c x * f x ^ 2 / ‖x - c‖ ^ 2 ≤ ∫ (x : Space), gs a c x * (8 * gd f f x + 4 * a * f x ^ 2)
  rw [integral_eq_lintegral_of_nonneg_ae n0 m]
  --> ⊢ (∫⁻ (a_1 : Space), ENNReal.ofReal (gs a c a_1 * f a_1 ^ 2 / ‖a_1 - c‖ ^ 2)).toReal ≤ …
  exact ENNReal.toReal_le_of_le_ofReal (integral_nonneg fun x => by have := g x; have := gd_nn f x; positivity) L
lemma coul_int {f : Space → ℝ} (hf : Nice f) (c) : Integrable (fun x => ‖x-c‖⁻¹ * f x^2) := by
  have fc := hf.dec.1
  --> fc : Continuous f
  refine ((hardy le_rfl c hf).1.add hf.dec.sq.int).mono' (Measurable.aestronglyMeasurable (by fun_prop)) (.of_forall fun x => ?_)
  --> x : Space
  --> ⊢ ‖‖x - c‖⁻¹ * f x ^ 2‖ ≤ ((fun x => gs 0 c x * f x ^ 2 / ‖x - c‖ ^ 2) + fun x => f x ^ 2) x
  rw [norm_of_nonneg (by positivity)]; simp [div_eq_mul_inv, ← inv_pow]
  --> ⊢ ‖x - c‖⁻¹ * f x ^ 2 ≤ f x ^ 2 * ‖x - c‖⁻¹ ^ 2 + f x ^ 2
  nlinarith [sq_nonneg (f x), sq_nonneg (f x*(‖x-c‖⁻¹-1/2))]
section
variable {X Y : Type} [MeasurableSpace X] [MeasurableSpace Y] {μ : Measure X} {ν : Measure Y} [IsProbabilityMeasure μ] [IsProbabilityMeasure ν]
def BM (f : X → ℝ) : Prop := Measurable f ∧ ∃ C, ∀ x, ‖f x‖ ≤ C
lemma BM.int {f : X → ℝ} (h : BM f) : Integrable f μ := by
  obtain ⟨m, C, h⟩ := h; exact (integrable_const C).mono' m.aestronglyMeasurable (.of_forall h)
lemma BM.comp {f : X → ℝ} (h : BM f) (e : Y → X) (he : Measurable e := by fun_prop) : BM (fun y => f (e y)) := by
  obtain ⟨m, C, h⟩ := h; exact ⟨m.comp he, C, fun _ => h _⟩
lemma BM.sq {f : X → ℝ} (h : BM f) : BM (fun x => f x^2) := by
  obtain ⟨m, C, h⟩ := h; exact ⟨by fun_prop, C^2, fun x => by grw [norm_pow, h]⟩
lemma BM.sub {f g : X → ℝ} (h : BM f) (k : BM g) : BM (fun x => f x - g x) := by
  obtain ⟨m, C, h⟩ := h; obtain ⟨n, D, k⟩ := k; exact ⟨by fun_prop, C+D, fun x => by grw [norm_sub_le, h, k]⟩
lemma BM.add {f g : X → ℝ} (h : BM f) (k : BM g) : BM (fun x => f x + g x) := by
  obtain ⟨m, C, h⟩ := h; obtain ⟨n, D, k⟩ := k; exact ⟨by fun_prop, C+D, fun x => by grw [norm_add_le, h, k]⟩
lemma BM.av {f : X × Y → ℝ} (h : BM f) (ν : Measure Y) [IsProbabilityMeasure ν] : BM (fun x => ∫ y, f (x,y) ∂ν) := by
  obtain ⟨m, C, h⟩ := h
  exact ⟨m.stronglyMeasurable.integral_prod_right'.measurable, C, fun x => (norm_integral_le_of_norm_le_const (.of_forall fun _ => h _)).trans (by simp)⟩
lemma BM.var {f : X → ℝ} (h : BM f) (c) : ∫ x, (f x-c)^2 ∂μ = ∫ x, f x^2 ∂μ - 2*(∫ x, f x ∂μ)*c + c^2 := by
  simp only [sub_sq]
  --> ⊢ ∫ (x : X), f x ^ 2 - 2 * f x * c + c ^ 2 ∂μ = ∫ (x : X), f x ^ 2 ∂μ - (2 * ∫ (x : X), f x ∂μ) * c + c ^ 2
  have := ((h.int (μ := μ)).const_mul 2).mul_const c
  --> this : Integrable (fun x => 2 * f x * c) μ
  rw [integral_add (by exact h.sq.int.sub this) (by simp), integral_sub h.sq.int this]; /-> ⊢ ∫ (a : X), f a ^ 2 ∂μ - ∫ (a : X), 2 * f a * c ∂μ + ∫ (a : X), c ^ 2 ∂μ = … -/ simp [integral_mul_const, integral_const_mul]
def Poin (μ : Measure X) (f e : X → ℝ) : Prop := ∫ x, f x^2 ∂μ - (∫ x, f x ∂μ)^2 ≤ ∫ x, e x ∂μ
lemma poin_prod {f a b : X × Y → ℝ} (hf : BM f) (ha : BM a) (hb : BM b) (h1 : ∀ y, Poin μ (fun x => f (x,y)) (fun x => a (x,y)))
    (h2 : ∀ x, Poin ν (fun y => f (x,y)) (fun y => b (x,y))) : Poin (μ.prod ν) f (fun z => a z + b z) := …  -- left out, as it's proved elsewhere
end
def gm (a c : ℝ) : Measure ℝ := ProbabilityTheory.gaussianReal c (1/(2*a)).toNNReal
instance (a c) : IsProbabilityMeasure (gm a c) := by unfold gm; infer_instance
lemma gm_int {a : ℝ} (h : 0 < a) (c) (f : ℝ → ℝ) : ∫ x, f x ∂gm a c = (∫ x, exp (-a*(x-c)^2) * f x) / √(π/a) := by
  rw [gm, ProbabilityTheory.integral_gaussianReal_eq_integral_smul (by simpa), ← integral_div]
  --> ⊢ ∫ (x : ℝ), ProbabilityTheory.gaussianPDFReal c (1 / (2 * a)).toNNReal x • f x = ∫ (a_1 : ℝ), rexp (-a * (a_1 - c) ^ 2) * f a_1 / √(π / a)
  congr 1; ext x
  --> x : ℝ
  --> ⊢ ProbabilityTheory.gaussianPDFReal c (1 / (2 * a)).toNNReal x • f x = rexp (-a * (x - c) ^ 2) * f x / √(π / a)
  rw [ProbabilityTheory.gaussianPDFReal, coe_toNNReal _ (by positivity), show 2*π*(1/(2*a)) = π/a by field_simp,
    show -(x-c)^2/(2*(1/(2*a))) = -a*(x-c)^2 by field_simp, smul_eq_mul]; /-> ⊢ (√(π / a))⁻¹ * rexp (-a * (x - c) ^ 2) * f x = rexp (-a * (x - c) ^ 2) * f x / √(π / a) -/ ring
lemma poin1 {a : ℝ} (h : 0 < a) (c) {f g : ℝ → ℝ} (hf : BM f) (hg : BM g) (gc : Continuous g) (hd : ∀ x, HasDerivAt f (g x) x) :
    Poin (gm a c) f (fun x => g x^2/(2*a)) := by
  obtain ⟨G, hG, G0⟩ : ∃ G : ℝ → ℝ, (∀ x, HasDerivAt G (g x^2) x) ∧ G 0 = 0 :=
    ⟨_, fun x => ((gc.pow 2).integral_hasStrictDerivAt 0 x).hasDerivAt, by simp⟩
  obtain ⟨C, hC⟩ := hg.sq.2
  --> C : ℝ;  hC : ∀ (x : ℝ), ‖(fun x => g x ^ 2) x‖ ≤ C
  have C0 := (norm_nonneg _).trans (hC 0)
  --> C0 : 0 ≤ C
  have Gb (x) : ‖G x‖ ≤ C*‖x‖ := by
    simpa [G0] using convex_univ.norm_image_sub_le_of_norm_hasDerivWithin_le (fun x _ => (hG x).hasDerivWithinAt) (fun x _ => hC x) (x := 0) (y := x) trivial trivial
  have Gc : Continuous G := continuous_iff_continuousAt.2 fun x => (hG x).continuousAt
  have Gp : Pol G := ⟨Gc, 1, C, C0, fun x => by nlinarith [Gb x]⟩
  have pw (x y) : (f x-f y)^2 ≤ (x-y)*(G x-G y) := by
    wlog l : y < x generalizing x y
    --> this : ∀ (x y : ℝ), y < x → (f x - f y) ^ 2 ≤ (x - y) * (G x - G y);  l : ¬y < x
    · rcases (not_lt.1 l).eq_or_lt with rfl | l
      --> l : ¬x < x  ⊢ (f x - f x) ^ 2 ≤ (x - x) * (G x - G x)
      · simp
      --> l : x < y
      · linarith [this y x l]
    --> l : y < x
    have := monotone_of_hasDerivAt_nonneg (fun t => (((hG t).const_mul ((x-y)^2)).fun_sub ((hd t).const_mul (2*(x-y)*(f x-f y)))).fun_add
      ((hasDerivAt_id' t).const_mul ((f x-f y)^2))) (fun t => by dsimp; linarith [sq_nonneg ((x-y)*g t-(f x-f y))]) l.le
    --> this : (fun i => (x - y) ^ 2 * G i - 2 * (x - y) * (f x - f y) * f i + (f x - f y) ^ 2 * i) y ≤ (fun i => (x - y) ^ 2 * G i - 2 * (x - y) * (f x - f y) * f i + (f x - f y) ^ 2 * i) x
    apply le_of_mul_le_mul_left _ (sub_pos.2 l); dsimp only at this; /-> this : (x - y) ^ 2 * G y - 2 * (x - y) * (f x - f y) * f y + (f x - f y) ^ 2 * y ≤ (x - y) ^ 2 * G x - 2 * (x - y) * (f x - f y) * f x + (f x - f y) ^ 2 * x  ⊢ (x - y) * (f x - f y) ^ 2 ≤ (x - y) * ((x - y) * (G x - G y)) -/ linarith
  have x2 : MemLp (fun x : ℝ => x) 2 (gm a c) := ProbabilityTheory.memLp_id_gaussianReal 2
  have G2 : MemLp G 2 (gm a c) := x2.of_le_mul Gc.aestronglyMeasurable (.of_forall Gb)
  have y2 : MemLp (fun x : ℝ => x-c) 2 (gm a c) := x2.sub (memLp_const c)
  have m0 : ∫ x, x-c ∂gm a c = 0 := by rw [integral_sub (x2.integrable one_le_two) (by simp)]; /-> ⊢ ∫ (a : ℝ), a ∂gm a c - ∫ (a : ℝ), c ∂gm a c = 0 -/ simp [gm]
  have st : ∫ x, (x-c)*G x ∂gm a c = ∫ x, g x^2/(2*a) ∂gm a c := by
    have w : Dec (fun x : ℝ => exp (-a*(x-c)^2)) := by
      simpa [gs, ← sub_smul, norm_smul, ee] using (gs_dec h (c • ee 0)).cmp (e := fun x : ℝ => x • ee 0) (by fun_prop) 1 le_rfl (by simp [norm_smul, ee])
    have d1 := w.mulp ((Pol.id.sub (Pol.const c)).mul Gp)
    --> d1 : Dec fun x => rexp (-a * (x - c) ^ 2) * ((x - c) * G x)
    have d2 : Dec fun x => exp (-a*(x-c)^2) * (g x^2/(2*a)) := w.mulp ((pol_bdd (gc.pow 2) C hC).mul (Pol.const (2*a)⁻¹))
    rw [gm_int h, gm_int h]; congr 1
    --> ⊢ ∫ (x : ℝ), rexp (-a * (x - c) ^ 2) * ((x - c) * G x) = ∫ (x : ℝ), rexp (-a * (x - c) ^ 2) * (g x ^ 2 / (2 * a))
    rw [← sub_eq_zero, ← integral_sub d1.int d2.int]
    --> ⊢ ∫ (a_1 : ℝ), rexp (-a * (a_1 - c) ^ 2) * ((a_1 - c) * G a_1) - rexp (-a * (a_1 - c) ^ 2) * (g a_1 ^ 2 / (2 * a)) = 0
    refine int_deriv (1:ℝ) (fun x => ?_) ((w.mulp Gp).divc (-2*a)) (d1.sub d2)
    --> x : ℝ
    --> ⊢ HasDerivAt (fun t => rexp (-a * (x + t • 1 - c) ^ 2) * G (x + t • 1) / (-2 * a)) (rexp (-a * (x - c) ^ 2) * ((x - c) * G x) - rexp (-a * (x - c) ^ 2) * (g x ^ 2 / (2 * a))) 0
    simp only [smul_eq_mul, mul_one]
    --> ⊢ HasDerivAt (fun t => rexp (-a * (x + t - c) ^ 2) * G (x + t) / (-2 * a)) … 0
    exact (HasDerivAt.comp_const_add x 0 ((((((hasDerivAt_id' _).sub_const c).fun_pow 2).const_mul (-a)).exp.fun_mul (hG _)).div_const (-2*a))).congr_deriv (by simp; field_simp; /-> ⊢ -(-(a * (x - c) * 2 * G x) + g x ^ 2) = a * (x - c) * 2 * G x - g x ^ 2 -/ ring)
  unfold Poin; rw [← st]
  --> ⊢ ∫ (x : ℝ), f x ^ 2 ∂gm a c - (∫ (x : ℝ), f x ∂gm a c) ^ 2 ≤ ∫ (x : ℝ), (x - c) * G x ∂gm a c
  have P : IsProbabilityMeasure (gm a c) := inferInstance
  generalize gm a c = μ at *
  --> μ : Measure ℝ;  x2 : MemLp (fun x => x) 2 μ;  G2 : MemLp G 2 μ;  y2 : MemLp (fun x => x - c) 2 μ
  --> m0 : ∫ (x : ℝ), x - c ∂μ = 0;  st : ∫ (x : ℝ), (x - c) * G x ∂μ = ∫ (x : ℝ), g x ^ 2 / (2 * a) ∂μ
  --> P : IsProbabilityMeasure μ
  --> ⊢ ∫ (x : ℝ), f x ^ 2 ∂μ - (∫ (x : ℝ), f x ∂μ) ^ 2 ≤ ∫ (x : ℝ), (x - c) * G x ∂μ
  let _ : MeasureSpace ℝ := ⟨μ⟩
  have o : HI (fun _ : ℝ => (1:ℝ)) 1 := ⟨integrable_const (μ := μ) _, show ∫ _, (1:ℝ) ∂μ = 1 by simp⟩
  --> o : HI (fun x => 1) 1
  have f1 := hi (hf.int (μ := μ)); have f2 := hi (hf.sq.int (μ := μ))
  --> f1 : HI f (∫ (x : ℝ), f x);  f2 : HI (fun x => f x ^ 2) (∫ (x : ℝ), f x ^ 2)
  have g1 := hi (f := G) (G2.integrable one_le_two)
  --> g1 : HI G (∫ (x : ℝ), G x)
  have y1 : HI (fun x : ℝ => x-c) 0 := ⟨y2.integrable one_le_two, m0⟩
  have yg := hi (f := fun x => (x-c)*G x) (y2.integrable_mul G2)
  --> yg : HI (fun x => (x - c) * G x) (∫ (x : ℝ), (x - c) * G x)
  have := (((f2.prod o).add (o.prod f2)).sub ((f1.prod f1).mul 2)).le ((((yg.prod o).add (o.prod yg)).sub (y1.prod g1)).sub (g1.prod y1))
    fun z => by linarith [pw z.1 z.2]
  --> this : ((∫ (x : ℝ), f x ^ 2) * 1 + 1 * ∫ (x : ℝ), f x ^ 2) - 2 * ((∫ (x : ℝ), f x) * ∫ (x : ℝ), f x) ≤ (((∫ (x : ℝ), (x - c) * G x) * 1 + 1 * ∫ (x : ℝ), (x - c) * G x) - 0 * ∫ (x : ℝ), G x) - (∫ (x : ℝ), G x) * 0
  rw [show (volume : Measure ℝ) = μ from rfl] at this; /-> this : (∫ (x : ℝ), f x ^ 2 ∂μ) * 1 + 1 * ∫ (x : ℝ), f x ^ 2 ∂μ - 2 * ((∫ (x : ℝ), f x ∂μ) * ∫ (x : ℝ), f x ∂μ) ≤ (∫ (x : ℝ), (x - c) * G x ∂μ) * 1 + 1 * ∫ (x : ℝ), (x - c) * G x ∂μ - 0 * ∫ (x : ℝ), G x ∂μ - (∫ (x : ℝ), G x ∂μ) * 0 -/ linarith
lemma poin3 {a : ℝ} (h : 0 < a) (c) {f} (hf : Nice f) :
    ∫ x, gs a c x * f x^2 ≤ (∫ x, gs a c x * f x)^2 / vol a + (∫ x, gs a c x * gd f f x)/a := by
  have es (z : ℝ × ℝ × ℝ) : e3.symm z = pt z.1 z.2.1 z.2.2 := e3.symm_apply_eq.2 rfl
  have B {u : Space → ℝ} (hu : Dec u) : BM fun z : ℝ × ℝ × ℝ => u (pt z.1 z.2.1 z.2.2) := by
    obtain ⟨C, _, hC⟩ := hu.bdd
    --> C : ℝ;  left✝ : 0 ≤ C;  hC : ∀ (x : Space), ‖u x‖ ≤ C
    simp only [← es]; /-> ⊢ BM fun z => u (e3.symm z) -/ exact ⟨hu.1.measurable.comp e3.symm.measurable, C, fun _ => hC _⟩
  have T {u : Space → ℝ} (hu : Dec u) : ∫ z, u (pt z.1 z.2.1 z.2.2) ∂(gm a (c 0)).prod ((gm a (c 1)).prod (gm a (c 2))) = (∫ x, gs a c x * u x)/vol a := by
    have I := (hi (hu.pmul (gs_pol h.le c)).int).comp e3_mp.symm
    --> I : HI (fun y => gs a c (e3.symm y) * u (e3.symm y)) (∫ (x : Space), gs a c x * u x)
    simp only [es] at I
    --> I : HI (fun y => gs a c (pt y.1 y.2.1 y.2.2) * u (pt y.1 y.2.1 y.2.2)) (∫ (x : Space), gs a c x * u x)
    erw [← I.2, integral_prod _ I.1, integral_prod _ (B hu).int]
    --> ⊢ ∫ (x : ℝ), ∫ (y : ℝ × ℝ), u (pt (x, y).1 (x, y).2.1 (x, y).2.2) ∂(gm a (c.ofLp 1)).prod (gm a (c.ofLp 2)) ∂gm a (c.ofLp 0) = (∫ (x : ℝ) (y : ℝ × ℝ), gs a c (pt (x, y).1 (x, y).2.1 (x, y).2.2) * u (pt (x, y).1 (x, y).2.1 (x, y).2.2)) / vol a
    rw [gm_int h, ← integral_div, ← integral_div]
    --> ⊢ ∫ (a_1 : ℝ), (rexp (-a * (a_1 - c.ofLp 0) ^ 2) * ∫ (y : ℝ × ℝ), u (pt (a_1, y).1 (a_1, y).2.1 (a_1, y).2.2) ∂…) / √(π / a) = ∫ (a_1 : ℝ), (∫ (y : ℝ × ℝ), gs a c (pt (a_1, y).1 (a_1, y).2.1 (a_1, y).2.2) * u (pt (a_1, y).1 (a_1, y).2.1 (a_1, y).2.2)) / vol a
    refine integral_congr_ae ?_
    --> ⊢ (fun a_1 => …) =ᵐ[volume] fun a_1 => …
    filter_upwards [I.1.prod_right_ae] with x hx
    --> x : ℝ;  hx : Integrable (fun y => gs a c (pt x y.1 y.2) * u (pt x y.1 y.2)) volume
    --> ⊢ (rexp (-a * (x - c.ofLp 0) ^ 2) * ∫ (y : ℝ × ℝ), u (pt x y.1 y.2) ∂…) / √(π / a) = (∫ (y : ℝ × ℝ), gs a c (pt x y.1 y.2) * u (pt x y.1 y.2)) / vol a
    erw [integral_prod _ hx, integral_prod _ ((B hu).comp (Prod.mk x)).int]
    --> ⊢ (rexp (-a * (x - c.ofLp 0) ^ 2) * ∫ (x_1 : ℝ), ∫ (y : ℝ), u (pt (x, x_1, y).1 (x, x_1, y).2.1 (x, x_1, y).2.2) ∂gm a (c.ofLp 2) ∂gm a (c.ofLp 1)) / √(π / a) = (∫ (x_1 : ℝ) (y : ℝ), gs a c (pt x (x_1, y).1 (x_1, y).2) * u (pt x (x_1, y).1 (x_1, y).2)) / vol a
    simp only [gm_int h, gs_split, pt0, pt1, pt2, mul_assoc, integral_const_mul, ← mul_div_assoc, integral_div, vol_eq h]; /-> ⊢ (rexp (-a * (x - c.ofLp 0) ^ 2) * ∫ (a_1 : ℝ), rexp (-a * (a_1 - c.ofLp 1) ^ 2) * ∫ (x_1 : ℝ), rexp (-a * (x_1 - c.ofLp 2) ^ 2) * u (pt x a_1 x_1)) / √(π / a) / √(π / a) / √(π / a) = (rexp (-a * (x - c.ofLp 0) ^ 2) * ∫ (a_1 : ℝ), rexp (-a * (a_1 - c.ofLp 1) ^ 2) * ∫ (a_2 : ℝ), rexp (-a * (a_2 - c.ofLp 2) ^ 2) * u (pt x a_1 a_2)) / √(π / a) ^ 3 -/ ring
  have L (k) (p : ℝ → Space) (hp : ∀ t, p t = p 0 + t • ee k) : Poin (gm a (c k)) (fun t => f (p t)) (fun t => Dv (ee k) f (p t)^2/(2*a)) := by
    rw [funext hp]
    --> ⊢ Poin (gm a (c.ofLp k)) (fun t => f ((fun x => p 0 + x • ee k) t)) fun t => Dv (ee k) f ((fun x => p 0 + x • ee k) t) ^ 2 / (2 * a)
    have B {u : Space → ℝ} (hu : Dec u) : BM fun t : ℝ => u (p 0 + t • ee k) := by
      obtain ⟨C, _, hC⟩ := hu.bdd
      --> C : ℝ;  left✝ : 0 ≤ C;  hC : ∀ (x : Space), ‖u x‖ ≤ C
      exact ⟨hu.1.measurable.comp (by fun_prop), C, fun _ => hC _⟩
    exact poin1 h _ (B hf.dec) (B (hf.dv _)) ((hf.dv _).1.comp (by fun_prop)) (hf.line _ _)
  have D (k) := B ((hf.dv (ee k)).sq.divc (2*a))
  --> D : ∀ (k : Fin 3), BM fun z => Dv (ee k) f (pt z.1 z.2.1 z.2.2) ^ 2 / (2 * a)
  have := poin_prod (B hf.dec) (D 0) ((D 1).add (D 2)) (fun y => L 0 (pt · y.1 y.2) fun t => by apply ext3 <;> simp [ee]) fun x =>
    poin_prod ((B hf.dec).comp (Prod.mk x)) ((D 1).comp (Prod.mk x)) ((D 2).comp (Prod.mk x))
      (fun z => L 1 (pt x · z) fun t => by apply ext3 <;> simp [ee]) (fun y => L 2 (pt x y ·) fun t => by apply ext3 <;> simp [ee])
  --> this : Poin ((gm a (c.ofLp 0)).prod ((gm a (c.ofLp 1)).prod (gm a (c.ofLp 2)))) (fun z => f (pt z.1 z.2.1 z.2.2)) fun z => Dv (ee 0) f (pt z.1 z.2.1 z.2.2) ^ 2 / (2 * a) + (Dv (ee 1) f (pt z.1 z.2.1 z.2.2) ^ 2 / (2 * a) + Dv (ee 2) f (pt z.1 z.2.1 z.2.2) ^ 2 / (2 * a))
  have e (x) : Dv (ee 0) f x^2/(2*a) + (Dv (ee 1) f x^2/(2*a) + Dv (ee 2) f x^2/(2*a)) = gd f f x/a := by simp only [gd, Fin.sum_univ_three]; /-> ⊢ … = (Dv (ee 0) f x * Dv (ee 0) f x + Dv (ee 1) f x * Dv (ee 1) f x + Dv (ee 2) f x * Dv (ee 2) f x) / 2 / a -/ ring
  simp only [Poin, e, integral_div] at this
  --> this : ∫ (x : ℝ × ℝ × ℝ), f (pt x.1 x.2.1 x.2.2) ^ 2 ∂(gm a (c.ofLp 0)).prod … - (∫ (x : ℝ × ℝ × ℝ), f (pt x.1 x.2.1 x.2.2) ∂(gm a (c.ofLp 0)).prod ((gm a (c.ofLp 1)).prod (gm a (c.ofLp 2)))) ^ 2 ≤ (∫ (a : ℝ × ℝ × ℝ), gd f f (pt a.1 a.2.1 a.2.2) ∂(gm a (c.ofLp 0)).prod ((gm a (c.ofLp 1)).prod (gm a (c.ofLp 2)))) / a
  rw [T hf.dec, T hf.dec.sq, T (gd_dec hf hf)] at this
  --> this : (∫ (x : Space), gs a c x * f x ^ 2) / vol a - ((∫ (x : Space), gs a c x * f x) / vol a) ^ 2 ≤ (∫ (x : Space), gs a c x * gd f f x) / vol a / a
  have v := vol_pos h
  --> v : 0 < vol a
  rw [← div_le_div_iff_of_pos_right v]; /-> ⊢ (∫ (x : Space), gs a c x * f x ^ 2) / vol a ≤ (… + …) / vol a -/ linear_combination this
end H7
end

noncomputable section
namespace H7
open MeasureTheory Finset Filter Topology ComplexConjugate Real FourierTransform
section
variable {X : Type} [NormedAddCommGroup X] [NormedSpace ℝ X] [FiniteDimensional ℝ X] [MeasureSpace X] [BorelSpace X] [(volume : Measure X).IsAddHaarMeasure]
  {Y : Type} [NormedAddCommGroup Y] [NormedSpace ℝ Y] [MeasureSpace Y] [BorelSpace Y] {F : Type} [NormedAddCommGroup F] [NormedSpace ℝ F]
def Sy (e : X → Y) : Prop := MeasurePreserving e ∧ ∃ L : X ≃L[ℝ] Y, ⇑L = e
lemma sy_of (e : X → X) (n : ℕ) (h : ∀ x, e^[n+1] x = x := by intros; rfl) (ha : ∀ x y, e (x+y) = e x + e y := by intros; rfl)
    (hs : ∀ (c : ℝ) x, e (c • x) = c • e x := by intros; rfl) : Sy e := by
  let l : X →ₗ[ℝ] X := ⟨⟨e, ha⟩, hs⟩
  have h1 : l^(n+1) = 1 := by ext x; rw [Module.End.pow_apply]; /-> x : X  ⊢ (⇑l)^[n + 1] x = 1 x -/ exact h x
  have h2 : |l.det| = 1 := by rw [← pow_eq_one_iff_of_nonneg (abs_nonneg _) n.succ_ne_zero, ← abs_pow, ← map_pow, h1]; /-> ⊢ |LinearMap.det 1| = 1 -/ simp
  have h3 : l.det ≠ 0 := fun h => by simp [h] at h2
  refine ⟨⟨l.continuous_of_finiteDimensional.measurable, ?_⟩, (l.equivOfDetNeZero h3).toContinuousLinearEquiv, rfl⟩
  --> ⊢ Measure.map e volume = volume
  exact (Measure.map_linearMap_addHaar_eq_smul_addHaar volume h3).trans (by simp [h2])
variable {e : X → Y}
lemma Sy.int (h : Sy e) (f : Y → F) : ∫ x, f (e x) = ∫ x, f x := by
  obtain ⟨m, L, rfl⟩ := h; /-> L : X ≃L[ℝ] Y;  m : MeasurePreserving (⇑L) volume volume  ⊢ ∫ (x : X), f (L x) = ∫ (x : Y), f x -/ exact m.integral_comp L.toHomeomorph.measurableEmbedding f
lemma Sy.intg (h : Sy e) (f : Y → F) : Integrable (fun x => f (e x)) ↔ Integrable f := by
  obtain ⟨m, L, rfl⟩ := h; /-> L : X ≃L[ℝ] Y;  m : MeasurePreserving (⇑L) volume volume  ⊢ Integrable (fun x => f (L x)) volume ↔ Integrable f volume -/ exact m.integrable_comp_emb L.toHomeomorph.measurableEmbedding
lemma Sy.nice (h : Sy e) {f : Y → F} (hf : Nice f) : Nice (fun x => f (e x)) := by
  obtain ⟨m, L, rfl⟩ := h; /-> L : X ≃L[ℝ] Y;  m : MeasurePreserving (⇑L) volume volume  ⊢ Nice fun x => f (L x) -/ exact hf.cle L
lemma Sy.dv (h : Sy e) {f : Y → F} (hf : Nice f) (v) : Dv v (fun x => f (e x)) = fun x => Dv (e v) f (e x) := by
  obtain ⟨m, L, rfl⟩ := h; /-> L : X ≃L[ℝ] Y;  m : MeasurePreserving (⇑L) volume volume  ⊢ (Dv v fun x => f (L x)) = fun x => Dv (L v) f (L x) -/ exact Dv_cmp hf L.toContinuousLinearMap v
lemma Sy.dec (h : Sy e) {f : Y → F} (hf : Dec f) : Dec (fun x => f (e x)) := by
  obtain ⟨m, L, rfl⟩ := h
  --> L : X ≃L[ℝ] Y;  m : MeasurePreserving (⇑L) volume volume  ⊢ Dec fun x => f (L x)
  exact hf.cmp L.continuous (‖L.symm.toContinuousLinearMap‖+1) (by simp) fun y => by
      --> y : X  ⊢ ‖y‖ ≤ (‖↑L.symm‖ + 1) * ‖L y‖
      have := L.symm.toContinuousLinearMap.le_opNorm (L y)
      --> this : ‖↑L.symm (L y)‖ ≤ ‖↑L.symm‖ * ‖L y‖
      simp at this; nlinarith [norm_nonneg (L y)]
lemma Sy.ip (h : Sy e) (f g : Y → ℂ) : ip (fun x => f (e x)) (fun x => g (e x)) = ip f g := h.int fun x => conj (f x) * g x
lemma Sy.nr (h : Sy e) (f : Y → ℂ) : nr (fun x => f (e x)) = nr f := h.int fun x => ‖f x‖^2
lemma Dec.hnr {f : X → ℂ} (h : Dec f) : HI (fun x => ‖f x‖^2) (nr f) := hi h.norm.sq.int
lemma Dec.hip {f g : X → ℂ} (h : Dec f) (k : Dec g) : HI (fun x => conj (f x) * g x) (ip f g) := hi (ip_int h.l2 k.l2)
end
lemma cn (z : ℂ) : ‖z‖^2 = z.re^2+z.im^2 := by rw [Complex.sq_norm, Complex.normSq_apply]; ring
lemma young {a b : ℝ} (ha : 0 < a) (h : 1 ≤ b*a) (z w : ℂ) : 2*(conj z * w).re ≤ a*‖z‖^2 + b*‖w‖^2 := by
  apply le_of_mul_le_mul_left _ ha
  --> ⊢ a * (2 * ((starRingEnd ℂ) z * w).re) ≤ a * (a * ‖z‖ ^ 2 + b * ‖w‖ ^ 2)
  have := mul_le_mul_of_nonneg_right h (sq_nonneg ‖w‖)
  --> this : 1 * ‖w‖ ^ 2 ≤ b * a * ‖w‖ ^ 2
  simp [cn] at this ⊢; /-> this : w.re ^ 2 + w.im ^ 2 ≤ b * a * (w.re ^ 2 + w.im ^ 2)  ⊢ a * (2 * (z.re * w.re + z.im * w.im)) ≤ a * (a * (z.re ^ 2 + z.im ^ 2) + b * (w.re ^ 2 + w.im ^ 2)) -/ linarith [sq_nonneg (a*z.re-w.re), sq_nonneg (a*z.im-w.im)]
section
variable {V : Type} [NormedAddCommGroup V] [InnerProductSpace ℝ V] [FiniteDimensional ℝ V] [MeasurableSpace V] [BorelSpace V]
lemma four_ae {f : V → ℂ} (h : Dec f) : ((𝓕 (h.l2.toLp f) : Lp ℂ 2 (volume : Measure V)) : V → ℂ) =ᵐ[volume] 𝓕 f := by
  have c : Continuous (𝓕 f) := VectorFourier.fourierIntegral_continuous continuous_fourierChar continuous_inner h.int
  refine ae_eq_of_integral_contDiff_smul_eq ((Lp.memLp _).locallyIntegrable one_le_two) c.locallyIntegrable fun g g1 g2 => ?_
  --> g : V → ℝ;  g1 : ContDiff ℝ (↑⊤) g;  g2 : HasCompactSupport g
  --> ⊢ ∫ (x : V), g x • ↑↑(𝓕 (MemLp.toLp f ⋯)) x = ∫ (x : V), g x • 𝓕 f x
  let s : SchwartzMap V ℂ := (g2.comp_left (g := Complex.ofRealCLM) rfl).toSchwartzMap (Complex.ofRealCLM.contDiff.comp g1)
  have a := congrArg (· s) (Lp.fourier_toTemperedDistribution_eq (h.l2.toLp f))
  --> a : (𝓕 (Lp.toTemperedDistribution (MemLp.toLp f ⋯))) s = (Lp.toTemperedDistribution (𝓕 (MemLp.toLp f ⋯))) s
  simp only [TemperedDistribution.fourier_apply, Lp.toTemperedDistribution_apply] at a
  --> a : ∫ (x : V), (𝓕 s) x • ↑↑(MemLp.toLp f ⋯) x = ∫ (x : V), s x • ↑↑(𝓕 (MemLp.toLp f ⋯)) x
  have b := VectorFourier.integral_fourierIntegral_smul_eq_flip (L := innerₗ V) continuous_fourierChar continuous_inner (s.integrable (μ := volume)) h.int
  --> b : ∫ (ξ : V), VectorFourier.fourierIntegral 𝐞 volume (innerₗ V) (⇑s) ξ • f ξ ∂volume = ∫ (x : V), s x • VectorFourier.fourierIntegral 𝐞 volume (innerₗ V).flip f x ∂volume
  rw [flip_innerₗ] at b
  --> b : … = ∫ (x : V), s x • VectorFourier.fourierIntegral 𝐞 volume (innerₗ V) f x ∂volume
  refine a.symm.trans (Eq.trans (integral_congr_ae ?_) b)
  --> ⊢ (fun x => (𝓕 s) x • ↑↑(MemLp.toLp f ⋯) x) =ᵐ[volume] fun a => VectorFourier.fourierIntegral 𝐞 volume (innerₗ V) (⇑s) a • f a
  filter_upwards [h.l2.coeFn_toLp] with x hx
  --> x : V;  hx : ↑↑(MemLp.toLp f ⋯) x = f x
  --> ⊢ (𝓕 s) x • ↑↑(MemLp.toLp f ⋯) x = VectorFourier.fourierIntegral 𝐞 volume (innerₗ V) (⇑s) x • f x
  rw [hx]; /-> ⊢ (𝓕 s) x • f x = VectorFourier.fourierIntegral 𝐞 volume (innerₗ V) (⇑s) x • f x -/ rfl
lemma planch0 {f g : V → ℂ} (h : Dec f) (k : Dec g) : HI (fun x => conj (𝓕 f x) * 𝓕 g x) (ip f g) := by
  have a := (Lp.memLp _).ae_eq (four_ae h); have b := (Lp.memLp _).ae_eq (four_ae k)
  --> a : MemLp (𝓕 f) 2 volume;  b : MemLp (𝓕 g) 2 volume
  refine ⟨ip_int a b, ?_⟩
  --> ⊢ ∫ (x : V), (fun x => (starRingEnd ℂ) (𝓕 f x) * 𝓕 g x) x = ip f g
  rw [← ip_toLp h.l2 k.l2, ← Lp.inner_fourier_eq]
  --> ⊢ ∫ (x : V), (fun x => (starRingEnd ℂ) (𝓕 f x) * 𝓕 g x) x = inner ℂ (𝓕 (MemLp.toLp f ⋯)) (𝓕 (MemLp.toLp g ⋯))
  refine integral_congr_ae ?_
  --> ⊢ … =ᵐ[volume] fun a => inner ℂ (↑↑(𝓕 (MemLp.toLp f ⋯)) a) (↑↑(𝓕 (MemLp.toLp g ⋯)) a)
  filter_upwards [four_ae h, four_ae k] with x a b
  --> x : V;  a : ↑↑(𝓕 (MemLp.toLp f ⋯)) x = 𝓕 f x;  b : ↑↑(𝓕 (MemLp.toLp g ⋯)) x = 𝓕 g x
  --> ⊢ (starRingEnd ℂ) (𝓕 f x) * 𝓕 g x = inner ℂ (↑↑(𝓕 (MemLp.toLp f ⋯)) x) (↑↑(𝓕 (MemLp.toLp g ⋯)) x)
  simp [a, b, mul_comm]
lemma four_dv {f : V → ℂ} (h : Nice f) (v k : V) : ‖𝓕 (Dv v f) k‖^2 = 4*π^2*inner ℝ k v^2 * ‖𝓕 f k‖^2 := by
  unfold Dv; rw [← fourier_continuousLinearMap_apply h.dfd.int, fourier_fderiv h.dec.int h.1 h.dfd.int]
  --> ⊢ ‖(VectorFourier.fourierSMulRight (-innerSL ℝ) (𝓕 f) k) v‖ ^ 2 = 4 * π ^ 2 * inner ℝ k v ^ 2 * ‖𝓕 f k‖ ^ 2
  simp [mul_pow]; erw [innerSL_apply_apply]; /-> ⊢ 2 ^ 2 * π ^ 2 * (inner ℝ k v ^ 2 * ‖𝓕 f k‖ ^ 2) = 4 * π ^ 2 * inner ℝ k v ^ 2 * ‖𝓕 f k‖ ^ 2 -/ ring
end
def ft (F : S2 → ℂ) (k : S2) : ℂ := 𝓕 (fun v : WithLp 2 S2 => F v.ofLp) (WithLp.toLp 2 k)
lemma sy_lp : Sy (WithLp.ofLp : WithLp 2 S2 → S2) := ⟨WithLp.volume_preserving_ofLp _ _, WithLp.prodContinuousLinearEquiv 2 ℝ _ _, rfl⟩
lemma sy_swap : Sy (Prod.swap : S2 → S2) := sy_of _ 1
def wv (t : ℝ) : ℂ := Complex.exp (↑(-2*π*t) * Complex.I)
lemma ft_eq (F k) : ft F k = ∫ z : S2, wv (inner ℝ z.1 k.1 + inner ℝ z.2 k.2) * F z := by
  rw [ft, fourier_eq', ← sy_lp.int]; /-> ⊢ ∫ (v : WithLp 2 S2), Complex.exp (↑(-2 * π * inner ℝ v (WithLp.toLp 2 k)) * Complex.I) • F v.ofLp = ∫ (x : WithLp 2 S2), wv (inner ℝ x.ofLp.1 k.1 + inner ℝ x.ofLp.2 k.2) * F x.ofLp -/ rfl
lemma ft_hi {F} (h : Dec F) (k) : HI (fun z : S2 => wv (inner ℝ z.1 k.1 + inner ℝ z.2 k.2) * F z) (ft F k) :=
  ⟨(h.pmul (pol_bdd (by fun_prop) 1 fun _ => (Complex.norm_exp_ofReal_mul_I _).le)).int, (ft_eq F k).symm⟩
lemma planch {f g : S2 → ℂ} (h : Dec f) (k : Dec g) : HI (fun x => conj (ft f x) * ft g x) (ip f g) :=
  ((planch0 (sy_lp.dec h) (sy_lp.dec k)).comp (WithLp.volume_preserving_toLp _ _)).cg (fun _ => rfl) (sy_lp.ip _ _).symm
def kq (k : S2) : ℝ := 2*π^2*(‖k.1‖^2+‖k.2‖^2)
def FM (m : ℝ → ℝ) (F U : S2 → ℂ) : Prop := Dec F ∧ Dec U ∧ ∀ k, ft U k = m (kq k) * ft F k
section
variable {m : ℝ → ℝ} {F U F' U' : S2 → ℂ}
lemma FM.add (h : FM m F U) (k : FM m F' U') : FM m (fun z => F z + F' z) (fun z => U z + U' z) :=
  ⟨h.1.add k.1, h.2.1.add k.2.1, fun x => by
    --> ⊢ ft (fun z => U z + U' z) x = ↑(m (kq x)) * ft (fun z => F z + F' z) x
    have e {A B} (a : Dec A) (b : Dec B) := (ft_hi (a.add b) x).uniq ((ft_hi a x).add (ft_hi b x)) fun _ => mul_add ..
    --> e : ∀ {A B : S2 → ℂ}, Dec A → Dec B → ft (fun x => A x + B x) x = ft A x + ft B x
    rw [e h.1 k.1, e h.2.1 k.2.1, h.2.2, k.2.2, mul_add]⟩
lemma ft_cmul (c : ℂ) (F k) : ft (fun z => c * F z) k = c * ft F k := by simp only [ft_eq, mul_left_comm _ c, integral_const_mul]
lemma FM.mul (h : FM m F U) (c : ℂ) : FM m (fun z => c * F z) (fun z => c * U z) :=
  ⟨h.1.pmul (.const c), h.2.1.pmul (.const c), fun x => by rw [ft_cmul, ft_cmul, h.2.2]; /-> ⊢ c * (↑(m (kq x)) * ft F x) = ↑(m (kq x)) * (c * ft F x) -/ ring⟩
lemma FM.sub (h : FM m F U) (k : FM m F' U') : FM m (fun z => F z - F' z) (fun z => U z - U' z) := by
  simpa [sub_eq_add_neg] using h.add (k.mul (-1))
lemma ft_sum {ι : Type} {s : Finset ι} {F : ι → S2 → ℂ} (h : ∀ i ∈ s, Dec (F i)) (k) : ft (fun z => ∑ i ∈ s, F i z) k = ∑ i ∈ s, ft (F i) k :=
  (ft_hi (Dec.sum h) k).uniq (HI.sum s fun i hi => ft_hi (h i hi) k) fun _ => mul_sum ..
lemma FM.sum {ι : Type} (s : Finset ι) {F U : ι → S2 → ℂ} (h : ∀ i ∈ s, FM m (F i) (U i)) : FM m (fun z => ∑ i ∈ s, F i z) (fun z => ∑ i ∈ s, U i z) :=
  ⟨.sum fun i hi => (h i hi).1, .sum fun i hi => (h i hi).2.1, fun k => by
    --> ⊢ ft (fun z => ∑ i ∈ s, U i z) k = ↑(m (kq k)) * ft (fun z => ∑ i ∈ s, F i z) k
    rw [ft_sum fun i hi => (h i hi).1, ft_sum fun i hi => (h i hi).2.1, mul_sum]; /-> ⊢ ∑ i ∈ s, ft (U i) k = ∑ i ∈ s, ↑(m (kq k)) * ft (F i) k -/ exact sum_congr rfl fun i hi => (h i hi).2.2 k⟩
lemma FM.zero : FM m (fun _ => 0) (fun _ => 0) := ⟨.zero, .zero, by simp [ft_eq]⟩
lemma FM.msum (s : Finset ℕ) (w : ℕ → ℝ) {m : ℕ → ℝ → ℝ} {U : ℕ → S2 → ℂ} (hF : Dec F) (h : ∀ i ∈ s, FM (m i) F (U i)) :
    FM (fun x => ∑ i ∈ s, w i * m i x) F (fun z => ∑ i ∈ s, w i * U i z) := by
  have d (i) (hi : i ∈ s) := (h i hi).2.1.pmul (.const (w i : ℂ))
  --> d : ∀ i ∈ s, Dec fun x => ↑(w i) * U i x
  refine ⟨hF, .sum d, fun k => ?_⟩
  --> k : S2
  --> ⊢ ft (fun z => ∑ i ∈ s, ↑(w i) * U i z) k = ↑((fun x => ∑ i ∈ s, w i * m i x) (kq k)) * ft F k
  rw [ft_sum d]; push_cast; rw [sum_mul]; /-> ⊢ ∑ i ∈ s, ft (fun x => ↑(w i) * U i x) k = ∑ i ∈ s, ↑(w i) * ↑(m i (kq k)) * ft F k -/ exact sum_congr rfl fun i hi => by rw [ft_cmul, (h i hi).2.2, mul_assoc]
lemma FM.cj (h : FM m F U) : FM m (fun z => conj (F z)) (fun z => conj (U z)) := by
  have e (F k) : ft (fun z => conj (F z)) k = conj (ft F (-k)) := by
    simp only [ft_eq, ← integral_conj, map_mul, wv, ← Complex.exp_conj, Complex.conj_ofReal]
    --> ⊢ ∫ (z : S2), Complex.exp (↑(-2 * π * (inner ℝ z.1 k.1 + inner ℝ z.2 k.2)) * Complex.I) * (starRingEnd ℂ) (F z) = ∫ (x : S2), Complex.exp (↑(-2 * π * (inner ℝ x.1 (-k).1 + inner ℝ x.2 (-k).2)) * (starRingEnd ℂ) Complex.I) * (starRingEnd ℂ) (F x)
    congr 1; ext z; congr 2; simp; /-> z : S2  ⊢ -(2 * ↑π * (↑(inner ℝ z.1 k.1) + ↑(inner ℝ z.2 k.2)) * Complex.I) = 2 * ↑π * (-↑(inner ℝ z.1 k.1) + -↑(inner ℝ z.2 k.2)) * Complex.I -/ ring
  exact ⟨h.1.cj, h.2.1.cj, fun k => by simp [e, h.2.2, kq]⟩
lemma FM.symm (h : FM m F U) (k : FM m F' U') : ip F U' = ip U F' :=
  (planch h.1 k.2.1).uniq (planch h.2.1 k.1) fun x => by simp [h.2.2, k.2.2]; /-> ⊢ (starRingEnd ℂ) (ft F x) * (↑(m (kq x)) * ft F' x) = ↑(m (kq x)) * (starRingEnd ℂ) (ft F x) * ft F' x -/ ring
def kin (f : Space → ℂ) : ℝ := (∑ k, nr (Dv (ee k) f))/2
def kin1 (F : S2 → ℂ) : ℝ := (∑ k, nr (Dv (ee k, 0) F))/2
def sw (F : S2 → ℂ) (z : S2) : ℂ := F z.swap
lemma FM.dual (h : FM m F U) {α β : ℝ} (ha : 0 < α) (hb : 0 < β) (hm : ∀ x, 0 ≤ x → 1 ≤ m x * (x+2*β)) {f} (hf : Nice f) :
    0 ≤ α*(kin1 f + β*nr f) + α*(kin1 (sw f) + β*nr (sw f)) + 2*(ip F f).re + (ip F U).re/α := by
  have P {g} (hg : Dec g) : HI (fun x => ‖ft g x‖^2) (nr g) := (planch hg hg).re.cg (fun x => by simp [cn]; ring) (by simp [ip_self])
  have D (v k : S2) : ‖ft (Dv v f) k‖^2 = 4*π^2*(inner ℝ k.1 v.1 + inner ℝ k.2 v.2)^2 * ‖ft f k‖^2 := by
    have := four_dv (sy_lp.nice hf) (WithLp.toLp 2 v) (WithLp.toLp 2 k)
    --> this : ‖𝓕 (Dv (WithLp.toLp 2 v) fun x => f x.ofLp) (WithLp.toLp 2 k)‖ ^ 2 = 4 * π ^ 2 * inner ℝ (WithLp.toLp 2 k) (WithLp.toLp 2 v) ^ 2 * ‖𝓕 (fun x => f x.ofLp) (WithLp.toLp 2 k)‖ ^ 2
    rwa [sy_lp.dv hf] at this
  have K : HI (fun k => (kq k+2*β) * ‖ft f k‖^2) (kin1 f + β*nr f + (kin1 (sw f) + β*nr (sw f))) := by
    refine (((HI.sum univ fun k _ => (P (hf.dv (ee k,0))).add (P (hf.dv (0,ee k)))).mul (1/2)).add ((P hf.dec).mul (2*β))).cg (fun k => ?_) ?_
    --> k : S2
    --> ⊢ (kq k + 2 * β) * ‖ft f k‖ ^ 2 = 1 / 2 * ∑ i, (‖ft (Dv (ee i, 0) f) k‖ ^ 2 + ‖ft (Dv (0, ee i) f) k‖ ^ 2) + 2 * β * ‖ft f k‖ ^ 2
    · simp only [D, kq, nsq, Fin.sum_univ_three]; simp [ee, EuclideanSpace.inner_single_right]; ring
    --> ⊢ kin1 f + β * nr f + (kin1 (sw f) + β * nr (sw f)) = 1 / 2 * ∑ i, (nr (Dv (ee i, 0) f) + nr (Dv (0, ee i) f)) + 2 * β * nr f
    · unfold kin1 sw; simp only [sy_swap.dv hf, sy_swap.nr, Prod.swap_prod_mk, sum_add_distrib]; /-> ⊢ (∑ k, nr (Dv (ee k, 0) f)) / 2 + β * nr f + ((∑ x, nr (Dv (0, ee x) f)) / 2 + β * nr f) = 1 / 2 * (∑ x, nr (Dv (ee x, 0) f) + ∑ x, nr (Dv (0, ee x) f)) + 2 * β * nr f -/ ring
  have := ((planch h.1 hf.dec).re.mul (-2)).le ((K.mul α).add ((planch h.1 h.2.1).re.mul α⁻¹)) fun k => by
    --> k : S2
    --> ⊢ -2 * ((starRingEnd ℂ) (ft F k) * ft f k).re ≤ α * ((kq k + 2 * β) * ‖ft f k‖ ^ 2) + α⁻¹ * ((starRingEnd ℂ) (ft F k) * ft U k).re
    have k0 : 0 ≤ kq k := by unfold kq; /-> ⊢ 0 ≤ 2 * π ^ 2 * (‖k.1‖ ^ 2 + ‖k.2‖ ^ 2) -/ positivity
    have := young (a := α*(kq k+2*β)) (b := α⁻¹*m (kq k)) (by positivity) ((hm _ k0).trans_eq (by field_simp)) (ft f k) (-ft F k)
    --> this : 2 * ((starRingEnd ℂ) (ft f k) * -ft F k).re ≤ α * (kq k + 2 * β) * ‖ft f k‖ ^ 2 + α⁻¹ * m (kq k) * ‖-ft F k‖ ^ 2
    simp [h.2.2, cn] at this ⊢; /-> this : 2 * (-((ft f k).im * (ft F k).im) + -((ft f k).re * (ft F k).re)) ≤ α * (kq k + 2 * β) * ((ft f k).re ^ 2 + (ft f k).im ^ 2) + α⁻¹ * m (kq k) * ((ft F k).re ^ 2 + (ft F k).im ^ 2)  ⊢ -(2 * ((ft F k).re * (ft f k).re + (ft F k).im * (ft f k).im)) ≤ α * ((kq k + 2 * β) * ((ft f k).re ^ 2 + (ft f k).im ^ 2)) + α⁻¹ * ((ft F k).re * (m (kq k) * (ft F k).re) + (ft F k).im * (m (kq k) * (ft F k).im)) -/ linarith
  --> this : -2 * (ip F f).re ≤ α * (kin1 f + β * nr f + (kin1 (sw f) + β * nr (sw f))) + α⁻¹ * (ip F U).re
  rw [div_eq_inv_mul]; /-> ⊢ 0 ≤ α * (kin1 f + β * nr f) + α * (kin1 (sw f) + β * nr (sw f)) + 2 * (ip F f).re + α⁻¹ * (ip F U).re -/ linarith
end
def hs (t a : ℝ) : ℝ := 1/(1+2*t*a)
def hf (t a : ℝ) : ℝ := hs t a * √(hs t a)
lemma hs_pos {t a : ℝ} (ht : 0 ≤ t) (ha : 0 < a) : 0 < hs t a := by unfold hs; /-> ⊢ 0 < 1 / (1 + 2 * t * a) -/ positivity
def gc (a : ℝ) (c x : Space) : ℂ := gs a c x
lemma gc_nice {a} (h : 0 < a) (c) : Nice (gc a c) := (gs_nice h c).ofReal
lemma wv_add (a b) : wv (a+b) = wv a * wv b := by simp only [wv, ← Complex.exp_add]; congr 1; push_cast; ring
lemma gs_four {a : ℝ} (h : 0 < a) (c k : Space) : ∫ x, wv (inner ℝ x k) * gc a c x = wv (inner ℝ c k) * (vol a * exp (-π^2*‖k‖^2/a) : ℝ) := by
  rw [← integral_add_left_eq_self _ c]
  --> ⊢ ∫ (x : Space), wv (inner ℝ (c + x) k) * gc a c (c + x) ∂volume = …
  simp only [inner_add_left, wv_add, mul_assoc (wv _), integral_const_mul]; congr 1
  --> ⊢ ∫ (a_1 : Space), wv (inner ℝ a_1 k) * gc a c (c + a_1) ∂volume = ↑(vol a * rexp (-π ^ 2 * ‖k‖ ^ 2 / a))
  have := fourier_gaussian_innerProductSpace (b := a) (by simpa) k
  --> this : 𝓕 (fun v => Complex.exp (-↑a * ↑‖v‖ ^ 2)) k = (↑π / ↑a) ^ (↑(Module.finrank ℝ Space) / 2) * Complex.exp (-↑π ^ 2 * ↑‖k‖ ^ 2 / ↑a)
  rw [fourier_eq'] at this
  --> this : ∫ (v : Space), Complex.exp (↑(-2 * π * inner ℝ v k) * Complex.I) • Complex.exp (-↑a * ↑‖v‖ ^ 2) = …
  convert this using 1
  --> ⊢ … = ∫ (v : Space), Complex.exp (↑(-2 * π * inner ℝ v k) * Complex.I) • Complex.exp (-↑a * ↑‖v‖ ^ 2)
  · simp [wv, gc, gs]
  --> ⊢ … = (↑π / ↑a) ^ (↑(Module.finrank ℝ Space) / 2) * Complex.exp (-↑π ^ 2 * ↑‖k‖ ^ 2 / ↑a)
  · have : vol a = (π/a)^(3/2:ℝ) := by rw [vol, sqrt_eq_rpow, ← rpow_one_add' (by positivity) (by norm_num)]; /-> ⊢ (π / a) ^ (1 + 1 / 2) = (π / a) ^ (3 / 2) -/ norm_num
    rw [this, Complex.ofReal_mul, Complex.ofReal_cpow (by positivity)]; /-> ⊢ ↑(π / a) ^ ↑(3 / 2) * ↑(rexp (-π ^ 2 * ‖k‖ ^ 2 / a)) = … -/ simp
lemma heat_gg {t a b : ℝ} (ht : 0 ≤ t) (ha : 0 < a) (hb : 0 < b) (A B) :
    FM (fun x => exp (-t*x)) (tens (gc a A) (gc b B)) (fun z => (hf t a * hf t b : ℝ) * tens (gc (a*hs t a) A) (gc (b*hs t b) B) z) := by
  have a' := mul_pos ha (hs_pos ht ha); have b' := mul_pos hb (hs_pos ht hb)
  --> a' : 0 < a * hs t a;  b' : 0 < b * hs t b
  refine ⟨(gc_nice ha A).dec.tens (gc_nice hb B).dec, ((gc_nice a' A).dec.tens (gc_nice b' B).dec).pmul (.const _), fun k => ?_⟩
  --> k : S2  ⊢ ft (fun z => …) k = ↑((fun x => rexp (-t * x)) (kq k)) * ft (tens (gc a A) (gc b B)) k
  have T (f g) : ft (tens f g) k = (∫ x, wv (inner ℝ x k.1) * f x) * ∫ x, wv (inner ℝ x k.2) * g x := by
    rw [ft_eq, ← integral_prod_mul]; congr 1; ext z; simp only [wv_add, tens]; /-> z : S2  ⊢ wv (inner ℝ z.1 k.1) * wv (inner ℝ z.2 k.2) * (f z.1 * g z.2) = wv (inner ℝ z.1 k.1) * f z.1 * (wv (inner ℝ z.2 k.2) * g z.2) -/ ring
  have E {a} (ha : 0 < a) (n : ℝ) : (vol (a*hs t a) * exp (-π^2*n/(a*hs t a))) = exp (-t*(2*π^2*n)) * (vol a * exp (-π^2*n/a)) / hf t a := by
    rw [show -π^2*n/(a*hs t a) = -t*(2*π^2*n) + -π^2*n/a by unfold hs; field_simp; ring, exp_add, vol, vol, hf, ← div_div, sqrt_div (by positivity)]; /-> ⊢ π / a / hs t a * (√(π / a) / √(hs t a)) * (rexp (-t * (2 * π ^ 2 * n)) * rexp (-π ^ 2 * n / a)) = rexp (-t * (2 * π ^ 2 * n)) * (π / a * √(π / a) * rexp (-π ^ 2 * n / a)) / (hs t a * √(hs t a)) -/ ring
  have N {a} (ha : 0 < a) : (hf t a : ℂ) ≠ 0 := by have := hs_pos ht ha; norm_cast; unfold hf; /-> this : 0 < hs t a  ⊢ ¬hs t a * √(hs t a) = 0 -/ positivity
  have := N ha; have := N hb
  --> this✝ : ↑(hf t a) ≠ 0;  this : ↑(hf t b) ≠ 0
  rw [ft_cmul, T, T, gs_four ha, gs_four hb, gs_four a', gs_four b', E ha, E hb]
  --> ⊢ ↑(hf t a * hf t b) * (wv (inner ℝ A k.1) * ↑(rexp (-t * (2 * π ^ 2 * ‖k.1‖ ^ 2)) * (vol a * rexp (-π ^ 2 * ‖k.1‖ ^ 2 / a)) / hf t a) * (wv (inner ℝ B k.2) * ↑(rexp (-t * (2 * π ^ 2 * ‖k.2‖ ^ 2)) * (vol b * rexp (-π ^ 2 * ‖k.2‖ ^ 2 / b)) / hf t b))) = ↑((fun x => rexp (-t * x)) (kq k)) * (wv (inner ℝ A k.1) * ↑(vol a * rexp (-π ^ 2 * ‖k.1‖ ^ 2 / a)) * (wv (inner ℝ B k.2) * ↑(vol b * rexp (-π ^ 2 * ‖k.2‖ ^ 2 / b))))
  simp only [kq, mul_add, exp_add, Complex.ofReal_mul, Complex.ofReal_div]; field_simp
def ecg (b a : ℝ) (C : Space) (z : S2) : ℂ := (gs b C z.1 * gs b C z.2 * gs a z.2 z.1 : ℝ)
lemma heat_ecg {t a b : ℝ} (ht : 0 ≤ t) (hb : 0 < b) (ha : 0 < a) (C) :
    FM (fun x => exp (-t*x)) (ecg b a C) (fun z => (hf t b * hf t (b+2*a) : ℝ) * ecg (b*hs t b) (a*hs t b*hs t (b+2*a)) C z) := by
  obtain ⟨s, h2⟩ : ∃ s : ℝ, s^2 = 1/2 := ⟨√(1/2), sq_sqrt (by simp)⟩
  let H (z : S2) : S2 := (s • (z.1+z.2), s • (z.1-z.2))
  have S : Sy H := sy_of H 1 (fun z => by ext i <;> simp [H] <;> grind) (fun _ _ => by ext i <;> simp [H] <;> ring) (fun _ _ => by ext i <;> simp [H] <;> ring)
  have e (F k) : ft (fun z => F (H z)) k = ft F (H k) := by
    rw [ft_eq, ft_eq, eq_comm, ← S.int]; congr 1; ext z; congr 2
    --> z : S2  ⊢ inner ℝ (H z).1 (H k).1 + inner ℝ (H z).2 (H k).2 = inner ℝ z.1 k.1 + inner ℝ z.2 k.2
    simp [H, PiLp.inner_apply, Fin.sum_univ_three]; grind
  have g (b a z) : ecg b a C z = tens (gc b ((2*s) • C)) (gc (b+2*a) 0) (H z) := by
    simp only [ecg, tens, gc, gs, ← Complex.ofReal_mul, ← exp_add, dsq]; congr 2; simp [H]; grind
  obtain ⟨d1, d2, d3⟩ := heat_gg ht hb (b := b+2*a) (by positivity) ((2*s) • C) 0
  --> d1 : Dec (tens (gc b ((2 * s) • C)) (gc (b + 2 * a) 0))
  --> d2 : Dec fun z => ↑(hf t b * hf t (b + 2 * a)) * tens (gc (b * hs t b) ((2 * s) • C)) (gc ((b + 2 * a) * hs t (b + 2 * a)) 0) z
  --> d3 : ∀ (k : S2), ft (fun z => ↑(hf t b * hf t (b + 2 * a)) * tens (gc (b * hs t b) ((2 * s) • C)) (gc ((b + 2 * a) * hs t (b + 2 * a)) 0) z) k = ↑((fun x => rexp (-t * x)) (kq k)) * ft (tens (gc b ((2 * s) • C)) (gc (b + 2 * a) 0)) k
  rw [funext (g b a)]; simp only [g]
  --> ⊢ FM (fun x => rexp (-t * x)) (fun x => tens (gc b ((2 * s) • C)) (gc (b + 2 * a) 0) (H x)) fun z => ↑(hf t b * hf t (b + 2 * a)) * tens (gc (b * hs t b) ((2 * s) • C)) (gc (b * hs t b + 2 * (a * hs t b * hs t (b + 2 * a))) 0) (H z)
  rw [show b*hs t b+2*(a*hs t b*hs t (b+2*a)) = (b+2*a)*hs t (b+2*a) by unfold hs; field_simp; /-> ⊢ b * (1 + 2 * t * (b + 2 * a)) + 2 * a = (1 + b * 2 * t) * (b + 2 * a) -/ ring]
  --> ⊢ FM (fun x => rexp (-t * x)) … fun z => ↑(hf t b * hf t (b + 2 * a)) * tens (gc (b * hs t b) ((2 * s) • C)) (gc ((b + 2 * a) * hs t (b + 2 * a)) 0) (H z)
  refine ⟨S.dec d1, S.dec d2, fun k => ?_⟩
  --> k : S2
  --> ⊢ ft (fun z => …) k = ↑((fun x => rexp (-t * x)) (kq k)) * ft (fun x => tens (gc b ((2 * s) • C)) (gc (b + 2 * a) 0) (H x)) k
  rw [ft_cmul, e, e, ← ft_cmul, d3, show kq (H k) = kq k by simp [kq, nsq, H]; /-> ⊢ (s * k.1.ofLp 0 + s * k.2.ofLp 0) ^ 2 + (s * k.1.ofLp 1 + s * k.2.ofLp 1) ^ 2 + (s * k.1.ofLp 2 + s * k.2.ofLp 2) ^ 2 + ((s * (k.1.ofLp 0 - k.2.ofLp 0)) ^ 2 + (s * (k.1.ofLp 1 - k.2.ofLp 1)) ^ 2 + (s * (k.1.ofLp 2 - k.2.ofLp 2)) ^ 2) = k.1.ofLp 0 ^ 2 + k.1.ofLp 1 ^ 2 + k.1.ofLp 2 ^ 2 + (k.2.ofLp 0 ^ 2 + k.2.ofLp 1 ^ 2 + k.2.ofLp 2 ^ 2) -/ grind]
lemma ecg_dec {a b : ℝ} (hb : 0 < b) (ha : 0 < a) (C) : Dec (ecg b a C) := (heat_ecg le_rfl hb ha C).1
end H7
end

noncomputable section
namespace H7
open Finset
def vw {A B : Type} (t : ℕ) (C : A → A → A → A → A → B) (u v w p q : A) : B :=
  if t = 0 then C p u v q w else if t = 1 then C p q u v w else C u v w p q
structure Anti {A B : Type} [Neg B] (C : A → A → A → A → A → B) : Prop where
  s1 : ∀ a b c d e, C b a c d e = -C a b c d e
  s2 : ∀ a b c d e, C a c b d e = -C a b c d e
  s3 : ∀ a b c d e, C a b c e d = -C a b c d e
abbrev T5 (B : Type) := ℕ → ℕ → ℕ → ℕ → ℕ → B
def S3 (L : ℕ) (f : ℕ → ℕ → ℕ → ℝ) : ℝ := ∑ a ∈ range L, ∑ b ∈ range L, ∑ c ∈ range L, f a b c
def S4 (L : ℕ) (f : ℕ → ℕ → ℕ → ℕ → ℝ) : ℝ := S3 L fun a b c => ∑ d ∈ range L, f a b c d
def S5 (L : ℕ) (f : T5 ℝ) : ℝ := S4 L fun a b c d => ∑ e ∈ range L, f a b c d e
section
variable {L : ℕ}
lemma S3.c1 (f) : S3 L f = S3 L fun a b c => f b a c := sum_comm
lemma S3.c2 (f) : S3 L f = S3 L fun a b c => f a c b := sum_congr rfl fun _ _ => sum_comm
lemma S4.c1 (f) : S4 L f = S4 L fun a b c d => f b a c d := S3.c1 _
lemma S4.c2 (f) : S4 L f = S4 L fun a b c d => f a c b d := S3.c2 _
lemma S4.c3 (f) : S4 L f = S4 L fun a b c d => f a b d c := sum_congr (s₁ := range L) rfl fun a _ => S3.c2 (L := L) (f a)
lemma S5.c1 (f) : S5 L f = S5 L fun a b c d e => f b a c d e := S3.c1 _
lemma S5.c2 (f) : S5 L f = S5 L fun a b c d e => f a c b d e := S3.c2 _
lemma S5.c3 (f) : S5 L f = S5 L fun a b c d e => f a b d c e := S4.c3 _
lemma S5.c4 (f) : S5 L f = S5 L fun a b c d e => f a b c e d := sum_congr (s₁ := range L) rfl fun a _ => S4.c3 (L := L) (f a)
lemma S3.le {f g} (h : ∀ a b c, f a b c ≤ g a b c) : S3 L f ≤ S3 L g := by unfold S3; gcongr; /-> a : ℕ;  a✝² : a ∈ range L;  b : ℕ;  a✝¹ : b ∈ range L;  c : ℕ;  a✝ : c ∈ range L  ⊢ f a b c ≤ g a b c -/ apply h
lemma S4.le {f g} (h : ∀ a b c d, f a b c d ≤ g a b c d) : S4 L f ≤ S4 L g := by simp only [S4, S3]; gcongr; /-> a✝³ : x✝¹ ∈ range L;  a✝² : x✝ ∈ range L;  x : ℕ;  a✝¹ : x ∈ range L;  d : ℕ;  a✝ : d ∈ range L  ⊢ f x✝¹ x✝ x d ≤ g x✝¹ x✝ x d -/ apply h
lemma S5.le {f g : T5 ℝ} (h : ∀ a b c d e, f a b c d e ≤ g a b c d e) : S5 L f ≤ S5 L g := by simp only [S5, S4, S3]; gcongr; /-> a✝⁴ : x✝² ∈ range L;  a✝³ : x✝¹ ∈ range L;  a✝² : x✝ ∈ range L;  x : ℕ;  a✝¹ : x ∈ range L;  e : ℕ;  a✝ : e ∈ range L  ⊢ f x✝² x✝¹ x✝ x e ≤ g x✝² x✝¹ x✝ x e -/ apply h
lemma S5.cg {f g : T5 ℝ} (h : ∀ a b c d e, f a b c d e = g a b c d e) : S5 L f = S5 L g := by congr 1; ext; /-> ⊢ f x✝⁴ x✝³ x✝² x✝¹ x✝ = g x✝⁴ x✝³ x✝² x✝¹ x✝ -/ apply h
lemma S3.add (f g) : S3 L (fun a b c => f a b c + g a b c) = S3 L f + S3 L g := by simp only [S3, sum_add_distrib]
lemma S4.add (f g) : S4 L (fun a b c d => f a b c d + g a b c d) = S4 L f + S4 L g := by simp only [S4, S3, sum_add_distrib]
lemma S5.add (f g : T5 ℝ) : S5 L (fun a b c d e => f a b c d e + g a b c d e) = S5 L f + S5 L g := by simp only [S5, S4, S3, sum_add_distrib]
lemma S5.mul (r : ℝ) (f : T5 ℝ) : S5 L (fun a b c d e => r * f a b c d e) = r * S5 L f := by simp only [S5, S4, S3, mul_sum]
lemma S3.mul (r : ℝ) (f) : S3 L (fun a b c => r * f a b c) = r * S3 L f := by simp only [S3, mul_sum]
lemma S3.six (f) : 6 * S3 L f = S3 L fun a b c => f a b c + f b a c + f a c b + f b c a + f c a b + f c b a := by
  simp only [S3.add]
  --> ⊢ 6 * S3 L f = ((((S3 L f + S3 L fun a b => f b a) + S3 L fun a b c => f a c b) + S3 L fun a b c => f b c a) + S3 L fun a b c => f c a b) + S3 L fun a b c => f c b a
  linarith [S3.c1 (L := L) f, S3.c2 (L := L) f, S3.c1 (L := L) fun a b c => f a c b, S3.c2 (L := L) fun a b c => f b a c, S3.c1 (L := L) fun a b c => f c a b]
end
abbrev Srt (t u v w : ℕ) : Prop := (t = 1 ∨ u < v) ∧ (t = 0 ∨ v < w)
abbrev Cor (t u v w : ℕ) : Prop := t = 0 ∧ u < 3 ∧ v < 3 ∧ w < 3
def wt (t : ℕ) : ℝ := if t = 0 then 1 else 1/2
def SK (L : ℕ) (f : ℕ → ℕ → ℕ → ℕ → ℝ) : ℝ := ∑ t ∈ range 3, wt t * S3 L fun u v w => if Srt t u v w then f t u v w else 0
lemma SK.add {L} (f g) : SK L (fun a b c d => f a b c d + g a b c d) = SK L f + SK L g := by
  simp only [SK, ite_add_zero, S3.add, mul_add, sum_add_distrib]
lemma SK.mul {L} (r : ℝ) (f) : SK L (fun a b c d => r * f a b c d) = r * SK L f := by
  simp only [SK, ← mul_ite_zero, S3.mul, mul_sum, mul_left_comm r]
lemma SK.le {L f g} (h : ∀ t u v w, t < 3 → Srt t u v w → f t u v w ≤ g t u v w) : SK L f ≤ SK L g :=
  sum_le_sum fun t ht => mul_le_mul_of_nonneg_left (S3.le fun u v w => by split_ifs with k; /-> k : Srt t u v w  ⊢ f t u v w ≤ g t u v w -/ exacts [h _ _ _ _ (mem_range.1 ht) k, le_rfl])
    (by unfold wt; /-> ⊢ 0 ≤ if t = 0 then 1 else 1 / 2 -/ positivity)
end H7
end

noncomputable section
namespace H7
open MeasureTheory Finset Filter Topology ComplexConjugate Real
lemma sing_int {Y : Type} [NormedAddCommGroup Y] [NormedSpace ℝ Y] [FiniteDimensional ℝ Y] [MeasureSpace Y] [BorelSpace Y] [(volume : Measure Y).IsAddHaarMeasure]
    {G : Space × Y → ℂ} (h : Dec G) (c : Space) : Integrable (fun z : Space × Y => ‖z.1-c‖⁻¹ * ‖G z‖^2) := by
  obtain ⟨C, hC⟩ := h.norm.sq.split 0 (Module.finrank ℝ Y+1)
  --> C : ℝ
  --> hC : ∀ (x : Space) (y : Y), (1 + ‖x‖) ^ 0 * ‖‖G (x, y)‖ ^ 2‖ ≤ C * ((1 + ‖y‖) ^ (Module.finrank ℝ Y + 1))⁻¹
  have := h.1
  --> this : Continuous[PseudoMetricSpace.toUniformSpace.toTopologicalSpace, _] G
  refine (((((kv_int one_pos 0).1.comp_sub_right c).const_mul (exp 1)).mul_prod ((int_env (X := Y)).const_mul C)).add h.norm.sq.int).mono'
    (Measurable.aestronglyMeasurable (by fun_prop)) (.of_forall fun z => ?_)
  --> z : Space × Y
  --> ⊢ ‖‖z.1 - c‖⁻¹ * ‖G z‖ ^ 2‖ ≤ ((fun z => rexp 1 * (gs 1 0 (z.1 - c) * ‖z.1 - c‖⁻¹) * (C * ((1 + ‖z.2‖) ^ (Module.finrank ℝ Y + 1))⁻¹)) + fun x => ‖G x‖ ^ 2) z
  have b := hC z.1 z.2
  --> b : (1 + ‖z.1‖) ^ 0 * ‖‖G (z.1, z.2)‖ ^ 2‖ ≤ C * ((1 + ‖z.2‖) ^ (Module.finrank ℝ Y + 1))⁻¹
  have g := gs_pos 1 0 (z.1-c)
  --> g : 0 < gs 1 0 (z.1 - c)
  simp at b ⊢; grw [← b]; rw [← add_one_mul]; gcongr
  --> b : ‖G z‖ ^ 2 ≤ C * ((1 + ‖z.2‖) ^ (Module.finrank ℝ Y + 1))⁻¹
  --> ⊢ ‖z.1 - c‖⁻¹ ≤ rexp 1 * (gs 1 0 (z.1 - c) * ‖z.1 - c‖⁻¹) + 1
  rcases le_total ‖z.1-c‖ 1 with l | l
  --> l : ‖z.1 - c‖ ≤ 1
  · have : 1 ≤ exp 1 * gs 1 0 (z.1-c) := by rw [gs, ← exp_add]; /-> ⊢ 1 ≤ rexp (1 + -1 * ‖z.1 - c - 0‖ ^ 2) -/ simpa
    nlinarith [inv_nonneg.2 (norm_nonneg (z.1-c))]
  --> l : 1 ≤ ‖z.1 - c‖
  · exact le_add_of_nonneg_of_le (by positivity) (inv_le_one_of_one_le₀ l)
def vv (F : S2 → ℂ) : ℝ := wn (fun z : S2 => ‖z.1-z.2‖⁻¹) F
def kap (F G : S2 → ℂ) : ℂ := ip F (fun z => ‖z.1-z.2‖ * G z)
lemma Dec.rmul {G : S2 → ℂ} (h : Dec G) : Dec (fun z : S2 => ‖z.1-z.2‖ * G z) :=
  h.pmul ⟨by fun_prop, 1, 2, by simp, fun z => by
    --> ⊢ ‖(fun z => ↑‖z.1 - z.2‖) z‖ ≤ 2 * (1 + ‖z‖) ^ 1
    simp only [Complex.norm_real, norm_norm]; /-> ⊢ ‖z.1 - z.2‖ ≤ 2 * (1 + ‖z‖) ^ 1 -/ linarith [norm_sub_le z.1 z.2, norm_fst_le z, norm_snd_le z]⟩
lemma kap_conj (F G) : conj (kap F G) = kap G F := by simp only [kap, ip_conj]; /-> ⊢ ip (fun z => ↑‖z.1 - z.2‖ * G z) F = ip G fun z => ↑‖z.1 - z.2‖ * F z -/ simp [ip, mul_assoc, mul_left_comm]
lemma bazley {F G : S2 → ℂ} (hF : Dec F) (hG : Dec G) : 2*(ip F G).re - (kap G G).re ≤ vv F := by
  have S := sy_of (fun z : S2 => (z.2-z.1,z.2)) 1 (by simp) (by simp; intros; abel) (by simp [smul_sub])
  --> S : Sy fun z => (z.2 - z.1, z.2)
  have I : Integrable fun z : S2 => ‖z.1-z.2‖⁻¹ * ‖F z‖^2 := (S.intg _).1 (by simpa using sing_int (S.dec hF) 0)
  have H := ((hF.hip hG).re.mul 2).sub (hG.hip hG.rmul).re
  --> H : HI (fun x => 2 * ((starRingEnd ℂ) (F x) * G x).re - ((starRingEnd ℂ) (G x) * (↑‖x.1 - x.2‖ * G x)).re) (2 * (ip F G).re - (ip G fun z => ↑‖z.1 - z.2‖ * G z).re)
  refine H.2.ge.trans (integral_mono_ae H.1 I ?_)
  --> ⊢ (fun x => 2 * ((starRingEnd ℂ) (F x) * G x).re - ((starRingEnd ℂ) (G x) * (↑‖x.1 - x.2‖ * G x)).re) ≤ᵐ[volume] fun x => (fun z => ‖z.1 - z.2‖⁻¹) x * ‖F x‖ ^ 2
  filter_upwards [(Measure.quasiMeasurePreserving_fst.comp S.1.quasiMeasurePreserving).ae (Measure.ae_ne volume 0)] with z hz
  --> z : S2;  hz : (Prod.fst ∘ fun z => (z.2 - z.1, z.2)) z ≠ 0
  --> ⊢ 2 * ((starRingEnd ℂ) (F z) * G z).re - ((starRingEnd ℂ) (G z) * (↑‖z.1 - z.2‖ * G z)).re ≤ ‖z.1 - z.2‖⁻¹ * ‖F z‖ ^ 2
  have p : 0 < ‖z.1-z.2‖ := by rw [norm_sub_rev]; /-> ⊢ 0 < ‖z.2 - z.1‖ -/ exact norm_pos_iff.2 hz
  have := young (inv_pos.2 p) (mul_inv_cancel₀ p.ne').ge (F z) (G z)
  --> this : 2 * ((starRingEnd ℂ) (F z) * G z).re ≤ ‖z.1 - z.2‖⁻¹ * ‖F z‖ ^ 2 + ‖z.1 - z.2‖ * ‖G z‖ ^ 2
  simp [cn] at this ⊢; /-> this : 2 * ((F z).re * (G z).re + (F z).im * (G z).im) ≤ ‖z.1 - z.2‖⁻¹ * ((F z).re ^ 2 + (F z).im ^ 2) + ‖z.1 - z.2‖ * ((G z).re ^ 2 + (G z).im ^ 2)  ⊢ 2 * ((F z).re * (G z).re + (F z).im * (G z).im) ≤ ‖z.1 - z.2‖⁻¹ * ((F z).re ^ 2 + (F z).im ^ 2) + ((G z).re * (‖z.1 - z.2‖ * (G z).re) + (G z).im * (‖z.1 - z.2‖ * (G z).im)) -/ linarith
def sq2 (M : ℕ) : Finset (ℕ × ℕ) := range M ×ˢ range M
@[simp] lemma mem_sq2 {M i} : i ∈ sq2 M ↔ i.1 < M ∧ i.2 < M := by simp [sq2]
lemma sum_lt {A : Type} [AddCommMonoid A] {M L : ℕ} (h : M ≤ L) (f : ℕ → A) : ∑ p ∈ range L, (if p < M then f p else 0) = ∑ p ∈ range M, f p := by
  rw [← sum_filter]; congr 1; ext; simp; omega
section
variable (φ : ℕ → Space → ℂ) (M : ℕ)
def pp (i : ℕ × ℕ) : S2 → ℂ := tens (φ i.1) (φ i.2)
def cc (F : S2 → ℂ) (i : ℕ × ℕ) : ℂ := ip (pp φ i) F
def gem (c : ℕ × ℕ → ℂ) (z : S2) : ℂ := ∑ i ∈ sq2 M, c i * pp φ i z
def qc (q : ℕ) (F : S2 → ℂ) : Space → ℂ := qrj φ M (ctr (φ q) F)
def half (F : S2 → ℂ) (z : S2) : ℂ := ∑ q ∈ range 3, tens (qc φ M q F) (φ q) z
def fp (F : S2 → ℂ) (z : S2) : ℂ := F z - gem φ M (cc φ F) z - half φ M F z - sw (half φ M (sw F)) z
def penw (lam : ℕ → ℝ) (δ : ℝ) (p q : ℕ) : ℝ := if p < M ∧ M ≤ q then lam p + (if p < 3 then δ else 0) else 0
def tl (b : (Space → ℂ) → ℝ) (lam : ℕ → ℝ) (δ : ℝ) (L : ℕ) (F : S2 → ℂ) : ℝ :=
  ∑ q ∈ range L, ((if 3 ≤ q then b (ctr (φ q) F) else 0) + ∑ p ∈ range L, penw M lam δ p q * ‖cc φ F (p,q)‖^2)
structure Tail (b : (Space → ℂ) → ℝ) (lam : ℕ → ℝ) (α β δ : ℝ) (W : ℝ → ℝ) : Prop where
  a0 : 0 < α
  b0 : 0 < β
  d0 : 0 < δ
  m3 : 3 ≤ M
  W : ∀ x, 0 ≤ x → 1 ≤ W x * (x+2*β)
  A : ∀ f, Nice f → α*(kin (qrj φ M f) + β*nr (qrj φ M f)) ≤ b f
  B : ∀ f, Nice f → α*(kin (qrj φ 3 f) + β*nr (qrj φ 3 f)) ≤ b f + ∑ p ∈ range M, lam p * ‖ip (φ p) f‖^2
variable {φ M} {F : S2 → ℂ}
lemma cc_sw (i) : cc φ (sw F) i = cc φ F i.swap := by
  unfold cc; rw [← sy_swap.ip]; congr 1; ext z; /-> z : Space × Space  ⊢ pp φ i z.swap = pp φ i.swap z -/ exact mul_comm _ _
lemma ON.pp (o : ON φ M) {i} (hi : i ∈ sq2 M) : Nice (pp φ i) := (o.1 _ (mem_product.1 hi).1).tens (o.1 _ (mem_product.1 hi).2)
lemma ON.gem (o : ON φ M) (c) : Nice (gem φ M c) := .sum fun _ hi => (o.pp hi).cmul _
lemma ON.ip_gem (o : ON φ M) (c) (h : MemLp F 2) : ip F (H7.gem φ M c) = ∑ i ∈ sq2 M, c i * conj (cc φ F i) := by
  simp only [cc, ip_conj]; /-> ⊢ ip F (H7.gem φ M c) = ∑ x ∈ sq2 M, c x * ip F (H7.pp φ x) -/ exact ip_lin c h fun _ hi => (o.pp hi).dec
lemma ON.qrj (o : ON φ M) {f} (h : Nice f) : Nice (qrj φ M f) := h.sub (o.prj f)
lemma ON.dqrj (o : ON φ M) {f} (h : Dec f) : Dec (H7.qrj φ M f) := h.sub (o.prj f).dec
lemma kin_nn (f) : 0 ≤ kin f := div_nonneg (sum_nonneg fun _ _ => nr_nonneg _) zero_le_two
lemma Tail.nn {b lam α β δ W} (T : Tail φ M b lam α β δ W) {f} (h : Nice f) : 0 ≤ b f :=
  (mul_nonneg T.a0.le (add_nonneg (kin_nn _) (mul_nonneg T.b0.le (nr_nonneg _)))).trans (T.A f h)
variable (h : Frame φ) (o : ON φ M)
include h
lemma Frame.cc (hF : Dec F) (p q) : ip (φ p) (ctr (φ q) F) = cc φ F (p,q) := ip_ctr (h.l2 _) (h.l2 _) hF
include o
lemma ip_qrj {f} (hf : Dec f) (q) : ip (φ q) (qrj φ M f) = if q < M then 0 else ip (φ q) f := by
  rw [o.ipq (h.l2 q) hf, sum_congr rfl fun p hp => by rw [h.on o q hp]]
  --> ⊢ (ip (φ q) f - ∑ p ∈ range M, ip (φ p) f * if q = p then 1 else 0) = if q < M then 0 else ip (φ q) f
  split_ifs with k <;> simp [k]
lemma cc_gem (c i) : cc φ (gem φ M c) i = if i ∈ sq2 M then c i else 0 := by
  refine (ip_lin c (l2_tens (h.l2 _) (h.l2 _)) fun _ hi => (o.pp hi).dec).trans ?_
  --> ⊢ ∑ i_1 ∈ sq2 M, c i_1 * ip (tens (φ i.1) (φ i.2)) (pp φ i_1) = if i ∈ sq2 M then c i else 0
  rw [← sum_ite_eq]
  --> ⊢ ∑ i_1 ∈ sq2 M, c i_1 * ip (tens (φ i.1) (φ i.2)) (pp φ i_1) = ∑ x ∈ sq2 M, if i = x then c x else 0
  refine sum_congr rfl fun j hj => ?_
  --> j : ℕ × ℕ;  hj : j ∈ sq2 M  ⊢ c j * ip (tens (φ i.1) (φ i.2)) (pp φ j) = if i = j then c j else 0
  rw [pp, ip_tens, h.on o _ (mem_product.1 hj).1, h.on o _ (mem_product.1 hj).2]
  --> ⊢ c j * ((if i.1 = j.1 then 1 else 0) * if i.2 = j.2 then 1 else 0) = if i = j then c j else 0
  simp only [Prod.ext_iff]; /-> ⊢ c j * ((if i.1 = j.1 then 1 else 0) * if i.2 = j.2 then 1 else 0) = if i.1 = j.1 ∧ i.2 = j.2 then c j else 0 -/ grind
lemma half_nice (hF : Nice F) : Nice (half φ M F) ∨ M < 3 :=
  (le_or_gt 3 M).imp_left fun m3 => .sum fun q hq => (o.qrj (hF.ctr (h.l2 q))).tens ((o.mono m3).1 q hq)
lemma ip_half (m3 : 3 ≤ M) (hF : Dec F) {G} (hG : MemLp G 2) : ip G (half φ M F) = ∑ q ∈ range 3, ip G (tens (qc φ M q F) (φ q)) := by
  have := ip_lin (f := fun q => tens (qc φ M q F) (φ q)) (fun _ => 1) hG fun q hq => (o.dqrj (hF.ctr (h.l2 q))).tens ((o.mono m3).dec q hq)
  --> this : (ip G fun x => ∑ i ∈ range 3, 1 * tens (qc φ M i F) (φ i) x) = ∑ i ∈ range 3, 1 * ip G (tens (qc φ M i F) (φ i))
  simp only [one_mul] at this; /-> this : (ip G fun x => ∑ x_1 ∈ range 3, tens (qc φ M x_1 F) (φ x_1) x) = ∑ x ∈ range 3, ip G (tens (qc φ M x F) (φ x)) -/ exact this
lemma fp_nice (m3 : 3 ≤ M) (hF : Nice F) : Nice (fp φ M F) ∧ ∀ G, MemLp G 2 → ip G (fp φ M F) =
    ip G F - ip G (gem φ M (cc φ F)) - ∑ q ∈ range 3, ip G (tens (qc φ M q F) (φ q)) - ∑ q ∈ range 3, ip (sw G) (tens (qc φ M q (sw F)) (φ q)) := by
  have a := (half_nice h o hF).resolve_right (by omega)
  --> a : Nice (half φ M F)
  have b : Nice (sw (half φ M (sw F))) := ((half_nice (F := sw F) h o hF.swap).resolve_right (by omega)).swap
  have c := hF.sub (o.gem (cc φ F))
  --> c : Nice fun x => F x - gem φ M (cc φ F) x
  refine ⟨(c.sub a).sub b, fun G hG => ?_⟩
  --> G : S2 → ℂ;  hG : MemLp G 2 volume
  unfold fp
  --> ⊢ (ip G fun z => F z - gem φ M (cc φ F) z - half φ M F z - sw (half φ M (sw F)) z) = …
  rw [ip_sub hG (c.sub a).dec b.dec, ip_sub hG c.dec a.dec, ip_sub hG hF.dec (o.gem _).dec, ip_half h o m3 hF.dec hG,
    ← ip_half (F := sw F) (G := sw G) h o m3 hF.swap.dec (hG.comp_measurePreserving sy_swap.1)]
  --> ⊢ … - ip G (sw (half φ M (sw F))) = ip G F - ip G (gem φ M (cc φ F)) - ∑ q ∈ range 3, ip G (tens (qc φ M q F) (φ q)) - ip (sw G) (half φ M (sw F))
  congr 1; /-> ⊢ ip G (sw (half φ M (sw F))) = ip (sw G) (half φ M (sw F)) -/ exact (sy_swap.ip _ _).symm
omit h o in
lemma fp_sw : sw (fp φ M F) = fp φ M (sw F) := by
  ext z
  --> z : S2  ⊢ sw (fp φ M F) z = fp φ M (sw F) z
  have : gem φ M (cc φ F) z.swap = gem φ M (cc φ (sw F)) z := by
    simp only [gem, sq2, sum_product, cc_sw]; rw [sum_comm]; /-> ⊢ ∑ y ∈ range M, ∑ x ∈ range M, cc φ F (x, y) * pp φ (x, y) (Prod.swap z) = ∑ x ∈ range M, ∑ y ∈ range M, cc φ F (x, y).swap * pp φ (x, y) z -/ simp [pp, tens, mul_comm]
  show F z.swap - gem φ M (cc φ F) z.swap - half φ M F z.swap - half φ M (sw F) z = F z.swap - _ - _ - half φ M F z.swap
  --> ⊢ F (Prod.swap z) - gem φ M (cc φ F) (Prod.swap z) - half φ M F (Prod.swap z) - half φ M (sw F) z = F (Prod.swap z) - gem φ M (cc φ (sw F)) z - half φ M (sw F) z - half φ M F (Prod.swap z)
  rw [this]; /-> ⊢ … - half φ M F (Prod.swap z) - half φ M (sw F) z = F (Prod.swap z) - gem φ M (cc φ (sw F)) z - half φ M (sw F) z - half φ M F (Prod.swap z) -/ ring
lemma fp_ctr (m3 : 3 ≤ M) (hF : Dec F) (q) : ctr (φ q) (fp φ M F) = if q < 3 then fun _ => 0 else qrj φ (if q < M then M else 3) (ctr (φ q) F) := by
  ext x
  --> x : Space
  --> ⊢ ctr (φ q) (fp φ M F) x = (if q < 3 then fun x => 0 else qrj φ (if q < M then M else 3) (ctr (φ q) F)) x
  have H {f} (hf : Dec f) : HI (fun y => conj (φ q y) * f y) (ip (φ q) f) := hi (ip_int (h.l2 q) hf.l2)
  have O (r) (hr : r ∈ range M) := h.on o q hr ▸ H (o.dec r hr)
  --> O : ∀ r ∈ range M, HI (fun y => (starRingEnd ℂ) (φ q y) * φ r y) (if q = r then 1 else 0)
  have hS : Dec (sw F) := hF.swap
  refine (((((H (hF.slice x)).sub (HI.sum (range M) fun r hr => (O r hr).mul (prj φ M (ctr (φ r) F) x))).sub
    (HI.sum (range 3) fun r hr => (O r (range_mono m3 hr)).mul (qc φ M r F x))).sub
    (HI.sum (range 3) fun r _ => (H (o.dqrj (hS.ctr (h.l2 r)))).mul (φ r x))).cg (fun y => ?_) ?_).2
  --> y : Space
  --> ⊢ (starRingEnd ℂ) (φ q y) * (fun y => fp φ M F (x, y)) y = (starRingEnd ℂ) (φ q y) * F (x, y) - ∑ i ∈ range M, prj φ M (ctr (φ i) F) x * ((starRingEnd ℂ) (φ q y) * φ i y) - ∑ i ∈ range 3, qc φ M i F x * ((starRingEnd ℂ) (φ q y) * φ i y) - ∑ i ∈ range 3, φ i x * ((starRingEnd ℂ) (φ q y) * qrj φ M (ctr (φ i) (sw F)) y)
  · simp only [fp, mul_sub]; congr 1; congr 1; congr 1
    --> ⊢ (starRingEnd ℂ) (φ q y) * gem φ M (cc φ F) (x, y) = …
    · simp only [gem, sq2, sum_product_right, prj, h.cc hF, mul_sum, sum_mul, pp, tens]; congr! 2; /-> a✝¹ : x✝¹ ∈ range M;  a✝ : x✝ ∈ range M  ⊢ (starRingEnd ℂ) (φ q y) * (cc φ F (x✝, x✝¹) * (φ x✝ x * φ x✝¹ y)) = cc φ F (x✝, x✝¹) * φ x✝ x * ((starRingEnd ℂ) (φ q y) * φ x✝¹ y) -/ ring
    --> ⊢ (starRingEnd ℂ) (φ q y) * half φ M F (x, y) = ∑ i ∈ range 3, qc φ M i F x * ((starRingEnd ℂ) (φ q y) * φ i y)
    all_goals simp only [sw, half, mul_sum, tens, qc, Prod.swap]; congr! 1; ring
  --> ⊢ … = (((ip (φ q) fun y => F (x, y)) - ∑ i ∈ range M, prj φ M (ctr (φ i) F) x * if q = i then 1 else 0) - ∑ i ∈ range 3, qc φ M i F x * if q = i then 1 else 0) - ∑ i ∈ range 3, φ i x * ip (φ q) (qrj φ M (ctr (φ i) (sw F)))
  · simp only [ip_qrj h o (hS.ctr (h.l2 _)), h.cc hS, cc_sw, mul_ite, mul_one, mul_zero, sum_ite_eq, mem_range]
    --> ⊢ … = (((ip (φ q) fun y => F (x, y)) - if q < M then prj φ M (ctr (φ q) F) x else 0) - if q < 3 then qc φ M q F x else 0) - ∑ x_1 ∈ range 3, if q < M then 0 else φ x_1 x * cc φ F (q, x_1).swap
    change _ = ctr (φ q) F x - _ - _ - _
    --> ⊢ … = ((ctr (φ q) F x - …) - if q < 3 then qc φ M q F x else 0) - …
    split_ifs <;> first | omega | simp [qc, qrj, prj, h.cc hF, mul_comm]
variable {b : (Space → ℂ) → ℝ} {lam : ℕ → ℝ} {α β δ : ℝ} {W : ℝ → ℝ} (T : Tail φ M b lam α β δ W)
include T
lemma tail_half (hF : Nice F) : ∃ e : ℕ → ℝ, Tendsto e atTop (𝓝 (α*(kin1 (fp φ M F) + β*nr (fp φ M F)) + δ*∑ q ∈ range 3, nr (qc φ M q (sw F)))) ∧
    ∀ L, M ≤ L → e L ≤ tl φ M b lam δ L F := by
  have n := (fp_nice h o T.m3 hF).1
  --> n : Nice (fp φ M F)
  have hS : Dec (sw F) := hF.dec.swap
  refine ⟨_, (((((hasSum_sum fun k _ => h.nsum (n.dv (ee k,0))).div_const 2).add ((h.nsum n.dec).mul_left β)).mul_left α).add
    ((hasSum_sum fun q _ => h.sum _ (o.dqrj (hS.ctr (h.l2 q)))).mul_left δ)).tendsto_sum_nat, fun L hL => sum_le_sum fun q _ => ?_⟩
  --> L : ℕ;  hL : M ≤ L;  q : ℕ;  x✝ : q ∈ range L
  --> ⊢ α * ((∑ i, nr (ctr (φ q) (Dv (ee i, 0) (fp φ M F)))) / 2 + β * nr (ctr (φ q) (fp φ M F))) + δ * ∑ i ∈ range 3, ‖ip (φ q) (qrj φ M (ctr (φ i) (sw F)))‖ ^ 2 ≤ (if 3 ≤ q then b (ctr (φ q) F) else 0) + ∑ p ∈ range L, penw M lam δ p q * ‖cc φ F (p, q)‖ ^ 2
  simp only [← Dv_ctr n (h.l2 q), fp_ctr h o T.m3 hF.dec, ip_qrj h o (hS.ctr (h.l2 _)), h.cc hS, cc_sw, penw]
  --> ⊢ α * ((∑ x, nr (Dv (ee x) (if q < 3 then fun x => 0 else qrj φ (if q < M then M else 3) (ctr (φ q) F)))) / 2 + β * nr (if q < 3 then fun x => 0 else qrj φ (if q < M then M else 3) (ctr (φ q) F))) + δ * ∑ x ∈ range 3, ‖if q < M then 0 else cc φ F (q, x).swap‖ ^ 2 ≤ … + ∑ p ∈ range L, (if p < M ∧ M ≤ q then lam p + if p < 3 then δ else 0 else 0) * ‖cc φ F (p, q)‖ ^ 2
  have m3 := T.m3
  --> m3 : 3 ≤ M
  rcases lt_or_ge q 3 with a | a
  --> a : q < 3
  · simp [a, a.not_ge, a.trans_le m3, (a.trans_le m3).not_ge, nr]
  --> a : 3 ≤ q
  rcases lt_or_ge q M with c | c
  --> c : q < M
  · simpa [a, a.not_gt, c, c.not_ge, kin] using T.A _ (hF.ctr (h.l2 q))
  --> c : M ≤ q
  have := T.B _ (hF.ctr (h.l2 q))
  --> this : α * (kin (qrj φ 3 (ctr (φ q) F)) + β * nr (qrj φ 3 (ctr (φ q) F))) ≤ b (ctr (φ q) F) + ∑ p ∈ range M, lam p * ‖ip (φ p) (ctr (φ q) F)‖ ^ 2
  simp only [a, a.not_gt, c, c.not_gt, kin, if_true, if_false, and_true, ite_mul, zero_mul, sum_lt hL, add_mul, sum_add_distrib, sum_lt m3, ← mul_sum, h.cc hF.dec, Prod.swap] at this ⊢
  --> this : α * ((∑ k, nr (Dv (ee k) (qrj φ 3 (ctr (φ q) F)))) / 2 + β * nr (qrj φ 3 (ctr (φ q) F))) ≤ b (ctr (φ q) F) + ∑ x ∈ range M, lam x * ‖cc φ F (x, q)‖ ^ 2
  --> ⊢ α * ((∑ x, nr (Dv (ee x) (qrj φ 3 (ctr (φ q) F)))) / 2 + β * nr (qrj φ 3 (ctr (φ q) F))) + δ * ∑ x ∈ range 3, ‖cc φ F (x, q)‖ ^ 2 ≤ b (ctr (φ q) F) + (∑ x ∈ range M, lam x * ‖cc φ F (x, q)‖ ^ 2 + δ * ∑ x ∈ range 3, ‖cc φ F (x, q)‖ ^ 2)
  linarith
lemma tail_main (hF : Nice F) {ρ U σ} (hr : Dec ρ) (hs : sw ρ = ρ) (hU : FM W (fun z => ρ z - gem φ M σ z) U) :
    ∃ (e : ℕ → ℝ) (m : ℝ), Tendsto e atTop (𝓝 m) ∧ (∀ L, M ≤ L → e L ≤ tl φ M b lam δ L F + tl φ M b lam δ L (sw F)) ∧
    2*(ip ρ (gem φ M (cc φ F))).re - (ip (fun z => ρ z - gem φ M σ z) U).re/α - 2/δ*∑ q ∈ range 3, nr (qc φ M q ρ) ≤ 2*(ip ρ F).re + m := by
  obtain ⟨e, e1, e2⟩ := tail_half h o T hF
  --> e : ℕ → ℝ
  --> e1 : Tendsto e atTop (𝓝 (α * (kin1 (fp φ M F) + β * nr (fp φ M F)) + δ * ∑ q ∈ range 3, nr (qc φ M q (sw F))))
  --> e2 : ∀ (L : ℕ), M ≤ L → e L ≤ tl φ M b lam δ L F
  obtain ⟨f, f1, f2⟩ := tail_half (F := sw F) h o T hF.swap
  --> f : ℕ → ℝ
  --> f1 : Tendsto f atTop (𝓝 (α * (kin1 (fp φ M (sw F)) + β * nr (fp φ M (sw F))) + δ * ∑ q ∈ range 3, nr (qc φ M q (sw (sw F)))))
  --> f2 : ∀ (L : ℕ), M ≤ L → f L ≤ tl φ M b lam δ L (sw F)
  refine ⟨_, _, e1.add f1, fun L hL => add_le_add (e2 L hL) (f2 L hL), ?_⟩
  --> ⊢ … ≤ 2 * (ip ρ F).re + (α * (kin1 (fp φ M F) + β * nr (fp φ M F)) + δ * ∑ q ∈ range 3, nr (qc φ M q (sw F)) + (α * (kin1 (fp φ M (sw F)) + β * nr (fp φ M (sw F))) + δ * ∑ q ∈ range 3, nr (qc φ M q (sw (sw F)))))
  obtain ⟨n, I⟩ := fp_nice h o T.m3 hF
  --> n : Nice (fp φ M F)
  --> I : ∀ (G : S2 → ℂ), MemLp G 2 volume → ip G (fp φ M F) = ip G F - ip G (gem φ M (cc φ F)) - ∑ q ∈ range 3, ip G (tens (qc φ M q F) (φ q)) - ∑ q ∈ range 3, ip (sw G) (tens (qc φ M q (sw F)) (φ q))
  have D := hU.dual T.a0 T.b0 T.W n
  --> D : 0 ≤ α * (kin1 (fp φ M F) + β * nr (fp φ M F)) + α * (kin1 (sw (fp φ M F)) + β * nr (sw (fp φ M F))) + 2 * (ip (fun z => ρ z - gem φ M σ z) (fp φ M F)).re + (ip (fun z => ρ z - gem φ M σ z) U).re / α
  have Z : ip (fun z => ρ z - gem φ M σ z) (fp φ M F) = ip ρ (fp φ M F) := by
    rw [← ip_conj, ip_sub n.dec.l2 hr (o.gem _).dec, o.ip_gem _ n.dec.l2, sum_eq_zero, sub_zero, ip_conj]
    --> ⊢ ∀ x ∈ sq2 M, σ x * (starRingEnd ℂ) (cc φ (fp φ M F) x) = 0
    rintro ⟨p,q⟩ hi; rw [← h.cc n.dec, fp_ctr h o T.m3 hF.dec, if_pos (mem_sq2.1 hi).2]
    --> p q : ℕ;  hi : (p, q) ∈ sq2 M
    --> ⊢ σ (p, q) * (starRingEnd ℂ) (ip (φ p) (if q < 3 then fun x => 0 else qrj φ M (ctr (φ q) F))) = 0
    split_ifs
    --> h✝ : q < 3  ⊢ σ (p, q) * (starRingEnd ℂ) (ip (φ p) fun x => 0) = 0
    · simp [ip]
    --> h✝ : ¬q < 3  ⊢ σ (p, q) * (starRingEnd ℂ) (ip (φ p) (qrj φ M (ctr (φ q) F))) = 0
    · simp [o.ipq0 (mem_product.1 hi).1 (hF.dec.ctr (h.l2 q))]
  have Y {F} (hF : Dec F) := sum_le_sum (s := range 3) (f := fun q => -2*(ip ρ (tens (qc φ M q F) (φ q))).re)
      (g := fun q => δ*nr (qc φ M q F) + δ⁻¹*nr (qc φ M q ρ)) fun q _ => by
    --> hF✝ : Nice F✝
    --> e1 : Tendsto e atTop (𝓝 (α * (kin1 (fp φ M F✝) + β * nr (fp φ M F✝)) + δ * ∑ q ∈ range 3, nr (qc φ M q (sw F✝))))
    --> e2 : ∀ (L : ℕ), M ≤ L → e L ≤ tl φ M b lam δ L F✝
    --> f1 : Tendsto f atTop (𝓝 (α * (kin1 (fp φ M (sw F✝)) + β * nr (fp φ M (sw F✝))) + δ * ∑ q ∈ range 3, nr (qc φ M q (sw (sw F✝)))))
    --> f2 : ∀ (L : ℕ), M ≤ L → f L ≤ tl φ M b lam δ L (sw F✝);  n : Nice (fp φ M F✝)
    --> I : ∀ (G : S2 → ℂ), MemLp G 2 volume → ip G (fp φ M F✝) = ip G F✝ - ip G (gem φ M (cc φ F✝)) - ∑ q ∈ range 3, ip G (tens (qc φ M q F✝) (φ q)) - ∑ q ∈ range 3, ip (sw G) (tens (qc φ M q (sw F✝)) (φ q))
    --> D : 0 ≤ α * (kin1 (fp φ M F✝) + β * nr (fp φ M F✝)) + α * (kin1 (sw (fp φ M F✝)) + β * nr (sw (fp φ M F✝))) + 2 * (ip (fun z => ρ z - gem φ M σ z) (fp φ M F✝)).re + …
    --> Z : ip (fun z => ρ z - gem φ M σ z) (fp φ M F✝) = ip ρ (fp φ M F✝);  hF : Dec F;  q : ℕ
    --> x✝ : q ∈ range 3
    --> ⊢ -2 * (ip ρ (tens (qc φ M q F) (φ q))).re ≤ δ * nr (qc φ M q F) + δ⁻¹ * nr (qc φ M q ρ)
    have a : Dec (qc φ M q F) := o.dqrj (hF.ctr (h.l2 q)); have c : Dec (qc φ M q ρ) := o.dqrj (hr.ctr (h.l2 q))
    have : ip (qc φ M q F) (qc φ M q ρ) = ip (tens (qc φ M q F) (φ q)) ρ := by
      refine (o.ipq a.l2 (hr.ctr (h.l2 q))).trans ?_
      --> ⊢ ip (qc φ M q F) (ctr (φ q) ρ) - ∑ p ∈ range M, ip (φ p) (ctr (φ q) ρ) * ip (qc φ M q F) (φ p) = ip (tens (qc φ M q F) (φ q)) ρ
      rw [ip_ctr a.l2 (h.l2 q) hr, sum_eq_zero, sub_zero]
      --> ⊢ ∀ x ∈ range M, ip (φ x) (ctr (φ q) ρ) * ip (qc φ M q F) (φ x) = 0
      intro p hp; rw [← ip_conj _ (qc φ M q F), qc, o.ipq0 hp (hF.ctr (h.l2 q))]; /-> p : ℕ;  hp : p ∈ range M  ⊢ ip (φ p) (ctr (φ q) ρ) * (starRingEnd ℂ) 0 = 0 -/ simp
    rw [← ip_conj, Complex.conj_re, ← this]
    --> ⊢ -2 * (ip (qc φ M q F) (qc φ M q ρ)).re ≤ δ * nr (qc φ M q F) + δ⁻¹ * nr (qc φ M q ρ)
    refine ((a.hip c).re.mul _).le ((a.hnr.mul _).add (c.hnr.mul _)) fun x => ?_
    --> x : Space
    --> ⊢ -2 * ((starRingEnd ℂ) (qc φ M q F x) * qc φ M q ρ x).re ≤ δ * ‖qc φ M q F x‖ ^ 2 + δ⁻¹ * ‖qc φ M q ρ x‖ ^ 2
    simpa only [mul_neg, Complex.neg_re, norm_neg, neg_mul] using young T.d0 (inv_mul_cancel₀ T.d0.ne').ge (qc φ M q F x) (-qc φ M q ρ x)
  --> Y : ∀ {F : S2 → ℂ}, Dec F → ∑ i ∈ range 3, -2 * (ip ρ (tens (qc φ M i F) (φ i))).re ≤ ∑ i ∈ range 3, (δ * nr (qc φ M i F) + δ⁻¹ * nr (qc φ M i ρ))
  have y1 := Y hF.dec; have y2 := Y (F := sw F) hF.dec.swap
  --> y1 : ∑ i ∈ range 3, -2 * (ip ρ (tens (qc φ M i F) (φ i))).re ≤ ∑ i ∈ range 3, (δ * nr (qc φ M i F) + δ⁻¹ * nr (qc φ M i ρ))
  --> y2 : ∑ i ∈ range 3, -2 * (ip ρ (tens (qc φ M i (sw F)) (φ i))).re ≤ ∑ i ∈ range 3, (δ * nr (qc φ M i (sw F)) + δ⁻¹ * nr (qc φ M i ρ))
  rw [Z, I _ hr.l2, hs, fp_sw] at D
  --> D : 0 ≤ … + α * (kin1 (fp φ M (sw F)) + β * nr (fp φ M (sw F))) + 2 * (ip ρ F - ip ρ (gem φ M (cc φ F)) - ∑ q ∈ range 3, ip ρ (tens (qc φ M q F) (φ q)) - ∑ q ∈ range 3, ip ρ (tens (qc φ M q (sw F)) (φ q))).re + …
  simp only [sum_add_distrib, ← mul_sum, Complex.sub_re, Complex.re_sum] at D y1 y2
  --> D : 0 ≤ … + 2 * ((ip ρ F).re - (ip ρ (gem φ M (cc φ F))).re - ∑ i ∈ range 3, (ip ρ (tens (qc φ M i F) (φ i))).re - ∑ i ∈ range 3, (ip ρ (tens (qc φ M i (sw F)) (φ i))).re) + …
  --> y1 : -2 * ∑ i ∈ range 3, (ip ρ (tens (qc φ M i F) (φ i))).re ≤ δ * ∑ i ∈ range 3, nr (qc φ M i F) + δ⁻¹ * ∑ i ∈ range 3, nr (qc φ M i ρ)
  --> y2 : -2 * ∑ i ∈ range 3, … ≤ δ * ∑ i ∈ range 3, nr (qc φ M i (sw F)) + δ⁻¹ * ∑ i ∈ range 3, nr (qc φ M i ρ)
  rw [div_eq_mul_inv 2, show sw (sw F) = F from rfl]; /-> ⊢ … - 2 * δ⁻¹ * ∑ q ∈ range 3, nr (qc φ M q ρ) ≤ 2 * (ip ρ F).re + (… + (… + δ * ∑ q ∈ range 3, nr (qc φ M q F))) -/ linarith
end
end H7
end

noncomputable section
namespace H7
open MeasureTheory Finset Filter Topology ComplexConjugate Real
abbrev Y3 := Space × Space × Space
abbrev Z5 := S2 × Y3
abbrev P5 := Fin 5 → Space
instance : BorelSpace Y3 := inferInstance
instance : (volume : Measure Y3).IsAddHaarMeasure := prodHaar
instance : (volume : Measure S2).IsAddHaarMeasure := prodHaar
instance : BorelSpace Z5 := Prod.borelSpace
instance : (volume : Measure Z5).IsAddHaarMeasure := prodHaar
instance : (volume : Measure (Space × Y3)).IsAddHaarMeasure := prodHaar
def nuc (A : ℕ) : Space := (nuclei.getD A 0).2 + pt 0.0003 0 0
def Vn (x : Space) : ℝ := ∑ A ∈ range 7, ‖x-nuc A‖⁻¹
@[fun_prop] lemma Vn_meas : Measurable Vn := by unfold Vn; fun_prop
def h1 (ε : ℝ) (f : Space → ℂ) : ℝ := kin f - wn Vn f - ε * nr f
def v5 (z : Z5) : P5 := ![z.1.1, z.1.2, z.2.1, z.2.2.1, z.2.2.2]
lemma sy_as : Sy (fun z : Space × Space × Y3 => (((z.1,z.2.1),z.2.2) : Z5)) :=
  ⟨(measurePreserving_prodAssoc volume volume volume).symm, (ContinuousLinearEquiv.prodAssoc ℝ Space Space Y3).symm, rfl⟩
lemma sy_v5 : Sy v5 := by
  constructor
  --> ⊢ MeasurePreserving v5 volume volume
  · have c (n) := (volume_preserving_piFinSuccAbove (fun _ : Fin (n+1) => Space) 0).symm
    --> c : ∀ (n : ℕ), MeasurePreserving (⇑(MeasurableEquiv.piFinSuccAbove (fun x => Space) 0).symm) volume volume
    have i := MeasurePreserving.id (volume : Measure Space)
    --> i : MeasurePreserving id volume volume
    have := ((c 4).comp (i.prod ((c 3).comp (i.prod ((c 2).comp (i.prod (volume_preserving_finTwoArrow Space).symm)))))).comp
      (measurePreserving_prodAssoc volume volume volume)
    --> this : MeasurePreserving ((⇑(MeasurableEquiv.piFinSuccAbove (fun x => Space) 0).symm ∘ Prod.map id (⇑(MeasurableEquiv.piFinSuccAbove (fun x => Space) 0).symm ∘ Prod.map id (⇑(MeasurableEquiv.piFinSuccAbove (fun x => Space) 0).symm ∘ Prod.map id ⇑MeasurableEquiv.finTwoArrow.symm))) ∘ ⇑MeasurableEquiv.prodAssoc) ((volume.prod volume).prod volume) volume
    refine (funext fun z => funext fun k => ?_ : _ = v5) ▸ this
    --> z : Z5;  k : Fin 5
    --> ⊢ ((⇑(MeasurableEquiv.piFinSuccAbove (fun x => Space) 0).symm ∘ Prod.map id (⇑(MeasurableEquiv.piFinSuccAbove (fun x => Space) 0).symm ∘ Prod.map id (⇑(MeasurableEquiv.piFinSuccAbove (fun x => Space) 0).symm ∘ Prod.map id ⇑MeasurableEquiv.finTwoArrow.symm))) ∘ ⇑MeasurableEquiv.prodAssoc) z k = v5 z k
    fin_cases k <;> rfl
  --> ⊢ ∃ L, ⇑L = v5
  · let l : Z5 ≃ₗ[ℝ] P5 := ⟨⟨⟨v5, fun _ _ => by funext k; fin_cases k <;> rfl⟩, fun _ _ => by funext k; /-> x✝¹ : ℝ;  x✝ : Z5;  k : Fin 5  ⊢ { toFun := v5, map_add' := ⋯ }.toFun (x✝¹ • x✝) k = ((RingHom.id ℝ) x✝¹ • { toFun := v5, map_add' := ⋯ }.toFun x✝) k -/ fin_cases k <;> rfl⟩,
      fun x => ((x 0,x 1),x 2,x 3,x 4), fun _ => rfl, fun _ => by funext k; /-> x✝ : P5;  k : Fin 5  ⊢ { toFun := v5, map_add' := ⋯, map_smul' := ⋯ }.toFun ((fun x => ((x 0, x 1), x 2, x 3, x 4)) x✝) k = x✝ k -/ fin_cases k <;> rfl⟩
    exact ⟨l.toContinuousLinearEquiv, rfl⟩
lemma sy_sw (i j : Fin 5) : Sy (fun x : P5 => x ∘ Equiv.swap i j) := sy_of _ 1 (fun x => by funext k; /-> k : Fin 5  ⊢ (fun x => x ∘ ⇑(Equiv.swap i j))^[1 + 1] x k = x k -/ simp)
lemma z_int {G : Z5 → ℂ} (h : Dec G) : Integrable (fun z : Z5 => Vn z.1.1 * ‖G z‖^2) ∧ Integrable (fun z : Z5 => ‖z.1.1-z.1.2‖⁻¹ * ‖G z‖^2) := by
  constructor
  --> ⊢ Integrable (fun z => Vn z.1.1 * ‖G z‖ ^ 2) volume
  · rw [← sy_as.intg]; simp only [Vn, sum_mul]; /-> ⊢ Integrable (fun x => ∑ i ∈ range 7, ‖x.1 - nuc i‖⁻¹ * ‖G ((x.1, x.2.1), x.2.2)‖ ^ 2) volume -/ exact integrable_finset_sum _ fun A _ => sing_int (sy_as.dec h) _
  --> ⊢ Integrable (fun z => ‖z.1.1 - z.1.2‖⁻¹ * ‖G z‖ ^ 2) volume
  · have S := sy_of (fun z : Z5 => ((z.1.2-z.1.1,z.1.2),z.2)) 1 (by simp) (by simp; intros; abel) (by simp [smul_sub])
    --> S : Sy fun z => ((z.1.2 - z.1.1, z.1.2), z.2)
    rw [← S.intg, ← sy_as.intg]; /-> ⊢ Integrable (fun x => ‖((((x.1, x.2.1), x.2.2).1.2 - ((x.1, x.2.1), x.2.2).1.1, ((x.1, x.2.1), x.2.2).1.2), ((x.1, x.2.1), x.2.2).2).1.1 - ((((x.1, x.2.1), x.2.2).1.2 - ((x.1, x.2.1), x.2.2).1.1, ((x.1, x.2.1), x.2.2).1.2), ((x.1, x.2.1), x.2.2).2).1.2‖⁻¹ * ‖G ((((x.1, x.2.1), x.2.2).1.2 - ((x.1, x.2.1), x.2.2).1.1, ((x.1, x.2.1), x.2.2).1.2), ((x.1, x.2.1), x.2.2).2)‖ ^ 2) volume -/ simpa using sing_int (sy_as.dec (S.dec h)) 0
lemma p_int1 {Ψ : P5 → ℂ} (h : Dec Ψ) (i) : Integrable (fun x : P5 => Vn (x i) * ‖Ψ x‖^2) := by
  rw [← (sy_sw i 0).intg, ← sy_v5.intg]; simp only [Function.comp_apply, Equiv.swap_apply_left]
  --> ⊢ Integrable (fun x => Vn (v5 x 0) * ‖Ψ (v5 x ∘ ⇑(Equiv.swap i 0))‖ ^ 2) volume
  exact (z_int (sy_v5.dec ((sy_sw i 0).dec h))).1
lemma p_int2 {Ψ : P5 → ℂ} (h : Dec Ψ) (i j) : Integrable (fun x : P5 => ‖x i-x j‖⁻¹ * ‖Ψ x‖^2) := by
  by_cases e : i = j
  --> e : i = j
  · simp [e]
  --> e : ¬i = j
  obtain ⟨k, a, b⟩ : ∃ k, Equiv.swap k 1 (Equiv.swap i 0 i) = 0 ∧ Equiv.swap k 1 (Equiv.swap i 0 j) = 1 := by revert i j; /-> ⊢ ∀ (i j : Fin 5), ¬i = j → … -/ decide
  rw [← (sy_sw i 0).intg, ← (sy_sw k 1).intg, ← sy_v5.intg]; simp only [Function.comp_apply, a, b]
  --> ⊢ Integrable (fun x => ‖v5 x 0 - v5 x 1‖⁻¹ * ‖Ψ ((v5 x ∘ ⇑(Equiv.swap k 1)) ∘ ⇑(Equiv.swap i 0))‖ ^ 2) volume
  exact (z_int (sy_v5.dec ((sy_sw k 1).dec ((sy_sw i 0).dec h)))).2
def E1 (ε : ℝ) (Ψ : P5 → ℂ) (i : Fin 5) : ℝ := (∑ k, nr (Dv (Pi.single i (ee k)) Ψ))/2 - wn (fun x : P5 => Vn (x i)) Ψ - ε * nr Ψ
def E2 (Ψ : P5 → ℂ) (i j : Fin 5) : ℝ := wn (fun x : P5 => ‖x i-x j‖⁻¹) Ψ
def EN (ε : ℝ) (Ψ : P5 → ℂ) : ℝ := ∑ i, (E1 ε Ψ i + ∑ j ∈ Iio i, E2 Ψ i j)
def cur (Ψ : P5 → ℂ) (a b c d e : Space) : ℂ := Ψ ![a,b,c,d,e]
def CP (Ψ : P5 → ℂ) : Prop := ∀ i j : Fin 5, i ≠ j → (i.val < 3 ↔ j.val < 3) → ∀ x, Ψ (x ∘ Equiv.swap i j) = -Ψ x
lemma CP.anti {Ψ} (h : CP Ψ) : Anti (cur Ψ) := by
  refine ⟨fun a b c d e => .trans ?_ (h 0 1 (by decide) (by decide) _), fun a b c d e => .trans ?_ (h 1 2 (by decide) (by decide) _),
    fun a b c d e => .trans ?_ (h 3 4 (by decide) (by decide) _)⟩ <;> refine congrArg Ψ (funext fun k => ?_) <;> fin_cases k <;> rfl
def psw (i j : Fin 5) (Ψ : P5 → ℂ) (x : P5) : ℂ := Ψ (x ∘ Equiv.swap i j)
lemma Nice.psw {Ψ : P5 → ℂ} (h : Nice Ψ) (i j) : Nice (psw i j Ψ) := (sy_sw i j).nice h
lemma E1_sw {Ψ} (h : Nice Ψ) (ε i j k) : E1 ε (psw i j Ψ) k = E1 ε Ψ (Equiv.swap i j k) := by
  have S := sy_sw i j
  --> S : Sy fun x => x ∘ ⇑(Equiv.swap i j)
  unfold E1 psw; simp only [S.dv h, S.nr]; congr 2
  --> ⊢ (∑ x, nr (Dv (Pi.single k (ee x) ∘ ⇑(Equiv.swap i j)) Ψ)) / 2 = (∑ k_1, nr (Dv (Pi.single ((Equiv.swap i j) k) (ee k_1)) Ψ)) / 2
  · simp [Pi.single_comp_equiv]
  --> ⊢ (wn (fun x => Vn (x k)) fun x => Ψ (x ∘ ⇑(Equiv.swap i j))) = wn (fun x => Vn (x ((Equiv.swap i j) k))) Ψ
  · exact Eq.trans (by simp [wn]) (S.int _)
lemma E2_sw (Ψ i j k l) : E2 (psw i j Ψ) k l = E2 Ψ (Equiv.swap i j k) (Equiv.swap i j l) := Eq.trans (by simp [E2, psw, wn]) ((sy_sw i j).int _)
section
variable (φ : ℕ → Space → ℂ)
def p3 (K : ℕ × ℕ × ℕ) : Y3 → ℂ := tens (φ K.1) (tens (φ K.2.1) (φ K.2.2))
def GG (t : ℕ) (Ψ : P5 → ℂ) (z : Z5) : ℂ := vw t (cur Ψ) z.2.1 z.2.2.1 z.2.2.2 z.1.1 z.1.2
def FK (Ψ : P5 → ℂ) (t u v w : ℕ) : S2 → ℂ := ctr (p3 φ (u,v,w)) (GG t Ψ)
def CC (Ψ : P5 → ℂ) : T5 ℂ := fun a b c d e => ip (tens (pp φ (a,b)) (p3 φ (c,d,e))) (GG 1 Ψ)
def PV (t : ℕ) (Ψ : P5 → ℂ) := if t = 0 then psw 1 2 (psw 2 3 Ψ) else if t = 1 then Ψ else psw 1 2 (psw 2 3 (psw 3 4 (psw 0 1 (psw 1 2 (psw 2 3 Ψ)))))
lemma GG_eq (t Ψ) : GG t Ψ = fun z => PV t Ψ (v5 z) := by
  ext z; unfold GG PV vw; /-> z : Z5  ⊢ (if t = 0 then cur Ψ z.1.1 z.2.1 z.2.2.1 z.1.2 z.2.2.2 else if t = 1 then cur Ψ z.1.1 z.1.2 z.2.1 z.2.2.1 z.2.2.2 else cur Ψ z.2.1 z.2.2.1 z.2.2.2 z.1.1 z.1.2) = (if t = 0 then psw 1 2 (psw 2 3 Ψ) else if t = 1 then Ψ else psw 1 2 (psw 2 3 (psw 3 4 (psw 0 1 (psw 1 2 (psw 2 3 Ψ)))))) (v5 z) -/ split_ifs <;> refine congrArg Ψ (funext fun k => ?_) <;> fin_cases k <;> rfl
lemma Nice.PV {Ψ} (h : Nice Ψ) (t) : Nice (PV t Ψ) := by unfold H7.PV; /-> ⊢ Nice (if t = 0 then H7.psw 1 2 (H7.psw 2 3 Ψ) else if t = 1 then Ψ else H7.psw 1 2 (H7.psw 2 3 (H7.psw 3 4 (H7.psw 0 1 (H7.psw 1 2 (H7.psw 2 3 Ψ)))))) -/ split_ifs <;> repeat (first | with_reducible exact h | apply Nice.psw)
lemma Nice.GG {Ψ} (h : Nice Ψ) (t) : Nice (GG t Ψ) := GG_eq t Ψ ▸ sy_v5.nice (h.PV t)
variable {φ} {Ψ : P5 → ℂ}
lemma Frame.p3 (h : Frame φ) : Frame (p3 φ) := h.prod (h.prod h)
lemma Nice.FK (n : Nice Ψ) (h : Frame φ) (t u v w) : Nice (FK φ Ψ t u v w) := (n.GG t).ctr (h.p3.l2 _)
lemma cc_FK (n : Nice Ψ) (h : Frame φ) (t u v w) : cc φ (FK φ Ψ t u v w) = fun i => vw t (CC φ Ψ) u v w i.1 i.2 := by
  ext i
  --> i : ℕ × ℕ  ⊢ cc φ (FK φ Ψ t u v w) i = vw t (CC φ Ψ) u v w i.1 i.2
  refine (ip_ctr (l2_tens (h.l2 _) (h.l2 _)) (h.p3.l2 _) (n.GG t).dec).trans ?_
  --> ⊢ ip (tens (tens (φ i.1) (φ i.2)) (p3 φ (u, v, w))) (GG t Ψ) = vw t (CC φ Ψ) u v w i.1 i.2
  unfold GG vw; split_ifs
  --> h✝ : t = 0  ⊢ (ip … fun z => cur Ψ z.1.1 z.2.1 z.2.2.1 z.1.2 z.2.2.2) = CC φ Ψ i.1 u v i.2 w
  · refine .trans ?_ ((sy_of (fun z : Z5 => ((z.1.1,z.2.1),z.2.2.1,z.1.2,z.2.2.2)) 2).ip _ _)
    --> ⊢ … = ip (fun x => tens (pp φ (i.1, u)) (p3 φ (v, i.2, w)) ((x.1.1, x.2.1), x.2.2.1, x.1.2, x.2.2.2)) fun x => GG 1 Ψ ((x.1.1, x.2.1), x.2.2.1, x.1.2, x.2.2.2)
    congr 1; ext z; simp only [tens, pp, p3]; /-> z : (Space × Space) × Y3  ⊢ φ i.1 z.1.1 * φ i.2 z.1.2 * (φ u z.2.1 * (φ v z.2.2.1 * φ w z.2.2.2)) = φ i.1 z.1.1 * φ u z.2.1 * (φ v z.2.2.1 * (φ i.2 z.1.2 * φ w z.2.2.2)) -/ ring
  --> h✝¹ : ¬t = 0;  h✝ : t = 1
  --> ⊢ (ip … fun z => cur Ψ z.1.1 z.1.2 z.2.1 z.2.2.1 z.2.2.2) = CC φ Ψ i.1 i.2 u v w
  · rfl
  --> h✝¹ : ¬t = 0;  h✝ : ¬t = 1
  --> ⊢ (ip … fun z => cur Ψ z.2.1 z.2.2.1 z.2.2.2 z.1.1 z.1.2) = CC φ Ψ u v w i.1 i.2
  · refine .trans ?_ ((sy_of (fun z : Z5 => ((z.2.1,z.2.2.1),z.2.2.2,z.1.1,z.1.2)) 4).ip _ _)
    --> ⊢ … = ip (fun x => tens (pp φ (u, v)) (p3 φ (w, i.1, i.2)) ((x.2.1, x.2.2.1), x.2.2.2, x.1.1, x.1.2)) fun x => GG 1 Ψ ((x.2.1, x.2.2.1), x.2.2.2, x.1.1, x.1.2)
    congr 1; ext z; simp only [tens, pp, p3]; /-> z : (Space × Space) × Y3  ⊢ φ i.1 z.1.1 * φ i.2 z.1.2 * (φ u z.2.1 * (φ v z.2.2.1 * φ w z.2.2.2)) = φ u z.2.1 * φ v z.2.2.1 * (φ w z.2.2.2 * (φ i.1 z.1.1 * φ i.2 z.1.2)) -/ ring
lemma Sy.neg {X : Type} [NormedAddCommGroup X] [NormedSpace ℝ X] [FiniteDimensional ℝ X] [MeasureSpace X] [BorelSpace X] [(volume : Measure X).IsAddHaarMeasure]
    {e : X → X} (S : Sy e) {f f' g : X → ℂ} (b : ∀ z, g (e z) = -g z) (a : ∀ z, f (e z) = f' z := by intro; simp only [tens, pp, p3, Prod.swap]; ring) : H7.ip f g = -H7.ip f' g := by
  rw [← S.ip]; /-> ⊢ (H7.ip (fun x => f (e x)) fun x => g (e x)) = -H7.ip f' g -/ simp [a, b, H7.ip, integral_neg]
lemma CC_anti (A : Anti (cur Ψ)) : Anti (CC φ Ψ) :=
  ⟨fun _ _ _ _ _ => (sy_of (fun z : Z5 => (z.1.swap,z.2)) 1).neg (fun _ => A.s1 ..),
   fun _ _ _ _ _ => (sy_of (fun z : Z5 => ((z.1.1,z.2.1),z.1.2,z.2.2)) 1).neg (fun _ => A.s2 ..),
   fun _ _ _ _ _ => (sy_of (fun z : Z5 => (z.1,z.2.1,z.2.2.swap)) 1).neg (fun _ => A.s3 ..)⟩
lemma ctr_ctr (h : Frame φ) {G : Z5 → ℂ} (d : Dec G) (q K) :
    ctr (φ q) (ctr (p3 φ K) G) = ctr (tens (φ q) (p3 φ K)) (fun z => G ((z.1,z.2.1),z.2.2)) :=
  funext fun x => ip_ctr (h.l2 q) (h.p3.l2 K) ((sy_as.dec d).slice x)
lemma box3 {f : ℕ × ℕ × ℕ → ℝ} {a} (h : HasSum f a) : Tendsto (fun L => S3 L fun u v w => f (u,v,w)) atTop (𝓝 a) := by
  refine (Tendsto.comp h (tendsto_atTop_finset_of_monotone (f := fun L => range L ×ˢ range L ×ˢ range L)
    (fun i j _ x => by simp; omega) fun x => ⟨x.1+x.2.1+x.2.2+1, by simp; omega⟩)).congr fun L => by simp [S3, sum_product]
lemma box4 {f : ℕ × ℕ × ℕ × ℕ → ℝ} {a} (h : HasSum f a) : Tendsto (fun L => S4 L fun u v w q => f (q,u,v,w)) atTop (𝓝 a) := by
  refine (Tendsto.comp h (tendsto_atTop_finset_of_monotone (f := fun L => range L ×ˢ range L ×ˢ range L ×ˢ range L)
    (fun i j _ x => by simp; omega) fun x => ⟨x.1+x.2.1+x.2.2.1+x.2.2.2+1, by simp; omega⟩)).congr fun L => by
      --> L : ℕ
      --> ⊢ ((fun s => ∑ b ∈ s, f b) ∘ fun L => range L ×ˢ range L ×ˢ range L ×ˢ range L) L = S4 L fun u v w q => f (q, u, v, w)
      rw [Function.comp, sum_product_right]; /-> ⊢ ∑ y ∈ range L ×ˢ range L ×ˢ range L, ∑ x ∈ range L, f (x, y) = S4 L fun u v w q => f (q, u, v, w) -/ simp [S4, S3, sum_product]
lemma sum_E2 (h : Frame φ) (n : Nice Ψ) : HasSum (fun K => vv (ctr (p3 φ K) fun z => Ψ (v5 z))) (E2 Ψ 0 1) := by
  rw [E2, wn, ← sy_v5.int]
  --> ⊢ HasSum (fun K => vv (ctr (p3 φ K) fun z => Ψ (v5 z))) (∫ (x : Z5), ‖v5 x 0 - v5 x 1‖⁻¹ * ‖Ψ (v5 x)‖ ^ 2)
  exact h.p3.wsum (sy_v5.dec n.dec) (w := fun z : S2 => ‖z.1-z.2‖⁻¹) (by fun_prop) (z_int (sy_v5.dec n.dec)).2
lemma sum_E1 (h : Frame φ) (n : Nice Ψ) (ε) : HasSum (fun J : ℕ × ℕ × ℕ × ℕ => h1 ε (ctr (φ J.1) (ctr (p3 φ J.2) fun z => Ψ (v5 z)))) (E1 ε Ψ 0) := by
  have n1 := sy_v5.nice n; have n2 := sy_as.nice n1; have F := h.prod h.p3
  --> n1 : Nice fun x => Ψ (v5 x);  n2 : Nice fun x => Ψ (v5 ((x.1, x.2.1), x.2.2))
  --> F : Frame fun i => tens (φ i.1) (p3 φ i.2)
  have := (((hasSum_sum (s := univ) fun k _ => F.nsum (n2.dv (ee k,0))).div_const 2).sub
    (F.wsum n2.dec Vn_meas ((sy_as.intg _).2 (z_int n1.dec).1))).sub ((F.nsum n2.dec).mul_left ε)
  refine (congrArg (HasSum _ ·) ?b).mpr (this.congr_fun fun J => ?a)
  case a => simp only [ctr_ctr h n1.dec, h1, kin, Dv_ctr n2 (F.l2 J)]
  --> ⊢ E1 ε Ψ 0 = ((∑ i, nr (Dv (ee i, 0) fun x => Ψ (v5 ((x.1, x.2.1), x.2.2)))) / 2 - wn (fun z => Vn z.1) fun x => Ψ (v5 ((x.1, x.2.1), x.2.2))) - ε * nr fun x => Ψ (v5 ((x.1, x.2.1), x.2.2))
  · have I (f : P5 → ℝ) := ((sy_as.int _).trans (sy_v5.int f)).symm
    --> I : ∀ (f : P5 → ℝ), ∫ (x : P5), f x = ∫ (x : Space × Space × Y3), f (v5 ((x.1, x.2.1), x.2.2))
    have e (k) : Pi.single 0 (ee k) = v5 ((ee k,0),0) := by funext i; /-> i : Fin 5  ⊢ Pi.single 0 (ee k) i = v5 ((ee k, 0), 0) i -/ fin_cases i <;> rfl
    simp only [sy_as.dv n1, sy_v5.dv n, E1, nr, wn, I, e]; rfl
def EL (φ : ℕ → Space → ℂ) (b : (Space → ℂ) → ℝ) (Ψ : P5 → ℂ) (L : ℕ) : ℝ :=
  3 * S4 L (fun u v w q => b (ctr (φ q) (FK φ Ψ 0 u v w))) + 2 * S4 L (fun u v w q => b (ctr (φ q) (sw (FK φ Ψ 0 u v w))))
def SA (L : ℕ) (f : ℕ → ℕ → ℕ → ℕ → ℝ) : ℝ := 6 * S3 L (f 0) + 3 * S3 L (f 1) + S3 L (f 2)
lemma decomp (h : Frame φ) (n : Nice Ψ) (A : CP Ψ) (ε) :
    Tendsto (fun L => EL φ (h1 ε) Ψ L + SA L fun t u v w => vv (FK φ Ψ t u v w)) atTop (𝓝 (EN ε Ψ)) := by
  have v (t) := box3 (sum_E2 h (n.PV t))
  --> v : ∀ (t : ℕ), Tendsto (fun L => S3 L fun u v w => vv (ctr (p3 φ (u, v, w)) fun z => PV t Ψ (v5 z))) atTop (𝓝 (E2 (PV t Ψ) 0 1))
  have s (K) : sw (ctr (p3 φ K) fun z => PV 0 Ψ (v5 z)) = ctr (p3 φ K) fun z => psw 0 1 (PV 0 Ψ) (v5 z) :=
    funext fun z => congrArg (ip _) (funext fun y => congrArg (PV 0 Ψ) (funext fun k => by fin_cases k <;> rfl))
  convert (((box4 (sum_E1 h (n.PV 0) ε)).const_mul 3).add ((box4 (sum_E1 h ((n.PV 0).psw 0 1) ε)).const_mul 2)).add
    ((((v 0).const_mul 6).add ((v 1).const_mul 3)).add (v 2)) using 2
  --> x✝ : ℕ  ⊢ (long)
  · simp only [EL, SA, FK, GG_eq, s]
  --> ⊢ EN ε Ψ = 3 * E1 ε (PV 0 Ψ) 0 + 2 * E1 ε (psw 0 1 (PV 0 Ψ)) 0 + (6 * E2 (PV 0 Ψ) 0 1 + 3 * E2 (PV 1 Ψ) 0 1 + E2 (PV 2 Ψ) 0 1)
  have P (i j : Fin 5) (a : i ≠ j := by decide) (b : i.val < 3 ↔ j.val < 3 := by decide) :
      (∀ k, E1 ε Ψ (Equiv.swap i j k) = E1 ε Ψ k) ∧ ∀ k l, E2 Ψ (Equiv.swap i j k) (Equiv.swap i j l) = E2 Ψ k l := by
    have : psw i j Ψ = fun x => -Ψ x := funext (A i j a b)
    simp only [← E1_sw n, ← E2_sw, this]; /-> ⊢ (∀ (k : Fin 5), E1 ε (fun x => -Ψ x) k = E1 ε Ψ k) ∧ ∀ (k l : Fin 5), E2 (fun x => -Ψ x) k l = E2 Ψ k l -/ simp [E1, E2, nr, wn, Dv]
  have y (i j) : E2 Ψ i j = E2 Ψ j i := by simp only [E2, norm_sub_rev]
  have a1 := (P 0 1).1 0; have a2 := (P 0 2).1 0; have a3 := (P 3 4).1 3
  --> a1 : E1 ε Ψ ((Equiv.swap 0 1) 0) = E1 ε Ψ 0;  a2 : E1 ε Ψ ((Equiv.swap 0 2) 0) = E1 ε Ψ 0
  --> a3 : E1 ε Ψ ((Equiv.swap 3 4) 3) = E1 ε Ψ 3
  have b1 := (P 1 2).2 1 0; have b2 := (P 0 1).2 2 0; have b3 := (P 0 1).2 3 0; have b4 := (P 0 2).2 3 0
  --> b1 : E2 Ψ ((Equiv.swap 1 2) 1) ((Equiv.swap 1 2) 0) = E2 Ψ 1 0
  --> b2 : E2 Ψ ((Equiv.swap 0 1) 2) ((Equiv.swap 0 1) 0) = E2 Ψ 2 0
  --> b3 : E2 Ψ ((Equiv.swap 0 1) 3) ((Equiv.swap 0 1) 0) = E2 Ψ 3 0
  --> b4 : E2 Ψ ((Equiv.swap 0 2) 3) ((Equiv.swap 0 2) 0) = E2 Ψ 3 0
  have b5 := (P 3 4).2 3 0; have b6 := (P 3 4).2 3 1; have b7 := (P 3 4).2 3 2
  --> b5 : E2 Ψ ((Equiv.swap 3 4) 3) ((Equiv.swap 3 4) 0) = E2 Ψ 3 0
  --> b6 : E2 Ψ ((Equiv.swap 3 4) 3) ((Equiv.swap 3 4) 1) = E2 Ψ 3 1
  --> b7 : E2 Ψ ((Equiv.swap 3 4) 3) ((Equiv.swap 3 4) 2) = E2 Ψ 3 2
  rw [E1_sw (n.PV 0)]
  --> ⊢ EN ε Ψ = 3 * E1 ε (PV 0 Ψ) 0 + 2 * E1 ε (PV 0 Ψ) ((Equiv.swap 0 1) 0) + …
  simp only [EN, ← filter_gt_eq_Iio, sum_filter, Fin.sum_univ_five]
  simp [PV, E2_sw, E1_sw (n.psw _ _), E1_sw n, Equiv.swap_apply_def] at a1 a2 a3 b1 b2 b3 b4 b5 b6 b7 ⊢
  --> a1 : E1 ε Ψ 1 = E1 ε Ψ 0;  a2 : E1 ε Ψ 2 = E1 ε Ψ 0;  a3 : E1 ε Ψ 4 = E1 ε Ψ 3
  --> b1 : E2 Ψ 2 0 = E2 Ψ 1 0;  b2 : E2 Ψ 2 1 = E2 Ψ 2 0;  b3 : E2 Ψ 3 1 = E2 Ψ 3 0
  --> b4 : E2 Ψ 3 2 = E2 Ψ 3 0;  b5 : E2 Ψ 4 0 = E2 Ψ 3 0;  b6 : E2 Ψ 4 1 = E2 Ψ 3 1
  --> b7 : E2 Ψ 4 2 = E2 Ψ 3 2
  --> ⊢ E1 ε Ψ 0 + (E1 ε Ψ 1 + E2 Ψ 1 0) + (E1 ε Ψ 2 + (E2 Ψ 2 0 + E2 Ψ 2 1)) + (E1 ε Ψ 3 + (E2 Ψ 3 0 + E2 Ψ 3 1 + E2 Ψ 3 2)) + (E1 ε Ψ 4 + (E2 Ψ 4 0 + E2 Ψ 4 1 + E2 Ψ 4 2 + E2 Ψ 4 3)) = 3 * E1 ε Ψ 0 + 2 * E1 ε Ψ 3 + (6 * E2 Ψ 0 3 + 3 * E2 Ψ 0 1 + E2 Ψ 3 4)
  linarith [y 0 1, y 0 3, y 3 4]
lemma decomp_nr (h : Frame φ) (n : Nice Ψ) : Tendsto (fun L => S5 L fun a b c d e => ‖CC φ Ψ a b c d e‖^2) atTop (𝓝 (nr Ψ)) := by
  rw [← sy_v5.nr]
  --> ⊢ Tendsto (fun L => S5 L fun a b c d e => ‖CC φ Ψ a b c d e‖ ^ 2) atTop (𝓝 (nr fun x => Ψ (v5 x)))
  refine (Tendsto.comp (((h.prod h).prod h.p3).sum _ (n.GG 1).dec) (tendsto_atTop_finset_of_monotone (f := fun L => (range L ×ˢ range L) ×ˢ range L ×ˢ range L ×ˢ range L)
    (fun i j _ x => by simp; omega) fun x => ⟨x.1.1+x.1.2+x.2.1+x.2.2.1+x.2.2.2+1, by simp; omega⟩)).congr fun L => by
      --> L : ℕ
      --> ⊢ ((fun s => ∑ b ∈ s, (fun i => ‖ip (tens (tens (φ i.1.1) (φ i.1.2)) (p3 φ i.2)) (GG 1 Ψ)‖ ^ 2) b) ∘ fun L => (range L ×ˢ range L) ×ˢ range L ×ˢ range L ×ˢ range L) L = …
      simp only [Function.comp, sum_product]; /-> ⊢ ∑ x ∈ range L, ∑ x_1 ∈ range L, ∑ x_2 ∈ range L, ∑ x_3 ∈ range L, ∑ x_4 ∈ range L, ‖ip (tens (tens (φ x) (φ x_1)) (p3 φ (x_2, x_3, x_4))) (GG 1 Ψ)‖ ^ 2 = … -/ rfl
lemma FK_anti (h : Frame φ) (n : Nice Ψ) (A : Anti (cur Ψ)) (u v w q) :
    ctr (φ w) (FK φ Ψ 0 u v q) = (fun x => -ctr (φ q) (FK φ Ψ 0 u v w) x) ∧
    ctr (φ u) (sw (FK φ Ψ 0 q v w)) = (fun x => -ctr (φ q) (sw (FK φ Ψ 0 u v w)) x) ∧
    ctr (φ v) (sw (FK φ Ψ 0 u q w)) = (fun x => -ctr (φ q) (sw (FK φ Ψ 0 u v w)) x) := by
  have e (u v w) : sw (FK φ Ψ 0 u v w) = ctr (p3 φ (u,v,w)) fun z : Z5 => GG 0 Ψ (z.1.swap,z.2) := rfl
  simp only [e, ctr_ctr h ((sy_of (fun z : Z5 => (z.1.swap,z.2)) 1).dec (n.GG 0).dec)]; simp only [FK, ctr_ctr h (n.GG 0).dec]
  refine ⟨funext fun x => ?_, funext fun x => ?_, funext fun x => ?_⟩
  --> x : Space
  --> ⊢ ctr (tens (φ w) (p3 φ (u, v, q))) (fun z => GG 0 Ψ ((z.1, z.2.1), z.2.2)) x = -ctr (tens (φ q) (p3 φ (u, v, w))) (fun z => GG 0 Ψ ((z.1, z.2.1), z.2.2)) x
  · exact (sy_of (fun z : Space × Y3 => (z.2.2.2,z.2.1,z.2.2.1,z.1)) 1).neg (fun _ => A.s3 ..)
  --> x : Space
  --> ⊢ ctr (tens (φ u) (p3 φ (q, v, w))) (fun z => GG 0 Ψ ((z.1, z.2.1).swap, z.2.2)) x = -ctr (tens (φ q) (p3 φ (u, v, w))) (fun z => GG 0 Ψ ((z.1, z.2.1).swap, z.2.2)) x
  · exact (sy_of (fun z : Space × Y3 => (z.2.1,z.1,z.2.2)) 1).neg (fun _ => A.s1 ..)
  --> x : Space
  --> ⊢ ctr (tens (φ v) (p3 φ (u, q, w))) (fun z => GG 0 Ψ ((z.1, z.2.1).swap, z.2.2)) x = -ctr (tens (φ q) (p3 φ (u, v, w))) (fun z => GG 0 Ψ ((z.1, z.2.1).swap, z.2.2)) x
  · exact (sy_of (fun z : Space × Y3 => (z.2.2.1,z.2.1,z.1,z.2.2.2)) 1).neg (fun z => by
      --> z : Space × Y3  ⊢ … (x, z.2.2.1, z.2.1, z.1, z.2.2.2) = -… (x, z)
      show cur Ψ _ _ _ _ _ = -cur Ψ _ _ _ _ _; dsimp only [Prod.swap]; /-> ⊢ cur Ψ z.2.2.1 z.2.1 z.1 x z.2.2.2 = -cur Ψ z.1 z.2.1 z.2.2.1 x z.2.2.2 -/ rw [A.s1, A.s2, A.s1, neg_neg])
lemma multip (h : Frame φ) (n : Nice Ψ) (A : Anti (cur Ψ)) {b : (Space → ℂ) → ℝ} (b0 : ∀ f, Nice f → 0 ≤ b f) (bn : ∀ f : Space → ℂ, b (fun x => -f x) = b f) (L) :
    6 * S4 L (fun u v w q => if Cor 0 u v w ∧ 3 ≤ q then b (ctr (φ q) (FK φ Ψ 0 u v w)) + b (ctr (φ q) (sw (FK φ Ψ 0 u v w))) else 0) ≤ EL φ b Ψ L := by
  let f u v w q := if Cor 0 u v w ∧ 3 ≤ q then b (ctr (φ q) (FK φ Ψ 0 u v w)) else 0
  let g u v w q := if Cor 0 u v w ∧ 3 ≤ q then b (ctr (φ q) (sw (FK φ Ψ 0 u v w))) else 0
  have a : S4 L (fun u v w q => f u v w q + f u v q w) ≤ S4 L (fun u v w q => b (ctr (φ q) (FK φ Ψ 0 u v w))) := S4.le fun u v w q => by
    --> u v w q : ℕ  ⊢ f u v w q + f u v q w ≤ b (ctr (φ q) (FK φ Ψ 0 u v w))
    have := b0 _ ((n.FK h 0 u v w).ctr (h.l2 q))
    --> this : 0 ≤ b (ctr (φ q) (FK φ Ψ 0 u v w))
    simp only [f, Cor]; rw [(FK_anti h n A u v w q).1, bn]; /-> ⊢ ((if (True ∧ u < 3 ∧ v < 3 ∧ w < 3) ∧ 3 ≤ q then b (ctr (φ q) (FK φ Ψ 0 u v w)) else 0) + if (True ∧ u < 3 ∧ v < 3 ∧ q < 3) ∧ 3 ≤ w then b (ctr (φ q) (FK φ Ψ 0 u v w)) else 0) ≤ b (ctr (φ q) (FK φ Ψ 0 u v w)) -/ split_ifs <;> first | linarith | omega
  have c : S4 L (fun u v w q => g u v w q + g q v w u + g u q w v) ≤ S4 L (fun u v w q => b (ctr (φ q) (sw (FK φ Ψ 0 u v w)))) := S4.le fun u v w q => by
    --> u v w q : ℕ  ⊢ g u v w q + g q v w u + g u q w v ≤ b (ctr (φ q) (sw (FK φ Ψ 0 u v w)))
    have : 0 ≤ b (ctr (φ q) (sw (FK φ Ψ 0 u v w))) := b0 _ ((n.FK h 0 u v w).swap.ctr (h.l2 q))
    simp only [g, Cor]; rw [(FK_anti h n A u v w q).2.1, (FK_anti h n A u v w q).2.2, bn]; /-> ⊢ (((if (True ∧ u < 3 ∧ v < 3 ∧ w < 3) ∧ 3 ≤ q then b (ctr (φ q) (sw (FK φ Ψ 0 u v w))) else 0) + if (True ∧ q < 3 ∧ v < 3 ∧ w < 3) ∧ 3 ≤ u then b (ctr (φ q) (sw (FK φ Ψ 0 u v w))) else 0) + if (True ∧ u < 3 ∧ q < 3 ∧ w < 3) ∧ 3 ≤ v then b (ctr (φ q) (sw (FK φ Ψ 0 u v w))) else 0) ≤ b (ctr (φ q) (sw (FK φ Ψ 0 u v w))) -/ split_ifs <;> first | linarith | omega
  have e0 := S4.c3 (L := L) f
  --> e0 : S4 L f = S4 L fun a b c d => f a b d c
  have e1 : S4 L g = S4 L fun u v w q => g u q w v := by rw [S4.c2, S4.c3, S4.c2]
  have e2 : S4 L g = S4 L fun u v w q => g q v w u := by rw [S4.c1, S4.c2, S4.c3, S4.c2, S4.c1]
  simp only [ite_add_zero, S4.add, EL] at a c ⊢
  --> a : (S4 L f + S4 L fun a b c d => f a b d c) ≤ S4 L fun u v w q => b (ctr (φ q) (FK φ Ψ 0 u v w))
  --> c : ((S4 L g + S4 L fun a b c d => g d b c a) + S4 L fun a b c d => g a d c b) ≤ …
  --> ⊢ 6 * ((S4 L fun a b_1 c d => if Cor 0 a b_1 c ∧ 3 ≤ d then b (ctr (φ d) (FK φ Ψ 0 a b_1 c)) else 0) + S4 L fun a b_1 c d => if Cor 0 a b_1 c ∧ 3 ≤ d then b (ctr (φ d) (sw (FK φ Ψ 0 a b_1 c))) else 0) ≤ (3 * S4 L fun u v w q => b (ctr (φ q) (FK φ Ψ 0 u v w))) + 2 * S4 L fun u v w q => b (ctr (φ q) (sw (FK φ Ψ 0 u v w)))
  change 6*(S4 L f + S4 L g) ≤ _
  --> ⊢ 6 * (S4 L f + S4 L g) ≤ …
  linarith
end
end H7
end

noncomputable section
namespace H7
open Finset
def dl (p q : ℕ) : ℝ := if p = q then 1 else 0
lemma dl_comm (p q) : dl p q = dl q p := by simp [dl, eq_comm]
def Alt : ℕ → (List ℕ → ℝ) → Prop
  | 0, _ => True
  | n+1, F => (∀ p, Alt n fun l => F (p::l)) ∧ ∀ p q l, l.length+1 = n → F (p::q::l) = -F (q::p::l)
def cre (p : ℕ) (F : List ℕ → ℝ) : List ℕ → ℝ
  | [] => 0
  | q::l => dl p q * F l - cre p (fun m => F (q::m)) l
def SL (L : ℕ) : ℕ → (List ℕ → ℝ) → ℝ
  | 0, F => F []
  | n+1, F => (∑ p ∈ range L, SL L n fun l => F (p::l))/(n+1)
section
variable {L : ℕ}
lemma SL.sum {ι : Type} (s : Finset ι) (n) (F : ι → List ℕ → ℝ) : SL L n (fun l => ∑ i ∈ s, F i l) = ∑ i ∈ s, SL L n (F i) := by
  induction n generalizing F with
  --> ⊢ (SL L 0 fun l => ∑ i ∈ s, F i l) = ∑ i ∈ s, SL L 0 (F i)
  | zero => rfl
  --> ih : ∀ (F : ι → List ℕ → ℝ), (SL L n fun l => ∑ i ∈ s, F i l) = ∑ i ∈ s, SL L n (F i)
  --> ⊢ (SL L (n + 1) fun l => ∑ i ∈ s, F i l) = ∑ i ∈ s, SL L (n + 1) (F i)
  | succ n ih => simp only [SL, ih, ← sum_div]; /-> ⊢ (∑ x ∈ range L, ∑ i ∈ s, SL L n fun l => F i (x :: l)) / (↑n + 1) = (∑ i ∈ s, ∑ p ∈ range L, SL L n fun l => F i (p :: l)) / (↑n + 1) -/ rw [sum_comm]
lemma SL.mul (c : ℝ) (n) (F : List ℕ → ℝ) : SL L n (fun l => c * F l) = c * SL L n F := by
  induction n generalizing F with
  --> ⊢ (SL L 0 fun l => c * F l) = c * SL L 0 F
  | zero => rfl
  --> ih : ∀ (F : List ℕ → ℝ), (SL L n fun l => c * F l) = c * SL L n F
  --> ⊢ (SL L (n + 1) fun l => c * F l) = c * SL L (n + 1) F
  | succ n ih => simp only [SL, ih, ← mul_sum, mul_div_assoc]
lemma SL.sub (n) (F G : List ℕ → ℝ) : SL L n (fun l => F l - G l) = SL L n F - SL L n G := by
  induction n generalizing F G with
  --> ⊢ (SL L 0 fun l => F l - G l) = SL L 0 F - SL L 0 G
  | zero => rfl
  --> ih : ∀ (F G : List ℕ → ℝ), (SL L n fun l => F l - G l) = SL L n F - SL L n G
  --> ⊢ (SL L (n + 1) fun l => F l - G l) = SL L (n + 1) F - SL L (n + 1) G
  | succ n ih => simp only [SL, ih, sum_sub_distrib, sub_div]
lemma SL.cg {n} {F G : List ℕ → ℝ} (h : ∀ l, l.length = n → F l = G l) : SL L n F = SL L n G := by
  induction n generalizing F G with
  --> h : ∀ (l : List ℕ), l.length = 0 → F l = G l  ⊢ SL L 0 F = SL L 0 G
  | zero => exact h _ rfl
  --> ih : ∀ {F G : List ℕ → ℝ}, (∀ (l : List ℕ), l.length = n → F l = G l) → SL L n F = SL L n G
  --> h : ∀ (l : List ℕ), l.length = n + 1 → F l = G l  ⊢ SL L (n + 1) F = SL L (n + 1) G
  | succ n ih => simp only [SL]; congr 2; ext p; /-> p : ℕ  ⊢ (SL L n fun l => F (p :: l)) = SL L n fun l => G (p :: l) -/ exact ih fun l hl => h _ (by simpa)
lemma SL.nn {n} {F : List ℕ → ℝ} (h : ∀ l, 0 ≤ F l) : 0 ≤ SL L n F := by
  induction n generalizing F with
  --> ⊢ 0 ≤ SL L 0 F
  | zero => exact h _
  --> ih : ∀ {F : List ℕ → ℝ}, (∀ (l : List ℕ), 0 ≤ F l) → 0 ≤ SL L n F  ⊢ 0 ≤ SL L (n + 1) F
  | succ n ih => exact div_nonneg (sum_nonneg fun _ _ => ih fun _ => h _) (by positivity)
lemma SL.comm (n m) (F : List ℕ → List ℕ → ℝ) : SL L n (fun a => SL L m fun b => F a b) = SL L m fun b => SL L n fun a => F a b := by
  induction n generalizing F with
  --> ⊢ (SL L 0 fun a => SL L m fun b => F a b) = SL L m fun b => SL L 0 fun a => F a b
  | zero => rfl
  --> ih : ∀ (F : List ℕ → List ℕ → ℝ), (SL L n fun a => SL L m fun b => F a b) = SL L m fun b => SL L n fun a => F a b
  --> ⊢ (SL L (n + 1) fun a => SL L m fun b => F a b) = SL L m fun b => SL L (n + 1) fun a => F a b
  | succ n ih => simp only [SL, div_eq_inv_mul, SL.mul, SL.sum, ih]
lemma SL.adj {p} (hp : p < L) (n) (F G : List ℕ → ℝ) (h : Alt (n+1) G) : SL L (n+1) (fun l => cre p F l * G l) = SL L n fun l => F l * G (p::l) := by
  induction n generalizing F G with
  --> h : Alt (0 + 1) G  ⊢ (SL L (0 + 1) fun l => cre p F l * G l) = SL L 0 fun l => F l * G (p :: l)
  | zero => simp [SL, cre, dl, hp]
  | succ n ih =>
    --> ih : ∀ (F G : List ℕ → ℝ), Alt (n + 1) G → (SL L (n + 1) fun l => cre p F l * G l) = SL L n fun l => F l * G (p :: l)
    --> h : Alt (n + 1 + 1) G
    --> ⊢ (SL L (n + 1 + 1) fun l => cre p F l * G l) = SL L (n + 1) fun l => F l * G (p :: l)
    rw [SL]; simp only [cre, sub_mul, SL.sub, mul_assoc, SL.mul, sum_sub_distrib]
    --> ⊢ ((∑ x ∈ range L, dl p x * SL L (n + 1) fun l => F l * G (x :: l)) - ∑ x ∈ range L, SL L (n + 1) fun l => cre p (fun m => F (x :: m)) l * G (x :: l)) / (↑(n + 1) + 1) = …
    have hq (q : ℕ) : SL L (n+1) (fun l => cre p (fun m => F (q::m)) l * G (q::l)) = -1 * SL L n fun l => F (q::l) * G (p::q::l) := by
      rw [ih _ _ (h.1 q), ← SL.mul]; /-> ⊢ (SL L n fun l => F (q :: l) * G (q :: p :: l)) = SL L n fun l => -1 * (F (q :: l) * G (p :: q :: l)) -/ exact SL.cg fun l hl => by rw [h.2 _ _ _ (by omega)]; /-> l : List ℕ;  hl : l.length = n  ⊢ F (q :: l) * -G (p :: q :: l) = -1 * (F (q :: l) * G (p :: q :: l)) -/ ring
    simp only [hq]; simp [dl, hp, SL]; field_simp; /-> ⊢ (∑ x ∈ range L, SL L n fun l => F (x :: l) * G (p :: x :: l)) * (1 + (↑n + 1)) = (∑ x ∈ range L, SL L n fun l => F (x :: l) * G (p :: x :: l)) * (↑n + 1 + 1) -/ ring
lemma Alt.lin {n F G} (a b : ℝ) (f : Alt n F) (g : Alt n G) : Alt n fun l => a * F l - b * G l := by
  induction n generalizing F G with
  --> f : Alt 0 F;  g : Alt 0 G  ⊢ Alt 0 fun l => a * F l - b * G l
  | zero => trivial
  --> ih : ∀ {F G : List ℕ → ℝ}, Alt n F → Alt n G → Alt n fun l => a * F l - b * G l;  f : Alt (n + 1) F
  --> g : Alt (n + 1) G  ⊢ Alt (n + 1) fun l => a * F l - b * G l
  | succ n ih => exact ⟨fun p => ih (f.1 p) (g.1 p), fun p q l hl => by dsimp only; rw [f.2 _ _ _ hl, g.2 _ _ _ hl]; /-> p q : ℕ;  l : List ℕ;  hl : l.length + 1 = n  ⊢ a * -F (q :: p :: l) - b * -G (q :: p :: l) = -(a * F (q :: p :: l) - b * G (q :: p :: l)) -/ ring⟩
lemma cre_neg (p) (l : List ℕ) (F G : List ℕ → ℝ) (h : ∀ m, m.length+1 = l.length → F m = -G m) : cre p F l = -cre p G l := by
  induction l generalizing F G with
  --> h : ∀ (m : List ℕ), m.length + 1 = [].length → F m = -G m  ⊢ cre p F [] = -cre p G []
  | nil => simp [cre]
  --> q : ℕ
  --> ih : ∀ (F G : List ℕ → ℝ), (∀ (m : List ℕ), m.length + 1 = l.length → F m = -G m) → cre p F l = -cre p G l
  --> h : ∀ (m : List ℕ), m.length + 1 = (q :: l).length → F m = -G m
  --> ⊢ cre p F (q :: l) = -cre p G (q :: l)
  | cons q l ih => rw [cre, cre, h l rfl, ih _ (fun m => G (q::m)) fun m hm => h _ (by simpa)]; /-> ⊢ dl p q * -G l - -cre p (fun m => G (q :: m)) l = -(dl p q * G l - cre p (fun m => G (q :: m)) l) -/ ring
lemma Alt.cre {n F} (p) (f : Alt n F) : Alt (n+1) (cre p F) := by
  induction n generalizing F with
  --> f : Alt 0 F  ⊢ Alt (0 + 1) (H7.cre p F)
  | zero => simp [Alt]
  | succ n ih =>
    --> ih : ∀ {F : List ℕ → ℝ}, Alt n F → Alt (n + 1) (H7.cre p F);  f : Alt (n + 1) F
    --> ⊢ Alt (n + 1 + 1) (H7.cre p F)
    refine ⟨fun q => by simpa only [H7.cre, one_mul] using f.lin (dl p q) 1 (ih (f.1 q)), fun q r l hl => ?_⟩
    --> q r : ℕ;  l : List ℕ;  hl : l.length + 1 = n + 1
    --> ⊢ H7.cre p F (q :: r :: l) = -H7.cre p F (r :: q :: l)
    simp only [H7.cre]; rw [cre_neg p l _ _ fun m hm => f.2 q r m (by omega)]; /-> ⊢ dl p q * F (r :: l) - (dl p r * F (q :: l) - -H7.cre p (fun m => F (r :: q :: m)) l) = -(dl p r * F (q :: l) - (dl p q * F (r :: l) - H7.cre p (fun m => F (r :: q :: m)) l)) -/ ring
abbrev FF := List ℕ → List ℕ → ℝ
def IP (L n m : ℕ) (F G : FF) : ℝ := SL L n fun a => SL L m fun b => F a b * G a b
def aA (p : ℕ) (F : FF) : FF := fun a b => F (p::a) b
def aB (p : ℕ) (F : FF) : FF := fun a b => F a (p::b)
def cA (p : ℕ) (F : FF) : FF := fun a b => cre p (F · b) a
def cB (p : ℕ) (F : FF) : FF := fun a b => cre p (F a) b
lemma IP.symm (n m F G) : IP L n m F G = IP L n m G F := by simp only [IP, mul_comm]
lemma IP.sub (n m F G H) : IP L n m F (G-H) = IP L n m F G - IP L n m F H := by simp only [IP, Pi.sub_apply, mul_sub, SL.sub]
lemma IP.smul (n m F G) (c : ℝ) : IP L n m F (c • G) = c * IP L n m F G := by simp only [IP, Pi.smul_apply, smul_eq_mul, mul_left_comm _ c, SL.mul]
lemma IP.sub' (n m F G H) : IP L n m (G-H) F = IP L n m G F - IP L n m H F := by simp only [IP.symm _ _ _ F, IP.sub]
lemma IP.smul' (n m F G) (c : ℝ) : IP L n m (c • G) F = c * IP L n m G F := by simp only [IP.symm _ _ _ F, IP.smul]
lemma aA_cA (p q F) : aA p (cA q F) = dl p q • F - cA q (aA p F) := by rw [dl_comm]; /-> ⊢ aA p (cA q F) = dl q p • F - cA q (aA p F) -/ rfl
lemma aB_cB (p q F) : aB p (cB q F) = dl p q • F - cB q (aB p F) := by rw [dl_comm]; /-> ⊢ aB p (cB q F) = dl q p • F - cB q (aB p F) -/ rfl
lemma aA_cB (p q F) : aA p (cB q F) = cB q (aA p F) := rfl
lemma aB_cA (p q F) : aB p (cA q F) = cA q (aB p F) := rfl
lemma aA_aB (p q F) : aA p (aB q F) = aB q (aA p F) := rfl
lemma aA_sub (p F G) : aA p (F-G) = aA p F - aA p G := rfl
lemma aB_sub (p F G) : aB p (F-G) = aB p F - aB p G := rfl
lemma aA_smul (p F) (c : ℝ) : aA p (c • F) = c • aA p F := rfl
lemma aB_smul (p F) (c : ℝ) : aB p (c • F) = c • aB p F := rfl
def AL (n m : ℕ) (F : FF) : Prop := (∀ b, Alt n (F · b)) ∧ ∀ a, Alt m (F a)
lemma alt_zero (n) : Alt n fun _ => 0 := by induction n <;> simp_all [Alt]
lemma alt_cre {n} (p) (l) (F : FF) (h : ∀ a, Alt n (F a)) : Alt n fun b => cre p (F · b) l := by
  induction l generalizing F with
  --> ⊢ Alt n fun b => cre p (fun x => F x b) []
  | nil => exact alt_zero n
  --> q : ℕ;  ih : ∀ (F : FF), (∀ (a : List ℕ), Alt n (F a)) → Alt n fun b => cre p (fun x => F x b) l
  --> ⊢ Alt n fun b => cre p (fun x => F x b) (q :: l)
  | cons q l ih => simpa only [cre, one_mul] using (h l).lin (dl p q) 1 (ih (fun a => F (q::a)) fun _ => h _)
variable {n m : ℕ} {F G : FF}
lemma AL.aA (p) (h : AL (n+1) m F) : AL n m (aA p F) := ⟨fun b => (h.1 b).1 p, fun _ => h.2 _⟩
lemma AL.aB (p) (h : AL n (m+1) F) : AL n m (aB p F) := ⟨fun _ => h.1 _, fun a => (h.2 a).1 p⟩
lemma AL.cA (p) (h : AL n m F) : AL (n+1) m (cA p F) := ⟨fun b => (h.1 b).cre p, fun a => alt_cre p a F h.2⟩
lemma AL.cB (p) (h : AL n m F) : AL n (m+1) (cB p F) := ⟨fun b => alt_cre p b (fun b a => F a b) h.1, fun a => (h.2 a).cre p⟩
lemma IP.cB {p} (hp : p < L) (h : AL n (m+1) G) : IP L n (m+1) (cB p F) G = IP L n m F (aB p G) := SL.cg fun a _ => SL.adj hp _ _ _ (h.2 a)
lemma IP.cA {p} (hp : p < L) (h : AL (n+1) m G) : IP L (n+1) m (cA p F) G = IP L n m F (aA p G) := by
  unfold IP; rw [SL.comm, SL.comm n]; /-> ⊢ (SL L m fun b => SL L (n + 1) fun a => H7.cA p F a b * G a b) = SL L m fun b => SL L n fun a => F a b * aA p G a b -/ exact SL.cg fun b _ => SL.adj hp _ _ _ (h.1 b)
lemma IP.cB' {p} (hp : p < L) (h : AL n (m+1) G) : IP L n (m+1) G (H7.cB p F) = IP L n m (aB p G) F := by rw [IP.symm, IP.cB hp h, IP.symm]
lemma IP.cA' {p} (hp : p < L) (h : AL (n+1) m G) : IP L (n+1) m G (H7.cA p F) = IP L n m (aA p G) F := by rw [IP.symm, IP.cA hp h, IP.symm]
abbrev T4 := ℕ → ℕ → ℕ → ℕ → ℝ
def PS4 (k : ℕ) (X : T4) : Prop := ∀ x : ℕ → ℕ → ℝ, 0 ≤ S4 k fun p q r s => X p q r s * (x p q * x r s)
lemma IP.psd {k X} (h : PS4 k X) (n m) (V : ℕ → ℕ → FF) : 0 ≤ S4 k fun p q r s => X p q r s * IP L n m (V p q) (V r s) := by
  have := SL.nn (L := L) (n := n) fun a => SL.nn (L := L) (n := m) fun b => h fun p q => V p q a b
  --> this : 0 ≤ SL L n fun a => SL L m fun b => S4 k fun p q r s => X p q r s * (V p q a b * V r s a b)
  simpa only [S4, S3, SL.sum, SL.mul, IP] using this
lemma S4.cg {k} {f g : T4} (h : ∀ p < k, ∀ q < k, ∀ r < k, ∀ s < k, f p q r s = g p q r s) : S4 k f = S4 k g :=
  sum_congr rfl fun _ a => sum_congr rfl fun _ b => sum_congr rfl fun _ c => sum_congr rfl fun _ d => h _ (mem_range.1 a) _ (mem_range.1 b) _ (mem_range.1 c) _ (mem_range.1 d)
def g1 (L : ℕ) (F : FF) (p r : ℕ) : ℝ := IP L 2 2 (aA p F) (aA r F) + IP L 3 1 (aB p F) (aB r F)
def g2 (L : ℕ) (F : FF) : T4 := fun p q r s => IP L 1 2 (aA q (aA p F)) (aA s (aA r F)) + IP L 3 0 (aB q (aB p F)) (aB s (aB r F)) +
  IP L 2 1 (aB q (aA p F)) (aB s (aA r F)) + IP L 2 1 (aB p (aA q F)) (aB r (aA s F))
def Dual (k : ℕ) (G : T4) : Prop := ∀ X, PS4 k X → 0 ≤ S4 k fun p q r s => X p q r s * G p q r s
lemma Dual.add {k G H} (a : Dual k G) (b : Dual k H) : Dual k fun p q r s => G p q r s + H p q r s := fun X h => by
  --> ⊢ 0 ≤ S4 k fun p q r s => X p q r s * (fun p q r s => G p q r s + H p q r s) p q r s
  simpa only [mul_add, S4.add] using add_nonneg (a X h) (b X h)
lemma dual_ip (L k n m) (V : ℕ → ℕ → FF) : Dual k fun p q r s => IP L n m (V p q) (V r s) := fun _ h => IP.psd h n m V
lemma Dual.cg {k G} {H : T4} (a : Dual k G) (hk : k ≤ L) (h : ∀ p < L, ∀ q < L, ∀ r < L, ∀ s < L, G p q r s = H p q r s) : Dual k H := fun X x =>
  (a X x).trans_eq (S4.cg fun p a q b r c s d => by rw [h] <;> omega)
lemma IP.swA (h : AL (n+2) m G) (p q) : IP L n m F (aA p (aA q G)) = -IP L n m F (aA q (aA p G)) := by
  rw [← neg_one_mul, ← IP.smul]; exact SL.cg fun a ha => SL.cg fun b _ => by
    --> a : List ℕ;  ha : a.length = n;  b : List ℕ;  x✝ : b.length = m
    --> ⊢ F a b * aA p (aA q G) a b = F a b * (-1 • aA q (aA p G)) a b
    have := (h.1 b).2 q p a (by omega); simp only at this; /-> this : G (q :: p :: a) b = -G (p :: q :: a) b -/ simp [aA, this]
lemma IP.swB (h : AL n (m+2) G) (p q) : IP L n m F (aB p (aB q G)) = -IP L n m F (aB q (aB p G)) := by
  rw [← neg_one_mul, ← IP.smul]; /-> ⊢ IP L n m F (aB p (aB q G)) = IP L n m F (-1 • aB q (aB p G)) -/ exact SL.cg fun a _ => SL.cg fun b hb => by simp [aB, (h.2 a).2 q p b (by omega)]
lemma conds {k} (hk : k ≤ L) (h : AL 3 2 F) (a : ℕ → ℕ → ℝ) : Dual k (g2 L F) ∧
    Dual k (fun p q r s => g2 L F p q r s + (4*dl p r*dl q s - 2*dl p s*dl q r)*IP L 3 2 F F - 2*dl p r*g1 L F q s - 2*dl q s*g1 L F p r + dl p s*g1 L F q r + dl q r*g1 L F p s) ∧
    Dual k (fun p q r s => dl p r*g1 L F q s + g2 L F q r p s - a p q*g1 L F r s - a r s*g1 L F p q + a p q*a r s*IP L 3 2 F F) ∧
    Dual k (fun p q r s => 3*dl p r*g1 L F q s - g2 L F q r p s - 2*g2 L F q r s p) := by
  have D := dual_ip L k
  --> D : ∀ (n m : ℕ) (V : ℕ → ℕ → FF), Dual k fun p q r s => IP L n m (V p q) (V r s)
  refine ⟨(((D 1 2 fun p q => aA q (aA p F)).add (D 3 0 fun p q => aB q (aB p F))).add (D 2 1 fun p q => aB q (aA p F))).add (D 2 1 fun p q => aB p (aA q F)),
    ((((D 5 2 fun p q => cA p (cA q F)).add (D 3 4 fun p q => cB p (cB q F))).add (D 4 3 fun p q => cA p (cB q F))).add (D 4 3 fun p q => cA q (cB p F))).cg hk ?_,
    (D 3 2 fun p q => cA p (aA q F) - (a p q • F - cB p (aB q F))).cg hk ?_,
    (((((D 3 2 fun p q => cA p (aA q F) - cB p (aB q F)).add (D 4 1 fun p q => cA p (aB q F))).add (D 4 1 fun p q => cA p (aB q F))).add
      (D 2 3 fun p q => cB p (aA q F))).add (D 2 3 fun p q => cB p (aA q F))).cg hk ?_⟩
  --> ⊢ ∀ p < L, ∀ q < L, ∀ r < L, ∀ s < L, IP L 5 2 (cA p (cA q F)) (cA r (cA s F)) + IP L 3 4 (cB p (cB q F)) (cB r (cB s F)) + IP L 4 3 (cA p (cB q F)) (cA r (cB s F)) + IP L 4 3 (cA q (cB p F)) (cA s (cB r F)) = …
  all_goals
    intro p hp q hq r hr s hs
    simp (disch := repeat (with_reducible first | assumption | apply AL.aA | apply AL.aB | apply AL.cA | apply AL.cB)) only [IP.sub, IP.sub', IP.smul, IP.smul', IP.cA, IP.cB, aA_cA, aB_cB, aA_cB, aB_cA, aA_aB, aA_sub, aB_sub, aA_smul, aB_smul]
    simp (disch := repeat (with_reducible first | assumption | apply AL.aA | apply AL.aB | apply AL.cA | apply AL.cB)) only [IP.cA', IP.cB', IP.sub, IP.sub', IP.smul, IP.smul', IP.cA, IP.cB, aA_cA, aB_cB, aA_cB, aB_cA, aA_aB, aA_sub, aB_sub, aA_smul, aB_smul, g1, g2]
  --> p : ℕ;  hp : p < L;  q : ℕ;  hq : q < L;  r : ℕ;  hr : r < L;  s : ℕ;  hs : s < L  ⊢ (long)
  · have y := @IP.symm L
    --> y : ∀ (n m : ℕ) (F G : FF), IP L n m F G = IP L n m G F  ⊢ (long)
    rw [y 2 2 (aA s F), y 2 2 (aA s F), y 2 2 (aA r F), y 2 2 (aA r F), y 3 1 (aB s F), y 3 1 (aB s F), y 3 1 (aB r F), y 3 1 (aB r F), y 2 1 (aB q (aA p F)), y 2 1 (aB p (aA q F)), y 1 2 (aA q (aA p F)), y 3 0 (aB q (aB p F)), dl_comm r q, dl_comm s q]; ring
  --> p : ℕ;  hp : p < L;  q : ℕ;  hq : q < L;  r : ℕ;  hr : r < L;  s : ℕ;  hs : s < L  ⊢ (long)
  · rw [IP.swA h p s, IP.swB h p s, IP.symm 2 2 (aA p F), IP.symm 3 1 (aB p F)]; ring
  --> p : ℕ;  hp : p < L;  q : ℕ;  hq : q < L;  r : ℕ;  hr : r < L;  s : ℕ;  hs : s < L  ⊢ (long)
  · rw [IP.swA h p s, IP.swB h p s]; ring
end
end H7
end

noncomputable section
namespace H7
open Finset
def S2' (L : ℕ) (f : ℕ → ℕ → ℝ) : ℝ := ∑ p ∈ range L, ∑ q ∈ range L, f p q
def Q1 (M : ℕ) (h : ℕ → ℕ → ℝ) (c d : ℕ → ℝ) : ℝ := S2' M fun p r => h p r * (c p * d r)
def Q2 (M : ℕ) (v : T4) (c d : ℕ → ℕ → ℝ) : ℝ := S4 M fun p q r s => v p q r s * (c p q * d r s)
def One (L M : ℕ) (h : ℕ → ℕ → ℝ) (C D : T5 ℝ) : ℝ :=
  3 * S4 L (fun u v w q => Q1 M h (C · u v q w) (D · u v q w)) + 2 * S4 L (fun u v w q => Q1 M h (C q u v · w) (D q u v · w))
def Pair (L M : ℕ) (V : T4) (C D : T5 ℝ) : ℝ := SK L fun t u v w => Q2 M V (vw t C u v w) (vw t D u v w)
variable {L M : ℕ} {C D : T5 ℝ}
lemma S3.cg {f g} (h : ∀ a b c, f a b c = g a b c) : S3 L f = S3 L g := by congr 1; ext; apply h
lemma S3.srt2 {f : ℕ → ℕ → ℕ → ℝ} (s : ∀ a b c, f b a c = f a b c) (z : ∀ a c, f a a c = 0) : S3 L f = 2 * S3 L fun a b c => if a < b then f a b c else 0 := by
  rw [two_mul]; nth_rw 2 [S3.c1]; rw [← S3.add]; /-> ⊢ S3 L f = S3 L fun a b c => (if b < a then f b a c else 0) + if a < b then f a b c else 0 -/ exact S3.cg fun a b c => by have := s a b c; have := z a c; /-> a b c : ℕ;  this✝ : f b a c = f a b c;  this : f a a c = 0  ⊢ f a b c = (if b < a then f b a c else 0) + if a < b then f a b c else 0 -/ grind only
lemma S3.srt3 {f : ℕ → ℕ → ℕ → ℝ} (s : ∀ a b c, f b a c = f a b c) (t : ∀ a b c, f a c b = f a b c) (z : ∀ a c, f a a c = 0) :
    S3 L f = 6 * S3 L fun a b c => if a < b ∧ b < c then f a b c else 0 := by
  rw [S3.six]; refine S3.cg fun a b c => ?_
  --> a b c : ℕ
  --> ⊢ f a b c = (((((if a < b ∧ b < c then f a b c else 0) + if b < a ∧ a < c then f b a c else 0) + if a < c ∧ c < b then f a c b else 0) + if b < c ∧ c < a then f b c a else 0) + if c < a ∧ a < b then f c a b else 0) + if c < b ∧ b < a then f c b a else 0
  have : a = b ∨ a = c ∨ b = c → f a b c = 0 := by
    rintro (rfl | rfl | rfl); /-> ⊢ f a a c = 0 -/ exacts [z .., by rw [t, z], by rw [s, t, z]]
  rw [s b c a, s a c b, t b a c, s a b c, t a b c]
  --> ⊢ f a b c = ((((… + if b < a ∧ a < c then f a b c else 0) + if a < c ∧ c < b then f a b c else 0) + if b < c ∧ c < a then f a b c else 0) + if c < a ∧ a < b then f a b c else 0) + if c < b ∧ b < a then f a b c else 0
  split_ifs <;> first | omega | (simp; done) | (simp; exact this (by omega))
lemma Anti.z1 (A : Anti C) (a c d e) : C a a c d e = 0 := by linarith [A.s1 a a c d e]
lemma Anti.z2 (A : Anti C) (a c d e) : C a c c d e = 0 := by linarith [A.s2 a c c d e]
lemma Anti.z3 (A : Anti C) (a b c d) : C a b c d d = 0 := by linarith [A.s3 a b c d d]
lemma Anti.z4 (A : Anti C) (a c d e) : C a c a d e = 0 := by rw [A.s1, A.z2, neg_zero]
lemma SK_all (A : Anti C) (F : (ℕ → ℕ → ℝ) → ℝ) (n : ∀ c : ℕ → ℕ → ℝ, F (fun p q => -c p q) = F c) (z : F (fun _ _ => 0) = 0) :
    12 * SK L (fun t u v w => F (vw t C u v w)) = 6 * S3 L (fun u v w => F (vw 0 C u v w)) + 3 * S3 L (fun u v w => F (vw 1 C u v w)) + S3 L (fun u v w => F (vw 2 C u v w)) := by
  have N {c d : ℕ → ℕ → ℝ} (h : ∀ p q, c p q = -d p q) : F c = F d := by rw [← n d]; congr 1; ext; /-> ⊢ c x✝¹ x✝ = -d x✝¹ x✝ -/ apply h
  have Z {c : ℕ → ℕ → ℝ} (h : ∀ p q, c p q = 0) : F c = 0 := by rw [← z]; congr 1; ext; /-> ⊢ c x✝¹ x✝ = 0 -/ apply h
  rw [S3.srt2 (f := fun u v w => F (vw 0 C u v w)) (fun _ _ _ => N fun _ _ => A.s2 ..) (fun _ _ => Z fun _ _ => A.z2 ..),
    S3.srt3 (f := fun u v w => F (vw 2 C u v w)) (fun _ _ _ => N fun _ _ => A.s1 ..) (fun _ _ _ => N fun _ _ => A.s2 ..) (fun _ _ => Z fun _ _ => A.z1 ..)]
  --> ⊢ … = (6 * (2 * S3 L fun a b c => if a < b then F (vw 0 C a b c) else 0) + …) + 6 * S3 L fun a b c => if a < b ∧ b < c then F (vw 2 C a b c) else 0
  have := S3.srt2 (L := L) (f := fun v w u => F (vw 1 C u v w)) (fun _ _ _ => N fun _ _ => A.s3 ..) (fun _ _ => Z fun _ _ => A.z3 ..)
  --> this : (S3 L fun v w u => F (vw 1 C u v w)) = 2 * S3 L fun a b c => if a < b then F (vw 1 C c a b) else 0
  have r (f) : S3 L f = S3 L fun a b c => f b c a := by rw [S3.c2, S3.c1]
  rw [r, r fun _ _ _ => ite ..] at this
  --> this : (S3 L fun a b c => F (vw 1 C a b c)) = 2 * S3 L fun a b c => if b < c then F (vw 1 C a b c) else 0
  rw [this]; simp [SK, sum_range_succ, wt, Srt]; /-> ⊢ 12 * (((S3 L fun u v w => if u < v then F (vw 0 C u v w) else 0) + 2⁻¹ * S3 L fun u v w => if v < w then F (vw 1 C u v w) else 0) + 2⁻¹ * S3 L fun u v w => if u < v ∧ v < w then F (vw 2 C u v w) else 0) = 6 * (2 * S3 L fun u v w => if u < v then F (vw 0 C u v w) else 0) + 3 * (2 * S3 L fun u v w => if v < w then F (vw 1 C u v w) else 0) + 6 * S3 L fun u v w => if u < v ∧ v < w then F (vw 2 C u v w) else 0 -/ ring
lemma Pair_all (A : Anti C) (V) : 12 * Pair L M V C C = 6 * S3 L (fun u v w => Q2 M V (vw 0 C u v w) (vw 0 C u v w)) +
    3 * S3 L (fun u v w => Q2 M V (vw 1 C u v w) (vw 1 C u v w)) + S3 L (fun u v w => Q2 M V (vw 2 C u v w) (vw 2 C u v w)) :=
  SK_all A (fun c => Q2 M V c c) (by simp [Q2]) (by simp [Q2, S4, S3])
def toF (C : T5 ℝ) : FF := fun a b => C (a.getD 0 0) (a.getD 1 0) (a.getD 2 0) (b.getD 0 0) (b.getD 1 0)
lemma toF_AL (A : Anti C) : AL 3 2 (toF C) :=
  ⟨fun _ => ⟨fun _ => ⟨fun _ => by simp [Alt], fun _ _ _ _ => A.s2 ..⟩, fun _ _ _ _ => A.s1 ..⟩, fun _ => ⟨fun _ => by simp [Alt], fun _ _ _ _ => A.s3 ..⟩⟩
lemma toF_n : 12 * IP L 3 2 (toF C) (toF C) = S5 L fun a b c d e => C a b c d e * C a b c d e := by
  simp [IP, SL, toF, S5, S4, S3, ← sum_div]; /-> ⊢ 12 * ((∑ i ∈ range L, ∑ i_1 ∈ range L, ∑ i_2 ∈ range L, ∑ p ∈ range L, ∑ p_1 ∈ range L, C i i_1 i_2 p p_1 * C i i_1 i_2 p p_1) / (1 + 1) / (1 + 1) / (2 + 1)) = ∑ x ∈ range L, ∑ x_1 ∈ range L, ∑ x_2 ∈ range L, ∑ x_3 ∈ range L, ∑ x_4 ∈ range L, C x x_1 x_2 x_3 x_4 * C x x_1 x_2 x_3 x_4 -/ ring
lemma toF_g1 (A : Anti C) (p r) : 12 * g1 L (toF C) p r = 3 * S4 L (fun u v w q => C p u v q w * C r u v q w) + 2 * S4 L (fun u v w q => C q u v p w * C q u v r w) := by
  rw [S4.c3, S4.c3 fun u v w q => C q u v p w * _, S4.c2 fun u v q w => C q u v p w * _, S4.c1 fun u q v w => C q u v p w * _]
  --> ⊢ 12 * g1 L (toF C) p r = (3 * S4 L fun a b c d => C p a b c d * C r a b c d) + 2 * S4 L fun a b c d => C a b c p d * C a b c r d
  simp [g1, IP, SL, toF, S4, S3, aA, aB, ← sum_div]; ring
lemma toF_g2 (p q r s) : 12 * g2 L (toF C) p q r s = 6 * S3 L (fun u v w => C p q u v w * C r s u v w) + 2 * S3 L (fun u v w => C u v w p q * C u v w r s) +
    6 * S3 L (fun u v w => C p u v q w * C r u v s w) + 6 * S3 L (fun u v w => C q u v p w * C s u v r w) := by
  simp [g2, IP, SL, toF, S3, aA, aB, ← sum_div]; ring
lemma S3.sum {ι : Type} (s : Finset ι) (f : ι → ℕ → ℕ → ℕ → ℝ) : S3 L (fun a b c => ∑ i ∈ s, f i a b c) = ∑ i ∈ s, S3 L (f i) := by
  simp only [S3, sum_comm (t := s)]
lemma S4.sum {ι : Type} (s : Finset ι) (f : ι → T4) : S4 L (fun a b c d => ∑ i ∈ s, f i a b c d) = ∑ i ∈ s, S4 L (f i) := by
  simp only [S4, S3, sum_comm (t := s)]
lemma S4.mul (r : ℝ) (f : T4) : S4 L (fun a b c d => r * f a b c d) = r * S4 L f := by simp only [S4, S3, mul_sum]
lemma S4.sub (f g : T4) : S4 L (fun a b c d => f a b c d - g a b c d) = S4 L f - S4 L g := by simp only [S4, S3, sum_sub_distrib]
lemma S4.ex (f : T4) : S4 L f = S4 L fun p q r s => f q p s r := by rw [S4.c1, S4.c3]
lemma One_g1 (A : Anti C) (h) : One L M h C C = 12 * S2' M fun p r => h p r * g1 L (toF C) p r := by
  simp only [One, Q1, S2', S4.sum, S4.mul, mul_sum, ← sum_add_distrib]
  --> ⊢ ∑ x ∈ range M, ∑ x_1 ∈ range M, (3 * (h x x_1 * S4 L fun a b c d => C x a b d c * C x_1 a b d c) + 2 * (h x x_1 * S4 L fun a b c d => C d a b x c * C d a b x_1 c)) = ∑ x ∈ range M, ∑ i ∈ range M, 12 * (h x i * g1 L (toF C) x i)
  congr! 2 with p _ r _; /-> p : ℕ;  a✝¹ : p ∈ range M;  r : ℕ;  a✝ : r ∈ range M  ⊢ 3 * (h p r * S4 L fun a b c d => C p a b d c * C r a b d c) + 2 * (h p r * S4 L fun a b c d => C d a b p c * C d a b r c) = 12 * (h p r * g1 L (toF C) p r) -/ linear_combination -h p r * toF_g1 (L := L) A p r
lemma V_g2 (V : T4) : 12 * S4 M (fun p q r s => V p q r s * g2 L (toF C) p q r s) = 6 * S3 L (fun u v w => Q2 M V (vw 1 C u v w) (vw 1 C u v w)) +
    2 * S3 L (fun u v w => Q2 M V (vw 2 C u v w) (vw 2 C u v w)) + 6 * S3 L (fun u v w => Q2 M V (vw 0 C u v w) (vw 0 C u v w)) +
    6 * S3 L (fun u v w => Q2 M (fun p q r s => V q p s r) (vw 0 C u v w) (vw 0 C u v w)) := by
  have e (V) (c : T5 ℝ) : S3 L (fun u v w => Q2 M V (c u v w) (c u v w)) = S4 M fun p q r s => V p q r s * S3 L fun u v w => c u v w p q * c u v w r s := by
    simp only [Q2, S3, mul_sum, S4.sum]
  simp only [e]; rw [S4.ex fun p q r s => V q p s r * _]; simp only [← S4.mul, ← S4.add]
  --> ⊢ (S4 M fun a b c d => 12 * (V a b c d * g2 L (toF C) a b c d)) = S4 M fun a b c d => 6 * (V a b c d * S3 L fun u v w => vw 1 C u v w a b * vw 1 C u v w c d) + 2 * (V a b c d * S3 L fun u v w => vw 2 C u v w a b * vw 2 C u v w c d) + 6 * (V a b c d * S3 L fun u v w => vw 0 C u v w a b * vw 0 C u v w c d) + 6 * (V a b c d * S3 L fun u v w => vw 0 C u v w b a * vw 0 C u v w d c)
  refine S4.cg fun p _ q _ r _ s _ => ?_
  --> p : ℕ;  x✝³ : p < M;  q : ℕ;  x✝² : q < M;  r : ℕ;  x✝¹ : r < M;  s : ℕ;  x✝ : s < M
  --> ⊢ 12 * (V p q r s * g2 L (toF C) p q r s) = 6 * (V p q r s * S3 L fun u v w => vw 1 C u v w p q * vw 1 C u v w r s) + 2 * (V p q r s * S3 L fun u v w => vw 2 C u v w p q * vw 2 C u v w r s) + 6 * (V p q r s * S3 L fun u v w => vw 0 C u v w p q * vw 0 C u v w r s) + 6 * (V p q r s * S3 L fun u v w => vw 0 C u v w q p * vw 0 C u v w s r)
  simp [vw]; /-> ⊢ … = 6 * (V p q r s * S3 L fun u v w => C p q u v w * C r s u v w) + 2 * (V p q r s * S3 L fun u v w => C u v w p q * C u v w r s) + 6 * (V p q r s * S3 L fun u v w => C p u v q w * C r u v s w) + 6 * (V p q r s * S3 L fun u v w => C q u v p w * C s u v r w) -/ linear_combination V p q r s * toF_g2 (L := L) (C := C) p q r s
lemma g2_ex (F p q r s) : g2 L (toF F) p q r s = g2 L (toF F) q p s r ∨ ¬Anti F := by
  rw [or_iff_not_imp_right, not_not]; intro A
  --> A : Anti F  ⊢ g2 L (toF F) p q r s = g2 L (toF F) q p s r
  have a := toF_g2 (L := L) (C := F) p q r s
  --> a : 12 * g2 L (toF F) p q r s = (((6 * S3 L fun u v w => F p q u v w * F r s u v w) + 2 * S3 L fun u v w => F u v w p q * F u v w r s) + 6 * S3 L fun u v w => F p u v q w * F r u v s w) + 6 * S3 L fun u v w => F q u v p w * F s u v r w
  simp only [A.s1 q p, A.s1 s r, A.s3 _ _ _ q p, A.s3 _ _ _ s r, neg_mul_neg] at a
  --> a : 12 * g2 L (toF F) p q r s = (((6 * S3 L fun u v w => F q p u v w * F s r u v w) + 2 * S3 L fun u v w => F u v w q p * F u v w s r) + …) + …
  linarith [toF_g2 (L := L) (C := F) q p s r]
lemma g2_ctr (A : Anti C) (p r) : ∑ q ∈ range L, g2 L (toF C) p q r q = 4 * g1 L (toF C) p r := by
  have a := sum_congr (s₁ := range L) rfl fun q _ => toF_g2 (L := L) (C := C) p q r q
  --> a : ∑ q ∈ range L, 12 * g2 L (toF C) p q r q = ∑ q ∈ range L, ((((6 * S3 L fun u v w => C p q u v w * C r q u v w) + 2 * S3 L fun u v w => C u v w p q * C u v w r q) + 6 * S3 L fun u v w => C p u v q w * C r u v q w) + 6 * S3 L fun u v w => C q u v p w * C q u v r w)
  have e (f : T4) : ∑ q ∈ range L, S3 L (f q) = S4 L f := rfl
  simp only [sum_add_distrib, ← mul_sum, e] at a
  --> a : 12 * ∑ i ∈ range L, g2 L (toF C) p i r i = (((6 * S4 L fun q u v w => C p q u v w * C r q u v w) + 2 * S4 L fun q u v w => C u v w p q * C u v w r q) + 6 * S4 L fun q u v w => C p u v q w * C r u v q w) + 6 * S4 L fun q u v w => C q u v p w * C q u v r w
  have b := toF_g1 (L := L) A p r
  --> b : 12 * g1 L (toF C) p r = (3 * S4 L fun u v w q => C p u v q w * C r u v q w) + 2 * S4 L fun u v w q => C q u v p w * C q u v r w
  have c1 : S4 L (fun q u v w => C p q u v w * C r q u v w) = S4 L (fun u v w q => C p u v q w * C r u v q w) := by rw [S4.c3]
  have c2 : S4 L (fun q u v w => C p u v q w * C r u v q w) = S4 L (fun u v w q => C p u v q w * C r u v q w) := by rw [S4.c1, S4.c2, S4.c3]
  have c3 : S4 L (fun q u v w => C q u v p w * C q u v r w) = S4 L (fun u v w q => C q u v p w * C q u v r w) := by rw [S4.c1, S4.c2, S4.c3]
  have c4 : S4 L (fun q u v w => C u v w p q * C u v w r q) = S4 L (fun q u v w => C q u v p w * C q u v r w) := by rw [S4.c1, S4.c2, S4.c3]
  linarith
lemma sum_dl {p k} (h : p ∈ range k) (f : ℕ → ℝ) : ∑ q ∈ range k, dl p q * f q = f p := by simp [dl, mem_range.1 h]
lemma sum_lt' {M L : ℕ} (h : M ≤ L) (f : ℕ → ℝ) : ∑ p ∈ range L, (if p < M then f p else 0) = ∑ p ∈ range M, f p := by
  rw [← sum_filter]; congr 1; ext; simp; omega
lemma S4.d13 (f : T4) : S4 L (fun p q r s => dl p r * f p q r s) = S2' L fun q s => ∑ k ∈ range L, f k q k s := by
  rw [S4.c1, S4.c3, S4.c2]; /-> ⊢ (S4 L fun a b c d => dl c d * f c a d b) = S2' L fun q s => ∑ k ∈ range L, f k q k s -/ simp +contextual only [S4, S3, S2', sum_dl]
lemma S4.d24 (f : T4) : S4 L (fun p q r s => dl q s * f p q r s) = S2' L fun p r => ∑ k ∈ range L, f p k r k := by rw [S4.ex, S4.d13]
lemma S4.d14 (f : T4) : S4 L (fun p q r s => dl p s * f p q r s) = S2' L fun q r => ∑ k ∈ range L, f k q r k := by rw [S4.c3, S4.d13]
lemma S4.d23 (f : T4) : S4 L (fun p q r s => dl q r * f p q r s) = S2' L fun p s => ∑ k ∈ range L, f p k k s := by rw [S4.c1, S4.d13]
lemma S4.dd (f : T4) : S4 L (fun p q r s => dl p r * (dl q s * f p q r s)) = S2' L fun p q => f p q p q := by
  simp +contextual only [S4, S3, S2', ← mul_sum, sum_dl]
def Dw (w : ℕ → ℕ → ℝ) : T5 ℝ := fun a b c d e => w a b + w a c + w b c + w d e + w a d + w b d + w c d + w a e + w b e + w c e
lemma g2_diag (A : Anti C) (w : ℕ → ℕ → ℝ) : S5 L (fun a b c d e => Dw (fun p q => w p q + w q p) a b c d e * (C a b c d e * C a b c d e)) =
    12 * S2' L fun p q => w p q * g2 L (toF C) p q p q := by
  let E (f : T5 ℝ) := S5 L fun a b c d e => f a b c d e * (C a b c d e * C a b c d e)
  have e1 (f) : E f = E fun a b c d e => f b a c d e := (S5.c1 _).trans (S5.cg fun a b c d e => by rw [A.s1, neg_mul_neg])
  have e2 (f) : E f = E fun a b c d e => f a c b d e := (S5.c2 _).trans (S5.cg fun a b c d e => by rw [A.s2, neg_mul_neg])
  have e3 (f) : E f = E fun a b c d e => f a b c e d := (S5.c4 _).trans (S5.cg fun a b c d e => by rw [A.s3, neg_mul_neg])
  have ad (f g : T5 ℝ) : E (fun a b c d e => f a b c d e + g a b c d e) = E f + E g := by simp only [E, add_mul, S5.add]
  have k (w) : E (Dw w) = 3 * E (fun a b _ _ _ => w a b) + E (fun _ _ _ d e => w d e) + 6 * E (fun a _ _ d _ => w a d) := by
    unfold Dw; simp only [ad]
    --> ⊢ ((((((((((E fun a b c d e => w a b) + E fun a b c d e => w a c) + E fun a b c d e => w b c) + E fun a b c => w) + E fun a b c d e => w a d) + E fun a b c d e => w b d) + E fun a b c d e => w c d) + E fun a b c d => w a) + E fun a b c d => w b) + E fun a b c d => w c) = ((3 * E fun a b c d e => w a b) + E fun x x_1 x_2 d e => w d e) + 6 * E fun a b c d e => w a d
    linarith [e2 fun a b _ _ _ => w a b, e1 fun a _ c _ _ => w a c, e1 fun a _ _ d _ => w a d, e2 fun _ b _ d _ => w b d, e3 fun a _ _ d _ => w a d,
      e3 fun _ b _ d _ => w b d, e3 fun _ _ c d _ => w c d]
  --> k : ∀ (w : ℕ → ℕ → ℝ), E (Dw w) = ((3 * E fun a b x x_1 x_2 => w a b) + E fun x x_1 x_2 d e => w d e) + 6 * E fun a x x_1 d x_2 => w a d
  refine (k _).trans ?_
  --> ⊢ (((3 * E fun a b x x_1 x_2 => w a b + w b a) + E fun x x_1 x_2 d e => w d e + w e d) + 6 * E fun a x x_1 d x_2 => w a d + w d a) = …
  simp only [ad]; rw [e1 fun a b _ _ _ => w b a, e3 fun _ _ _ d e => w e d]
  --> ⊢ 3 * ((E fun a b c d e => w a b) + E fun a b c d e => w a b) + ((E fun a b c => w) + E fun a b c d e => w d e) + 6 * ((E fun a b c d e => w a d) + E fun a b c d e => w d a) = …
  have a1 : E (fun _ _ _ d e => w d e) = S5 L fun p q u v x => w p q * (C u v x p q * C u v x p q) := by simp only [E]; /-> ⊢ (S5 L fun a b c d e => w d e * (C a b c d e * C a b c d e)) = … -/ rw [S5.c3, S5.c2, S5.c1, S5.c4, S5.c3, S5.c2]
  --> a1 : (E fun x x_1 x_2 d e => w d e) = S5 L fun p q u v x => w p q * (C u v x p q * C u v x p q)
  have a2 : E (fun a _ _ d _ => w a d) = S5 L fun p q u v x => w p q * (C p u v q x * C p u v q x) := by simp only [E]; /-> ⊢ (S5 L fun a b c d e => w a d * (C a b c d e * C a b c d e)) = … -/ rw [S5.c3, S5.c2]
  --> a2 : (E fun a x x_1 d x_2 => w a d) = S5 L fun p q u v x => w p q * (C p u v q x * C p u v q x)
  have a3 : E (fun a _ _ d _ => w d a) = S5 L fun p q u v x => w p q * (C q u v p x * C q u v p x) := by simp only [E]; /-> ⊢ (S5 L fun a b c d e => w d a * (C a b c d e * C a b c d e)) = … -/ rw [S5.c3, S5.c2, S5.c1]
  --> a3 : (E fun a x x_1 d x_2 => w d a) = S5 L fun p q u v x => w p q * (C q u v p x * C q u v p x)
  rw [a1, a2, a3]
  --> ⊢ … + ((S5 L fun p q u v x => w p q * (C u v x p q * C u v x p q)) + S5 L fun p q u v x => w p q * (C u v x p q * C u v x p q)) + 6 * ((S5 L fun p q u v x => w p q * (C p u v q x * C p u v q x)) + S5 L fun p q u v x => w p q * (C q u v p x * C q u v p x)) = …
  have s (f) : S5 L f = S2' L fun p q => S3 L (f p q) := rfl
  simp only [E, s, S3.mul, S2', mul_sum, ← sum_add_distrib]
  congr! 2 with p _ q _; linear_combination -w p q * toF_g2 (L := L) (C := C) p q p q
lemma sos {k} (hk : k ≤ L) (A : Anti C) {h XO am d2 : ℕ → ℕ → ℝ} {V XQ XS XT XP : T4} {d1 : ℕ → ℝ} {d0 : ℝ}
    (hV : ∀ p < k, ∀ q < k, ∀ r < k, ∀ s < k, V q p s r = V p q r s) (hQ : PS4 k XQ) (hS : PS4 k XS) (hT : PS4 k XT)
    (hP : PS4 k fun p q r s => XP p q r s + XP q p s r) (hO : Numerics.psd k XO)
    (eO : ∀ a b, XO a b = h a b - dl a b * d1 a + ∑ j ∈ range k, (2*XQ j a j b + 2*XQ a j b j - XQ j a b j - XQ a j j b - XS j a j b - 3*XT j a j b + ∑ l ∈ range k, am j l * (XS j l a b + XS a b j l)))
    (eP : ∀ p q r s, XP p q r s = V p q r s/2 - dl p r * dl q s * d2 p q - XQ p q r s - XS r p q s + XT r p q s + 2*XT s p q r + dl q s * XO p r/4)
    (h0 : d0 + S2' k (fun p q => 4*XQ p q p q - 2*XQ p q q p + S2' k fun r s => am p q * am r s * XS p q r s) ≤ 0)
    (z : ∀ p q, k ≤ p → d1 p = 0 ∧ d2 p q = 0 ∧ d2 q p = 0) :
    S5 L (fun a b c d e => Dw (fun p q => (d0/20+d1 p/4+d2 p q) + (d0/20+d1 q/4+d2 q p)) a b c d e * (C a b c d e * C a b c d e)) ≤ One L k h C C + 12 * Pair L k V C C := by
  have PV : 12 * Pair L k V C C = 6 * S4 k fun p q r s => V p q r s * g2 L (toF C) p q r s := by
    have a := V_g2 (L := L) (M := k) (C := C) V
    --> a : (12 * S4 k fun p q r s => V p q r s * g2 L (toF C) p q r s) = (((6 * S3 L fun u v w => Q2 k V (vw 1 C u v w) (vw 1 C u v w)) + 2 * S3 L fun u v w => Q2 k V (vw 2 C u v w) (vw 2 C u v w)) + 6 * S3 L fun u v w => Q2 k V (vw 0 C u v w) (vw 0 C u v w)) + 6 * S3 L fun u v w => Q2 k (fun p q r s => V q p s r) (vw 0 C u v w) (vw 0 C u v w)
    have e (c) : Q2 k (fun p q r s => V q p s r) c c = Q2 k V c c := S4.cg fun p a q b r c s d => by rw [← hV p a q b r c s d]
    simp only [e] at a; rw [Pair_all A]; /-> a : … = … + 6 * S3 L fun u v w => Q2 k V (vw 0 C u v w) (vw 0 C u v w)  ⊢ (((6 * S3 L fun u v w => Q2 k V (vw 0 C u v w) (vw 0 C u v w)) + 3 * S3 L fun u v w => Q2 k V (vw 1 C u v w) (vw 1 C u v w)) + S3 L fun u v w => Q2 k V (vw 2 C u v w) (vw 2 C u v w)) = … -/ linarith
  rw [g2_diag A (fun p q => d0/20+d1 p/4+d2 p q), One_g1 A, PV]
  --> ⊢ (12 * S2' L fun p q => (d0 / 20 + d1 p / 4 + d2 p q) * g2 L (toF C) p q p q) ≤ (12 * S2' k fun p r => h p r * g1 L (toF C) p r) + 6 * S4 k fun p q r s => V p q r s * g2 L (toF C) p q r s
  obtain ⟨cP, cQ, cS, cT⟩ := conds hk (toF_AL A) am
  --> cP : Dual k (g2 L (toF C))
  --> cQ : Dual k fun p q r s => g2 L (toF C) p q r s + (4 * dl p r * dl q s - 2 * dl p s * dl q r) * IP L 3 2 (toF C) (toF C) - 2 * dl p r * g1 L (toF C) q s - 2 * dl q s * g1 L (toF C) p r + dl p s * g1 L (toF C) q r + dl q r * g1 L (toF C) p s
  --> cS : Dual k fun p q r s => dl p r * g1 L (toF C) q s + g2 L (toF C) q r p s - am p q * g1 L (toF C) r s - am r s * g1 L (toF C) p q + am p q * am r s * IP L 3 2 (toF C) (toF C)
  --> cT : Dual k fun p q r s => 3 * dl p r * g1 L (toF C) q s - g2 L (toF C) q r p s - 2 * g2 L (toF C) q r s p
  replace cP := cP _ hP; replace cQ := cQ _ hQ; replace cS := cS _ hS; replace cT := cT _ hT
  --> cP : 0 ≤ S4 k fun p q r s => (XP p q r s + XP q p s r) * g2 L (toF C) p q r s
  --> cQ : 0 ≤ S4 k fun p q r s => XQ p q r s * (fun p q r s => …) p q r s
  --> cS : 0 ≤ S4 k fun p q r s => XS p q r s * (fun p q r s => …) p q r s
  --> cT : 0 ≤ S4 k fun p q r s => XT p q r s * (fun p q r s => …) p q r s
  have ctr := g2_ctr (L := L) A
  --> ctr : ∀ (p r : ℕ), ∑ q ∈ range L, g2 L (toF C) p q r q = 4 * g1 L (toF C) p r
  have ex (p q r s) := (g2_ex (L := L) C p q r s).resolve_right (not_not.2 A)
  --> ex : ∀ (p q r s : ℕ), g2 L (toF C) p q r s = g2 L (toF C) q p s r
  have tr : ∑ p ∈ range L, g1 L (toF C) p p = 5 * IP L 3 2 (toF C) (toF C) := by
    simp only [g1, sum_add_distrib]
    --> ⊢ ∑ x ∈ range L, IP L 2 2 (aA x (toF C)) (aA x (toF C)) + ∑ x ∈ range L, IP L 3 1 (aB x (toF C)) (aB x (toF C)) = 5 * IP L 3 2 (toF C) (toF C)
    have a : IP L 3 2 (toF C) (toF C) = (∑ p ∈ range L, IP L 2 2 (aA p (toF C)) (aA p (toF C)))/((2:ℕ)+1) := rfl
    have b : IP L 3 2 (toF C) (toF C) = (∑ p ∈ range L, IP L 3 1 (aB p (toF C)) (aB p (toF C)))/((1:ℕ)+1) := by simp only [IP, SL.comm 3]; /-> ⊢ (SL L 2 fun b => SL L 3 fun a => toF C a b * toF C a b) = (∑ p ∈ range L, SL L 1 fun b => SL L 3 fun a => aB p (toF C) a b * aB p (toF C) a b) / (↑1 + 1) -/ rfl
    norm_num at a b; /-> a : IP L 3 2 (toF C) (toF C) = (∑ p ∈ range L, IP L 2 2 (aA p (toF C)) (aA p (toF C))) / 3;  b : IP L 3 2 (toF C) (toF C) = (∑ p ∈ range L, IP L 3 1 (aB p (toF C)) (aB p (toF C))) / 2 -/ linarith
  have oq (q) : 0 ≤ S2' k fun p r => XO p r * g2 L (toF C) p q r q := by
    have e (n m) (U : ℕ → FF) : 0 ≤ S2' k fun p r => XO p r * IP L n m (U p) (U r) := by
      have := SL.nn (L := L) (n := n) fun a => SL.nn (L := L) (n := m) fun b => hO fun p => U p a b
      --> this : 0 ≤ SL L n fun a => SL L m fun b => ∑ i ∈ range k, ∑ j ∈ range k, U i a b * XO i j * U j a b
      simpa only [S2', SL.sum, mul_comm _ (XO _ _), mul_assoc, SL.mul, IP] using this
    simp only [g2, mul_add, S2', sum_add_distrib]
    --> ⊢ 0 ≤ ∑ x ∈ range k, ∑ x_1 ∈ range k, XO x x_1 * IP L 1 2 (aA q (aA x (toF C))) (aA q (aA x_1 (toF C))) + ∑ x ∈ range k, ∑ x_1 ∈ range k, XO x x_1 * IP L 3 0 (aB q (aB x (toF C))) (aB q (aB x_1 (toF C))) + ∑ x ∈ range k, ∑ x_1 ∈ range k, XO x x_1 * IP L 2 1 (aB q (aA x (toF C))) (aB q (aA x_1 (toF C))) + ∑ x ∈ range k, ∑ x_1 ∈ range k, XO x x_1 * IP L 2 1 (aB x (aA q (toF C))) (aB x_1 (aA q (toF C)))
    exact add_nonneg (add_nonneg (add_nonneg (e _ _ _) (e _ _ _)) (e _ _ _)) (e _ _ _)
  generalize g2 L (toF C) = G at *; generalize g1 L (toF C) = g at *; 
  --> G : T4;  PV : 12 * Pair L k V C C = 6 * S4 k fun p q r s => V p q r s * G p q r s
  --> cP : 0 ≤ S4 k fun p q r s => (XP p q r s + XP q p s r) * G p q r s
  --> ex : ∀ (p q r s : ℕ), G p q r s = G q p s r;  oq : ∀ (q : ℕ), 0 ≤ S2' k fun p r => XO p r * G p q r q
  --> g : ℕ → ℕ → ℝ;  tr : ∑ p ∈ range L, g p p = 5 * IP L 3 2 (toF C) (toF C)
  --> cQ : 0 ≤ S4 k fun p q r s => XQ p q r s * (fun p q r s => G p q r s + … - 2 * dl p r * g q s - 2 * dl q s * g p r + dl p s * g q r + dl q r * g p s) p q r s
  --> cS : 0 ≤ S4 k fun p q r s => XS p q r s * (fun p q r s => dl p r * g q s + G q r p s - am p q * g r s - am r s * g p q + …) p q r s
  --> cT : 0 ≤ S4 k fun p q r s => XT p q r s * (fun p q r s => 3 * dl p r * g q s - G q r p s - 2 * G q r s p) p q r s
  --> ctr : ∀ (p r : ℕ), ∑ q ∈ range L, G p q r q = 4 * g p r
  --> ⊢ (12 * S2' L fun p q => (d0 / 20 + d1 p / 4 + d2 p q) * G p q p q) ≤ (12 * S2' k fun p r => h p r * g p r) + 6 * S4 k fun p q r s => V p q r s * G p q r s
  have n0 : 0 ≤ IP L 3 2 (toF C) (toF C) := SL.nn fun _ => SL.nn fun _ => mul_self_nonneg _
  generalize IP L 3 2 (toF C) (toF C) = n at *
  --> n : ℝ;  tr : ∑ p ∈ range L, g p p = 5 * n
  --> cQ : 0 ≤ S4 k fun p q r s => XQ p q r s * (fun p q r s => G p q r s + … * n - 2 * dl p r * g q s - 2 * dl q s * g p r + dl p s * g q r + dl q r * g p s) p q r s
  --> cS : 0 ≤ S4 k fun p q r s => XS p q r s * (fun p q r s => … + am p q * am r s * n) p q r s
  --> n0 : 0 ≤ n
  have cO : S4 k (fun p q r s => dl q s * (XO p r * G p q r s)) ≤ 4 * S2' k fun p r => XO p r * g p r := by
    have := sum_le_sum_of_subset_of_nonneg (range_mono hk) fun q _ _ => oq q
    --> this : (∑ i ∈ range k, S2' k fun p r => XO p r * G p i r i) ≤ ∑ i ∈ range L, S2' k fun p r => XO p r * G p i r i
    have e (s : Finset ℕ) : ∑ q ∈ s, S2' k (fun p r => XO p r * G p q r q) = S2' k fun p r => ∑ q ∈ s, XO p r * G p q r q := by simp only [S2', sum_comm (t := s)]
    rw [e, e] at this; rw [S4.d24]; refine this.trans_eq ?_
    --> this : (S2' k fun p r => ∑ q ∈ range k, XO p r * G p q r q) ≤ S2' k fun p r => ∑ q ∈ range L, XO p r * G p q r q
    --> ⊢ (S2' k fun p r => ∑ q ∈ range L, XO p r * G p q r q) = 4 * S2' k fun p r => XO p r * g p r
    simp only [S2', ← mul_sum, ctr, mul_left_comm _ (4:ℝ)]
  have dg : S2' L (fun p q => (d0/20+d1 p/4+d2 p q) * G p q p q) = d0*n + ∑ p ∈ range k, d1 p * g p p + S2' k fun p q => d2 p q * G p q p q := by
    simp only [S2', add_mul, sum_add_distrib, ← mul_sum, ctr, tr]; congr 1; congr 1
    --> ⊢ d0 / 20 * (4 * (5 * n)) = d0 * n
    · ring
    --> ⊢ ∑ x ∈ range L, d1 x / 4 * (4 * g x x) = ∑ p ∈ range k, d1 p * g p p
    · rw [← sum_subset (range_mono hk) fun p _ hp => by simp [(z p 0 (by simpa using hp)).1]]; congr! 1; /-> a✝ : x✝ ∈ range k  ⊢ d1 x✝ / 4 * (4 * g x✝ x✝) = d1 x✝ * g x✝ x✝ -/ ring
    --> ⊢ ∑ x ∈ range L, ∑ x_1 ∈ range L, d2 x x_1 * G x x_1 x x_1 = ∑ x ∈ range k, ∑ x_1 ∈ range k, d2 x x_1 * G x x_1 x x_1
    · rw [← sum_subset (range_mono hk) fun p _ hp => by simp [z p _ (by simpa using hp)]]
      --> ⊢ ∑ x ∈ range k, … = …
      exact sum_congr rfl fun p _ => (sum_subset (range_mono hk) fun q _ hq => by simp [z q _ (by simpa using hq)]).symm
  have xo : S2' k (fun p r => XO p r * g p r) = S2' k (fun p r => h p r * g p r) - ∑ p ∈ range k, d1 p * g p p +
      (S4 k (fun p q r s => dl p r * ((2*XQ p q r s - XS p q r s - 3*XT p q r s) * g q s)) + S4 k (fun p q r s => dl q s * (2*XQ p q r s * g p r)) -
      S4 k (fun p q r s => dl p s * (XQ p q r s * g q r)) - S4 k (fun p q r s => dl q r * (XQ p q r s * g p s)) + S4 k fun p q r s => am r s * (XS r s p q + XS p q r s) * g p q) := by
    rw [S4.d13, S4.d24, S4.d14, S4.d23]
    --> ⊢ (S2' k fun p r => XO p r * g p r) = … + (((((S2' k fun q s => ∑ k ∈ range k, (2 * XQ k q k s - XS k q k s - 3 * XT k q k s) * g q s) + S2' k fun p r => ∑ k ∈ range k, 2 * XQ p k r k * g p r) - S2' k fun q r => ∑ k ∈ range k, XQ k q r k * g q r) - S2' k fun p s => ∑ k ∈ range k, XQ p k k s * g p s) + …)
    simp +contextual only [eO, S2', S4, S3, add_mul, sub_mul, sum_mul, sum_add_distrib, sum_sub_distrib, mul_assoc, sum_dl]; ring
  have t1 : S4 k (fun p q r s => am r s * XS r s p q * g p q) = S4 k fun p q r s => am p q * XS p q r s * g r s := by rw [S4.c2, S4.c1, S4.c3, S4.c2]
  have t2 : S4 k (fun p q r s => (XS p q r s - XT p q r s) * G q r p s) = S4 k fun p q r s => (XS r p q s - XT r p q s) * G p q r s := by rw [S4.c1, S4.c2]
  have t3 : S4 k (fun p q r s => XT p q r s * G q r s p) = S4 k fun p q r s => XT s p q r * G p q r s := by rw [S4.c1, S4.c2, S4.c3]
  have t4 : S4 k (fun p q r s => XP q p s r * G p q r s) = S4 k fun p q r s => XP p q r s * G p q r s := by rw [S4.ex]; /-> ⊢ (S4 k fun p q r s => XP p q r s * G q p s r) = S4 k fun p q r s => XP p q r s * G p q r s -/ exact S4.cg fun p _ q _ r _ s _ => by rw [ex]
  have t5 := S4.dd (L := k) fun p q r s => d2 p q * G p q r s
  --> t5 : (S4 k fun p q r s => dl p r * (dl q s * (d2 p q * G p q r s))) = S2' k fun p q => d2 p q * G p q p q
  have t6 : S2' k (fun p q => 4*XQ p q p q - 2*XQ p q q p + S2' k fun r s => am p q * am r s * XS p q r s) =
      S4 k fun p q r s => dl p r * (dl q s * (4*XQ p q r s)) - dl p s * (dl q r * (2*XQ p q r s)) + am p q * am r s * XS p q r s := by
    rw [S4.add, S4.sub, S4.dd, S4.c3, S4.dd]; /-> ⊢ … = ((S2' k fun p q => 4 * XQ p q p q) - S2' k fun p q => 2 * XQ p q q p) + S4 k fun p q r s => am p q * am r s * XS p q r s -/ simp only [S2', S4, S3, sum_add_distrib, sum_sub_distrib]
  have c0 := mul_nonpos_of_nonneg_of_nonpos n0 h0
  --> c0 : n * (d0 + S2' k fun p q => 4 * XQ p q p q - 2 * XQ p q q p + S2' k fun r s => am p q * am r s * XS p q r s) ≤ 0
  rw [t6, mul_add, ← S4.mul] at c0
  --> c0 : (n * d0 + S4 k fun a b c d => n * (dl a c * (dl b d * (4 * XQ a b c d)) - dl a d * (dl b c * (2 * XQ a b c d)) + am a b * am c d * XS a b c d)) ≤ 0
  rw [dg]
  --> ⊢ 12 * (d0 * n + ∑ p ∈ range k, d1 p * g p p + S2' k fun p q => d2 p q * G p q p q) ≤ …
  linear_combination (norm := skip) 12*((1/2)*cP + cQ + cS + cT + (1/4)*cO + c0 + xo + t1 + t2 - 2*t3 + (1/2)*t4 - t5)
  have s (f : T4) : S4 k f = ∑ i ∈ range k ×ˢ range k ×ˢ range k ×ˢ range k, f i.1 i.2.1 i.2.2.1 i.2.2.2 := by simp only [sum_product]; /-> ⊢ S4 k f = ∑ x ∈ range k, ∑ x_1 ∈ range k, ∑ x_2 ∈ range k, ∑ x_3 ∈ range k, f x x_1 x_2 x_3 -/ rfl
  simp only [eP]; ring_nf
  simp only [s, sum_mul, ← sum_add_distrib, ← sum_sub_distrib, ← sum_neg_distrib]
  exact (sum_eq_zero fun _ _ => by ring).le
end H7
end

noncomputable section
namespace H7
open Finset
variable {L M : ℕ} {C D : T5 ℝ}
def SS (L : ℕ) (f : T5 ℝ) : ℝ := S5 L fun a b c d e => if a < b ∧ b < c ∧ d < e then f a b c d e else 0
lemma SS.le {f g : T5 ℝ} (h : ∀ a b c d e, a < b → b < c → d < e → f a b c d e ≤ g a b c d e) : SS L f ≤ SS L g :=
  S5.le fun a b c d e => by split_ifs with k; /-> k : a < b ∧ b < c ∧ d < e  ⊢ f a b c d e ≤ g a b c d e -/ exacts [h _ _ _ _ _ k.1 k.2.1 k.2.2, le_rfl]
lemma SS.cg {f g : T5 ℝ} (h : ∀ a b c d e, a < b → b < c → d < e → f a b c d e = g a b c d e) : SS L f = SS L g :=
  S5.cg fun a b c d e => by split_ifs with k; /-> k : a < b ∧ b < c ∧ d < e  ⊢ f a b c d e = g a b c d e -/ exacts [h _ _ _ _ _ k.1 k.2.1 k.2.2, rfl]
lemma SS.add (f g : T5 ℝ) : SS L (fun a b c d e => f a b c d e + g a b c d e) = SS L f + SS L g := by simp only [SS, ite_add_zero, S5.add]
lemma SS.mul (r : ℝ) (f : T5 ℝ) : SS L (fun a b c d e => r * f a b c d e) = r * SS L f := by simp only [SS, ← mul_ite_zero, S5.mul]
lemma SS.all {f : T5 ℝ} (s1 : ∀ a b c d e, f b a c d e = f a b c d e) (s2 : ∀ a b c d e, f a c b d e = f a b c d e)
    (s3 : ∀ a b c d e, f a b c e d = f a b c d e) (z1 : ∀ a c d e, f a a c d e = 0) (z3 : ∀ a b c d, f a b c d d = 0) : S5 L f = 12 * SS L f := by
  have a : S5 L f = 2 * S5 L fun a b c d e => if d < e then f a b c d e else 0 := by
    rw [two_mul]; nth_rw 2 [S5.c4]; rw [← S5.add]; /-> ⊢ S5 L f = S5 L fun a b c d e => (if e < d then f a b c e d else 0) + if d < e then f a b c d e else 0 -/ exact S5.cg fun a b c d e => by have := s3 a b c d e; have := z3 a b c d; clear s1 s2 s3 z1 z3; /-> a b c d e : ℕ;  this✝ : f a b c e d = f a b c d e;  this : f a b c d d = 0  ⊢ f a b c d e = (if e < d then f a b c e d else 0) + if d < e then f a b c d e else 0 -/ grind
  have b := S3.srt3 (L := L) (f := fun a b c => S2' L fun d e => if d < e then f a b c d e else 0) (fun a b c => by simp only [s1 a b]) (fun a b c => by simp only [s2 a b c]) (by simp [z1, S2'])
  --> b : (S3 L fun a b c => S2' L fun d e => if d < e then f a b c d e else 0) = 6 * S3 L fun a b c => if a < b ∧ b < c then S2' L fun d e => if d < e then f a b c d e else 0 else 0
  rw [a, show (12:ℝ) = 2*6 by norm_num, mul_assoc]; congr 1; refine b.trans ?_; congr 1
  --> ⊢ (S3 L fun a b c => if a < b ∧ b < c then S2' L fun d e => if d < e then f a b c d e else 0 else 0) = SS L f
  exact S3.cg fun a b c => by simp only [← and_assoc]; /-> a b c : ℕ  ⊢ (if a < b ∧ b < c then … else 0) = ∑ x ∈ range L, ∑ x_1 ∈ range L, if (a < b ∧ b < c) ∧ x < x_1 then f a b c x x_1 else 0 -/ split_ifs with k <;> simp only [k, S2', and_self, true_and, false_and, if_false, sum_const_zero]
def Dot (L : ℕ) (C D : T5 ℝ) : ℝ := SS L fun a b c d e => C a b c d e * D a b c d e
lemma Dot.all (A : Anti C) (B : Anti D) : S5 L (fun a b c d e => C a b c d e * D a b c d e) = 12 * Dot L C D :=
  SS.all (by intros; rw [A.s1, B.s1, neg_mul_neg]) (by intros; rw [A.s2, B.s2, neg_mul_neg]) (by intros; rw [A.s3, B.s3, neg_mul_neg]) (by simp [A.z1]) (by simp [A.z3])
lemma Dot.symm : Dot L C D = Dot L D C := by simp only [Dot, mul_comm]
def gath (F : ℕ → T5 ℝ) : T5 ℝ := fun a b c d e => F 0 b c e a d + F 0 a c e b d + F 0 a b e c d + F 0 b c d a e + F 0 a c d b e + F 0 a b d c e +
  (1/2) * (F 1 c d e a b + F 1 c d e b a + F 1 b d e a c + F 1 b d e c a + F 1 a d e b c + F 1 a d e c b) + (1/2) * (F 2 a b c d e + F 2 a b c e d)
lemma SK_gath (A : Anti C) (y : ℕ → T5 ℝ) : SK L (fun t u v w => S2' L fun p q => y t u v w p q * vw t C u v w p q) =
    SS L (gath fun t u v w p q => y t u v w p q * vw t C u v w p q) := by
  have K (g : T5 ℝ) : S5 L (fun a b c d e => g a b c d e * C a b c d e) = SS L fun a b c d e =>
      let f := fun a b c => g a b c d e * C a b c d e + g a b c e d * C a b c e d; f a b c + f b a c + f a c b + f b c a + f c a b + f c b a := by
    apply mul_left_cancel₀ (show (12:ℝ) ≠ 0 by simp)
    --> ⊢ (12 * S5 L …) = 12 * …
    rw [← SS.all (by intros; ring) (by intros; ring) (by intros; ring) (by simp [A.z1, A.z2, A.z4]) (by simp [A.z3])]
    --> ⊢ (12 * S5 L fun a b c d e => g a b c d e * C a b c d e) = S5 L fun a b c d e => let f := fun a b c => g a b c d e * C a b c d e + g a b c e d * C a b c e d; f a b c + f b a c + f a c b + f b c a + f c a b + f c b a
    have a := S3.six (L := L) fun a b c => S2' L fun d e => g a b c d e * C a b c d e + g a b c e d * C a b c e d
    simp only [S2', ← sum_add_distrib] at a
    refine .trans ?_ a
    --> ⊢ … = 6 * S3 L fun a b c => ∑ x ∈ range L, ∑ x_1 ∈ range L, (g a b c x x_1 * C a b c x x_1 + g a b c x_1 x * C a b c x_1 x)
    change _ = 6 * S5 L _; rw [S5.add]; /-> ⊢ … = 6 * ((S5 L fun a b c d e => g a b c d e * C a b c d e) + S5 L fun a b c d e => g a b c e d * C a b c e d) -/ linarith [S5.c4 (L := L) fun a b c d e => g a b c d e * C a b c d e]
  have e (t) : S3 L (fun u v w => if Srt t u v w then S2' L fun p q => y t u v w p q * vw t C u v w p q else 0) =
      S5 L fun u v w p q => (if Srt t u v w then y t u v w p q else 0) * vw t C u v w p q := S3.cg fun u v w => by split_ifs with k <;> simp only [k, S2'] <;> simp [k]
  have r0 (f : T5 ℝ) : S5 L f = S5 L fun p u v q w => f u v w p q := by rw [S5.c3, S5.c2, S5.c1, S5.c4]
  have r1 (f : T5 ℝ) : S5 L f = S5 L fun p q u v w => f u v w p q := by rw [S5.c3, S5.c2, S5.c1, S5.c4, S5.c3, S5.c2]
  simp only [SK, sum_range_succ, sum_range_zero, zero_add]
  --> ⊢ (((wt 0 * S3 L fun u v w => if Srt 0 u v w then S2' L fun p q => y 0 u v w p q * vw 0 C u v w p q else 0) + wt 1 * S3 L fun u v w => if Srt 1 u v w then S2' L fun p q => y 1 u v w p q * vw 1 C u v w p q else 0) + wt 2 * S3 L fun u v w => if Srt 2 u v w then S2' L fun p q => y 2 u v w p q * vw 2 C u v w p q else 0) = …
  rw [(e 0).trans ((r0 _).trans (K _)), (e 1).trans ((r1 _).trans (K _)), (e 2).trans (K _)]
  simp only [← SS.mul, ← SS.add]
  refine SS.cg fun a b c d e h1 h2 h3 => ?_
  --> a b c d e : ℕ;  h1 : a < b;  h2 : b < c;  h3 : d < e  ⊢ (long)
  have h4 := h1.trans h2
  --> h4 : a < c  ⊢ (long)
  simp [gath, vw, wt, Srt, h1, h2, h3, h4, h1.not_gt, h2.not_gt, h3.not_gt, h4.not_gt]; ring
def as2 (g : T5 ℝ) : T5 ℝ := fun a b c d e => if d < e then g a b c d e else if e < d then -g a b c e d else 0
def AS (g : T5 ℝ) : T5 ℝ := fun a b c d e => if a < b ∧ b < c then as2 g a b c d e else if b < a ∧ a < c then -as2 g b a c d e else
  if a < c ∧ c < b then -as2 g a c b d e else if b < c ∧ c < a then as2 g b c a d e else if c < a ∧ a < b then as2 g c a b d e else
  if c < b ∧ b < a then -as2 g c b a d e else 0
lemma AS_anti (g) : Anti (AS g) := by
  refine ⟨fun a b c d e => ?_, fun a b c d e => ?_, fun a b c d e => ?_⟩ <;> unfold AS
  --> a b c d e : ℕ  ⊢ (long)
  · split_ifs <;> first | omega | simp
  --> a b c d e : ℕ  ⊢ (long)
  · split_ifs <;> first | omega | simp
  --> a b c d e : ℕ  ⊢ (long)
  · have k (a b c) : as2 g a b c e d = -as2 g a b c d e := by unfold as2; /-> ⊢ (if e < d then g a b c e d else if d < e then -g a b c d e else 0) = -if d < e then g a b c d e else if e < d then -g a b c e d else 0 -/ split_ifs <;> first | omega | simp
    split_ifs <;> simp [k]
lemma AS_srt (g) {a b c d e} (h1 : a < b) (h2 : b < c) (h3 : d < e) : AS g a b c d e = g a b c d e := by simp [AS, as2, *]
lemma Anti.supp (A : Anti C) (P : ℕ → ℕ → ℕ → ℕ → ℕ → Prop) (h : ∀ a b c d e, a < b → b < c → d < e → C a b c d e ≠ 0 →
    let Q := fun a b c => P a b c d e ∧ P a b c e d; Q a b c ∧ Q b a c ∧ Q a c b ∧ Q b c a ∧ Q c a b ∧ Q c b a) (a b c d e) (n : C a b c d e ≠ 0) : P a b c d e := by
  have k (a b c) (h1 : a < b) (h2 : b < c) (n : C a b c d e ≠ 0) : P a b c d e ∧ P b a c d e ∧ P a c b d e ∧ P b c a d e ∧ P c a b d e ∧ P c b a d e := by
    rcases lt_trichotomy d e with l | rfl | l
    --> l : d < e
    · have := h a b c d e h1 h2 l n; simp only at this; /-> this : (P a b c d e ∧ P a b c e d) ∧ (P b a c d e ∧ P b a c e d) ∧ (P a c b d e ∧ P a c b e d) ∧ (P b c a d e ∧ P b c a e d) ∧ (P c a b d e ∧ P c a b e d) ∧ P c b a d e ∧ P c b a e d -/ tauto
    --> n✝ : C a✝ b✝ c✝ d d ≠ 0;  n : C a b c d d ≠ 0
    --> ⊢ P a b c d d ∧ P b a c d d ∧ P a c b d d ∧ P b c a d d ∧ P c a b d d ∧ P c b a d d
    · exact absurd (A.z3 ..) n
    --> l : e < d
    · have := h a b c e d h1 h2 l (by rwa [A.s3, neg_ne_zero]); simp only at this; /-> this : (P a b c e d ∧ P a b c d e) ∧ (P b a c e d ∧ P b a c d e) ∧ (P a c b e d ∧ P a c b d e) ∧ (P b c a e d ∧ P b c a d e) ∧ (P c a b e d ∧ P c a b d e) ∧ P c b a e d ∧ P c b a d e -/ tauto
  have n1 : a ≠ b := by rintro rfl; /-> n : C a a c d e ≠ 0  ⊢ False -/ exact n (A.z1 ..)
  have n2 : b ≠ c := by rintro rfl; /-> n : C a b b d e ≠ 0  ⊢ False -/ exact n (A.z2 ..)
  have n3 : a ≠ c := by rintro rfl; /-> n : C a b a d e ≠ 0;  n2 : b ≠ a  ⊢ False -/ exact n (A.z4 ..)
  have s {a b c} (n : C a b c d e ≠ 0) : C b a c d e ≠ 0 := by rwa [A.s1, neg_ne_zero]
  have t {a b c} (n : C a b c d e ≠ 0) : C a c b d e ≠ 0 := by rwa [A.s2, neg_ne_zero]
  obtain l | l | l | l | l | l : (a<b∧b<c)∨(b<a∧a<c)∨(a<c∧c<b)∨(b<c∧c<a)∨(c<a∧a<b)∨(c<b∧b<a) := by omega
  exacts [(k _ _ _ l.1 l.2 n).1, (k _ _ _ l.1 l.2 (s n)).2.1, (k _ _ _ l.1 l.2 (t n)).2.2.1, (k _ _ _ l.1 l.2 (t (s n))).2.2.2.2.1,
    (k _ _ _ l.1 l.2 (s (t n))).2.2.2.1, (k _ _ _ l.1 l.2 (s (t (s n)))).2.2.2.2.2]
structure Dets where
  (M nX : ℕ) (xd : ℕ → ℕ → ℕ) (xv : ℕ → ℝ) (find : T5 ℕ)
  ok : ∀ e < nX, xd 0 e < xd 1 e ∧ xd 1 e < xd 2 e ∧ xd 2 e < M ∧ xd 3 e < xd 4 e ∧ xd 4 e < M ∧ find (xd 0 e) (xd 1 e) (xd 2 e) (xd 3 e) (xd 4 e) = e
namespace Dets
variable (x : Dets)
def xs : T5 ℝ := fun a b c d e => let i := x.find a b c d e; if i < x.nX ∧ x.xd 4 i = e ∧ x.xd 3 i = d ∧ x.xd 2 i = c ∧ x.xd 1 i = b ∧ x.xd 0 i = a then x.xv i else 0
def X := AS x.xs
def ev {B : Type} (f : T5 B) (e : ℕ) : B := f (x.xd 0 e) (x.xd 1 e) (x.xd 2 e) (x.xd 3 e) (x.xd 4 e)
lemma anti : Anti x.X := AS_anti _
lemma srt (P : T5 Prop) (h : ∀ e < x.nX, x.ev P e) {a b c d e} (h1 : a < b) (h2 : b < c) (h3 : d < e) (n : x.X a b c d e ≠ 0) : P a b c d e := by
  rw [X, AS_srt _ h1 h2 h3] at n
  --> n : x.xs a b c d e ≠ 0
  obtain ⟨l, k⟩ := (ite_ne_right_iff.1 n).1
  --> l : x.find a b c d e < x.nX
  --> k : x.xd 4 (x.find a b c d e) = e ∧ x.xd 3 (x.find a b c d e) = d ∧ x.xd 2 (x.find a b c d e) = c ∧ x.xd 1 (x.find a b c d e) = b ∧ x.xd 0 (x.find a b c d e) = a
  simpa only [ev, k] using h _ l
lemma bd (a b c d e) : x.X a b c d e ≠ 0 → a < x.M ∧ b < x.M ∧ c < x.M ∧ d < x.M ∧ e < x.M :=
  x.anti.supp (fun a b c d e => a < x.M ∧ b < x.M ∧ c < x.M ∧ d < x.M ∧ e < x.M) (fun a b c d e h1 h2 h3 n => by
    --> ⊢ have Q := fun a b c => (a < x.M ∧ b < x.M ∧ c < x.M ∧ d < x.M ∧ e < x.M) ∧ a < x.M ∧ b < x.M ∧ c < x.M ∧ e < x.M ∧ d < x.M; Q a b c ∧ Q b a c ∧ Q a c b ∧ Q b c a ∧ Q c a b ∧ Q c b a
    have := x.srt (fun _ _ c _ e => c < x.M ∧ e < x.M) (fun e he => by have := x.ok e he; simp only [ev]; omega) h1 h2 h3 n
    --> this : c < x.M ∧ e < x.M
    have a1 : a < x.M := by omega
    have a2 : b < x.M := by omega
    have a3 : d < x.M := by omega
    simp [a1, a2, a3, this]) a b c d e
lemma dot (hL : x.M ≤ L) (f) : Dot L x.X f = ∑ e ∈ range x.nX, x.xv e * x.ev f e := by
  have s (f : T5 ℝ) : S5 L f = ∑ i ∈ range L ×ˢ range L ×ˢ range L ×ˢ range L ×ˢ range L, f i.1 i.2.1 i.2.2.1 i.2.2.2.1 i.2.2.2.2 := by simp only [sum_product]; /-> ⊢ S5 L f = ∑ x ∈ range L, ∑ x_1 ∈ range L, ∑ x_2 ∈ range L, ∑ x_3 ∈ range L, ∑ x_4 ∈ range L, f x x_1 x_2 x_3 x_4 -/ rfl
  rw [Dot, SS, s]; symm
  --> ⊢ ∑ e ∈ range x.nX, x.xv e * x.ev f e = ∑ i ∈ range L ×ˢ range L ×ˢ range L ×ˢ range L ×ˢ range L, if i.1 < i.2.1 ∧ i.2.1 < i.2.2.1 ∧ i.2.2.2.1 < i.2.2.2.2 then x.X i.1 i.2.1 i.2.2.1 i.2.2.2.1 i.2.2.2.2 * f i.1 i.2.1 i.2.2.1 i.2.2.2.1 i.2.2.2.2 else 0
  refine sum_of_injOn (x.ev fun a b c d e => (a,b,c,d,e)) (fun e he f hf k => ?_) (fun e he => ?_) (fun i _ k => ?_) fun e he => ?_
  --> e : ℕ;  he : e ∈ ↑(range x.nX);  f : ℕ;  hf : f ∈ ↑(range x.nX)
  --> k : x.ev (fun a b c d e => (a, b, c, d, e)) e = x.ev (fun a b c d e => (a, b, c, d, e)) f  ⊢ e = f
  · simp only [ev, Prod.mk.injEq] at k
    --> k : x.xd 0 e = x.xd 0 f ∧ x.xd 1 e = x.xd 1 f ∧ x.xd 2 e = x.xd 2 f ∧ x.xd 3 e = x.xd 3 f ∧ x.xd 4 e = x.xd 4 f
    rw [← (x.ok e (by simpa using he)).2.2.2.2.2]; /-> ⊢ x.find (x.xd 0 e) (x.xd 1 e) (x.xd 2 e) (x.xd 3 e) (x.xd 4 e) = f -/ simp only [k, x.ok f (by simpa using hf)]
  --> e : ℕ;  he : e ∈ ↑(range x.nX)
  --> ⊢ x.ev (fun a b c d e => (a, b, c, d, e)) e ∈ ↑(range L ×ˢ range L ×ˢ range L ×ˢ range L ×ˢ range L)
  · have := x.ok e (by simpa using he); simp [ev]; /-> this : x.xd 0 e < x.xd 1 e ∧ x.xd 1 e < x.xd 2 e ∧ x.xd 2 e < x.M ∧ x.xd 3 e < x.xd 4 e ∧ x.xd 4 e < x.M ∧ x.find (x.xd 0 e) (x.xd 1 e) (x.xd 2 e) (x.xd 3 e) (x.xd 4 e) = e  ⊢ x.xd 0 e < L ∧ x.xd 1 e < L ∧ x.xd 2 e < L ∧ x.xd 3 e < L ∧ x.xd 4 e < L -/ omega
  --> i : ℕ × ℕ × ℕ × ℕ × ℕ;  x✝ : i ∈ range L ×ˢ range L ×ˢ range L ×ˢ range L ×ˢ range L
  --> k : i ∉ (x.ev fun a b c d e => (a, b, c, d, e)) '' ↑(range x.nX)  ⊢ (if … then … else 0) = 0
  · contrapose! k
    --> k : (if i.1 < i.2.1 ∧ i.2.1 < i.2.2.1 ∧ i.2.2.2.1 < i.2.2.2.2 then x.X i.1 i.2.1 i.2.2.1 i.2.2.2.1 i.2.2.2.2 * f i.1 i.2.1 i.2.2.1 i.2.2.2.1 i.2.2.2.2 else 0) ≠ 0
    --> ⊢ i ∈ (x.ev fun a b c d e => (a, b, c, d, e)) '' ↑(range x.nX)
    obtain ⟨⟨h1, h2, h3⟩, n⟩ := ite_ne_right_iff.1 k
    --> n : x.X i.1 i.2.1 i.2.2.1 i.2.2.2.1 i.2.2.2.2 * f i.1 i.2.1 i.2.2.1 i.2.2.2.1 i.2.2.2.2 ≠ 0
    --> h1 : i.1 < i.2.1;  h2 : i.2.1 < i.2.2.1;  h3 : i.2.2.2.1 < i.2.2.2.2
    exact x.srt (fun a b c d e => (a,b,c,d,e) ∈ _) (fun e he => Set.mem_image_of_mem (x.ev fun a b c d e => (a,b,c,d,e)) (by simpa)) h1 h2 h3 (left_ne_zero_of_mul n)
  --> e : ℕ;  he : e ∈ range x.nX  ⊢ (long)
  · have k := x.ok e (mem_range.1 he); /-> k : x.xd 0 e < x.xd 1 e ∧ x.xd 1 e < x.xd 2 e ∧ x.xd 2 e < x.M ∧ x.xd 3 e < x.xd 4 e ∧ x.xd 4 e < x.M ∧ x.find (x.xd 0 e) (x.xd 1 e) (x.xd 2 e) (x.xd 3 e) (x.xd 4 e) = e  ⊢ (long) -/ simp [ev, k, X, AS_srt, xs, mem_range.1 he]
end Dets
structure Rows where
  (nR : ℕ) (rk ep eq : ℕ → ℕ → ℕ) (rl ro er : ℕ → ℕ) (rowof : ℕ → ℕ → ℕ → ℕ → ℕ) (pos : ℕ → ℕ → ℕ → ℕ)
namespace Rows
variable (R : Rows)
def has (t u v w p q : ℕ) : ℕ := let r := R.rowof t u v w
  if r < R.nR ∧ R.rk r 3 = w ∧ R.rk r 2 = v ∧ R.rk r 1 = u ∧ R.rk r 0 = t ∧ R.pos r p q < R.rl r ∧ R.ep r (R.pos r p q) = p ∧ R.eq r (R.pos r p q) = q then 1 else 0
def need (m t u v w p q : ℕ) : ℕ := if m ≤ max p q ∨ R.has t u v w p q = 1 ∧ (t = 0 ∨ R.has t u v w q p = 1) then 1 else 0
def cov (m a b c d e : ℕ) : ℕ := if R.need m 0 b c e a d = 1 ∧ R.need m 0 a c e b d = 1 ∧ R.need m 0 a b e c d = 1 ∧ R.need m 0 b c d a e = 1 ∧ R.need m 0 a c d b e = 1 ∧
  R.need m 0 a b d c e = 1 ∧ R.need m 1 c d e a b = 1 ∧ R.need m 1 b d e a c = 1 ∧ R.need m 1 a d e b c = 1 ∧ R.need m 2 a b c d e = 1 then 1 else 0
def Ok (M : ℕ) : Prop := ∀ r < R.nR, R.rk r 0 < 3 ∧ R.rk r 1 < M ∧ R.rk r 2 < M ∧ R.rk r 3 < M ∧ (R.rk r 0 = 1 ∨ R.rk r 1 < R.rk r 2) ∧ (R.rk r 0 = 0 ∨ R.rk r 2 < R.rk r 3) ∧
  R.rowof (R.rk r 0) (R.rk r 1) (R.rk r 2) (R.rk r 3) = r ∧ ∀ i < R.rl r, R.ep r i < M ∧ R.eq r i < M ∧ R.pos r (R.ep r i) (R.eq r i) = i ∧ R.er (R.ro r + i) = r
def ev {B : Type} (f : ℕ → ℕ → ℕ → ℕ → B) (r : ℕ) : B := f (R.rk r 0) (R.rk r 1) (R.rk r 2) (R.rk r 3)
abbrev Is (r t u v w : ℕ) : Prop := r < R.nR ∧ R.rk r 3 = w ∧ R.rk r 2 = v ∧ R.rk r 1 = u ∧ R.rk r 0 = t
abbrev In (r p q : ℕ) : Prop := R.pos r p q < R.rl r ∧ R.ep r (R.pos r p q) = p ∧ R.eq r (R.pos r p q) = q
def onK (f : ℕ → ℝ) (t u v w : ℕ) : ℝ := if R.Is (R.rowof t u v w) t u v w then f (R.rowof t u v w) else 0
def onP (r : ℕ) (f : ℕ → ℝ) (p q : ℕ) : ℝ := if R.In r p q then f (R.pos r p q) else 0
def yl (y : ℕ → ℕ → ℝ) (t u v w p q : ℕ) : ℝ := if R.has t u v w p q = 1 then y (R.rowof t u v w) (R.pos (R.rowof t u v w) p q) else 0
lemma has_iff {t u v w p q} : R.has t u v w p q = 1 ↔ R.Is (R.rowof t u v w) t u v w ∧ R.In (R.rowof t u v w) p q := by
  simp only [has, ite_eq_left_iff, zero_ne_one, imp_false, not_not, Is, In, and_assoc]
lemma yl_eq (y t u v w p q) : R.yl y t u v w p q = R.onK (fun r => R.onP r (y r) p q) t u v w := by
  unfold yl onK onP; simp only [has_iff]; /-> ⊢ (if R.Is (R.rowof t u v w) t u v w ∧ R.In (R.rowof t u v w) p q then y (R.rowof t u v w) (R.pos (R.rowof t u v w) p q) else 0) = if R.Is (R.rowof t u v w) t u v w then if R.In (R.rowof t u v w) p q then y (R.rowof t u v w) (R.pos (R.rowof t u v w) p q) else 0 else 0 -/ exact ite_and ..
variable {R} (o : R.Ok M) (hL : M ≤ L)
include o
lemma yl_out (y) {t u v w p q} (h : M ≤ u ∨ M ≤ v ∨ M ≤ w ∨ M ≤ p ∨ M ≤ q) : R.yl y t u v w p q = 0 := if_neg fun k => by
  --> ⊢ False
  obtain ⟨a, b⟩ := R.has_iff.1 k
  --> a : R.Is (R.rowof t u v w) t u v w;  b : R.In (R.rowof t u v w) p q
  obtain ⟨_, _, _, _, -, -, -, c⟩ := o _ a.1
  --> left✝³ : R.rk (R.rowof t u v w) 0 < 3;  left✝² : R.rk (R.rowof t u v w) 1 < M
  --> left✝¹ : R.rk (R.rowof t u v w) 2 < M;  left✝ : R.rk (R.rowof t u v w) 3 < M
  --> c : ∀ i < R.rl (R.rowof t u v w), R.ep (R.rowof t u v w) i < M ∧ R.eq (R.rowof t u v w) i < M ∧ R.pos (R.rowof t u v w) (R.ep (R.rowof t u v w) i) (R.eq (R.rowof t u v w) i) = i ∧ R.er (R.ro (R.rowof t u v w) + i) = R.rowof t u v w
  have := c _ b.1; unfold Is In at *; omega
include hL
lemma sumP {r} (hr : r < R.nR) {A : Type} [AddCommMonoid A] (f : ℕ → ℕ → A) (z : ∀ p < L, ∀ q < L, ¬R.In r p q → f p q = 0) :
    ∑ p ∈ range L, ∑ q ∈ range L, f p q = ∑ i ∈ range (R.rl r), f (R.ep r i) (R.eq r i) := by
  have k := (o r hr).2.2.2.2.2.2.2
  --> k : ∀ i < R.rl r, R.ep r i < M ∧ R.eq r i < M ∧ R.pos r (R.ep r i) (R.eq r i) = i ∧ R.er (R.ro r + i) = r
  rw [← sum_product']; symm
  --> ⊢ ∑ i ∈ range (R.rl r), f (R.ep r i) (R.eq r i) = ∑ x ∈ range L ×ˢ range L, f x.1 x.2
  refine sum_of_injOn (fun i => (R.ep r i, R.eq r i)) (fun i hi j hj e => ?_) (fun i hi => ?_) (fun i hi e => ?_) fun _ _ => rfl
  --> i : ℕ;  hi : i ∈ ↑(range (R.rl r));  j : ℕ;  hj : j ∈ ↑(range (R.rl r))
  --> e : (fun i => (R.ep r i, R.eq r i)) i = (fun i => (R.ep r i, R.eq r i)) j  ⊢ i = j
  · simp only [Prod.mk.injEq] at e
    --> e : R.ep r i = R.ep r j ∧ R.eq r i = R.eq r j
    rw [← (k i (by simpa using hi)).2.2.1]; /-> ⊢ R.pos r (R.ep r i) (R.eq r i) = j -/ simp only [e, k j (by simpa using hj)]
  --> i : ℕ;  hi : i ∈ ↑(range (R.rl r))  ⊢ (fun i => (R.ep r i, R.eq r i)) i ∈ ↑(range L ×ˢ range L)
  · have := k i (by simpa using hi); simp; /-> this : R.ep r i < M ∧ R.eq r i < M ∧ R.pos r (R.ep r i) (R.eq r i) = i ∧ R.er (R.ro r + i) = r  ⊢ R.ep r i < L ∧ R.eq r i < L -/ omega
  --> i : ℕ × ℕ;  hi : i ∈ range L ×ˢ range L;  e : i ∉ (fun i => (R.ep r i, R.eq r i)) '' ↑(range (R.rl r))
  --> ⊢ f i.1 i.2 = 0
  · simp only [mem_product, mem_range] at hi; /-> hi : i.1 < L ∧ i.2 < L -/ exact z _ hi.1 _ hi.2 fun h => e ⟨_, mem_range.2 h.1, Prod.ext h.2.1 h.2.2⟩
lemma sum_onP {r} (hr : r < R.nR) {A : Type} [AddCommMonoid A] [Module ℝ A] (y) (f : ℕ → ℕ → A) :
    ∑ p ∈ range L, ∑ q ∈ range L, R.onP r y p q • f p q = ∑ i ∈ range (R.rl r), y i • f (R.ep r i) (R.eq r i) := by
  rw [sumP o hL hr _ fun p _ q _ h => by rw [onP, if_neg h, zero_smul]]
  --> ⊢ ∑ i ∈ range (R.rl r), R.onP r y (R.ep r i) (R.eq r i) • f (R.ep r i) (R.eq r i) = …
  exact sum_congr rfl fun i hi => by simp [onP, In, (o r hr).2.2.2.2.2.2.2 i (mem_range.1 hi), mem_range.1 hi]
lemma sumK (f : T4) (z : ∀ t u v w, t < 3 → Srt t u v w → ¬R.Is (R.rowof t u v w) t u v w → f t u v w = 0) :
    SK L f = ∑ r ∈ range R.nR, wt (R.rk r 0) * R.ev f r := by
  have s : SK L f = ∑ i ∈ range 3 ×ˢ range L ×ˢ range L ×ˢ range L, wt i.1 * if Srt i.1 i.2.1 i.2.2.1 i.2.2.2 then f i.1 i.2.1 i.2.2.1 i.2.2.2 else 0 := by
    simp only [sum_product, SK, S3, mul_sum]
  rw [s]; symm
  --> ⊢ … = ∑ i ∈ range 3 ×ˢ range L ×ˢ range L ×ˢ range L, wt i.1 * if Srt i.1 i.2.1 i.2.2.1 i.2.2.2 then f i.1 i.2.1 i.2.2.1 i.2.2.2 else 0
  refine sum_of_injOn (R.ev fun a b c d => (a,b,c,d)) (fun i hi j hj e => ?_) (fun i hi => ?_) (fun i hi e => ?_) fun r hr => ?_
  --> i : ℕ;  hi : i ∈ ↑(range R.nR);  j : ℕ;  hj : j ∈ ↑(range R.nR)
  --> e : R.ev (fun a b c d => (a, b, c, d)) i = R.ev (fun a b c d => (a, b, c, d)) j  ⊢ i = j
  · simp only [ev, Prod.mk.injEq] at e
    --> e : R.rk i 0 = R.rk j 0 ∧ R.rk i 1 = R.rk j 1 ∧ R.rk i 2 = R.rk j 2 ∧ R.rk i 3 = R.rk j 3
    rw [← (o i (by simpa using hi)).2.2.2.2.2.2.1]; /-> ⊢ R.rowof (R.rk i 0) (R.rk i 1) (R.rk i 2) (R.rk i 3) = j -/ simp only [e, o j (by simpa using hj)]
  --> i : ℕ;  hi : i ∈ ↑(range R.nR)
  --> ⊢ R.ev (fun a b c d => (a, b, c, d)) i ∈ ↑(range 3 ×ˢ range L ×ˢ range L ×ˢ range L)
  · have := o i (by simpa using hi); simp [ev]; /-> this : R.rk i 0 < 3 ∧ R.rk i 1 < M ∧ R.rk i 2 < M ∧ R.rk i 3 < M ∧ (R.rk i 0 = 1 ∨ R.rk i 1 < R.rk i 2) ∧ (R.rk i 0 = 0 ∨ R.rk i 2 < R.rk i 3) ∧ R.rowof (R.rk i 0) (R.rk i 1) (R.rk i 2) (R.rk i 3) = i ∧ ∀ i_1 < R.rl i, R.ep i i_1 < M ∧ R.eq i i_1 < M ∧ R.pos i (R.ep i i_1) (R.eq i i_1) = i_1 ∧ R.er (R.ro i + i_1) = i  ⊢ R.rk i 0 < 3 ∧ R.rk i 1 < L ∧ R.rk i 2 < L ∧ R.rk i 3 < L -/ omega
  --> i : ℕ × ℕ × ℕ × ℕ;  hi : i ∈ range 3 ×ˢ range L ×ˢ range L ×ˢ range L
  --> e : i ∉ (R.ev fun a b c d => (a, b, c, d)) '' ↑(range R.nR)
  --> ⊢ (wt i.1 * if Srt i.1 i.2.1 i.2.2.1 i.2.2.2 then f i.1 i.2.1 i.2.2.1 i.2.2.2 else 0) = 0
  · split_ifs with k
    --> k : Srt i.1 i.2.1 i.2.2.1 i.2.2.2  ⊢ wt i.1 * f i.1 i.2.1 i.2.2.1 i.2.2.2 = 0
    · rw [z _ _ _ _ (mem_range.1 (mem_product.1 hi).1) k fun h => e ⟨_, mem_range.2 h.1, by simp only [ev, h.2]⟩, mul_zero]
    --> k : ¬Srt i.1 i.2.1 i.2.2.1 i.2.2.2  ⊢ wt i.1 * 0 = 0
    · simp
  --> r : ℕ;  hr : r ∈ range R.nR  ⊢ (long)
  · have k := o r (mem_range.1 hr); /-> k : R.rk r 0 < 3 ∧ R.rk r 1 < M ∧ R.rk r 2 < M ∧ R.rk r 3 < M ∧ (R.rk r 0 = 1 ∨ R.rk r 1 < R.rk r 2) ∧ (R.rk r 0 = 0 ∨ R.rk r 2 < R.rk r 3) ∧ R.rowof (R.rk r 0) (R.rk r 1) (R.rk r 2) (R.rk r 3) = r ∧ ∀ i < R.rl r, R.ep r i < M ∧ R.eq r i < M ∧ R.pos r (R.ep r i) (R.eq r i) = i ∧ R.er (R.ro r + i) = r  ⊢ (long) -/ simp [ev, Srt, k]
lemma sum_onK (f) : SK L (R.onK f) = ∑ r ∈ range R.nR, wt (R.rk r 0) * f r := by
  rw [sumK o hL (R.onK f) fun _ _ _ _ _ _ h => if_neg h]
  --> ⊢ ∑ r ∈ range R.nR, wt (R.rk r 0) * R.ev (R.onK f) r = ∑ r ∈ range R.nR, wt (R.rk r 0) * f r
  exact sum_congr rfl fun r hr => by simp [ev, onK, Is, o r (mem_range.1 hr), mem_range.1 hr]
lemma sum_yl (y) (f : ℕ → T5 ℝ) : SK L (fun t u v w => S2' L fun p q => R.yl y t u v w p q * f t u v w p q) =
    ∑ r ∈ range R.nR, wt (R.rk r 0) * ∑ i ∈ range (R.rl r), y r i * R.ev f r (R.ep r i) (R.eq r i) := by
  rw [← sum_onK o hL]; congr 1; ext t u v w
  --> t u v w : ℕ  ⊢ (S2' L …) = R.onK (fun r => …) t u v w
  simp only [yl_eq, onK]; split_ifs with k
  --> k : R.Is (R.rowof t u v w) t u v w
  --> ⊢ (S2' L fun p q => R.onP (R.rowof t u v w) (y (R.rowof t u v w)) p q * f t u v w p q) = ∑ i ∈ range (R.rl (R.rowof t u v w)), y (R.rowof t u v w) i * R.ev f (R.rowof t u v w) (R.ep (R.rowof t u v w) i) (R.eq (R.rowof t u v w) i)
  · simp only [ev, k.2]; /-> ⊢ … = ∑ x ∈ range (R.rl (R.rowof t u v w)), y (R.rowof t u v w) x * f t u v w (R.ep (R.rowof t u v w) x) (R.eq (R.rowof t u v w) x) -/ exact sum_onP o hL k.1 _ _
  --> k : ¬R.Is (R.rowof t u v w) t u v w  ⊢ (S2' L fun p q => 0 * f t u v w p q) = 0
  · simp [S2']
omit o hL
lemma cover (x : Dets) {m} (h : ∀ e < x.nX, x.ev (R.cov m) e = 1) {t u v w p q} (ht : t < 3) (s : Srt t u v w) (hp : p < m) (hq : q < m)
    (n : vw t x.X u v w p q ≠ 0) : R.has t u v w p q = 1 := by
  let H t u v w p q := Srt t u v w → p < m → q < m → R.has t u v w p q = 1
  have N {t u v w p q} (k : R.need m t u v w p q = 1) : H t u v w p q ∧ (t ≠ 0 → H t u v w q p) := by
    simp only [need, ite_eq_left_iff, zero_ne_one, imp_false, not_not] at k
    --> k : m ≤ max p q ∨ R.has t u v w p q = 1 ∧ (t = 0 ∨ R.has t u v w q p = 1)
    exact ⟨fun _ _ _ => by omega, fun _ _ _ _ => by omega⟩
  have := x.anti.supp (fun a b c d e => H 0 b c e a d ∧ H 1 c d e a b ∧ H 2 a b c d e) fun a b c d e h1 h2 h3 n => by
    --> a b c d e : ℕ;  h1 : a < b;  h2 : b < c;  h3 : d < e;  n : x.X a b c d e ≠ 0
    --> ⊢ have Q := fun a b c => (H 0 b c e a d ∧ H 1 c d e a b ∧ H 2 a b c d e) ∧ H 0 b c d a e ∧ H 1 c e d a b ∧ H 2 a b c e d; Q a b c ∧ Q b a c ∧ Q a c b ∧ Q b c a ∧ Q c a b ∧ Q c b a
    have k := x.srt (fun a b c d e => R.cov m a b c d e = 1) h h1 h2 h3 n
    --> k : R.cov m a b c d e = 1
    simp only [cov, ite_eq_left_iff, zero_ne_one, imp_false, not_not] at k
    --> k : R.need m 0 b c e a d = 1 ∧ R.need m 0 a c e b d = 1 ∧ R.need m 0 a b e c d = 1 ∧ R.need m 0 b c d a e = 1 ∧ R.need m 0 a c d b e = 1 ∧ R.need m 0 a b d c e = 1 ∧ R.need m 1 c d e a b = 1 ∧ R.need m 1 b d e a c = 1 ∧ R.need m 1 a d e b c = 1 ∧ R.need m 2 a b c d e = 1
    obtain ⟨k0, k1, k2, k3, k4, k5, k6, k7, k8, k9⟩ := k
    --> k0 : R.need m 0 b c e a d = 1;  k1 : R.need m 0 a c e b d = 1;  k2 : R.need m 0 a b e c d = 1
    --> k3 : R.need m 0 b c d a e = 1;  k4 : R.need m 0 a c d b e = 1;  k5 : R.need m 0 a b d c e = 1
    --> k6 : R.need m 1 c d e a b = 1;  k7 : R.need m 1 b d e a c = 1;  k8 : R.need m 1 a d e b c = 1
    --> k9 : R.need m 2 a b c d e = 1
    simp only [(N k0).1, (N k1).1, (N k2).1, (N k3).1, (N k4).1, (N k5).1, (N k6).1, (N k7).1, (N k8).1, (N k9).1, (N k6).2 (by simp), (N k7).2 (by simp), (N k8).2 (by simp), (N k9).2 (by simp), true_and, and_true]
    --> ⊢ H 1 c e d a b ∧ (H 2 b a c d e ∧ H 1 c e d b a ∧ H 2 b a c e d) ∧ ((H 0 c b e a d ∧ H 2 a c b d e) ∧ H 0 c b d a e ∧ H 1 b e d a c ∧ H 2 a c b e d) ∧ ((H 0 c a e b d ∧ H 2 b c a d e) ∧ H 0 c a d b e ∧ H 1 a e d b c ∧ H 2 b c a e d) ∧ (H 2 c a b d e ∧ H 1 b e d c a ∧ H 2 c a b e d) ∧ (H 0 b a e c d ∧ H 2 c b a d e) ∧ H 0 b a d c e ∧ H 1 a e d c b ∧ H 2 c b a e d
    clear * - h1 h2 h3
    and_intros <;> intro s <;> exfalso <;> unfold Srt at s <;> omega
  --> this : ∀ (a b c d e : ℕ), x.X a b c d e ≠ 0 → H 0 b c e a d ∧ H 1 c d e a b ∧ H 2 a b c d e
  interval_cases t
  --> ht : 0 < 3;  s : Srt 0 u v w;  n : vw 0 x.X u v w p q ≠ 0  ⊢ R.has 0 u v w p q = 1
  exacts [(this _ _ _ _ _ n).1 s hp hq, (this _ _ _ _ _ n).2.1 s hp hq, (this _ _ _ _ _ n).2.2 s hp hq]
end Rows
def hop (nn : ℕ → ℕ) (nb : ℕ → ℕ → ℕ) (hv : ℕ → ℕ → ℝ) (C : T5 ℝ) : T5 ℝ := fun a b c d e =>
  ∑ k ∈ range (nn a), hv a k * C (nb a k) b c d e + ∑ k ∈ range (nn b), hv b k * C a (nb b k) c d e + ∑ k ∈ range (nn c), hv c k * C a b (nb c k) d e +
  ∑ k ∈ range (nn d), hv d k * C a b c (nb d k) e + ∑ k ∈ range (nn e), hv e k * C a b c d (nb e k)
structure Hop (M : ℕ) (h : ℕ → ℕ → ℝ) (nn : ℕ → ℕ) (nb : ℕ → ℕ → ℕ) (hv : ℕ → ℕ → ℝ) : Prop where
  z : ∀ p, M ≤ p → nn p = 0
  lt : ∀ p < M, ∀ k < nn p, nb p k < M
  eq : ∀ p < M, ∀ q < M, h p q = ∑ k ∈ range (nn p), dl (nb p k) q * hv p k
lemma Hop.one {h nn nb hv} (H : Hop M h nn nb hv) (hL : M ≤ L) (A : Anti C) (B : Anti D) : One L M h C D = 12 * Dot L C (hop nn nb hv D) := by
  have an : Anti (hop nn nb hv D) := by
    refine ⟨fun a b c d e => ?_, fun a b c d e => ?_, fun a b c d e => ?_⟩ <;> unfold hop
    --> a b c d e : ℕ  ⊢ (long)
    · simp only [B.s1 a (nb b _), B.s1 (nb a _) b, B.s1 a b, mul_neg, sum_neg_distrib]; ring
    --> a b c d e : ℕ  ⊢ (long)
    · simp only [B.s2 _ b (nb c _), B.s2 _ (nb b _) c, B.s2 _ b c, mul_neg, sum_neg_distrib]; ring
    --> a b c d e : ℕ  ⊢ (long)
    · simp only [B.s3 _ _ _ d (nb e _), B.s3 _ _ _ (nb d _) e, B.s3 _ _ _ d e, mul_neg, sum_neg_distrib]; ring
  have q (c d : ℕ → ℝ) : Q1 M h c d = ∑ p ∈ range L, c p * ∑ k ∈ range (nn p), hv p k * d (nb p k) := by
    rw [Q1, S2', ← sum_subset (range_mono hL) fun p _ hp => by simp [H.z p (by simpa using hp)]]
    --> ⊢ ∑ p ∈ range M, ∑ q ∈ range M, h p q * (c p * d q) = ∑ x ∈ range M, c x * ∑ k ∈ range (nn x), hv x k * d (nb x k)
    refine sum_congr rfl fun p hp => ?_
    --> p : ℕ;  hp : p ∈ range M
    --> ⊢ ∑ q ∈ range M, h p q * (c p * d q) = c p * ∑ k ∈ range (nn p), hv p k * d (nb p k)
    have := fun q hq => H.eq p (mem_range.1 hp) q (mem_range.1 hq)
    --> this : ∀ q ∈ range M, h p q = ∑ k ∈ range (nn p), dl (nb p k) q * hv p k
    simp +contextual only [this, sum_mul]; rw [sum_comm, mul_sum]
    --> ⊢ ∑ y ∈ range (nn p), ∑ x ∈ range M, dl (nb p y) x * hv p y * (c p * d x) = ∑ i ∈ range (nn p), c p * (hv p i * d (nb p i))
    refine sum_congr rfl fun k hk => ?_
    --> k : ℕ;  hk : k ∈ range (nn p)
    --> ⊢ ∑ x ∈ range M, dl (nb p k) x * hv p k * (c p * d x) = c p * (hv p k * d (nb p k))
    simp only [mul_assoc, sum_dl (mem_range.2 (H.lt p (mem_range.1 hp) k (mem_range.1 hk)))]; /-> ⊢ hv p k * (c p * d (nb p k)) = c p * (hv p k * d (nb p k)) -/ ring
  rw [← Dot.all A an]; simp only [hop, mul_add, S5.add, One, q]
  have a1 : S5 L (fun a b c d e => C a b c d e * ∑ k ∈ range (nn c), hv c k * D a b (nb c k) d e) = S5 L fun a b c d e => C a b c d e * ∑ k ∈ range (nn b), hv b k * D a (nb b k) c d e :=
    (S5.c2 _).trans (S5.cg fun a b c d e => by simp [A.s2 a b c, B.s2 a (nb b _) c])
  have a2 : S5 L (fun a b c d e => C a b c d e * ∑ k ∈ range (nn b), hv b k * D a (nb b k) c d e) = S5 L fun a b c d e => C a b c d e * ∑ k ∈ range (nn a), hv a k * D (nb a k) b c d e :=
    (S5.c1 _).trans (S5.cg fun a b c d e => by simp [A.s1 a b, B.s1 (nb a _) b])
  have a3 : S5 L (fun a b c d e => C a b c d e * ∑ k ∈ range (nn e), hv e k * D a b c d (nb e k)) = S5 L fun a b c d e => C a b c d e * ∑ k ∈ range (nn d), hv d k * D a b c (nb d k) e :=
    (S5.c4 _).trans (S5.cg fun a b c d e => by simp [A.s3 a b c d e, B.s3 a b c (nb d _) e])
  have r0 (f : T5 ℝ) : S4 L (fun u v w q => ∑ p ∈ range L, f p u v q w) = S5 L f := by change S5 L _ = _; /-> ⊢ (S5 L fun a b c d e => f e a b d c) = S5 L f -/ rw [S5.c4, S5.c3, S5.c2, S5.c1, S5.c4]
  have r1 (f : T5 ℝ) : S4 L (fun u v w q => ∑ p ∈ range L, f q u v p w) = S5 L f := by change S5 L _ = _; /-> ⊢ (S5 L fun a b c d e => f d a b e c) = S5 L f -/ rw [S5.c3, S5.c2, S5.c1, S5.c4]
  rw [a1, a2, a3, r0, r1]; ring
end H7
end

noncomputable section
namespace H7
open Finset
variable {L M : ℕ} {C D : T5 ℝ}
def Ys (L : ℕ) (y : ℕ → T5 ℝ) (C : T5 ℝ) : ℝ := SK L fun t u v w => S2' L fun p q => y t u v w p q * vw t C u v w p q
def ysum (y : ℕ → T5 ℝ) : T5 ℝ := fun a b c d e => y 0 b c e a d - y 0 a c e b d + y 0 a b e c d - y 0 b c d a e + y 0 a c d b e - y 0 a b d c e +
  (y 1 c d e a b - y 1 c d e b a - y 1 b d e a c + y 1 b d e c a + y 1 a d e b c - y 1 a d e c b + y 2 a b c d e - y 2 a b c e d)/2
lemma Ys_dot (A : Anti C) (y) : Ys L y C = Dot L C (ysum y) := by
  rw [Ys, SK_gath A]; refine SS.cg fun a b c d e _ _ _ => ?_
  --> a b c d e : ℕ;  x✝² : a < b;  x✝¹ : b < c;  x✝ : d < e
  --> ⊢ gath (fun t u v w p q => y t u v w p q * vw t C u v w p q) a b c d e = C a b c d e * ysum y a b c d e
  simp [gath, vw, ysum, A.s3 _ _ _ d e, A.s1 b c, A.s1 a c, A.s2 b a c, A.s1 a b, A.s2 a b c]; ring
def Pen (L : ℕ) (pw : ℕ → ℕ → ℝ) (C : T5 ℝ) : ℝ := Ys L (fun t u v w p q => (if Cor t u v w then pw p q + pw q p else 0) * vw t C u v w p q) C
def BF (L M m : ℕ) (h : ℕ → ℕ → ℝ) (V : T4) (E : ℝ) (C D : T5 ℝ) : ℝ := One L M h C D/12 + Pair L m V C D - E * Dot L C D
lemma pen_le (A : Anti C) (m3 : 3 ≤ M) {pw : ℕ → ℕ → ℝ} {DD : T5 ℝ} (z : ∀ p q, ¬(p < M ∧ M ≤ q) → pw p q = 0)
    (hp : ∀ u v w p q, u < v → v < 3 → w < 3 → p < M → M ≤ q → (p = u ∨ p = v ∨ (if p < 3 then 3 else 1) * pw p q ≤ DD p u v q w) ∧ (p = w ∨ (if p < 3 then 3 else 1) * pw p q ≤ DD q u v p w))
    (pos : ∀ a b c d e, a < b → b < c → d < e → ¬(c = 2 ∧ d = 0 ∧ e < 3) → 0 < DD a b c d e)
    (sy : ∀ a b c d e, DD b a c d e = DD a b c d e ∧ DD a c b d e = DD a b c d e ∧ DD a b c e d = DD a b c d e) :
    Pen L pw C ≤ SS L fun a b c d e => if c < M ∧ e < M then 0 else DD a b c d e * (C a b c d e * C a b c d e) := by
  rw [Pen, Ys, SK_gath A]; refine SS.le fun a b c d e h1 h2 h3 => ?_
  --> a b c d e : ℕ;  h1 : a < b;  h2 : b < c;  h3 : d < e
  --> ⊢ gath (fun t u v w p q => (if Cor t u v w then pw p q + pw q p else 0) * vw t C u v w p q * vw t C u v w p q) a b c d e ≤ …
  let ω (u v w p q : ℕ) : ℕ := if v < 3 ∧ w < 3 ∧ (M ≤ p ∨ M ≤ q) then (if p < 3 ∨ q < 3 then 1 else 3) else 0
  have k (u v w p q) (l : u < v) (d0 : M ≤ p ∨ M ≤ q → 0 ≤ DD a b c d e) (ed : DD p u v q w = DD a b c d e) (ec : C p u v q w^2 = C a b c d e^2) (ne : p ≠ u ∧ p ≠ v ∧ q ≠ w := by omega) :
      (if Cor 0 u v w then pw p q + pw q p else 0) * vw 0 C u v w p q * vw 0 C u v w p q ≤ ω u v w p q * DD a b c d e/3 * C a b c d e^2 := by
    rw [mul_assoc, ← sq]; erw [ec]; gcongr
    --> ⊢ (if Cor 0 u v w then pw p q + pw q p else 0) ≤ ↑(ω u v w p q) * DD a b c d e / 3
    have a1 := hp u v w p q l; have a2 := hp u v w q p l; have z1 := z p q; have z2 := z q p
    --> a1 : v < 3 → w < 3 → p < M → M ≤ q → (p = u ∨ p = v ∨ (if p < 3 then 3 else 1) * pw p q ≤ DD p u v q w) ∧ (p = w ∨ (if p < 3 then 3 else 1) * pw p q ≤ DD q u v p w)
    --> a2 : v < 3 → w < 3 → q < M → M ≤ p → (q = u ∨ q = v ∨ (if q < 3 then 3 else 1) * pw q p ≤ DD q u v p w) ∧ (q = w ∨ (if q < 3 then 3 else 1) * pw q p ≤ DD p u v q w)
    --> z1 : ¬(p < M ∧ M ≤ q) → pw p q = 0;  z2 : ¬(q < M ∧ M ≤ p) → pw q p = 0
    simp only [ne.1, ne.2.1, ne.2.2, false_or, ed] at a1 a2
    --> a1 : v < 3 → w < 3 → p < M → M ≤ q → (if p < 3 then 3 else 1) * pw p q ≤ DD a b c d e ∧ …
    --> a2 : v < 3 → w < 3 → q < M → M ≤ p → … ∧ (if q < 3 then 3 else 1) * pw q p ≤ DD a b c d e
    simp only [ω, Cor]; push_cast; clear * - a1 a2 z1 z2 d0 l m3
    --> ⊢ (if True ∧ u < 3 ∧ v < 3 ∧ w < 3 then pw p q + pw q p else 0) ≤ (if v < 3 ∧ w < 3 ∧ (M ≤ p ∨ M ≤ q) then if p < 3 ∨ q < 3 then 1 else 3 else 0) * DD a b c d e / 3
    by_cases c : v < 3 ∧ w < 3
    swap; rw [if_neg (by tauto), if_neg (by tauto)]; /-> d0 : M ≤ p ∨ M ≤ q → 0 ≤ DD a b c✝ d e;  a1 : v < 3 → w < 3 → p < M → M ≤ q → (if p < 3 then 3 else 1) * pw p q ≤ DD a b c✝ d e ∧ …;  a2 : v < 3 → w < 3 → q < M → M ≤ p → … ∧ (if q < 3 then 3 else 1) * pw q p ≤ DD a b c✝ d e;  c : ¬(v < 3 ∧ w < 3)  ⊢ 0 ≤ 0 * DD a b c✝ d e / 3 -/ simp
    --> d0 : M ≤ p ∨ M ≤ q → 0 ≤ DD a b c✝ d e
    --> a1 : v < 3 → w < 3 → p < M → M ≤ q → (if p < 3 then 3 else 1) * pw p q ≤ DD a b c✝ d e ∧ …
    --> a2 : v < 3 → w < 3 → q < M → M ≤ p → … ∧ (if q < 3 then 3 else 1) * pw q p ≤ DD a b c✝ d e
    --> c : v < 3 ∧ w < 3  ⊢ … ≤ … * DD a b c✝ d e / 3
    simp only [c, l.trans c.1, and_self, true_and, if_true]
    --> ⊢ pw p q + pw q p ≤ (if M ≤ p ∨ M ≤ q then if p < 3 ∨ q < 3 then 1 else 3 else 0) * DD a b c✝ d e / 3
    rcases lt_or_ge p M with hp | hp <;> rcases lt_or_ge q M with hq | hq
    --> hp : p < M;  hq : q < M
    · rw [z1 (by omega), z2 (by omega), if_neg (by omega)]; /-> ⊢ 0 + 0 ≤ 0 * DD a b c✝ d e / 3 -/ simp
    --> hp : p < M;  hq : M ≤ q
    · have := (a1 c.1 c.2 hp hq).1; rw [z2 (by omega)]; /-> this : (if p < 3 then 3 else 1) * pw p q ≤ DD a b c✝ d e  ⊢ pw p q + 0 ≤ (if M ≤ p ∨ M ≤ q then if p < 3 ∨ q < 3 then 1 else 3 else 0) * DD a b c✝ d e / 3 -/ split_ifs at this ⊢ <;> first | omega | linarith
    --> hp : M ≤ p;  hq : q < M
    · have := (a2 c.1 c.2 hq hp).2; rw [z1 (by omega)]; /-> this : (if q < 3 then 3 else 1) * pw q p ≤ DD a b c✝ d e  ⊢ 0 + pw q p ≤ (if M ≤ p ∨ M ≤ q then if p < 3 ∨ q < 3 then 1 else 3 else 0) * DD a b c✝ d e / 3 -/ split_ifs at this ⊢ <;> first | omega | linarith
    --> hp : M ≤ p;  hq : M ≤ q
    · have := d0 (.inl hp); rw [z1 (by omega), z2 (by omega), add_zero]; /-> this : 0 ≤ DD a b c✝ d e  ⊢ 0 ≤ (if M ≤ p ∨ M ≤ q then if p < 3 ∨ q < 3 then 1 else 3 else 0) * DD a b c✝ d e / 3 -/ positivity
  have h4 := h1.trans h2
  --> h4 : a < c
  have d0 (h : M ≤ c ∨ M ≤ e) := (pos a b c d e h1 h2 h3 (by omega)).le
  --> d0 : M ≤ c ∨ M ≤ e → 0 ≤ DD a b c d e
  have s1 (a b c d e) := (sy a b c d e).1; have s2 (a b c d e) := (sy a b c d e).2.1; have s3 (a b c) := (sy a b c d e).2.2
  --> s1 : ∀ (a b c d e : ℕ), DD b a c d e = DD a b c d e
  --> s2 : ∀ (a b c d e : ℕ), DD a c b d e = DD a b c d e;  s3 : ∀ (a b c : ℕ), DD a b c e d = DD a b c d e
  have k0 := k b c e a d h2 (fun _ => d0 (by omega)) rfl rfl
  --> k0 : (if Cor 0 b c e then pw a d + pw d a else 0) * vw 0 C b c e a d * vw 0 C b c e a d ≤ ↑(ω b c e a d) * DD a b c d e / 3 * C a b c d e ^ 2
  have k1 := k a c e b d h4 (fun _ => d0 (by omega)) (s1 ..) (by rw [A.s1, neg_sq])
  --> k1 : (if Cor 0 a c e then pw b d + pw d b else 0) * vw 0 C a c e b d * vw 0 C a c e b d ≤ ↑(ω a c e b d) * DD a b c d e / 3 * C a b c d e ^ 2
  have k2 := k a b e c d h1 (fun _ => d0 (by omega)) (by rw [s1, s2]) (by rw [A.s1, A.s2, neg_neg])
  --> k2 : (if Cor 0 a b e then pw c d + pw d c else 0) * vw 0 C a b e c d * vw 0 C a b e c d ≤ ↑(ω a b e c d) * DD a b c d e / 3 * C a b c d e ^ 2
  have k3 := k b c d a e h2 (fun _ => d0 (by omega)) (s3 ..) (by rw [A.s3, neg_sq])
  --> k3 : (if Cor 0 b c d then pw a e + pw e a else 0) * vw 0 C b c d a e * vw 0 C b c d a e ≤ ↑(ω b c d a e) * DD a b c d e / 3 * C a b c d e ^ 2
  have k4 := k a c d b e h4 (fun _ => d0 (by omega)) (by rw [s3, s1]) (by rw [A.s1, A.s3, neg_neg])
  --> k4 : (if Cor 0 a c d then pw b e + pw e b else 0) * vw 0 C a c d b e * vw 0 C a c d b e ≤ ↑(ω a c d b e) * DD a b c d e / 3 * C a b c d e ^ 2
  have k5 := k a b d c e h1 (fun _ => d0 (by omega)) (by rw [s3, s1, s2]) (by rw [A.s1, A.s2, A.s3, neg_neg, neg_sq])
  --> k5 : (if Cor 0 a b d then pw c e + pw e c else 0) * vw 0 C a b d c e * vw 0 C a b d c e ≤ ↑(ω a b d c e) * DD a b c d e / 3 * C a b c d e ^ 2
  have t : ω b c e a d + ω a c e b d + ω a b e c d + ω b c d a e + ω a c d b e + ω a b d c e ≤ if c < M ∧ e < M then 0 else 3 := by
    simp only [ω]; clear * - h1 h2 h3 m3; grind (splits := 60)
  have n1 (u v w) : ¬Cor 1 u v w := by simp [Cor]
  have n2 (u v w) : ¬Cor 2 u v w := by simp [Cor]
  simp only [gath, if_neg (n1 _ _ _), if_neg (n2 _ _ _)]
  refine le_trans (b := (ω b c e a d + ω a c e b d + ω a b e c d + ω b c d a e + ω a c d b e + ω a b d c e : ℕ) * (DD a b c d e/3 * C a b c d e^2)) (by push_cast; linarith) ?_
  --> ⊢ ↑(ω b c e a d + ω a c e b d + ω a b e c d + ω b c d a e + ω a c d b e + ω a b d c e) * (DD a b c d e / 3 * C a b c d e ^ 2) ≤ …
  generalize ω b c e a d + ω a c e b d + ω a b e c d + ω b c d a e + ω a c d b e + ω a b d c e = n at t
  --> n : ℕ;  t : n ≤ if c < M ∧ e < M then 0 else 3
  --> ⊢ ↑n * (DD a b c d e / 3 * C a b c d e ^ 2) ≤ if c < M ∧ e < M then 0 else DD a b c d e * (C a b c d e * C a b c d e)
  split_ifs at t ⊢
  --> h✝ : c < M ∧ e < M;  t : n ≤ 0  ⊢ ↑n * (DD a b c d e / 3 * C a b c d e ^ 2) ≤ 0
  · simp [Nat.le_zero.1 t]
  --> h✝ : ¬(c < M ∧ e < M);  t : n ≤ 3
  --> ⊢ ↑n * (DD a b c d e / 3 * C a b c d e ^ 2) ≤ DD a b c d e * (C a b c d e * C a b c d e)
  · have := d0 (by omega); grw [t]; push_cast; /-> this : 0 ≤ DD a b c d e  ⊢ 3 * (DD a b c d e / 3 * C a b c d e ^ 2) ≤ DD a b c d e * (C a b c d e * C a b c d e) -/ linarith
lemma Anti.lin (A : Anti C) (B : Anti D) (s : ℝ) : Anti fun a b c d e => C a b c d e + s * D a b c d e :=
  ⟨by intros; rw [A.s1, B.s1]; ring, by intros; rw [A.s2, B.s2]; ring, by intros; rw [A.s3, B.s3]; /-> a✝ b✝ c✝ d✝ e✝ : ℕ  ⊢ -C a✝ b✝ c✝ d✝ e✝ + s * -D a✝ b✝ c✝ d✝ e✝ = -(C a✝ b✝ c✝ d✝ e✝ + s * D a✝ b✝ c✝ d✝ e✝) -/ ring⟩
lemma vw_map {A B : Type} (f : A → B) (C : T5 A) (t u v w) : vw t (fun a b c d e => f (C a b c d e)) u v w = fun p q => f (vw t C u v w p q) := by
  unfold vw; /-> ⊢ (fun p q => if t = 0 then (fun a b c d e => f (C a b c d e)) p u v q w else if t = 1 then (fun a b c d e => f (C a b c d e)) p q u v w else (fun a b c d e => f (C a b c d e)) u v w p q) = fun p q => f (if t = 0 then C p u v q w else if t = 1 then C p q u v w else C u v w p q) -/ split_ifs <;> rfl
lemma BF.lin {m h V E} (s : ℝ) (F) : BF L M m h V E (fun a b c d e => C a b c d e + s * D a b c d e) F = BF L M m h V E C F + s * BF L M m h V E D F := by
  have v (t u v w) : vw t (fun a b c d e => C a b c d e + s * D a b c d e) u v w = fun p q => vw t C u v w p q + s * vw t D u v w p q := by unfold vw; /-> ⊢ (fun p q => if t = 0 then … p u v q w else if t = 1 then (fun a b c d e => C a b c d e + s * D a b c d e) p q u v w else (fun a b c d e => C a b c d e + s * D a b c d e) u v w p q) = fun p q => (if t = 0 then C p u v q w else if t = 1 then C p q u v w else C u v w p q) + s * if t = 0 then D p u v q w else if t = 1 then D p q u v w else D u v w p q -/ split_ifs <;> rfl
  have e (x a b c : ℝ) : x*((a+s*b)*c) = x*(a*c)+s*(x*(b*c)) := by ring
  simp only [BF, One, Pair, Q1, Q2, v, e]
  simp only [Dot, add_mul, mul_assoc, SS.add, SS.mul, S2', sum_add_distrib, ← mul_sum _ _ s, S4.add, S4.mul s, SK.add, SK.mul]; ring
lemma BF.symm {m h V E} (hs : ∀ p < M, ∀ q < M, h p q = h q p) (vs : ∀ p q r s, V p q r s = V r s p q) (C D) : BF L M m h V E C D = BF L M m h V E D C := by
  have a (c d) : Q1 M h c d = Q1 M h d c := by
    unfold Q1 S2'; rw [sum_comm]; /-> ⊢ ∑ y ∈ range M, ∑ x ∈ range M, h x y * (c x * d y) = ∑ p ∈ range M, ∑ q ∈ range M, (fun p r => h p r * (d p * c r)) p q -/ exact sum_congr rfl fun p hp => sum_congr rfl fun q hq => by dsimp only; rw [hs p (mem_range.1 hp) q (mem_range.1 hq)]; /-> p : ℕ;  hp : p ∈ range M;  q : ℕ;  hq : q ∈ range M  ⊢ h q p * (c q * d p) = h q p * (d p * c q) -/ ring
  have b (c d) : Q2 m V c d = Q2 m V d c := by unfold Q2; rw [S4.c2, S4.c1, S4.c3, S4.c2]; /-> ⊢ (S4 m fun a b c_1 d_1 => V c_1 d_1 a b * (c c_1 d_1 * d a b)) = S4 m fun p q r s => V p q r s * (d p q * c r s) -/ exact S4.cg fun _ _ _ _ _ _ _ _ => by rw [vs]; /-> x✝⁶ : x✝⁷ < m;  x✝⁴ : x✝⁵ < m;  x✝² : x✝³ < m;  x✝ : x✝¹ < m  ⊢ V x✝⁷ x✝⁵ x✝³ x✝¹ * (c x✝³ x✝¹ * d x✝⁷ x✝⁵) = V x✝⁷ x✝⁵ x✝³ x✝¹ * (d x✝⁷ x✝⁵ * c x✝³ x✝¹) -/ ring
  unfold BF One Pair; rw [Dot.symm]; simp only [b (vw _ C _ _ _), a (C · _ _ _ _), a (C _ _ _ · _)]
lemma schur {m h V E nn nb hv} (H : Hop M h nn nb hv) (hL : M ≤ L) (hs : ∀ p < M, ∀ q < M, h p q = h q p) (vs : ∀ p q r s, V p q r s = V r s p q)
    {DD X Z : T5 ℝ} {y Ξ} {q P : ℝ} (aX : Anti X) (A : Anti C)
    (gap : ∀ f, Anti f → SS L (fun a b c d e => DD a b c d e * (f a b c d e * f a b c d e)) ≤ BF L M m h V E f f)
    (pos : ∀ a b c d e, a < b → b < c → d < e → ¬(c = 2 ∧ d = 0 ∧ e < 3) → 0 < DD a b c d e)
    (pen : P ≤ SS L fun a b c d e => if c < M ∧ e < M then 0 else DD a b c d e * (C a b c d e * C a b c d e))
    (hy : ∀ f, Ys L y f = Pair L m V f X + Ys L Ξ f) (yo : ∀ t u v w p q, M ≤ u ∨ M ≤ v ∨ M ≤ w ∨ M ≤ p ∨ M ≤ q → y t u v w p q = 0)
    (xo : ∀ a b c d e, M ≤ c ∨ M ≤ e → X a b c d e = 0) (x1 : X 0 1 2 0 1 = 1) (x2 : X 0 1 2 0 2 = 0) (c2 : C 0 1 2 0 2 = 0)
    (hZ : Z = AS fun a b c d e => if c = 2 ∧ d = 0 ∧ e < 3 then 0 else (hop nn nb hv X a b c d e - E * X a b c d e + ysum y a b c d e)/DD a b c d e)
    (tot : 0 ≤ Ys L y X + Ys L Ξ X - Ys L y Z - q + (Dot L X (hop nn nb hv X) - E * Dot L X X - (Dot L X (hop nn nb hv Z) - E * Dot L X Z))) :
    0 ≤ BF L M m h V E C C - P + 2 * C 0 1 2 0 1 * Ys L Ξ C - C 0 1 2 0 1^2 * q := by
  generalize es : C 0 1 2 0 1 = s
  --> s : ℝ;  es : C 0 1 2 0 1 = s  ⊢ 0 ≤ BF L M m h V E C C - P + 2 * s * Ys L Ξ C - s ^ 2 * q
  obtain ⟨f, af, rfl⟩ : ∃ f : T5 ℝ, Anti f ∧ C = fun a b c d e => f a b c d e + s * X a b c d e := ⟨_, A.lin aX (-s), by ext; /-> ⊢ C x✝⁴ x✝³ x✝² x✝¹ x✝ = C x✝⁴ x✝³ x✝² x✝¹ x✝ + -s * X x✝⁴ x✝³ x✝² x✝¹ x✝ + s * X x✝⁴ x✝³ x✝² x✝¹ x✝ -/ ring⟩
  --> ⊢ 0 ≤ ((BF L M m h V E (fun a b c d e => f a b c d e + s * X a b c d e) fun a b c d e => f a b c d e + s * X a b c d e) - P + 2 * s * Ys L Ξ fun a b c d e => f a b c d e + s * X a b c d e) - s ^ 2 * q
  have aZ : Anti Z := hZ ▸ AS_anti _
  let r : T5 ℝ := fun a b c d e => hop nn nb hv X a b c d e - E * X a b c d e + ysum y a b c d e
  have R {g} (ag : Anti g) : Dot L g r = Dot L g (hop nn nb hv X) - E * Dot L g X + Ys L y g := by
    rw [Ys_dot ag, sub_eq_add_neg, ← neg_mul]; simp only [Dot, ← SS.mul, ← SS.add]; /-> ⊢ (SS L fun a b c d e => g a b c d e * r a b c d e) = SS L fun a b c d e => g a b c d e * hop nn nb hv X a b c d e + -E * (g a b c d e * X a b c d e) + g a b c d e * ysum y a b c d e -/ exact SS.cg (by intros; simp only [r]; /-> a✝² : a✝³ < b✝;  a✝¹ : b✝ < c✝;  a✝ : d✝ < e✝  ⊢ g a✝³ b✝ c✝ d✝ e✝ * (hop nn nb hv X a✝³ b✝ c✝ d✝ e✝ - E * X a✝³ b✝ c✝ d✝ e✝ + ysum y a✝³ b✝ c✝ d✝ e✝) = g a✝³ b✝ c✝ d✝ e✝ * hop nn nb hv X a✝³ b✝ c✝ d✝ e✝ + -E * (g a✝³ b✝ c✝ d✝ e✝ * X a✝³ b✝ c✝ d✝ e✝) + g a✝³ b✝ c✝ d✝ e✝ * ysum y a✝³ b✝ c✝ d✝ e✝ -/ ring)
  have B {g} (ag : Anti g) : BF L M m h V E g X = Dot L g r - Ys L Ξ g := by rw [R ag, BF, H.one hL ag aX, hy]; /-> ⊢ 12 * Dot L g (hop nn nb hv X) / 12 + Pair L m V g X - E * Dot L g X = Dot L g (hop nn nb hv X) - E * Dot L g X + (Pair L m V g X + Ys L Ξ g) - Ys L Ξ g -/ ring
  have sw := BF.symm (L := L) (m := m) (V := fun _ _ _ _ => 0) (E := E) hs (fun _ _ _ _ => rfl) X Z
  --> sw : BF L M m h (fun x x_1 x_2 x_3 => 0) E X Z = BF L M m h (fun x x_1 x_2 x_3 => 0) E Z X
  simp only [BF, H.one hL aX aZ, H.one hL aZ aX, Pair, Q2, zero_mul] at sw
  --> sw : (12 * Dot L X (hop nn nb hv Z) / 12 + SK L fun t u v w => S4 m fun p q r s => 0) - E * Dot L X Z = (12 * Dot L Z (hop nn nb hv X) / 12 + SK L fun t u v w => S4 m fun p q r s => 0) - E * Dot L Z X
  have t2 : 0 ≤ Dot L X r + Ys L Ξ X - q - Dot L Z r := by linarith [R aX, R aZ]
  have yl : Ys L Ξ (fun a b c d e => f a b c d e + s * X a b c d e) = Ys L Ξ f + s * Ys L Ξ X := by
    simp only [Ys_dot A, Ys_dot af, Ys_dot aX, Dot, add_mul, mul_assoc, SS.add, SS.mul]
  have key : P ≤ SS L (fun a b c d e => DD a b c d e * (f a b c d e * f a b c d e)) + 2*s*Dot L f r + s^2*Dot L Z r := by
    refine pen.trans ?_; simp only [Dot, ← SS.mul, ← SS.add]
    --> ⊢ (SS L fun a b c d e => if c < M ∧ e < M then 0 else DD a b c d e * ((f a b c d e + s * X a b c d e) * (f a b c d e + s * X a b c d e))) ≤ SS L fun a b c d e => … + 2 * s * (f a b c d e * r a b c d e) + s ^ 2 * (Z a b c d e * r a b c d e)
    refine SS.le fun a b c d e h1 h2 h3 => ?_
    --> a b c d e : ℕ;  h1 : a < b;  h2 : b < c;  h3 : d < e  ⊢ (if c < M ∧ e < M then 0 else …) ≤ …
    have z : Z a b c d e = if c = 2 ∧ d = 0 ∧ e < 3 then 0 else r a b c d e/DD a b c d e := by rw [hZ, AS_srt _ h1 h2 h3]
    split_ifs with k
    --> k : c < M ∧ e < M
    --> ⊢ 0 ≤ DD a b c d e * (f a b c d e * f a b c d e) + 2 * s * (f a b c d e * r a b c d e) + s ^ 2 * (Z a b c d e * r a b c d e)
    · rw [z]; split_ifs with l
      --> l : c = 2 ∧ d = 0 ∧ e < 3  ⊢ 0 ≤ … + s ^ 2 * (0 * r a b c d e)
      · have : f a b c d e = 0 := by
          obtain ⟨rfl, rfl, rfl, rfl, rfl | rfl⟩ : a = 0 ∧ b = 1 ∧ c = 2 ∧ d = 0 ∧ (e = 1 ∨ e = 2) := by omega
          --> ⊢ f 0 1 2 0 1 = 0
          · simpa [x1] using es
          --> ⊢ f 0 1 2 0 2 = 0
          · simpa [x2] using c2
        simp [this]
      --> l : ¬(c = 2 ∧ d = 0 ∧ e < 3)  ⊢ 0 ≤ … + s ^ 2 * (r a b c d e / DD a b c d e * r a b c d e)
      · have p := pos a b c d e h1 h2 h3 l
        --> p : 0 < DD a b c d e
        refine le_trans (b := (DD a b c d e * f a b c d e + s * r a b c d e)^2/DD a b c d e) (by positivity) (le_of_eq ?_)
        --> ⊢ (DD a b c d e * f a b c d e + s * r a b c d e) ^ 2 / DD a b c d e = …
        field_simp; /-> ⊢ … = DD a b c d e * f a b c d e * (DD a b c d e * f a b c d e + s * r a b c d e * 2) + s ^ 2 * r a b c d e ^ 2 -/ ring
    --> k : ¬(c < M ∧ e < M)
    --> ⊢ DD a b c d e * ((f a b c d e + s * X a b c d e) * (f a b c d e + s * X a b c d e)) ≤ DD a b c d e * (f a b c d e * f a b c d e) + 2 * s * (f a b c d e * r a b c d e) + s ^ 2 * (Z a b c d e * r a b c d e)
    · have : r a b c d e = 0 := by
        obtain k | k : M ≤ c ∨ M ≤ e := by omega
        all_goals simp [r, hop, ysum, H.z _ k, xo, yo, k]
      simp [this, xo a b c d e (by omega)]
  rw [BF.lin, BF.symm hs vs f, BF.symm hs vs X, BF.lin, BF.lin, BF.symm hs vs X f, B af, B aX, yl]
  --> ⊢ 0 ≤ BF L M m h V E f f + s * (Dot L f r - Ys L Ξ f) + s * (Dot L f r - Ys L Ξ f + s * (Dot L X r - Ys L Ξ X)) - P + 2 * s * (Ys L Ξ f + s * Ys L Ξ X) - s ^ 2 * q
  linarith [gap f af, mul_nonneg (sq_nonneg s) t2]
lemma pauli (A : Anti C) (hL : M ≤ L) (y : ℕ → ℝ) : One L M (fun p q => y p * y q) C C ≤ 24 * (∑ p ∈ range M, y p * y p) * Dot L C C := by
  have e (n m) (U : ℕ → FF) : 0 ≤ S2' M fun p r => y p * y r * IP L n m (U p) (U r) := by
    have := SL.nn (L := L) (n := n) fun a => SL.nn (L := L) (n := m) fun b => mul_self_nonneg (∑ p ∈ range M, y p * U p a b)
    --> this : 0 ≤ SL L n fun a => SL L m fun b => (∑ p ∈ range M, y p * U p a b) * ∑ p ∈ range M, y p * U p a b
    simpa only [S2', sum_mul_sum, SL.sum, mul_mul_mul_comm (y _) (U _ _ _), SL.mul, IP] using this
  have h := toF_AL A
  --> h : AL 3 2 (toF C)
  have n := toF_n (L := L) (C := C)
  --> n : 12 * IP L 3 2 (toF C) (toF C) = S5 L fun a b c d e => C a b c d e * C a b c d e
  rw [Dot.all A A] at n
  --> n : 12 * IP L 3 2 (toF C) (toF C) = 12 * Dot L C C
  have : S2' M (fun p r => y p * y r * IP L 4 2 (cA p (toF C)) (cA r (toF C))) + S2' M (fun p r => y p * y r * IP L 3 3 (cB p (toF C)) (cB r (toF C))) +
      S2' M (fun p r => y p * y r * g1 L (toF C) p r) = (∑ p ∈ range M, y p * y p) * (2*Dot L C C) := by
    simp only [S2', ← sum_add_distrib, sum_mul]; refine sum_congr rfl fun p hp => .trans (sum_congr rfl fun r _ => ?_) (sum_dl hp fun r => y p * y r * (2*Dot L C C))
    --> p : ℕ;  hp : p ∈ range M;  r : ℕ;  x✝ : r ∈ range M
    --> ⊢ … + … + y p * y r * g1 L (toF C) p r = dl p r * (y p * y r * (2 * Dot L C C))
    have l := (mem_range.1 hp).trans_le hL
    --> l : p < L
    rw [IP.cA l (h.cA r), IP.cB l (h.cB r), aA_cA, aB_cB, IP.sub, IP.sub, IP.smul, IP.cA' (by simp at *; omega) h, IP.cB' (by simp at *; omega) h, g1, IP.symm 2 2, IP.symm 3 1]
    --> ⊢ y p * y r * (dl p r * IP L 3 2 (toF C) (toF C) - IP L 2 2 (aA p (toF C)) (aA r (toF C))) + y p * y r * (dl p r * IP L 3 2 (toF C) (toF C) - IP L 3 1 (aB p (toF C)) (aB r (toF C))) + y p * y r * (IP L 2 2 (aA p (toF C)) (aA r (toF C)) + IP L 3 1 (aB p (toF C)) (aB r (toF C))) = …
    linear_combination y p * y r * dl p r/6 * n
  rw [One_g1 A]; /-> ⊢ (12 * S2' M fun p r => y p * y r * g1 L (toF C) p r) ≤ (24 * ∑ p ∈ range M, y p * y p) * Dot L C C -/ linarith [e 4 2 (cA · (toF C)), e 3 3 (cB · (toF C))]
def cut (lz : ℕ → ZMod 14) (P : ZMod 14 → Prop) [DecidablePred P] (C : T5 ℝ) : T5 ℝ := fun a b c d e => if P (lz a + lz b + lz c + lz d + lz e) then C a b c d e else 0
variable {lz : ℕ → ZMod 14} (P : ZMod 14 → Prop) [DecidablePred P]
lemma Anti.cut (A : Anti C) : Anti (cut lz P C) := by
  refine ⟨fun a b c d e => ?_, fun a b c d e => ?_, fun a b c d e => ?_⟩ <;> simp only [H7.cut, neg_ite, neg_zero] <;> refine if_congr (Iff.of_eq (congrArg P (by ring))) ?_ rfl
  --> a b c d e : ℕ  ⊢ C b a c d e = -C a b c d e
  exacts [A.s1 .., A.s2 .., A.s3 ..]
lemma vw_cut (t u v w p q) : vw t (cut lz P C) u v w p q = if P (lz p + lz q + (lz u + lz v + lz w)) then vw t C u v w p q else 0 := by
  unfold vw; /-> ⊢ (if t = 0 then cut lz P C p u v q w else if t = 1 then cut lz P C p q u v w else cut lz P C u v w p q) = if … then if t = 0 then C p u v q w else if t = 1 then C p q u v w else C u v w p q else 0 -/ by_cases a : t = 0 <;> by_cases b : t = 1 <;> simp only [a, b, if_true, if_false, one_ne_zero] <;> exact if_congr (Iff.of_eq (congrArg P (by ring))) rfl rfl
lemma cut_add {m h V E} (pw) (hh : ∀ p < M, ∀ q < M, h p q = 0 ∨ lz p = lz q) (hV : ∀ p q r s, V p q r s = 0 ∨ lz p + lz q = lz r + lz s) :
    BF L M m h V E C C - Pen L pw C = (BF L M m h V E (cut lz P C) (cut lz P C) - Pen L pw (cut lz P C)) +
      (BF L M m h V E (cut lz (¬P ·) C) (cut lz (¬P ·) C) - Pen L pw (cut lz (¬P ·) C)) := by
  have a : One L M h C C = One L M h (cut lz P C) (cut lz P C) + One L M h (cut lz (¬P ·) C) (cut lz (¬P ·) C) := by
    unfold One; rw [add_add_add_comm, ← mul_add, ← mul_add, ← S4.add, ← S4.add]
    simp only [Q1, S2', ← sum_add_distrib]
    congr 2 <;> refine S4.cg fun _ _ _ _ _ _ _ _ => sum_congr rfl fun p hp => sum_congr rfl fun q hq => ?_
    --> x✝⁶ : x✝⁷ < L;  x✝⁴ : x✝⁵ < L;  x✝² : x✝³ < L;  x✝ : x✝¹ < L;  p : ℕ;  hp : p ∈ range M;  q : ℕ
    --> hq : q ∈ range M
    --> ⊢ h p q * (C p x✝⁷ x✝⁵ x✝¹ x✝³ * C q x✝⁷ x✝⁵ x✝¹ x✝³) = h p q * (cut lz P C p x✝⁷ x✝⁵ x✝¹ x✝³ * cut lz P C q x✝⁷ x✝⁵ x✝¹ x✝³) + h p q * (cut lz (fun x => ¬P x) C p x✝⁷ x✝⁵ x✝¹ x✝³ * cut lz (fun x => ¬P x) C q x✝⁷ x✝⁵ x✝¹ x✝³)
    all_goals rcases hh p (mem_range.1 hp) q (mem_range.1 hq) with k | k <;> simp only [cut, k] <;> split_ifs <;> simp
  have b : Pair L m V C C = Pair L m V (cut lz P C) (cut lz P C) + Pair L m V (cut lz (¬P ·) C) (cut lz (¬P ·) C) := by
    simp only [Pair, Q2, ← SK.add, ← S4.add, vw_cut]; congr 1; ext; refine S4.cg fun p _ q _ r _ s _ => ?_
    --> p : ℕ;  x✝³ : p < m;  q : ℕ;  x✝² : q < m;  r : ℕ;  x✝¹ : r < m;  s : ℕ;  x✝ : s < m  ⊢ (long)
    rcases hV p q r s with k | k <;> simp only [k] <;> split_ifs <;> simp
  have c : Dot L C C = Dot L (cut lz P C) (cut lz P C) + Dot L (cut lz (¬P ·) C) (cut lz (¬P ·) C) := by
    simp only [Dot, ← SS.add, cut]; /-> ⊢ (SS L fun a b c d e => C a b c d e * C a b c d e) = SS L fun a b c d e => ((if P (lz a + lz b + lz c + lz d + lz e) then C a b c d e else 0) * if P (lz a + lz b + lz c + lz d + lz e) then C a b c d e else 0) + (if ¬P (lz a + lz b + lz c + lz d + lz e) then C a b c d e else 0) * if ¬P (lz a + lz b + lz c + lz d + lz e) then C a b c d e else 0 -/ exact SS.cg (by intros; /-> a✝² : a✝³ < b✝;  a✝¹ : b✝ < c✝;  a✝ : d✝ < e✝  ⊢ C a✝³ b✝ c✝ d✝ e✝ * C a✝³ b✝ c✝ d✝ e✝ = ((if P (lz a✝³ + lz b✝ + lz c✝ + lz d✝ + lz e✝) then C a✝³ b✝ c✝ d✝ e✝ else 0) * if P (lz a✝³ + lz b✝ + lz c✝ + lz d✝ + lz e✝) then C a✝³ b✝ c✝ d✝ e✝ else 0) + (if ¬P (lz a✝³ + lz b✝ + lz c✝ + lz d✝ + lz e✝) then C a✝³ b✝ c✝ d✝ e✝ else 0) * if ¬P (lz a✝³ + lz b✝ + lz c✝ + lz d✝ + lz e✝) then C a✝³ b✝ c✝ d✝ e✝ else 0 -/ split_ifs <;> simp)
  have d : Pen L pw C = Pen L pw (cut lz P C) + Pen L pw (cut lz (¬P ·) C) := by
    simp only [Pen, Ys, ← SK.add, S2', ← sum_add_distrib, vw_cut]; congr 1; ext; congr! 2; /-> a✝¹ : x✝¹ ∈ range L;  a✝ : x✝ ∈ range L  ⊢ (long) -/ split_ifs <;> simp
  simp only [BF]; rw [a, b, c, d]; ring
def SA' (L : ℕ) (f : T4) : ℝ := 6 * S3 L (f 0) + 3 * S3 L (f 1) + S3 L (f 2)
lemma sk_ext (Q : ℕ → ℕ → ℕ → ℕ → ℝ → Prop) (g : T4) (z : ∀ t u v w, Q t u v w 0) (h : ∀ t u v w, Q t u v w (g t u v w))
    (s1 : ∀ t u v w x, t ≠ 1 → Q t v u w x → Q t u v w x) (s2 : ∀ t u v w x, t ≠ 0 → Q t u w v x → Q t u v w x) :
    ∃ G : T4, (∀ t u v w, Q t u v w (G t u v w)) ∧ ∀ L, SA' L G = 12 * SK L g := by
  let f : T4 := fun t u v w => if Srt t u v w then g t u v w else 0
  refine ⟨fun t a b c => if t = 0 then f 0 a b c + f 0 b a c else if t = 1 then f 1 a b c + f 1 a c b else
    f t a b c + f t b a c + f t a c b + f t b c a + f t c a b + f t c b a, fun t u v w => ?_, fun L => ?_⟩
  --> t u v w : ℕ
  --> ⊢ Q t u v w ((fun t a b c => if t = 0 then f 0 a b c + f 0 b a c else if t = 1 then f 1 a b c + f 1 a c b else f t a b c + f t b a c + f t a c b + f t b c a + f t c a b + f t c b a) t u v w)
  · dsimp only; split_ifs with t0 t1
    --> t0 : t = 0  ⊢ Q t u v w (f 0 u v w + f 0 v u w)
    · subst t0; simp only [f, Srt]; /-> ⊢ Q 0 u v w ((if (0 = 1 ∨ u < v) ∧ (True ∨ v < w) then g 0 u v w else 0) + if (0 = 1 ∨ v < u) ∧ (True ∨ u < w) then g 0 v u w else 0) -/ split_ifs <;> first | (exfalso; simp at *; omega) | (simp only [add_zero, zero_add]; first | apply z | apply h | exact s1 _ _ _ _ _ (by simp) (h ..))
    --> t0 : ¬t = 0;  t1 : t = 1  ⊢ Q t u v w (f 1 u v w + f 1 u w v)
    · subst t1; simp only [f, Srt]; /-> t0 : ¬1 = 0  ⊢ Q 1 u v w ((if (True ∨ u < v) ∧ (1 = 0 ∨ v < w) then g 1 u v w else 0) + if (True ∨ u < w) ∧ (1 = 0 ∨ w < v) then g 1 u w v else 0) -/ split_ifs <;> first | (exfalso; simp at *; omega) | (simp only [add_zero, zero_add]; first | apply z | apply h | exact s2 _ _ _ _ _ (by simp) (h ..))
    --> t0 : ¬t = 0;  t1 : ¬t = 1
    --> ⊢ Q t u v w (f t u v w + f t v u w + f t u w v + f t v w u + f t w u v + f t w v u)
    · have a {u v w x} := s1 t u v w x t1; have b {u v w x} := s2 t u v w x t0
      --> a : ∀ {u v w : ℕ} {x : ℝ}, Q t v u w x → Q t u v w x
      --> b : ∀ {u v w : ℕ} {x : ℝ}, Q t u w v x → Q t u v w x
      simp only [f, Srt, t0, t1, false_or]; /-> ⊢ Q t u v w ((((((if u < v ∧ v < w then g t u v w else 0) + if v < u ∧ u < w then g t v u w else 0) + if u < w ∧ w < v then g t u w v else 0) + if v < w ∧ w < u then g t v w u else 0) + if w < u ∧ u < v then g t w u v else 0) + if w < v ∧ v < u then g t w v u else 0) -/ split_ifs <;> first | omega | (simp only [add_zero, zero_add]; first | apply z | apply h | exact a (h ..) | exact b (h ..) | exact a (b (h ..)) | exact b (a (h ..)) | exact a (b (a (h ..))))
  --> L : ℕ
  --> ⊢ (SA' L fun t a b c => if t = 0 then f 0 a b c + f 0 b a c else if t = 1 then f 1 a b c + f 1 a c b else f t a b c + f t b a c + f t a c b + f t b c a + f t c a b + f t c b a) = 12 * SK L g
  · have e : SK L g = S3 L (f 0) + 1/2*S3 L (f 1) + 1/2*S3 L (f 2) := by simp only [SK, sum_range_succ, sum_range_zero, f]; /-> ⊢ (((0 + wt 0 * S3 L fun u v w => if Srt 0 u v w then g 0 u v w else 0) + wt 1 * S3 L fun u v w => if Srt 1 u v w then g 1 u v w else 0) + wt 2 * S3 L fun u v w => if Srt 2 u v w then g 2 u v w else 0) = ((S3 L fun u v w => if Srt 0 u v w then g 0 u v w else 0) + 1 / 2 * S3 L fun u v w => if Srt 1 u v w then g 1 u v w else 0) + 1 / 2 * S3 L fun u v w => if Srt 2 u v w then g 2 u v w else 0 -/ norm_num [wt]
    simp only [SA', if_true, one_ne_zero, if_false, OfNat.ofNat_ne_zero, OfNat.ofNat_ne_one]
    --> ⊢ (((6 * S3 L fun a b c => f 0 a b c + f 0 b a c) + 3 * S3 L fun a b c => f 1 a b c + f 1 a c b) + S3 L fun a b c => f 2 a b c + f 2 b a c + f 2 a c b + f 2 b c a + f 2 c a b + f 2 c b a) = 12 * SK L g
    rw [← S3.six, S3.add, S3.add, ← S3.c1 (f 0), ← S3.c2 (f 1), e]; /-> ⊢ 6 * (S3 L (f 0) + S3 L (f 0)) + 3 * (S3 L (f 1) + S3 L (f 1)) + 6 * S3 L (f 2) = 12 * (S3 L (f 0) + 1 / 2 * S3 L (f 1) + 1 / 2 * S3 L (f 2)) -/ ring
def penF (L : ℕ) (pw c : ℕ → ℕ → ℝ) : ℝ := S2' L fun p q => (pw p q + pw q p) * c p q * c p q
lemma Pen_all (A : Anti C) (pw) : 2 * Pen L pw C = S3 L fun u v w => if Cor 0 u v w then penF L pw (vw 0 C u v w) else 0 := by
  rw [S3.srt2 (fun a b c => if_congr (by simp only [Cor]; tauto) (by simp [penF, vw, A.s2 _ a b]) rfl) (by simp [penF, vw, A.z2, S2'])]
  --> ⊢ 2 * Pen L pw C = 2 * S3 L fun a b c => if a < b then if Cor 0 a b c then penF L pw (vw 0 C a b c) else 0 else 0
  congr 1; simp only [Pen, Ys, SK, sum_range_succ]; simp [wt, Srt, Cor, S2', S3, penF]
lemma bar_inv {m h V E pw} {b : ℕ → ℕ} (bb : ∀ p, b (b p) = p) (b3 : ∀ p, b p < 3 ↔ p < 3) (bm : ∀ p, b p < m ↔ p < m) (bM : ∀ p, b p < M ↔ p < M) (bL : ∀ p, b p < L ↔ p < L)
    (hh : ∀ p < M, ∀ q < M, h (b p) (b q) = h p q) (hV : ∀ p < m, ∀ q < m, ∀ r < m, ∀ s < m, V (b p) (b q) (b r) (b s) = V p q r s) (hp : ∀ p q, pw (b p) (b q) = pw p q)
    (A : Anti C) (B : Anti D) (s : ℝ) (s2 : s*s = 1) (e : ∀ i j k l n, D i j k l n = s * C (b i) (b j) (b k) (b l) (b n)) :
    BF L M m h V E D D - Pen L pw D = BF L M m h V E C C - Pen L pw C := by
  have S {k} (bk : ∀ p, b p < k ↔ p < k) {f g : ℕ → ℝ} (e : ∀ p < k, f p = g (b p)) : ∑ p ∈ range k, f p = ∑ p ∈ range k, g p :=
    sum_bijective b (Function.Involutive.bijective bb) (by simp [bk]) (by simpa)
  have ss (x y : ℝ) : s*x*(s*y) = x*y := by linear_combination x*y*s2
  have v (t u v w p q) : vw t D u v w p q = s * vw t C (b u) (b v) (b w) (b p) (b q) := by unfold vw; /-> ⊢ (if t = 0 then D p u v q w else if t = 1 then D p q u v w else D u v w p q) = s * if t = 0 then C (b p) (b u) (b v) (b q) (b w) else if t = 1 then C (b p) (b q) (b u) (b v) (b w) else C (b u) (b v) (b w) (b p) (b q) -/ split_ifs <;> apply e
  have a1 : One L M h D D = One L M h C C := by
    simp only [One, S4, S3, Q1, S2']; congr 2 <;> exact S bL fun _ _ => S bL fun _ _ => S bL fun _ _ => S bL fun _ _ => S bM fun p hp => S bM fun q hq => by simp only [e, ss, hh p hp q hq]
  have a2 (t) : S3 L (fun u v w => Q2 m V (vw t D u v w) (vw t D u v w)) = S3 L (fun u v w => Q2 m V (vw t C u v w) (vw t C u v w)) := by
    simp only [S4, S3, Q2]; /-> ⊢ ∑ x ∈ range L, ∑ x_1 ∈ range L, ∑ c ∈ range L, ∑ x_2 ∈ range m, ∑ x_3 ∈ range m, ∑ x_4 ∈ range m, ∑ x_5 ∈ range m, V x_2 x_3 x_4 x_5 * (vw t D x x_1 c x_2 x_3 * vw t D x x_1 c x_4 x_5) = ∑ x ∈ range L, ∑ x_1 ∈ range L, ∑ c ∈ range L, ∑ x_2 ∈ range m, ∑ x_3 ∈ range m, ∑ x_4 ∈ range m, ∑ x_5 ∈ range m, V x_2 x_3 x_4 x_5 * (vw t C x x_1 c x_2 x_3 * vw t C x x_1 c x_4 x_5) -/ exact S bL fun _ _ => S bL fun _ _ => S bL fun _ _ => S bm fun p a => S bm fun q b => S bm fun r c => S bm fun s d => by simp only [v, ss, hV p a q b r c s d]
  have a3 : 12 * Dot L D D = 12 * Dot L C C := by
    rw [← Dot.all A A, ← Dot.all B B]; simp only [S5, S4, S3]; /-> ⊢ ∑ x ∈ range L, ∑ x_1 ∈ range L, ∑ x_2 ∈ range L, ∑ x_3 ∈ range L, ∑ x_4 ∈ range L, D x x_1 x_2 x_3 x_4 * D x x_1 x_2 x_3 x_4 = ∑ x ∈ range L, ∑ x_1 ∈ range L, ∑ x_2 ∈ range L, ∑ x_3 ∈ range L, ∑ x_4 ∈ range L, C x x_1 x_2 x_3 x_4 * C x x_1 x_2 x_3 x_4 -/ exact S bL fun _ _ => S bL fun _ _ => S bL fun _ _ => S bL fun _ _ => S bL fun _ _ => by simp only [e, ss]
  have a4 : 2 * Pen L pw D = 2 * Pen L pw C := by
    rw [Pen_all A, Pen_all B]; simp only [S3, penF, S2', Cor]
    exact S bL fun _ _ => S bL fun _ _ => S bL fun _ _ => if_congr (by simp only [b3]) (S bL fun _ _ => S bL fun _ _ => by rw [mul_assoc, v, ss, hp, hp, mul_assoc]) rfl
  unfold BF; rw [a1, mul_left_cancel₀ (by simp) a3]; /-> ⊢ One L M h C C / 12 + Pair L m V D D - E * Dot L C C - Pen L pw D = One L M h C C / 12 + Pair L m V C C - E * Dot L C C - Pen L pw C -/ linarith [Pair_all (L := L) (M := m) A V, Pair_all (L := L) (M := m) B V, a2 0, a2 1, a2 2]
end H7
end

noncomputable section
namespace H7
open MeasureTheory Finset Filter Topology ComplexConjugate Real
abbrev Z14 := ZMod 14
def ch (u : Z14) : ℂ := ZMod.stdAddChar u
lemma ch_add (u v) : ch (u+v) = ch u * ch v := AddChar.map_add_eq_mul ..
@[simp] lemma ch_zero : ch 0 = 1 := AddChar.map_zero_eq_one _
lemma ch_neg (u) : ch (-u) = conj (ch u) := AddChar.map_neg_eq_conj ..
lemma ch_unit (u) : conj (ch u) * ch u = 1 := by rw [← ch_neg, ← ch_add]; /-> ⊢ ch (-u + u) = 1 -/ simp
lemma ch_nat (k : ℕ) : (ch k).re = cos (π*k/7) ∧ (ch k).im = sin (π*k/7) := by
  have := ZMod.stdAddChar_coe (N := 14) k
  --> this : ZMod.stdAddChar ↑↑k = Complex.exp (2 * ↑π * Complex.I * ↑↑k / ↑14)
  rw [← Complex.exp_ofReal_mul_I_re, ← Complex.exp_ofReal_mul_I_im, show Complex.exp _ = ch k from .trans (by congr 1; push_cast; ring) (by simpa only [Int.cast_natCast] using this.symm : Complex.exp (2*π*Complex.I*k/(14:ℕ)) = ZMod.stdAddChar (k:Z14))]; /-> ⊢ (ch ↑k).re = (ch ↑k).re ∧ (ch ↑k).im = (ch ↑k).im -/ simp
lemma ch_7 : ch 7 = -1 := by have := ch_nat 7; /-> this : (ch ↑7).re = cos (π * ↑7 / 7) ∧ (ch ↑7).im = sin (π * ↑7 / 7) -/ apply Complex.ext <;> simp_all
lemma ch_7u (u : Z14) : ch (7*u) = 1 ∨ ch (7*u) = -1 := by
  obtain h | h : 7*u = 0 ∨ 7*u = 7 := by revert u; /-> ⊢ ∀ (u : Z14), 7 * u = 0 ∨ 7 * u = 7 -/ decide
  all_goals simp [h, ch_7]
def rot (u : Z14) (x : Space) : Space := pt (x 0*(ch (2*u)).re - x 1*(ch (2*u)).im) (x 0*(ch (2*u)).im + x 1*(ch (2*u)).re) (x 2*(ch (7*u)).re)
def my (x : Space) : Space := pt (x 0) (-x 1) (x 2)
@[simp] lemma rot_zero (x) : rot 0 x = x := by apply ext3 <;> simp [rot]
@[simp] lemma my_my (x) : my (my x) = x := by apply ext3 <;> simp [my]
lemma rot_rot (u v x) : rot u (rot v x) = rot (u+v) x := by
  apply ext3 <;> simp only [rot, pt0, pt1, pt2, mul_add _ u v, ch_add, Complex.mul_re, Complex.mul_im] <;> try ring1
  --> ⊢ x.ofLp 2 * (ch (7 * v)).re * (ch (7 * u)).re = x.ofLp 2 * ((ch (7 * u)).re * (ch (7 * v)).re - (ch (7 * u)).im * (ch (7 * v)).im)
  rcases ch_7u u with h | h <;> simp [h]
lemma my_rot (u x) : my (rot u x) = rot (-u) (my x) := by apply ext3 <;> simp [rot, my, ch_neg]; /-> ⊢ -(x.ofLp 1 * (ch (2 * u)).re) + -(x.ofLp 0 * (ch (2 * u)).im) = -(x.ofLp 0 * (ch (2 * u)).im) + -(x.ofLp 1 * (ch (2 * u)).re) -/ ring
def Iso (e : Space → Space) : Prop := Sy e ∧ ∀ x y, ‖e x - e y‖ = ‖x-y‖
lemma iso_rot (u) : Iso (rot u) := by
  refine ⟨sy_of _ 13 (fun x => ?_) (by intros; apply ext3 <;> simp [rot] <;> ring) (by intros; apply ext3 <;> simp [rot] <;> ring), fun x y => ?_⟩
  --> x : Space  ⊢ (rot u)^[13 + 1] x = x
  · simp only [Function.iterate_succ_apply, Function.iterate_zero_apply, rot_rot]; convert rot_zero x; /-> ⊢ u + (u + (u + (u + (u + (u + (u + (u + (u + (u + (u + (u + (u + u)))))))))))) = 0 -/ grind
  --> x y : Space  ⊢ ‖rot u x - rot u y‖ = ‖x - y‖
  · rw [← sq_eq_sq₀ (norm_nonneg _) (norm_nonneg _), dsq, dsq]
    --> ⊢ ((rot u x).ofLp 0 - (rot u y).ofLp 0) ^ 2 + ((rot u x).ofLp 1 - (rot u y).ofLp 1) ^ 2 + ((rot u x).ofLp 2 - (rot u y).ofLp 2) ^ 2 = (x.ofLp 0 - y.ofLp 0) ^ 2 + (x.ofLp 1 - y.ofLp 1) ^ 2 + (x.ofLp 2 - y.ofLp 2) ^ 2
    have := congrArg Complex.re (ch_unit (2*u))
    --> this : ((starRingEnd ℂ) (ch (2 * u)) * ch (2 * u)).re = Complex.re 1
    simp at this
    --> this : (ch (2 * u)).re * (ch (2 * u)).re + (ch (2 * u)).im * (ch (2 * u)).im = 1
    rcases ch_7u u with h | h <;> simp [rot, h] <;> linear_combination ((x 0-y 0)^2+(x 1-y 1)^2)*this
lemma iso_my : Iso my := ⟨sy_of _ 1 my_my (by intros; apply ext3 <;> simp [my]; ring) (by intros; apply ext3 <;> simp [my]), fun x y => by
  --> ⊢ ‖my x - my y‖ = ‖x - y‖
  rw [← sq_eq_sq₀ (norm_nonneg _) (norm_nonneg _), dsq, dsq]; simp [my]; /-> ⊢ (-x.ofLp 1 + y.ofLp 1) ^ 2 = (x.ofLp 1 - y.ofLp 1) ^ 2 -/ ring⟩
lemma Iso.gs {e} (h : Iso e) (a c x) : gs a (e c) (e x) = gs a c x := by simp only [H7.gs, h.2]
lemma Iso.two {e} (h : Iso e) : Sy fun z : S2 => ((e z.1, e z.2) : S2) := by
  obtain ⟨m, L, rfl⟩ := h.1; /-> L : Space ≃L[ℝ] Space;  h : Iso ⇑L;  m : MeasurePreserving (⇑L) volume volume  ⊢ Sy fun z => (L z.1, L z.2) -/ exact ⟨m.prod m, L.prodCongr L, rfl⟩
lemma sum_z {A : Type} [AddCommMonoid A] (f : Z14 → A) : ∑ u, f u = ∑ u ∈ range 14, f u :=
  sum_nbij' ZMod.val Nat.cast (by simp [ZMod.val_lt]) (by simp) (by simp) (by simp) (by simp)
class Act (X : Type) [NormedAddCommGroup X] [NormedSpace ℝ X] [MeasureSpace X] where
  r : Z14 → X → X
  m : X → X
  rs : ∀ u, Sy (r u)
  ms : Sy m
  rr : ∀ u v x, r u (r v x) = r (u+v) x
  r0 : ∀ x, r 0 x = x
  mr : ∀ u x, m (r u x) = r (-u) (m x)
instance : Act Space := ⟨rot, my, fun u => (iso_rot u).1, iso_my.1, rot_rot, rot_zero, my_rot⟩
instance : Act S2 := ⟨fun u z => (rot u z.1, rot u z.2), fun z => (my z.1, my z.2), fun u => (iso_rot u).two, iso_my.two, by simp [rot_rot], by simp, by simp [my_rot]⟩
section
variable {X : Type} [NormedAddCommGroup X] [NormedSpace ℝ X] [FiniteDimensional ℝ X] [MeasureSpace X] [BorelSpace X] [(volume : Measure X).IsAddHaarMeasure] [Act X]
  {f g : X → ℂ} {l k : Z14} {ι : Type}
def Ch (l : Z14) (f : X → ℂ) : Prop := ∀ u x, f (Act.r u x) = ch (l*u) * f x
def Mir (f : X → ℂ) : Prop := ∀ x, f (Act.m x) = conj (f x)
lemma Ch.orth (a : Ch l f) (b : Ch k g) (n : l ≠ k) : ip f g = 0 := by
  have := (Act.rs (X := X) 1).ip f g
  --> this : (ip (fun x => f (Act.r 1 x)) fun x => g (Act.r 1 x)) = ip f g
  simp only [a _ _, b _ _, mul_one] at this
  --> this : (ip (fun x => ch l * f x) fun x => ch k * g x) = ip f g
  rw [ip_cmul, ← ip_conj g, ip_cmul, map_mul, ip_conj] at this
  --> this : ch k * ((starRingEnd ℂ) (ch l) * ip f g) = ip f g
  by_contra h
  --> h : ¬ip f g = 0  ⊢ False
  exact n (ZMod.injective_stdAddChar (mul_right_cancel₀ h (show ch l * _ = ch k * _ by linear_combination -ch l*this + ch k*ip f g*ch_unit l)))
lemma Mir.real (a : Mir f) (b : Mir g) : ip f g = (ip f g).re := by
  refine (Complex.conj_eq_iff_re.1 (.trans ?_ ((Act.ms (X := X)).ip f g))).symm
  --> ⊢ (starRingEnd ℂ) (ip f g) = ip (fun x => f (Act.m x)) fun x => g (Act.m x)
  simp [ip, a _, b _, ← integral_conj]
lemma Ch.zero : Ch l fun _ : X => 0 := fun _ _ => by simp
lemma Ch.mul (a : Ch l f) (c : ℂ) : Ch l fun x => c * f x := fun u x => by simp only [a u x]; /-> ⊢ c * (ch (l * u) * f x) = ch (l * u) * (c * f x) -/ ring
lemma Ch.add (a : Ch l f) (b : Ch l g) : Ch l fun x => f x + g x := fun u x => by simp only [a u x, b u x]; /-> ⊢ ch (l * u) * f x + ch (l * u) * g x = ch (l * u) * (f x + g x) -/ ring
lemma Ch.sub (a : Ch l f) (b : Ch l g) : Ch l fun x => f x - g x := fun u x => by simp only [a u x, b u x]; /-> ⊢ ch (l * u) * f x - ch (l * u) * g x = ch (l * u) * (f x - g x) -/ ring
lemma Ch.cj (a : Ch l f) : Ch (-l) fun x => conj (f x) := fun u x => by simp [a u x, ch_neg]
lemma Ch.lin {s : Finset ι} {c : ι → ℂ} {f : ι → X → ℂ} (a : ∀ i ∈ s, c i = 0 ∨ Ch l (f i)) : Ch l fun x => ∑ i ∈ s, c i * f i x := fun u x => by
  --> ⊢ (fun x => ∑ i ∈ s, c i * f i x) (Act.r u x) = ch (l * u) * (fun x => ∑ i ∈ s, c i * f i x) x
  rw [mul_sum]; refine sum_congr rfl fun i hi => ?_
  --> i : ι;  hi : i ∈ s  ⊢ c i * f i (Act.r u x) = ch (l * u) * (c i * f i x)
  rcases a i hi with h | h
  --> h : c i = 0
  · simp [h]
  --> h : Ch l (f i)
  · exact h.mul _ u x
lemma Mir.lin {s : Finset ι} (c : ι → ℝ) {f : ι → X → ℂ} (a : ∀ i, Mir (f i)) : Mir fun x => ∑ i ∈ s, c i * f i x := fun x => by simp [a _ x]
def rng (l : Z14) (f : X → ℂ) (x : X) : ℂ := ∑ u, ch (l*u) * f (Act.r (-u) x)
lemma rng_ch (l) (f : X → ℂ) : Ch l (rng l f) := fun w x => by
  --> ⊢ rng l f (Act.r w x) = ch (l * w) * rng l f x
  simp only [rng, Act.rr, mul_sum]; rw [← Equiv.sum_comp (Equiv.addLeft w)]; /-> ⊢ ∑ i, ch (l * (Equiv.addLeft w) i) * f (Act.r (-(Equiv.addLeft w) i + w) x) = ∑ i, ch (l * w) * (ch (l * i) * f (Act.r (-i) x)) -/ simp [mul_add, ch_add, mul_assoc]
lemma Mir.rng (a : Mir f) (l) : Mir (rng l f) := fun x => by
  --> ⊢ H7.rng l f (Act.m x) = (starRingEnd ℂ) (H7.rng l f x)
  simp only [H7.rng, ← Act.mr, a _, map_sum]; rw [← Equiv.sum_comp (Equiv.neg _)]; /-> ⊢ ∑ i, ch (l * (Equiv.neg Z14) i) * (starRingEnd ℂ) (f (Act.r ((Equiv.neg Z14) i) x)) = ∑ x_1, (starRingEnd ℂ) (ch (l * x_1) * f (Act.r (-x_1) x)) -/ simp [ch_neg]
lemma Dec.rng (a : Dec f) (l) : Dec (rng l f) := .sum fun _ _ => ((Act.rs _).dec a).pmul (.const _)
lemma Nice.rng (a : Nice f) (l) : Nice (rng l f) := .sum fun _ _ => ((Act.rs _).nice a).cmul _
lemma Ch.ip_rng (a : Ch l f) (df : Dec f) (dg : Dec g) : ip f (rng l g) = 14 * ip f g := by
  refine (ip_lin _ df.l2 fun _ _ => (Act.rs _).dec dg).trans ((sum_congr rfl fun u _ => ?_).trans (show ∑ _ : Z14, ip f g = _ by simp))
  --> u : Z14;  x✝ : u ∈ univ  ⊢ (ch (l * u) * ip f fun x => g (Act.r (-u) x)) = ip f g
  rw [← (Act.rs (X := X) u).ip]; simp only [a _ _, Act.rr, neg_add_cancel, Act.r0]
  --> ⊢ (ch (l * u) * ip (fun x => ch (l * u) * f x) fun x => g x) = ip f g
  rw [← ip_conj g, ip_cmul, map_mul, ip_conj]; /-> ⊢ ch (l * u) * ((starRingEnd ℂ) (ch (l * u)) * ip f g) = ip f g -/ linear_combination ip f g * ch_unit (l*u)
end
lemma gc_rot (a c u x) : gc a c (rot (-u) x) = gc a (rot u c) x := by
  unfold gc; rw [← (iso_rot u).gs, rot_rot]; /-> ⊢ ↑(gs a (rot u c) (rot (u + -u) x)) = ↑(gs a (rot u c) x) -/ simp
lemma rng_gc (l a c) : rng l (gc a c) = fun x => ∑ u ∈ range 14, ch (l*u) * gc a (rot u c) x := by
  ext x; rw [rng, sum_z]; /-> x : Space  ⊢ ∑ u ∈ range 14, ch (l * ↑u) * gc a c (Act.r (-↑u) x) = ∑ u ∈ range 14, ch (l * ↑u) * gc a (rot (↑u) c) x -/ simp only [Act.r, gc_rot]
lemma gc_mir (a r z) : Mir (gc a (pt r 0 z)) := fun x => by
  --> ⊢ gc a (pt r 0 z) (Act.m x) = (starRingEnd ℂ) (gc a (pt r 0 z) x)
  simp only [gc, Complex.conj_ofReal, Act.m]; rw [← iso_my.gs, my_my]; /-> ⊢ ↑(gs a (my (pt r 0 z)) x) = ↑(gs a (pt r 0 z) x) -/ simp [my]
lemma Ch.tens {f g : Space → ℂ} {l k} (a : Ch l f) (b : Ch k g) : Ch (l+k) (tens f g) := fun u z => by
  --> ⊢ H7.tens f g (Act.r u z) = ch ((l + k) * u) * H7.tens f g z
  refine (congrArg₂ (·*·) (a u z.1) (b u z.2)).trans ?_; simp only [add_mul, ch_add, H7.tens]; /-> ⊢ ch (l * u) * f z.1 * (ch (k * u) * g z.2) = ch (l * u) * ch (k * u) * (f z.1 * g z.2) -/ ring
lemma Mir.tens {f g : Space → ℂ} (a : Mir f) (b : Mir g) : Mir (tens f g) := fun z => (congrArg₂ (·*·) (a z.1) (b z.2)).trans (map_mul ..).symm
lemma Ch.kmul {F : S2 → ℂ} {l} (a : Ch l F) (K : ℝ → ℝ) : Ch l fun z : S2 => K ‖z.1-z.2‖ * F z := fun u z => by
  --> ⊢ (fun z => ↑(K ‖z.1 - z.2‖) * F z) (Act.r u z) = ch (l * u) * (fun z => ↑(K ‖z.1 - z.2‖) * F z) z
  simp only [a u z]; simp only [Act.r, (iso_rot u).2]; /-> ⊢ ↑(K ‖z.1 - z.2‖) * (ch (l * u) * F z) = ch (l * u) * (↑(K ‖z.1 - z.2‖) * F z) -/ ring
lemma Mir.kmul {F : S2 → ℂ} (a : Mir F) (K : ℝ → ℝ) : Mir fun z : S2 => K ‖z.1-z.2‖ * F z := fun z => by
  --> ⊢ (fun z => ↑(K ‖z.1 - z.2‖) * F z) (Act.m z) = (starRingEnd ℂ) ((fun z => ↑(K ‖z.1 - z.2‖) * F z) z)
  simp only [a z]; /-> ⊢ ↑(K ‖(Act.m z).1 - (Act.m z).2‖) * (starRingEnd ℂ) (F z) = (starRingEnd ℂ) (↑(K ‖z.1 - z.2‖) * F z) -/ simp [Act.m, iso_my.2]
lemma Iso.ctr {e} (h : Iso e) (f : Space → ℂ) (F : S2 → ℂ) (x) : ctr f F (e x) = ctr (fun y => f (e y)) (fun z : S2 => F (e z.1, e z.2)) x := (h.1.ip _ _).symm
lemma Ch.ctr {F : S2 → ℂ} {f : Space → ℂ} {l k} (a : Ch l F) (b : Ch k f) : Ch (l-k) (ctr f F) := fun u x => by
  --> ⊢ H7.ctr f F (Act.r u x) = ch ((l - k) * u) * H7.ctr f F x
  refine ((iso_rot u).ctr f F x).trans ((congrArg₂ (H7.ctr · · x) (funext (b u)) (funext (a u))).trans ?_)
  --> ⊢ H7.ctr (fun x => ch (k * u) * f x) (fun x => ch (l * u) * F x) x = ch ((l - k) * u) * H7.ctr f F x
  simp only [H7.ctr, ip, ← integral_const_mul, sub_eq_add_neg, add_mul, neg_mul, ch_add, ch_neg, map_mul]; congr 1; ext; /-> ⊢ (starRingEnd ℂ) (ch (k * u)) * (starRingEnd ℂ) (f x✝) * (ch (l * u) * F (x, x✝)) = ch (l * u) * (starRingEnd ℂ) (ch (k * u)) * ((starRingEnd ℂ) (f x✝) * F (x, x✝)) -/ ring
def hcas (z : ℂ) : ℝ := z.re + z.im
lemma hcas_mul (w z : ℂ) : hcas (w*z) = w.re * hcas z + w.im * hcas (conj z) := by simp [hcas]; /-> ⊢ w.re * z.re - w.im * z.im + (w.re * z.im + w.im * z.re) = w.re * (z.re + z.im) + w.im * (z.re + -z.im) -/ ring
lemma hcas_sum {ι : Type} (s : Finset ι) (f : ι → ℂ) : hcas (∑ i ∈ s, f i) = ∑ i ∈ s, hcas (f i) := by simp [hcas, sum_add_distrib]
@[simp] lemma hcas_real (x : ℝ) : hcas x = x := by simp [hcas]
def KI (K : ℝ → ℝ) : Prop := ∀ F G : S2 → ℂ, Dec F → Dec G → Integrable fun z : S2 => K ‖z.1-z.2‖ * (F z * G z)
lemma ki_r : KI (·) := fun _ _ a b => (a.mulp b.pol).rmul.int
lemma ki_1 : KI fun _ => 1 := fun _ _ a b => by simpa using (a.mulp b.pol).int
lemma ki_v : KI (·⁻¹) := fun F G a b => by
  --> ⊢ Integrable (fun z => ↑((fun x => x⁻¹) ‖z.1 - z.2‖) * (F z * G z)) volume
  have S := sy_of (fun z : S2 => (z.2-z.1,z.2)) 1 (by simp) (by simp; intros; abel) (by simp [smul_sub])
  --> S : Sy fun z => (z.2 - z.1, z.2)
  have I {F : S2 → ℂ} (hF : Dec F) : Integrable fun z : S2 => ‖z.1-z.2‖⁻¹ * ‖F z‖^2 := (S.intg _).1 (by simpa using sing_int (S.dec hF) 0)
  have := a.1; have := b.1
  --> this✝ : Continuous F;  this : Continuous G
  refine ((I a).add (I b)).mono' (Measurable.aestronglyMeasurable (by fun_prop)) (.of_forall fun z => ?_)
  --> z : S2  ⊢ ‖…‖ ≤ ((fun z => ‖z.1 - z.2‖⁻¹ * ‖F z‖ ^ 2) + fun z => ‖z.1 - z.2‖⁻¹ * ‖G z‖ ^ 2) z
  simp [← mul_add]; gcongr; /-> ⊢ ‖F z‖ * ‖G z‖ ≤ ‖F z‖ ^ 2 + ‖G z‖ ^ 2 -/ nlinarith [sq_nonneg (‖F z‖-‖G z‖), sq_nonneg ‖F z‖, sq_nonneg ‖G z‖]
def J4 (K : ℝ → ℝ) (a b c d : Space → ℂ) : ℂ := ∫ z : S2, K ‖z.1-z.2‖ * (tens a c z * tens b d z)
section
variable {K : ℝ → ℝ} {a b c d : Space → ℂ}
lemma J4.s1 : J4 K a b c d = J4 K b a c d := by unfold J4 tens; congr 1; ext; /-> x✝ : S2  ⊢ ↑(K ‖x✝.1 - x✝.2‖) * (a x✝.1 * c x✝.2 * (b x✝.1 * d x✝.2)) = ↑(K ‖x✝.1 - x✝.2‖) * (b x✝.1 * c x✝.2 * (a x✝.1 * d x✝.2)) -/ ring
lemma J4.s2 : J4 K a b c d = J4 K a b d c := by unfold J4 tens; congr 1; ext; /-> x✝ : S2  ⊢ ↑(K ‖x✝.1 - x✝.2‖) * (a x✝.1 * c x✝.2 * (b x✝.1 * d x✝.2)) = ↑(K ‖x✝.1 - x✝.2‖) * (a x✝.1 * d x✝.2 * (b x✝.1 * c x✝.2)) -/ ring
lemma J4.s3 : J4 K a b c d = J4 K c d a b := by unfold J4; rw [← sy_swap.int]; congr 1; ext z; simp only [tens, Prod.swap, norm_sub_rev z.2]; /-> z : Space × Space  ⊢ ↑(K ‖z.1 - z.2‖) * (a z.2 * c z.1 * (b z.2 * d z.1)) = ↑(K ‖z.1 - z.2‖) * (c z.1 * a z.2 * (d z.1 * b z.2)) -/ ring
lemma J4.cj : conj (J4 K a b c d) = J4 K (fun x => conj (a x)) (fun x => conj (b x)) (fun x => conj (c x)) (fun x => conj (d x)) := by simp [J4, ← integral_conj, tens]
lemma J4.iso {e} (h : Iso e) : J4 K (fun x => a (e x)) (fun x => b (e x)) (fun x => c (e x)) (fun x => d (e x)) = J4 K a b c d :=
  .trans (by simp only [J4, tens, h.2]) (h.two.int _)
lemma J4.ip : J4 K a b c d = ip (tens (fun x => conj (a x)) (fun x => conj (c x))) fun z => K ‖z.1-z.2‖ * tens b d z := by
  simp only [J4, H7.ip, tens, map_mul, Complex.conj_conj]; congr 1; ext; /-> x✝ : S2  ⊢ ↑(K ‖x✝.1 - x✝.2‖) * (a x✝.1 * c x✝.2 * (b x✝.1 * d x✝.2)) = a x✝.1 * c x✝.2 * (↑(K ‖x✝.1 - x✝.2‖) * (b x✝.1 * d x✝.2)) -/ ring
variable (k : KI K) {n : ℕ} {f : ℕ → Space → ℂ} (w : ℕ → ℂ) (hf : ∀ i < n, Dec (f i))
include k hf
lemma J4.l4 (ha : Dec a) (hb : Dec b) (hc : Dec c) : J4 K a b c (fun x => ∑ i ∈ range n, w i * f i x) = ∑ i ∈ range n, w i * J4 K a b c (f i) :=
  ((HI.sum (range n) fun i h => (hi (k _ _ (ha.tens hc) (hb.tens (hf i (mem_range.1 h))))).mul (w i)).cg (fun z => by simp only [tens, mul_sum]; congr! 1; ring) rfl).2
lemma J4.l3 (ha : Dec a) (hb : Dec b) (hd : Dec d) : J4 K a b (fun x => ∑ i ∈ range n, w i * f i x) d = ∑ i ∈ range n, w i * J4 K a b (f i) d := by
  simp only [J4.s2 (d := d)]; /-> ⊢ (J4 K a b d fun x => ∑ i ∈ range n, w i * f i x) = ∑ x ∈ range n, w x * J4 K a b d (f x) -/ exact J4.l4 k w hf ha hb hd
lemma J4.l2 (ha : Dec a) (hc : Dec c) (hd : Dec d) : J4 K a (fun x => ∑ i ∈ range n, w i * f i x) c d = ∑ i ∈ range n, w i * J4 K a (f i) c d := by
  simp only [J4.s3 (a := a)]; /-> ⊢ (J4 K c d a fun x => ∑ i ∈ range n, w i * f i x) = ∑ x ∈ range n, w x * J4 K c d a (f x) -/ exact J4.l4 k w hf hc hd ha
lemma J4.l1 (hb : Dec b) (hc : Dec c) (hd : Dec d) : J4 K (fun x => ∑ i ∈ range n, w i * f i x) b c d = ∑ i ∈ range n, w i * J4 K (f i) b c d := by
  simp only [J4.s1 (b := b)]; /-> ⊢ J4 K b (fun x => ∑ i ∈ range n, w i * f i x) c d = ∑ x ∈ range n, w x * J4 K b (f x) c d -/ exact J4.l2 k w hf hb hc hd
omit hf
lemma J4.rng {l1 l2 l3 l4} (ha : Dec a) (hb : Dec b) (hc : Dec c) (hd : Dec d) (cb : Ch l2 b) (cc : Ch l3 c) (cd : Ch l4 d) (z : l1+l2+l3+l4 = 0) :
    J4 K (rng l1 a) b c d = 14 * J4 K a b c d := by
  unfold H7.rng; simp only [sum_z]; rw [J4.l1 k _ (fun _ _ => (Act.rs _).dec ha) hb hc hd]
  --> ⊢ ∑ i ∈ range 14, ch (l1 * ↑i) * J4 K (fun x => a (Act.r (-↑i) x)) b c d = 14 * J4 K a b c d
  refine (sum_congr rfl fun u _ => ?_).trans (show ∑ _ ∈ range 14, J4 K a b c d = _ by simp)
  --> u : ℕ;  x✝ : u ∈ range 14  ⊢ ch (l1 * ↑u) * J4 K (fun x => a (Act.r (-↑u) x)) b c d = J4 K a b c d
  rw [← J4.iso (e := Act.r u) (iso_rot u)]; simp only [Act.rr, neg_add_cancel, Act.r0, cb _ _, cc _ _, cd _ _, J4, ← integral_const_mul, tens]
  --> ⊢ ∫ (a_1 : S2), ch (l1 * ↑u) * (↑(K ‖a_1.1 - a_1.2‖) * (a a_1.1 * (ch (l3 * ↑u) * c a_1.2) * (ch (l2 * ↑u) * b a_1.1 * (ch (l4 * ↑u) * d a_1.2)))) = ∫ (z : S2), ↑(K ‖z.1 - z.2‖) * (a z.1 * c z.2 * (b z.1 * d z.2))
  have : ch (l1*u) * ch (l2*u) * ch (l3*u) * ch (l4*u) = 1 := by simp [← ch_add, ← add_mul, z]
  congr 1; ext z; /-> z : S2  ⊢ ch (l1 * ↑u) * (↑(K ‖z.1 - z.2‖) * (a z.1 * (ch (l3 * ↑u) * c z.2) * (ch (l2 * ↑u) * b z.1 * (ch (l4 * ↑u) * d z.2)))) = … -/ linear_combination (K ‖z.1-z.2‖ * (a z.1 * c z.2 * (b z.1 * d z.2))) * this
end
lemma J4.real {K a b c d} (ha : Mir a) (hb : Mir b) (hc : Mir c) (hd : Mir d) : conj (J4 K a b c d) = J4 K a b c d := by
  rw [J4.cj, ← funext ha, ← funext hb, ← funext hc, ← funext hd]; /-> ⊢ (J4 K (fun x => a (Act.m x)) (fun x => b (Act.m x)) (fun x => c (Act.m x)) fun x => d (Act.m x)) = J4 K a b c d -/ exact J4.iso iso_my
lemma gram (n : ℕ) (S u : ℕ → ℕ → ℝ) (hS : ∀ a b, S a b = S b a)
    (hu : ∀ i a, u i a = (if i = a then 1 else 0) - ∑ k ∈ range i, (∑ b ∈ range n, u k b * S b i)/(∑ b ∈ range n, u k b * S b k) * u k a)
    (hp : ∀ i < n, 0 < ∑ b ∈ range n, u i b * S b i) : ∀ i < n, ∀ j < n,
    ∑ a ∈ range n, u i a * ∑ b ∈ range n, u j b * S b a = if i = j then ∑ b ∈ range n, u j b * S b j else 0 := by
  obtain ⟨R, hR⟩ : ∃ R : ℕ → ℕ → ℝ, ∀ k i, ∑ b ∈ range n, u k b * S b i = R k i := ⟨_, fun _ _ => rfl⟩
  have sy (i j) : ∑ a ∈ range n, u i a * R j a = ∑ a ∈ range n, u j a * R i a := by
    simp only [← hR, mul_sum]; rw [sum_comm]; congr! 2; rw [hS]; /-> a✝¹ : x✝¹ ∈ range n;  a✝ : x✝ ∈ range n  ⊢ u i x✝ * (u j x✝¹ * S x✝ x✝¹) = u j x✝¹ * (u i x✝ * S x✝ x✝¹) -/ ring
  simp only [hR] at hu hp ⊢
  --> hu : ∀ (i a : ℕ), u i a = (if i = a then 1 else 0) - ∑ x ∈ range i, R x i / R x x * u x a
  --> hp : ∀ i < n, 0 < R i i
  --> ⊢ ∀ i < n, ∀ j < n, ∑ x ∈ range n, u i x * R j x = if i = j then R j j else 0
  have K (i) (hi : i < n) : ∀ j ≤ i, ∑ a ∈ range n, u i a * R j a = if i = j then R j j else 0 := by
    induction i using Nat.strong_induction_on with | _ i ih
    --> ih : ∀ m < i, m < n → ∀ j ≤ m, ∑ a ∈ range n, u m a * R j a = if m = j then R j j else 0
    have e (j) : ∑ a ∈ range n, u i a * R j a = R j i - ∑ k ∈ range i, R k i/R k k * ∑ a ∈ range n, u k a * R j a := by
      simp only [hu i, sub_mul, sum_sub_distrib, sum_mul, mul_sum, mul_assoc]; rw [sum_comm]; /-> ⊢ ∑ x ∈ range n, (if i = x then 1 else 0) * R j x - ∑ y ∈ range i, ∑ x ∈ range n, R y i / R y y * (u y x * R j x) = R j i - ∑ x ∈ range i, ∑ i_1 ∈ range n, R x i / R x x * (u x i_1 * R j i_1) -/ simp [hi]
    have z (j) (hj : j < i) : ∑ a ∈ range n, u i a * R j a = 0 := by
      rw [e, sum_eq_single_of_mem j (mem_range.2 hj), ih j hj (by omega) j le_rfl, if_pos rfl, div_mul_cancel₀ _ (hp j (by omega)).ne', sub_self]
      --> ⊢ ∀ b ∈ range i, b ≠ j → R b i / R b b * ∑ a ∈ range n, u b a * R j a = 0
      intro k hk ne; rw [mem_range] at hk
      --> k : ℕ;  hk : k < i;  ne : k ≠ j  ⊢ R k i / R k k * ∑ a ∈ range n, u k a * R j a = 0
      rcases le_total j k with l | l
      --> l : j ≤ k
      · rw [ih k hk (by omega) j l]; /-> ⊢ (R k i / R k k * if k = j then R j j else 0) = 0 -/ simp [ne]
      --> l : k ≤ j
      · rw [sy, ih j hj (by omega) k l]; /-> ⊢ (R k i / R k k * if j = k then R k k else 0) = 0 -/ simp [ne.symm]
    intro j hj; split_ifs with k
    --> j : ℕ;  hj : j ≤ i;  k : i = j  ⊢ ∑ a ∈ range n, u i a * R j a = R j j
    · rw [e, ← k, sum_eq_zero fun k hk => by rw [sy, z k (mem_range.1 hk), mul_zero], sub_zero]
    --> j : ℕ;  hj : j ≤ i;  k : ¬i = j  ⊢ ∑ a ∈ range n, u i a * R j a = 0
    · exact z j (by omega)
  intro i hi j hj
  --> i : ℕ;  hi : i < n;  j : ℕ;  hj : j < n
  rcases le_or_gt j i with l | l
  --> l : j ≤ i
  · exact K i hi j l
  --> l : i < j
  · rw [sy, K j hj i l.le, if_neg l.ne, if_neg l.ne']
lemma tri (n : ℕ) (A : ℕ → ℕ → ℝ) (x : ℕ → ℝ) (h : ∀ i < n, ∀ j < n, A i j = A j i) :
    ∑ i ∈ range n, x i * (A i i * x i + 2*∑ j ∈ range i, A i j * x j) = ∑ i ∈ range n, x i * ∑ j ∈ range n, A i j * x j := by
  induction n with
  --> h : ∀ i < 0, ∀ j < 0, A i j = A j i
  --> ⊢ ∑ i ∈ range 0, … = ∑ i ∈ range 0, x i * ∑ j ∈ range 0, A i j * x j
  | zero => rfl
  | succ n ih =>
    --> ih : (∀ i < n, ∀ j < n, A i j = A j i) → ∑ i ∈ range n, x i * (A i i * x i + 2 * ∑ j ∈ range i, A i j * x j) = ∑ i ∈ range n, x i * ∑ j ∈ range n, A i j * x j
    --> h : ∀ i < n + 1, ∀ j < n + 1, A i j = A j i
    --> ⊢ ∑ i ∈ range (n + 1), … = ∑ i ∈ range (n + 1), x i * ∑ j ∈ range (n + 1), A i j * x j
    rw [sum_range_succ, ih fun i a j b => h i (by omega) j (by omega)]; simp only [sum_range_succ, mul_add, sum_add_distrib]
    --> ⊢ ∑ i ∈ range n, x i * ∑ j ∈ range n, A i j * x j + (x n * (A n n * x n) + x n * (2 * ∑ j ∈ range n, A n j * x j)) = ∑ i ∈ range n, x i * ∑ j ∈ range n, A i j * x j + x n * ∑ j ∈ range n, A n j * x j + (∑ x_1 ∈ range n, x x_1 * (A x_1 n * x n) + x n * (A n n * x n))
    rw [show ∑ i ∈ range n, x i * (A i n * x n) = x n * ∑ j ∈ range n, A n j * x j by
      rw [mul_sum]; exact sum_congr rfl fun i hi => by rw [h i (by simp at hi; omega) n (by omega)]; ring]; /-> ⊢ … = … + (x n * ∑ j ∈ range n, A n j * x j + x n * (A n n * x n)) -/ ring
end H7
end

noncomputable section
namespace H7
open MeasureTheory Finset Filter Topology ComplexConjugate Real
def ri (z w : ℂ) : ℝ := (conj z * w).re
def VC (m : ℕ) (V : T4) (c d : ℕ × ℕ → ℂ) : ℝ := ∑ i ∈ sq2 m, ∑ j ∈ sq2 m, V i.1 i.2 j.1 j.2 * ri (c i) (d j)
def Vap (m : ℕ) (V : T4) (c : ℕ × ℕ → ℂ) (i : ℕ × ℕ) : ℂ := ∑ j ∈ sq2 m, V i.1 i.2 j.1 j.2 * c j
structure Setup where
  (φ : ℕ → Space → ℂ) (M m : ℕ) (lz : ℕ → Z14) (bar : ℕ → ℕ) (h : ℕ → ℕ → ℝ) (V : T4) (lam y : ℕ → ℝ) (α β δ ε E : ℝ) (W : ℝ → ℝ)
namespace Setup
variable (S : Setup)
def lq (f : Space → ℂ) : ℝ := S2' S.M fun p q => (S.h p q - S.y p * S.y q) * ri (ip (S.φ p) f) (ip (S.φ q) f)
def b (f : Space → ℂ) : ℝ := h1 S.ε f - S.lq f
structure Ok : Prop where
  fr : Frame S.φ
  on : ON S.φ S.M
  mM : S.m ≤ S.M
  ch : ∀ p < S.M, Ch (S.lz p) (S.φ p)
  cj : ∀ p < S.M, ∀ x, conj (S.φ p x) = S.φ (S.bar p) x
  bb : ∀ p, S.bar (S.bar p) = p
  bk : ∀ k, k = 3 ∨ k = S.m ∨ S.M ≤ k → ∀ p, S.bar p < k ↔ p < k
  bz : ∀ p, S.lz (S.bar p) = -S.lz p
  bh : ∀ p < S.M, ∀ q < S.M, S.h (S.bar p) (S.bar q) = S.h p q
  bV : ∀ p < S.m, ∀ q < S.m, ∀ r < S.m, ∀ s < S.m, S.V (S.bar p) (S.bar q) (S.bar r) (S.bar s) = S.V p q r s
  bl : ∀ p < S.M, S.lam (S.bar p) = S.lam p
  hz : ∀ p < S.M, ∀ q < S.M, S.h p q = 0 ∨ S.lz p = S.lz q
  Vz : ∀ p q r s, S.V p q r s = 0 ∨ S.lz p + S.lz q = S.lz r + S.lz s
  tail : Tail S.φ S.M S.b S.lam S.α S.β S.δ S.W
  baz : ∀ c, (kap (gem S.φ S.m (Vap S.m S.V c)) (gem S.φ S.m (Vap S.m S.V c))).re ≤ VC S.m S.V c c
structure Tup (T : Prop) (X ρ ζ U : S2 → ℂ) : Prop where
  d : Dec ρ
  s : ∀ z, ρ z.swap = ρ z
  x : ∃ ξ, X = fun z => ρ z - gem S.φ S.M ξ z
  z : ∃ σ, ζ = fun z => ρ z - gem S.φ S.M σ z
  u : FM S.W ζ U
  t : ¬T → ∀ z, ρ z = 0 ∧ U z = 0
def tv (X : S2 → ℂ) (i : ℕ × ℕ) : ℂ := kap (pp S.φ i) X
def cost (X ρ ζ U : S2 → ℂ) : ℝ := (kap X X).re + (ip ζ U).re/S.α + 2/S.δ*∑ q ∈ range 3, nr (qc S.φ S.M q ρ) - VC S.m S.V (S.tv X) (S.tv X)
def lin (c : ℕ × ℕ → ℂ) (X : S2 → ℂ) : ℝ := 2*(ip (gem S.φ S.M c) X).re - VC S.m S.V c (S.tv X) - VC S.m S.V (S.tv X) c
def Gain (T : Prop) (μ : Z14) (c : ℕ × ℕ → ℂ) (g : ℝ) : Prop :=
  ∃ X ρ ζ U, S.Tup T X ρ ζ U ∧ Ch μ X ∧ Ch μ ρ ∧ Ch μ ζ ∧ Ch μ U ∧ g = S.lin c X - S.cost X ρ ζ U
variable {S} {T : Prop} {X ρ ζ U : S2 → ℂ}
lemma gain_zero (μ c) : S.Gain T μ c 0 :=
  ⟨fun _ => 0, fun _ => 0, fun _ => 0, fun _ => 0, ⟨.zero, by simp, ⟨0, by simp [gem]⟩, ⟨0, by simp [gem]⟩, .zero, by simp⟩, .zero, .zero, .zero, .zero,
    by simp [lin, cost, VC, tv, kap, ip, ri, nr, qc, qrj, prj, ctr]⟩
lemma qc_mul (φ M q) (s : ℂ) : qc φ M q (fun z => s * ρ z) = fun x => s * qc φ M q ρ x := by
  have : ctr (φ q) (fun z => s * ρ z) = fun x => s * ctr (φ q) ρ x := funext fun _ => ip_cmul ..
  ext; /-> x✝ : Space  ⊢ qc φ M q (fun z => s * ρ z) x✝ = s * qc φ M q ρ x✝ -/ simp only [qc, this, qrj, prj, ip_cmul, mul_sub, mul_sum, mul_assoc]
lemma Tup.gain {μ} (t : S.Tup T X ρ ζ U) (a : Ch μ X) (b : Ch μ ρ) (c : Ch μ ζ) (d : Ch μ U) (s : ℂ) (v) :
    S.Gain T μ v (S.lin v (fun z => s * X z) - ‖s‖^2 * S.cost X ρ ζ U) := by
  have G (ξ z) : s * (ρ z - gem S.φ S.M ξ z) = s * ρ z - gem S.φ S.M (fun i => s * ξ i) z := by simp only [gem, mul_sub, mul_sum, mul_assoc]
  refine ⟨_, _, _, _, ⟨t.d.pmul (.const s), by simp only [t.s, implies_true], ?_, ?_, t.u.mul s, fun h z => by simp [t.t h z]⟩, a.mul s, b.mul s, c.mul s, d.mul s, ?_⟩
  --> ⊢ ∃ ξ, (fun x => s * X x) = fun z => s * ρ z - gem S.φ S.M ξ z
  · obtain ⟨ξ, e⟩ := t.x; /-> ξ : ℕ × ℕ → ℂ;  e : X = fun z => ρ z - gem S.φ S.M ξ z -/ exact ⟨_, funext fun z => by rw [e]; /-> z : S2  ⊢ s * (fun z => ρ z - gem S.φ S.M ξ z) z = s * ρ z - gem S.φ S.M ?m.197 z -/ exact G ξ z⟩
  --> ⊢ ∃ σ, (fun z => s * ζ z) = fun z => s * ρ z - gem S.φ S.M σ z
  · obtain ⟨ξ, e⟩ := t.z; /-> ξ : ℕ × ℕ → ℂ;  e : ζ = fun z => ρ z - gem S.φ S.M ξ z -/ exact ⟨_, funext fun z => by rw [e]; /-> z : S2  ⊢ s * (fun z => ρ z - gem S.φ S.M ξ z) z = s * ρ z - gem S.φ S.M ?m.224 z -/ exact G ξ z⟩
  --> ⊢ (S.lin v fun z => s * X z) - ‖s‖ ^ 2 * S.cost X ρ ζ U = (S.lin v fun x => s * X x) - S.cost (fun x => s * X x) (fun x => s * ρ x) (fun z => s * ζ z) fun z => s * U z
  have I (f g : S2 → ℂ) : (ip (fun z => s * f z) (fun z => s * g z)).re = ‖s‖^2 * (ip f g).re := by
    rw [ip_cmul, ← ip_conj g, ip_cmul, map_mul, ip_conj]; simp [cn]; /-> ⊢ s.re * (s.re * (ip f g).re + s.im * (ip f g).im) - s.im * (s.re * (ip f g).im + -(s.im * (ip f g).re)) = (s.re ^ 2 + s.im ^ 2) * (ip f g).re -/ ring
  have R (a b) : ri (s*a) (s*b) = ‖s‖^2 * ri a b := by simp [ri, cn]; /-> ⊢ (s.re * a.re - s.im * a.im) * (s.re * b.re - s.im * b.im) - (-(s.re * a.im) + -(s.im * a.re)) * (s.re * b.im + s.im * b.re) = (s.re ^ 2 + s.im ^ 2) * (a.re * b.re + a.im * b.im) -/ ring
  simp only [cost, VC, tv, kap, mul_left_comm _ s, I]
  simp only [ip_cmul, R, qc_mul, nr, norm_mul, mul_pow, integral_const_mul, mul_left_comm (S.V ..), ← mul_sum]; ring
variable (o : S.Ok)
include o
lemma Tup.dx (t : S.Tup T X ρ ζ U) : Dec X := by obtain ⟨ξ, e⟩ := t.x; rw [e]; /-> ξ : ℕ × ℕ → ℂ;  e : X = fun z => ρ z - gem S.φ S.M ξ z  ⊢ Dec fun z => ρ z - gem S.φ S.M ξ z -/ exact t.d.sub (o.on.gem _).dec
lemma Tup.main [Decidable T] (t : S.Tup T X ρ ζ U) {F} (n : Nice F) : ∃ (e : ℕ → ℝ) (m : ℝ), Tendsto e atTop (𝓝 m) ∧
    (∀ L, S.M ≤ L → e L ≤ if T then tl S.φ S.M S.b S.lam S.δ L F + tl S.φ S.M S.b S.lam S.δ L (sw F) else 0) ∧
    VC S.m S.V (cc S.φ F) (cc S.φ F) + S.lin (cc S.φ F) X - S.cost X ρ ζ U ≤ vv F + m := by
  have dx := t.dx o; have om := o.on.mono o.mM
  --> dx : Dec X;  om : ON S.φ S.m
  have rc (f g : S2 → ℂ) : (ip f g).re = (ip g f).re := by rw [← ip_conj, Complex.conj_re]
  let d i := cc S.φ F i - S.tv X i
  have b1 := o.baz d
  --> b1 : (kap (gem S.φ S.m (Vap S.m S.V d)) (gem S.φ S.m (Vap S.m S.V d))).re ≤ VC S.m S.V d d
  have dy := (om.gem (Vap S.m S.V d)).dec
  --> dy : Dec (gem S.φ S.m (Vap S.m S.V d))
  have iy : (ip F (gem S.φ S.m (Vap S.m S.V d))).re - (kap (gem S.φ S.m (Vap S.m S.V d)) X).re = VC S.m S.V d d := by
    rw [kap, rc (gem _ _ _), om.ip_gem _ n.dec.l2, om.ip_gem _ dx.rmul.l2]
    --> ⊢ (∑ i ∈ sq2 S.m, Vap S.m S.V d i * (starRingEnd ℂ) (cc S.φ F i)).re - (∑ i ∈ sq2 S.m, Vap S.m S.V d i * (starRingEnd ℂ) (cc S.φ (fun z => ↑‖z.1 - z.2‖ * X z) i)).re = VC S.m S.V d d
    simp only [Vap, sum_mul, Complex.re_sum, ← sum_sub_distrib, VC]; congr! 2; simp [ri, d, tv, kap, cc]; /-> x✝¹ : ℕ × ℕ;  a✝¹ : x✝¹ ∈ sq2 S.m;  x✝ : ℕ × ℕ;  a✝ : x✝ ∈ sq2 S.m  ⊢ (long) -/ ring
  generalize gem S.φ S.m (Vap S.m S.V d) = Y at *
  --> Y : S2 → ℂ;  b1 : (kap Y Y).re ≤ VC S.m S.V d d;  dy : Dec Y
  --> iy : (ip F Y).re - (kap Y X).re = VC S.m S.V d d
  have b2 := bazley n.dec (dx.add dy)
  --> b2 : 2 * (ip F fun x => X x + Y x).re - (kap (fun x => X x + Y x) fun x => X x + Y x).re ≤ vv F
  have kc (f g) : (kap f g).re = (kap g f).re := by rw [← kap_conj, Complex.conj_re]
  have ka {f} (df : Dec f) : (kap f fun z => X z + Y z).re = (kap f X).re + (kap f Y).re := by
    simp only [kap, mul_add, ip_add df.l2 dx.rmul dy.rmul, Complex.add_re]
  rw [ka (dx.add dy), kc _ X, kc _ Y, ka dx, ka dy, kc X Y, ip_add n.dec.l2 dx dy, Complex.add_re] at b2
  --> b2 : 2 * ((ip F X).re + (ip F Y).re) - ((kap X X).re + (kap Y X).re + ((kap Y X).re + (kap Y Y).re)) ≤ vv F
  have vd : VC S.m S.V d d = VC S.m S.V (cc S.φ F) (cc S.φ F) - VC S.m S.V (cc S.φ F) (S.tv X) - VC S.m S.V (S.tv X) (cc S.φ F) + VC S.m S.V (S.tv X) (S.tv X) := by
    simp only [VC, ← sum_sub_distrib, ← sum_add_distrib]; congr! 2; simp [ri, d]; ring
  have ex : (ip F X).re - (ip (gem S.φ S.M (cc S.φ F)) X).re = (ip ρ F).re - (ip ρ (gem S.φ S.M (cc S.φ F))).re := by
    obtain ⟨ξ, e⟩ := t.x
    --> ξ : ℕ × ℕ → ℂ;  e : X = fun z => ρ z - gem S.φ S.M ξ z
    have g (c) := (o.on.gem c).dec
    --> g : ∀ (c : ℕ × ℕ → ℂ), Dec (gem S.φ S.M c)
    rw [e, ip_sub n.dec.l2 t.d (g _), ip_sub (g _).l2 t.d (g _), rc ρ, rc ρ, o.on.ip_gem _ n.dec.l2, o.on.ip_gem _ (g _).l2]
    --> ⊢ (ip F ρ - ∑ i ∈ sq2 S.M, ξ i * (starRingEnd ℂ) (cc S.φ F i)).re - (ip (gem S.φ S.M (cc S.φ F)) ρ - ∑ i ∈ sq2 S.M, ξ i * (starRingEnd ℂ) (cc S.φ (gem S.φ S.M (cc S.φ F)) i)).re = (ip F ρ).re - (ip (gem S.φ S.M (cc S.φ F)) ρ).re
    simp +contextual only [cc_gem o.fr o.on, if_true, Complex.sub_re]; /-> ⊢ (ip F ρ).re - (∑ i ∈ sq2 S.M, ξ i * (starRingEnd ℂ) (cc S.φ F i)).re - ((ip (gem S.φ S.M (cc S.φ F)) ρ).re - (∑ i ∈ sq2 S.M, ξ i * (starRingEnd ℂ) (cc S.φ F i)).re) = … -/ ring
  unfold lin cost
  --> ⊢ ∃ e m, Tendsto e atTop (𝓝 m) ∧ … ∧ VC S.m S.V (cc S.φ F) (cc S.φ F) + (2 * (ip (gem S.φ S.M (cc S.φ F)) X).re - VC S.m S.V (cc S.φ F) (S.tv X) - VC S.m S.V (S.tv X) (cc S.φ F)) - ((kap X X).re + (ip ζ U).re / S.α + 2 / S.δ * ∑ q ∈ range 3, nr (qc S.φ S.M q ρ) - VC S.m S.V (S.tv X) (S.tv X)) ≤ vv F + m
  by_cases h : T
  --> h : T
  · obtain ⟨σ, rfl⟩ := t.z
    --> σ : ℕ × ℕ → ℂ;  t : S.Tup T X ρ (fun z => ρ z - gem S.φ S.M σ z) U
    --> ⊢ ∃ e m, Tendsto e atTop (𝓝 m) ∧ … ∧ … - ((kap X X).re + (ip (fun z => ρ z - gem S.φ S.M σ z) U).re / S.α + … - VC S.m S.V (S.tv X) (S.tv X)) ≤ vv F + m
    obtain ⟨e, m, a, b, c⟩ := tail_main o.fr o.on o.tail n t.d (funext t.s) t.u
    --> e : ℕ → ℝ;  m : ℝ;  a : Tendsto e atTop (𝓝 m)
    --> b : ∀ (L : ℕ), S.M ≤ L → e L ≤ tl S.φ S.M S.b S.lam S.δ L F + tl S.φ S.M S.b S.lam S.δ L (sw F)
    --> c : 2 * (ip ρ (gem S.φ S.M (cc S.φ F))).re - (ip (fun z => ρ z - gem S.φ S.M σ z) U).re / S.α - 2 / S.δ * ∑ q ∈ range 3, nr (qc S.φ S.M q ρ) ≤ 2 * (ip ρ F).re + m
    exact ⟨e, m, a, by simpa only [h, if_true] using b, by linarith⟩
  --> h : ¬T
  · refine ⟨fun _ => 0, 0, tendsto_const_nhds, by simp [h], ?_⟩
    --> ⊢ … ≤ vv F + 0
    have z1 : ip ζ U = 0 := by simp [ip, t.t h]
    have z2 (f) : ip ρ f = 0 := by simp [ip, t.t h]
    have z3 (q) : nr (qc S.φ S.M q ρ) = 0 := by simp [nr, qc, qrj, prj, ctr, ip, t.t h]
    simp only [z1, z2, z3, Complex.zero_re, zero_div, sum_const_zero] at ex ⊢; /-> ex : (ip F X).re - (ip (gem S.φ S.M (cc S.φ F)) X).re = 0 - 0  ⊢ … - ((kap X X).re + 0 + 2 / S.δ * 0 - VC S.m S.V (S.tv X) (S.tv X)) ≤ vv F + 0 -/ linarith
lemma ch_qc {μ} (a : Ch μ ρ) {q} (hq : q < 3) : Ch (μ-S.lz q) (qc S.φ S.M q ρ) := by
  have c := a.ctr (o.ch q (hq.trans_le o.tail.m3))
  --> c : Ch (μ - S.lz q) (ctr (S.φ q) ρ)
  refine c.sub (.lin fun p hp => ?_)
  --> p : ℕ;  hp : p ∈ range S.M  ⊢ ip (S.φ p) (ctr (S.φ q) ρ) = 0 ∨ Ch (μ - S.lz q) (S.φ p)
  have := o.ch p (mem_range.1 hp)
  --> this : Ch (S.lz p) (S.φ p)
  by_cases e : S.lz p = μ-S.lz q
  --> e : S.lz p = μ - S.lz q
  exacts [.inr (e ▸ this), .inl (this.orth c e)]
lemma ch_pp {i} (h : i ∈ sq2 S.M) : Ch (S.lz i.1 + S.lz i.2) (pp S.φ i) := (o.ch _ (mem_sq2.1 h).1).tens (o.ch _ (mem_sq2.1 h).2)
lemma Gain.merge {μ ν c g k} (a : S.Gain T μ c g) (b : S.Gain T ν c k) (ne : μ ≠ ν) : ∃ X ρ ζ U, S.Tup T X ρ ζ U ∧ g + k = S.lin c X - S.cost X ρ ζ U := by
  obtain ⟨X, ρ, ζ, U, t, a1, a2, a3, a4, rfl⟩ := a
  --> X ρ ζ U : S2 → ℂ;  t : S.Tup T X ρ ζ U;  a1 : Ch μ X;  a2 : Ch μ ρ;  a3 : Ch μ ζ;  a4 : Ch μ U
  --> ⊢ ∃ X_1 ρ_1 ζ_1 U_1, S.Tup T X_1 ρ_1 ζ_1 U_1 ∧ S.lin c X - S.cost X ρ ζ U + k = S.lin c X_1 - S.cost X_1 ρ_1 ζ_1 U_1
  obtain ⟨X', ρ', ζ', U', u, b1, b2, b3, b4, rfl⟩ := b
  --> X' ρ' ζ' U' : S2 → ℂ;  u : S.Tup T X' ρ' ζ' U';  b1 : Ch ν X';  b2 : Ch ν ρ';  b3 : Ch ν ζ'
  --> b4 : Ch ν U'
  --> ⊢ ∃ X_1 ρ_1 ζ_1 U_1, S.Tup T X_1 ρ_1 ζ_1 U_1 ∧ S.lin c X - S.cost X ρ ζ U + (S.lin c X' - S.cost X' ρ' ζ' U') = …
  have G {A B : S2 → ℂ} : (∃ ξ, A = fun z => ρ z - gem S.φ S.M ξ z) → (∃ ξ, B = fun z => ρ' z - gem S.φ S.M ξ z) → ∃ ξ, (fun z => A z + B z) = fun z => ρ z + ρ' z - gem S.φ S.M ξ z := by
    rintro ⟨x, rfl⟩ ⟨y, rfl⟩; /-> x y : ℕ × ℕ → ℂ  ⊢ ∃ ξ, (fun z => (fun z => ρ z - gem S.φ S.M x z) z + (fun z => ρ' z - gem S.φ S.M y z) z) = … -/ exact ⟨fun i => x i + y i, by ext; simp only [gem, add_mul, sum_add_distrib]; /-> x✝ : S2  ⊢ ρ x✝ - ∑ i ∈ sq2 S.M, x i * pp S.φ i x✝ + (ρ' x✝ - ∑ i ∈ sq2 S.M, y i * pp S.φ i x✝) = ρ x✝ + ρ' x✝ - (∑ i ∈ sq2 S.M, x i * pp S.φ i x✝ + ∑ i ∈ sq2 S.M, y i * pp S.φ i x✝) -/ ring⟩
  refine ⟨_, _, _, _, ⟨t.d.add u.d, by simp only [t.s, u.s, implies_true], G t.x u.x, G t.z u.z, t.u.add u.u, fun h z => by simp [t.t h z, u.t h z]⟩, ?_⟩
  --> ⊢ … = (S.lin c fun z => X z + X' z) - S.cost (fun z => X z + X' z) (fun x => ρ x + ρ' x) (fun z => ζ z + ζ' z) fun z => U z + U' z
  have I {Y : Type} [NormedAddCommGroup Y] [NormedSpace ℝ Y] [FiniteDimensional ℝ Y] [MeasureSpace Y] [BorelSpace Y] [(volume : Measure Y).IsAddHaarMeasure] [Act Y]
      {f g f' g' : Y → ℂ} {l k} (ne : l ≠ k) (a : Ch l f) (b : Ch l g) (a' : Ch k f') (b' : Ch k g') (d : Dec f) (e : Dec g) (d' : Dec f') (e' : Dec g') :
      (ip (fun x => f x + f' x) (fun x => g x + g' x)).re = (ip f g).re + (ip f' g').re := by
    rw [ip_add (d.add d').l2 e e', ← ip_conj g, ← ip_conj g', ip_add e.l2 d d', ip_add e'.l2 d d', b.orth a' ne, b'.orth a ne.symm]; /-> ⊢ ((starRingEnd ℂ) (ip g f + 0) + (starRingEnd ℂ) (0 + ip g' f')).re = (ip f g).re + (ip f' g').re -/ simp only [add_zero, zero_add, ip_conj, Complex.add_re]
  have dx := t.dx o; have dy := u.dx o
  --> dx : Dec X;  dy : Dec X'
  have tv : S.tv (fun z => X z + X' z) = fun i => S.tv X i + S.tv X' i := by
    ext i; simp only [tv, kap, mul_add]; /-> i : ℕ × ℕ  ⊢ (ip (pp S.φ i) fun z => ↑‖z.1 - z.2‖ * X z + ↑‖z.1 - z.2‖ * X' z) = (ip (pp S.φ i) fun z => ↑‖z.1 - z.2‖ * X z) + ip (pp S.φ i) fun z => ↑‖z.1 - z.2‖ * X' z -/ exact ip_add (l2_tens (o.fr.l2 _) (o.fr.l2 _)) dx.rmul dy.rmul
  have v0 {X Y : S2 → ℂ} {μ ν} (a : Ch μ X) (b : Ch ν Y) (ne : μ ≠ ν) : VC S.m S.V (S.tv X) (S.tv Y) = 0 := sum_eq_zero fun i hi => sum_eq_zero fun j hj => by
    --> ne✝ : μ✝ ≠ ν✝;  t : S.Tup T X✝ ρ ζ U;  a1 : Ch μ✝ X✝;  a2 : Ch μ✝ ρ;  a3 : Ch μ✝ ζ;  a4 : Ch μ✝ U
    --> b1 : Ch ν✝ X';  b2 : Ch ν✝ ρ';  b3 : Ch ν✝ ζ';  b4 : Ch ν✝ U';  dx : Dec X✝
    --> tv : (S.tv fun z => X✝ z + X' z) = fun i => S.tv X✝ i + S.tv X' i;  Y : S2 → ℂ;  a : Ch μ X
    --> b : Ch ν Y;  i : ℕ × ℕ;  hi : i ∈ sq2 S.m;  j : ℕ × ℕ;  hj : j ∈ sq2 S.m
    --> ⊢ S.V i.1 i.2 j.1 j.2 * ri (S.tv X i) (S.tv Y j) = 0
    have P {i} (hi : i ∈ sq2 S.m) := ch_pp o (i := i) (by have := o.mM; simp at hi ⊢; /-> hi✝ : i✝ ∈ sq2 S.m;  this : S.m ≤ S.M;  hi : i.1 < S.m ∧ i.2 < S.m  ⊢ i.1 < S.M ∧ i.2 < S.M -/ omega)
    --> P : ∀ {i : ℕ × ℕ}, i ∈ sq2 S.m → Ch (S.lz i.1 + S.lz i.2) (pp S.φ i)
    rcases o.Vz i.1 i.2 j.1 j.2 with h | h
    --> h : S.V i.1 i.2 j.1 j.2 = 0
    · simp [h]
    --> h : S.lz i.1 + S.lz i.2 = S.lz j.1 + S.lz j.2
    by_cases e : S.lz i.1 + S.lz i.2 = μ
    --> e : S.lz i.1 + S.lz i.2 = μ
    · simp [ri, show S.tv Y j = 0 from (P hj).orth (b.kmul (·)) (by rwa [← h, e])]
    --> e : ¬S.lz i.1 + S.lz i.2 = μ
    · simp [ri, show S.tv X i = 0 from (P hi).orth (a.kmul (·)) e]
  have v1 (c d e : ℕ × ℕ → ℂ) : VC S.m S.V c (fun i => d i + e i) = VC S.m S.V c d + VC S.m S.V c e := by simp only [VC, ri, mul_add, Complex.add_re, sum_add_distrib]
  have v2 (c d e : ℕ × ℕ → ℂ) : VC S.m S.V (fun i => d i + e i) c = VC S.m S.V d c + VC S.m S.V e c := by simp only [VC, ri, map_add, add_mul, mul_add, Complex.add_re, sum_add_distrib]
  have q (q) (hq : q ∈ range 3) : nr (qc S.φ S.M q fun z => ρ z + ρ' z) = nr (qc S.φ S.M q ρ) + nr (qc S.φ S.M q ρ') := by
    have c := t.d.ctr (o.fr.l2 q); have c' := u.d.ctr (o.fr.l2 q)
    --> c : Dec (ctr (S.φ q) ρ);  c' : Dec (ctr (S.φ q) ρ')
    have e : ctr (S.φ q) (fun z => ρ z + ρ' z) = fun x => ctr (S.φ q) ρ x + ctr (S.φ q) ρ' x := funext fun x => ip_add (o.fr.l2 q) (t.d.slice x) (u.d.slice x)
    have e : (qc S.φ S.M q fun z => ρ z + ρ' z) = fun x => qc S.φ S.M q ρ x + qc S.φ S.M q ρ' x := by
      ext; simp only [qc, e, qrj, prj, ip_add (o.fr.l2 _) c c', add_mul, sum_add_distrib]; /-> x✝ : Space  ⊢ ctr (S.φ q) ρ x✝ + ctr (S.φ q) ρ' x✝ - (∑ x ∈ range S.M, ip (S.φ x) (ctr (S.φ q) ρ) * S.φ x x✝ + ∑ x ∈ range S.M, ip (S.φ x) (ctr (S.φ q) ρ') * S.φ x x✝) = ctr (S.φ q) ρ x✝ - ∑ p ∈ range S.M, ip (S.φ p) (ctr (S.φ q) ρ) * S.φ p x✝ + (ctr (S.φ q) ρ' x✝ - ∑ p ∈ range S.M, ip (S.φ p) (ctr (S.φ q) ρ') * S.φ p x✝) -/ ring
    have a := ch_qc o a2 (mem_range.1 hq); have b := ch_qc o b2 (mem_range.1 hq)
    --> a : Ch (μ - S.lz q) (qc S.φ S.M q ρ);  b : Ch (ν - S.lz q) (qc S.φ S.M q ρ')
    simpa only [e, ip_self, Complex.ofReal_re] using I (by simpa) a a b b (o.on.dqrj c) (o.on.dqrj c) (o.on.dqrj c') (o.on.dqrj c')
  simp only [lin, cost, tv, v1, v2, v0 a1 b1 ne, v0 b1 a1 ne.symm, sum_congr rfl q, sum_add_distrib, I ne a3 a4 b3 b4 t.u.1 t.u.2.1 u.u.1 u.u.2.1,
    ip_add (o.on.gem c).dec.l2 dx dy, Complex.add_re, kap, mul_add, I ne a1 (a1.kmul (·)) b1 (b1.kmul (·)) dx dx.rmul dy dy.rmul]; ring
lemma Gain.bar {μ g} {c : ℕ × ℕ → ℂ} (a : S.Gain T μ (fun i => conj (c (S.bar i.1, S.bar i.2))) g) : S.Gain T (-μ) c g := by
  obtain ⟨X, ρ, ζ, U, t, a1, a2, a3, a4, rfl⟩ := a
  --> X ρ ζ U : S2 → ℂ;  t : S.Tup T X ρ ζ U;  a1 : Ch μ X;  a2 : Ch μ ρ;  a3 : Ch μ ζ;  a4 : Ch μ U
  --> ⊢ S.Gain T (-μ) c (S.lin (fun i => (starRingEnd ℂ) (c (S.bar i.1, S.bar i.2))) X - S.cost X ρ ζ U)
  have B {A : Type} [AddCommMonoid A] {k} (hk : k = 3 ∨ k = S.m ∨ S.M ≤ k) {f g : ℕ → A} (e : ∀ p < k, f p = g (S.bar p)) : ∑ p ∈ range k, f p = ∑ p ∈ range k, g p :=
    sum_bijective S.bar (Function.Involutive.bijective o.bb) (by simp [o.bk k hk]) (by simpa)
  have G (ξ z) : conj (gem S.φ S.M ξ z) = gem S.φ S.M (fun i => conj (ξ (S.bar i.1, S.bar i.2))) z := by
    simp only [gem, sq2, sum_product, map_sum]; /-> ⊢ ∑ x ∈ range S.M, ∑ x_1 ∈ range S.M, (starRingEnd ℂ) (ξ (x, x_1) * pp S.φ (x, x_1) z) = ∑ x ∈ range S.M, ∑ x_1 ∈ range S.M, (starRingEnd ℂ) (ξ (S.bar x, S.bar x_1)) * pp S.φ (x, x_1) z -/ exact B (by simp) fun p hp => B (by simp) fun q hq => by simp [pp, tens, o.bb, o.cj p hp, o.cj q hq]
  have G' {A : S2 → ℂ} : (∃ ξ, A = fun z => ρ z - gem S.φ S.M ξ z) → ∃ ξ, (fun z => conj (A z)) = fun z => conj (ρ z) - gem S.φ S.M ξ z := by
    rintro ⟨x, rfl⟩; /-> x : ℕ × ℕ → ℂ  ⊢ ∃ ξ, (fun z => (starRingEnd ℂ) ((fun z => ρ z - gem S.φ S.M x z) z)) = … -/ exact ⟨_, funext fun z => by rw [map_sub, G]⟩
  refine ⟨_, _, _, _, ⟨t.d.cj, by simp only [t.s, implies_true], G' t.x, G' t.z, t.u.cj, fun h z => by simp [t.t h z]⟩, a1.cj, a2.cj, a3.cj, a4.cj, ?_⟩
  --> ⊢ … - S.cost X ρ ζ U = (S.lin c fun z => (starRingEnd ℂ) (X z)) - S.cost (fun z => (starRingEnd ℂ) (X z)) (fun x => (starRingEnd ℂ) (ρ x)) (fun z => (starRingEnd ℂ) (ζ z)) fun z => (starRingEnd ℂ) (U z)
  have I (f g : S2 → ℂ) : (ip (fun z => conj (f z)) (fun z => conj (g z))).re = (ip f g).re := by rw [← Complex.conj_re]; /-> ⊢ ((starRingEnd ℂ) (ip (fun z => (starRingEnd ℂ) (f z)) fun z => (starRingEnd ℂ) (g z))).re = (ip f g).re -/ simp [ip, ← integral_conj]
  have tv {p q} (hp : p < S.m) (hq : q < S.m) : S.tv X (p,q) = conj (S.tv (fun z => conj (X z)) (S.bar p, S.bar q)) := by
    simp [tv, kap, ip, ← integral_conj, pp, tens, o.cj p (hp.trans_le o.mM), o.cj q (hq.trans_le o.mM)]
  have V {a b a' b' : ℕ × ℕ → ℂ} (ha : ∀ {p q}, p < S.m → q < S.m → a (p,q) = conj (a' (S.bar p, S.bar q))) (hb : ∀ {p q}, p < S.m → q < S.m → b (p,q) = conj (b' (S.bar p, S.bar q))) :
      VC S.m S.V a b = VC S.m S.V a' b' := by
    simp only [VC, sq2, sum_product]
    --> ⊢ ∑ x ∈ range S.m, ∑ x_1 ∈ range S.m, ∑ x_2 ∈ range S.m, ∑ x_3 ∈ range S.m, S.V x x_1 x_2 x_3 * ri (a (x, x_1)) (b (x_2, x_3)) = ∑ x ∈ range S.m, ∑ x_1 ∈ range S.m, ∑ x_2 ∈ range S.m, ∑ x_3 ∈ range S.m, S.V x x_1 x_2 x_3 * ri (a' (x, x_1)) (b' (x_2, x_3))
    exact B (by simp) fun p hp => B (by simp) fun q hq => B (by simp) fun r hr => B (by simp) fun s hs => by rw [ha hp hq, hb hr hs, o.bV p hp q hq r hr s hs]; /-> p : ℕ;  hp : p < S.m;  q : ℕ;  hq : q < S.m;  r : ℕ;  hr : r < S.m;  s : ℕ;  hs : s < S.m  ⊢ S.V p q r s * ri ((starRingEnd ℂ) (a' (S.bar p, S.bar q))) ((starRingEnd ℂ) (b' (S.bar r, S.bar s))) = S.V p q r s * ri (a' (S.bar p, S.bar q)) (b' (S.bar r, S.bar s)) -/ simp [ri]
  have Q : ∑ q ∈ range 3, nr (qc S.φ S.M q ρ) = ∑ q ∈ range 3, nr (qc S.φ S.M q fun z => conj (ρ z)) := B (by simp) fun q hq => by
    --> q : ℕ;  hq : q < 3  ⊢ nr (qc S.φ S.M q ρ) = nr (qc S.φ S.M (S.bar q) fun z => (starRingEnd ℂ) (ρ z))
    have i {p} (hp : p < S.M) (f : Space → ℂ) : ip (S.φ (S.bar p)) (fun x => conj (f x)) = conj (ip (S.φ p) f) := by simp [ip, ← integral_conj, ← o.cj p hp]
    have e : ctr (S.φ (S.bar q)) (fun z => conj (ρ z)) = fun x => conj (ctr (S.φ q) ρ x) := funext fun x => i (hq.trans_le o.tail.m3) _
    have this (x) : conj (qc S.φ S.M q ρ x) = qc S.φ S.M (S.bar q) (fun z => conj (ρ z)) x := by
      simp only [qc, e, qrj, prj, map_sub, map_sum]; congr 1; /-> ⊢ ∑ x_1 ∈ range S.M, (starRingEnd ℂ) (ip (S.φ x_1) (ctr (S.φ q) ρ) * S.φ x_1 x) = ∑ x_1 ∈ range S.M, (ip (S.φ x_1) fun x => (starRingEnd ℂ) (ctr (S.φ q) ρ x)) * S.φ x_1 x -/ exact B (by simp) fun p hp => by rw [i hp, map_mul, o.cj p hp]
    simp [nr, ← this]
  unfold lin cost
  rw [Q, V tv tv, V (a' := c) (a := fun i => conj (c (S.bar i.1, S.bar i.2))) (fun _ _ => rfl) tv, V (b' := c) (b := fun i => conj (c (S.bar i.1, S.bar i.2))) tv (fun _ _ => rfl), I ζ U, ← I _ X, kap, ← I X]
  simp [G, o.bb, kap]
omit o
variable (S)
def HF (L : ℕ) (C : T5 ℝ) : ℝ := BF L S.M S.m S.h S.V S.E C C - Pen L (penw S.M S.lam S.δ) C
def Cert : Prop := ∃ (Ξ : ℕ → T5 ℝ) (q : T4),
  (∀ t u v w c s, S.Gain (Cor t u v w) (2-(S.lz u+S.lz v+S.lz w)) c (2*S2' S.M (fun p r => Ξ t u v w p r * ri s (c (p,r))) - ‖s‖^2*q t u v w)) ∧
  (∀ t u v w p r, Ξ t u v w p r = 0 ∨ p < S.M ∧ r < S.M ∧ S.lz p+S.lz r+(S.lz u+S.lz v+S.lz w) = 2) ∧ S.lz 0 = 0 ∧ S.lz 1 = 2 ∧ S.lz 2 = -2 ∧
  ∀ L, S.M ≤ L → ∀ C, Anti C → C 0 1 2 0 2 = 0 → 0 ≤ S.HF L C + 2*C 0 1 2 0 1*Ys L Ξ C - C 0 1 2 0 1^2*SK L q
def rC (C : T5 ℂ) : T5 ℝ := fun a b c d e => (C a b c d e).re
def iC (C : T5 ℂ) : T5 ℝ := fun a b c d e => (C a b c d e).im
variable {S}
lemma anti_r {C} (A : Anti C) : Anti (rC C) := ⟨fun _ _ _ _ _ => congrArg Complex.re (A.s1 ..), fun _ _ _ _ _ => congrArg Complex.re (A.s2 ..), fun _ _ _ _ _ => congrArg Complex.re (A.s3 ..)⟩
lemma anti_i {C} (A : Anti C) : Anti (iC C) := ⟨fun _ _ _ _ _ => congrArg Complex.im (A.s1 ..), fun _ _ _ _ _ => congrArg Complex.im (A.s2 ..), fun _ _ _ _ _ => congrArg Complex.im (A.s3 ..)⟩
lemma vw_r (C t u v w) : vw t (rC C) u v w = fun p q => (vw t C u v w p q).re := vw_map ..
lemma vw_i (C t u v w) : vw t (iC C) u v w = fun p q => (vw t C u v w p q).im := vw_map ..
lemma Cert.sector (c : S.Cert) {C : T5 ℂ} (A : Anti C) (P : Z14 → Prop) [DecidablePred P] (p1 : P 2) (p2 : ¬P (-2)) :
    ∃ g : T4, (∀ t u v w, S.Gain (Cor t u v w) (2-(S.lz u+S.lz v+S.lz w)) (fun i => vw t C u v w i.1 i.2) (g t u v w)) ∧
    ∀ L, S.M ≤ L → 0 ≤ 12*(S.HF L (cut S.lz P (rC C)) + S.HF L (cut S.lz P (iC C))) + SA' L g := by
  obtain ⟨Ξ, q, G, z, l0, l1, l2, F⟩ := c
  --> Ξ : ℕ → T5 ℝ;  q : T4
  --> G : ∀ (t u v w : ℕ) (c : ℕ × ℕ → ℂ) (s : ℂ), S.Gain (Cor t u v w) (2 - (S.lz u + S.lz v + S.lz w)) c ((2 * S2' S.M fun p r => Ξ t u v w p r * ri s (c (p, r))) - ‖s‖ ^ 2 * q t u v w)
  --> z : ∀ (t u v w p r : ℕ), Ξ t u v w p r = 0 ∨ p < S.M ∧ r < S.M ∧ S.lz p + S.lz r + (S.lz u + S.lz v + S.lz w) = 2
  --> l0 : S.lz 0 = 0;  l1 : S.lz 1 = 2;  l2 : S.lz 2 = -2
  --> F : ∀ (L : ℕ), S.M ≤ L → ∀ (C : ℕ → ℕ → ℕ → ℕ → ℕ → ℝ), Anti C → C 0 1 2 0 2 = 0 → 0 ≤ S.HF L C + 2 * C 0 1 2 0 1 * Ys L Ξ C - C 0 1 2 0 1 ^ 2 * SK L q
  obtain ⟨g, g1, g2⟩ := sk_ext (fun t u v w x => ∀ e : ℝ, e^2 = 1 → S.Gain (Cor t u v w) (2-(S.lz u+S.lz v+S.lz w)) (fun i => e * vw t C u v w i.1 i.2) x)
    (fun t u v w => 2*S2' S.M (fun p r => Ξ t u v w p r * ri (C 0 1 2 0 1) (vw t C u v w p r)) - ‖C 0 1 2 0 1‖^2*q t u v w) (fun _ _ _ _ _ _ => gain_zero ..)
    (fun t u v w e he => by
      --> t u v w : ℕ;  e : ℝ;  he : e ^ 2 = 1
      --> ⊢ S.Gain (Cor t u v w) (2 - (S.lz u + S.lz v + S.lz w)) (fun i => ↑e * vw t C u v w i.1 i.2) ((2 * S2' S.M fun p r => Ξ t u v w p r * ri (C 0 1 2 0 1) (vw t C u v w p r)) - ‖C 0 1 2 0 1‖ ^ 2 * q t u v w)
      have R (a b) : ri (e*a) (e*b) = ri a b := by simp [ri]; /-> ⊢ e * a.re * (e * b.re) + e * a.im * (e * b.im) = a.re * b.re + a.im * b.im -/ grind
      simpa [R, mul_pow, he] using G t u v w (fun i => e * vw t C u v w i.1 i.2) (e*C 0 1 2 0 1))
    (fun t u v w x ht h e he => by
      --> t u v w : ℕ;  x : ℝ;  ht : t ≠ 1
      --> h : ∀ (e : ℝ), e ^ 2 = 1 → S.Gain (Cor t v u w) (2 - (S.lz v + S.lz u + S.lz w)) (fun i => ↑e * vw t C v u w i.1 i.2) x
      --> e : ℝ;  he : e ^ 2 = 1
      --> ⊢ S.Gain (Cor t u v w) (2 - (S.lz u + S.lz v + S.lz w)) (fun i => ↑e * vw t C u v w i.1 i.2) x
      convert h (-e) (by simpa using he) using 1
      --> ⊢ Cor t u v w ↔ Cor t v u w
      · simp only [Cor]; /-> ⊢ t = 0 ∧ u < 3 ∧ v < 3 ∧ w < 3 ↔ t = 0 ∧ v < 3 ∧ u < 3 ∧ w < 3 -/ tauto
      --> ⊢ 2 - (S.lz u + S.lz v + S.lz w) = 2 - (S.lz v + S.lz u + S.lz w)
      · ring
      --> ⊢ (fun i => ↑e * vw t C u v w i.1 i.2) = fun i => ↑(-e) * vw t C v u w i.1 i.2
      · ext i; simp only [vw, ht, if_false, A.s2 _ u v, A.s1 u v]; /-> i : ℕ × ℕ  ⊢ (↑e * if t = 0 then C i.1 u v i.2 w else C u v w i.1 i.2) = ↑(-e) * if t = 0 then -C i.1 u v i.2 w else -C u v w i.1 i.2 -/ split_ifs <;> simp)
    (fun t u v w x ht h e he => by
      --> t u v w : ℕ;  x : ℝ;  ht : t ≠ 0
      --> h : ∀ (e : ℝ), e ^ 2 = 1 → S.Gain (Cor t u w v) (2 - (S.lz u + S.lz w + S.lz v)) (fun i => ↑e * vw t C u w v i.1 i.2) x
      --> e : ℝ;  he : e ^ 2 = 1
      --> ⊢ S.Gain (Cor t u v w) (2 - (S.lz u + S.lz v + S.lz w)) (fun i => ↑e * vw t C u v w i.1 i.2) x
      convert h (-e) (by simpa using he) using 1
      --> ⊢ Cor t u v w ↔ Cor t u w v
      · simp only [Cor]; /-> ⊢ t = 0 ∧ u < 3 ∧ v < 3 ∧ w < 3 ↔ t = 0 ∧ u < 3 ∧ w < 3 ∧ v < 3 -/ tauto
      --> ⊢ 2 - (S.lz u + S.lz v + S.lz w) = 2 - (S.lz u + S.lz w + S.lz v)
      · ring
      --> ⊢ (fun i => ↑e * vw t C u v w i.1 i.2) = fun i => ↑(-e) * vw t C u w v i.1 i.2
      · ext i; simp only [vw, ht, if_false, A.s2 _ v w, A.s3 _ _ _ v w]; /-> i : ℕ × ℕ  ⊢ (↑e * if t = 1 then C i.1 i.2 u v w else C u v w i.1 i.2) = ↑(-e) * if t = 1 then -C i.1 i.2 u v w else -C u v w i.1 i.2 -/ split_ifs <;> simp)
  --> g : T4
  --> g1 : ∀ (t u v w : ℕ) (e : ℝ), e ^ 2 = 1 → S.Gain (Cor t u v w) (2 - (S.lz u + S.lz v + S.lz w)) (fun i => ↑e * vw t C u v w i.1 i.2) (g t u v w)
  --> g2 : ∀ (L : ℕ), SA' L g = 12 * SK L fun t u v w => (2 * S2' S.M fun p r => Ξ t u v w p r * ri (C 0 1 2 0 1) (vw t C u v w p r)) - ‖C 0 1 2 0 1‖ ^ 2 * q t u v w
  refine ⟨g, fun t u v w => by simpa using g1 t u v w 1 (by simp), fun L hL => ?_⟩
  --> L : ℕ;  hL : S.M ≤ L
  have a := F L hL _ ((anti_r A).cut (lz := S.lz) P) (by simp [cut, l0, l1, l2, p2])
  --> a : 0 ≤ S.HF L (cut S.lz P (rC C)) + 2 * cut S.lz P (rC C) 0 1 2 0 1 * Ys L Ξ (cut S.lz P (rC C)) - cut S.lz P (rC C) 0 1 2 0 1 ^ 2 * SK L q
  have b := F L hL _ ((anti_i A).cut (lz := S.lz) P) (by simp [cut, l0, l1, l2, p2])
  --> b : 0 ≤ S.HF L (cut S.lz P (iC C)) + 2 * cut S.lz P (iC C) 0 1 2 0 1 * Ys L Ξ (cut S.lz P (iC C)) - cut S.lz P (iC C) 0 1 2 0 1 ^ 2 * SK L q
  have e (D) : cut S.lz P D 0 1 2 0 1 = D 0 1 2 0 1 := by simp [cut, l0, l1, l2, p1]
  have y (D) : Ys L Ξ (cut S.lz P D) = SK L fun t u v w => S2' S.M fun p r => Ξ t u v w p r * vw t D u v w p r := by
    unfold Ys; congr 1; ext t u v w; simp only [S2', ← sum_product']; symm
    --> t u v w : ℕ
    --> ⊢ ∑ x ∈ range S.M ×ˢ range S.M, Ξ t u v w x.1 x.2 * vw t D u v w x.1 x.2 = ∑ x ∈ range L ×ˢ range L, Ξ t u v w x.1 x.2 * vw t (cut S.lz P D) u v w x.1 x.2
    refine sum_subset_zero_on_sdiff (product_subset_product (range_mono hL) (range_mono hL)) (fun i hi => ?_) fun i _ => ?_
    --> i : ℕ × ℕ;  hi : i ∈ range L ×ˢ range L \ range S.M ×ˢ range S.M
    --> ⊢ Ξ t u v w i.1 i.2 * vw t (cut S.lz P D) u v w i.1 i.2 = 0
    all_goals rcases z t u v w i.1 i.2 with h | h
    --> h : Ξ t u v w i.1 i.2 = 0
    all_goals first | (simp [h, vw_cut, p1]; done) | simp [h] at hi
  rw [e, y] at a b; rw [g2]
  --> a : 0 ≤ (S.HF L (cut S.lz P (rC C)) + 2 * rC C 0 1 2 0 1 * SK L fun t u v w => S2' S.M fun p r => Ξ t u v w p r * vw t (rC C) u v w p r) - rC C 0 1 2 0 1 ^ 2 * SK L q
  --> b : 0 ≤ (S.HF L (cut S.lz P (iC C)) + 2 * iC C 0 1 2 0 1 * SK L fun t u v w => S2' S.M fun p r => Ξ t u v w p r * vw t (iC C) u v w p r) - iC C 0 1 2 0 1 ^ 2 * SK L q
  --> ⊢ 0 ≤ … + 12 * SK L fun t u v w => (2 * S2' S.M fun p r => Ξ t u v w p r * ri (C 0 1 2 0 1) (vw t C u v w p r)) - ‖C 0 1 2 0 1‖ ^ 2 * q t u v w
  have : SK L (fun t u v w => 2*S2' S.M (fun p r => Ξ t u v w p r * ri (C 0 1 2 0 1) (vw t C u v w p r)) - ‖C 0 1 2 0 1‖^2*q t u v w) =
      2*rC C 0 1 2 0 1*SK L (fun t u v w => S2' S.M fun p r => Ξ t u v w p r * vw t (rC C) u v w p r) +
      2*iC C 0 1 2 0 1*SK L (fun t u v w => S2' S.M fun p r => Ξ t u v w p r * vw t (iC C) u v w p r) + -(rC C 0 1 2 0 1^2+iC C 0 1 2 0 1^2)*SK L q := by
    simp only [← SK.mul, ← SK.add, vw_r, vw_i]; congr 1; ext
    --> ⊢ (2 * S2' S.M fun p r => Ξ x✝³ x✝² x✝¹ x✝ p r * ri (C 0 1 2 0 1) (vw x✝³ C x✝² x✝¹ x✝ p r)) - ‖C 0 1 2 0 1‖ ^ 2 * q x✝³ x✝² x✝¹ x✝ = ((2 * rC C 0 1 2 0 1 * S2' S.M fun p r => Ξ x✝³ x✝² x✝¹ x✝ p r * (vw x✝³ C x✝² x✝¹ x✝ p r).re) + 2 * iC C 0 1 2 0 1 * S2' S.M fun p r => Ξ x✝³ x✝² x✝¹ x✝ p r * (vw x✝³ C x✝² x✝¹ x✝ p r).im) + … * q x✝³ x✝² x✝¹ x✝
    simp only [S2', mul_sum, ← sum_add_distrib, cn, neg_mul, sub_eq_add_neg, rC, iC]; congr! 3; simp [ri]; /-> a✝¹ : x✝¹ ∈ range S.M;  a✝ : x✝ ∈ range S.M  ⊢ 2 * (Ξ x✝⁵ x✝⁴ x✝³ x✝² x✝¹ x✝ * ((C 0 1 2 0 1).re * (vw x✝⁵ C x✝⁴ x✝³ x✝² x✝¹ x✝).re + (C 0 1 2 0 1).im * (vw x✝⁵ C x✝⁴ x✝³ x✝² x✝¹ x✝).im)) = 2 * (C 0 1 2 0 1).re * (Ξ x✝⁵ x✝⁴ x✝³ x✝² x✝¹ x✝ * (vw x✝⁵ C x✝⁴ x✝³ x✝² x✝¹ x✝).re) + 2 * (C 0 1 2 0 1).im * (Ξ x✝⁵ x✝⁴ x✝³ x✝² x✝¹ x✝ * (vw x✝⁵ C x✝⁴ x✝³ x✝² x✝¹ x✝).im) -/ ring
  linarith
theorem lower (o : S.Ok) (c : S.Cert) {Ψ} (n : Nice Ψ) (P : CP Ψ) : (S.E - 2*∑ p ∈ range S.M, S.y p * S.y p) * nr Ψ ≤ EN S.ε Ψ := by
  have A := CC_anti (φ := S.φ) P.anti
  --> A : Anti (CC S.φ Ψ)
  have cF := cc_FK n o.fr
  --> cF : ∀ (t u v w : ℕ), cc S.φ (FK S.φ Ψ t u v w) = fun i => vw t (CC S.φ Ψ) u v w i.1 i.2
  have N := decomp_nr o.fr n
  --> N : Tendsto (fun L => S5 L fun a b c d e => ‖CC S.φ Ψ a b c d e‖ ^ 2) atTop (𝓝 (nr Ψ))
  generalize CC S.φ Ψ = C at *
  --> C : T5 ℂ;  A : Anti C
  --> cF : ∀ (t u v w : ℕ), cc S.φ (FK S.φ Ψ t u v w) = fun i => vw t C u v w i.1 i.2
  --> N : Tendsto (fun L => S5 L fun a b c d e => ‖C a b c d e‖ ^ 2) atTop (𝓝 (nr Ψ))
  let D : T5 ℂ := fun a b c d e => conj (C (S.bar a) (S.bar b) (S.bar c) (S.bar d) (S.bar e))
  have B : Anti D := ⟨by intros; simp only [D]; rw [A.s1, map_neg], by intros; simp only [D]; rw [A.s2, map_neg], by intros; simp only [D]; /-> a✝ b✝ c✝ d✝ e✝ : ℕ  ⊢ (starRingEnd ℂ) (C (S.bar a✝) (S.bar b✝) (S.bar c✝) (S.bar e✝) (S.bar d✝)) = -(starRingEnd ℂ) (C (S.bar a✝) (S.bar b✝) (S.bar c✝) (S.bar d✝) (S.bar e✝)) -/ rw [A.s3, map_neg]⟩
  obtain ⟨g, g1, g2⟩ := c.sector A (¬ · = -2) (by decide) (by simp)
  --> g : T4
  --> g1 : ∀ (t u v w : ℕ), S.Gain (Cor t u v w) (2 - (S.lz u + S.lz v + S.lz w)) (fun i => vw t C u v w i.1 i.2) (g t u v w)
  --> g2 : ∀ (L : ℕ), S.M ≤ L → 0 ≤ 12 * (S.HF L (cut S.lz (fun x => ¬x = -2) (rC C)) + S.HF L (cut S.lz (fun x => ¬x = -2) (iC C))) + SA' L g
  obtain ⟨k, k1, k2⟩ := c.sector B (· = 2) rfl (by decide)
  --> k : T4
  --> k1 : ∀ (t u v w : ℕ), S.Gain (Cor t u v w) (2 - (S.lz u + S.lz v + S.lz w)) (fun i => vw t D u v w i.1 i.2) (k t u v w)
  --> k2 : ∀ (L : ℕ), S.M ≤ L → 0 ≤ 12 * (S.HF L (cut S.lz (fun x => x = 2) (rC D)) + S.HF L (cut S.lz (fun x => x = 2) (iC D))) + SA' L k
  have K (t u v w) : S.Gain (Cor t u v w) (-(2-(-S.lz u + -S.lz v + -S.lz w))) (fun i => vw t C u v w i.1 i.2) (k t (S.bar u) (S.bar v) (S.bar w)) := by
    apply Gain.bar o
    --> ⊢ S.Gain (Cor t u v w) (2 - (-S.lz u + -S.lz v + -S.lz w)) (fun i => (starRingEnd ℂ) (vw t C u v w (S.bar i.1, S.bar i.2).1 (S.bar i.1, S.bar i.2).2)) (k t (S.bar u) (S.bar v) (S.bar w))
    have := k1 t (S.bar u) (S.bar v) (S.bar w)
    --> this : S.Gain (Cor t (S.bar u) (S.bar v) (S.bar w)) (2 - (S.lz (S.bar u) + S.lz (S.bar v) + S.lz (S.bar w))) (fun i => vw t D (S.bar u) (S.bar v) (S.bar w) i.1 i.2) (k t (S.bar u) (S.bar v) (S.bar w))
    simpa only [Cor, o.bk 3 (.inl rfl), o.bz, vw, D, o.bb, apply_ite conj] using this
  choose X ρ ζ U T e using fun t u v w => (g1 t u v w).merge o (K t u v w) (fun h => absurd (show (4:Z14) = 0 by linear_combination h) (by decide))
  --> X ρ ζ U : ℕ → ℕ → ℕ → ℕ → S2 → ℂ
  --> T : ∀ (t u v w : ℕ), S.Tup (Cor t u v w) (X t u v w) (ρ t u v w) (ζ t u v w) (U t u v w)
  --> e : ∀ (t u v w : ℕ), g t u v w + k t (S.bar u) (S.bar v) (S.bar w) = S.lin (fun i => vw t C u v w i.1 i.2) (X t u v w) - S.cost (X t u v w) (ρ t u v w) (ζ t u v w) (U t u v w)
  choose f m f1 f2 f3 using fun t u v w => (T t u v w).main o (n.FK o.fr t u v w)
  --> f : ℕ → ℕ → ℕ → ℕ → ℕ → ℝ;  m : ℕ → ℕ → ℕ → ℕ → ℝ
  --> f1 : ∀ (t u v w : ℕ), Tendsto (f t u v w) atTop (𝓝 (m t u v w))
  --> f2 : ∀ (t u v w L : ℕ), S.M ≤ L → f t u v w L ≤ if Cor t u v w then tl S.φ S.M S.b S.lam S.δ L (FK S.φ Ψ t u v w) + tl S.φ S.M S.b S.lam S.δ L (sw (FK S.φ Ψ t u v w)) else 0
  --> f3 : ∀ (t u v w : ℕ), VC S.m S.V (cc S.φ (FK S.φ Ψ t u v w)) (cc S.φ (FK S.φ Ψ t u v w)) + S.lin (cc S.φ (FK S.φ Ψ t u v w)) (X t u v w) - S.cost (X t u v w) (ρ t u v w) (ζ t u v w) (U t u v w) ≤ vv (FK S.φ Ψ t u v w) + m t u v w
  have Z : Tendsto (fun L => S3 3 fun u v w => m 0 u v w - f 0 u v w L) atTop (𝓝 0) := by
    simpa only [sub_self, sum_const_zero, S3] using tendsto_finset_sum (range 3) fun u _ => tendsto_finset_sum (range 3) fun v _ => tendsto_finset_sum (range 3) fun w _ => (f1 0 u v w).const_sub (m 0 u v w)
  have lim := (decomp o.fr n P S.ε).add (Z.const_mul 6)
  --> lim : Tendsto (fun x => (EL S.φ (h1 S.ε) Ψ x + SA x fun t u v w => vv (FK S.φ Ψ t u v w)) + 6 * S3 3 fun u v w => m 0 u v w - f 0 u v w x) atTop (𝓝 (EN S.ε Ψ + 6 * 0))
  rw [mul_zero, add_zero] at lim
  --> lim : Tendsto … atTop (𝓝 (EN S.ε Ψ))
  refine le_of_tendsto_of_tendsto (N.const_mul _) lim ?_
  --> ⊢ (fun x => … * S5 x fun a b c d e => ‖C a b c d e‖ ^ 2) ≤ᶠ[atTop] fun x => (EL S.φ (h1 S.ε) Ψ x + SA x fun t u v w => vv (FK S.φ Ψ t u v w)) + 6 * S3 3 fun u v w => m 0 u v w - f 0 u v w x
  filter_upwards [eventually_ge_atTop S.M] with L hL
  --> L : ℕ;  hL : S.M ≤ L
  --> ⊢ (… * S5 L fun a b c d e => ‖C a b c d e‖ ^ 2) ≤ (EL S.φ (h1 S.ε) Ψ L + SA L …) + 6 * S3 3 fun u v w => m 0 u v w - f 0 u v w L
  replace g2 := g2 L hL; replace k2 := k2 L hL
  --> g2 : 0 ≤ 12 * (S.HF L (cut S.lz (fun x => ¬x = -2) (rC C)) + S.HF L (cut S.lz (fun x => ¬x = -2) (iC C))) + SA' L g
  --> k2 : 0 ≤ 12 * (S.HF L (cut S.lz (fun x => x = 2) (rC D)) + S.HF L (cut S.lz (fun x => x = 2) (iC D))) + SA' L k
  have kb (t) : S3 L (k t) = S3 L fun u v w => k t (S.bar u) (S.bar v) (S.bar w) := by
    have B {f g : ℕ → ℝ} (e : ∀ p, f p = g (S.bar p)) : ∑ p ∈ range L, f p = ∑ p ∈ range L, g p :=
      sum_bijective S.bar (Function.Involutive.bijective o.bb) (by simp [o.bk L (by simp [hL])]) fun p _ => e p
    exact (B fun _ => B fun _ => B fun _ => rfl).symm
  have bi {C D : T5 ℝ} (A : Anti C) (B : Anti D) (s : ℝ) (s2 : s*s = 1) (e : ∀ a b c d e, D a b c d e = s * C (S.bar a) (S.bar b) (S.bar c) (S.bar d) (S.bar e)) :
      S.HF L C = S.HF L (cut S.lz (· = 2) D) + S.HF L (cut S.lz (¬ · = -2) C) := by
    refine (cut_add (lz := S.lz) (· = -2) _ o.hz o.Vz).trans (congrArg (· + _) (bar_inv o.bb (o.bk _ (by simp)) (o.bk _ (by simp)) (o.bk _ (by simp)) (o.bk _ (by simp [hL])) o.bh o.bV
      (fun p q => ?_) (A.cut _) (B.cut _) s s2 fun a b c d f => ?_).symm)
    --> p q : ℕ  ⊢ penw S.M S.lam S.δ (S.bar p) (S.bar q) = penw S.M S.lam S.δ p q
    · simp only [penw, ← not_lt, o.bk S.M (by simp), o.bk 3 (by simp)]; /-> ⊢ (if p < S.M ∧ ¬q < S.M then S.lam (S.bar p) + if p < 3 then S.δ else 0 else 0) = if p < S.M ∧ ¬q < S.M then S.lam p + if p < 3 then S.δ else 0 else 0 -/ exact ite_congr rfl (fun h => by rw [o.bl p h.1]) fun _ => rfl
    --> f1 : ∀ (t u v w : ℕ), Tendsto (f✝ t u v w) atTop (𝓝 (m t u v w))
    --> f2 : ∀ (t u v w L : ℕ), S.M ≤ L → f✝ t u v w L ≤ …
    --> Z : Tendsto (fun L => S3 3 fun u v w => m 0 u v w - f✝ 0 u v w L) atTop (𝓝 0)
    --> lim : Tendsto (fun x => … + 6 * S3 3 fun u v w => m 0 u v w - f✝ 0 u v w x) atTop (𝓝 (EN S.ε Ψ))
    --> a b c d f : ℕ
    --> ⊢ cut S.lz (fun x => x = 2) D a b c d f = s * cut S.lz (fun x => x = -2) C (S.bar a) (S.bar b) (S.bar c) (S.bar d) (S.bar f)
    · simp only [cut, o.bz, ← neg_add, neg_inj, e, mul_ite, mul_zero]
  have br := bi (anti_r A) (anti_r B) 1 (by simp) (by simp [rC, D])
  --> br : S.HF L (rC C) = S.HF L (cut S.lz (fun x => x = 2) (rC D)) + S.HF L (cut S.lz (fun x => ¬x = -2) (rC C))
  have bi := bi (anti_i A) (anti_i B) (-1) (by simp) (by simp [iC, D])
  --> bi : S.HF L (iC C) = S.HF L (cut S.lz (fun x => x = 2) (iC D)) + S.HF L (cut S.lz (fun x => ¬x = -2) (iC C))
  have mp := multip o.fr n P.anti (b := S.b) (fun _ => o.tail.nn) (fun f => by simp [b, h1, kin, lq, nr, wn, Dv, ip, integral_neg, ri]) L
  --> mp : (6 * S4 L fun u v w q => if Cor 0 u v w ∧ 3 ≤ q then S.b (ctr (S.φ q) (FK S.φ Ψ 0 u v w)) + S.b (ctr (S.φ q) (sw (FK S.φ Ψ 0 u v w))) else 0) ≤ EL S.φ S.b Ψ L
  have el : EL S.φ (h1 S.ε) Ψ L = EL S.φ S.b Ψ L + One L S.M (fun p q => S.h p q - S.y p * S.y q) (rC C) (rC C) + One L S.M (fun p q => S.h p q - S.y p * S.y q) (iC C) (iC C) := by
    have l (f) : h1 S.ε f = S.b f + Q1 S.M (fun p q => S.h p q - S.y p * S.y q) (fun p => (ip (S.φ p) f).re) (fun p => (ip (S.φ p) f).re) + Q1 S.M (fun p q => S.h p q - S.y p * S.y q) (fun p => (ip (S.φ p) f).im) (fun p => (ip (S.φ p) f).im) := by
      simp [b, lq, Q1, S2', ri, mul_add, sum_add_distrib]; ring
    have d (u v w) : Dec (sw (FK S.φ Ψ 0 u v w)) := (n.FK o.fr 0 u v w).dec.swap
    simp only [EL, One, l, S4.add, o.fr.cc (n.FK o.fr _ _ _ _).dec, o.fr.cc (d _ _ _), cc_sw, cF, vw, if_true, Prod.swap, rC, iC]; ring
  have vc (t u v w) : VC S.m S.V (fun i => vw t C u v w i.1 i.2) (fun i => vw t C u v w i.1 i.2) =
      Q2 S.m S.V (vw t (rC C) u v w) (vw t (rC C) u v w) + Q2 S.m S.V (vw t (iC C) u v w) (vw t (iC C) u v w) := by
    simp [VC, Q2, vw_r, vw_i, sq2, sum_product, S4, S3, ri, mul_add, sum_add_distrib]
  have pt (t) := S3.le (L := L) (f := fun u v w => Q2 S.m S.V (vw t (rC C) u v w) (vw t (rC C) u v w) + Q2 S.m S.V (vw t (iC C) u v w) (vw t (iC C) u v w) + g t u v w + k t (S.bar u) (S.bar v) (S.bar w))
      (g := fun u v w => vv (FK S.φ Ψ t u v w) + if Cor t u v w then m t u v w else 0) fun u v w => by
    --> t u v w : ℕ
    --> ⊢ Q2 S.m S.V (vw t (rC C) u v w) (vw t (rC C) u v w) + Q2 S.m S.V (vw t (iC C) u v w) (vw t (iC C) u v w) + g t u v w + k t (S.bar u) (S.bar v) (S.bar w) ≤ vv (FK S.φ Ψ t u v w) + if Cor t u v w then m t u v w else 0
    have a := f3 t u v w; rw [cF, vc] at a
    --> a : Q2 S.m S.V (vw t (rC C) u v w) (vw t (rC C) u v w) + Q2 S.m S.V (vw t (iC C) u v w) (vw t (iC C) u v w) + S.lin (fun i => vw t C u v w i.1 i.2) (X t u v w) - S.cost (X t u v w) (ρ t u v w) (ζ t u v w) (U t u v w) ≤ vv (FK S.φ Ψ t u v w) + m t u v w
    split_ifs with h
    --> h : Cor t u v w  ⊢ … ≤ vv (FK S.φ Ψ t u v w) + m t u v w
    · linarith [e t u v w]
    --> h : ¬Cor t u v w  ⊢ … ≤ vv (FK S.φ Ψ t u v w) + 0
    · linarith [e t u v w, le_of_tendsto (f1 t u v w) ((eventually_ge_atTop S.M).mono fun L hL => (f2 t u v w L hL).trans_eq (if_neg h))]
  --> pt : ∀ (t : ℕ), (S3 L fun u v w => Q2 S.m S.V (vw t (rC C) u v w) (vw t (rC C) u v w) + Q2 S.m S.V (vw t (iC C) u v w) (vw t (iC C) u v w) + g t u v w + k t (S.bar u) (S.bar v) (S.bar w)) ≤ S3 L fun u v w => vv (FK S.φ Ψ t u v w) + if Cor t u v w then m t u v w else 0
  have mm : S3 L (fun u v w => if Cor 0 u v w then m 0 u v w else 0) ≤ S3 L (fun u v w => if Cor 0 u v w then m 0 u v w - f 0 u v w L else 0) + 2*Pen L (penw S.M S.lam S.δ) (rC C) + 2*Pen L (penw S.M S.lam S.δ) (iC C) +
      S4 L (fun u v w q => if Cor 0 u v w ∧ 3 ≤ q then S.b (ctr (S.φ q) (FK S.φ Ψ 0 u v w)) + S.b (ctr (S.φ q) (sw (FK S.φ Ψ 0 u v w))) else 0) := by
    rw [Pen_all (anti_r A), Pen_all (anti_i A), S4]; simp only [← S3.add]; refine S3.le fun u v w => ?_
    --> u v w : ℕ
    --> ⊢ (if Cor 0 u v w then m 0 u v w else 0) ≤ (((if Cor 0 u v w then m 0 u v w - f 0 u v w L else 0) + if Cor 0 u v w then penF L (penw S.M S.lam S.δ) (vw 0 (rC C) u v w) else 0) + if Cor 0 u v w then penF L (penw S.M S.lam S.δ) (vw 0 (iC C) u v w) else 0) + ∑ d ∈ range L, if Cor 0 u v w ∧ 3 ≤ d then S.b (ctr (S.φ d) (FK S.φ Ψ 0 u v w)) + S.b (ctr (S.φ d) (sw (FK S.φ Ψ 0 u v w))) else 0
    have a := f2 0 u v w L hL
    --> a : f 0 u v w L ≤ if Cor 0 u v w then tl S.φ S.M S.b S.lam S.δ L (FK S.φ Ψ 0 u v w) + tl S.φ S.M S.b S.lam S.δ L (sw (FK S.φ Ψ 0 u v w)) else 0
    by_cases h : Cor 0 u v w
    --> h : Cor 0 u v w
    · have p (c) : penF L (penw S.M S.lam S.δ) c = S2' L (fun q p => penw S.M S.lam S.δ p q * c p q^2) + S2' L (fun q p => penw S.M S.lam S.δ p q * c q p^2) := by
        simp only [penF, S2', add_mul, sum_add_distrib, sq, mul_assoc]; /-> ⊢ ∑ x ∈ range L, ∑ x_1 ∈ range L, penw S.M S.lam S.δ x x_1 * (c x x_1 * c x x_1) + ∑ x ∈ range L, ∑ x_1 ∈ range L, penw S.M S.lam S.δ x_1 x * (c x x_1 * c x x_1) = ∑ x ∈ range L, ∑ x_1 ∈ range L, penw S.M S.lam S.δ x_1 x * (c x_1 x * c x_1 x) + ∑ x ∈ range L, ∑ x_1 ∈ range L, penw S.M S.lam S.δ x_1 x * (c x x_1 * c x x_1) -/ rw [sum_comm]
      simp only [eq_true h, if_true, true_and, tl, cc_sw, cF, p, S2', vw_r, vw_i, cn, mul_add, ite_add_zero, sum_add_distrib, Prod.swap] at a ⊢; linarith
    --> h : ¬Cor 0 u v w
    · simp only [eq_false h, if_false, false_and]; /-> ⊢ 0 ≤ 0 + 0 + 0 + ∑ x ∈ range L, 0 -/ simp
  have m3 (f : ℕ → ℕ → ℕ → ℝ) : S3 L (fun u v w => if Cor 0 u v w then f u v w else 0) = S3 3 f := by
    simp only [S3, Cor, true_and, ite_and, sum_ite_irrel, sum_const_zero, sum_lt (o.tail.m3.trans hL)]
  have m0 {t} (h : t ≠ 0) : S3 L (fun u v w => if Cor t u v w then m t u v w else 0) = 0 := by simp [S3, Cor, h]
  have nn : S5 L (fun a b c d e => ‖C a b c d e‖^2) = 12*Dot L (rC C) (rC C) + 12*Dot L (iC C) (iC C) := by
    rw [← Dot.all (anti_r A) (anti_r A), ← Dot.all (anti_i A) (anti_i A), ← S5.add]; simp only [cn]; /-> ⊢ (S5 L fun a b c d e => (C a b c d e).re ^ 2 + (C a b c d e).im ^ 2) = S5 L fun a b c d e => rC C a b c d e * rC C a b c d e + iC C a b c d e * iC C a b c d e -/ simp only [sq, rC, iC]
  simp only [S3.add] at pt
  --> pt : ∀ (t : ℕ), (((S3 L fun a b c => Q2 S.m S.V (vw t (rC C) a b c) (vw t (rC C) a b c)) + S3 L fun a b c => Q2 S.m S.V (vw t (iC C) a b c) (vw t (iC C) a b c)) + S3 L (g t) + S3 L fun a b c => k t (S.bar a) (S.bar b) (S.bar c)) ≤ (S3 L fun a b c => vv (FK S.φ Ψ t a b c)) + S3 L fun a b c => if Cor t a b c then m t a b c else 0
  simp only [SA', kb] at g2 k2
  --> g2 : 0 ≤ … + (6 * S3 L (g 0) + 3 * S3 L (g 1) + S3 L (g 2))
  --> k2 : 0 ≤ … + (((6 * S3 L fun u v w => k 0 (S.bar u) (S.bar v) (S.bar w)) + 3 * S3 L fun u v w => k 1 (S.bar u) (S.bar v) (S.bar w)) + S3 L fun u v w => k 2 (S.bar u) (S.bar v) (S.bar w))
  rw [HF, BF] at br bi; rw [m3 fun u v w => m 0 u v w - _] at mm
  --> br : One L S.M S.h (rC C) (rC C) / 12 + Pair L S.m S.V (rC C) (rC C) - S.E * Dot L (rC C) (rC C) - Pen L (penw S.M S.lam S.δ) (rC C) = …
  --> bi : One L S.M S.h (iC C) (iC C) / 12 + Pair L S.m S.V (iC C) (iC C) - S.E * Dot L (iC C) (iC C) - Pen L (penw S.M S.lam S.δ) (iC C) = …
  --> mm : … ≤ (S3 3 fun u v w => m 0 u v w - f 0 u v w L) + … + … + …
  simp only [nn, SA]
  --> ⊢ … * (12 * Dot L (rC C) (rC C) + 12 * Dot L (iC C) (iC C)) ≤ EL S.φ (h1 S.ε) Ψ L + (((6 * S3 L fun u v w => vv (FK S.φ Ψ 0 u v w)) + 3 * S3 L fun u v w => vv (FK S.φ Ψ 1 u v w)) + S3 L fun u v w => vv (FK S.φ Ψ 2 u v w)) + …
  have os (C) : One L S.M (fun p q => S.h p q - S.y p * S.y q) C C = One L S.M S.h C C - One L S.M (fun p q => S.y p * S.y q) C C := by
    simp only [One, Q1, S2', sub_mul, sum_sub_distrib, S4.sub]; ring
  rw [os, os] at el
  --> el : EL S.φ (h1 S.ε) Ψ L = EL S.φ S.b Ψ L + (One L S.M S.h (rC C) (rC C) - One L S.M (fun p q => S.y p * S.y q) (rC C) (rC C)) + (One L S.M S.h (iC C) (iC C) - One L S.M (fun p q => S.y p * S.y q) (iC C) (iC C))
  linarith [pauli (anti_r A) hL S.y, pauli (anti_i A) hL S.y, pt 0, pt 1, pt 2, m0 one_ne_zero, m0 two_ne_zero, Pair_all (L := L) (M := S.m) (anti_r A) S.V, Pair_all (L := L) (M := S.m) (anti_i A) S.V]

-- Left out here: 29 repetitive declarations (u_em, u_ec, u_f0, …, u_J).
end Setup
end H7
end
namespace H7
class Fs : Prop where
  out : Facts

-- Left out here: 23 repetitive declarations (fa1, fa2, fa3, …, fa23).
def eLo : ℝ := -2.79705
def eUp : ℝ := -2.790487
end H7

noncomputable section
namespace H7
open MeasureTheory Finset Filter Topology ComplexConjugate Real Numerics
lemma cs_eq (k) : cs k = (ch k).re := (ch_nat k).1.symm
lemma sn_eq (k) : sn k = (ch k).im := (ch_nat k).2.symm
lemma cas_eq (k) : cas k = hcas (ch k) := by simp only [cas, cs_eq, sn_eq, hcas]
lemma nvol : Numerics.vol = vol := rfl
lemma nhs : Numerics.hs = hs := rfl
lemma nhf : Numerics.hf = hf := rfl
lemma ndl : Numerics.dl = dl := rfl
lemma nwt : Numerics.wt = wt := rfl
lemma z13 : (13 : Z14) = -1 := rfl
lemma z14 : (14 : Z14) = 0 := rfl
lemma nff (X) : Numerics.ff X = ff X := by
  simp only [Numerics.ff]; split_ifs with h; /-> h : 1e-12 < X  ⊢ erf √X / √X = ff X -/ exacts [ff_erf (by linarith), rfl]
lemma kr_eq (a d) : kr a d = 1/√a * fr (a*d) := by simp only [kr, fr, nff, SP]; /-> ⊢ ((a * d + 1 / 2) * ff (a * d) + rexp (-(a * d)) / √π) / √a = 1 / √a * ((a * d + 0.5) * ff (a * d) + rexp (-(a * d)) / √π) -/ ring
lemma kv_eq (a d) : kv a d = √a * Numerics.ff (a*d) := by rw [nff, kv]
lemma n3_eq (x y : Space) : n3 (x 0-y 0) (x 1-y 1) (x 2-y 2) = ‖x-y‖^2 := by rw [dsq, n3]; ring
lemma nuc_eq {A} (h : A < 7) : nuc A = pt (nx A) (ny A) 0 := by
  interval_cases A <;> apply ext3 <;> simp [nuc, nuclei, nx, ny] <;> norm_num
lemma n3_nuc {A} (h : A ∈ range 7) (x : Space) : n3 (x 0-nx A) (x 1-ny A) (x 2) = ‖x-nuc A‖^2 := by
  rw [← n3_eq, nuc_eq (mem_range.1 h)]; /-> ⊢ … = n3 (x.ofLp 0 - (pt (nx A) (ny A) 0).ofLp 0) (x.ofLp 1 - (pt (nx A) (ny A) 0).ofLp 1) (x.ofLp 2 - (pt (nx A) (ny A) 0).ofLp 2) -/ simp
section
variable {a b : ℝ} (ha : 0 < a) (hb : 0 < b) (A B : Space)
include ha hb
lemma iS_int : HI (fun x => gs a A x * gs b B x) (iS a b (‖A-B‖^2)) := gs2_int (add_pos ha hb) A B
lemma mid_d : ‖mid a A b B - A‖^2 = (b/(a+b))^2*‖A-B‖^2 ∧ ‖mid a A b B - B‖^2 = (a/(a+b))^2*‖A-B‖^2 := by
  simp only [dsq, mid_ap]; constructor <;> field_simp <;> ring
lemma iT_int : HI (fun x => tg a A x * gs b B x) (iT a b (‖A-B‖^2)) := by
  obtain ⟨m0, m1, -⟩ := mom3 (add_pos ha hb) (mid a A b B) A B
  --> m0 : HI (gs (a + b) (mid a A b B)) (vol (a + b))
  --> m1 : HI (fun x => ‖x - A‖ ^ 2 * gs (a + b) (mid a A b B) x) ((‖mid a A b B - A‖ ^ 2 + 3 / (2 * (a + b))) * vol (a + b))
  refine (((m0.mul (3*a)).sub (m1.mul (2*a^2))).mul (gs (a*b/(a+b)) B A)).cg (fun x => by rw [tg, mul_assoc, gs_mul (add_pos ha hb)]; ring) ?_
  --> ⊢ iT a b (‖A - B‖ ^ 2) = gs (a * b / (a + b)) B A * (3 * a * vol (a + b) - 2 * a ^ 2 * ((‖mid a A b B - A‖ ^ 2 + 3 / (2 * (a + b))) * vol (a + b)))
  simp only [mid_d ha hb, iT, iS, nvol, gs]; generalize exp _ = e; field_simp; /-> e : ℝ  ⊢ b * ((a + b) * 3 - a * b * 2 * ‖A - B‖ ^ 2) * e * vol (a + b) = e * vol (a + b) * ((a + b) ^ 2 * 3 - a * (b ^ 2 * 2 * ‖A - B‖ ^ 2 + (a + b) * 3)) -/ ring
lemma iT_int' : HI (fun x => gs a A x * tg b B x) (iT a b (‖A-B‖^2)) :=
  (iT_int hb ha B A).cg (fun _ => mul_comm ..) (by simp only [iT, iS, mul_comm a b, add_comm a b, norm_sub_rev A])
lemma iTT_int : HI (fun x => tg a A x * tg b B x) (iTT a b (‖A-B‖^2)) := by
  obtain ⟨m0, m1, m3⟩ := mom3 (add_pos ha hb) (mid a A b B) A B
  --> m0 : HI (gs (a + b) (mid a A b B)) (vol (a + b))
  --> m1 : HI (fun x => ‖x - A‖ ^ 2 * gs (a + b) (mid a A b B) x) ((‖mid a A b B - A‖ ^ 2 + 3 / (2 * (a + b))) * vol (a + b))
  --> m3 : HI (fun x => ‖x - A‖ ^ 2 * ‖x - B‖ ^ 2 * gs (a + b) (mid a A b B) x) (((‖mid a A b B - A‖ ^ 2 + 3 / (2 * (a + b))) * (‖mid a A b B - B‖ ^ 2 + 3 / (2 * (a + b))) + (‖mid a A b B - A‖ ^ 2 + ‖mid a A b B - B‖ ^ 2 - ‖A - B‖ ^ 2) / (a + b) + 3 / (2 * (a + b) ^ 2)) * vol (a + b))
  have m2 := (mom3 (add_pos ha hb) (mid a A b B) B B).2.1
  --> m2 : HI (fun x => ‖x - B‖ ^ 2 * gs (a + b) (mid a A b B) x) ((‖mid a A b B - B‖ ^ 2 + 3 / (2 * (a + b))) * vol (a + b))
  refine (((((m0.mul (9*a*b)).sub (m1.mul (6*a^2*b))).sub (m2.mul (6*a*b^2))).add (m3.mul (4*a^2*b^2))).mul (gs (a*b/(a+b)) B A)).cg
    (fun x => by rw [tg, tg, mul_mul_mul_comm, gs_mul (add_pos ha hb)]; ring) ?_
  simp only [mid_d ha hb, iTT, iS, nvol, gs]; generalize exp _ = e; field_simp; /-> e : ℝ  ⊢ (long) -/ ring
lemma iVn_int : HI (fun x => Vn x * (gs a A x * gs b B x)) (iS a b (‖A-B‖^2) * iVn (a+b) (mid a A b B 0) (mid a A b B 1) (mid a A b B 2)) := by
  simp only [gs_mul (add_pos ha hb), Vn, iVn, sum_mul, mul_sum]
  --> ⊢ HI (fun x => ∑ i ∈ range 7, ‖x - nuc i‖⁻¹ * (gs (a * b / (a + b)) B A * gs (a + b) (mid a A b B) x)) (∑ i ∈ range 7, iS a b (‖A - B‖ ^ 2) * (√(a + b) * Numerics.ff ((a + b) * n3 ((mid a A b B).ofLp 0 - nx i) ((mid a A b B).ofLp 1 - ny i) ((mid a A b B).ofLp 2))))
  refine .sum _ fun k hk => (((kv_int (add_pos ha hb) (mid a A b B - nuc k)).comp (measurePreserving_sub_right volume (nuc k))).mul (gs (a*b/(a+b)) B A)).cg (fun x => ?_) ?_
  --> k : ℕ;  hk : k ∈ range 7;  x : Space
  --> ⊢ ‖x - nuc k‖⁻¹ * … = gs (a * b / (a + b)) B A * (gs (a + b) (mid a A b B - nuc k) (x - nuc k) * ‖x - nuc k‖⁻¹)
  · simp only [gs, sub_sub_sub_cancel_right]; /-> ⊢ ‖x - nuc k‖⁻¹ * (rexp (-(a * b / (a + b)) * ‖A - B‖ ^ 2) * rexp (-(a + b) * ‖x - mid a A b B‖ ^ 2)) = rexp (-(a * b / (a + b)) * ‖A - B‖ ^ 2) * (rexp (-(a + b) * ‖x - mid a A b B‖ ^ 2) * ‖x - nuc k‖⁻¹) -/ ring
  --> k : ℕ;  hk : k ∈ range 7
  --> ⊢ iS a b (‖A - B‖ ^ 2) * (√(a + b) * Numerics.ff ((a + b) * n3 ((mid a A b B).ofLp 0 - nx k) ((mid a A b B).ofLp 1 - ny k) ((mid a A b B).ofLp 2))) = gs (a * b / (a + b)) B A * (vol (a + b) * kv (a + b) (‖mid a A b B - nuc k‖ ^ 2))
  · rw [n3_nuc hk, kv_eq, iS, gs, nvol]; /-> ⊢ rexp (-(a * b / (a + b)) * ‖A - B‖ ^ 2) * vol (a + b) * (√(a + b) * Numerics.ff ((a + b) * ‖mid a A b B - nuc k‖ ^ 2)) = rexp (-(a * b / (a + b)) * ‖A - B‖ ^ 2) * (vol (a + b) * (√(a + b) * Numerics.ff ((a + b) * ‖mid a A b B - nuc k‖ ^ 2))) -/ ring
end
lemma sum_half {A : Type} [AddCommMonoid A] (f : ℕ → A) (h : ∀ u, f (7+u) = f u) : ∑ u ∈ range 14, f u = 2 • ∑ u ∈ range 7, f u := by
  rw [sum_range_add f 7 7, two_smul]; /-> ⊢ ∑ x ∈ range 7, f x + ∑ x ∈ range 7, f (7 + x) = ∑ u ∈ range 7, f u + ∑ u ∈ range 7, f u -/ simp only [h]
lemma rot_7 (r) : rot 7 (pt r 0 0) = pt r 0 0 := by apply ext3 <;> simp [rot, show (2*7:Z14) = 0 from rfl]
lemma dm {i d : ℕ} (h : i < d) (r) : (r*d+i)/d = r ∧ (r*d+i)%d = i :=
  ⟨by rw [mul_comm, Nat.mul_add_div (by omega), Nat.div_eq_of_lt h, add_zero], Nat.mul_add_mod_of_lt h⟩
lemma ite1 {p : Prop} [Decidable p] : (if p then 1 else 0 : ℕ) = 1 ↔ p := by simp
lemma zeq {a b : ℕ} : (a : Z14) = b ↔ a % 14 = b % 14 := ZMod.natCast_eq_natCast_iff' ..
lemma zsum {i j k l : ℕ} : (i+j+k+l) % 14 = 0 ↔ (i+j+k+l : Z14) = 0 := by simpa using (zeq (a := i+j+k+l) (b := 0)).symm
lemma dlin {X : Type} [NormedAddCommGroup X] {n} {f : ℕ → X → ℂ} (c : ℕ → ℂ) (h : ∀ i < n, Dec (f i)) : Dec fun x => ∑ i ∈ range n, c i * f i x :=
  .sum fun i hi => (h i (mem_range.1 hi)).pmul (.const _)
lemma scg {A : Type} [AddCommMonoid A] {n} {f g : ℕ → A} (h : ∀ i < n, f i = g i) : ∑ i ∈ range n, f i = ∑ i ∈ range n, g i :=
  sum_congr rfl fun i hi => h i (mem_range.1 hi)
end H7
end

noncomputable section
namespace H7
open MeasureTheory Finset Filter Topology ComplexConjugate Real Numerics
def pot (x : P5) : ℝ := ∑ i, (∑ j ∈ Iio i, ‖x i-x j‖⁻¹ - Vn (x i))
def dens (E : ℝ) (χ : P5 → ℝ) (x : P5) : ℝ := ∑ i, ∑ k, Dv (Pi.single i (ee k)) χ x^2/2 + (pot x+E) * χ x^2
lemma pot_hi {Ψ : P5 → ℂ} (n : Nice Ψ) : HI (fun x => pot x * ‖Ψ x‖^2) (∑ i, (∑ j ∈ Iio i, E2 Ψ i j - wn (fun x : P5 => Vn (x i)) Ψ)) :=
  (HI.sum _ fun i _ => (HI.sum (Iio i) fun j _ => hi (p_int2 n.dec i j)).sub (hi (p_int1 n.dec i))).cg (fun x => by simp only [pot, sum_mul, sub_mul]) rfl
lemma EN_hi {Ψ : P5 → ℂ} (n : Nice Ψ) (E) : HI (fun x => dens E (fun x => (Ψ x).re) x + dens E (fun x => (Ψ x).im) x) (EN 0 Ψ + E * nr Ψ) := by
  have a (v) : Dv v (fun x => (Ψ x).re) = fun x => (Dv v Ψ x).re := Dv_clm n Complex.reCLM v
  have b (v) : Dv v (fun x => (Ψ x).im) = fun x => (Dv v Ψ x).im := Dv_clm n Complex.imCLM v
  refine ((((HI.sum univ fun i _ => HI.sum univ fun k _ => (n.dv (Pi.single i (ee k))).hnr).mul (1/2)).add (pot_hi n)).add (n.dec.hnr.mul E)).cg (fun x => ?_) ?_
  --> x : P5
  --> ⊢ … = 1 / 2 * ∑ i, ∑ i_1, ‖Dv (Pi.single i (ee i_1)) Ψ x‖ ^ 2 + pot x * ‖Ψ x‖ ^ 2 + E * ‖Ψ x‖ ^ 2
  · simp only [dens, a, b, cn, sum_add_distrib, ← sum_div]; /-> ⊢ (∑ i, ∑ i_1, (Dv (Pi.single i (ee i_1)) Ψ x).re ^ 2) / 2 + (pot x + E) * (Ψ x).re ^ 2 + ((∑ i, ∑ i_1, (Dv (Pi.single i (ee i_1)) Ψ x).im ^ 2) / 2 + (pot x + E) * (Ψ x).im ^ 2) = 1 / 2 * (∑ x_1, ∑ x_2, (Dv (Pi.single x_1 (ee x_2)) Ψ x).re ^ 2 + ∑ x_1, ∑ x_2, (Dv (Pi.single x_1 (ee x_2)) Ψ x).im ^ 2) + pot x * ((Ψ x).re ^ 2 + (Ψ x).im ^ 2) + E * ((Ψ x).re ^ 2 + (Ψ x).im ^ 2) -/ ring
  --> ⊢ EN 0 Ψ + E * nr Ψ = 1 / 2 * ∑ i, ∑ i_1, nr (Dv (Pi.single i (ee i_1)) Ψ) + ∑ i, (∑ j < i, E2 Ψ i j - wn (fun x => Vn (x i)) Ψ) + E * nr Ψ
  · simp only [EN, E1, sum_add_distrib, sum_sub_distrib, ← sum_div, zero_mul, sum_const_zero]; /-> ⊢ (∑ i, ∑ k, nr (Dv (Pi.single i (ee k)) Ψ)) / 2 - ∑ x, wn (fun x_1 => Vn (x_1 x)) Ψ - 0 + ∑ x, ∑ j < x, E2 Ψ x j + E * nr Ψ = … + (∑ x, ∑ j < x, E2 Ψ x j - ∑ x, wn (fun x_1 => Vn (x_1 x)) Ψ) + E * nr Ψ -/ ring
lemma dens_hi {χ : P5 → ℝ} (n : Nice χ) (E) : HI (dens E χ) (EN 0 (fun x => χ x) + E * ∫ x, χ x^2) := by
  simpa [show ∀ x, dens E (fun _ => 0) x = 0 by simp [dens], nr] using EN_hi n.ofReal E
def sv : P5 := fun _ => pt 0.0003 0 0
lemma enn_eq : nuclearRepulsion nuclei = Enn := by
  have : Enn = ∑ A ∈ range 7, ∑ B ∈ range A, 1/‖nuc B-nuc A‖ := scg fun A a => scg fun B b => by
    --> A : ℕ;  a : A < 7;  B : ℕ;  b : B < A
    --> ⊢ 1 / √(n3 (nx B - nx A) (ny B - ny A) 0) = 1 / ‖nuc B - nuc A‖
    rw [← sqrt_sq (norm_nonneg (nuc B-nuc A)), ← n3_nuc (mem_range.2 a), nuc_eq (b.trans a)]; /-> ⊢ … = 1 / √(n3 ((pt (nx B) (ny B) 0).ofLp 0 - nx A) ((pt (nx B) (ny B) 0).ofLp 1 - ny A) ((pt (nx B) (ny B) 0).ofLp 2)) -/ rfl
  rw [this]; simp [sum_range_succ, nuc, nuclei, nuclearRepulsion]; ring
lemma energy_eq (χ : P5 → ℝ) : (molecule 5 3 nuclei).energy (fun x => χ (x+sv)) = ∫ x, dens Enn χ x := by
  rw [← integral_add_right_eq_self _ sv, Particles.energy]; congr 1; ext x
  --> x : Fin 5 → Space
  --> ⊢ kinetic (molecule 5 3 nuclei).mass (fun x => χ (x + sv)) x + (molecule 5 3 nuclei).potential x * χ (x + sv) ^ 2 = dens Enn χ (x + sv)
  have this (y) : (nuclei.map fun n => n.1/‖y-n.2‖).sum = Vn (y+pt 0.0003 0 0) := by simp [Vn, sum_range_succ, nuc, nuclei]; ring
  simp only [kinetic, molecule, coulomb, this, enn_eq, fderiv_comp_add_right, dens, Dv, ee, pot, Pi.add_apply, mul_one, one_div]; /-> ⊢ ∑ x_1, ∑ x_2, (fderiv ℝ χ (x + sv)) (Pi.single x_1 (EuclideanSpace.single x_2 1)) ^ 2 / 2 + (∑ x_1, (∑ x_2 < x_1, ‖x x_1 - x x_2‖⁻¹ - Vn (x x_1 + pt 3e-4 0 0)) + Enn) * χ (x + sv) ^ 2 = ∑ i, ∑ k, (fderiv ℝ χ (x + sv)) (Pi.single i (EuclideanSpace.single k 1)) ^ 2 / 2 + (∑ x_1, (∑ x_2 < x_1, ‖x x_1 + sv x_1 - (x x_2 + sv x_2)‖⁻¹ - Vn (x x_1 + sv x_1)) + Enn) * χ (x + sv) ^ 2 -/ simp [sv]
lemma state_sh {χ : P5 → ℝ} (h : (molecule 5 3 nuclei).IsState χ) (c : Space) : (molecule 5 3 nuclei).IsState fun x => χ (x+fun _ => c) :=
  ⟨h.1.comp (contDiff_id.add contDiff_const), h.2.1.comp_homeomorph (Homeomorph.addRight _), fun i j a b x => (congrArg χ (by funext; rfl)).trans (h.2.2.1 i j a b (x+fun _ => c)),
    (integral_add_right_eq_self (fun x => χ x^2) _).trans h.2.2.2⟩
lemma cutoff {χ : P5 → ℝ} (n : Nice χ) (s : ContDiff ℝ (⊤:ℕ∞) χ) (p : Pauli 3 χ) {E} (h : ∫ x, dens E χ x < 0) :
    ∃ ψ, ContDiff ℝ (⊤:ℕ∞) ψ ∧ HasCompactSupport ψ ∧ Pauli 3 ψ ∧ ∫ x, dens E ψ x < 0 := by
  obtain ⟨B, b1, b2, b3, b4⟩ : ∃ B : P5 → ℝ, ContDiff ℝ (⊤:ℕ∞) B ∧ HasCompactSupport B ∧ B 0 = 1 ∧ ∀ x (e : Equiv.Perm (Fin 5)), B (x ∘ e) = B x := by
    let b : ContDiffBump (0 : Space) := ⟨1, 2, by simp, by simp⟩
    refine ⟨fun x => ∏ i, b (x i), contDiff_prod fun i _ => b.contDiff.comp (contDiff_apply ℝ Space i), .intro (isCompact_univ_pi fun _ => b.hasCompactSupport) fun x hx => ?_,
      by simp [b.one_of_mem_closedBall (x := 0) (by simp [b])], fun x e => Equiv.prod_comp e fun i => b (x i)⟩
    --> x : P5;  hx : x ∉ Set.univ.pi fun x => tsupport ↑b  ⊢ ∏ i, ↑b (x i) = 0
    simp only [Set.mem_univ_pi, not_forall] at hx; obtain ⟨i, hi⟩ := hx; /-> i : Fin 5;  hi : x i ∉ tsupport ↑b -/ exact prod_eq_zero (mem_univ i) (image_eq_zero_of_notMem_tsupport hi)
  have N := nice_cs b1 b2
  --> N : Nice B
  have D (t : ℝ) (v) : Dv v (fun x => B (t • x) * χ x) = fun x => t * Dv v B (t • x) * χ x + B (t • x) * Dv v χ x := by
    rw [Dv_mul (f := fun x => B (t • x)) (N.1.comp (by fun_prop)) n.1]; erw [Dv_cmp N (t • ContinuousLinearMap.id ℝ P5)]; /-> ⊢ (fun x => (fun x => Dv ((t • ContinuousLinearMap.id ℝ P5) v) B ((t • ContinuousLinearMap.id ℝ P5) x)) x * χ x + B (t • x) * Dv v χ x) = … -/ simp [Dv]
  obtain ⟨C, c0, hC⟩ := N.dec.bdd
  --> C : ℝ;  c0 : 0 ≤ C;  hC : ∀ (x : P5), ‖B x‖ ≤ C
  choose C' c1 hC' using fun v => (N.dv v).bdd
  --> C' : P5 → ℝ;  c1 : ∀ (v : P5), 0 ≤ C' v;  hC' : ∀ (v x : P5), ‖Dv v B x‖ ≤ C' v
  have := N.dec.1; have := fun v => (N.dv v).1; have := n.dec.1; have := fun v => (n.dv v).1
  --> this✝² : Continuous B;  this✝¹ : ∀ (v : P5), Continuous (Dv v B);  this✝ : Continuous χ
  --> this : ∀ (v : P5), Continuous (Dv v χ)
  have I : Integrable fun x => (pot x+E) * χ x^2 := by simpa [add_mul] using ((pot_hi n.ofReal).add (n.ofReal.dec.hnr.mul E)).1
  have T : ContinuousAt (fun t : ℝ => ∫ x, dens E (fun x => B (t • x) * χ x) x) 0 := by
    simp only [dens, D]
    --> ⊢ ContinuousAt (fun t => ∫ (x : P5), ∑ x_1, ∑ x_2, (t * Dv (Pi.single x_1 (ee x_2)) B (t • x) * χ x + B (t • x) * Dv (Pi.single x_1 (ee x_2)) χ x) ^ 2 / 2 + (pot x + E) * (B (t • x) * χ x) ^ 2) 0
    refine continuousAt_of_dominated (bound := fun x => ∑ i, ∑ k, (1*C' (Pi.single i (ee k))*‖χ x‖+C*‖Dv (Pi.single i (ee k)) χ x‖)^2/2 + C^2*‖(pot x+E) * χ x^2‖)
      (.of_forall fun t => (Continuous.aestronglyMeasurable (by fun_prop)).add ((Measurable.aestronglyMeasurable (by unfold pot; fun_prop)).mul (Continuous.aestronglyMeasurable (by fun_prop)))) ?_
      ((Dec.sum fun _ _ => Dec.sum fun _ _ => ((n.dec.norm.pmul (.const _)).add ((n.dv _).norm.pmul (.const _))).sq.divc _).int.add (I.norm.const_mul _))
      (.of_forall fun x => Continuous.continuousAt (by fun_prop))
    --> ⊢ ∀ᶠ (x : ℝ) in 𝓝 0, ∀ᵐ (a : P5), ‖∑ x_1, ∑ x_2, (x * Dv (Pi.single x_1 (ee x_2)) B (x • a) * χ a + B (x • a) * Dv (Pi.single x_1 (ee x_2)) χ a) ^ 2 / 2 + (pot a + E) * (B (x • a) * χ a) ^ 2‖ ≤ ∑ i, ∑ k, (1 * C' (Pi.single i (ee k)) * ‖χ a‖ + C * ‖Dv (Pi.single i (ee k)) χ a‖) ^ 2 / 2 + C ^ 2 * ‖(pot a + E) * χ a ^ 2‖
    filter_upwards [Metric.closedBall_mem_nhds 0 one_pos] with t ht; rw [mem_closedBall_zero_iff] at ht
    --> t : ℝ;  ht : ‖t‖ ≤ 1
    --> ⊢ ∀ᵐ (a : P5), ‖∑ x, ∑ x_1, (t * Dv (Pi.single x (ee x_1)) B (t • a) * χ a + B (t • a) * Dv (Pi.single x (ee x_1)) χ a) ^ 2 / 2 + (pot a + E) * (B (t • a) * χ a) ^ 2‖ ≤ …
    refine .of_forall fun x => norm_add_le_of_le (norm_sum_le_of_le _ fun _ _ => norm_sum_le_of_le _ fun _ _ => ?_) ?_
    --> x : P5;  x✝³ : Fin 5;  x✝² : x✝³ ∈ univ;  x✝¹ : Fin 3;  x✝ : x✝¹ ∈ univ
    --> ⊢ ‖(t * Dv (Pi.single x✝³ (ee x✝¹)) B (t • x) * χ x + B (t • x) * Dv (Pi.single x✝³ (ee x✝¹)) χ x) ^ 2 / 2‖ ≤ (1 * C' (Pi.single x✝³ (ee x✝¹)) * ‖χ x‖ + C * ‖Dv (Pi.single x✝³ (ee x✝¹)) χ x‖) ^ 2 / 2
    · rw [norm_div, norm_pow, norm_two]; gcongr; /-> ⊢ ‖t * Dv (Pi.single x✝³ (ee x✝¹)) B (t • x) * χ x + B (t • x) * Dv (Pi.single x✝³ (ee x✝¹)) χ x‖ ≤ 1 * C' (Pi.single x✝³ (ee x✝¹)) * ‖χ x‖ + C * ‖Dv (Pi.single x✝³ (ee x✝¹)) χ x‖ -/ exact norm_add_le_of_le (norm_mul_le_of_le (norm_mul_le_of_le ht (hC' _ _)) le_rfl) (norm_mul_le_of_le (hC _) le_rfl)
    --> x : P5  ⊢ ‖(pot x + E) * (B (t • x) * χ x) ^ 2‖ ≤ C ^ 2 * ‖(pot x + E) * χ x ^ 2‖
    · rw [mul_pow, mul_left_comm, norm_mul, norm_pow]; /-> ⊢ ‖B (t • x)‖ ^ 2 * ‖(pot x + E) * χ x ^ 2‖ ≤ C ^ 2 * ‖(pot x + E) * χ x ^ 2‖ -/ grw [hC]
  obtain ⟨t, a, b⟩ := (((T.eventually (gt_mem_nhds (by simpa [b3] using h : _ < (0:ℝ)))).filter_mono (nhdsWithin_le_nhds (s := {0}ᶜ))).and self_mem_nhdsWithin).exists
  --> t : ℝ;  a : ∫ (x : P5), dens E (fun x => B (t • x) * χ x) x < 0;  b : t ∉ {0}
  refine ⟨_, (b1.comp (contDiff_const_smul t)).mul s, (b2.comp_smul b).mul_right, fun i j u v x => ?_, a⟩
  --> i j : Fin 5;  u : i ≠ j;  v : ↑i < 3 ↔ ↑j < 3;  x : Fin 5 → Space
  --> ⊢ (fun x => (B ∘ fun p => t • p) x * χ x) (x ∘ ⇑(Equiv.swap i j)) = -(fun x => (B ∘ fun p => t • p) x * χ x) x
  show B ((t • x) ∘ _) * _ = _; rw [b4, p i j u v]; /-> ⊢ B (t • x) * -χ x = -(fun x => (B ∘ fun p => t • p) x * χ x) x -/ simp
lemma exists_state {Ψ : P5 → ℂ} (n : Nice Ψ) (s : ContDiff ℝ (⊤:ℕ∞) Ψ) (p : CP Ψ) {U} (h : EN 0 Ψ + (Enn-U) * nr Ψ < 0) :
    ∃ ψ, (molecule 5 3 nuclei).IsState ψ ∧ (molecule 5 3 nuclei).energy ψ < U := by
  have K (L : ℂ →L[ℝ] ℝ) := cutoff (E := Enn-U) (n.clm L) (L.contDiff.comp s) fun i j a b x => by simp [p i j a b x]
  --> K : ∀ (L : ℂ →L[ℝ] ℝ), ∫ (x : P5), dens (Enn - U) (fun x => L (Ψ x)) x < 0 → ∃ ψ, ContDiff ℝ (↑⊤) ψ ∧ HasCompactSupport ψ ∧ Pauli 3 ψ ∧ ∫ (x : P5), dens (Enn - U) ψ x < 0
  erw [← (EN_hi n _).2, integral_add (dens_hi (n.clm Complex.reCLM) _).1 (dens_hi (n.clm Complex.imCLM) _).1] at h
  --> h : (∫ (a : P5), dens (Enn - U) (fun x => Complex.reCLM (Ψ x)) a) + ∫ (a : P5), dens (Enn - U) (fun x => Complex.imCLM (Ψ x)) a < 0
  obtain ⟨χ, a, b, c, d⟩ := (lt_or_ge _ 0).elim (K Complex.reCLM) fun k => K Complex.imCLM (by linarith)
  --> χ : (Fin 5 → Space) → ℝ;  a : ContDiff ℝ (↑⊤) χ;  b : HasCompactSupport χ;  c : Pauli 3 χ
  --> d : ∫ (x : P5), dens (Enn - U) χ x < 0
  have N := nice_cs a b
  --> N : Nice χ
  have pos : 0 < ∫ x, χ x^2 := by
    obtain ⟨x, hx⟩ : ∃ x, χ x ≠ 0 := by by_contra! k; /-> k : ∀ (x : Fin 5 → Space), χ x = 0  ⊢ False -/ simp [funext k, dens] at d
    exact integral_pos_of_integrable_nonneg_nonzero N.dec.sq.1 N.dec.sq.int (fun _ => sq_nonneg _) (pow_ne_zero 2 hx)
  obtain ⟨r, hr⟩ : ∃ r : ℝ, r^2 = (∫ x, χ x^2)⁻¹ := ⟨√_, sq_sqrt (by positivity)⟩
  refine ⟨_, state_sh (χ := fun x => r * χ x) ⟨contDiff_const.mul a, b.mul_left, fun i j u v x => by simp [c i j u v x], by simp [mul_pow, integral_const_mul, hr, pos.ne']⟩ (pt 0.0003 0 0),
    (energy_eq fun x => r * χ x).trans_lt ?_⟩
  --> ⊢ ∫ (x : P5), dens Enn (fun x => r * χ x) x < U
  rw [(((dens_hi N Enn).mul (r^2)).cg (g := dens Enn fun x => r * χ x) (fun x => by simp only [dens, Dv_cmul N, mul_pow, mul_div_assoc, ← mul_sum]; ring) rfl).2, hr, inv_mul_lt_iff₀ pos]
  --> ⊢ (EN 0 fun x => ↑(χ x)) + Enn * ∫ (x : P5), χ x ^ 2 < (∫ (x : Fin 5 → Space), χ x ^ 2) * U
  rw [(dens_hi N _).2] at d; /-> d : (EN 0 fun x => ↑(χ x)) + (Enn - U) * ∫ (x : P5), χ x ^ 2 < 0 -/ linarith
theorem final {A U : ℝ} (lo : ∀ {Ψ}, Nice Ψ → CP Ψ → (A-Enn) * nr Ψ ≤ EN 0 Ψ) (up : ∃ ψ, (molecule 5 3 nuclei).IsState ψ ∧ (molecule 5 3 nuclei).energy ψ < U) : Claim A ∧ ¬Claim U := by
  have L : A ∈ lowerBounds ((molecule 5 3 nuclei).energy '' {ψ | (molecule 5 3 nuclei).IsState ψ}) := by
    rintro _ ⟨ψ, h, rfl⟩
    --> ψ : (Fin 5 → Space) → ℝ;  h : ψ ∈ {ψ | (molecule 5 3 nuclei).IsState ψ}
    --> ⊢ A ≤ (molecule 5 3 nuclei).energy ψ
    obtain ⟨χ, h', rfl⟩ : ∃ χ, (molecule 5 3 nuclei).IsState χ ∧ ψ = fun x => χ (x+sv) := ⟨_, state_sh h (-pt 0.0003 0 0), funext fun x => congrArg ψ (by funext i; /-> x : Fin 5 → Space;  i : Fin 5  ⊢ x i = (x + sv + fun x => -pt 3e-4 0 0) i -/ simp [sv])⟩
    --> ⊢ A ≤ (molecule 5 3 nuclei).energy fun x => χ (x + sv)
    replace h := h'
    --> h : (molecule 5 3 nuclei).IsState χ
    have n := nice_cs h.1 h.2.1
    --> n : Nice χ
    have := lo n.ofReal fun i j a b x => by simp [h.2.2.1 i j a b x]
    --> this : ((A - Enn) * nr fun x => ↑(χ x)) ≤ EN 0 fun x => ↑(χ x)
    simp only [nr, Complex.norm_real, norm_eq_abs, sq_abs, h.2.2.2] at this
    --> this : (A - Enn) * 1 ≤ EN 0 fun x => ↑(χ x)
    rw [energy_eq, (dens_hi n _).2, h.2.2.2]; /-> ⊢ A ≤ (EN 0 fun x => ↑(χ x)) + Enn * 1 -/ linarith
  obtain ⟨ψ, a, b⟩ := up
  --> ψ : (Fin 5 → Space) → ℝ;  a : (molecule 5 3 nuclei).IsState ψ;  b : (molecule 5 3 nuclei).energy ψ < U
  exact ⟨le_csInf ⟨_, ψ, a, rfl⟩ L, not_le.2 ((csInf_le ⟨A, L⟩ ⟨ψ, a, rfl⟩).trans_lt b)⟩
end H7
end

noncomputable section
namespace H7.U
open MeasureTheory Finset Filter Topology ComplexConjugate Real Numerics
def ps (s : ℕ) (u : Z14) : Space := rot u (pt (u_sh s 1) 0 (u_sh s 2))
def G (s : ℕ) (u : Z14) := gc (u_sh s 0) (ps s u)
def Φ (s : ℕ) (l : Z14) := rng l (gc (u_sh s 0) (pt (u_sh s 1) 0 (u_sh s 2)))
def Φh (t : ℝ) (s : ℕ) (l : Z14) (x : Space) : ℂ := hf t (u_sh s 0) * rng l (gc (u_sh s 0 * hs t (u_sh s 0)) (pt (u_sh s 1) 0 (u_sh s 2))) x
def ob (l i : ℕ) (x : Space) : ℂ := ∑ s ∈ range (u_nd l), u_cf l i s * Φ s l x
def orb (p : ℕ) := ob (u_lab p) (u_ix p)
lemma ps_eq (s u : ℕ) : u_ps s u 0 = ps s u 0 ∧ u_ps s u 1 = ps s u 1 ∧ u_ps s u 2 = ps s u 2 := by simp [u_ps, ps, rot, cs_eq, sn_eq]
lemma ds_eq (s u t v) : u_ds s u t v = ‖ps s u - ps t v‖^2 := by simp only [u_ds, ps_eq, n3_eq]
lemma pt_eq (s u t v : ℕ) : u_pt s u t v 0 = mid (u_sh s 0) (ps s u) (u_sh t 0) (ps t v) 0 ∧ u_pt s u t v 1 = mid (u_sh s 0) (ps s u) (u_sh t 0) (ps t v) 1 ∧
    u_pt s u t v 2 = mid (u_sh s 0) (ps s u) (u_sh t 0) (ps t v) 2 ∧ u_pt s u t v 3 = gs (u_sh s 0*u_sh t 0/(u_sh s 0+u_sh t 0)) (ps t v) (ps s u) := by simp [u_pt, ps_eq, ds_eq, gs]
lemma Φ_eq (s l) : Φ s l = fun x => ∑ u ∈ range 14, ch (l*u) * G s u x := rng_gc ..
lemma Φ_ch (s l) : Ch l (Φ s l) := rng_ch _ _
lemma Φ_mir (s l) : Mir (Φ s l) := (gc_mir _ _ _).rng _
lemma ob_ch (l i : ℕ) : Ch l (ob l i) := .lin fun _ _ => .inr (Φ_ch _ _)
lemma ob_mir (l i) : Mir (ob l i) := .lin _ fun _ => Φ_mir _ _
lemma G_cj (s u x) : conj (G s u x) = G s u x := Complex.conj_ofReal _
lemma Φ_cj (s l x) : conj (Φ s l x) = Φ s (-l) x := by simp [Φ_eq, G_cj, ch_neg]
lemma G_my (s u x) : G s u (my x) = G s (-u) x := by simp only [G, gc]; rw [← iso_my.gs, my_my, ps, my_rot]; /-> ⊢ ↑(gs (u_sh s 0) (rot (-u) (my (pt (u_sh s 1) 0 (u_sh s 2)))) x) = ↑(gs (u_sh s 0) (ps s (-u)) x) -/ simp [my, ps]
lemma neg_lab {l k : ℕ} (a : l < 14) (b : k < 14) (h : (k+l)%14 = 0) : u_nd k = u_nd l ∧ u_cf k = u_cf l ∧ (k:Z14) = -l :=
  ⟨by simp only [u_nd, show k%2 = l%2 by omega], by ext; /-> ⊢ u_cf k x✝¹ x✝ = u_cf l x✝¹ x✝ -/ simp only [u_cf, show min k (14-k) = min l (14-l) by omega],
    eq_neg_of_add_eq_zero_left (by exact_mod_cast (zeq (b := 0)).2 h)⟩
lemma ob_cj {l k : ℕ} (a : l < 14) (b : k < 14) (h : (k+l)%14 = 0) (i x) : conj (ob l i x) = ob k i x := by simp [ob, Φ_cj, neg_lab a b h]
variable [Fs]
lemma apos {s} (h : s < u_n) : 0 < u_sh s 0 := (fa1.2.1 s h).1
lemma nd_lt {s l} (h : s < u_nd l) : s < u_n ∧ (s < u_no ∨ l%2 = 0) := by have := fa1.1; unfold u_nd at h; /-> h : s < if l % 2 = 0 then u_n else u_no;  this : u_no ≤ u_n -/ split_ifs at h <;> omega
lemma G_nice {s} (h : s < u_n) (u) : Nice (G s u) := gc_nice (apos h) _
lemma Φ_nice {s} (h : s < u_n) (l) : Nice (Φ s l) := (gc_nice (apos h) _).rng _
lemma ob_nice (l i) : Nice (ob l i) := .sum fun _ h => (Φ_nice (nd_lt (mem_range.1 h)).1 _).cmul _
lemma G_7 {s} (h : s < u_n) (k : ¬s < u_no) (u) : G s (7+u) = G s u := by
  simp only [G, ps, (fa1.2.1 s h).2.resolve_left k, add_comm 7 u, ← rot_rot, rot_7]
lemma Φ_ln {s l : ℕ} (h : s < u_n) (k : s < u_no ∨ l%2 = 0) : Φ s l = fun x => ∑ u ∈ range (u_ln s), (u_ml s * ch (l*u)) * G s u x := by
  rw [Φ_eq]; ext x; unfold u_ln u_ml; split_ifs with n
  --> x : Space;  n : s < u_no
  --> ⊢ ∑ u ∈ range 14, ch (↑l * ↑u) * G s (↑u) x = ∑ x_1 ∈ range 14, ↑1 * ch (↑l * ↑x_1) * G s (↑x_1) x
  · simp
  --> x : Space;  n : ¬s < u_no
  --> ⊢ ∑ u ∈ range 14, ch (↑l * ↑u) * G s (↑u) x = ∑ x_1 ∈ range 7, ↑2 * ch (↑l * ↑x_1) * G s (↑x_1) x
  have : (l:Z14)*7 = 0 := by exact_mod_cast (zeq (a := l*7) (b := 0)).2 (by omega)
  rw [sum_half _ fun u => by simp [G_7 h n, mul_add, this]]; /-> ⊢ 2 • ∑ u ∈ range 7, ch (↑l * ↑u) * G s (↑u) x = ∑ x_1 ∈ range 7, ↑2 * ch (↑l * ↑x_1) * G s (↑x_1) x -/ simp [mul_sum, mul_assoc]
lemma ov_eq {h : ℝ} (h0 : 0 ≤ h) (l : ℕ) {s t} (a : s < u_n) (b : t < u_n) : ip (Φ s l) (Φh h t l) = u_ov h l s t := by
  have p := mul_pos (apos b) (hs_pos h0 (apos b))
  --> p : 0 < u_sh t 0 * hs h (u_sh t 0)
  unfold Φh; rw [ip_cmul, (Φ_mir _ _).real ((gc_mir _ _ _).rng _), ← ip_conj, Complex.conj_re, Φ, (rng_ch _ _).ip_rng ((gc_nice p _).rng _).dec (gc_nice (apos a) _).dec,
    ← ip_conj, rng_gc, ip_lin _ (gc_nice (apos a) _).dec.l2 fun _ _ => (gc_nice p _).dec]
  --> ⊢ ↑(hf h (u_sh t 0)) * ↑(14 * (starRingEnd ℂ) (∑ i ∈ range 14, ch (↑l * ↑i) * ip (gc (u_sh s 0) (pt (u_sh s 1) 0 (u_sh s 2))) (gc (u_sh t 0 * hs h (u_sh t 0)) (rot (↑i) (pt (u_sh t 1) 0 (u_sh t 2)))))).re = ↑(u_ov h l s t)
  have this (A B) : ip (gc (u_sh s 0) A) (gc (u_sh t 0 * hs h (u_sh t 0)) B) = iS (u_sh s 0) (u_sh t 0 * hs h (u_sh t 0)) (‖A-B‖^2) :=
    ((iS_int (apos a) p A B).ofReal.cg (by simp [gc]) rfl).2
  simp only [this]; norm_cast; simp [u_ov, cs_eq, ds_eq, ps, nhs, nhf, mul_sum]; congr! 1; /-> a✝ : x✝ ∈ range 14  ⊢ hf h (u_sh t 0) * (14 * ((ch (↑l * ↑x✝)).re * iS (u_sh s 0) (u_sh t 0 * hs h (u_sh t 0)) (‖pt (u_sh s 1) 0 (u_sh s 2) - rot (↑x✝) (pt (u_sh t 1) 0 (u_sh t 2))‖ ^ 2))) = 14 * ((ch (↑l * ↑x✝)).re * (hf h (u_sh t 0) * iS (u_sh s 0) (u_sh t 0 * hs h (u_sh t 0)) (‖pt (u_sh s 1) 0 (u_sh s 2) - rot (↑x✝) (pt (u_sh t 1) 0 (u_sh t 2))‖ ^ 2))) -/ ring
lemma Φh_0 : Φh 0 = Φ := by ext; /-> x✝² : ℕ;  x✝¹ : Z14;  x✝ : Space  ⊢ Φh 0 x✝² x✝¹ x✝ = Φ x✝² x✝¹ x✝ -/ simp [Φh, Φ, hf, hs]
lemma ob_on {l i j} (hl : l < 14) (hi : i < u_nd l) (hj : j < u_nd l) : ip (ob l i) (ob l j) = if i = j then 1 else 0 := by
  wlog h : l < 8 generalizing l
  --> this : ∀ {l : ℕ}, l < 14 → i < u_nd l → j < u_nd l → l < 8 → ip (ob l i) (ob l j) = if i = j then 1 else 0
  --> h : ¬l < 8
  · have n := (neg_lab hl (k := 14-l) (by omega) (by omega)).1
    --> n : u_nd (14 - l) = u_nd l
    have := congrArg conj (this (l := 14-l) (by omega) (n ▸ hi) (n ▸ hj) (by omega))
    --> this : (starRingEnd ℂ) (ip (ob (14 - l) i) (ob (14 - l) j)) = (starRingEnd ℂ) (if i = j then 1 else 0)
    simpa [ip, ← integral_conj, ← ob_cj hl (k := 14-l) (by omega) (by omega)] using this
  --> h : l < 8
  have d (s) (h : s ∈ range (u_nd l)) := (Φ_nice (nd_lt (mem_range.1 h)).1 l).dec
  --> d : ∀ s ∈ range (u_nd l), Dec (Φ s ↑l)
  let e (a : ℕ) (x) := ∑ s ∈ range (u_nd l), u_c0 l a s * Φ s l x
  have de (a) : Dec (e a) := dlin _ fun s h => d s (mem_range.2 h)
  have S (a b) : ip (e a) (e b) = u_s1 l a b := by
    refine (ip_lin' _ (de b).l2 d).trans ?_; simp only [u_s1, Complex.conj_ofReal]; push_cast
    --> ⊢ ∑ x ∈ range (u_nd l), ↑(u_c0 l a x) * ip (Φ x ↑l) (e b) = ∑ x ∈ range (u_nd l), ↑(u_c0 l a x) * ∑ x_1 ∈ range (u_nd l), ↑(u_c0 l b x_1) * ↑(u_so l x x_1)
    refine scg fun s hs => congrArg _ ((ip_lin _ (d s (mem_range.2 hs)).l2 d).trans (scg fun t ht => ?_))
    --> s : ℕ;  hs : s < u_nd l;  t : ℕ;  ht : t < u_nd l
    --> ⊢ ↑(u_c0 l b t) * ip (Φ s ↑l) (Φ t ↑l) = ↑(u_c0 l b t) * ↑(u_so l s t)
    rw [u_so, ← ov_eq le_rfl l (nd_lt hs).1 (nd_lt ht).1, Φh_0]
  have sy (a b) : u_s1 l a b = u_s1 l b a := by have := ip_conj (e a) (e b); /-> this : (starRingEnd ℂ) (ip (e a) (e b)) = ip (e b) (e a) -/ simpa [S] using this
  have o (i) : ob l i = fun x => ∑ a ∈ range (u_nd l), (u_gu l i a/√(u_gd l i) : ℝ) * e a x := by
    ext x; simp only [ob, u_cf, show min l (14-l) = l by omega, e]; push_cast; simp only [sum_div, sum_mul, mul_sum]; rw [sum_comm]; congr! 2; /-> x : Space;  a✝¹ : x✝¹ ∈ range (u_nd l);  a✝ : x✝ ∈ range (u_nd l)  ⊢ ↑(u_gu l i x✝¹) * ↑(u_c0 l x✝¹ x✝) / ↑√(u_gd l i) * Φ x✝ (↑l) x = ↑(u_gu l i x✝¹) / ↑√(u_gd l i) * (↑(u_c0 l x✝¹ x✝) * Φ x✝ (↑l) x) -/ ring
  have p := fa1.2.2.1 l h
  --> p : ∀ i < u_nd l, 0 < u_gd l i
  have g := gram (u_nd l) (u_s1 l) (u_gu l) sy (fun i a => by rw [u_gu]; rfl) p i hi j hj
  --> g : ∑ a ∈ range (u_nd l), u_gu l i a * ∑ b ∈ range (u_nd l), u_gu l j b * u_s1 l b a = if i = j then ∑ b ∈ range (u_nd l), u_gu l j b * u_s1 l b j else 0
  have : ip (ob l i) (ob l j) = ((∑ a ∈ range (u_nd l), u_gu l i a * ∑ b ∈ range (u_nd l), u_gu l j b * u_s1 l b a)/(√(u_gd l i)*√(u_gd l j)) : ℝ) := by
    rw [o i, ip_lin' _ (ob_nice _ _).dec.l2 fun _ _ => de _, o j]; simp only [ip_lin _ (de _).l2 fun _ _ => de _, S, Complex.conj_ofReal]; norm_cast
    --> ⊢ ∑ i_1 ∈ range (u_nd l), u_gu l i i_1 / √(u_gd l i) * ∑ i ∈ range (u_nd l), u_gu l j i / √(u_gd l j) * u_s1 l i_1 i = … / (√(u_gd l i) * √(u_gd l j))
    simp only [mul_sum, sum_div]; congr! 2; rw [sy]; /-> a✝¹ : x✝¹ ∈ range (u_nd l);  a✝ : x✝ ∈ range (u_nd l)  ⊢ u_gu l i x✝¹ / √(u_gd l i) * (u_gu l j x✝ / √(u_gd l j) * u_s1 l x✝ x✝¹) = u_gu l i x✝¹ * (u_gu l j x✝ * u_s1 l x✝ x✝¹) / (√(u_gd l i) * √(u_gd l j)) -/ ring
  rw [this, g]; split_ifs with k
  --> k : i = j  ⊢ ↑((∑ b ∈ range (u_nd l), u_gu l j b * u_s1 l b j) / (√(u_gd l i) * √(u_gd l j))) = 1
  · rw [k, mul_self_sqrt (p j hj).le]; norm_cast; /-> ⊢ (∑ b ∈ range (u_nd l), u_gu l j b * u_s1 l b j) / u_gd l j = 1 -/ exact div_self (p j hj).ne'
  --> k : ¬i = j  ⊢ ↑(0 / (√(u_gd l i) * √(u_gd l j))) = 0
  · simp
lemma orb_cj {p} (h : p < u_M) (x) : conj (orb p x) = orb (u_bar p) x := by
  obtain ⟨a, -, b, c, d, -⟩ := fa1.2.2.2 p h
  --> a : u_lab p < 14;  b : u_bar p < u_M;  c : u_ix (u_bar p) = u_ix p
  --> d : (u_lab (u_bar p) + u_lab p) % 14 = 0
  rw [orb, orb, c, ob_cj a (fa1.2.2.2 _ b).1 d]
lemma lab_inj {p q} (a : p < u_M) (b : q < u_M) : (u_lab p : Z14) = u_lab q ↔ u_lab p = u_lab q := by
  have := (fa1.2.2.2 p a).1; have := (fa1.2.2.2 q b).1; rw [zeq]; /-> this✝ : u_lab p < 14;  this : u_lab q < 14  ⊢ u_lab p % 14 = u_lab q % 14 ↔ u_lab p = u_lab q -/ omega
lemma orb_on : ON orb u_M := ⟨fun _ _ => ob_nice _ _, fun p hp q hq => by
  --> ⊢ ip (orb p) (orb q) = if p = q then 1 else 0
  rw [mem_range] at hp hq
  --> hp : p < u_M;  hq : q < u_M
  obtain ⟨a, b, -, -, -, c⟩ := fa1.2.2.2 p hp
  --> a : u_lab p < 14;  b : u_ix p < u_nd (u_lab p)
  --> c : ∀ q < u_M, p = q ∨ u_lab p ≠ u_lab q ∨ u_ix p ≠ u_ix q
  by_cases e : u_lab p = u_lab q
  --> e : u_lab p = u_lab q
  · rw [orb, orb, ← e, ob_on a b (e ▸ (fa1.2.2.2 q hq).2.1)]; /-> ⊢ (if u_ix p = u_ix q then 1 else 0) = if p = q then 1 else 0 -/ exact if_congr ⟨by have := c q hq; omega, congrArg _⟩ rfl rfl
  --> e : ¬u_lab p = u_lab q
  · rw [if_neg fun h => e (congrArg _ h)]; /-> ⊢ ip (orb p) (orb q) = 0 -/ exact (ob_ch _ _).orth (ob_ch _ _) (mt (lab_inj hp hq).1 e)⟩
def arg (m : Bool) (s : ℕ) (u : Z14) := if m then Φ s u else G s u
abbrev Val (m : Bool) (s u : ℕ) : Prop := m → s < u_no ∨ u%2 = 0
def Can (a b c d : ℕ) : Prop := a < u_n ∧ b < u_n ∧ c < u_n ∧ d < u_n ∧ a ≤ b ∧ c ≤ d ∧ (a < c ∨ a = c ∧ b ≤ d)
abbrev JJ := J4 (·⁻¹)
lemma look {a b c d} (C : Can a b c d) (f : ℕ → ℕ → ℕ → ℕ → ℕ → ℕ → ℕ → ℝ) (F : ℂ → ℝ) (m1 m2 m3)
    (h : ∀ u v w, Val m1 b u → Val m2 c v → Val m3 d w → f a b c d u v w = F (JJ (G a 0) (arg m1 b u) (arg m2 c v) (arg m3 d w)))
    (u v w) (v1 : Val m1 b u) (v2 : Val m2 c v) (v3 : Val m3 d w) :
    (fun r j => f (u_qs 0 r) (u_qs 1 r) (u_qs 2 r) (u_qs 3 r) ((8*(j/49)+7*u_qs 4 r)%14) ((8*(j/7%7)+7*u_qs 5 r)%14) ((8*(j%7)+7*u_qs 6 r)%14))
      (u_row a b c d (u%2) (v%2) (w%2)) (if u%7 < 4 then u%7*49+v%7*7+w%7 else 13*u%7*49+13*v%7*7+13*w%7) = F (JJ (G a 0) (arg m1 b u) (arg m2 c v) (arg m3 d w)) := by
  obtain ⟨ha, hb, hc, hd, k⟩ := C
  --> ha : a < u_n;  hb : b < u_n;  hc : c < u_n;  hd : d < u_n
  --> k : a ≤ b ∧ c ≤ d ∧ (a < c ∨ a = c ∧ b ≤ d)
  have := ite1.1 ((fa2.1 a ha b hb c hc d hd).resolve_left (not_not.2 k) (u%2) (by omega) (v%2) (by omega) (w%2) (by omega))
  simp only [this]; clear this k
  --> ⊢ f a b c d ((8 * (… / 49) + 7 * if b < u_no then u % 2 else 0) % 14) ((8 * ((if u % 7 < 4 then u % 7 * 49 + v % 7 * 7 + w % 7 else 13 * u % 7 * 49 + 13 * v % 7 * 7 + 13 * w % 7) / 7 % 7) + 7 * if c < u_no then v % 2 else 0) % 14) ((8 * ((if u % 7 < 4 then u % 7 * 49 + v % 7 * 7 + w % 7 else 13 * u % 7 * 49 + 13 * v % 7 * 7 + 13 * w % 7) % 7) + 7 * if d < u_no then w % 2 else 0) % 14) = …
  have R {m s u} (hs : s < u_n) (v : Val m s u) (x : ℕ) (e : x%2 = u%2) : let y := (8*(x%7)+7*if s < u_no then u%2 else 0)%14
      Val m s y ∧ arg m s y = arg m s x := by
    intro y
    --> y : ℕ  ⊢ Val m s y ∧ arg m s ↑y = arg m s ↑x
    obtain k | ⟨n, k, o⟩ : y%14 = x%14 ∨ ¬s < u_no ∧ y%14 = (7+x)%14 ∧ u%2 = 1 := by
      have : ∀ z < 14, (8*(z%7)+7*(z%2))%14 = z := by decide
      have := this (x%14) (by omega); rw [show x%14%7 = x%7 by omega, show x%14%2 = u%2 by omega] at this
      --> this : (8 * (x % 7) + 7 * (u % 2)) % 14 = x % 14
      simp only [y]; clear * - this; generalize x%7 = r at *; /-> r : ℕ;  this : (8 * r + 7 * (u % 2)) % 14 = x % 14  ⊢ (8 * r + 7 * if s < u_no then u % 2 else 0) % 14 % 14 = x % 14 ∨ ¬s < u_no ∧ (8 * r + 7 * if s < u_no then u % 2 else 0) % 14 % 14 = (7 + x) % 14 ∧ u % 2 = 1 -/ rcases Nat.mod_two_eq_zero_or_one u with h | h <;> rw [h] at this ⊢ <;> split_ifs <;> omega
    · exact ⟨fun t => by have := v t; omega, by rw [zeq.2 k]⟩
    · cases m
      --> v : Val false s u  ⊢ Val false s y ∧ arg false s ↑y = arg false s ↑x
      · exact ⟨by simp [Val], by rw [zeq.2 k]; /-> ⊢ arg false s ↑(7 + x) = arg false s ↑x -/ simp [arg, G_7 hs n]⟩
      --> v : Val true s u  ⊢ Val true s y ∧ arg true s ↑y = arg true s ↑x
      · have := v rfl; /-> this : s < u_no ∨ u % 2 = 0 -/ omega
  have D (u v w : ℕ) : (u%7*49+v%7*7+w%7)/49 = u%7 ∧ (u%7*49+v%7*7+w%7)/7%7 = v%7 ∧ (u%7*49+v%7*7+w%7)%7 = w%7 := by omega
  by_cases e : u%7 < 4
  --> e : u % 7 < 4
  · obtain ⟨a1, a2⟩ := R hb v1 u rfl; obtain ⟨b1, b2⟩ := R hc v2 v rfl; obtain ⟨c1, c2⟩ := R hd v3 w rfl
    --> a1 : Val m1 b ((8 * (u % 7) + 7 * if b < u_no then u % 2 else 0) % 14)
    --> a2 : arg m1 b ↑((8 * (u % 7) + 7 * if b < u_no then u % 2 else 0) % 14) = arg m1 b ↑u
    --> b1 : Val m2 c ((8 * (v % 7) + 7 * if c < u_no then v % 2 else 0) % 14)
    --> b2 : arg m2 c ↑((8 * (v % 7) + 7 * if c < u_no then v % 2 else 0) % 14) = arg m2 c ↑v
    --> c1 : Val m3 d ((8 * (w % 7) + 7 * if d < u_no then w % 2 else 0) % 14)
    --> c2 : arg m3 d ↑((8 * (w % 7) + 7 * if d < u_no then w % 2 else 0) % 14) = arg m3 d ↑w
    simp only [if_pos e, D]; /-> ⊢ f a b c d ((8 * (u % 7) + 7 * if b < u_no then u % 2 else 0) % 14) ((8 * (v % 7) + 7 * if c < u_no then v % 2 else 0) % 14) ((8 * (w % 7) + 7 * if d < u_no then w % 2 else 0) % 14) = … -/ rw [h _ _ _ a1 b1 c1, a2, b2, c2]
  --> e : ¬u % 7 < 4
  · obtain ⟨a1, a2⟩ := R hb v1 (13*u) (by omega); obtain ⟨b1, b2⟩ := R hc v2 (13*v) (by omega); obtain ⟨c1, c2⟩ := R hd v3 (13*w) (by omega)
    --> a1 : Val m1 b ((8 * (13 * u % 7) + 7 * if b < u_no then u % 2 else 0) % 14)
    --> a2 : arg m1 b ↑((8 * (13 * u % 7) + 7 * if b < u_no then u % 2 else 0) % 14) = arg m1 b ↑(13 * u)
    --> b1 : Val m2 c ((8 * (13 * v % 7) + 7 * if c < u_no then v % 2 else 0) % 14)
    --> b2 : arg m2 c ↑((8 * (13 * v % 7) + 7 * if c < u_no then v % 2 else 0) % 14) = arg m2 c ↑(13 * v)
    --> c1 : Val m3 d ((8 * (13 * w % 7) + 7 * if d < u_no then w % 2 else 0) % 14)
    --> c2 : arg m3 d ↑((8 * (13 * w % 7) + 7 * if d < u_no then w % 2 else 0) % 14) = arg m3 d ↑(13 * w)
    simp only [if_neg e, D]; rw [h _ _ _ a1 b1 c1, a2, b2, c2, JJ, ← J4.iso iso_my]
    --> ⊢ F (J4 (fun x => x⁻¹) (fun x => G a 0 (my x)) (fun x => arg m1 b (↑(13 * u)) (my x)) (fun x => arg m2 c (↑(13 * v)) (my x)) fun x => arg m3 d (↑(13 * w)) (my x)) = F (J4 (fun x => x⁻¹) (G a 0) (arg m1 b ↑u) (arg m2 c ↑v) (arg m3 d ↑w))
    have this (m s u x) : arg m s u (my x) = arg m s (-u) x := by cases m; /-> ⊢ arg false s u (my x) = arg false s (-u) x -/ exacts [G_my .., (Φ_mir s u x).trans (Φ_cj ..)]
    simp [this, G_my, z13]
section
variable {a b c d : ℕ} (C : Can a b c d)
include C
lemma st0 (u v w : ℕ) : u_l0 a b c d u v w = hcas (JJ (G a 0) (G b u) (G c v) (G d w)) := by
  refine look C u_f0 hcas false false false (fun u v w _ _ _ => ?_) u v w (by simp [Val]) (by simp [Val]) (by simp [Val])
  --> x✝² : Val false b u;  x✝¹ : Val false c v;  x✝ : Val false d w
  --> ⊢ u_f0 a b c d u v w = hcas (JJ (G a 0) (arg false b ↑u) (arg false c ↑v) (arg false d ↑w))
  obtain ⟨ha, hb, hc, hd, -⟩ := C
  --> ha : a < u_n;  hb : b < u_n;  hc : c < u_n;  hd : d < u_n
  have p := add_pos (apos ha) (apos hb); have q := add_pos (apos hc) (apos hd)
  --> p : 0 < u_sh a 0 + u_sh b 0;  q : 0 < u_sh c 0 + u_sh d 0
  refine (hcas_real _).symm.trans (congrArg hcas (Eq.symm ?_))
  --> ⊢ JJ (G a 0) (arg false b ↑u) (arg false c ↑v) (arg false d ↑w) = ↑(u_f0 a b c d u v w)
  refine (((ker_v.two p q le_rfl (mid (u_sh a 0) (ps a 0) (u_sh b 0) (ps b u)) (mid (u_sh c 0) (ps c v) (u_sh d 0) (ps d w))).mul (u_pt a 0 b u 3 * u_pt c v d w 3)).ofReal.cg (fun z => ?_) ?_).2
  --> z : S2
  --> ⊢ ↑((fun x => x⁻¹) ‖z.1 - z.2‖) * (tens (G a 0) (arg false c ↑v) z * tens (arg false b ↑u) (arg false d ↑w) z) = ↑(u_pt a 0 b u 3 * u_pt c v d w 3 * (gs (u_sh a 0 + u_sh b 0) (mid (u_sh a 0) (ps a 0) (u_sh b 0) (ps b ↑u)) z.1 * gs (u_sh c 0 + u_sh d 0) (mid (u_sh c 0) (ps c ↑v) (u_sh d 0) (ps d ↑w)) z.2 * gs 0 z.2 z.1 * ‖z.1 - z.2‖⁻¹))
  · simp only [arg, Bool.false_eq_true, if_false, tens, G, gc, pt_eq]; norm_cast
    --> ⊢ ‖z.1 - z.2‖⁻¹ * (gs (u_sh a 0) (ps a 0) z.1 * gs (u_sh c 0) (ps c ↑v) z.2 * (gs (u_sh b 0) (ps b ↑u) z.1 * gs (u_sh d 0) (ps d ↑w) z.2)) = gs (u_sh a 0 * u_sh b 0 / (u_sh a 0 + u_sh b 0)) (ps b ↑u) (ps a 0) * gs (u_sh c 0 * u_sh d 0 / (u_sh c 0 + u_sh d 0)) (ps d ↑w) (ps c ↑v) * …
    rw [mul_mul_mul_comm (gs _ _ z.1), gs_mul p, gs_mul q, gs_zero]; ring
  --> ⊢ ↑(u_f0 a b c d u v w) = ↑(u_pt a 0 b u 3 * u_pt c v d w 3 * two kv (u_sh a 0 + u_sh b 0) (u_sh c 0 + u_sh d 0) (‖mid (u_sh a 0) (ps a 0) (u_sh b 0) (ps b ↑u) - mid (u_sh c 0) (ps c ↑v) (u_sh d 0) (ps d ↑w)‖ ^ 2) 0)
  · congr 1; simp only [u_f0, u_ec, u_em, pt_eq, n3_eq, two, kv_eq, nvol, add_zero, mul_zero, zero_div, neg_zero, zero_mul, exp_zero, Nat.cast_zero]
    rw [div_self (by positivity)]; simp only [one_pow, one_mul]; ring
lemma st1 (u v w : ℕ) (v3 : d < u_no ∨ w%2 = 0) : u_l1 a b c d u v w = hcas (JJ (G a 0) (G b u) (G c v) (Φ d w)) := by
  refine look C u_f1 hcas false false true (fun u v w _ _ v3 => ?_) u v w (by simp [Val]) (by simp [Val]) fun _ => v3
  --> v3✝ : d < u_no ∨ w✝ % 2 = 0;  x✝¹ : Val false b u;  x✝ : Val false c v;  v3 : Val true d w
  --> ⊢ u_f1 a b c d u v w = hcas (JJ (G a 0) (arg false b ↑u) (arg false c ↑v) (arg true d ↑w))
  have ⟨ha, hb, hc, hd, _⟩ := C
  --> ha : a < u_n;  hb : b < u_n;  hc : c < u_n;  hd : d < u_n
  --> right✝ : a ≤ b ∧ c ≤ d ∧ (a < c ∨ a = c ∧ b ≤ d)
  change _ = hcas (J4 _ (G a 0) (G b u) (G c v) (Φ d w))
  --> ⊢ u_f1 a b c d u v w = hcas (J4 (fun x => x⁻¹) (G a 0) (G b ↑u) (G c ↑v) (Φ d ↑w))
  rw [Φ_ln hd (v3 rfl), J4.l4 ki_v _ (fun _ _ => (G_nice hd _).dec) (G_nice ha _).dec (G_nice hb _).dec (G_nice hc _).dec, hcas_sum, u_f1, mul_sum]
  --> ⊢ ∑ i ∈ range (u_ln d), u_ml d * (cas (w * i % 14) * u_l0 a b c d u v i) = ∑ i ∈ range (u_ln d), hcas (↑(u_ml d) * ch (↑w * ↑i) * J4 (fun x => x⁻¹) (G a 0) (G b ↑u) (G c ↑v) (G d ↑i))
  refine scg fun x _ => ?_
  --> x : ℕ;  x✝ : x < u_ln d
  --> ⊢ u_ml d * (cas (w * x % 14) * u_l0 a b c d u v x) = hcas (↑(u_ml d) * ch (↑w * ↑x) * J4 (fun x => x⁻¹) (G a 0) (G b ↑u) (G c ↑v) (G d ↑x))
  rw [hcas_mul, J4.cj, st0 C]; simp [G_cj, cas, cs_eq, sn_eq]; /-> ⊢ u_ml d * (((ch (↑w * ↑x)).re + (ch (↑w * ↑x)).im) * hcas (JJ (G a 0) (G b ↑u) (G c ↑v) (G d ↑x))) = u_ml d * (ch (↑w * ↑x)).re * hcas (J4 (fun x => x⁻¹) (G a 0) (G b ↑u) (G c ↑v) (G d ↑x)) + u_ml d * (ch (↑w * ↑x)).im * hcas (J4 (fun x => x⁻¹) (fun x => G a 0 x) (fun x => G b (↑u) x) (fun x => G c (↑v) x) fun x_1 => G d (↑x) x_1) -/ ring
lemma st2 (u v w : ℕ) (v2 : c < u_no ∨ v%2 = 0) (v3 : d < u_no ∨ w%2 = 0) : u_l2 a b c d u v w = hcas (JJ (G a 0) (G b u) (Φ c v) (Φ d w)) := by
  refine look C u_f2 hcas false true true (fun u v w _ v2 v3 => ?_) u v w (by simp [Val]) (fun _ => v2) fun _ => v3
  --> v2✝ : c < u_no ∨ v✝ % 2 = 0;  v3✝ : d < u_no ∨ w✝ % 2 = 0;  x✝ : Val false b u;  v2 : Val true c v
  --> v3 : Val true d w
  --> ⊢ u_f2 a b c d u v w = hcas (JJ (G a 0) (arg false b ↑u) (arg true c ↑v) (arg true d ↑w))
  have ⟨ha, hb, hc, hd, _⟩ := C
  --> ha : a < u_n;  hb : b < u_n;  hc : c < u_n;  hd : d < u_n
  --> right✝ : a ≤ b ∧ c ≤ d ∧ (a < c ∨ a = c ∧ b ≤ d)
  change _ = hcas (J4 _ (G a 0) (G b u) (Φ c v) (Φ d w))
  --> ⊢ u_f2 a b c d u v w = hcas (J4 (fun x => x⁻¹) (G a 0) (G b ↑u) (Φ c ↑v) (Φ d ↑w))
  rw [Φ_ln hc (v2 rfl), J4.l3 ki_v _ (fun _ _ => (G_nice hc _).dec) (G_nice ha _).dec (G_nice hb _).dec (Φ_nice hd _).dec, hcas_sum, u_f2, mul_sum]
  --> ⊢ ∑ i ∈ range (u_ln c), u_ml c * (cs (v * i % 14) * u_l1 a b c d u i w + sn (v * i % 14) * u_l1 a b c d u i (13 * w)) = ∑ i ∈ range (u_ln c), hcas (↑(u_ml c) * ch (↑v * ↑i) * J4 (fun x => x⁻¹) (G a 0) (G b ↑u) (G c ↑i) (Φ d ↑w))
  refine scg fun x _ => ?_
  --> x : ℕ;  x✝ : x < u_ln c
  --> ⊢ u_ml c * (cs (v * x % 14) * u_l1 a b c d u x w + sn (v * x % 14) * u_l1 a b c d u x (13 * w)) = hcas (↑(u_ml c) * ch (↑v * ↑x) * J4 (fun x => x⁻¹) (G a 0) (G b ↑u) (G c ↑x) (Φ d ↑w))
  rw [hcas_mul, J4.cj, st1 C _ _ _ (v3 rfl), st1 C _ _ _ (by have := v3 rfl; omega)]; simp [G_cj, Φ_cj, cs_eq, sn_eq, z13]; /-> ⊢ u_ml c * ((ch (↑v * ↑x)).re * hcas (JJ (G a 0) (G b ↑u) (G c ↑x) (Φ d ↑w)) + (ch (↑v * ↑x)).im * hcas (JJ (G a 0) (G b ↑u) (G c ↑x) (Φ d (-↑w)))) = u_ml c * (ch (↑v * ↑x)).re * hcas (J4 (fun x => x⁻¹) (G a 0) (G b ↑u) (G c ↑x) (Φ d ↑w)) + u_ml c * (ch (↑v * ↑x)).im * hcas (J4 (fun x => x⁻¹) (fun x => G a 0 x) (fun x => G b (↑u) x) (fun x_1 => G c (↑x) x_1) fun x => Φ d (-↑w) x) -/ ring
lemma st3 (l u v w : ℕ) (v1 : b < u_no ∨ u%2 = 0) (v2 : c < u_no ∨ v%2 = 0) (v3 : d < u_no ∨ w%2 = 0) (z : (l+u+v+w)%14 = 0) :
    u_l3 a b c d u v w = (JJ (Φ a l) (Φ b u) (Φ c v) (Φ d w)).re := by
  have ⟨ha, hb, hc, hd, _⟩ := C
  --> ha : a < u_n;  hb : b < u_n;  hc : c < u_n;  hd : d < u_n
  --> right✝ : a ≤ b ∧ c ≤ d ∧ (a < c ∨ a = c ∧ b ≤ d)
  refine (look C u_f3 (fun z => 14*z.re) true true true (fun u v w v1 v2 v3 => ?_) u v w (fun _ => v1) (fun _ => v2) fun _ => v3).trans ?_
  --> v1✝ : b < u_no ∨ u✝ % 2 = 0;  v2✝ : c < u_no ∨ v✝ % 2 = 0;  v3✝ : d < u_no ∨ w✝ % 2 = 0
  --> z : (l + u✝ + v✝ + w✝) % 14 = 0;  v1 : Val true b u;  v2 : Val true c v;  v3 : Val true d w
  --> ⊢ u_f3 a b c d u v w = 14 * (JJ (G a 0) (arg true b ↑u) (arg true c ↑v) (arg true d ↑w)).re
  · have e (u : ℕ) (h : b < u_no ∨ u%2 = 0) : JJ (G a 0) (Φ b u) (Φ c v) (Φ d w) = ∑ x ∈ range (u_ln b), u_ml b * ch (u*x) * JJ (G a 0) (G b x) (Φ c v) (Φ d w) := by
      rw [Φ_ln hb h]; /-> ⊢ JJ (G a 0) (fun x => ∑ u_1 ∈ range (u_ln b), ↑(u_ml b) * ch (↑u * ↑u_1) * G b (↑u_1) x) (Φ c ↑v) (Φ d ↑w) = … -/ exact J4.l2 ki_v _ (fun _ _ => (G_nice hb _).dec) (G_nice ha _).dec (Φ_nice hc _).dec (Φ_nice hd _).dec
    have r : (JJ (G a 0) (Φ b (13*u:ℕ)) (Φ c v) (Φ d w)).im = 0 := Complex.conj_eq_iff_im.1 (J4.real (by simpa [G, ps] using gc_mir _ _ _) (Φ_mir _ _) (Φ_mir _ _) (Φ_mir _ _))
    refine congrArg (14*·) (.trans ?_ ((congrArg ((JJ (G a 0) (Φ b u) (Φ c v) (Φ d w)).re+·) r).trans (add_zero _)))
    --> ⊢ u_ml b * ∑ x ∈ range (u_ln b), cas (13 * (u * x) % 14) * u_l2 a b c d x v w = (JJ (G a 0) (Φ b ↑u) (Φ c ↑v) (Φ d ↑w)).re + (JJ (G a 0) (Φ b ↑(13 * u)) (Φ c ↑v) (Φ d ↑w)).im
    rw [e _ (v1 rfl), e _ (by have := v1 rfl; omega), Complex.re_sum, Complex.im_sum, ← sum_add_distrib, mul_sum]
    --> ⊢ ∑ i ∈ range (u_ln b), u_ml b * (cas (13 * (u * i) % 14) * u_l2 a b c d i v w) = ∑ x ∈ range (u_ln b), ((↑(u_ml b) * ch (↑u * ↑x) * JJ (G a 0) (G b ↑x) (Φ c ↑v) (Φ d ↑w)).re + (↑(u_ml b) * ch (↑(13 * u) * ↑x) * JJ (G a 0) (G b ↑x) (Φ c ↑v) (Φ d ↑w)).im)
    refine scg fun x _ => ?_
    --> x : ℕ;  x✝ : x < u_ln b  ⊢ u_ml b * (cas (13 * (u * x) % 14) * u_l2 a b c d x v w) = … + …
    rw [st2 C _ _ _ (v2 rfl) (v3 rfl)]; simp [cas_eq, hcas, z13, ch_neg]; ring
  --> ⊢ 14 * (JJ (G a 0) (arg true b ↑u) (arg true c ↑v) (arg true d ↑w)).re = …
  · rw [show JJ (Φ a l) _ _ _ = _ from J4.rng ki_v (gc_nice (apos ha) _).dec (Φ_nice hb _).dec (Φ_nice hc _).dec (Φ_nice hd _).dec (Φ_ch b u) (Φ_ch c v) (Φ_ch d w) (zsum.1 z)]
    --> ⊢ … = (14 * J4 (fun x => x⁻¹) (gc (u_sh a 0) (pt (u_sh a 1) 0 (u_sh a 2))) (Φ b ↑u) (Φ c ↑v) (Φ d ↑w)).re
    simp [arg, G, ps]
end
lemma d3_eq {a b c d i j k l : ℕ} (ha : a < u_nd i) (hb : b < u_nd j) (hc : c < u_nd k) (hd : d < u_nd l) (z : (i+j+k+l)%14 = 0) :
    u_d3 a b c d i j k l = (JJ (Φ a i) (Φ b j) (Φ c k) (Φ d l)).re := by
  have d1 {a b c d i j k l : ℕ} (ha : a < u_nd i) (hb : b < u_nd j) (hc : c < u_nd k) (hd : d < u_nd l) (z : (i+j+k+l)%14 = 0) (x : a ≤ b) (y : c ≤ d) :
      u_d1 a b c d i j k l = (JJ (Φ a i) (Φ b j) (Φ c k) (Φ d l)).re := by
    obtain ⟨a1, a2⟩ := nd_lt ha; obtain ⟨b1, b2⟩ := nd_lt hb; obtain ⟨c1, c2⟩ := nd_lt hc; obtain ⟨d1, d2⟩ := nd_lt hd
    --> a1 : a < u_n;  a2 : a < u_no ∨ i % 2 = 0;  b1 : b < u_n;  b2 : b < u_no ∨ j % 2 = 0;  c1 : c < u_n
    --> c2 : c < u_no ∨ k % 2 = 0;  d1 : d < u_n;  d2 : d < u_no ∨ l % 2 = 0
    unfold u_d1; split_ifs with h
    --> h : a < c ∨ a = c ∧ b ≤ d  ⊢ u_l3 a b c d j k l = (JJ (Φ a ↑i) (Φ b ↑j) (Φ c ↑k) (Φ d ↑l)).re
    · exact st3 ⟨a1, b1, c1, d1, x, y, h⟩ _ _ _ _ b2 c2 d2 z
    --> h : ¬(a < c ∨ a = c ∧ b ≤ d)  ⊢ u_l3 c d a b l i j = (JJ (Φ a ↑i) (Φ b ↑j) (Φ c ↑k) (Φ d ↑l)).re
    · rw [JJ, J4.s3]; /-> ⊢ u_l3 c d a b l i j = (J4 (fun x => x⁻¹) (Φ c ↑k) (Φ d ↑l) (Φ a ↑i) (Φ b ↑j)).re -/ exact st3 ⟨c1, d1, a1, b1, y, x, by omega⟩ _ _ _ _ d2 a2 b2 (by omega)
  have d2 {a b i j : ℕ} (ha : a < u_nd i) (hb : b < u_nd j) (z : (i+j+k+l)%14 = 0) (x : a ≤ b) : u_d2 a b c d i j k l = (JJ (Φ a i) (Φ b j) (Φ c k) (Φ d l)).re := by
    unfold u_d2; split_ifs with h
    --> h : c ≤ d  ⊢ u_d1 a b c d i j k l = (JJ (Φ a ↑i) (Φ b ↑j) (Φ c ↑k) (Φ d ↑l)).re
    · exact d1 ha hb hc hd z x h
    --> h : ¬c ≤ d  ⊢ u_d1 a b d c i j l k = (JJ (Φ a ↑i) (Φ b ↑j) (Φ c ↑k) (Φ d ↑l)).re
    · rw [JJ, J4.s2]; /-> ⊢ u_d1 a b d c i j l k = (J4 (fun x => x⁻¹) (Φ a ↑i) (Φ b ↑j) (Φ d ↑l) (Φ c ↑k)).re -/ exact d1 ha hb hd hc (by omega) x (by omega)
  unfold u_d3; split_ifs with h
  --> h : a ≤ b  ⊢ u_d2 a b c d i j k l = (JJ (Φ a ↑i) (Φ b ↑j) (Φ c ↑k) (Φ d ↑l)).re
  · exact d2 ha hb z h
  --> h : ¬a ≤ b  ⊢ u_d2 b a c d j i k l = (JJ (Φ a ↑i) (Φ b ↑j) (Φ c ↑k) (Φ d ↑l)).re
  · rw [JJ, J4.s1]; /-> ⊢ u_d2 b a c d j i k l = (J4 (fun x => x⁻¹) (Φ b ↑j) (Φ a ↑i) (Φ c ↑k) (Φ d ↑l)).re -/ exact d2 hb ha (by omega) (by omega)
lemma h3_eq {b} (hb : b < u_par 4) (z : (u_bl b 0+u_bl b 1+u_bl b 2+u_bl b 3)%14 = 0) {i j k l} (hi : i < u_nd (u_bl b 0)) (hj : j < u_nd (u_bl b 1)) (hk : k < u_nd (u_bl b 2)) (hl : l < u_nd (u_bl b 3)) :
    u_h3 (u_hix b i j k l) = (JJ (ob (u_bl b 0) i) (ob (u_bl b 1) j) (ob (u_bl b 2) k) (ob (u_bl b 3) l)).re := by
  have D (l : ℕ) (s) (h : s < u_nd l) := (Φ_nice (nd_lt h).1 l).dec
  --> D : ∀ (l s : ℕ), s < u_nd l → Dec (Φ s ↑l)
  have O (l i) := (ob_nice l i).dec
  --> O : ∀ (l i : ℕ), Dec (ob l i)
  have B := fa2.2.1 b hb i hi
  --> B : ∀ j < u_nd (u_bl b 1), ∀ k < u_nd (u_bl b 2), ∀ l < u_nd (u_bl b 3), u_hb (u_hix b i j k l) = b
  have g1 (j k l) : u_g1 b i j k l = ∑ s ∈ range (u_nd (u_bl b 1)), u_cf (u_bl b 1) j s * u_h0 (u_hix b i s k l) := scg fun s _ => congrArg (u_cf (u_bl b 1) j s * u_h0 ·) (by unfold u_hix; /-> hj : j✝ < u_nd (u_bl b 1);  hk : k✝ < u_nd (u_bl b 2);  hl : l✝ < u_nd (u_bl b 3);  s : ℕ;  x✝ : s < u_nd (u_bl b 1)  ⊢ u_ho b + (((i * u_nd (u_bl b 1) + 0) * u_nd (u_bl b 2) + k) * u_nd (u_bl b 3) + l) + s * (u_nd (u_bl b 2) * u_nd (u_bl b 3)) = u_ho b + (((i * u_nd (u_bl b 1) + s) * u_nd (u_bl b 2) + k) * u_nd (u_bl b 3) + l) -/ ring)
  have g2 (j k l) : u_g2 b i j k l = ∑ s ∈ range (u_nd (u_bl b 2)), u_cf (u_bl b 2) k s * u_h1 (u_hix b i j s l) := scg fun s _ => congrArg (u_cf (u_bl b 2) k s * u_h1 ·) (by unfold u_hix; /-> hj : j✝ < u_nd (u_bl b 1);  hk : k✝ < u_nd (u_bl b 2);  hl : l✝ < u_nd (u_bl b 3);  s : ℕ;  x✝ : s < u_nd (u_bl b 2)  ⊢ u_ho b + (((i * u_nd (u_bl b 1) + j) * u_nd (u_bl b 2) + 0) * u_nd (u_bl b 3) + l) + s * u_nd (u_bl b 3) = u_ho b + (((i * u_nd (u_bl b 1) + j) * u_nd (u_bl b 2) + s) * u_nd (u_bl b 3) + l) -/ ring)
  have g3 (j k l) : u_g3 b i j k l = ∑ s ∈ range (u_nd (u_bl b 3)), u_cf (u_bl b 3) l s * u_h2 (u_hix b i j k s) := scg fun s _ => congrArg (u_cf (u_bl b 3) l s * u_h2 ·) (by unfold u_hix; /-> hj : j✝ < u_nd (u_bl b 1);  hk : k✝ < u_nd (u_bl b 2);  hl : l✝ < u_nd (u_bl b 3);  s : ℕ;  x✝ : s < u_nd (u_bl b 3)  ⊢ u_ho b + (((i * u_nd (u_bl b 1) + j) * u_nd (u_bl b 2) + k) * u_nd (u_bl b 3) + 0) + s = u_ho b + (((i * u_nd (u_bl b 1) + j) * u_nd (u_bl b 2) + k) * u_nd (u_bl b 3) + s) -/ ring)
  simp only [u_h3, B j hj k hk l hl]; simp only [u_hix, Nat.add_sub_cancel_left, dm hl, dm hk, dm hj]; try simp only [g1, g2, g3]
  --> ⊢ ∑ s ∈ range (u_nd (u_bl b 3)), u_cf (u_bl b 3) l s * u_h2 (u_hix b i j k s) = …
  rw [show JJ _ _ _ (ob _ l) = _ from J4.l4 ki_v _ (D _) (O ..) (O ..) (O ..), Complex.re_sum]
  --> ⊢ … = ∑ i_1 ∈ range (u_nd (u_bl b 3)), (↑(u_cf (u_bl b 3) l i_1) * J4 (fun x => x⁻¹) (ob (u_bl b 0) i) (ob (u_bl b 1) j) (ob (u_bl b 2) k) (Φ i_1 ↑(u_bl b 3))).re
  refine scg fun l hl => ?_; rw [Complex.re_ofReal_mul]; congr 1
  --> hl✝ : l✝ < u_nd (u_bl b 3)
  --> ⊢ u_h2 (u_hix b i j k l) = (J4 (fun x => x⁻¹) (ob (u_bl b 0) i) (ob (u_bl b 1) j) (ob (u_bl b 2) k) (Φ l ↑(u_bl b 3))).re
  simp only [u_h2, B j hj k hk l hl]; simp only [u_hix, Nat.add_sub_cancel_left, dm hl, dm hk, dm hj]; try simp only [g1, g2, g3]
  --> ⊢ ∑ s ∈ range (u_nd (u_bl b 2)), u_cf (u_bl b 2) k s * u_h1 (u_hix b i j s l) = …
  rw [show J4 _ _ _ (ob _ k) _ = _ from J4.l3 ki_v _ (D _) (O ..) (O ..) (D _ _ hl), Complex.re_sum]
  --> ⊢ … = ∑ i_1 ∈ range (u_nd (u_bl b 2)), (↑(u_cf (u_bl b 2) k i_1) * J4 (fun x => x⁻¹) (ob (u_bl b 0) i) (ob (u_bl b 1) j) (Φ i_1 ↑(u_bl b 2)) (Φ l ↑(u_bl b 3))).re
  refine scg fun k hk => ?_; rw [Complex.re_ofReal_mul]; congr 1
  --> hk✝ : k✝ < u_nd (u_bl b 2)
  --> ⊢ u_h1 (u_hix b i j k l) = (J4 (fun x => x⁻¹) (ob (u_bl b 0) i) (ob (u_bl b 1) j) (Φ k ↑(u_bl b 2)) (Φ l ↑(u_bl b 3))).re
  simp only [u_h1, B j hj k hk l hl]; simp only [u_hix, Nat.add_sub_cancel_left, dm hl, dm hk, dm hj]; try simp only [g1, g2, g3]
  --> ⊢ ∑ s ∈ range (u_nd (u_bl b 1)), u_cf (u_bl b 1) j s * u_h0 (u_hix b i s k l) = …
  rw [show J4 _ _ (ob _ j) _ _ = _ from J4.l2 ki_v _ (D _) (O ..) (D _ _ hk) (D _ _ hl), Complex.re_sum]
  --> ⊢ … = ∑ i_1 ∈ range (u_nd (u_bl b 1)), (↑(u_cf (u_bl b 1) j i_1) * J4 (fun x => x⁻¹) (ob (u_bl b 0) i) (Φ i_1 ↑(u_bl b 1)) (Φ k ↑(u_bl b 2)) (Φ l ↑(u_bl b 3))).re
  refine scg fun j hj => ?_; rw [Complex.re_ofReal_mul]; congr 1
  --> hj✝ : j✝ < u_nd (u_bl b 1)
  --> ⊢ u_h0 (u_hix b i j k l) = (J4 (fun x => x⁻¹) (ob (u_bl b 0) i) (Φ j ↑(u_bl b 1)) (Φ k ↑(u_bl b 2)) (Φ l ↑(u_bl b 3))).re
  simp only [u_h0, B j hj k hk l hl]; simp only [u_hix, Nat.add_sub_cancel_left, dm hl, dm hk, dm hj]; try simp only [g1, g2, g3]
  --> ⊢ u_g0 b i j k l = …
  rw [show J4 _ (ob _ i) _ _ _ = _ from J4.l1 ki_v _ (D _) (D _ _ hj) (D _ _ hk) (D _ _ hl), Complex.re_sum]
  --> ⊢ u_g0 b i j k l = ∑ i_1 ∈ range (u_nd (u_bl b 0)), (↑(u_cf (u_bl b 0) i i_1) * J4 (fun x => x⁻¹) (Φ i_1 ↑(u_bl b 0)) (Φ j ↑(u_bl b 1)) (Φ k ↑(u_bl b 2)) (Φ l ↑(u_bl b 3))).re
  refine scg fun i hi => ?_; rw [Complex.re_ofReal_mul, d3_eq hi hj hk hl z]
lemma J_eq {p q r s} (hp : p < u_M) (hq : q < u_M) (hr : r < u_M) (hs : s < u_M) (z : (u_lab p+u_lab q)%14 = (u_lab r+u_lab s)%14) :
    ip (pp orb (p,q)) (fun z => ((·⁻¹) : ℝ → ℝ) ‖z.1-z.2‖ * pp orb (r,s) z) = u_J p q r s := by
  let P (ok : ℕ → ℕ → ℕ → ℕ → ℕ) (J : ℕ → ℕ → ℕ → ℕ → ℝ) := ∀ a b c d i j k l, a < u_nd i ∧ i < 14 → b < u_nd j ∧ j < 14 → c < u_nd k ∧ k < 14 → d < u_nd l ∧ l < 14 →
    (i+j+k+l)%14 = 0 → ok i j k l = 1 → J a b c d = (J4 (·⁻¹) (ob i a) (ob j b) (ob k c) (ob l d)).re
  have N {a i} (h : a < u_nd i ∧ i < 14) : a < u_nd ((14-i)%14) ∧ ob ((14-i)%14) a = fun x => conj (ob i a x) :=
    ⟨by rw [(neg_lab h.2 (by omega) (by omega)).1]; exact h.1, funext fun x => (ob_cj h.2 (by omega) (by omega) _ _).symm⟩
  have p0 (g) : P (u_bok g) fun a b c d => u_h3 (u_hix g a b c d) := fun a b c d i j k l ha hb hc hd z h => by
    --> g a b c d i j k l : ℕ;  ha : a < u_nd i ∧ i < 14;  hb : b < u_nd j ∧ j < 14;  hc : c < u_nd k ∧ k < 14
    --> hd : d < u_nd l ∧ l < 14;  z : (i + j + k + l) % 14 = 0;  h : u_bok g i j k l = 1
    --> ⊢ (fun a b c d => u_h3 (u_hix g a b c d)) a b c d = (J4 (fun x => x⁻¹) (ob i a) (ob j b) (ob k c) (ob l d)).re
    obtain ⟨u, ⟨e0, e1, e2, e3⟩ | ⟨e0, e1, e2, e3⟩⟩ := ite1.1 h <;> have := @h3_eq _ g u <;> rw [e0, e1, e2, e3] at this
    --> u : g < u_par 4;  e0 : u_bl g 0 = i;  e1 : u_bl g 1 = j;  e2 : u_bl g 2 = k;  e3 : u_bl g 3 = l
    --> this : (i + j + k + l) % 14 = 0 → ∀ {i_1 j_1 k_1 l_1 : ℕ}, i_1 < u_nd i → j_1 < u_nd j → k_1 < u_nd k → l_1 < u_nd l → u_h3 (u_hix g i_1 j_1 k_1 l_1) = (JJ (ob i i_1) (ob j j_1) (ob k k_1) (ob l l_1)).re
    · exact this z ha.1 hb.1 hc.1 hd.1
    --> u : g < u_par 4;  e0 : u_bl g 0 = (14 - i) % 14;  e1 : u_bl g 1 = (14 - j) % 14
    --> e2 : u_bl g 2 = (14 - k) % 14;  e3 : u_bl g 3 = (14 - l) % 14
    --> this : ((14 - i) % 14 + (14 - j) % 14 + (14 - k) % 14 + (14 - l) % 14) % 14 = 0 → ∀ {i_1 j_1 k_1 l_1 : ℕ}, i_1 < u_nd ((14 - i) % 14) → j_1 < u_nd ((14 - j) % 14) → k_1 < u_nd ((14 - k) % 14) → l_1 < u_nd ((14 - l) % 14) → u_h3 (u_hix g i_1 j_1 k_1 l_1) = (JJ (ob ((14 - i) % 14) i_1) (ob ((14 - j) % 14) j_1) (ob ((14 - k) % 14) k_1) (ob ((14 - l) % 14) l_1)).re
    · refine (this (by omega) (N ha).1 (N hb).1 (N hc).1 (N hd).1).trans ?_
      --> ⊢ (JJ (ob ((14 - i) % 14) a) (ob ((14 - j) % 14) b) (ob ((14 - k) % 14) c) (ob ((14 - l) % 14) d)).re = …
      rw [(N ha).2, (N hb).2, (N hc).2, (N hd).2, JJ, ← J4.cj, Complex.conj_re]
  have p1 (g) : P (u_bok1 g) (u_j1 g) := fun a b c d i j k l ha hb hc hd z => by
    --> g a b c d i j k l : ℕ;  ha : a < u_nd i ∧ i < 14;  hb : b < u_nd j ∧ j < 14;  hc : c < u_nd k ∧ k < 14
    --> hd : d < u_nd l ∧ l < 14;  z : (i + j + k + l) % 14 = 0
    --> ⊢ u_bok1 g i j k l = 1 → u_j1 g a b c d = (J4 (fun x => x⁻¹) (ob i a) (ob j b) (ob k c) (ob l d)).re
    unfold u_bok1 u_j1; split_ifs
    --> h✝ : g % 2 = 0  ⊢ u_bok (g / 2) i j k l = 1 → u_h3 (u_hix (g / 2) a b c d) = …
    · exact p0 _ _ _ _ _ _ _ _ _ ha hb hc hd z
    --> h✝ : ¬g % 2 = 0  ⊢ u_bok (g / 2) k l i j = 1 → u_h3 (u_hix (g / 2) c d a b) = …
    · rw [J4.s3]; /-> ⊢ u_bok (g / 2) k l i j = 1 → u_h3 (u_hix (g / 2) c d a b) = (J4 (fun x => x⁻¹) (ob k c) (ob l d) (ob i a) (ob j b)).re -/ exact p0 _ _ _ _ _ _ _ _ _ hc hd ha hb (by omega)
  have p2 (g) : P (u_bok2 g) (u_j2 g) := fun a b c d i j k l ha hb hc hd z => by
    --> g a b c d i j k l : ℕ;  ha : a < u_nd i ∧ i < 14;  hb : b < u_nd j ∧ j < 14;  hc : c < u_nd k ∧ k < 14
    --> hd : d < u_nd l ∧ l < 14;  z : (i + j + k + l) % 14 = 0
    --> ⊢ u_bok2 g i j k l = 1 → u_j2 g a b c d = (J4 (fun x => x⁻¹) (ob i a) (ob j b) (ob k c) (ob l d)).re
    unfold u_bok2 u_j2; split_ifs
    --> h✝ : g % 2 = 0
    --> ⊢ u_bok1 (g / 2) i j k l = 1 → u_j1 (g / 2) a b c d = (J4 (fun x => x⁻¹) (ob i a) (ob j b) (ob k c) (ob l d)).re
    · exact p1 _ _ _ _ _ _ _ _ _ ha hb hc hd z
    --> h✝ : ¬g % 2 = 0
    --> ⊢ u_bok1 (g / 2) i j l k = 1 → u_j1 (g / 2) a b d c = (J4 (fun x => x⁻¹) (ob i a) (ob j b) (ob k c) (ob l d)).re
    · rw [J4.s2]; /-> ⊢ u_bok1 (g / 2) i j l k = 1 → u_j1 (g / 2) a b d c = (J4 (fun x => x⁻¹) (ob i a) (ob j b) (ob l d) (ob k c)).re -/ exact p1 _ _ _ _ _ _ _ _ _ ha hb hd hc (by omega)
  have p3 (g) : P (u_bok3 g) (u_j3 g) := fun a b c d i j k l ha hb hc hd z => by
    --> g a b c d i j k l : ℕ;  ha : a < u_nd i ∧ i < 14;  hb : b < u_nd j ∧ j < 14;  hc : c < u_nd k ∧ k < 14
    --> hd : d < u_nd l ∧ l < 14;  z : (i + j + k + l) % 14 = 0
    --> ⊢ u_bok3 g i j k l = 1 → u_j3 g a b c d = (J4 (fun x => x⁻¹) (ob i a) (ob j b) (ob k c) (ob l d)).re
    unfold u_bok3 u_j3; split_ifs
    --> h✝ : g % 2 = 0
    --> ⊢ u_bok2 (g / 2) i j k l = 1 → u_j2 (g / 2) a b c d = (J4 (fun x => x⁻¹) (ob i a) (ob j b) (ob k c) (ob l d)).re
    · exact p2 _ _ _ _ _ _ _ _ _ ha hb hc hd z
    --> h✝ : ¬g % 2 = 0
    --> ⊢ u_bok2 (g / 2) j i k l = 1 → u_j2 (g / 2) b a c d = (J4 (fun x => x⁻¹) (ob i a) (ob j b) (ob k c) (ob l d)).re
    · rw [J4.s1]; /-> ⊢ u_bok2 (g / 2) j i k l = 1 → u_j2 (g / 2) b a c d = (J4 (fun x => x⁻¹) (ob j b) (ob i a) (ob k c) (ob l d)).re -/ exact p2 _ _ _ _ _ _ _ _ _ hb ha hc hd (by omega)
  have O {p} (h : p < u_M) : u_ix p < u_nd (u_lab p) ∧ u_lab p < 14 := ⟨(fa1.2.2.2 p h).2.1, (fa1.2.2.2 p h).1⟩
  have z : ((14-u_lab p)%14+u_lab r+(14-u_lab q)%14+u_lab s)%14 = 0 := by have := (O hp).2; have := (O hq).2; /-> this✝ : u_lab p < 14;  this : u_lab q < 14 -/ omega
  rw [u_J, p3 _ _ _ _ _ _ _ _ _ ⟨(N (O hp)).1, by omega⟩ (O hr) ⟨(N (O hq)).1, by omega⟩ (O hs) z
    ((fa2.2.2 _ (by omega) _ (O hr).2 _ (by omega) _ (O hs).2).resolve_left (not_not.2 z)),
    Complex.conj_eq_iff_re.1 (J4.real (ob_mir _ _) (ob_mir _ _) (ob_mir _ _) (ob_mir _ _)), J4.ip, (N (O hp)).2, (N (O hq)).2]
  --> ⊢ … = ip (tens (fun x => (starRingEnd ℂ) ((fun x => (starRingEnd ℂ) (ob (u_lab p) (u_ix p) x)) x)) fun x => (starRingEnd ℂ) ((fun x => (starRingEnd ℂ) (ob (u_lab q) (u_ix q) x)) x)) fun z => ↑‖z.1 - z.2‖⁻¹ * tens (ob (u_lab r) (u_ix r)) (ob (u_lab s) (u_ix s)) z
  simp only [Complex.conj_conj]; /-> ⊢ (ip (pp orb (p, q)) fun z => ↑‖z.1 - z.2‖⁻¹ * pp orb (r, s) z) = ip (tens (fun x => ob (u_lab p) (u_ix p) x) fun x => ob (u_lab q) (u_ix q) x) … -/ rfl
def φ : ℕ → Space → ℂ := (exists_frame orb_on).choose
lemma φ_fr : Frame φ := (exists_frame orb_on).choose_spec.1
lemma φ_eq {p} (h : p < u_M) : φ p = orb p := (exists_frame orb_on).choose_spec.2 p h
lemma φ_on : ON φ u_M := ⟨fun p h => φ_eq (mem_range.1 h) ▸ orb_on.1 p h, fun p a q b => by rw [φ_eq (mem_range.1 a), φ_eq (mem_range.1 b), orb_on.2 p a q b]⟩
lemma pp_eq {p q} (a : p < u_M) (b : q < u_M) : pp φ (p,q) = pp orb (p,q) := by simp only [pp, φ_eq a, φ_eq b]
def dets : Dets := ⟨u_M, u_nX, u_xd, u_xv, u_find, fa3⟩
lemma X_eq : u_X = dets.X := rfl
omit [Fs] in
def rows : Rows := ⟨u_nR, u_rk, u_ep, u_eq, u_rl, u_ro, u_er, u_rowof, u_pos⟩
end H7.U
end

noncomputable section
namespace H7.L
open MeasureTheory Finset Filter Topology ComplexConjugate Real Numerics
def ps (s : ℕ) (u : Z14) : Space := rot u (pt (l_sh s 1) 0 (l_sh s 2))
def G (s : ℕ) (u : Z14) := gc (l_sh s 0) (ps s u)
def Φ (s : ℕ) (l : Z14) := rng l (gc (l_sh s 0) (pt (l_sh s 1) 0 (l_sh s 2)))
def Φh (t : ℝ) (s : ℕ) (l : Z14) (x : Space) : ℂ := hf t (l_sh s 0) * rng l (gc (l_sh s 0 * hs t (l_sh s 0)) (pt (l_sh s 1) 0 (l_sh s 2))) x
def ob (l i : ℕ) (x : Space) : ℂ := ∑ s ∈ range (l_nd l), l_cf l i s * Φ s l x
def orb (p : ℕ) := ob (l_lab p) (l_ix p)
lemma ps_eq (s u : ℕ) : l_ps s u 0 = ps s u 0 ∧ l_ps s u 1 = ps s u 1 ∧ l_ps s u 2 = ps s u 2 := by simp [l_ps, ps, rot, cs_eq, sn_eq]
lemma ds_eq (s u t v) : l_ds s u t v = ‖ps s u - ps t v‖^2 := by simp only [l_ds, ps_eq, n3_eq]
lemma pt_eq (s u t v : ℕ) : l_pt s u t v 0 = mid (l_sh s 0) (ps s u) (l_sh t 0) (ps t v) 0 ∧ l_pt s u t v 1 = mid (l_sh s 0) (ps s u) (l_sh t 0) (ps t v) 1 ∧
    l_pt s u t v 2 = mid (l_sh s 0) (ps s u) (l_sh t 0) (ps t v) 2 ∧ l_pt s u t v 3 = gs (l_sh s 0*l_sh t 0/(l_sh s 0+l_sh t 0)) (ps t v) (ps s u) := by simp [l_pt, ps_eq, ds_eq, gs]
lemma Φ_eq (s l) : Φ s l = fun x => ∑ u ∈ range 14, ch (l*u) * G s u x := rng_gc ..
lemma Φ_ch (s l) : Ch l (Φ s l) := rng_ch _ _
lemma Φ_mir (s l) : Mir (Φ s l) := (gc_mir _ _ _).rng _
lemma ob_ch (l i : ℕ) : Ch l (ob l i) := .lin fun _ _ => .inr (Φ_ch _ _)
lemma ob_mir (l i) : Mir (ob l i) := .lin _ fun _ => Φ_mir _ _
lemma G_cj (s u x) : conj (G s u x) = G s u x := Complex.conj_ofReal _
lemma Φ_cj (s l x) : conj (Φ s l x) = Φ s (-l) x := by simp [Φ_eq, G_cj, ch_neg]
lemma G_my (s u x) : G s u (my x) = G s (-u) x := by simp only [G, gc]; rw [← iso_my.gs, my_my, ps, my_rot]; simp [my, ps]
lemma neg_lab {l k : ℕ} (a : l < 14) (b : k < 14) (h : (k+l)%14 = 0) : l_nd k = l_nd l ∧ l_cf k = l_cf l ∧ (k:Z14) = -l :=
  ⟨by simp only [l_nd, show k%2 = l%2 by omega], by ext; /-> ⊢ l_cf k x✝¹ x✝ = l_cf l x✝¹ x✝ -/ simp only [l_cf, show min k (14-k) = min l (14-l) by omega],
    eq_neg_of_add_eq_zero_left (by exact_mod_cast (zeq (b := 0)).2 h)⟩
lemma ob_cj {l k : ℕ} (a : l < 14) (b : k < 14) (h : (k+l)%14 = 0) (i x) : conj (ob l i x) = ob k i x := by simp [ob, Φ_cj, neg_lab a b h]
variable [Fs]
lemma apos {s} (h : s < l_n) : 0 < l_sh s 0 := (fa7.2.1 s h).1
lemma nd_lt {s l} (h : s < l_nd l) : s < l_n ∧ (s < l_no ∨ l%2 = 0) := by have := fa7.1; unfold l_nd at h; /-> h : s < if l % 2 = 0 then l_n else l_no;  this : l_no ≤ l_n -/ split_ifs at h <;> omega
lemma G_nice {s} (h : s < l_n) (u) : Nice (G s u) := gc_nice (apos h) _
lemma Φ_nice {s} (h : s < l_n) (l) : Nice (Φ s l) := (gc_nice (apos h) _).rng _
lemma ob_nice (l i) : Nice (ob l i) := .sum fun _ h => (Φ_nice (nd_lt (mem_range.1 h)).1 _).cmul _
lemma G_7 {s} (h : s < l_n) (k : ¬s < l_no) (u) : G s (7+u) = G s u := by
  simp only [G, ps, (fa7.2.1 s h).2.resolve_left k, add_comm 7 u, ← rot_rot, rot_7]
lemma Φ_ln {s l : ℕ} (h : s < l_n) (k : s < l_no ∨ l%2 = 0) : Φ s l = fun x => ∑ u ∈ range (l_ln s), (l_ml s * ch (l*u)) * G s u x := by
  rw [Φ_eq]; ext x; unfold l_ln l_ml; split_ifs with n
  --> x : Space;  n : s < l_no
  --> ⊢ ∑ u ∈ range 14, ch (↑l * ↑u) * G s (↑u) x = ∑ x_1 ∈ range 14, ↑1 * ch (↑l * ↑x_1) * G s (↑x_1) x
  · simp
  --> x : Space;  n : ¬s < l_no
  --> ⊢ ∑ u ∈ range 14, ch (↑l * ↑u) * G s (↑u) x = ∑ x_1 ∈ range 7, ↑2 * ch (↑l * ↑x_1) * G s (↑x_1) x
  have : (l:Z14)*7 = 0 := by exact_mod_cast (zeq (a := l*7) (b := 0)).2 (by omega)
  rw [sum_half _ fun u => by simp [G_7 h n, mul_add, this]]; simp [mul_sum, mul_assoc]
lemma ov_eq {h : ℝ} (h0 : 0 ≤ h) (l : ℕ) {s t} (a : s < l_n) (b : t < l_n) : ip (Φ s l) (Φh h t l) = l_ov h l s t := by
  have p := mul_pos (apos b) (hs_pos h0 (apos b))
  --> p : 0 < l_sh t 0 * hs h (l_sh t 0)
  unfold Φh; rw [ip_cmul, (Φ_mir _ _).real ((gc_mir _ _ _).rng _), ← ip_conj, Complex.conj_re, Φ, (rng_ch _ _).ip_rng ((gc_nice p _).rng _).dec (gc_nice (apos a) _).dec,
    ← ip_conj, rng_gc, ip_lin _ (gc_nice (apos a) _).dec.l2 fun _ _ => (gc_nice p _).dec]
  --> ⊢ ↑(hf h (l_sh t 0)) * ↑(14 * (starRingEnd ℂ) (∑ i ∈ range 14, ch (↑l * ↑i) * ip (gc (l_sh s 0) (pt (l_sh s 1) 0 (l_sh s 2))) (gc (l_sh t 0 * hs h (l_sh t 0)) (rot (↑i) (pt (l_sh t 1) 0 (l_sh t 2)))))).re = ↑(l_ov h l s t)
  have this (A B) : ip (gc (l_sh s 0) A) (gc (l_sh t 0 * hs h (l_sh t 0)) B) = iS (l_sh s 0) (l_sh t 0 * hs h (l_sh t 0)) (‖A-B‖^2) :=
    ((iS_int (apos a) p A B).ofReal.cg (by simp [gc]) rfl).2
  simp only [this]; norm_cast; simp [l_ov, cs_eq, ds_eq, ps, nhs, nhf, mul_sum]; congr! 1; /-> a✝ : x✝ ∈ range 14  ⊢ hf h (l_sh t 0) * (14 * ((ch (↑l * ↑x✝)).re * iS (l_sh s 0) (l_sh t 0 * hs h (l_sh t 0)) (‖pt (l_sh s 1) 0 (l_sh s 2) - rot (↑x✝) (pt (l_sh t 1) 0 (l_sh t 2))‖ ^ 2))) = 14 * ((ch (↑l * ↑x✝)).re * (hf h (l_sh t 0) * iS (l_sh s 0) (l_sh t 0 * hs h (l_sh t 0)) (‖pt (l_sh s 1) 0 (l_sh s 2) - rot (↑x✝) (pt (l_sh t 1) 0 (l_sh t 2))‖ ^ 2))) -/ ring
lemma Φh_0 : Φh 0 = Φ := by ext; simp [Φh, Φ, hf, hs]
lemma ob_on {l i j} (hl : l < 14) (hi : i < l_nd l) (hj : j < l_nd l) : ip (ob l i) (ob l j) = if i = j then 1 else 0 := by
  wlog h : l < 8 generalizing l
  --> this : ∀ {l : ℕ}, l < 14 → i < l_nd l → j < l_nd l → l < 8 → ip (ob l i) (ob l j) = if i = j then 1 else 0
  --> h : ¬l < 8
  · have n := (neg_lab hl (k := 14-l) (by omega) (by omega)).1
    --> n : l_nd (14 - l) = l_nd l
    have := congrArg conj (this (l := 14-l) (by omega) (n ▸ hi) (n ▸ hj) (by omega))
    --> this : (starRingEnd ℂ) (ip (ob (14 - l) i) (ob (14 - l) j)) = (starRingEnd ℂ) (if i = j then 1 else 0)
    simpa [ip, ← integral_conj, ← ob_cj hl (k := 14-l) (by omega) (by omega)] using this
  --> h : l < 8
  have d (s) (h : s ∈ range (l_nd l)) := (Φ_nice (nd_lt (mem_range.1 h)).1 l).dec
  --> d : ∀ s ∈ range (l_nd l), Dec (Φ s ↑l)
  let e (a : ℕ) (x) := ∑ s ∈ range (l_nd l), l_c0 l a s * Φ s l x
  have de (a) : Dec (e a) := dlin _ fun s h => d s (mem_range.2 h)
  have S (a b) : ip (e a) (e b) = l_s1 l a b := by
    refine (ip_lin' _ (de b).l2 d).trans ?_; simp only [l_s1, Complex.conj_ofReal]; push_cast
    --> ⊢ ∑ x ∈ range (l_nd l), ↑(l_c0 l a x) * ip (Φ x ↑l) (e b) = ∑ x ∈ range (l_nd l), ↑(l_c0 l a x) * ∑ x_1 ∈ range (l_nd l), ↑(l_c0 l b x_1) * ↑(l_so l x x_1)
    refine scg fun s hs => congrArg _ ((ip_lin _ (d s (mem_range.2 hs)).l2 d).trans (scg fun t ht => ?_))
    --> s : ℕ;  hs : s < l_nd l;  t : ℕ;  ht : t < l_nd l
    --> ⊢ ↑(l_c0 l b t) * ip (Φ s ↑l) (Φ t ↑l) = ↑(l_c0 l b t) * ↑(l_so l s t)
    rw [l_so, ← ov_eq le_rfl l (nd_lt hs).1 (nd_lt ht).1, Φh_0]
  have sy (a b) : l_s1 l a b = l_s1 l b a := by have := ip_conj (e a) (e b); simpa [S] using this
  have o (i) : ob l i = fun x => ∑ a ∈ range (l_nd l), (l_gu l i a/√(l_gd l i) : ℝ) * e a x := by
    ext x; simp only [ob, l_cf, show min l (14-l) = l by omega, e]; push_cast; simp only [sum_div, sum_mul, mul_sum]; rw [sum_comm]; congr! 2; /-> x : Space;  a✝¹ : x✝¹ ∈ range (l_nd l);  a✝ : x✝ ∈ range (l_nd l)  ⊢ ↑(l_gu l i x✝¹) * ↑(l_c0 l x✝¹ x✝) / ↑√(l_gd l i) * Φ x✝ (↑l) x = ↑(l_gu l i x✝¹) / ↑√(l_gd l i) * (↑(l_c0 l x✝¹ x✝) * Φ x✝ (↑l) x) -/ ring
  have p := fa7.2.2.1 l h
  --> p : ∀ i < l_nd l, 0 < l_gd l i
  have g := gram (l_nd l) (l_s1 l) (l_gu l) sy (fun i a => by rw [l_gu]; rfl) p i hi j hj
  --> g : ∑ a ∈ range (l_nd l), l_gu l i a * ∑ b ∈ range (l_nd l), l_gu l j b * l_s1 l b a = if i = j then ∑ b ∈ range (l_nd l), l_gu l j b * l_s1 l b j else 0
  have : ip (ob l i) (ob l j) = ((∑ a ∈ range (l_nd l), l_gu l i a * ∑ b ∈ range (l_nd l), l_gu l j b * l_s1 l b a)/(√(l_gd l i)*√(l_gd l j)) : ℝ) := by
    rw [o i, ip_lin' _ (ob_nice _ _).dec.l2 fun _ _ => de _, o j]; simp only [ip_lin _ (de _).l2 fun _ _ => de _, S, Complex.conj_ofReal]; norm_cast
    --> ⊢ ∑ i_1 ∈ range (l_nd l), l_gu l i i_1 / √(l_gd l i) * ∑ i ∈ range (l_nd l), l_gu l j i / √(l_gd l j) * l_s1 l i_1 i = … / (√(l_gd l i) * √(l_gd l j))
    simp only [mul_sum, sum_div]; congr! 2; rw [sy]; /-> a✝¹ : x✝¹ ∈ range (l_nd l);  a✝ : x✝ ∈ range (l_nd l)  ⊢ l_gu l i x✝¹ / √(l_gd l i) * (l_gu l j x✝ / √(l_gd l j) * l_s1 l x✝ x✝¹) = l_gu l i x✝¹ * (l_gu l j x✝ * l_s1 l x✝ x✝¹) / (√(l_gd l i) * √(l_gd l j)) -/ ring
  rw [this, g]; split_ifs with k
  --> k : i = j  ⊢ ↑((∑ b ∈ range (l_nd l), l_gu l j b * l_s1 l b j) / (√(l_gd l i) * √(l_gd l j))) = 1
  · rw [k, mul_self_sqrt (p j hj).le]; norm_cast; /-> ⊢ (∑ b ∈ range (l_nd l), l_gu l j b * l_s1 l b j) / l_gd l j = 1 -/ exact div_self (p j hj).ne'
  --> k : ¬i = j  ⊢ ↑(0 / (√(l_gd l i) * √(l_gd l j))) = 0
  · simp
lemma orb_cj {p} (h : p < l_M) (x) : conj (orb p x) = orb (l_bar p) x := by
  obtain ⟨a, -, b, c, d, -⟩ := fa7.2.2.2 p h
  --> a : l_lab p < 14;  b : l_bar p < l_M;  c : l_ix (l_bar p) = l_ix p
  --> d : (l_lab (l_bar p) + l_lab p) % 14 = 0
  rw [orb, orb, c, ob_cj a (fa7.2.2.2 _ b).1 d]
lemma lab_inj {p q} (a : p < l_M) (b : q < l_M) : (l_lab p : Z14) = l_lab q ↔ l_lab p = l_lab q := by
  have := (fa7.2.2.2 p a).1; have := (fa7.2.2.2 q b).1; rw [zeq]; /-> this✝ : l_lab p < 14;  this : l_lab q < 14  ⊢ l_lab p % 14 = l_lab q % 14 ↔ l_lab p = l_lab q -/ omega
lemma orb_on : ON orb l_M := …  -- left out, as it's much like another proof
def arg (m : Bool) (s : ℕ) (u : Z14) := if m then Φ s u else G s u
abbrev Val (m : Bool) (s u : ℕ) : Prop := m → s < l_no ∨ u%2 = 0
def Can (a b c d : ℕ) : Prop := a < l_n ∧ b < l_n ∧ c < l_n ∧ d < l_n ∧ a ≤ b ∧ c ≤ d ∧ (a < c ∨ a = c ∧ b ≤ d)
abbrev JJ := J4 (·)
lemma look {a b c d} (C : Can a b c d) (f : ℕ → ℕ → ℕ → ℕ → ℕ → ℕ → ℕ → ℝ) (F : ℂ → ℝ) (m1 m2 m3)
    (h : ∀ u v w, Val m1 b u → Val m2 c v → Val m3 d w → f a b c d u v w = F (JJ (G a 0) (arg m1 b u) (arg m2 c v) (arg m3 d w)))
    (u v w) (v1 : Val m1 b u) (v2 : Val m2 c v) (v3 : Val m3 d w) :
    (fun r j => f (l_qs 0 r) (l_qs 1 r) (l_qs 2 r) (l_qs 3 r) ((8*(j/49)+7*l_qs 4 r)%14) ((8*(j/7%7)+7*l_qs 5 r)%14) ((8*(j%7)+7*l_qs 6 r)%14))
      (l_row a b c d (u%2) (v%2) (w%2)) (if u%7 < 4 then u%7*49+v%7*7+w%7 else 13*u%7*49+13*v%7*7+13*w%7) = F (JJ (G a 0) (arg m1 b u) (arg m2 c v) (arg m3 d w)) := …  -- left out, as it's much like another proof
section
variable {a b c d : ℕ} (C : Can a b c d)
include C
lemma st0 (u v w : ℕ) : l_l0 a b c d u v w = hcas (JJ (G a 0) (G b u) (G c v) (G d w)) := by
  refine look C l_f0 hcas false false false (fun u v w _ _ _ => ?_) u v w (by simp [Val]) (by simp [Val]) (by simp [Val])
  --> x✝² : Val false b u;  x✝¹ : Val false c v;  x✝ : Val false d w
  --> ⊢ l_f0 a b c d u v w = hcas (JJ (G a 0) (arg false b ↑u) (arg false c ↑v) (arg false d ↑w))
  obtain ⟨ha, hb, hc, hd, -⟩ := C
  --> ha : a < l_n;  hb : b < l_n;  hc : c < l_n;  hd : d < l_n
  have p := add_pos (apos ha) (apos hb); have q := add_pos (apos hc) (apos hd)
  --> p : 0 < l_sh a 0 + l_sh b 0;  q : 0 < l_sh c 0 + l_sh d 0
  refine (hcas_real _).symm.trans (congrArg hcas (Eq.symm ?_))
  --> ⊢ JJ (G a 0) (arg false b ↑u) (arg false c ↑v) (arg false d ↑w) = ↑(l_f0 a b c d u v w)
  refine (((ker_r.two p q le_rfl (mid (l_sh a 0) (ps a 0) (l_sh b 0) (ps b u)) (mid (l_sh c 0) (ps c v) (l_sh d 0) (ps d w))).mul (l_pt a 0 b u 3 * l_pt c v d w 3)).ofReal.cg (fun z => ?_) ?_).2
  --> z : S2
  --> ⊢ ↑((fun x => x) ‖z.1 - z.2‖) * (tens (G a 0) (arg false c ↑v) z * tens (arg false b ↑u) (arg false d ↑w) z) = ↑(l_pt a 0 b u 3 * l_pt c v d w 3 * (gs (l_sh a 0 + l_sh b 0) (mid (l_sh a 0) (ps a 0) (l_sh b 0) (ps b ↑u)) z.1 * gs (l_sh c 0 + l_sh d 0) (mid (l_sh c 0) (ps c ↑v) (l_sh d 0) (ps d ↑w)) z.2 * gs 0 z.2 z.1 * ‖z.1 - z.2‖))
  · simp only [arg, Bool.false_eq_true, if_false, tens, G, gc, pt_eq]; norm_cast
    --> ⊢ ‖z.1 - z.2‖ * (gs (l_sh a 0) (ps a 0) z.1 * gs (l_sh c 0) (ps c ↑v) z.2 * (gs (l_sh b 0) (ps b ↑u) z.1 * gs (l_sh d 0) (ps d ↑w) z.2)) = gs (l_sh a 0 * l_sh b 0 / (l_sh a 0 + l_sh b 0)) (ps b ↑u) (ps a 0) * gs (l_sh c 0 * l_sh d 0 / (l_sh c 0 + l_sh d 0)) (ps d ↑w) (ps c ↑v) * …
    rw [mul_mul_mul_comm (gs _ _ z.1), gs_mul p, gs_mul q, gs_zero]; /-> ⊢ ‖z.1 - z.2‖ * (… * … * (gs (l_sh c 0 * l_sh d 0 / (l_sh c 0 + l_sh d 0)) (ps d ↑w) (ps c ↑v) * …)) = gs (l_sh a 0 * l_sh b 0 / (l_sh a 0 + l_sh b 0)) (ps b ↑u) (ps a 0) * gs (l_sh c 0 * l_sh d 0 / (l_sh c 0 + l_sh d 0)) (ps d ↑w) (ps c ↑v) * (gs (l_sh a 0 + l_sh b 0) (mid (l_sh a 0) (ps a 0) (l_sh b 0) (ps b ↑u)) z.1 * gs (l_sh c 0 + l_sh d 0) (mid (l_sh c 0) (ps c ↑v) (l_sh d 0) (ps d ↑w)) z.2 * 1 * ‖z.1 - z.2‖) -/ ring
  --> ⊢ ↑(l_f0 a b c d u v w) = ↑(l_pt a 0 b u 3 * l_pt c v d w 3 * two kr (l_sh a 0 + l_sh b 0) (l_sh c 0 + l_sh d 0) (‖mid (l_sh a 0) (ps a 0) (l_sh b 0) (ps b ↑u) - mid (l_sh c 0) (ps c ↑v) (l_sh d 0) (ps d ↑w)‖ ^ 2) 0)
  · congr 1; simp only [l_f0, l_ec, l_em, pt_eq, n3_eq, two, kr_eq, nvol, add_zero, mul_zero, zero_div, neg_zero, zero_mul, exp_zero, Nat.cast_zero]
    rw [div_self (by positivity)]; simp only [one_pow, one_mul]; ring
lemma st1 (u v w : ℕ) (v3 : d < l_no ∨ w%2 = 0) : l_l1 a b c d u v w = hcas (JJ (G a 0) (G b u) (G c v) (Φ d w)) := by
  refine look C l_f1 hcas false false true (fun u v w _ _ v3 => ?_) u v w (by simp [Val]) (by simp [Val]) fun _ => v3
  --> v3✝ : d < l_no ∨ w✝ % 2 = 0;  x✝¹ : Val false b u;  x✝ : Val false c v;  v3 : Val true d w
  --> ⊢ l_f1 a b c d u v w = hcas (JJ (G a 0) (arg false b ↑u) (arg false c ↑v) (arg true d ↑w))
  have ⟨ha, hb, hc, hd, _⟩ := C
  --> ha : a < l_n;  hb : b < l_n;  hc : c < l_n;  hd : d < l_n
  --> right✝ : a ≤ b ∧ c ≤ d ∧ (a < c ∨ a = c ∧ b ≤ d)
  change _ = hcas (J4 _ (G a 0) (G b u) (G c v) (Φ d w))
  --> ⊢ l_f1 a b c d u v w = hcas (J4 (fun x => x) (G a 0) (G b ↑u) (G c ↑v) (Φ d ↑w))
  rw [Φ_ln hd (v3 rfl), J4.l4 ki_r _ (fun _ _ => (G_nice hd _).dec) (G_nice ha _).dec (G_nice hb _).dec (G_nice hc _).dec, hcas_sum, l_f1, mul_sum]
  --> ⊢ ∑ i ∈ range (l_ln d), l_ml d * (cas (w * i % 14) * l_l0 a b c d u v i) = ∑ i ∈ range (l_ln d), hcas (↑(l_ml d) * ch (↑w * ↑i) * J4 (fun x => x) (G a 0) (G b ↑u) (G c ↑v) (G d ↑i))
  refine scg fun x _ => ?_
  --> x : ℕ;  x✝ : x < l_ln d
  --> ⊢ l_ml d * (cas (w * x % 14) * l_l0 a b c d u v x) = hcas (↑(l_ml d) * ch (↑w * ↑x) * J4 (fun x => x) (G a 0) (G b ↑u) (G c ↑v) (G d ↑x))
  rw [hcas_mul, J4.cj, st0 C]; simp [G_cj, cas, cs_eq, sn_eq]; /-> ⊢ l_ml d * (((ch (↑w * ↑x)).re + (ch (↑w * ↑x)).im) * hcas (JJ (G a 0) (G b ↑u) (G c ↑v) (G d ↑x))) = l_ml d * (ch (↑w * ↑x)).re * hcas (J4 (fun x => x) (G a 0) (G b ↑u) (G c ↑v) (G d ↑x)) + l_ml d * (ch (↑w * ↑x)).im * hcas (J4 (fun x => x) (fun x => G a 0 x) (fun x => G b (↑u) x) (fun x => G c (↑v) x) fun x_1 => G d (↑x) x_1) -/ ring
lemma st2 (u v w : ℕ) (v2 : c < l_no ∨ v%2 = 0) (v3 : d < l_no ∨ w%2 = 0) : l_l2 a b c d u v w = hcas (JJ (G a 0) (G b u) (Φ c v) (Φ d w)) := by
  refine look C l_f2 hcas false true true (fun u v w _ v2 v3 => ?_) u v w (by simp [Val]) (fun _ => v2) fun _ => v3
  --> v2✝ : c < l_no ∨ v✝ % 2 = 0;  v3✝ : d < l_no ∨ w✝ % 2 = 0;  x✝ : Val false b u;  v2 : Val true c v
  --> v3 : Val true d w
  --> ⊢ l_f2 a b c d u v w = hcas (JJ (G a 0) (arg false b ↑u) (arg true c ↑v) (arg true d ↑w))
  have ⟨ha, hb, hc, hd, _⟩ := C
  --> ha : a < l_n;  hb : b < l_n;  hc : c < l_n;  hd : d < l_n
  --> right✝ : a ≤ b ∧ c ≤ d ∧ (a < c ∨ a = c ∧ b ≤ d)
  change _ = hcas (J4 _ (G a 0) (G b u) (Φ c v) (Φ d w))
  --> ⊢ l_f2 a b c d u v w = hcas (J4 (fun x => x) (G a 0) (G b ↑u) (Φ c ↑v) (Φ d ↑w))
  rw [Φ_ln hc (v2 rfl), J4.l3 ki_r _ (fun _ _ => (G_nice hc _).dec) (G_nice ha _).dec (G_nice hb _).dec (Φ_nice hd _).dec, hcas_sum, l_f2, mul_sum]
  --> ⊢ ∑ i ∈ range (l_ln c), l_ml c * (cs (v * i % 14) * l_l1 a b c d u i w + sn (v * i % 14) * l_l1 a b c d u i (13 * w)) = ∑ i ∈ range (l_ln c), hcas (↑(l_ml c) * ch (↑v * ↑i) * J4 (fun x => x) (G a 0) (G b ↑u) (G c ↑i) (Φ d ↑w))
  refine scg fun x _ => ?_
  --> x : ℕ;  x✝ : x < l_ln c
  --> ⊢ l_ml c * (cs (v * x % 14) * l_l1 a b c d u x w + sn (v * x % 14) * l_l1 a b c d u x (13 * w)) = hcas (↑(l_ml c) * ch (↑v * ↑x) * J4 (fun x => x) (G a 0) (G b ↑u) (G c ↑x) (Φ d ↑w))
  rw [hcas_mul, J4.cj, st1 C _ _ _ (v3 rfl), st1 C _ _ _ (by have := v3 rfl; omega)]; simp [G_cj, Φ_cj, cs_eq, sn_eq, z13]; /-> ⊢ l_ml c * ((ch (↑v * ↑x)).re * hcas (JJ (G a 0) (G b ↑u) (G c ↑x) (Φ d ↑w)) + (ch (↑v * ↑x)).im * hcas (JJ (G a 0) (G b ↑u) (G c ↑x) (Φ d (-↑w)))) = l_ml c * (ch (↑v * ↑x)).re * hcas (J4 (fun x => x) (G a 0) (G b ↑u) (G c ↑x) (Φ d ↑w)) + l_ml c * (ch (↑v * ↑x)).im * hcas (J4 (fun x => x) (fun x => G a 0 x) (fun x => G b (↑u) x) (fun x_1 => G c (↑x) x_1) fun x => Φ d (-↑w) x) -/ ring
lemma st3 (l u v w : ℕ) (v1 : b < l_no ∨ u%2 = 0) (v2 : c < l_no ∨ v%2 = 0) (v3 : d < l_no ∨ w%2 = 0) (z : (l+u+v+w)%14 = 0) :
    l_l3 a b c d u v w = (JJ (Φ a l) (Φ b u) (Φ c v) (Φ d w)).re := by
  have ⟨ha, hb, hc, hd, _⟩ := C
  --> ha : a < l_n;  hb : b < l_n;  hc : c < l_n;  hd : d < l_n
  --> right✝ : a ≤ b ∧ c ≤ d ∧ (a < c ∨ a = c ∧ b ≤ d)
  refine (look C l_f3 (fun z => 14*z.re) true true true (fun u v w v1 v2 v3 => ?_) u v w (fun _ => v1) (fun _ => v2) fun _ => v3).trans ?_
  --> v1✝ : b < l_no ∨ u✝ % 2 = 0;  v2✝ : c < l_no ∨ v✝ % 2 = 0;  v3✝ : d < l_no ∨ w✝ % 2 = 0
  --> z : (l + u✝ + v✝ + w✝) % 14 = 0;  v1 : Val true b u;  v2 : Val true c v;  v3 : Val true d w
  --> ⊢ l_f3 a b c d u v w = 14 * (JJ (G a 0) (arg true b ↑u) (arg true c ↑v) (arg true d ↑w)).re
  · have e (u : ℕ) (h : b < l_no ∨ u%2 = 0) : JJ (G a 0) (Φ b u) (Φ c v) (Φ d w) = ∑ x ∈ range (l_ln b), l_ml b * ch (u*x) * JJ (G a 0) (G b x) (Φ c v) (Φ d w) := by
      rw [Φ_ln hb h]; /-> ⊢ JJ (G a 0) (fun x => ∑ u_1 ∈ range (l_ln b), ↑(l_ml b) * ch (↑u * ↑u_1) * G b (↑u_1) x) (Φ c ↑v) (Φ d ↑w) = … -/ exact J4.l2 ki_r _ (fun _ _ => (G_nice hb _).dec) (G_nice ha _).dec (Φ_nice hc _).dec (Φ_nice hd _).dec
    have r : (JJ (G a 0) (Φ b (13*u:ℕ)) (Φ c v) (Φ d w)).im = 0 := Complex.conj_eq_iff_im.1 (J4.real (by simpa [G, ps] using gc_mir _ _ _) (Φ_mir _ _) (Φ_mir _ _) (Φ_mir _ _))
    refine congrArg (14*·) (.trans ?_ ((congrArg ((JJ (G a 0) (Φ b u) (Φ c v) (Φ d w)).re+·) r).trans (add_zero _)))
    --> ⊢ l_ml b * ∑ x ∈ range (l_ln b), cas (13 * (u * x) % 14) * l_l2 a b c d x v w = (JJ (G a 0) (Φ b ↑u) (Φ c ↑v) (Φ d ↑w)).re + (JJ (G a 0) (Φ b ↑(13 * u)) (Φ c ↑v) (Φ d ↑w)).im
    rw [e _ (v1 rfl), e _ (by have := v1 rfl; omega), Complex.re_sum, Complex.im_sum, ← sum_add_distrib, mul_sum]
    --> ⊢ ∑ i ∈ range (l_ln b), l_ml b * (cas (13 * (u * i) % 14) * l_l2 a b c d i v w) = ∑ x ∈ range (l_ln b), ((↑(l_ml b) * ch (↑u * ↑x) * JJ (G a 0) (G b ↑x) (Φ c ↑v) (Φ d ↑w)).re + (↑(l_ml b) * ch (↑(13 * u) * ↑x) * JJ (G a 0) (G b ↑x) (Φ c ↑v) (Φ d ↑w)).im)
    refine scg fun x _ => ?_
    --> x : ℕ;  x✝ : x < l_ln b  ⊢ l_ml b * (cas (13 * (u * x) % 14) * l_l2 a b c d x v w) = … + …
    rw [st2 C _ _ _ (v2 rfl) (v3 rfl)]; simp [cas_eq, hcas, z13, ch_neg]; ring
  --> ⊢ 14 * (JJ (G a 0) (arg true b ↑u) (arg true c ↑v) (arg true d ↑w)).re = …
  · rw [show JJ (Φ a l) _ _ _ = _ from J4.rng ki_r (gc_nice (apos ha) _).dec (Φ_nice hb _).dec (Φ_nice hc _).dec (Φ_nice hd _).dec (Φ_ch b u) (Φ_ch c v) (Φ_ch d w) (zsum.1 z)]
    --> ⊢ … = (14 * J4 (fun x => x) (gc (l_sh a 0) (pt (l_sh a 1) 0 (l_sh a 2))) (Φ b ↑u) (Φ c ↑v) (Φ d ↑w)).re
    simp [arg, G, ps]
end
lemma d3_eq {a b c d i j k l : ℕ} (ha : a < l_nd i) (hb : b < l_nd j) (hc : c < l_nd k) (hd : d < l_nd l) (z : (i+j+k+l)%14 = 0) :
    l_d3 a b c d i j k l = (JJ (Φ a i) (Φ b j) (Φ c k) (Φ d l)).re := by
  have d1 {a b c d i j k l : ℕ} (ha : a < l_nd i) (hb : b < l_nd j) (hc : c < l_nd k) (hd : d < l_nd l) (z : (i+j+k+l)%14 = 0) (x : a ≤ b) (y : c ≤ d) :
      l_d1 a b c d i j k l = (JJ (Φ a i) (Φ b j) (Φ c k) (Φ d l)).re := by
    obtain ⟨a1, a2⟩ := nd_lt ha; obtain ⟨b1, b2⟩ := nd_lt hb; obtain ⟨c1, c2⟩ := nd_lt hc; obtain ⟨d1, d2⟩ := nd_lt hd
    --> a1 : a < l_n;  a2 : a < l_no ∨ i % 2 = 0;  b1 : b < l_n;  b2 : b < l_no ∨ j % 2 = 0;  c1 : c < l_n
    --> c2 : c < l_no ∨ k % 2 = 0;  d1 : d < l_n;  d2 : d < l_no ∨ l % 2 = 0
    unfold l_d1; split_ifs with h
    --> h : a < c ∨ a = c ∧ b ≤ d  ⊢ l_l3 a b c d j k l = (JJ (Φ a ↑i) (Φ b ↑j) (Φ c ↑k) (Φ d ↑l)).re
    · exact st3 ⟨a1, b1, c1, d1, x, y, h⟩ _ _ _ _ b2 c2 d2 z
    --> h : ¬(a < c ∨ a = c ∧ b ≤ d)  ⊢ l_l3 c d a b l i j = (JJ (Φ a ↑i) (Φ b ↑j) (Φ c ↑k) (Φ d ↑l)).re
    · rw [JJ, J4.s3]; /-> ⊢ l_l3 c d a b l i j = (J4 (fun x => x) (Φ c ↑k) (Φ d ↑l) (Φ a ↑i) (Φ b ↑j)).re -/ exact st3 ⟨c1, d1, a1, b1, y, x, by omega⟩ _ _ _ _ d2 a2 b2 (by omega)
  have d2 {a b i j : ℕ} (ha : a < l_nd i) (hb : b < l_nd j) (z : (i+j+k+l)%14 = 0) (x : a ≤ b) : l_d2 a b c d i j k l = (JJ (Φ a i) (Φ b j) (Φ c k) (Φ d l)).re := by
    unfold l_d2; split_ifs with h
    --> h : c ≤ d  ⊢ l_d1 a b c d i j k l = (JJ (Φ a ↑i) (Φ b ↑j) (Φ c ↑k) (Φ d ↑l)).re
    · exact d1 ha hb hc hd z x h
    --> h : ¬c ≤ d  ⊢ l_d1 a b d c i j l k = (JJ (Φ a ↑i) (Φ b ↑j) (Φ c ↑k) (Φ d ↑l)).re
    · rw [JJ, J4.s2]; /-> ⊢ l_d1 a b d c i j l k = (J4 (fun x => x) (Φ a ↑i) (Φ b ↑j) (Φ d ↑l) (Φ c ↑k)).re -/ exact d1 ha hb hd hc (by omega) x (by omega)
  unfold l_d3; split_ifs with h
  --> h : a ≤ b  ⊢ l_d2 a b c d i j k l = (JJ (Φ a ↑i) (Φ b ↑j) (Φ c ↑k) (Φ d ↑l)).re
  · exact d2 ha hb z h
  --> h : ¬a ≤ b  ⊢ l_d2 b a c d j i k l = (JJ (Φ a ↑i) (Φ b ↑j) (Φ c ↑k) (Φ d ↑l)).re
  · rw [JJ, J4.s1]; /-> ⊢ l_d2 b a c d j i k l = (J4 (fun x => x) (Φ b ↑j) (Φ a ↑i) (Φ c ↑k) (Φ d ↑l)).re -/ exact d2 hb ha (by omega) (by omega)
lemma h3_eq {b} (hb : b < l_par 4) (z : (l_bl b 0+l_bl b 1+l_bl b 2+l_bl b 3)%14 = 0) {i j k l} (hi : i < l_nd (l_bl b 0)) (hj : j < l_nd (l_bl b 1)) (hk : k < l_nd (l_bl b 2)) (hl : l < l_nd (l_bl b 3)) :
    l_h3 (l_hix b i j k l) = (JJ (ob (l_bl b 0) i) (ob (l_bl b 1) j) (ob (l_bl b 2) k) (ob (l_bl b 3) l)).re := by
  have D (l : ℕ) (s) (h : s < l_nd l) := (Φ_nice (nd_lt h).1 l).dec
  --> D : ∀ (l s : ℕ), s < l_nd l → Dec (Φ s ↑l)
  have O (l i) := (ob_nice l i).dec
  --> O : ∀ (l i : ℕ), Dec (ob l i)
  have B := fa8.2.1 b hb i hi
  --> B : ∀ j < l_nd (l_bl b 1), ∀ k < l_nd (l_bl b 2), ∀ l < l_nd (l_bl b 3), l_hb (l_hix b i j k l) = b
  have g1 (j k l) : l_g1 b i j k l = ∑ s ∈ range (l_nd (l_bl b 1)), l_cf (l_bl b 1) j s * l_h0 (l_hix b i s k l) := scg fun s _ => congrArg (l_cf (l_bl b 1) j s * l_h0 ·) (by unfold l_hix; /-> hj : j✝ < l_nd (l_bl b 1);  hk : k✝ < l_nd (l_bl b 2);  hl : l✝ < l_nd (l_bl b 3);  s : ℕ;  x✝ : s < l_nd (l_bl b 1)  ⊢ l_ho b + (((i * l_nd (l_bl b 1) + 0) * l_nd (l_bl b 2) + k) * l_nd (l_bl b 3) + l) + s * (l_nd (l_bl b 2) * l_nd (l_bl b 3)) = l_ho b + (((i * l_nd (l_bl b 1) + s) * l_nd (l_bl b 2) + k) * l_nd (l_bl b 3) + l) -/ ring)
  have g2 (j k l) : l_g2 b i j k l = ∑ s ∈ range (l_nd (l_bl b 2)), l_cf (l_bl b 2) k s * l_h1 (l_hix b i j s l) := scg fun s _ => congrArg (l_cf (l_bl b 2) k s * l_h1 ·) (by unfold l_hix; /-> hj : j✝ < l_nd (l_bl b 1);  hk : k✝ < l_nd (l_bl b 2);  hl : l✝ < l_nd (l_bl b 3);  s : ℕ;  x✝ : s < l_nd (l_bl b 2)  ⊢ l_ho b + (((i * l_nd (l_bl b 1) + j) * l_nd (l_bl b 2) + 0) * l_nd (l_bl b 3) + l) + s * l_nd (l_bl b 3) = l_ho b + (((i * l_nd (l_bl b 1) + j) * l_nd (l_bl b 2) + s) * l_nd (l_bl b 3) + l) -/ ring)
  have g3 (j k l) : l_g3 b i j k l = ∑ s ∈ range (l_nd (l_bl b 3)), l_cf (l_bl b 3) l s * l_h2 (l_hix b i j k s) := scg fun s _ => congrArg (l_cf (l_bl b 3) l s * l_h2 ·) (by unfold l_hix; /-> hj : j✝ < l_nd (l_bl b 1);  hk : k✝ < l_nd (l_bl b 2);  hl : l✝ < l_nd (l_bl b 3);  s : ℕ;  x✝ : s < l_nd (l_bl b 3)  ⊢ l_ho b + (((i * l_nd (l_bl b 1) + j) * l_nd (l_bl b 2) + k) * l_nd (l_bl b 3) + 0) + s = l_ho b + (((i * l_nd (l_bl b 1) + j) * l_nd (l_bl b 2) + k) * l_nd (l_bl b 3) + s) -/ ring)
  simp only [l_h3, B j hj k hk l hl]; simp only [l_hix, Nat.add_sub_cancel_left, dm hl, dm hk, dm hj]; try simp only [g1, g2, g3]
  --> ⊢ ∑ s ∈ range (l_nd (l_bl b 3)), l_cf (l_bl b 3) l s * l_h2 (l_hix b i j k s) = …
  rw [show JJ _ _ _ (ob _ l) = _ from J4.l4 ki_r _ (D _) (O ..) (O ..) (O ..), Complex.re_sum]
  --> ⊢ … = ∑ i_1 ∈ range (l_nd (l_bl b 3)), (↑(l_cf (l_bl b 3) l i_1) * J4 (fun x => x) (ob (l_bl b 0) i) (ob (l_bl b 1) j) (ob (l_bl b 2) k) (Φ i_1 ↑(l_bl b 3))).re
  refine scg fun l hl => ?_; rw [Complex.re_ofReal_mul]; congr 1
  --> hl✝ : l✝ < l_nd (l_bl b 3)
  --> ⊢ l_h2 (l_hix b i j k l) = (J4 (fun x => x) (ob (l_bl b 0) i) (ob (l_bl b 1) j) (ob (l_bl b 2) k) (Φ l ↑(l_bl b 3))).re
  simp only [l_h2, B j hj k hk l hl]; simp only [l_hix, Nat.add_sub_cancel_left, dm hl, dm hk, dm hj]; try simp only [g1, g2, g3]
  --> ⊢ ∑ s ∈ range (l_nd (l_bl b 2)), l_cf (l_bl b 2) k s * l_h1 (l_hix b i j s l) = …
  rw [show J4 _ _ _ (ob _ k) _ = _ from J4.l3 ki_r _ (D _) (O ..) (O ..) (D _ _ hl), Complex.re_sum]
  --> ⊢ … = ∑ i_1 ∈ range (l_nd (l_bl b 2)), (↑(l_cf (l_bl b 2) k i_1) * J4 (fun x => x) (ob (l_bl b 0) i) (ob (l_bl b 1) j) (Φ i_1 ↑(l_bl b 2)) (Φ l ↑(l_bl b 3))).re
  refine scg fun k hk => ?_; rw [Complex.re_ofReal_mul]; congr 1
  --> hk✝ : k✝ < l_nd (l_bl b 2)
  --> ⊢ l_h1 (l_hix b i j k l) = (J4 (fun x => x) (ob (l_bl b 0) i) (ob (l_bl b 1) j) (Φ k ↑(l_bl b 2)) (Φ l ↑(l_bl b 3))).re
  simp only [l_h1, B j hj k hk l hl]; simp only [l_hix, Nat.add_sub_cancel_left, dm hl, dm hk, dm hj]; try simp only [g1, g2, g3]
  --> ⊢ ∑ s ∈ range (l_nd (l_bl b 1)), l_cf (l_bl b 1) j s * l_h0 (l_hix b i s k l) = …
  rw [show J4 _ _ (ob _ j) _ _ = _ from J4.l2 ki_r _ (D _) (O ..) (D _ _ hk) (D _ _ hl), Complex.re_sum]
  --> ⊢ … = ∑ i_1 ∈ range (l_nd (l_bl b 1)), (↑(l_cf (l_bl b 1) j i_1) * J4 (fun x => x) (ob (l_bl b 0) i) (Φ i_1 ↑(l_bl b 1)) (Φ k ↑(l_bl b 2)) (Φ l ↑(l_bl b 3))).re
  refine scg fun j hj => ?_; rw [Complex.re_ofReal_mul]; congr 1
  --> hj✝ : j✝ < l_nd (l_bl b 1)
  --> ⊢ l_h0 (l_hix b i j k l) = (J4 (fun x => x) (ob (l_bl b 0) i) (Φ j ↑(l_bl b 1)) (Φ k ↑(l_bl b 2)) (Φ l ↑(l_bl b 3))).re
  simp only [l_h0, B j hj k hk l hl]; simp only [l_hix, Nat.add_sub_cancel_left, dm hl, dm hk, dm hj]; try simp only [g1, g2, g3]
  --> ⊢ l_g0 b i j k l = (J4 (fun x => x) (ob (l_bl b 0) i) (Φ j ↑(l_bl b 1)) (Φ k ↑(l_bl b 2)) (Φ l ↑(l_bl b 3))).re
  rw [show J4 _ (ob _ i) _ _ _ = _ from J4.l1 ki_r _ (D _) (D _ _ hj) (D _ _ hk) (D _ _ hl), Complex.re_sum]
  --> ⊢ l_g0 b i j k l = ∑ i_1 ∈ range (l_nd (l_bl b 0)), (↑(l_cf (l_bl b 0) i i_1) * J4 (fun x => x) (Φ i_1 ↑(l_bl b 0)) (Φ j ↑(l_bl b 1)) (Φ k ↑(l_bl b 2)) (Φ l ↑(l_bl b 3))).re
  refine scg fun i hi => ?_; rw [Complex.re_ofReal_mul, d3_eq hi hj hk hl z]
lemma J_eq {p q r s} (hp : p < l_M) (hq : q < l_M) (hr : r < l_M) (hs : s < l_M) (z : (l_lab p+l_lab q)%14 = (l_lab r+l_lab s)%14) :
    ip (pp orb (p,q)) (fun z => ((·) : ℝ → ℝ) ‖z.1-z.2‖ * pp orb (r,s) z) = l_J p q r s := by
  let P (ok : ℕ → ℕ → ℕ → ℕ → ℕ) (J : ℕ → ℕ → ℕ → ℕ → ℝ) := ∀ a b c d i j k l, a < l_nd i ∧ i < 14 → b < l_nd j ∧ j < 14 → c < l_nd k ∧ k < 14 → d < l_nd l ∧ l < 14 →
    (i+j+k+l)%14 = 0 → ok i j k l = 1 → J a b c d = (J4 (·) (ob i a) (ob j b) (ob k c) (ob l d)).re
  have N {a i} (h : a < l_nd i ∧ i < 14) : a < l_nd ((14-i)%14) ∧ ob ((14-i)%14) a = fun x => conj (ob i a x) :=
    ⟨by rw [(neg_lab h.2 (by omega) (by omega)).1]; exact h.1, funext fun x => (ob_cj h.2 (by omega) (by omega) _ _).symm⟩
  have p0 (g) : P (l_bok g) fun a b c d => l_h3 (l_hix g a b c d) := fun a b c d i j k l ha hb hc hd z h => by
    --> g a b c d i j k l : ℕ;  ha : a < l_nd i ∧ i < 14;  hb : b < l_nd j ∧ j < 14;  hc : c < l_nd k ∧ k < 14
    --> hd : d < l_nd l ∧ l < 14;  z : (i + j + k + l) % 14 = 0;  h : l_bok g i j k l = 1
    --> ⊢ (fun a b c d => l_h3 (l_hix g a b c d)) a b c d = (J4 (fun x => x) (ob i a) (ob j b) (ob k c) (ob l d)).re
    obtain ⟨u, ⟨e0, e1, e2, e3⟩ | ⟨e0, e1, e2, e3⟩⟩ := ite1.1 h <;> have := @h3_eq _ g u <;> rw [e0, e1, e2, e3] at this
    --> u : g < l_par 4;  e0 : l_bl g 0 = i;  e1 : l_bl g 1 = j;  e2 : l_bl g 2 = k;  e3 : l_bl g 3 = l
    --> this : (i + j + k + l) % 14 = 0 → ∀ {i_1 j_1 k_1 l_1 : ℕ}, i_1 < l_nd i → j_1 < l_nd j → k_1 < l_nd k → l_1 < l_nd l → l_h3 (l_hix g i_1 j_1 k_1 l_1) = (JJ (ob i i_1) (ob j j_1) (ob k k_1) (ob l l_1)).re
    · exact this z ha.1 hb.1 hc.1 hd.1
    --> u : g < l_par 4;  e0 : l_bl g 0 = (14 - i) % 14;  e1 : l_bl g 1 = (14 - j) % 14
    --> e2 : l_bl g 2 = (14 - k) % 14;  e3 : l_bl g 3 = (14 - l) % 14
    --> this : ((14 - i) % 14 + (14 - j) % 14 + (14 - k) % 14 + (14 - l) % 14) % 14 = 0 → ∀ {i_1 j_1 k_1 l_1 : ℕ}, i_1 < l_nd ((14 - i) % 14) → j_1 < l_nd ((14 - j) % 14) → k_1 < l_nd ((14 - k) % 14) → l_1 < l_nd ((14 - l) % 14) → l_h3 (l_hix g i_1 j_1 k_1 l_1) = (JJ (ob ((14 - i) % 14) i_1) (ob ((14 - j) % 14) j_1) (ob ((14 - k) % 14) k_1) (ob ((14 - l) % 14) l_1)).re
    · refine (this (by omega) (N ha).1 (N hb).1 (N hc).1 (N hd).1).trans ?_
      --> ⊢ (JJ (ob ((14 - i) % 14) a) (ob ((14 - j) % 14) b) (ob ((14 - k) % 14) c) (ob ((14 - l) % 14) d)).re = …
      rw [(N ha).2, (N hb).2, (N hc).2, (N hd).2, JJ, ← J4.cj, Complex.conj_re]
  have p1 (g) : P (l_bok1 g) (l_j1 g) := fun a b c d i j k l ha hb hc hd z => by
    --> g a b c d i j k l : ℕ;  ha : a < l_nd i ∧ i < 14;  hb : b < l_nd j ∧ j < 14;  hc : c < l_nd k ∧ k < 14
    --> hd : d < l_nd l ∧ l < 14;  z : (i + j + k + l) % 14 = 0
    --> ⊢ l_bok1 g i j k l = 1 → l_j1 g a b c d = (J4 (fun x => x) (ob i a) (ob j b) (ob k c) (ob l d)).re
    unfold l_bok1 l_j1; split_ifs
    --> h✝ : g % 2 = 0  ⊢ l_bok (g / 2) i j k l = 1 → l_h3 (l_hix (g / 2) a b c d) = …
    · exact p0 _ _ _ _ _ _ _ _ _ ha hb hc hd z
    --> h✝ : ¬g % 2 = 0  ⊢ l_bok (g / 2) k l i j = 1 → l_h3 (l_hix (g / 2) c d a b) = …
    · rw [J4.s3]; /-> ⊢ l_bok (g / 2) k l i j = 1 → l_h3 (l_hix (g / 2) c d a b) = (J4 (fun x => x) (ob k c) (ob l d) (ob i a) (ob j b)).re -/ exact p0 _ _ _ _ _ _ _ _ _ hc hd ha hb (by omega)
  have p2 (g) : P (l_bok2 g) (l_j2 g) := fun a b c d i j k l ha hb hc hd z => by
    --> g a b c d i j k l : ℕ;  ha : a < l_nd i ∧ i < 14;  hb : b < l_nd j ∧ j < 14;  hc : c < l_nd k ∧ k < 14
    --> hd : d < l_nd l ∧ l < 14;  z : (i + j + k + l) % 14 = 0
    --> ⊢ l_bok2 g i j k l = 1 → l_j2 g a b c d = (J4 (fun x => x) (ob i a) (ob j b) (ob k c) (ob l d)).re
    unfold l_bok2 l_j2; split_ifs
    --> h✝ : g % 2 = 0
    --> ⊢ l_bok1 (g / 2) i j k l = 1 → l_j1 (g / 2) a b c d = (J4 (fun x => x) (ob i a) (ob j b) (ob k c) (ob l d)).re
    · exact p1 _ _ _ _ _ _ _ _ _ ha hb hc hd z
    --> h✝ : ¬g % 2 = 0
    --> ⊢ l_bok1 (g / 2) i j l k = 1 → l_j1 (g / 2) a b d c = (J4 (fun x => x) (ob i a) (ob j b) (ob k c) (ob l d)).re
    · rw [J4.s2]; /-> ⊢ l_bok1 (g / 2) i j l k = 1 → l_j1 (g / 2) a b d c = (J4 (fun x => x) (ob i a) (ob j b) (ob l d) (ob k c)).re -/ exact p1 _ _ _ _ _ _ _ _ _ ha hb hd hc (by omega)
  have p3 (g) : P (l_bok3 g) (l_j3 g) := fun a b c d i j k l ha hb hc hd z => by
    --> g a b c d i j k l : ℕ;  ha : a < l_nd i ∧ i < 14;  hb : b < l_nd j ∧ j < 14;  hc : c < l_nd k ∧ k < 14
    --> hd : d < l_nd l ∧ l < 14;  z : (i + j + k + l) % 14 = 0
    --> ⊢ l_bok3 g i j k l = 1 → l_j3 g a b c d = (J4 (fun x => x) (ob i a) (ob j b) (ob k c) (ob l d)).re
    unfold l_bok3 l_j3; split_ifs
    --> h✝ : g % 2 = 0
    --> ⊢ l_bok2 (g / 2) i j k l = 1 → l_j2 (g / 2) a b c d = (J4 (fun x => x) (ob i a) (ob j b) (ob k c) (ob l d)).re
    · exact p2 _ _ _ _ _ _ _ _ _ ha hb hc hd z
    --> h✝ : ¬g % 2 = 0
    --> ⊢ l_bok2 (g / 2) j i k l = 1 → l_j2 (g / 2) b a c d = (J4 (fun x => x) (ob i a) (ob j b) (ob k c) (ob l d)).re
    · rw [J4.s1]; /-> ⊢ l_bok2 (g / 2) j i k l = 1 → l_j2 (g / 2) b a c d = (J4 (fun x => x) (ob j b) (ob i a) (ob k c) (ob l d)).re -/ exact p2 _ _ _ _ _ _ _ _ _ hb ha hc hd (by omega)
  have O {p} (h : p < l_M) : l_ix p < l_nd (l_lab p) ∧ l_lab p < 14 := ⟨(fa7.2.2.2 p h).2.1, (fa7.2.2.2 p h).1⟩
  have z : ((14-l_lab p)%14+l_lab r+(14-l_lab q)%14+l_lab s)%14 = 0 := by have := (O hp).2; have := (O hq).2; /-> this✝ : l_lab p < 14;  this : l_lab q < 14 -/ omega
  rw [l_J, p3 _ _ _ _ _ _ _ _ _ ⟨(N (O hp)).1, by omega⟩ (O hr) ⟨(N (O hq)).1, by omega⟩ (O hs) z
    ((fa8.2.2 _ (by omega) _ (O hr).2 _ (by omega) _ (O hs).2).resolve_left (not_not.2 z)),
    Complex.conj_eq_iff_re.1 (J4.real (ob_mir _ _) (ob_mir _ _) (ob_mir _ _) (ob_mir _ _)), J4.ip, (N (O hp)).2, (N (O hq)).2]
  --> ⊢ … = ip (tens (fun x => (starRingEnd ℂ) ((fun x => (starRingEnd ℂ) (ob (l_lab p) (l_ix p) x)) x)) fun x => (starRingEnd ℂ) ((fun x => (starRingEnd ℂ) (ob (l_lab q) (l_ix q) x)) x)) fun z => ↑‖z.1 - z.2‖ * tens (ob (l_lab r) (l_ix r)) (ob (l_lab s) (l_ix s)) z
  simp only [Complex.conj_conj]; /-> ⊢ (ip (pp orb (p, q)) fun z => ↑‖z.1 - z.2‖ * pp orb (r, s) z) = ip (tens (fun x => ob (l_lab p) (l_ix p) x) fun x => ob (l_lab q) (l_ix q) x) … -/ rfl
def φ : ℕ → Space → ℂ := (exists_frame orb_on).choose
lemma φ_fr : Frame φ := (exists_frame orb_on).choose_spec.1
lemma φ_eq {p} (h : p < l_M) : φ p = orb p := (exists_frame orb_on).choose_spec.2 p h
lemma φ_on : ON φ l_M := ⟨fun p h => φ_eq (mem_range.1 h) ▸ orb_on.1 p h, fun p a q b => by rw [φ_eq (mem_range.1 a), φ_eq (mem_range.1 b), orb_on.2 p a q b]⟩
lemma pp_eq {p q} (a : p < l_M) (b : q < l_M) : pp φ (p,q) = pp orb (p,q) := by simp only [pp, φ_eq a, φ_eq b]
def dets : Dets := ⟨l_M, l_nX, l_xd, l_xv, l_find, fa9⟩
lemma X_eq : l_X = dets.X := rfl
omit [Fs] in
def rows : Rows := ⟨l_nR, l_rk, l_ep, l_eq, l_rl, l_ro, l_er, l_rowof, l_pos⟩
end H7.L
end

noncomputable section
namespace H7.L
open MeasureTheory Finset Filter Topology ComplexConjugate Real Numerics
def lz (p : ℕ) : Z14 := if p < l_M then l_lab p else 0
def br (p : ℕ) : ℕ := if p < l_M then l_bar p else p
def VV : T4 := fun p q r s => if p < m0 ∧ q < m0 ∧ r < m0 ∧ s < m0 then v0 p q r s else 0
def WF (x : ℝ) : ℝ := ∑ t ∈ range nT, tw t * exp (-ts t*x)
variable [Fs]
def SU : Setup := ⟨φ, l_M, m0, lz, br, hh, VV, lam, yv, alpha, beta, delta, eps, Ep, WF⟩
lemma m3 : 3 ≤ m0 := fa10.2.2.2.1
lemma mM : m0 ≤ l_M := fa10.2.2.2.2.1
lemma M3 : 3 ≤ l_M := m3.trans mM
lemma lab3 : l_lab 0 = 0 ∧ l_lab 1 = 2 ∧ l_lab 2 = 12 ∧ l_bar 0 = 0 ∧ l_bar 1 = 2 ∧ l_bar 2 = 1 := by
  obtain ⟨-, -, -, -, -, a, b, c, d, e, f, -⟩ := fa10; /-> a : l_lab 0 = 0;  b : l_lab 1 = 2;  c : l_lab 2 = 12;  d : l_bar 0 = 0;  e : l_bar 1 = 2;  f : l_bar 2 = 1 -/ exact ⟨a, b, c, d, e, f⟩
def hfact {p} (h : p < l_M) := fa10.2.2.2.2.2.2.2.2.2.2.2.2 p h
lemma bar_lt {p} (h : p < l_M) : l_bar p < l_M := (fa7.2.2.2 p h).2.2.1
lemma bb (p) : br (br p) = p := by
  by_cases h : p < l_M
  --> h : p < l_M
  · obtain ⟨a, -, b, c, d, e⟩ := fa7.2.2.2 p h
    --> a : l_lab p < 14;  b : l_bar p < l_M;  c : l_ix (l_bar p) = l_ix p
    --> d : (l_lab (l_bar p) + l_lab p) % 14 = 0;  e : ∀ q < l_M, p = q ∨ l_lab p ≠ l_lab q ∨ l_ix p ≠ l_ix q
    obtain ⟨_, -, f, _, _, -⟩ := fa7.2.2.2 _ b
    --> left✝² : l_lab (l_bar p) < 14;  f : l_bar (l_bar p) < l_M
    --> left✝¹ : l_ix (l_bar (l_bar p)) = l_ix (l_bar p)
    --> left✝ : (l_lab (l_bar (l_bar p)) + l_lab (l_bar p)) % 14 = 0
    have := (fa7.2.2.2 _ f).1; have := e _ f; simp only [br, h, b, if_true]; /-> this✝ : l_lab (l_bar (l_bar p)) < 14;  this : p = l_bar (l_bar p) ∨ l_lab p ≠ l_lab (l_bar (l_bar p)) ∨ l_ix p ≠ l_ix (l_bar (l_bar p))  ⊢ l_bar (l_bar p) = p -/ omega
  --> h : ¬p < l_M
  · simp [br, h]
lemma bk (k) (h : k = 3 ∨ k = m0 ∨ l_M ≤ k) (p) : br p < k ↔ p < k := by
  have this (p) (a : p < k) : br p < k := by
    unfold br; split_ifs with l; swap; /-> l : ¬p < l_M  ⊢ p < k -/ exact a
    --> l : p < l_M  ⊢ l_bar p < k
    rcases h with rfl | rfl | h
    --> a : p < 3  ⊢ l_bar p < 3
    · interval_cases p <;> simp [lab3]
    --> a : p < m0  ⊢ l_bar p < m0
    · exact fa10.2.2.2.2.2.2.2.2.2.2.2.1 p a
    --> h : l_M ≤ k
    · exact (bar_lt l).trans_le h
  exact ⟨fun a => bb p ▸ this _ a, this p⟩
lemma sbar {A : Type} [AddCommMonoid A] {k} (hk : k = 3 ∨ k = m0 ∨ l_M ≤ k) {f g : ℕ → A} (e : ∀ p < k, f p = g (br p)) : ∑ p ∈ range k, f p = ∑ p ∈ range k, g p :=
  sum_bijective br (Function.Involutive.bijective bb) (by simp [bk k hk]) (by simpa)
lemma φ_ch {p} (h : p < l_M) : Ch (l_lab p) (φ p) := φ_eq h ▸ ob_ch _ _
lemma φ_mir {p} (h : p < l_M) : Mir (φ p) := φ_eq h ▸ ob_mir _ _
lemma φ_cj {p} (h : p < l_M) (x) : conj (φ p x) = φ (br p) x := by rw [br, if_pos h, φ_eq h, φ_eq (bar_lt h), orb_cj h]
lemma bh {p q} (a : p < l_M) (b : q < l_M) : hh (br p) (br q) = hh p q := by simpa [br, a, b] using ((hfact a).2.2.2 q b).2.1
lemma blam {p} (a : p < l_M) : lam (br p) = lam p := by simpa [br, a] using (hfact a).1
lemma mu_z (p q) : (mu p q : Z14) = l_lab p + l_lab q := by simp [mu]
lemma mu_lt (p q) : mu p q < 14 := Nat.mod_lt _ (by simp)
lemma zne {a b : ℕ} (h : a < 14) (k : b < 14) (n : a ≠ b) : (a:Z14) ≠ b := by rw [Ne, zeq]; /-> ⊢ ¬a % 14 = b % 14 -/ omega
lemma pp_ch {p q} (a : p < l_M) (b : q < l_M) : Ch (mu p q) (pp φ (p,q)) := mu_z p q ▸ (φ_ch a).tens (φ_ch b)
lemma pp_dec {p q} (a : p < l_M) (b : q < l_M) : Dec (pp φ (p,q)) := (φ_on.pp (by simp [a, b])).dec
lemma J_kap {p q r s} (a : p < l_M) (b : q < l_M) (c : r < l_M) (d : s < l_M) (z : mu p q = mu r s) : kap (pp φ (p,q)) (pp φ (r,s)) = l_J p q r s := by
  rw [pp_eq a b, pp_eq c d]; /-> ⊢ kap (pp orb (p, q)) (pp orb (r, s)) = ↑(l_J p q r s) -/ exact J_eq a b c d z
end H7.L
end

noncomputable section
namespace H7.L
open MeasureTheory Finset Filter Topology ComplexConjugate Real Numerics
lemma _root_.H7.HI.eq {f : Space → ℂ} {a} (h : HI f a) : ∫ x, f x = a := h.2
def gC (e : ℕ) (u : Z14) : Space := rot u (pt (eg e 2) 0 0)
def ρh (t e : ℕ) (u : Z14) := ecg (gb t e) (ga t e) (gC e u)
def Kk (k : ℕ) (r : ℝ) : ℝ := if k = 0 then 1 else r
def RR (k e : ℕ) : S2 → ℂ := if k = 2 then fun z => ∑ t ∈ range nT, gw t e * ρh t e 0 z else fun z => Kk k ‖z.1-z.2‖ * ρh 0 e 0 z
lemma gp_eq (e u : ℕ) : gp e u 0 = gC e u 0 ∧ gp e u 1 = gC e u 1 ∧ gp e u 2 = gC e u 2 := by simp [gp, gC, rot, cs_eq, sn_eq]
lemma gmid_eq (t e v s u : ℕ) : gmid t e v s u 0 = mid (l_sh s 0) (ps s u) (gb t e) (gC e v) 0 ∧ gmid t e v s u 1 = mid (l_sh s 0) (ps s u) (gb t e) (gC e v) 1 ∧
    gmid t e v s u 2 = mid (l_sh s 0) (ps s u) (gb t e) (gC e v) 2 ∧ gmid t e v s u 3 = gs (l_sh s 0*gb t e/(l_sh s 0+gb t e)) (gC e v) (ps s u) := by
  simp only [gmid, ps_eq, gp_eq, n3_eq]; simp [gs]
lemma ecg_iso {f} (h : Iso f) (b a C) (z : S2) : ecg b a (f C) (f z.1, f z.2) = ecg b a C z := by simp only [ecg, h.gs]
lemma ρh_rot (t e u v z) : ρh t e u (Act.r v z) = ρh t e (u-v) z := by
  rw [ρh, ρh, ← ecg_iso (iso_rot v) _ _ _ z, gC, gC, rot_rot, add_sub_cancel]; /-> ⊢ ecg (gb t e) (ga t e) (rot u (pt (eg e 2) 0 0)) (Act.r v z) = ecg (gb t e) (ga t e) (rot u (pt (eg e 2) 0 0)) (rot v z.1, rot v z.2) -/ rfl
lemma ρh_my (t e u z) : ρh t e u (Act.m z) = ρh t e (-u) z := by
  rw [ρh, ρh, ← ecg_iso iso_my _ _ _ z, gC, gC, my_rot]; /-> ⊢ ecg (gb t e) (ga t e) (rot u (pt (eg e 2) 0 0)) (Act.m z) = ecg (gb t e) (ga t e) (rot (- -u) (my (pt (eg e 2) 0 0))) (my z.1, my z.2) -/ simp [Act.m, show my (pt (eg e 2) 0 0) = pt (eg e 2) 0 0 by simp [my]]
lemma ρh_cj (t e u z) : conj (ρh t e u z) = ρh t e u z := Complex.conj_ofReal _
lemma RR_cj (k e z) : conj (RR k e z) = RR k e z := by unfold RR; /-> ⊢ (starRingEnd ℂ) ((if k = 2 then fun z => ∑ t ∈ range nT, ↑(gw t e) * ρh t e 0 z else fun z => ↑(Kk k ‖z.1 - z.2‖) * ρh 0 e 0 z) z) = (if k = 2 then fun z => ∑ t ∈ range nT, ↑(gw t e) * ρh t e 0 z else fun z => ↑(Kk k ‖z.1 - z.2‖) * ρh 0 e 0 z) z -/ split_ifs <;> simp [ρh_cj]
lemma RR_mir (k e) : Mir (RR k e) := by
  have this (t) : Mir (ρh t e 0) := fun z => by simp [ρh_my, ρh_cj]
  unfold RR; split_ifs; /-> h✝ : k = 2  ⊢ Mir fun z => ∑ t ∈ range nT, ↑(gw t e) * ρh t e 0 z -/ exacts [.lin _ this, (this 0).kmul _]
lemma twoK (k) {p q a : ℝ} (hp : 0 < p) (hq : 0 < q) (ha : 0 ≤ a) (P Q) : HI (fun z : S2 => gs p P z.1 * gs q Q z.2 * gs a z.2 z.1 * Kk k ‖z.1-z.2‖)
    (twoc p q a 0 * exp (twoc p q a 1 * ‖P-Q‖^2) * if k = 0 then 1 else twoc p q a 3 * fr (twoc p q a 2 * ‖P-Q‖^2)) := by
  unfold Kk; split_ifs
  --> h✝ : k = 0  ⊢ HI (fun z => … * 1) (… * 1)
  · exact ker_1.two hp hq ha P Q
  --> h✝ : ¬k = 0  ⊢ HI (fun z => … * ‖z.1 - z.2‖) (… * (twoc p q a 3 * fr (twoc p q a 2 * ‖P - Q‖ ^ 2)))
  · exact (ker_r.two hp hq ha P Q).cg (fun _ => rfl) (by simp [two, twoc, kr_eq, nvol, mul_assoc])
inductive HS (t : ℝ) : (Space → ℂ) → (Space → ℂ) → Prop
  | g {a} (h : 0 < a) (c) : HS t (gc a c) fun x => hf t a * gc (a*hs t a) c x
  | s (n) (c : ℕ → ℂ) (f g : ℕ → Space → ℂ) (h : ∀ i < n, HS t (f i) (g i)) : HS t (fun x => ∑ i ∈ range n, c i * f i x) fun x => ∑ i ∈ range n, c i * g i x
lemma HS.fm {t f f' g g'} (ht : 0 ≤ t) (a : HS t f f') (b : HS t g g') : FM (fun x => exp (-t*x)) (tens f g) (tens f' g') := by
  induction a with
  --> n : ℕ;  c : ℕ → ℂ;  f f' : ℕ → Space → ℂ;  h✝ : ∀ i < n, HS t (f i) (f' i)
  --> ih : ∀ i < n, FM (fun x => rexp (-t * x)) (tens (f i) g) (tens (f' i) g')
  --> ⊢ FM (fun x => rexp (-t * x)) (tens (fun x => ∑ i ∈ range n, c i * f i x) g) (tens (fun x => ∑ i ∈ range n, c i * f' i x) g')
  | s n c f f' _ ih => convert FM.sum (range n) fun i hi => (ih i (mem_range.1 hi)).mul (c i) using 1 <;> ext <;> simp only [tens, sum_mul, mul_assoc]
  --> h : 0 < a✝;  A : Space
  --> ⊢ FM (fun x => rexp (-t * x)) (tens (gc a✝ A) g) (tens (fun x => ↑(hf t a✝) * gc (a✝ * hs t a✝) A x) g')
  | g h A => induction b with
    --> n : ℕ;  c : ℕ → ℂ;  f f' : ℕ → Space → ℂ;  h✝ : ∀ i < n, HS t (f i) (f' i)
    --> ih : ∀ i < n, FM (fun x => rexp (-t * x)) (tens (gc a✝ A) (f i)) (tens (fun x => ↑(hf t a✝) * gc (a✝ * hs t a✝) A x) (f' i))
    --> ⊢ FM (fun x => rexp (-t * x)) (tens (gc a✝ A) fun x => ∑ i ∈ range n, c i * f i x) (tens … fun x => ∑ i ∈ range n, c i * f' i x)
    | s n c f f' _ ih => convert FM.sum (range n) fun i hi => (ih i (mem_range.1 hi)).mul (c i) using 1 <;> ext <;> simp only [tens, mul_sum, mul_left_comm _ (c _)]
    --> h : 0 < a✝¹;  k : 0 < a✝;  B : Space
    --> ⊢ FM (fun x => rexp (-t * x)) (tens (gc a✝¹ A) (gc a✝ B)) (tens (fun x => ↑(hf t a✝¹) * gc (a✝¹ * hs t a✝¹) A x) fun x => ↑(hf t a✝) * gc (a✝ * hs t a✝) B x)
    | g k B => convert heat_gg ht h k A B using 1; ext; simp only [tens]; push_cast; /-> x✝ : Space × Space  ⊢ ↑(hf t a✝¹) * gc (a✝¹ * hs t a✝¹) A x✝.1 * (↑(hf t a✝) * gc (a✝ * hs t a✝) B x✝.2) = ↑(hf t a✝¹) * ↑(hf t a✝) * (gc (a✝¹ * hs t a✝¹) A x✝.1 * gc (a✝ * hs t a✝) B x✝.2) -/ ring
def φh (t p : ℕ) (x : Space) : ℂ := ∑ s ∈ range (l_nd (l_lab p)), l_cf (l_lab p) (l_ix p) s * Φh (ts t) s (l_lab p) x
variable [Fs]
lemma ts_nn {t} (h : t < nT) : 0 ≤ ts t := (fa14.2.2.1 t h).1
lemma g_pos {t e} (h : t < nT) (k : e < nG) : 0 < gb t e ∧ 0 < ga t e := by
  obtain ⟨a, b⟩ := fa14.2.2.2.1 e k; have := ts_nn h; simp only [gb, ga, Numerics.hs]; /-> a : 0 < eg e 0;  b : 0 < eg e 1;  this : 0 ≤ ts t  ⊢ 0 < eg e 0 * (1 / (1 + 2 * ts t * eg e 0)) ∧ 0 < eg e 1 * (1 / (1 + 2 * ts t * eg e 0)) * (1 / (1 + 2 * ts t * (eg e 0 + 2 * eg e 1))) -/ constructor <;> positivity
lemma g_0 (e) : gb 0 e = eg e 0 ∧ ga 0 e = eg e 1 := by simp [gb, ga, Numerics.hs, fa14.1]
lemma ρh_dec {t e} (h : t < nT) (k : e < nG) (u) : Dec (ρh t e u) := ecg_dec (g_pos h k).1 (g_pos h k).2 _
lemma nT0 : 0 < nT := fa14.2.1
lemma RR_0 (e) : RR 0 e = ρh 0 e 0 := by simp [RR, Kk]
lemma RR_dec (k) {e} (h : e < nG) : Dec (RR k e) := by
  unfold RR Kk; split_ifs; /-> h✝ : k = 2  ⊢ Dec fun z => ∑ t ∈ range nT, ↑(gw t e) * ρh t e 0 z -/ exacts [dlin _ fun t ht => ρh_dec ht h _, (ρh_dec nT0 h _).pmul (.const _), (ρh_dec nT0 h _).rmul]
lemma ip_RR {F} (d : Dec F) {e} (he : e < nG) {v : ℕ → ℕ → ℝ} (h : ∀ k, ∀ t < nT, ip F (fun z => Kk k ‖z.1-z.2‖ * ρh t e 0 z) = v k t) (k) :
    ip F (RR k e) = (if k = 2 then ∑ t ∈ range nT, gw t e * v 0 t else v k 0 : ℝ) := by
  unfold RR; split_ifs
  --> h✝ : k = 2
  --> ⊢ (ip F fun z => ∑ t ∈ range nT, ↑(gw t e) * ρh t e 0 z) = ↑(∑ t ∈ range nT, gw t e * v 0 t)
  · rw [ip_lin _ d.l2 fun t ht => ρh_dec (mem_range.1 ht) he _]; push_cast; /-> ⊢ ∑ i ∈ range nT, ↑(gw i e) * ip F (ρh i e 0) = ∑ x ∈ range nT, ↑(gw x e) * ↑(v 0 x) -/ exact scg fun t ht => by rw [← h 0 t ht]; /-> t : ℕ;  ht : t < nT  ⊢ ↑(gw t e) * ip F (ρh t e 0) = ↑(gw t e) * ip F fun z => ↑(Kk 0 ‖z.1 - z.2‖) * ρh t e 0 z -/ simp [Kk]
  --> h✝ : ¬k = 2  ⊢ (ip F fun z => ↑(Kk k ‖z.1 - z.2‖) * ρh 0 e 0 z) = ↑(v k 0)
  · exact h k 0 nT0
lemma TI_eq (k) {e p q} (he : e < nG) (hp : p < l_M) (hq : q < l_M) : 14 * ip (pp φ (p,q)) (RR k e) = TI k e p q := by
  have d := RR_dec k he
  --> d : Dec (RR k e)
  have t0 {s z u v} (hs : s < l_n) (hz : z < l_n) (hu : u < l_ln s) (hv : v < l_ln z) : ip (RR k e) (tens (G s u) (G z v)) = T0 k e s u z v := by
    rw [← ip_conj, ip_RR (F := tens _ _) ((G_nice hs _).dec.tens (G_nice hz _).dec) he (v := fun k t => tprim k t e s u z v), Complex.conj_ofReal, T0, if_pos (And.intro hu hv)]
    --> ⊢ ∀ (k t : ℕ), t < nT → (ip (tens (G s ↑u) (G z ↑v)) fun z => ↑(Kk k ‖z.1 - z.2‖) * ρh t e 0 z) = ↑(tprim k t e s u z v)
    intro k t ht
    --> d : Dec (RR k✝ e);  t : ℕ;  ht : t < nT
    obtain ⟨b, a⟩ := g_pos ht he
    --> b : 0 < gb t e;  a : 0 < ga t e
    have p := add_pos (apos hs) b; have q := add_pos (apos hz) b
    --> hp : p✝ < l_M;  hq : q✝ < l_M;  p : 0 < l_sh s 0 + gb t e;  q : 0 < l_sh z 0 + gb t e
    refine (((twoK k p q a.le (mid (l_sh s 0) (ps s u) (gb t e) (gC e 0)) (mid (l_sh z 0) (ps z v) (gb t e) (gC e 0))).mul (tm t e s u 3 * tm t e z v 3)).ofReal.cg (fun x => ?_) ?_).2
    --> x : S2
    --> ⊢ (starRingEnd ℂ) (tens (G s ↑u) (G z ↑v) x) * (fun z => ↑(Kk k ‖z.1 - z.2‖) * ρh t e 0 z) x = ↑(tm t e s u 3 * tm t e z v 3 * (gs (l_sh s 0 + gb t e) (mid (l_sh s 0) (ps s ↑u) (gb t e) (gC e 0)) x.1 * gs (l_sh z 0 + gb t e) (mid (l_sh z 0) (ps z ↑v) (gb t e) (gC e 0)) x.2 * gs (ga t e) x.2 x.1 * Kk k ‖x.1 - x.2‖))
    · simp only [tens, G, gc, ρh, ecg, tm, gmid_eq, map_mul, Complex.conj_ofReal, Nat.cast_zero]; norm_cast
      --> ⊢ gs (l_sh s 0) (ps s ↑u) x.1 * gs (l_sh z 0) (ps z ↑v) x.2 * (Kk k ‖x.1 - x.2‖ * (gs (gb t e) (gC e 0) x.1 * gs (gb t e) (gC e 0) x.2 * gs (ga t e) x.2 x.1)) = gs (l_sh s 0 * gb t e / (l_sh s 0 + gb t e)) (gC e 0) (ps s ↑u) * gs (l_sh z 0 * gb t e / (l_sh z 0 + gb t e)) (gC e 0) (ps z ↑v) * …
      linear_combination Kk k ‖x.1-x.2‖ * gs (ga t e) x.2 x.1 * congrArg₂ (·*·) (gs_mul p (ps s u) (gC e 0) x.1) (gs_mul q (ps z v) (gC e 0) x.2)
    · simp only [tprim, tm, gmid_eq, n3_eq, tc, Nat.cast_zero]
  have l2 {f : Space → ℂ} (df : Dec f) {n} {g : ℕ → Space → ℂ} (c : ℕ → ℂ) (dg : ∀ i < n, Dec (g i)) :
      hcas (ip (RR k e) (tens f fun x => ∑ i ∈ range n, c i * g i x)) = ∑ i ∈ range n, hcas (c i * ip (RR k e) (tens f (g i))) ∧
      hcas (ip (RR k e) (tens (fun x => ∑ i ∈ range n, c i * g i x) f)) = ∑ i ∈ range n, hcas (c i * ip (RR k e) (tens (g i) f)) := by
    rw [← hcas_sum, ← hcas_sum, ← ip_lin (f := fun i => tens f (g i)) c d.l2 fun i hi => df.tens (dg i (mem_range.1 hi)), ← ip_lin (f := fun i => tens (g i) f) c d.l2 fun i hi => (dg i (mem_range.1 hi)).tens df]
    --> ⊢ … = hcas (ip (RR k e) fun x => ∑ i ∈ range n, c i * tens f (g i) x) ∧ … = hcas (ip (RR k e) fun x => ∑ i ∈ range n, c i * tens (g i) f x)
    unfold tens; /-> ⊢ hcas (ip (RR k e) fun z => f z.1 * … z.2) = hcas (ip (RR k e) fun x => ∑ i ∈ range n, c i * (f x.1 * g i x.2)) ∧ hcas (ip (RR k e) fun z => (fun x => ∑ i ∈ range n, c i * g i x) z.1 * f z.2) = hcas (ip (RR k e) fun x => ∑ i ∈ range n, c i * (g i x.1 * f x.2)) -/ simp only [mul_sum, sum_mul, mul_assoc, mul_left_comm _ (c _), and_self]
  have dΦ (l : ℕ) (s) (h : s < l_nd l) := (Φ_nice (nd_lt h).1 l).dec
  --> dΦ : ∀ (l s : ℕ), s < l_nd l → Dec (Φ s ↑l)
  have t2 {s u} (hs : s < l_n) (hu : u < l_ln s) (q) : hcas (ip (RR k e) (tens (G s u) (orb q))) = T2 k e s u q := by
    refine (l2 (G_nice hs _).dec _ (dΦ _)).1.trans (.trans (scg fun z hz => ?_) (if_pos hu).symm)
    --> z : ℕ;  hz : z < l_nd (l_lab q)
    --> ⊢ hcas (↑(l_cf (l_lab q) (l_ix q) z) * ip (RR k e) (tens (G s ↑u) (Φ z ↑(l_lab q)))) = l_cf (l_lab q) (l_ix q) z * T1 k e s u z (l_lab q)
    obtain ⟨a, b⟩ := nd_lt hz
    --> a : z < l_n;  b : z < l_no ∨ l_lab q % 2 = 0
    rw [hcas_mul, Complex.ofReal_im, zero_mul, add_zero, Φ_ln a b, (l2 (G_nice hs _).dec _ fun _ _ => (G_nice a _).dec).1, T1, if_pos ⟨hu, hz⟩, mul_sum _ _ (l_ml z)]
    --> ⊢ (↑(l_cf (l_lab q) (l_ix q) z)).re * ∑ i ∈ range (l_ln z), hcas (↑(l_ml z) * ch (↑(l_lab q) * ↑i) * ip (RR k e) (tens (G s ↑u) (G z ↑i))) = l_cf (l_lab q) (l_ix q) z * ∑ i ∈ range (l_ln z), l_ml z * (cas (l_lab q * i % 14) * T0 k e s u z i)
    congr 1; /-> ⊢ ∑ i ∈ range (l_ln z), hcas (↑(l_ml z) * ch (↑(l_lab q) * ↑i) * ip (RR k e) (tens (G s ↑u) (G z ↑i))) = ∑ i ∈ range (l_ln z), l_ml z * (cas (l_lab q * i % 14) * T0 k e s u z i) -/ exact scg fun v hv => by rw [t0 hs a hu hv]; simp [hcas, cas_eq]; /-> v : ℕ;  hv : v < l_ln z  ⊢ l_ml z * (ch (↑(l_lab q) * ↑v)).re * T0 k e s u z v + l_ml z * (ch (↑(l_lab q) * ↑v)).im * T0 k e s u z v = l_ml z * (((ch (↑(l_lab q) * ↑v)).re + (ch (↑(l_lab q) * ↑v)).im) * T0 k e s u z v) -/ ring
  rw [← ip_conj, (RR_mir k e).real (g := pp φ (p,q)) ((φ_mir hp).tens (φ_mir hq)), Complex.conj_ofReal]; norm_cast; congr 1
  --> ⊢ (ip (RR k e) (pp φ (p, q))).re = ∑ s ∈ range (l_nd (l_lab p)), l_cf (l_lab p) (l_ix p) s * T3 k e s (l_lab p) q
  rw [← hcas_real (Complex.re _), ← (RR_mir k e).real (g := pp φ (p,q)) ((φ_mir hp).tens (φ_mir hq)), pp_eq hp hq]
  --> ⊢ hcas (ip (RR k e) (pp orb (p, q))) = …
  have o : Dec (orb q) := (ob_nice _ _).dec
  refine (l2 o _ (dΦ _)).2.trans (scg fun s hs => ?_)
  --> s : ℕ;  hs : s < l_nd (l_lab (p, q).1)
  --> ⊢ hcas (↑(l_cf (l_lab (p, q).1) (l_ix (p, q).1) s) * ip (RR k e) (tens (Φ s ↑(l_lab (p, q).1)) (orb q))) = …
  obtain ⟨a, b⟩ := nd_lt hs
  --> a : s < l_n;  b : s < l_no ∨ l_lab (p, q).1 % 2 = 0
  rw [hcas_mul, Complex.ofReal_im, zero_mul, add_zero, Φ_ln a b, (l2 o _ fun _ _ => (G_nice a _).dec).2, T3, if_pos hs, mul_sum _ _ (l_ml s)]
  --> ⊢ (↑…).re * ∑ i ∈ range (l_ln s), hcas (↑(l_ml s) * ch (↑(l_lab (p, q).1) * ↑i) * ip (RR k e) (tens (G s ↑i) (orb q))) = l_cf (l_lab p) (l_ix p) s * ∑ i ∈ range (l_ln s), l_ml s * (cs (l_lab p * i % 14) * T2 k e s i q + sn (l_lab p * i % 14) * T2 k e s i (l_bar q))
  congr 1; refine scg fun u hu => ?_
  --> u : ℕ;  hu : u < l_ln s
  --> ⊢ hcas (↑(l_ml s) * ch (↑(l_lab (p, q).1) * ↑u) * ip (RR k e) (tens (G s ↑u) (orb q))) = l_ml s * (cs (l_lab p * u % 14) * T2 k e s u q + sn (l_lab p * u % 14) * T2 k e s u (l_bar q))
  rw [hcas_mul, show conj (ip (RR k e) (tens (G s u) (orb q))) = ip (RR k e) (tens (G s u) (orb (l_bar q))) by simp [ip, ← integral_conj, tens, G_cj, RR_cj, orb_cj hq], t2 a hu, t2 a hu]
  --> ⊢ (↑(l_ml s) * ch (↑(l_lab (p, q).1) * ↑u)).re * T2 k e s u q + (↑(l_ml s) * ch (↑(l_lab (p, q).1) * ↑u)).im * T2 k e s u (l_bar q) = …
  simp [cs_eq, sn_eq]; /-> ⊢ l_ml s * (ch (↑(l_lab p) * ↑u)).re * T2 k e s u q + l_ml s * (ch (↑(l_lab p) * ↑u)).im * T2 k e s u (l_bar q) = l_ml s * ((ch (↑(l_lab p) * ↑u)).re * T2 k e s u q + (ch (↑(l_lab p) * ↑u)).im * T2 k e s u (l_bar q)) -/ ring
lemma EE_eq (k) {e f} (he : e < nG) (hf : f < nG) (u : ℕ) : ip (ρh 0 e u) (RR k f) = EE k e f u := by
  refine ip_RR (ρh_dec nT0 he _) hf (v := fun k t => eprim k t e f u) (fun k t ht => ?_) k
  --> t : ℕ;  ht : t < nT
  --> ⊢ (ip (ρh 0 e ↑u) fun z => ↑(Kk k ‖z.1 - z.2‖) * ρh t f 0 z) = ↑(eprim k t e f u)
  have p := add_pos (fa14.2.2.2.1 e he).1 (g_pos ht hf).1; have a := add_pos (fa14.2.2.2.1 e he).2 (g_pos ht hf).2
  --> p : 0 < eg e 0 + gb t f;  a : 0 < eg e 1 + ga t f
  refine (((twoK k p p a.le (mid (eg e 0) (gC e u) (gb t f) (gC f 0)) (mid (eg e 0) (gC e u) (gb t f) (gC f 0))).mul (gs (eg e 0*gb t f/(eg e 0+gb t f)) (gC f 0) (gC e u)^2)).ofReal.cg (fun x => ?_) ?_).2
  --> x : S2
  --> ⊢ (starRingEnd ℂ) (ρh 0 e (↑u) x) * (fun z => ↑(Kk k ‖z.1 - z.2‖) * ρh t f 0 z) x = ↑(gs (eg e 0 * gb t f / (eg e 0 + gb t f)) (gC f 0) (gC e ↑u) ^ 2 * (gs (eg e 0 + gb t f) (mid (eg e 0) (gC e ↑u) (gb t f) (gC f 0)) x.1 * gs (eg e 0 + gb t f) (mid (eg e 0) (gC e ↑u) (gb t f) (gC f 0)) x.2 * gs (eg e 1 + ga t f) x.2 x.1 * Kk k ‖x.1 - x.2‖))
  · simp only [ρh, ecg, g_0, Complex.conj_ofReal]; norm_cast
    --> ⊢ gs (eg e 0) (gC e ↑u) x.1 * gs (eg e 0) (gC e ↑u) x.2 * gs (eg e 1) x.2 x.1 * (Kk k ‖x.1 - x.2‖ * (gs (gb t f) (gC f 0) x.1 * gs (gb t f) (gC f 0) x.2 * gs (ga t f) x.2 x.1)) = … * …
    rw [show gs (eg e 1+ga t f) x.2 x.1 = gs (eg e 1) x.2 x.1 * gs (ga t f) x.2 x.1 by simp only [gs, neg_add, add_mul, exp_add]]
    --> ⊢ … = … * (… * (gs (eg e 1) x.2 x.1 * gs (ga t f) x.2 x.1) * Kk k ‖x.1 - x.2‖)
    linear_combination Kk k ‖x.1-x.2‖ * gs (eg e 1) x.2 x.1 * gs (ga t f) x.2 x.1 * congrArg₂ (·*·) (gs_mul p (gC e u) (gC f 0) x.1) (gs_mul p (gC e u) (gC f 0) x.2)
  · simp only [eprim, gp_eq, n3_eq, Nat.cast_zero, sub_self, norm_zero, sq (gs _ _ _), sq (0:ℝ), mul_zero (0:ℝ)]; rfl
lemma φh_dec {t} (h : t < nT) (p) : Dec (φh t p) ∧ ∀ s ∈ range (l_nd (l_lab p)), Dec (Φh (ts t) s (l_lab p)) := by
  have this (s) (k : s ∈ range (l_nd (l_lab p))) : Dec (Φh (ts t) s (l_lab p)) :=
    have a := apos (nd_lt (mem_range.1 k)).1
    (((gc_nice (mul_pos a (hs_pos (ts_nn h) a)) _).rng _).cmul _).dec
  exact ⟨dlin _ fun s h => this s (mem_range.2 h), this⟩
lemma φh_hs (t) {p} (h : p < l_M) : HS (ts t) (φ p) (φh t p) := by
  rw [φ_eq h]; refine .s _ _ _ _ fun s hs => ?_
  --> s : ℕ;  hs : s < l_nd (l_lab p)  ⊢ HS (ts t) (Φ s ↑(l_lab p)) (Φh (ts t) s ↑(l_lab p))
  convert HS.s (t := ts t) 14 (fun u => ch (l_lab p*u)) _ _ fun u _ => .g (apos (nd_lt hs).1) (ps s u) using 1
  --> ⊢ Φ s ↑(l_lab p) = fun x => ∑ i ∈ range 14, ch (↑(l_lab p) * ↑i) * gc (l_sh s 0) (ps s ↑i) x
  · exact Φ_eq _ _
  --> ⊢ Φh (ts t) s ↑(l_lab p) = fun x => ∑ i ∈ range 14, ch (↑(l_lab p) * ↑i) * (↑(hf (ts t) (l_sh s 0)) * gc (l_sh s 0 * H7.hs (ts t) (l_sh s 0)) (ps s ↑i) x)
  · ext; /-> x✝ : Space  ⊢ Φh (ts t) s (↑(l_lab p)) x✝ = ∑ i ∈ range 14, ch (↑(l_lab p) * ↑i) * (↑(hf (ts t) (l_sh s 0)) * gc … (ps s ↑i) x✝) -/ simp only [Φh, rng_gc, mul_sum, ps, mul_left_comm _ (ch _)]
lemma HE_eq {t p} (h : t < nT) (hp : p < l_M) {q} (hq : q < l_M) : ip (φ p) (φh t q) = HE t p q := by
  unfold HE; split_ifs with e
  --> e : l_lab p = l_lab q
  --> ⊢ ip (φ p) (φh t q) = ↑(∑ s ∈ range (l_nd (l_lab p)), l_cf (l_lab p) (l_ix p) s * ∑ z ∈ range (l_nd (l_lab p)), l_cf (l_lab p) (l_ix q) z * HO t (l_lab p) s z)
  · have d (s) (h : s ∈ range (l_nd (l_lab p))) := (Φ_nice (nd_lt (mem_range.1 h)).1 (l_lab p)).dec
    --> d : ∀ s ∈ range (l_nd (l_lab p)), Dec (Φ s ↑(l_lab p))
    rw [φ_eq hp]; push_cast; refine (ip_lin' _ (φh_dec h q).1.l2 d).trans (sum_congr rfl fun s hs => ?_)
    --> s : ℕ;  hs : s ∈ range (l_nd (l_lab p))
    --> ⊢ (starRingEnd ℂ) ↑(l_cf (l_lab p) (l_ix p) s) * ip (Φ s ↑(l_lab p)) (φh t q) = ↑(l_cf (l_lab p) (l_ix p) s) * ∑ x ∈ range (l_nd (l_lab p)), ↑(l_cf (l_lab p) (l_ix q) x) * ↑(HO t (l_lab p) s x)
    rw [Complex.conj_ofReal]; congr 1; refine (ip_lin _ (d s hs).l2 (φh_dec h q).2).trans ?_
    --> ⊢ ∑ i ∈ range (l_nd (l_lab q)), ↑(l_cf (l_lab q) (l_ix q) i) * ip (Φ s ↑(l_lab p)) (Φh (ts t) i ↑(l_lab q)) = …
    rw [← e]; /-> ⊢ ∑ i ∈ range (l_nd (l_lab p)), ↑(l_cf (l_lab p) (l_ix q) i) * ip (Φ s ↑(l_lab p)) (Φh (ts t) i ↑(l_lab p)) = … -/ exact scg fun z hz => by rw [ov_eq (ts_nn h) _ (nd_lt (mem_range.1 hs)).1 (nd_lt hz).1, HO]
  --> e : ¬l_lab p = l_lab q  ⊢ ip (φ p) (φh t q) = ↑0
  · exact (φ_ch hp).orth (.lin fun _ _ => .inr ((rng_ch _ _).mul _)) (mt (lab_inj hp hq).1 e)
def NN (e f : ℕ) (u v : Z14) : ℂ := ∑ c ∈ range 3, ip (ctr (φ c) (ρh 0 e u)) (ctr (φ c) (ρh 0 f v))
lemma c_lt {c} (h : c < 3) : c < l_M := h.trans_le M3
lemma W3_eq {e f} (he : e < nG) (hf : f ≤ e) (w : ℕ) : NN e f w 0 = W3 e f w := by
  let g (e w s u) := gc (cm e s+eg e 0) (pt (cg e w s u 0) (cg e w s u 1) (cg e w s u 2))
  have P {e s} (he : e < nG) (hs : s < l_n) : 0 < cm e s+eg e 0 := by obtain ⟨b, a⟩ := fa14.2.2.2.1 e he; have := apos hs; unfold cm; /-> b : 0 < eg e 0;  a : 0 < eg e 1;  this : 0 < l_sh s 0  ⊢ 0 < (l_sh s 0 + eg e 0) * eg e 1 / (l_sh s 0 + eg e 0 + eg e 1) + eg e 0 -/ positivity
  have C {e c} (he : e < nG) (hc : c < 3) (w : ℕ) (x) : ctr (φ c) (ρh 0 e w) x =
      ∑ s ∈ range l_n, ∑ u ∈ range (l_ln s), (l_cf (l_lab c) (l_ix c) s * l_ml s * conj (ch (l_lab c*u))) * (cg e w s u 3 * g e w s u x) := by
    have ev : l_lab c%2 = 0 := by interval_cases c <;> simp [lab3]
    unfold ctr ip
    --> ⊢ ∫ (x_1 : Space), (starRingEnd ℂ) (φ c x_1) * (fun y => ρh 0 e ↑w (x, y)) x_1 = …
    refine HI.eq ((HI.sum (range l_n) fun s hs => HI.sum (range (l_ln s)) fun (u : ℕ) _ => HI.mul (f := fun y => G s u y * ρh 0 e w (x,y)) ?_ _).cg (fun y => ?_) rfl)
    --> s : ℕ;  hs : s ∈ range l_n;  u : ℕ;  x✝ : u ∈ range (l_ln s)
    --> ⊢ HI (fun y => G s (↑u) y * ρh 0 e ↑w (x, y)) (↑(cg e w s u 3) * g e w s u x)
    · obtain ⟨b, a⟩ := fa14.2.2.2.1 e he; have p := add_pos (apos (mem_range.1 hs)) b
      --> b : 0 < eg e 0;  a : 0 < eg e 1;  p : 0 < l_sh s 0 + eg e 0
      refine ((gs2_int (add_pos p a) (mid (l_sh s 0) (ps s u) (eg e 0) (gC e w)) x).mul (gmid 0 e w s u 3 * gs (eg e 0) (gC e w) x)).ofReal.cg (fun y => ?_) ?_
      --> y : Space
      --> ⊢ G s (↑u) y * ρh 0 e ↑w (x, y) = ↑(gmid 0 e w s u 3 * gs (eg e 0) (gC e ↑w) x * (gs (l_sh s 0 + eg e 0) (mid (l_sh s 0) (ps s ↑u) (eg e 0) (gC e ↑w)) y * gs (eg e 1) x y))
      · simp only [G, gc, ρh, ecg, gmid_eq, g_0]; norm_cast; rw [gs_symm _ y x]
        --> ⊢ gs (l_sh s 0) (ps s ↑u) y * (gs (eg e 0) (gC e ↑w) x * gs (eg e 0) (gC e ↑w) y * gs (eg e 1) x y) = gs (l_sh s 0 * eg e 0 / (l_sh s 0 + eg e 0)) (gC e ↑w) (ps s ↑u) * gs (eg e 0) (gC e ↑w) x * …
        linear_combination gs (eg e 0) (gC e w) x * gs (eg e 1) x y * gs_mul p (ps s u) (gC e w) y
      --> ⊢ ↑(cg e w s u 3) * g e w s u x = ↑(gmid 0 e w s u 3 * gs (eg e 0) (gC e ↑w) x * (gs ((l_sh s 0 + eg e 0) * eg e 1 / (l_sh s 0 + eg e 0 + eg e 1)) x (mid (l_sh s 0) (ps s ↑u) (eg e 0) (gC e ↑w)) * vol (l_sh s 0 + eg e 0 + eg e 1)))
      · have m : pt (cg e w s u 0) (cg e w s u 1) (cg e w s u 2) = mid (cm e s) (mid (l_sh s 0) (ps s u) (eg e 0) (gC e w)) (eg e 0) (gC e w) := by
          apply ext3 <;> simp [cg, gmid_eq, gp_eq, g_0]
        simp only [g, gc, m]; norm_cast; rw [cg, if_pos rfl, ← cm, gs_symm _ x]; generalize gmid 0 e w s u 3 = K; simp only [gmid_eq, gp_eq, g_0, n3_eq, nvol]
        --> K : ℝ
        --> ⊢ K * vol (l_sh s 0 + eg e 0 + eg e 1) * rexp (-(cm e s * eg e 0 / (cm e s + eg e 0)) * ‖mid (l_sh s 0) (ps s ↑u) (eg e 0) (gC e ↑w) - gC e ↑w‖ ^ 2) * gs (cm e s + eg e 0) (mid (cm e s) … (eg e 0) (gC e ↑w)) x = K * gs (eg e 0) (gC e ↑w) x * (gs (cm e s) (mid (l_sh s 0) (ps s ↑u) (eg e 0) (gC e ↑w)) x * vol (l_sh s 0 + eg e 0 + eg e 1))
        rw [← gs]; /-> ⊢ … * gs … (gC e ↑w) … * gs (cm e s + eg e 0) (mid (cm e s) … (eg e 0) (gC e ↑w)) x = K * gs (eg e 0) (gC e ↑w) x * (gs (cm e s) (mid (l_sh s 0) (ps s ↑u) (eg e 0) (gC e ↑w)) x * vol (l_sh s 0 + eg e 0 + eg e 1)) -/ linear_combination -K * vol (l_sh s 0+eg e 0+eg e 1) * gs_mul (P he (mem_range.1 hs)) (mid (l_sh s 0) (ps s u) (eg e 0) (gC e w)) (gC e w) x
    --> y : Space
    --> ⊢ (starRingEnd ℂ) (φ c y) * (fun y => ρh 0 e ↑w (x, y)) y = ∑ i ∈ range l_n, ∑ i_1 ∈ range (l_ln i), ↑(l_cf (l_lab c) (l_ix c) i) * ↑(l_ml i) * (starRingEnd ℂ) (ch (↑(l_lab c) * ↑i_1)) * (G i (↑i_1) y * ρh 0 e ↑w (x, y))
    · rw [φ_eq (c_lt hc), orb, ob, l_nd, if_pos ev, map_sum, sum_mul]; refine scg fun s hs => ?_
      --> s : ℕ;  hs : s < l_n
      --> ⊢ (starRingEnd ℂ) (↑(l_cf (l_lab c) (l_ix c) s) * Φ s (↑(l_lab c)) y) * (fun y => ρh 0 e ↑w (x, y)) y = ∑ i ∈ range (l_ln s), ↑(l_cf (l_lab c) (l_ix c) s) * ↑(l_ml s) * (starRingEnd ℂ) (ch (↑(l_lab c) * ↑i)) * (G s (↑i) y * ρh 0 e ↑w (x, y))
      simp only [Φ_ln hs (.inr ev), map_mul, map_sum, mul_sum, sum_mul, G_cj, Complex.conj_ofReal]; /-> ⊢ ∑ i ∈ range (l_ln s), ↑(l_cf (l_lab c) (l_ix c) s) * (↑(l_ml s) * … * G s (↑i) y) * ρh 0 e ↑w (x, y) = ∑ i ∈ range (l_ln s), ↑(l_cf (l_lab c) (l_ix c) s) * ↑(l_ml s) * (starRingEnd ℂ) (ch (↑(l_lab c) * ↑i)) * (G s (↑i) y * ρh 0 e ↑w (x, y)) -/ exact scg fun _ _ => by ring
  have hf' := hf.trans_lt he
  --> hf' : f < nG
  let I (s z u v) : ℝ := iS (cm e s+eg e 0) (cm f z+eg f 0) (n3 (cg e w s u 0-cg f 0 z v 0) (cg e w s u 1-cg f 0 z v 1) (cg e w s u 2-cg f 0 z v 2))
  have K (c) (hc : c < 3) : ip (ctr (φ c) (ρh 0 e w)) (ctr (φ c) (ρh 0 f (0:ℕ))) = ∑ s ∈ range l_n, ∑ z ∈ range l_n, ∑ u ∈ range (l_ln s), ∑ v ∈ range (l_ln z),
      (l_cf (l_lab c) (l_ix c) s * l_cf (l_lab c) (l_ix c) z * l_ml s * l_ml z * cg e w s u 3 * cg f 0 z v 3 * ch (l_lab c*(u-v))) * I s z u v := by
    refine ((HI.sum _ fun s hs => HI.sum _ fun z hz => HI.sum _ fun u _ => HI.sum _ fun v _ => HI.mul (f := fun x => g e w s u x * g f 0 z v x) ?_ _).cg (fun x => ?_) rfl).2
    --> s : ℕ;  hs : s ∈ range l_n;  z : ℕ;  hz : z ∈ range l_n;  u : ℕ;  x✝¹ : u ∈ range (l_ln s);  v : ℕ
    --> x✝ : v ∈ range (l_ln z)  ⊢ HI (fun x => g e w s u x * g f 0 z v x) ↑(I s z u v)
    · exact (iS_int (P he (mem_range.1 hs)) (P hf' (mem_range.1 hz)) _ _).ofReal.cg (fun _ => (Complex.ofReal_mul _ _).symm) (by rw [← n3_eq]; /-> ⊢ ↑(I s z u v) = ↑(iS (cm e s + eg e 0) (cm f z + eg f 0) (n3 ((pt (cg e w s u 0) (cg e w s u 1) (cg e w s u 2)).ofLp 0 - (pt (cg f 0 z v 0) (cg f 0 z v 1) (cg f 0 z v 2)).ofLp 0) ((pt (cg e w s u 0) (cg e w s u 1) (cg e w s u 2)).ofLp 1 - (pt (cg f 0 z v 0) (cg f 0 z v 1) (cg f 0 z v 2)).ofLp 1) ((pt (cg e w s u 0) (cg e w s u 1) (cg e w s u 2)).ofLp 2 - (pt (cg f 0 z v 0) (cg f 0 z v 1) (cg f 0 z v 2)).ofLp 2))) -/ rfl)
    --> x : Space
    --> ⊢ (starRingEnd ℂ) (ctr (φ c) (ρh 0 e ↑w) x) * ctr (φ c) (ρh 0 f ↑0) x = ∑ i ∈ range l_n, ∑ i_1 ∈ range l_n, ∑ i_2 ∈ range (l_ln i), ∑ i_3 ∈ range (l_ln i_1), ↑(l_cf (l_lab c) (l_ix c) i) * ↑(l_cf (l_lab c) (l_ix c) i_1) * ↑(l_ml i) * ↑(l_ml i_1) * ↑(cg e w i i_2 3) * ↑(cg f 0 i_1 i_3 3) * ch (↑(l_lab c) * (↑i_2 - ↑i_3)) * (g e w i i_2 x * g f 0 i_1 i_3 x)
    · rw [C he hc, C hf' hc]; simp only [map_sum, sum_mul_sum]; congr! 4
      --> a✝³ : x✝³ ∈ range l_n;  a✝² : x✝² ∈ range l_n;  a✝¹ : x✝¹ ∈ range (l_ln x✝³)
      --> a✝ : x✝ ∈ range (l_ln x✝²)  ⊢ (long)
      simp only [map_mul, Complex.conj_ofReal, Complex.conj_conj, g, gc, sub_eq_add_neg, mul_add, ch_add, mul_neg, ch_neg]; ring
  refine (scg K).trans ?_
  --> ⊢ ∑ i ∈ range 3, ∑ s ∈ range l_n, ∑ z ∈ range l_n, ∑ u ∈ range (l_ln s), ∑ v ∈ range (l_ln z), ↑(l_cf (l_lab i) (l_ix i) s) * ↑(l_cf (l_lab i) (l_ix i) z) * ↑(l_ml s) * ↑(l_ml z) * ↑(cg e w s u 3) * ↑(cg f 0 z v 3) * ch (↑(l_lab i) * (↑u - ↑v)) * ↑(I s z u v) = ↑(W3 e f w)
  simp only [sum_comm (s := range 3)]; simp only [W3, hf, if_true, W3s, mul_sum, Complex.ofReal_sum]
  refine scg fun s _ => scg fun z _ => scg fun u _ => scg fun v _ => ?_
  --> s : ℕ;  x✝³ : s < l_n;  z : ℕ;  x✝² : z < l_n;  u : ℕ;  x✝¹ : u < l_ln s;  v : ℕ;  x✝ : v < l_ln z
  --> ⊢ (long)
  have ix : l_ix 2 = l_ix 1 := by simpa only [lab3] using (fa7.2.2.2 1 (c_lt (by simp))).2.2.2.1
  have cs' (l : ℕ) : cs ((13*(l*v)+l*u)%14) = (ch (l*(u-v))).re := by rw [cs_eq]; congr 2; simp [z13]; /-> ⊢ -(↑l * ↑v) + ↑l * ↑u = ↑l * (↑u - ↑v) -/ ring
  simp only [DM, cs', sum_range_succ, sum_range_zero, lab3, ix, neg_lab (l := 2) (k := 12) (by simp) (by simp) rfl, neg_mul, ch_neg, I, iS, Nat.cast_zero, zero_mul, ch_zero]
  generalize exp _ = E; /-> E : ℝ  ⊢ (long) -/ apply Complex.ext <;> simp <;> ring
lemma NN_eq {e f} (he : e < nG) (hf : f < nG) {u : ℕ} (hu : u < 14) : NN e f u 0 = W3 (max e f) (min e f) (min (u%7) (7-u%7)) := by
  have p (e f u) : NN e f (u+7) 0 = NN e f u 0 := by simp only [NN, ρh, gC, ← rot_rot, rot_7]
  have m (e f u) : NN e f (-u) 0 = conj (NN e f u 0) := by
    simp only [NN, map_sum]; refine scg fun c hc => ?_
    --> c : ℕ;  hc : c < 3
    --> ⊢ ip (ctr (φ c) (ρh 0 e (-u))) (ctr (φ c) (ρh 0 f 0)) = (starRingEnd ℂ) (ip (ctr (φ c) (ρh 0 e u)) (ctr (φ c) (ρh 0 f 0)))
    have this (e u x) : ctr (φ c) (ρh 0 e u) (my x) = conj (ctr (φ c) (ρh 0 e (-u)) x) := by
      refine (iso_my.ctr _ _ x).trans ((congrArg₂ (ctr · · x) (funext (φ_mir (c_lt hc))) (funext (ρh_my 0 e u))).trans ?_)
      --> ⊢ ctr (fun x => (starRingEnd ℂ) (φ c x)) (ρh 0 e (-u)) x = (starRingEnd ℂ) (ctr (φ c) (ρh 0 e (-u)) x)
      simp [ctr, ip, ← integral_conj, ρh_cj]
    rw [← iso_my.1.ip]; /-> ⊢ (ip (fun x => ctr (φ c) (ρh 0 e (-u)) (my x)) fun x => ctr (φ c) (ρh 0 f 0) (my x)) = … -/ simp [this, ip, ← integral_conj]
  have s (e f u) : NN e f u 0 = NN f e u 0 := by
    rw [← neg_neg u, m f, neg_neg]; simp only [NN, map_sum, ip_conj]; refine scg fun c hc => ?_
    --> c : ℕ;  hc : c < 3
    --> ⊢ ip (ctr (φ c) (ρh 0 e u)) (ctr (φ c) (ρh 0 f 0)) = ip (ctr (φ c) (ρh 0 e 0)) (ctr (φ c) (ρh 0 f (-u)))
    have this (e v x) : ctr (φ c) (ρh 0 e v) (rot u x) = conj (ch (l_lab c*u)) * ctr (φ c) (ρh 0 e (v-u)) x := by
      refine ((iso_rot u).ctr _ _ x).trans ((congrArg₂ (ctr · · x) (funext (φ_ch (c_lt hc) u)) (funext (ρh_rot 0 e v u))).trans ?_)
      --> ⊢ ctr (fun x => ch (↑(l_lab c) * u) * φ c x) (ρh 0 e (v - u)) x = …
      simp [ctr, ip, mul_assoc, integral_const_mul]
    rw [← (iso_rot u).1.ip]; simp only [this, ip, map_mul, mul_mul_mul_comm (conj (conj _)), ← ch_neg]; simp only [mul_mul_mul_comm (ch _), ← ch_add]; /-> ⊢ ∫ (x : Space), ch (- -(↑(l_lab c) * u) + -(↑(l_lab c) * u)) * ((starRingEnd ℂ) (ctr (φ c) (ρh 0 e (u - u)) x) * ctr (φ c) (ρh 0 f (0 - u)) x) = ∫ (x : Space), (starRingEnd ℂ) (ctr (φ c) (ρh 0 e 0) x) * ctr (φ c) (ρh 0 f (-u)) x -/ simp
  wlog h : f ≤ e generalizing e f
  --> this : ∀ {e f : ℕ}, e < nG → f < nG → f ≤ e → NN e f (↑u) 0 = ↑(W3 (max e f) (min e f) (min (u % 7) (7 - u % 7)))
  --> h : ¬f ≤ e
  · rw [s, this hf he (by omega), max_comm, min_comm]
  --> h : f ≤ e
  rw [max_eq_left h, min_eq_right h]
  --> ⊢ NN e f (↑u) 0 = ↑(W3 e f (min (u % 7) (7 - u % 7)))
  have K : ∀ u < 14, let w : Z14 := (min (u%7) (7-u%7) : ℕ); (u : ℕ) = w ∨ u = w+7 ∨ u = -w ∨ u = -w+7 := by decide
  rcases K u hu with k | k | k | k <;> rw [k] <;> simp only [p, m, W3_eq he h, Complex.conj_ofReal]
def Rk (j k : ℕ) (z : S2) : ℂ := ∑ e ∈ range nG, tau k e * rng (tmu k) (RR j e) z
lemma rng_dec (j l) : ∀ e ∈ range nG, Dec (rng l (RR j e)) := fun _ h => (RR_dec j (mem_range.1 h)).rng _
lemma Rk_dec (j k) : Dec (Rk j k) := dlin _ fun _ h => (RR_dec j h).rng _
lemma Rk_ch (j k) : Ch (tmu k) (Rk j k) := .lin fun _ _ => .inr (rng_ch _ _)
lemma Rk_1 (k) : (fun z : S2 => ‖z.1-z.2‖ * Rk 0 k z) = Rk 1 k := by
  ext z; simp only [Rk, rng, mul_sum]; congr! 2; simp [RR, Kk, Act.r, (iso_rot _).2]; /-> z : S2;  a✝¹ : x✝¹ ∈ range nG;  x✝ : Z14;  a✝ : x✝ ∈ univ  ⊢ ↑‖z.1 - z.2‖ * (↑(tau k x✝¹) * (ch (↑(tmu k) * x✝) * ρh 0 x✝¹ 0 (rot (-x✝) z.1, rot (-x✝) z.2))) = ↑(tau k x✝¹) * (ch (↑(tmu k) * x✝) * (↑‖z.1 - z.2‖ * ρh 0 x✝¹ 0 (rot (-x✝) z.1, rot (-x✝) z.2))) -/ ring
lemma rng0 (l e) : rng l (RR 0 e) = fun z => ∑ u ∈ range 14, ch (l*u) * ρh 0 e u z := by ext; /-> x✝ : S2  ⊢ rng l (RR 0 e) x✝ = ∑ u ∈ range 14, ch (l * ↑u) * ρh 0 e (↑u) x✝ -/ simp [rng, sum_z, RR_0, ρh_rot]
lemma cc_Rk (j) {k p q} (hk : tmu k < 14) (hp : p < l_M) (hq : q < l_M) : cc φ (Rk j k) (p,q) = (if mu p q = tmu k then ∑ e ∈ range nG, tau k e * TI j e p q else 0 : ℝ) := by
  split_ifs with h
  --> h : mu p q = tmu k  ⊢ cc φ (Rk j k) (p, q) = ↑(∑ e ∈ range nG, tau k e * TI j e p q)
  · push_cast; refine (ip_lin _ (pp_dec hp hq).l2 (rng_dec _ _)).trans (scg fun e he => ?_)
    --> e : ℕ;  he : e < nG
    --> ⊢ ↑(tau k e) * ip (pp φ (p, q)) (rng (↑(tmu k)) (RR j e)) = ↑(tau k e) * ↑(TI j e p q)
    rw [← h, (pp_ch hp hq).ip_rng (pp_dec hp hq) (RR_dec j he), TI_eq j he hp hq]
  --> h : ¬mu p q = tmu k  ⊢ cc φ (Rk j k) (p, q) = ↑0
  · exact (pp_ch hp hq).orth (Rk_ch j k) (zne (mu_lt p q) hk h)
lemma tee_eq (j k) : (ip (Rk 0 k) (Rk j k)).re = tee j k := by
  rw [show ip (Rk 0 k) _ = _ from ip_lin' _ (Rk_dec j k).l2 (rng_dec _ _), Complex.re_sum]; refine sum_congr rfl fun e he => ?_
  --> e : ℕ;  he : e ∈ range nG
  --> ⊢ ((starRingEnd ℂ) ↑(tau k e) * ip (rng (↑(tmu k)) (RR 0 e)) (Rk j k)).re = ∑ f ∈ range nG, tau k e * tau k f * (14 * ∑ u ∈ range 14, cs (tmu k * u % 14) * EE j e f u)
  rw [show ip _ (Rk j k) = _ from ip_lin _ (rng_dec 0 (tmu k) e he).l2 (rng_dec _ _), mul_sum, Complex.re_sum]; refine scg fun f hf => ?_
  --> f : ℕ;  hf : f < nG
  --> ⊢ ((starRingEnd ℂ) ↑(tau k e) * (↑(tau k f) * ip (rng (↑(tmu k)) (RR 0 e)) (rng (↑(tmu k)) (RR j f)))).re = …
  rw [(rng_ch _ _).ip_rng (rng_dec _ _ e he) (RR_dec j hf), rng0, ip_lin' _ (RR_dec j hf).l2 fun _ _ => ρh_dec nT0 (mem_range.1 he) _]
  --> ⊢ ((starRingEnd ℂ) ↑(tau k e) * (↑(tau k f) * (14 * ∑ i ∈ range 14, (starRingEnd ℂ) (ch (↑(tmu k) * ↑i)) * ip (ρh 0 e ↑i) (RR j f)))).re = …
  simp [EE_eq j (mem_range.1 he) hf, cs_eq, mul_assoc]
lemma three_eq {k} (hk : tmu k < 14) : ∑ q ∈ range 3, nr (qc φ l_M q (Rk 0 k)) = tthree k := by
  simp only [qc, φ_on.nrq ((Rk_dec 0 k).ctr (φ_fr.l2 _)), sum_sub_distrib, φ_fr.cc (Rk_dec 0 k)]
  --> ⊢ ∑ x ∈ range 3, nr (ctr (φ x) (Rk 0 k)) - ∑ x ∈ range 3, ∑ x_1 ∈ range l_M, ‖cc φ (Rk 0 k) (x_1, x)‖ ^ 2 = tthree k
  refine congrArg₂ _ ?_ (scg fun q hq => scg fun p hp => by rw [cc_Rk 0 hk hp (c_lt hq), Complex.norm_real, norm_eq_abs, sq_abs])
  --> ⊢ … = ∑ e ∈ range nG, ∑ f ∈ range nG, tau k e * tau k f * (14 * ∑ u ∈ range 14, cs (tmu k * u % 14) * W3 (max e f) (min e f) (min (u % 7) (7 - u % 7)))
  have L (c) {n} {F : ℕ → S2 → ℂ} (w : ℕ → ℂ) (d : ∀ i ∈ range n, Dec (F i)) : ctr (φ c) (fun z => ∑ i ∈ range n, w i * F i z) = fun x => ∑ i ∈ range n, w i * ctr (φ c) (F i) x :=
    funext fun x => ip_lin w (φ_fr.l2 c) fun i hi => (d i hi).slice x
  have K (c) (hc : c < 3) : nr (ctr (φ c) (Rk 0 k)) = (∑ e ∈ range nG, ∑ f ∈ range nG, tau k e * (tau k f * (14 * ∑ u ∈ range 14, conj (ch (tmu k*u)) * ip (ctr (φ c) (ρh 0 e u)) (ctr (φ c) (ρh 0 f 0))))).re := by
    have d (e) (he : e ∈ range nG) := (rng_dec 0 (tmu k) e he).ctr (φ_fr.l2 c)
    --> d : ∀ e ∈ range nG, Dec (ctr (φ c) (rng (↑(tmu k)) (RR 0 e)))
    have d' {e} (he : e < nG) (u) := (ρh_dec nT0 he u).ctr (φ_fr.l2 c)
    --> d' : ∀ {e : ℕ}, e < nG → ∀ (u : Z14), Dec (ctr (φ c) (ρh 0 e u))
    rw [← Complex.ofReal_re (nr _), ← ip_self]; congr 1
    --> ⊢ ip (ctr (φ c) (Rk 0 k)) (ctr (φ c) (Rk 0 k)) = ∑ e ∈ range nG, …
    unfold Rk; rw [L c _ (rng_dec _ _), ip_lin' _ (dlin _ fun e h => d e (mem_range.2 h)).l2 d]; refine sum_congr rfl fun e he => ?_
    --> e : ℕ;  he : e ∈ range nG
    --> ⊢ ((starRingEnd ℂ) ↑(tau k e) * ip (ctr (φ c) (rng (↑(tmu k)) (RR 0 e))) fun x => ∑ i ∈ range nG, ↑(tau k i) * ctr (φ c) (rng (↑(tmu k)) (RR 0 i)) x) = …
    rw [ip_lin _ (d e he).l2 d, mul_sum, Complex.conj_ofReal]; refine scg fun f hf => ?_
    --> f : ℕ;  hf : f < nG  ⊢ ↑(tau k e) * (↑(tau k f) * ip … (ctr (φ c) (rng (↑(tmu k)) (RR 0 f)))) = …
    have : ctr (φ c) (rng (tmu k) (RR 0 f)) = rng (tmu k-l_lab c) (ctr (φ c) (ρh 0 f 0)) := by
      rw [rng0, L c _ fun _ _ => ρh_dec nT0 hf _]; ext x; rw [rng, sum_z]; refine scg fun u _ => ?_
      --> x : Space;  u : ℕ;  x✝ : u < 14
      --> ⊢ ch (↑(tmu k) * ↑u) * ctr (φ c) (ρh 0 f ↑u) x = ch ((↑(tmu k) - ↑(l_lab c)) * ↑u) * ctr (φ c) (ρh 0 f 0) (Act.r (-↑u) x)
      rw [show ctr (φ c) (ρh 0 f 0) (Act.r (-u) x) = _ from ((iso_rot _).ctr _ _ x).trans (congrArg₂ (ctr · · x) (funext (φ_ch (c_lt hc) (-u))) (funext (ρh_rot 0 f 0 (-u))))]
      --> ⊢ … = ch ((↑(tmu k) - ↑(l_lab c)) * ↑u) * ctr (fun x => ch (↑(l_lab c) * -↑u) * φ c x) (ρh 0 f (0 - -↑u)) x
      simp only [ctr, ip, map_mul, mul_assoc, integral_const_mul]; rw [← mul_assoc, ← ch_neg, ← ch_add]; /-> ⊢ ch (↑(tmu k) * ↑u) * ∫ (x_1 : Space), (starRingEnd ℂ) (φ c x_1) * ρh 0 f ↑u (x, x_1) = ch ((↑(tmu k) - ↑(l_lab c)) * ↑u + -(↑(l_lab c) * -↑u)) * ∫ (a : Space), (starRingEnd ℂ) (φ c a) * ρh 0 f (0 - -↑u) (x, a) -/ simp [sub_mul]
    rw [this, ((rng_ch _ _).ctr (φ_ch (c_lt hc))).ip_rng (d e he) (d' hf 0), rng0, L c _ fun _ _ => ρh_dec nT0 (mem_range.1 he) _, ip_lin' _ (d' hf 0).l2 fun _ _ => d' (mem_range.1 he) _]
  rw [scg K, ← Complex.re_sum]; simp only [sum_comm (s := range 3), ← mul_sum (range 3)]; simp only [Complex.re_sum]
  --> ⊢ ∑ x ∈ range nG, ∑ i ∈ range nG, (↑(tau k x) * (↑(tau k i) * (14 * ∑ x_1 ∈ range 14, (starRingEnd ℂ) (ch (↑(tmu k) * ↑x_1)) * ∑ i_1 ∈ range 3, ip (ctr (φ i_1) (ρh 0 x ↑x_1)) (ctr (φ i_1) (ρh 0 i 0))))).re = …
  refine scg fun e he => scg fun f hf => ?_
  --> e : ℕ;  he : e < nG;  f : ℕ;  hf : f < nG
  --> ⊢ (↑(tau k e) * (↑(tau k f) * (14 * ∑ x ∈ range 14, (starRingEnd ℂ) (ch (↑(tmu k) * ↑x)) * ∑ i ∈ range 3, ip (ctr (φ i) (ρh 0 e ↑x)) (ctr (φ i) (ρh 0 f 0))))).re = …
  simp only [← NN.eq_1]; rw [scg (n := 14) fun u hu => congrArg (conj (ch (tmu k*u)) * ·) (NN_eq he hf hu)]; /-> ⊢ (↑(tau k e) * (↑(tau k f) * (14 * ∑ i ∈ range 14, (starRingEnd ℂ) (ch (↑(tmu k) * ↑i)) * ↑(W3 (max e f) (min e f) (min (i % 7) (7 - i % 7)))))).re = … -/ simp [cs_eq, mul_assoc]
lemma tail_row {k} (hk : tmu k < 14) : ∃ σ U, FM WF (fun z => Rk 0 k z - gem φ l_M σ z) U ∧ Ch (tmu k) (gem φ l_M σ) ∧ Ch (tmu k) U ∧ (ip (fun z => Rk 0 k z - gem φ l_M σ z) U).re = tres k := by
  let σ (i : ℕ × ℕ) : ℂ := sg k i.1 i.2
  let H (t) (z : S2) := ∑ i ∈ sq2 l_M, σ i * tens (φh t i.1) (φh t i.2) z
  have f1 : FM WF (Rk 0 k) (Rk 2 k) := .sum _ fun e he => .mul (.sum _ fun u _ => .mul (by
    --> e : ℕ;  he : e ∈ range nG;  u : Z14;  x✝ : u ∈ univ
    --> ⊢ FM WF (fun z => RR 0 e (Act.r (-u) z)) fun z => RR 2 e (Act.r (-u) z)
    obtain ⟨b, a⟩ := fa14.2.2.2.1 e (mem_range.1 he)
    --> b : 0 < eg e 0;  a : 0 < eg e 1
    have := FM.msum (range nT) tw (ecg_dec b a (gC e u)) fun t ht => heat_ecg (ts_nn (mem_range.1 ht)) b a (gC e u)
    --> this : FM (fun x => ∑ i ∈ range nT, tw i * rexp (-ts i * x)) (ecg (eg e 0) (eg e 1) (gC e u)) fun z => ∑ i ∈ range nT, ↑(tw i) * (↑(hf (ts i) (eg e 0) * hf (ts i) (eg e 0 + 2 * eg e 1)) * ecg (eg e 0 * hs (ts i) (eg e 0)) (eg e 1 * hs (ts i) (eg e 0) * hs (ts i) (eg e 0 + 2 * eg e 1)) (gC e u) z)
    simp only [RR_0]; simp only [RR, if_true, ρh_rot, zero_sub, neg_neg, gw, Complex.ofReal_mul (tw _), mul_assoc (tw _ : ℂ)]; simp only [ρh, g_0]; exact this) _) _
  have fh (t) (ht : t ∈ range nT) : FM (fun x => exp (-ts t*x)) (gem φ l_M σ) (H t) :=
    .sum _ fun i hi => ((φh_hs t (mem_sq2.1 hi).1).fm (ts_nn (mem_range.1 ht)) (φh_hs t (mem_sq2.1 hi).2)).mul _
  have f2 : FM WF _ _ := FM.msum (range nT) tw (φ_on.gem σ).dec fh
  --> f2 : FM WF (gem φ l_M σ) fun z => ∑ i ∈ range nT, ↑(tw i) * H i z
  have C {F : ℕ × ℕ → S2 → ℂ} (h : ∀ i ∈ sq2 l_M, Ch (mu i.1 i.2) (F i)) : Ch (tmu k) fun z => ∑ i ∈ sq2 l_M, σ i * F i z := .lin fun i hi => by
    --> F : ℕ × ℕ → S2 → ℂ;  h : ∀ i ∈ sq2 l_M, Ch (↑(mu i.1 i.2)) (F i);  i : ℕ × ℕ;  hi : i ∈ sq2 l_M
    --> ⊢ σ i = 0 ∨ Ch (↑(tmu k)) (F i)
    by_cases e : mu i.1 i.2 = tmu k; /-> e : mu i.1 i.2 = tmu k -/ exacts [.inr (e ▸ h i hi), .inl (by simp [σ, sg, e])]
  have hc (t p) : Ch (l_lab p) (φh t p) := .lin fun _ _ => .inr ((rng_ch _ _).mul _)
  refine ⟨σ, _, f1.sub f2, C fun i hi => pp_ch (mem_sq2.1 hi).1 (mem_sq2.1 hi).2, (Rk_ch 2 k).sub (.lin fun t _ => .inr (C fun i _ => mu_z _ _ ▸ (hc t _).tens (hc t _))), ?_⟩
  --> ⊢ (ip (fun z => Rk 0 k z - gem φ l_M σ z) fun z => Rk 2 k z - ∑ i ∈ range nT, ↑(tw i) * H i z).re = tres k
  have rc (f g : S2 → ℂ) : (ip f g).re = (ip g f).re := by rw [← ip_conj, Complex.conj_re]
  rw [ip_sub (f1.sub f2).1.l2 f1.2.1 f2.2.1, Complex.sub_re, rc, rc (fun z => _ - _), ip_sub f1.2.1.l2 f1.1 f2.1, ip_sub f2.2.1.l2 f1.1 f2.1, ← f1.symm f1, ← f2.symm f1, ← f2.symm f2]
  --> ⊢ (ip (Rk 0 k) (Rk 2 k) - ip (Rk 2 k) (gem φ l_M σ)).re - (ip (gem φ l_M σ) (Rk 2 k) - ip (gem φ l_M σ) fun z => ∑ i ∈ range nT, ↑(tw i) * H i z).re = tres k
  have a : (ip (Rk 2 k) (gem φ l_M σ)).re = ∑ p ∈ range l_M, ∑ q ∈ range l_M, sg k p q * ∑ e ∈ range nG, tau k e * TI 2 e p q := by
    rw [φ_on.ip_gem _ f1.2.1.l2, Complex.re_sum, sq2, sum_product]
    --> ⊢ ∑ x ∈ range l_M, ∑ y ∈ range l_M, (σ (x, y) * (starRingEnd ℂ) (cc φ (Rk 2 k) (x, y))).re = …
    exact scg fun p hp => scg fun q hq => by rw [cc_Rk 2 hk hp hq]; simp only [σ, sg]; /-> p : ℕ;  hp : p < l_M;  q : ℕ;  hq : q < l_M  ⊢ (↑(if mu p q = tmu k then sg0 k (pidx (min p q) (max p q)) else 0) * (starRingEnd ℂ) ↑(if mu p q = tmu k then … else 0)).re = (if mu p q = tmu k then sg0 k (pidx (min p q) (max p q)) else 0) * ∑ e ∈ range nG, tau k e * TI 2 e p q -/ split_ifs <;> simp
  have b (t) (ht : t ∈ range nT) : (ip (gem φ l_M σ) (H t)).re = ∑ p ∈ range l_M, ∑ s ∈ range l_M,
      if mu p s = tmu k then (∑ q ∈ range l_M, sg k p q * HE t q s) * ∑ r ∈ range l_M, HE t p r * sg k r s else 0 := by
    have h := mem_range.1 ht
    --> h : t < nT
    have c {p q} (hp : p ∈ range l_M) (hq : q ∈ range l_M) : cc φ (H t) (p,q) = (∑ s ∈ range l_M, ∑ r ∈ range l_M, sg k r s * (HE t p r * HE t q s) : ℝ) := by
      rw [mem_range] at hp hq
      --> hp : p < l_M;  hq : q < l_M
      simp only [cc, H]; rw [ip_lin (s := sq2 l_M) (f := fun i : ℕ × ℕ => tens (φh t i.1) (φh t i.2)) σ (pp_dec hp hq).l2 fun i _ => (φh_dec h i.1).1.tens (φh_dec h i.2).1]
      --> ⊢ ∑ i ∈ sq2 l_M, σ i * ip (pp φ (p, q)) (tens (φh t i.1) (φh t i.2)) = …
      rw [sq2, sum_product_right]; push_cast; /-> ⊢ ∑ x ∈ range l_M, ∑ x_1 ∈ range l_M, σ (x_1, x) * ip (pp φ (p, q)) (tens (φh t x_1) (φh t x)) = ∑ x ∈ range l_M, ∑ x_1 ∈ range l_M, ↑(sg k x_1 x) * (↑(HE t p x_1) * ↑(HE t q x)) -/ exact scg fun s hs => scg fun r hr => by rw [pp, ip_tens, HE_eq h hp hr, HE_eq h hq hs]
    rw [rc, φ_on.ip_gem _ (fh t ht).2.1.l2, Complex.re_sum, sq2, sum_product]
    --> ⊢ ∑ x ∈ range l_M, ∑ y ∈ range l_M, (σ (x, y) * (starRingEnd ℂ) (cc φ (H t) (x, y))).re = …
    simp +contextual only [c, σ, Complex.conj_ofReal, Complex.re_ofReal_mul, Complex.ofReal_re]
    --> ⊢ ∑ x ∈ range l_M, ∑ x_1 ∈ range l_M, sg k x x_1 * ∑ s ∈ range l_M, ∑ r ∈ range l_M, sg k r s * (HE t x r * HE t x_1 s) = …
    refine scg fun p _ => ?_; simp only [sum_mul_sum]; simp only [mul_sum]; rw [sum_comm]; refine scg fun s _ => ?_
    --> p : ℕ;  x✝¹ : p < l_M;  s : ℕ;  x✝ : s < l_M
    --> ⊢ ∑ x ∈ range l_M, ∑ i ∈ range l_M, sg k p x * (sg k i s * (HE t p i * HE t x s)) = if mu p s = tmu k then ∑ i ∈ range l_M, ∑ j ∈ range l_M, sg k p i * HE t i s * (HE t p j * sg k j s) else 0
    split_ifs with e
    --> e : mu p s = tmu k
    --> ⊢ ∑ x ∈ range l_M, ∑ i ∈ range l_M, sg k p x * (sg k i s * (HE t p i * HE t x s)) = ∑ i ∈ range l_M, ∑ j ∈ range l_M, sg k p i * HE t i s * (HE t p j * sg k j s)
    · exact scg fun _ _ => scg fun _ _ => by ring
    --> e : ¬mu p s = tmu k
    --> ⊢ ∑ x ∈ range l_M, ∑ i ∈ range l_M, sg k p x * (sg k i s * (HE t p i * HE t x s)) = 0
    · refine sum_eq_zero fun q _ => sum_eq_zero fun r _ => ?_
      --> q : ℕ;  x✝¹ : q ∈ range l_M;  r : ℕ;  x✝ : r ∈ range l_M
      --> ⊢ sg k p q * (sg k r s * (HE t p r * HE t q s)) = 0
      by_cases l : l_lab q = l_lab s
      --> l : l_lab q = l_lab s
      · rw [sg, if_neg (by rwa [mu, l]), zero_mul]
      --> l : ¬l_lab q = l_lab s
      · rw [HE.eq_1 t q, if_neg l]; /-> ⊢ sg k p q * (sg k r s * (HE t p r * 0)) = 0 -/ simp
  rw [ip_lin _ f2.1.l2 fun t ht => (fh t ht).2.1]
  --> ⊢ … - (ip (gem φ l_M σ) (Rk 2 k) - ∑ i ∈ range nT, ↑(tw i) * ip (gem φ l_M σ) (H i)).re = tres k
  simp +contextual only [Complex.sub_re, Complex.re_sum, Complex.re_ofReal_mul, b, rc (gem _ _ _) (Rk 2 k), a, tee_eq, tres]; ring
end H7.L
end

noncomputable section
namespace H7
open MeasureTheory Finset Filter Topology ComplexConjugate Real Numerics
lemma grid (f : ℕ → ℝ) {x} (n) (a : f 0 ≤ x) (b : x < f n) : ∃ i < n, f i ≤ x ∧ x < f (i+1) := by
  induction n with
  | zero => linarith
  | succ n ih =>
    rcases le_or_gt (f n) x with h | h
    · exact ⟨n, by omega, h, b⟩
    · obtain ⟨i, k, l⟩ := ih h; exact ⟨i, by omega, l⟩
lemma sle {n} {f g : ℕ → ℝ} (h : ∀ i < n, f i ≤ g i) : ∑ i ∈ range n, f i ≤ ∑ i ∈ range n, g i := sum_le_sum fun i hi => h i (mem_range.1 hi)
def ref (g : ℕ) (x : Space) : Space := pt (x 0) (sgy g * x 1) (sgz g * x 2)
@[simp] lemma ref0 (x) : ref 0 x = x := by apply ext3 <;> simp [ref, sgy, sgz]
lemma ref1 : ref 1 = my := by funext x; /-> x : Space  ⊢ ref 1 x = my x -/ apply ext3 <;> simp [ref, sgy, sgz, my]
lemma ref2 : ref 2 = rot 7 := by funext x; /-> x : Space  ⊢ ref 2 x = rot 7 x -/ apply ext3 <;> simp [ref, sgy, sgz, rot, show (2*7:Z14) = 0 from rfl, show (7*7:Z14) = 7 from rfl, ch_7]
lemma ref3 (x) : ref 3 x = rot 7 (my x) := by rw [← ref2]; /-> ⊢ ref 3 x = ref 2 (my x) -/ apply ext3 <;> simp [ref, sgy, sgz, my]
@[simp] lemma ref_ref (g x) : ref g (ref g x) = x := by unfold ref sgy sgz; /-> ⊢ pt ((pt (x.ofLp 0) ((if g % 2 = 0 then 1 else -1) * x.ofLp 1) ((if g / 2 = 0 then 1 else -1) * x.ofLp 2)).ofLp 0) ((if g % 2 = 0 then 1 else -1) * (pt (x.ofLp 0) ((if g % 2 = 0 then 1 else -1) * x.ofLp 1) ((if g / 2 = 0 then 1 else -1) * x.ofLp 2)).ofLp 1) ((if g / 2 = 0 then 1 else -1) * (pt (x.ofLp 0) ((if g % 2 = 0 then 1 else -1) * x.ofLp 1) ((if g / 2 = 0 then 1 else -1) * x.ofLp 2)).ofLp 2) = x -/ split_ifs <;> apply ext3 <;> simp
lemma iso_ref (g) : Iso (ref g) := ⟨sy_of _ 1 (ref_ref g) (by intros; apply ext3 <;> simp [ref] <;> ring) (by intros; apply ext3 <;> simp [ref] <;> ring), fun x y => by
  --> ⊢ ‖ref g x - ref g y‖ = ‖x - y‖
  rw [← sq_eq_sq₀ (norm_nonneg _) (norm_nonneg _), dsq, dsq]; unfold ref sgy sgz; split_ifs <;> simp <;> ring⟩
lemma ref_canon (x : Space) {g} (h : g < 4) : ref (canon (x 1) (x 2) g) x = ref g x ∧ canon (x 1) (x 2) g < 4 ∧ canon (x 1) (x 2) (canon (x 1) (x 2) g) = canon (x 1) (x 2) g := by
  by_cases a : x 1 = 0 <;> by_cases b : x 2 = 0 <;> interval_cases g <;> simp [canon, ref, a, b, sgy, sgz]
def OS (a : ℝ) (c x : Space) : ℝ := ∑ u : Z14, (gs a (rot u c) x + gs a (my (rot u c)) x)
lemma R14 (f : Z14 → ℝ) : ∑ u, f u = ∑ j ∈ range 7, (f (8*j) + f (8*j+7)) := by
  rw [scg (g := fun j => f (8*j%14 : ℕ) + f ((8*j+7)%14 : ℕ)) (by simp)]
  --> ⊢ ∑ u, f u = ∑ i ∈ range 7, (f ↑(8 * i % 14) + f ↑((8 * i + 7) % 14))
  simp only [sum_z, sum_range_succ, sum_range_zero, Nat.reduceMul, Nat.reduceAdd, Nat.reduceMod]; /-> ⊢ 0 + f ↑0 + f ↑1 + f ↑2 + f ↑3 + f ↑4 + f ↑5 + f ↑6 + f ↑7 + f ↑8 + f ↑9 + f ↑10 + f ↑11 + f ↑12 + f ↑13 = 0 + (f ↑0 + f ↑7) + (f ↑8 + f ↑1) + (f ↑2 + f ↑9) + (f ↑10 + f ↑3) + (f ↑4 + f ↑11) + (f ↑12 + f ↑5) + (f ↑6 + f ↑13) -/ abel
lemma OS_a (a c x) : OS a c x = ∑ g ∈ range 4, ∑ j ∈ range 7, gs a (rot (8*j) (ref g c)) x := by
  rw [OS, sum_add_distrib, ← Equiv.sum_comp (Equiv.neg _) fun u => gs a (my (rot u c)) x]
  --> ⊢ ∑ x_1, gs a (rot x_1 c) x + ∑ i, gs a (my (rot ((Equiv.neg Z14) i) c)) x = …
  simp only [R14, sum_range_succ _ 3, sum_range_succ _ 2, sum_range_succ _ 1, sum_range_one, ref0, ref1, ref2, ref3, rot_rot, my_rot, Equiv.neg_apply, neg_neg, sum_add_distrib]; /-> ⊢ ∑ x_1 ∈ range 7, gs a (rot (8 * ↑x_1) c) x + ∑ x_1 ∈ range 7, gs a (rot (8 * ↑x_1 + 7) c) x + (∑ x_1 ∈ range 7, gs a (rot (8 * ↑x_1) (my c)) x + ∑ x_1 ∈ range 7, gs a (rot (8 * ↑x_1 + 7) (my c)) x) = ∑ x_1 ∈ range 7, gs a (rot (8 * ↑x_1) c) x + ∑ x_1 ∈ range 7, gs a (rot (8 * ↑x_1) (my c)) x + ∑ x_1 ∈ range 7, gs a (rot (8 * ↑x_1 + 7) c) x + ∑ x_1 ∈ range 7, gs a (rot (8 * ↑x_1 + 7) (my c)) x -/ ring
lemma OS_b (a c x) : OS a c x = ∑ j ∈ range 7, ∑ g ∈ range 4, gs a (ref g (rot (8*j) c)) x := by
  rw [OS, R14]; refine scg fun j _ => ?_
  --> j : ℕ;  x✝ : j < 7
  --> ⊢ gs a (rot (8 * ↑j) c) x + gs a (my (rot (8 * ↑j) c)) x + (gs a (rot (8 * ↑j + 7) c) x + gs a (my (rot (8 * ↑j + 7) c)) x) = …
  simp only [sum_range_succ, sum_range_zero, ref0, ref1, ref2, ref3, add_comm _ (7:Z14), ← rot_rot, my_rot 7, show (-7:Z14) = 7 from rfl]; /-> ⊢ … + (gs a (rot 7 (rot (8 * ↑j) c)) x + gs a (rot 7 (my (rot (8 * ↑j) c))) x) = 0 + gs a (rot (8 * ↑j) c) x + gs a (my (rot (8 * ↑j) c)) x + gs a (rot 7 (rot (8 * ↑j) c)) x + gs a (rot 7 (my (rot (8 * ↑j) c))) x -/ ring
lemma OS_rot (a c u x) : OS a c (rot u x) = OS a c x := by
  simp only [OS, sum_add_distrib]; congr 1
  --> ⊢ ∑ x_1, gs a (rot x_1 c) (rot u x) = ∑ x_1, gs a (rot x_1 c) x
  · rw [← Equiv.sum_comp (Equiv.addLeft u)]; /-> ⊢ ∑ i, gs a (rot ((Equiv.addLeft u) i) c) (rot u x) = ∑ x_1, gs a (rot x_1 c) x -/ simp [← rot_rot, (iso_rot u).gs]
  --> ⊢ ∑ x_1, gs a (my (rot x_1 c)) (rot u x) = ∑ x_1, gs a (my (rot x_1 c)) x
  · rw [← Equiv.sum_comp (Equiv.addLeft (-u))]; /-> ⊢ ∑ i, gs a (my (rot ((Equiv.addLeft (-u)) i) c)) (rot u x) = ∑ x_1, gs a (my (rot x_1 c)) x -/ simp [← rot_rot, my_rot, (iso_rot u).gs]
lemma OS_my (a c x) : OS a c (my x) = OS a c x := sum_congr rfl fun u _ => by rw [iso_my.gs, ← iso_my.gs a _ (my x), my_my, add_comm]
def ocen (o : ℕ) : Space := pt (o0 o) (o1 o) (o2 o)
def opt (o j g : ℕ) : Space := rot (8*j) (ref g (ocen o))
lemma rot8 (j : Z14) : 2*(8*j) = 2*j ∧ 7*(8*j) = 0 := by revert j; /-> ⊢ ∀ (j : Z14), 2 * (8 * j) = 2 * j ∧ 7 * (8 * j) = 0 -/ decide
lemma op_eq (o j g) : op o j g 0 = opt o j g 0 ∧ op o j g 1 = opt o j g 1 ∧ op o j g 2 = opt o j g 2 := by simp [op, opt, rot, ref, ocen, rot8, cs_eq, sn_eq]
def Fb (w : ℕ) (x : Space) : ℝ := ∑ o ∈ range nO, ∑ g ∈ range 4, ∑ j ∈ range 7, ow w o g * gs (oa o) (opt o j g) x
lemma Fb_eq (w x) : Fb w x = ∑ o ∈ range nO, oc w o * OS (oa o) (ocen o) x := scg fun o _ => by
  --> ⊢ ∑ g ∈ range 4, ∑ j ∈ range 7, ow w o g * gs (oa o) (opt o j g) x = oc w o * OS (oa o) (ocen o) x
  simp only [← mul_sum, ow, om]; push_cast; simp only [sum_mul]; rw [sum_comm, OS_a, mul_sum]
  --> ⊢ ∑ y ∈ range 4, ∑ x_1 ∈ range 4, (if canon (o1 o) (o2 o) y = x_1 then 1 else 0) * oc w o * ∑ i ∈ range 7, gs (oa o) (opt o i x_1) x = ∑ i ∈ range 4, oc w o * ∑ j ∈ range 7, gs (oa o) (rot (8 * ↑j) (ref i (ocen o))) x
  refine scg fun g hg => ?_
  --> g : ℕ;  hg : g < 4
  --> ⊢ ∑ x_1 ∈ range 4, (if canon (o1 o) (o2 o) g = x_1 then 1 else 0) * oc w o * … = oc w o * ∑ j ∈ range 7, gs (oa o) (rot (8 * ↑j) (ref g (ocen o))) x
  obtain ⟨a, b, -⟩ := ref_canon (ocen o) hg
  --> a : ref (canon ((ocen o).ofLp 1) ((ocen o).ofLp 2) g) (ocen o) = ref g (ocen o)
  --> b : canon ((ocen o).ofLp 1) ((ocen o).ofLp 2) g < 4
  simp only [ite_mul, zero_mul, one_mul, sum_ite_eq, opt]; rw [← a]; /-> ⊢ (if canon (o1 o) (o2 o) g ∈ range 4 then oc w o * ∑ i ∈ range 7, gs (oa o) (rot (8 * ↑i) (ref (canon (o1 o) (o2 o) g) (ocen o))) x else 0) = oc w o * ∑ j ∈ range 7, gs (oa o) (rot (8 * ↑j) (ref (canon ((ocen o).ofLp 1) ((ocen o).ofLp 2) g) (ocen o))) x -/ exact if_pos (mem_range.2 b)
lemma near_le {a c t H l d : ℝ} (a0 : 0 ≤ a) (d0 : 0 ≤ d) (d1 : d ≤ H) (hl : l^2 ≤ 4*(a*t*H)) (nn : 0 ≤ t+l+a*d) :
    level a c t H (Numerics.slope a c t H) - Numerics.slope a c t H * l ≤ c * exp (-(t+l+a*d)) := by
  have s : |l| ≤ 2*√(a*t*H) := abs_le_of_sq_le_sq (by rw [mul_pow, sq_sqrt (by nlinarith [sq_nonneg l])]; linarith) (by positivity)
  simp only [level, Numerics.slope]; generalize 2*√(a*t*H) = S at *
  --> S : ℝ;  s : |l| ≤ S
  --> ⊢ (if 0 < c then (if if 0 < c then a * H < 0.5 else a * t * H < 0.5625001 then c * rexp (-t) else 0) * (1 - a * H) else if a * t * H < 0.5625001 then (if if 0 < c then a * H < 0.5 else a * t * H < 0.5625001 then c * rexp (-t) else 0) * (rexp S - S) else c * rexp (min 0 (S - t))) - (if if 0 < c then a * H < 0.5 else a * t * H < 0.5625001 then c * rexp (-t) else 0) * l ≤ c * rexp (-(t + l + a * d))
  obtain ⟨s1, s2⟩ := abs_le.1 s
  --> s1 : -S ≤ l;  s2 : l ≤ S
  have ad := mul_nonneg a0 d0
  --> ad : 0 ≤ a * d
  by_cases p : 0 < c <;> simp only [p, if_true, if_false] <;> split_ifs
  --> p : 0 < c;  h✝ : a * H < 0.5
  --> ⊢ c * rexp (-t) * (1 - a * H) - c * rexp (-t) * l ≤ c * rexp (-(t + l + a * d))
  · rw [show -(t+l+a*d) = -t+(-l-a*d) by ring, exp_add]; grw [← add_one_le_exp (-l-a*d), d1]; apply le_of_eq; /-> ⊢ c * rexp (-t) * (1 - a * H) - c * rexp (-t) * l = c * (rexp (-t) * (-l - a * H + 1)) -/ ring
  --> p : 0 < c;  h✝ : ¬a * H < 0.5  ⊢ 0 * (1 - a * H) - 0 * l ≤ c * rexp (-(t + l + a * d))
  · simp only [zero_mul, sub_zero]; /-> ⊢ 0 ≤ c * rexp (-(t + l + a * d)) -/ positivity
  --> p : ¬0 < c;  h✝ : a * t * H < 0.5625001
  --> ⊢ c * rexp (-t) * (rexp S - S) - c * rexp (-t) * l ≤ c * rexp (-(t + l + a * d))
  · rw [show c*exp (-t)*(exp S-S)-c*exp (-t)*l = c*(exp (-t)*(exp S-S-l)) by ring]; refine mul_le_mul_of_nonpos_left ?_ (not_lt.1 p)
    --> ⊢ rexp (-(t + l + a * d)) ≤ rexp (-t) * (rexp S - S - l)
    grw [show -(t+l+a*d) ≤ -t+-l by linarith, exp_add]; gcongr
    --> ⊢ rexp (-l) ≤ rexp S - S - l
    have m {u} (u0 : 0 ≤ u) (u1 : u ≤ S) : exp u-u ≤ exp S-S := by
      rw [show exp S = exp u*exp (S-u) by simp [← exp_add]]; /-> ⊢ rexp u - u ≤ rexp u * rexp (S - u) - S -/ nlinarith [add_one_le_exp (S-u), one_le_exp u0]
    rcases le_total 0 l with h | h
    --> h : 0 ≤ l
    · have := self_le_sinh_iff.2 h; rw [sinh_eq] at this; /-> this : l ≤ (rexp l - rexp (-l)) / 2 -/ linarith [m h s2]
    --> h : l ≤ 0
    · linarith [m (u := -l) (by linarith) (by linarith)]
  --> p : ¬0 < c;  h✝ : ¬a * t * H < 0.5625001
  --> ⊢ c * rexp (min 0 (S - t)) - 0 * l ≤ c * rexp (-(t + l + a * d))
  · rw [zero_mul, sub_zero]; refine mul_le_mul_of_nonpos_left (exp_le_exp.2 (le_min ?_ (by linarith))) (not_lt.1 p)
    --> ⊢ -(t + l + a * d) ≤ 0
    linarith
def rs (k : ℕ) (c x : Space) : ℝ := ∑ i ∈ range (RN k), RC k i * gs (RA k i) c x
def wc (c : ℕ) : Space := opt (c/7) (c%7) 0
variable [Fs]
lemma RA0 {k i} (h : i < RN k) (hk : k < 4 := by omega) : 0 ≤ RA k i := (fa19.2.2.2.2.1 k hk i h).1
lemma RC0 {k i} (h : i < RN k) (hk : k < 4 ∧ k ≠ 1 := by omega) : 0 ≤ RC k i := (fa19.2.2.2.2.1 k hk.1 i h).2.resolve_left hk.2
lemma rval_nn (k s) (hk : k < 4 ∧ k ≠ 1 := by omega) : 0 ≤ rval k s := sum_nonneg fun _ h => mul_nonneg (RC0 (mem_range.1 h) hk) (exp_pos _).le
lemma rval_le (k) {s t} (h : s ≤ t) (hk : k < 4 ∧ k ≠ 1 := by omega) : rval k t ≤ rval k s :=
  sle fun _ hi => mul_le_mul_of_nonneg_left (exp_le_exp.2 (by nlinarith [RA0 hi hk.1])) (RC0 hi hk)
lemma taylor (k) {s t d} (a : s ≤ t) (b : t-s ≤ d) (hk : k < 4 := by omega) : |rval k t - rval k s| ≤ rerr k s d := by
  have e : rval k t - rval k s = -((∑ i ∈ range (RN k), RC k i*RA k i*exp (-RA k i*s))*(t-s)) + ∑ i ∈ range (RN k), RC k i*exp (-RA k i*s)*(exp (-(RA k i*(t-s)))-1+RA k i*(t-s)) := by
    simp only [rval, sum_mul, ← sum_neg_distrib, ← sum_sub_distrib, ← sum_add_distrib]; refine scg fun i _ => ?_
    --> i : ℕ;  x✝ : i < RN k
    --> ⊢ RC k i * rexp (-RA k i * t) - RC k i * rexp (-RA k i * s) = -(… * (t - s)) + …
    rw [show -RA k i*t = -RA k i*s+-(RA k i*(t-s)) by ring, exp_add]; /-> ⊢ RC k i * (rexp (-RA k i * s) * rexp (-(RA k i * (t - s)))) - RC k i * rexp (-RA k i * s) = … -/ ring
  have p := sub_nonneg.2 a
  --> p : 0 ≤ t - s
  rw [e]; refine (abs_add_le _ _).trans (add_le_add ?_ ((abs_sum_le_sum_abs _ _).trans ?_))
  --> ⊢ |(-((∑ i ∈ range (RN k), RC k i * RA k i * rexp (-RA k i * s)) * (t - s)))| ≤ |∑ i ∈ range (RN k), RC k i * RA k i * rexp (-RA k i * s)| * d
  · rw [abs_neg, abs_mul, abs_of_nonneg p]; /-> ⊢ … * (t - s) ≤ |∑ i ∈ range (RN k), RC k i * RA k i * rexp (-RA k i * s)| * d -/ gcongr
  --> ⊢ ∑ i ∈ range (RN k), |RC k i * rexp (-RA k i * s) * (rexp (-(RA k i * (t - s))) - 1 + RA k i * (t - s))| ≤ (∑ i ∈ range (RN k), |RC k i| * RA k i ^ 2 * rexp (-RA k i * s)) * d ^ 2
  rw [sum_mul]; refine sle fun i hi => ?_
  --> i : ℕ;  hi : i < RN k
  --> ⊢ |RC k i * rexp (-RA k i * s) * (rexp (-(RA k i * (t - s))) - 1 + RA k i * (t - s))| ≤ |RC k i| * RA k i ^ 2 * rexp (-RA k i * s) * d ^ 2
  have r := RA0 hi hk
  --> r : 0 ≤ RA k i
  have T {u : ℝ} (h : 0 ≤ u) : |exp (-u)-1+u| ≤ u^2 := by
    rw [abs_of_nonneg (by linarith [add_one_le_exp (-u)])]
    --> ⊢ rexp (-u) - 1 + u ≤ u ^ 2
    have : exp (-u)*exp u = 1 := by simp [← exp_add]
    nlinarith [add_one_le_exp (-u), add_one_le_exp u, exp_pos (-u)]
  grw [abs_mul, abs_mul, abs_exp, T (mul_nonneg r p), b]; apply le_of_eq; /-> ⊢ |RC k i| * rexp (-RA k i * s) * (RA k i * d) ^ 2 = |RC k i| * RA k i ^ 2 * rexp (-RA k i * s) * d ^ 2 -/ ring
lemma radial {r : ℝ} (h : 0 < r) : 0 < rval 1 (r^2) ∧ (1-r*(vc+rval 0 (r^2)))^2 ≤ rval 1 (r^2) * (r^2*rval 2 (r^2)+rval 3 (r^2)-r) := by
  obtain ⟨-, -, -, v, -, z, m, p, f, G⟩ := fa19
  --> v : 0 ≤ vc;  z : rg 0 = 0;  m : 0 < rmax;  p : 0 < pfar
  --> f : max (vc + rval 0 (rmax ^ 2)) (1 / rmax) ^ 2 ≤ pfar * ((∑ i ∈ range (RN 2), if RA 2 i = 0 then RC 2 i else 0) - 1 / rmax)
  --> G : ∀ i < opar 0, rad (rg i) (rg (i + 1)) = 1
  have K {x P O P' O' : ℝ} (a : x^2 ≤ P*O) (p : 0 < P) (b : P ≤ P') (c : O ≤ O') : 0 < P' ∧ x^2 ≤ P'*O' :=
    ⟨by linarith, a.trans (mul_le_mul b c ((mul_nonneg_iff_of_pos_left p).1 ((sq_nonneg x).trans a)) (by linarith))⟩
  rcases lt_or_ge r rmax with l | l
  --> l : r < rmax
  · obtain ⟨i, hi, a, b⟩ := grid rg (opar 0) (z ▸ h.le) l
    --> i : ℕ;  hi : i < opar 0;  a : rg i ≤ r;  b : r < rg (i + 1)
    obtain ⟨a0, e, p, q⟩ := ite1.1 (G i hi)
    --> a0 : 0 ≤ rg i;  e : rerr 0 (rg i ^ 2) (rg (i + 1) ^ 2 - rg i ^ 2) ≤ vc + rval 0 (rg i ^ 2)
    --> p : 0 < rval 1 (rg i ^ 2) - rerr 1 (rg i ^ 2) (rg (i + 1) ^ 2 - rg i ^ 2)
    --> q : max ((1 - rg i * (vc + rval 0 (rg i ^ 2) - rerr 0 (rg i ^ 2) (rg (i + 1) ^ 2 - rg i ^ 2))) ^ 2) ((1 - rg (i + 1) * (vc + rval 0 (rg i ^ 2) + rerr 0 (rg i ^ 2) (rg (i + 1) ^ 2 - rg i ^ 2))) ^ 2) ≤ (rval 1 (rg i ^ 2) - rerr 1 (rg i ^ 2) (rg (i + 1) ^ 2 - rg i ^ 2)) * (rg i ^ 2 * rval 2 (rg (i + 1) ^ 2) + rval 3 (rg (i + 1) ^ 2) - rg (i + 1))
    generalize rg i = A at *; generalize rg (i+1) = B at *
    --> A : ℝ;  a : A ≤ r;  a0 : 0 ≤ A;  B : ℝ;  b : r < B
    --> e : rerr 0 (A ^ 2) (B ^ 2 - A ^ 2) ≤ vc + rval 0 (A ^ 2)
    --> p : 0 < rval 1 (A ^ 2) - rerr 1 (A ^ 2) (B ^ 2 - A ^ 2)
    --> q : max ((1 - A * (vc + rval 0 (A ^ 2) - rerr 0 (A ^ 2) (B ^ 2 - A ^ 2))) ^ 2) ((1 - B * (vc + rval 0 (A ^ 2) + rerr 0 (A ^ 2) (B ^ 2 - A ^ 2))) ^ 2) ≤ (rval 1 (A ^ 2) - rerr 1 (A ^ 2) (B ^ 2 - A ^ 2)) * (A ^ 2 * rval 2 (B ^ 2) + rval 3 (B ^ 2) - B)
    have s1 : A^2 ≤ r^2 := by gcongr
    have s2 : r^2 ≤ B^2 := by gcongr
    have t0 := abs_le.1 (taylor 0 s1 (sub_le_sub_right s2 _)); have t1 := abs_le.1 (taylor 1 s1 (sub_le_sub_right s2 _))
    --> t0 : -rerr 0 (A ^ 2) (B ^ 2 - A ^ 2) ≤ rval 0 (r ^ 2) - rval 0 (A ^ 2) ∧ rval 0 (r ^ 2) - rval 0 (A ^ 2) ≤ rerr 0 (A ^ 2) (B ^ 2 - A ^ 2)
    --> t1 : -rerr 1 (A ^ 2) (B ^ 2 - A ^ 2) ≤ rval 1 (r ^ 2) - rval 1 (A ^ 2) ∧ rval 1 (r ^ 2) - rval 1 (A ^ 2) ≤ rerr 1 (A ^ 2) (B ^ 2 - A ^ 2)
    refine K (le_trans ?_ q) p (by linarith) (by linarith [rval_le 3 s2, mul_le_mul s1 (rval_le 2 s2) (rval_nn 2 _) (sq_nonneg r)])
    --> ⊢ (1 - r * (vc + rval 0 (r ^ 2))) ^ 2 ≤ max ((1 - A * (vc + rval 0 (A ^ 2) - rerr 0 (A ^ 2) (B ^ 2 - A ^ 2))) ^ 2) ((1 - B * (vc + rval 0 (A ^ 2) + rerr 0 (A ^ 2) (B ^ 2 - A ^ 2))) ^ 2)
    have u1 := mul_le_mul a (show vc+rval 0 (A^2)-rerr 0 (A^2) (B^2-A^2) ≤ vc+rval 0 (r^2) by linarith) (by linarith) h.le
    --> u1 : A * (vc + rval 0 (A ^ 2) - rerr 0 (A ^ 2) (B ^ 2 - A ^ 2)) ≤ r * (vc + rval 0 (r ^ 2))
    have u2 := mul_le_mul b.le (show vc+rval 0 (r^2) ≤ vc+rval 0 (A^2)+rerr 0 (A^2) (B^2-A^2) by linarith) (by linarith) (by linarith)
    --> u2 : r * (vc + rval 0 (r ^ 2)) ≤ B * (vc + rval 0 (A ^ 2) + rerr 0 (A ^ 2) (B ^ 2 - A ^ 2))
    rcases le_total 0 (1-r*(vc+rval 0 (r^2))) with k | k
    --> k : 0 ≤ 1 - r * (vc + rval 0 (r ^ 2))
    · exact le_max_of_le_left (pow_le_pow_left₀ k (by linarith) 2)
    --> k : 1 - r * (vc + rval 0 (r ^ 2)) ≤ 0
    · refine le_max_of_le_right ?_; rw [← neg_sq, ← neg_sq (1-B*_)]; /-> ⊢ (-(1 - r * (vc + rval 0 (r ^ 2)))) ^ 2 ≤ (-…) ^ 2 -/ exact pow_le_pow_left₀ (by linarith) (by linarith) 2
  --> l : rmax ≤ r
  · have s : rmax^2 ≤ r^2 := by gcongr
    have i : 1/r ≤ 1/rmax := by gcongr
    have i0 : 0 < 1/r := by positivity
    have b : (∑ i ∈ range (RN 2), if RA 2 i = 0 then RC 2 i else 0) ≤ rval 2 (r^2) := sle fun i hi => by
      --> i : ℕ;  hi : i < RN 2  ⊢ (if RA 2 i = 0 then RC 2 i else 0) ≤ RC 2 i * rexp (-RA 2 i * r ^ 2)
      split_ifs with k; simp [k]; have := RC0 hi; /-> k : ¬RA 2 i = 0;  this : 0 ≤ RC 2 i  ⊢ 0 ≤ RC 2 i * rexp (-RA 2 i * r ^ 2) -/ positivity
    have := K (x := 1/r-(vc+rval 0 (r^2))) (P' := rval 1 (r^2)) (O' := rval 2 (r^2)-1/r) (le_trans (sq_le_sq' (by linarith [rval_le 0 s, le_max_left (vc+rval 0 (rmax^2)) (1/rmax)])
      (by linarith [rval_nn 0 (r^2), le_max_right (vc+rval 0 (rmax^2)) (1/rmax)])) f) p (sle fun i hi => by
        --> i : ℕ;  hi : i < RN 1
        --> ⊢ (if RA 1 i = 0 then RC 1 i else min (RC 1 i) 0 * rexp (-RA 1 i * rmax ^ 2)) ≤ RC 1 i * rexp (-RA 1 i * r ^ 2)
        split_ifs with k; /-> k : RA 1 i = 0  ⊢ RC 1 i ≤ RC 1 i * rexp (-RA 1 i * r ^ 2) -/ simp [k]
        --> k : ¬RA 1 i = 0  ⊢ min (RC 1 i) 0 * rexp (-RA 1 i * rmax ^ 2) ≤ RC 1 i * rexp (-RA 1 i * r ^ 2)
        exact (mul_le_mul_of_nonpos_left (exp_le_exp.2 (by nlinarith only [RA0 hi, s])) (min_le_right _ _)).trans (mul_le_mul_of_nonneg_right (min_le_left _ _) (exp_pos _).le)) (by linarith)
    --> this : 0 < rval 1 (r ^ 2) ∧ (1 / r - (vc + rval 0 (r ^ 2))) ^ 2 ≤ rval 1 (r ^ 2) * (rval 2 (r ^ 2) - 1 / r)
    refine K (O := r^2*rval 2 (r^2)-r) ?_ this.1 le_rfl (by linarith [rval_nn 3 (r^2)])
    --> ⊢ (1 - r * (vc + rval 0 (r ^ 2))) ^ 2 ≤ rval 1 (r ^ 2) * (r ^ 2 * rval 2 (r ^ 2) - r)
    refine le_of_eq_of_le ?_ ((mul_le_mul_of_nonneg_left this.2 (sq_nonneg r)).trans_eq ?_) <;> field_simp
lemma box_le {w} (hw : w < 2) (X x : Space) {hx hy hz} (b0 : |x 0-X 0| ≤ hx) (b1 : |x 1-X 1| ≤ hy) (b2 : |x 2-X 2| ≤ hz) : Numerics.box w (X 0) (X 1) (X 2) hx hy hz ≤ Fb w x := by
  obtain ⟨-, e0, -, -, -, -, O, -⟩ := fa20
  --> e0 : 0 ≤ eta
  --> O : ∀ w < 2, ∀ o < nO, ∀ g < 4, 0 ≤ oa o ∧ 0 ≤ orad w o ∧ (oz o = 1 ∨ |ow w o g| * rexp (-oa o * orad w o ^ 2) ≤ eta)
  unfold Numerics.box; extract_lets H h rr ds far near sl grad
  --> H h : ℝ;  rr : ℕ → ℝ;  ds : ℕ → ℕ → ℕ → ℝ;  far : ℕ → ℕ → ℕ;  near : ℕ → ℕ → ℕ → ℕ
  --> sl : ℕ → ℕ → ℕ → ℝ;  grad : ℕ → ℝ → ℝ
  --> ⊢ (∑ o ∈ range nO, ∑ g ∈ range 4, if far o g = 1 then 0 else ∑ j ∈ range 7, if near o j g = 0 then 0 else level (oa o) (ow w o g) (oa o * ds o j g) H (sl o j g)) - 2 * (|grad 0 (X.ofLp 0)| * hx + |grad 1 (X.ofLp 1)| * hy + |grad 2 (X.ofLp 2)| * hz) - 28 * ↑nO * eta ≤ Fb w x
  have D (o j g) : ds o j g = ‖X-opt o j g‖^2 := by simp only [ds, op_eq, n3_eq]
  have dH : ‖x-X‖^2 ≤ H := by
    simp only [H, n3, dsq, ← sq]; rw [← sq_abs (x 0-_), ← sq_abs (x 1-_), ← sq_abs (x 2-_)]; /-> ⊢ |x.ofLp 0 - X.ofLp 0| ^ 2 + |x.ofLp 1 - X.ofLp 1| ^ 2 + |x.ofLp 2 - X.ofLp 2| ^ 2 ≤ hx ^ 2 + hy ^ 2 + hz ^ 2 -/ gcongr
  have dh : ‖x-X‖ ≤ h := le_sqrt_of_sq_le dH
  have A {d b : ℝ} (k : |d| ≤ b) (g) : g*d ≤ |g| *b := by grw [← k, ← abs_mul]; /-> ⊢ g * d ≤ |g * d| -/ exact le_abs_self _
  have I (o g) (f : ℕ → ℝ) : (if far o g = 1 then 0 else ∑ j ∈ range 7, if near o j g = 0 then 0 else f j) = ∑ j ∈ range 7, if near o j g = 0 then 0 else f j := by
    by_cases k : far o g = 1
    --> k : far o g = 1
    · simp only [near, k, true_or, if_true, sum_const_zero]
    --> k : ¬far o g = 1
    · exact if_neg k
  have : ∑ o ∈ range nO, ∑ g ∈ range 4, ∑ j ∈ range 7, (if near o j g = 0 then 0 else level (oa o) (ow w o g) (oa o*ds o j g) H (sl o j g)) -
      2*(grad 0 (X 0)*(x 0-X 0)+grad 1 (X 1)*(x 1-X 1)+grad 2 (X 2)*(x 2-X 2)) - ∑ o ∈ range nO, ∑ g ∈ range 4, ∑ j ∈ range 7, eta ≤ Fb w x := by
    simp only [grad, I, sum_mul, ← sum_add_distrib, mul_sum, ← sum_sub_distrib]
    refine sle fun o ho => sle fun g hg => sle fun j _ => ?_
    --> o : ℕ;  ho : o < nO;  g : ℕ;  hg : g < 4;  j : ℕ;  x✝ : j < 7
    --> ⊢ (if near o j g = 0 then 0 else …) - 2 * ((if near o j g = 0 then 0 else sl o j g * oa o * (X.ofLp 0 - op o j g 0)) * (x.ofLp 0 - X.ofLp 0) + (if near o j g = 0 then 0 else sl o j g * oa o * (X.ofLp 1 - op o j g 1)) * (x.ofLp 1 - X.ofLp 1) + (if near o j g = 0 then 0 else sl o j g * oa o * (X.ofLp 2 - op o j g 2)) * (x.ofLp 2 - X.ofLp 2)) - eta ≤ ow w o g * gs (oa o) (opt o j g) x
    obtain ⟨a0, r0, k⟩ := O w hw o ho g hg
    --> a0 : 0 ≤ oa o;  r0 : 0 ≤ orad w o;  k : oz o = 1 ∨ |ow w o g| * rexp (-oa o * orad w o ^ 2) ≤ eta
    by_cases n : near o j g = 0 <;> simp only [n, if_true, if_false]
    --> n : near o j g = 0
    --> ⊢ 0 - 2 * (0 * (x.ofLp 0 - X.ofLp 0) + 0 * (x.ofLp 1 - X.ofLp 1) + 0 * (x.ofLp 2 - X.ofLp 2)) - eta ≤ ow w o g * gs (oa o) (opt o j g) x
    · have : om o g = 0 ∨ oz o = 0 ∧ rr o < ‖X-opt o j g‖ := by
        have c (k) : |X k-opt o j g k| ≤ ‖X-opt o j g‖ := PiLp.norm_apply_le (X-opt o j g) k
        simp only [near, far, ite_eq_left_iff, one_ne_zero, zero_ne_one, imp_false, not_not, show op o 0 g 2 = op o j g 2 by simp [op], D, ← sq] at n
        --> n : (om o g = 0 ∨ oz o = 0 ∧ rr o < |X.ofLp 2 - op o j g 2|) ∨ oz o = 0 ∧ (rr o < |X.ofLp 0 - op o j g 0| ∨ rr o ^ 2 < ‖X - opt o j g‖ ^ 2)
        simp only [op_eq] at n
        --> n : (om o g = 0 ∨ oz o = 0 ∧ rr o < |X.ofLp 2 - (opt o j g).ofLp 2|) ∨ oz o = 0 ∧ (rr o < |X.ofLp 0 - (opt o j g).ofLp 0| ∨ rr o ^ 2 < ‖X - opt o j g‖ ^ 2)
        rcases n with (n | ⟨z, n⟩) | ⟨z, n | n⟩
        --> n : om o g = 0
        exacts [.inl n, .inr ⟨z, n.trans_le (c 2)⟩, .inr ⟨z, n.trans_le (c 0)⟩, .inr ⟨z, lt_of_pow_lt_pow_left₀ 2 (norm_nonneg _) n⟩]
      rcases this with z | ⟨z, l⟩
      --> z : om o g = 0
      · simpa [ow, z] using e0
      --> z : oz o = 0;  l : rr o < ‖X - opt o j g‖
      have l : orad w o ≤ ‖x-opt o j g‖ := by have := norm_sub_le_norm_sub_add_norm_sub X x (opt o j g); rw [norm_sub_rev X x] at this; simp only [rr] at l; /-> l : orad w o + h < ‖X - opt o j g‖;  this : ‖X - opt o j g‖ ≤ ‖x - X‖ + ‖x - opt o j g‖ -/ linarith
      have : |ow w o g| * gs (oa o) (opt o j g) x ≤ eta := le_trans (by simp only [gs, neg_mul]; gcongr) (k.resolve_left (by omega))
      nlinarith only [this, neg_abs_le (ow w o g), gs_pos (oa o) (opt o j g) x]
    --> n : ¬near o j g = 0
    --> ⊢ … - 2 * (… * (x.ofLp 0 - X.ofLp 0) + … * (x.ofLp 1 - X.ofLp 1) + … * (x.ofLp 2 - X.ofLp 2)) - eta ≤ ow w o g * gs (oa o) (opt o j g) x
    · simp only [show sl o j g = _ from if_neg n, D, op_eq]; generalize opt o j g = c
      --> c : Space  ⊢ (long)
      have e : oa o*‖X-c‖^2+2*oa o*inner ℝ (X-c) (x-X)+oa o*‖x-X‖^2 = oa o*‖x-c‖^2 := by simp [dsq, PiLp.inner_apply, Fin.sum_univ_three]; ring
      have := near_le (c := ow w o g) (t := oa o*‖X-c‖^2) (l := 2*oa o*inner ℝ (X-c) (x-X)) a0 (sq_nonneg _) dH
        (by rw [mul_pow, ← sq_abs (inner ℝ _ _)]; grw [abs_real_inner_le_norm, ← dH]; apply le_of_eq; ring) (by rw [e]; /-> ⊢ 0 ≤ oa o * ‖x - c‖ ^ 2 -/ positivity)
      --> this : level (oa o) (ow w o g) (oa o * ‖X - c‖ ^ 2) H (Numerics.slope (oa o) (ow w o g) (oa o * ‖X - c‖ ^ 2) H) - Numerics.slope (oa o) (ow w o g) (oa o * ‖X - c‖ ^ 2) H * (2 * oa o * inner ℝ (X - c) (x - X)) ≤ ow w o g * rexp (-(oa o * ‖X - c‖ ^ 2 + 2 * oa o * inner ℝ (X - c) (x - X) + oa o * ‖x - X‖ ^ 2))
      --> ⊢ (long)
      rw [e] at this; simp [gs, PiLp.inner_apply, Fin.sum_univ_three] at this ⊢; /-> this : … ≤ ow w o g * rexp (-(oa o * ‖x - c‖ ^ 2)) + … * (2 * oa o * ((x.ofLp 0 - X.ofLp 0) * (X.ofLp 0 - c.ofLp 0) + (x.ofLp 1 - X.ofLp 1) * (X.ofLp 1 - c.ofLp 1) + (x.ofLp 2 - X.ofLp 2) * (X.ofLp 2 - c.ofLp 2)))  ⊢ (long) -/ linarith
  simp only [I, sum_const, card_range, nsmul_eq_mul] at this ⊢; push_cast at this
  --> this : … - ↑nO * (4 * (7 * eta)) ≤ Fb w x
  --> ⊢ (∑ x ∈ range nO, ∑ x_1 ∈ range 4, ∑ j ∈ range 7, if near x j x_1 = 0 then 0 else level (oa x) (ow w x x_1) (oa x * ds x j x_1) H (sl x j x_1)) - … - 28 * ↑nO * eta ≤ Fb w x
  linarith [A b0 (grad 0 (X 0)), A b1 (grad 1 (X 1)), A b2 (grad 2 (X 2))]
lemma bis_ok {w} (hw : w < 2) (x : Space) (W : x 1*sn 2 ≤ x 0*(1-cs 2)) (k) : ∀ X Y Z hx hy hz, bis w k X Y Z hx hy hz = 1 →
    |x 0-X| ≤ hx → |x 1-Y| ≤ hy → |x 2-Z| ≤ hz → 0 ≤ (if w = 0 then cinf else theta) + Fb w x := by
  induction k using Nat.strong_induction_on with | _ k ih
  --> ih : ∀ m < k, ∀ (X Y Z hx hy hz : ℝ), bis w m X Y Z hx hy hz = 1 → |x.ofLp 0 - X| ≤ hx → |x.ofLp 1 - Y| ≤ hy → |x.ofLp 2 - Z| ≤ hz → 0 ≤ (if w = 0 then cinf else theta) + Fb w x
  intro X Y Z hx hy hz h a b c
  --> X Y Z hx hy hz : ℝ;  h : bis w k X Y Z hx hy hz = 1;  a : |x.ofLp 0 - X| ≤ hx
  --> b : |x.ofLp 1 - Y| ≤ hy;  c : |x.ofLp 2 - Z| ≤ hz
  have S {u X h : ℝ} (a : |u-X| ≤ h) : |u-(X-h/2)| ≤ h/2 ∨ |u-(X+h/2)| ≤ h/2 := by
    simp only [abs_le] at a ⊢; /-> a : -h ≤ u - X ∧ u - X ≤ h  ⊢ -(h / 2) ≤ u - (X - h / 2) ∧ u - (X - h / 2) ≤ h / 2 ∨ -(h / 2) ≤ u - (X + h / 2) ∧ u - (X + h / 2) ≤ h / 2 -/ exact (le_total u X).imp (fun _ => ⟨by linarith, by linarith⟩) fun _ => ⟨by linarith, by linarith⟩
  rw [bis] at h; generalize (if w = 0 then cinf else theta) = c0 at *
  --> c0 : ℝ
  --> ih : ∀ m < k, ∀ (X Y Z hx hy hz : ℝ), bis w m X Y Z hx hy hz = 1 → |x.ofLp 0 - X| ≤ hx → |x.ofLp 1 - Y| ≤ hy → |x.ofLp 2 - Z| ≤ hz → 0 ≤ c0 + Fb w x
  --> ⊢ 0 ≤ c0 + Fb w x
  split_ifs at h with p
  --> p : (X + hx) * (1 - cs 2) < (Y - hy) * sn 2 ∨ 0 ≤ c0 + Numerics.box w X Y Z hx hy hz;  h : 1 = 1
  · rcases p with p | p
    --> p : (X + hx) * (1 - cs 2) < (Y - hy) * sn 2
    · nlinarith only [p, W, (abs_le.1 a).2, (abs_le.1 b).1, fa20.2.2.1, fa20.2.2.2.1]
    --> p : 0 ≤ c0 + Numerics.box w X Y Z hx hy hz
    · exact p.trans (add_le_add le_rfl (box_le hw (pt X Y Z) x a b c))
  --> p : ¬((X + hx) * (1 - cs 2) < (Y - hy) * sn 2 ∨ 0 ≤ c0 + Numerics.box w X Y Z hx hy hz);  h✝¹ : ¬k = 0
  --> h✝ : k % 3 = 0
  --> h : bis w (k - 1) (X - hx / 2) Y Z (hx / 2) hy hz * bis w (k - 1) (X + hx / 2) Y Z (hx / 2) hy hz = 1
  all_goals obtain ⟨u, v⟩ := mul_eq_one.1 h; replace u := ih _ (by omega) _ _ _ _ _ _ u; replace v := ih _ (by omega) _ _ _ _ _ _ v
  --> u : |x.ofLp 0 - (X - hx / 2)| ≤ hx / 2 → |x.ofLp 1 - Y| ≤ hy → |x.ofLp 2 - Z| ≤ hz → 0 ≤ c0 + Fb w x
  --> v : |x.ofLp 0 - (X + hx / 2)| ≤ hx / 2 → |x.ofLp 1 - Y| ≤ hy → |x.ofLp 2 - Z| ≤ hz → 0 ≤ c0 + Fb w x
  exacts [(S a).elim (u · b c) (v · b c), (S b).elim (u a · c) (v a · c), (S c).elim (u a b) (v a b)]
lemma Fb_nn {w} (hw : w < 2) (x) : 0 ≤ (if w = 0 then cinf else theta) + Fb w x := by
  obtain ⟨-, -, s0, c1, -, -, O, B⟩ := fa20
  --> s0 : 0 < sn 2;  c1 : cs 2 < 1
  --> O : ∀ w < 2, ∀ o < nO, ∀ g < 4, 0 ≤ oa o ∧ 0 ≤ orad w o ∧ (oz o = 1 ∨ |ow w o g| * rexp (-oa o * orad w o ^ 2) ≤ eta)
  --> B : ∀ w < 2, 0 ≤ (if w = 0 then cinf else theta) + ∑ o ∈ range nO, ∑ g ∈ range 4, ∑ j ∈ range 7, min (ow w o g) 0 * rexp (-oa o * max 0 (16 - max (op o j g 0) (max (op o j g 1) (op o j g 2))) ^ 2) ∧ ∀ i < 4096, bis w 36 (↑(i / 16 % 16) + 0.5) (↑(i % 16) + 0.5) (↑(i / 256) + 0.5) 0.5 0.5 0.5 = 1
  obtain ⟨y, e, y1, y2, W⟩ : ∃ y : Space, Fb w x = Fb w y ∧ 0 ≤ y 1 ∧ 0 ≤ y 2 ∧ y 1*sn 2 ≤ y 0*(1-cs 2) := by
    obtain ⟨u, hu⟩ := Finite.exists_max fun u => rot u x 0
    --> u : Z14;  hu : ∀ (x_1 : Z14), (rot x_1 x).ofLp 0 ≤ (rot u x).ofLp 0
    have a := hu (1+u); have b := hu (-1+u)
    --> a : (rot (1 + u) x).ofLp 0 ≤ (rot u x).ofLp 0;  b : (rot (-1 + u) x).ofLp 0 ≤ (rot u x).ofLp 0
    rw [← rot_rot] at a b; rw [show Fb w x = Fb w (rot u x) by simp only [Fb_eq, OS_rot]]
    --> a : (rot 1 (rot u x)).ofLp 0 ≤ (rot u x).ofLp 0;  b : (rot (-1) (rot u x)).ofLp 0 ≤ (rot u x).ofLp 0
    --> ⊢ ∃ y, Fb w (rot u x) = Fb w y ∧ 0 ≤ y.ofLp 1 ∧ 0 ≤ y.ofLp 2 ∧ y.ofLp 1 * sn 2 ≤ y.ofLp 0 * (1 - cs 2)
    generalize rot u x = y at a b
    --> y : Space;  a : (rot 1 y).ofLp 0 ≤ y.ofLp 0;  b : (rot (-1) y).ofLp 0 ≤ y.ofLp 0
    --> ⊢ ∃ y_1, Fb w y = Fb w y_1 ∧ 0 ≤ y_1.ofLp 1 ∧ 0 ≤ y_1.ofLp 2 ∧ y_1.ofLp 1 * sn 2 ≤ y_1.ofLp 0 * (1 - cs 2)
    have R (g) (h : g < 4) : Fb w y = Fb w (ref g y) := by interval_cases g <;> simp only [Fb_eq, OS_rot, OS_my, ref0, ref1, ref2, ref3]
    simp [rot, ch_neg] at a b
    --> a : y.ofLp 0 * (ch 2).re ≤ y.ofLp 0 + y.ofLp 1 * (ch 2).im
    --> b : y.ofLp 0 * (ch 2).re + y.ofLp 1 * (ch 2).im ≤ y.ofLp 0
    rcases le_total 0 (y 1) with p | p <;> rcases le_total 0 (y 2) with q | q <;> [refine ⟨_, R 0 (by simp), ?_⟩; refine ⟨_, R 2 (by simp), ?_⟩; refine ⟨_, R 1 (by simp), ?_⟩; refine ⟨_, R 3 (by simp), ?_⟩]
    --> p : 0 ≤ y.ofLp 1;  q : 0 ≤ y.ofLp 2
    --> ⊢ 0 ≤ (ref 0 y).ofLp 1 ∧ 0 ≤ (ref 0 y).ofLp 2 ∧ (ref 0 y).ofLp 1 * sn 2 ≤ (ref 0 y).ofLp 0 * (1 - cs 2)
    all_goals simp [ref, sgy, sgz, p, q, cs_eq, sn_eq]; linarith
  rw [e]
  --> ⊢ 0 ≤ (if w = 0 then cinf else theta) + Fb w y
  have y0 : 0 ≤ y 0 := by nlinarith only [W, y1, s0, c1]
  by_cases h : ∀ k, y k < 16
  --> h : ∀ (k : Fin 3), y.ofLp k < 16
  · have F {k} (p : 0 ≤ y k) : ∃ n : ℕ, n < 16 ∧ |y k-(n+0.5)| ≤ 0.5 :=
      ⟨⌊y k⌋₊, (Nat.floor_lt p).2 (h k), abs_le.2 ⟨by linarith [Nat.floor_le p], by linarith [Nat.lt_floor_add_one (y k)]⟩⟩
    obtain ⟨a, a1, a2⟩ := F y0; obtain ⟨b, b1, b2⟩ := F y1; obtain ⟨c, c1, c2⟩ := F y2
    --> a : ℕ;  a1 : a < 16;  a2 : |y.ofLp 0 - (↑a + 0.5)| ≤ 0.5;  b : ℕ;  b1 : b < 16
    --> b2 : |y.ofLp 1 - (↑b + 0.5)| ≤ 0.5;  c : ℕ;  c1 : c < 16;  c2 : |y.ofLp 2 - (↑c + 0.5)| ≤ 0.5
    have := (B w hw).2 (c*256+a*16+b) (by omega)
    --> this : bis w 36 (↑((c * 256 + a * 16 + b) / 16 % 16) + 0.5) (↑((c * 256 + a * 16 + b) % 16) + 0.5) (↑((c * 256 + a * 16 + b) / 256) + 0.5) 0.5 0.5 0.5 = 1
    rw [show (c*256+a*16+b)/16%16 = a by omega, show (c*256+a*16+b)%16 = b by omega, show (c*256+a*16+b)/256 = c by omega] at this
    --> this : bis w 36 (↑a + 0.5) (↑b + 0.5) (↑c + 0.5) 0.5 0.5 0.5 = 1
    exact bis_ok hw y W _ _ _ _ _ _ _ this a2 b2 c2
  --> h : ¬∀ (k : Fin 3), y.ofLp k < 16
  push Not at h; obtain ⟨k, h⟩ := h
  --> k : Fin 3;  h : 16 ≤ y.ofLp k
  refine (B w hw).1.trans (add_le_add le_rfl (sle fun o ho => sle fun g hg => sle fun j _ => ?_))
  --> o : ℕ;  ho : o < nO;  g : ℕ;  hg : g < 4;  j : ℕ;  x✝ : j < 7
  --> ⊢ min (ow w o g) 0 * rexp (-oa o * max 0 (16 - max (op o j g 0) (max (op o j g 1) (op o j g 2))) ^ 2) ≤ ow w o g * gs (oa o) (opt o j g) y
  refine (mul_le_mul_of_nonpos_left ?_ (min_le_right _ _)).trans (mul_le_mul_of_nonneg_right (min_le_left _ _) (gs_pos ..).le)
  --> ⊢ gs (oa o) (opt o j g) y ≤ rexp (-oa o * max 0 (16 - max (op o j g 0) (max (op o j g 1) (op o j g 2))) ^ 2)
  have := (O w hw o ho g hg).1
  --> this : 0 ≤ oa o
  simp only [gs, neg_mul, op_eq]; generalize opt o j g = c; gcongr
  --> c : Space  ⊢ max 0 (16 - max (c.ofLp 0) (max (c.ofLp 1) (c.ofLp 2))) ≤ ‖y - c‖
  have a : y k-c k ≤ ‖y-c‖ := (le_abs_self _).trans (PiLp.norm_apply_le (y-c) k)
  have b : c k ≤ max (c 0) (max (c 1) (c 2)) := by fin_cases k <;> simp
  exact max_le (norm_nonneg _) (by linarith)
lemma nuc_le {a} (h : 0 ≤ a) (x) : ∑ A ∈ range 7, gs a (nuc A) x ≤ shc a * OS (sha a) (pt Rid 0 0) x := by
  obtain ⟨s0, -, -, -, N, -⟩ := fa20
  --> s0 : 0 < shift
  --> N : ∀ A < 7, n3 (nx A - Rid * cs (2 * ((A + 1) % 7) % 14)) (ny A - Rid * sn (2 * ((A + 1) % 7) % 14)) 0 ≤ shift ^ 2
  refine (sle (g := fun A => exp (shift*√a) * gs (sha a) (rot (8*((A+1)%7:ℕ)) (pt Rid 0 0)) x) fun A hA => ?_).trans_eq ?_
  --> A : ℕ;  hA : A < 7
  --> ⊢ gs a (nuc A) x ≤ rexp (shift * √a) * gs (sha a) (rot (8 * ↑((A + 1) % 7)) (pt Rid 0 0)) x
  · have n := N A hA; generalize (A+1)%7 = j at *
    --> j : ℕ;  n : n3 (nx A - Rid * cs (2 * j % 14)) (ny A - Rid * sn (2 * j % 14)) 0 ≤ shift ^ 2
    --> ⊢ gs a (nuc A) x ≤ rexp (shift * √a) * gs (sha a) (rot (8 * ↑j) (pt Rid 0 0)) x
    have d : ‖nuc A-rot (8*j) (pt Rid 0 0)‖ ≤ shift := le_of_sq_le_sq (by rw [← n3_eq, nuc_eq hA]; simpa [rot, rot8, cs_eq, sn_eq] using n) s0.le
    generalize rot _ _ = c at d ⊢
    --> c : Space;  d : ‖nuc A - c‖ ≤ shift  ⊢ gs a (nuc A) x ≤ rexp (shift * √a) * gs (sha a) c x
    have t := mul_le_mul_of_nonneg_left ((norm_sub_le_norm_sub_add_norm_sub x (nuc A) c).trans (add_le_add le_rfl d)) (sqrt_nonneg a)
    --> t : √a * ‖x - c‖ ≤ √a * (‖x - nuc A‖ + shift)
    have K {p q s : ℝ} (p0 : 0 ≤ p) (s0 : 0 ≤ s) (h : p ≤ q+s) : p^2-q^2 ≤ s+s*p^2 := by nlinarith [sq_nonneg (p-q), mul_nonneg s0 (sq_nonneg (p-1))]
    rw [mul_add] at t
    --> t : √a * ‖x - c‖ ≤ √a * ‖x - nuc A‖ + √a * shift
    have := K (by positivity) (by positivity) t
    --> this : (√a * ‖x - c‖) ^ 2 - (√a * ‖x - nuc A‖) ^ 2 ≤ √a * shift + √a * shift * (√a * ‖x - c‖) ^ 2
    simp only [mul_pow, sq_sqrt h] at this
    --> this : a * ‖x - c‖ ^ 2 - a * ‖x - nuc A‖ ^ 2 ≤ √a * shift + √a * shift * (a * ‖x - c‖ ^ 2)
    simp only [gs, ← exp_add, sha]; gcongr 1; /-> ⊢ -a * ‖x - nuc A‖ ^ 2 ≤ shift * √a + -(a * (1 - shift * √a)) * ‖x - c‖ ^ 2 -/ linarith
  --> ⊢ ∑ i ∈ range 7, rexp (shift * √a) * gs (sha a) (rot (8 * ↑((i + 1) % 7)) (pt Rid 0 0)) x = shc a * OS (sha a) (pt Rid 0 0) x
  · simp only [OS_a, ref, pt0, pt1, pt2, mul_zero, sum_range_succ, sum_range_zero, shc, Nat.reduceAdd, Nat.reduceMod]; ring
lemma sum7 (n) (f : ℕ → ℕ → ℝ) : ∑ c ∈ range (7*n), f (c/7) (c%7) = ∑ o ∈ range n, ∑ j ∈ range 7, f o j := by
  induction n with
  --> ⊢ ∑ c ∈ range (7 * 0), f (c / 7) (c % 7) = ∑ o ∈ range 0, ∑ j ∈ range 7, f o j
  | zero => rfl
  --> ih : ∑ c ∈ range (7 * n), f (c / 7) (c % 7) = ∑ o ∈ range n, ∑ j ∈ range 7, f o j
  --> ⊢ ∑ c ∈ range (7 * (n + 1)), f (c / 7) (c % 7) = ∑ o ∈ range (n + 1), ∑ j ∈ range 7, f o j
  | succ n ih => rw [mul_add, sum_range_add, ih, sum_range_succ _ n]; congr 1; /-> ⊢ ∑ x ∈ range (7 * 1), f ((7 * n + x) / 7) ((7 * n + x) % 7) = ∑ j ∈ range 7, f n j -/ exact scg fun j hj => by congr 1 <;> omega
lemma base_pw (x) : ∑ A ∈ range 7, (rs 2 (nuc A) x + ∑ i ∈ range (RN 3), 4*RA 3 i*RC 3 i*gs (RA 3 i) (nuc A) x) ≤ cinf + ∑ c ∈ range nW, bs (c/7) 4 * ∑ g ∈ range 4, gs (wa c) (ref g (wc c)) x ∧
    ∑ c ∈ range nW, bs (c/7) 4/wa c * ∑ g ∈ range 4, gs (wa c) (ref g (wc c)) x + ∑ A ∈ range 7, ∑ i ∈ range (RN 3), 8*RC 3 i*gs (RA 3 i) (nuc A) x ≤ theta := by
  have a := Fb_nn two_pos x; have b := Fb_nn one_lt_two x
  --> a : 0 ≤ (if 0 = 0 then cinf else theta) + Fb 0 x;  b : 0 ≤ (if 1 = 0 then cinf else theta) + Fb 1 x
  have N {k} (c : ℕ → ℝ) (h : ∀ i < RN k, 0 ≤ c i) (hk : k < 4) : ∑ A ∈ range 7, ∑ i ∈ range (RN k), c i*gs (RA k i) (nuc A) x ≤ ∑ i ∈ range (RN k), c i*shc (RA k i)*OS (sha (RA k i)) (pt Rid 0 0) x := by
    rw [sum_comm]; /-> ⊢ ∑ y ∈ range (RN k), ∑ x_1 ∈ range 7, c y * gs (RA k y) (nuc x_1) x ≤ … -/ exact sle fun i hi => by rw [← mul_sum, mul_assoc]; /-> i : ℕ;  hi : i < RN k  ⊢ c i * ∑ i_1 ∈ range 7, gs (RA k i) (nuc i_1) x ≤ c i * (shc (RA k i) * OS (sha (RA k i)) (pt Rid 0 0) x) -/ exact mul_le_mul_of_nonneg_left (nuc_le (RA0 hi hk) x) (h i hi)
  have W (u : ℕ → ℝ) : ∑ c ∈ range nW, u (c/7) * ∑ g ∈ range 4, gs (wa c) (ref g (wc c)) x = ∑ o ∈ range nB, u o * OS (bs o 0) (ocen o) x :=
    (sum7 nB fun o j => u o * ∑ g ∈ range 4, gs (bs o 0) (ref g (opt o j 0)) x).trans (by simp only [OS_b, opt, ref0, mul_sum])
  have F (w) : Fb w x = ∑ o ∈ range nB, (if w = 0 then bs o 4 else -(bs o 4/bs o 0)) * OS (bs o 0) (ocen o) x +
      ∑ i ∈ range (RN 2), -((if w = 0 then RC 2 i else 0)*shc (RA 2 i))*OS (sha (RA 2 i)) (pt Rid 0 0) x +
      ∑ i ∈ range (RN 3), -((if w = 0 then 4*RA 3 i else 8)*RC 3 i*shc (RA 3 i))*OS (sha (RA 3 i)) (pt Rid 0 0) x := by
    rw [Fb_eq, nO, sum_range_add, sum_range_add]; refine congrArg₂ _ (congrArg₂ _ ?_ ?_) ?_ <;> refine scg fun i hi => ?_
    --> i : ℕ;  hi : i < nB
    --> ⊢ oc w i * OS (oa i) (ocen i) x = (if w = 0 then bs i 4 else -(bs i 4 / bs i 0)) * OS (bs i 0) (ocen i) x
    · simp only [oc, oa, hi, if_true]
    --> i : ℕ;  hi : i < RN 2  ⊢ oc w (nB + i) * OS (oa (nB + i)) (ocen (nB + i)) x = …
    · simp [oc, oa, ocen, o0, o1, o2, hi]
    --> i : ℕ;  hi : i < RN 3  ⊢ oc w (nB + RN 2 + i) * OS (oa (nB + RN 2 + i)) (ocen (nB + RN 2 + i)) x = …
    · simp [oc, oa, ocen, o0, o1, o2, show ¬nB+RN 2+i < nB by omega]
  simp only [F, if_true, one_ne_zero, if_false, neg_mul, zero_mul, sum_neg_distrib, sum_const_zero] at a b
  --> a : 0 ≤ cinf + (∑ x_1 ∈ range nB, bs x_1 4 * OS (bs x_1 0) (ocen x_1) x + -∑ x_1 ∈ range (RN 2), RC 2 x_1 * shc (RA 2 x_1) * OS (sha (RA 2 x_1)) (pt Rid 0 0) x + -∑ x_1 ∈ range (RN 3), 4 * RA 3 x_1 * RC 3 x_1 * shc (RA 3 x_1) * OS (sha (RA 3 x_1)) (pt Rid 0 0) x)
  --> b : 0 ≤ theta + (-∑ x_1 ∈ range nB, bs x_1 4 / bs x_1 0 * OS (bs x_1 0) (ocen x_1) x + -0 + -∑ x_1 ∈ range (RN 3), 8 * RC 3 x_1 * shc (RA 3 x_1) * OS (sha (RA 3 x_1)) (pt Rid 0 0) x)
  constructor
  --> ⊢ ∑ A ∈ range 7, (rs 2 (nuc A) x + ∑ i ∈ range (RN 3), 4 * RA 3 i * RC 3 i * gs (RA 3 i) (nuc A) x) ≤ cinf + ∑ c ∈ range nW, bs (c / 7) 4 * ∑ g ∈ range 4, gs (wa c) (ref g (wc c)) x
  · simp only [sum_add_distrib, rs]
    --> ⊢ ∑ x_1 ∈ range 7, ∑ i ∈ range (RN 2), RC 2 i * gs (RA 2 i) (nuc x_1) x + ∑ x_1 ∈ range 7, ∑ i ∈ range (RN 3), 4 * RA 3 i * RC 3 i * gs (RA 3 i) (nuc x_1) x ≤ …
    linarith [W (bs · 4), N (k := 2) (RC 2) (fun _ h => RC0 h) (by simp), N (k := 3) (fun i => 4*RA 3 i*RC 3 i) (fun _ h => by have := RC0 h; have := RA0 h; positivity) (by simp)]
  --> ⊢ ∑ c ∈ range nW, bs (c / 7) 4 / wa c * ∑ g ∈ range 4, gs (wa c) (ref g (wc c)) x + ∑ A ∈ range 7, ∑ i ∈ range (RN 3), 8 * RC 3 i * gs (RA 3 i) (nuc A) x ≤ theta
  · have := W fun o => bs o 4/bs o 0; simp only [wa] at this ⊢
    --> this : ∑ c ∈ range nW, bs (c / 7) 4 / bs (c / 7) 0 * ∑ g ∈ range 4, gs (bs (c / 7) 0) (ref g (wc c)) x = ∑ o ∈ range nB, bs o 4 / bs o 0 * OS (bs o 0) (ocen o) x
    --> ⊢ ∑ c ∈ range nW, bs (c / 7) 4 / bs (c / 7) 0 * ∑ g ∈ range 4, gs (bs (c / 7) 0) (ref g (wc c)) x + … ≤ theta
    linarith [N (k := 3) (fun i => 8*RC 3 i) (fun _ h => by have := RC0 h; positivity) (by simp)]
end H7
end

noncomputable section
namespace H7
open MeasureTheory Finset Filter Topology ComplexConjugate Real Numerics
abbrev RF := Space → ℝ
def Par (s : ℕ) (f : RF) : Prop := ∀ g < 4, ∀ x, f (ref g x) = chi s g * f x
def Ps (s : ℕ) (f : RF) (x : Space) : ℝ := ∑ g ∈ range 4, chi s g/4 * f (ref g x)
def rp (f g : RF) : ℝ := ∫ x, f x * g x
def Tk (f g : RF) : ℝ := ∫ x, gd f g x
def lc (n : ℕ) (c : ℕ → ℝ) (f : ℕ → RF) (x : Space) : ℝ := ∑ i ∈ range n, c i * f i x
def bl (n m : ℕ) (a b : ℕ → ℝ) (v : ℕ → ℕ → ℝ) : ℝ := ∑ i ∈ range n, a i * ∑ j ∈ range m, v i j * b j
section
variable {s n m : ℕ} {f g d : RF} {a b : ℕ → ℝ} {F G : ℕ → RF}
lemma chi_sq (s g) : chi s g * chi s g = 1 := by unfold chi sgy sgz; /-> ⊢ ((if s % 2 = 0 then 1 else if g % 2 = 0 then 1 else -1) * if s / 2 = 0 then 1 else if g / 2 = 0 then 1 else -1) * ((if s % 2 = 0 then 1 else if g % 2 = 0 then 1 else -1) * if s / 2 = 0 then 1 else if g / 2 = 0 then 1 else -1) = 1 -/ split_ifs <;> simp
lemma Dec.rp (a : Dec f) (b : Dec g) : HI (fun x => f x * g x) (rp f g) := hi (a.mulp b.pol).int
lemma Nice.Tk (a : Nice f) (b : Nice g) : HI (gd f g) (Tk f g) := hi (gd_dec a b).int
lemma rp_comm (f g) : rp f g = rp g f := by simp only [rp, mul_comm]
lemma Ps_par (s f) : Par s (Ps s f) := fun g h x => by
  --> ⊢ Ps s f (ref g x) = chi s g * Ps s f x
  by_cases a : s%2 = 0 <;> by_cases b : s/2 = 0 <;> simp only [Ps, chi, a, b, if_true, if_false] <;> interval_cases g <;> simp [sum_range_succ, ref, sgy, sgz] <;> ring
lemma Par.Ps (p : Par s f) : Ps s f = f := by
  ext x; rw [H7.Ps, scg (g := fun _ => f x/4) fun g h => by rw [p g h]; linear_combination f x/4*chi_sq s g]; simp; /-> x : Space  ⊢ 4 * (f x / 4) = f x -/ ring
lemma Par.hi (p : Par s d) {v} (h : HI (fun x => f x * d x) v) : HI (fun x => H7.Ps s f x * d x) v :=
  (HI.sum (range 4) fun g _ => (h.comp (iso_ref g).1.1).mul (1/4)).cg (fun x => by rw [H7.Ps, sum_mul]; exact scg fun g h => by rw [p g h]; ring) (by simp)
lemma Dec.Ps (h : Dec f) (s) : Dec (Ps s f) := .sum fun g _ => ((iso_ref g).1.dec h).pmul (.const _)
lemma Dec.lc (h : ∀ i < n, Dec (F i)) (c) : Dec (lc n c F) := .sum fun i hi => (h i (mem_range.1 hi)).pmul (.const _)
lemma Par.lc (h : ∀ i, Par s (F i)) (c) : Par s (lc n c F) := fun g hg x => by simp only [H7.lc, h _ g hg, mul_sum, mul_left_comm]
lemma Ps_lc (s n c F) : Ps s (lc n c F) = lc n c fun i => Ps s (F i) := by ext; simp only [Ps, lc, mul_sum]; rw [sum_comm]; congr! 2; /-> x✝² : Space;  a✝¹ : x✝¹ ∈ range n;  a✝ : x✝ ∈ range 4  ⊢ chi s x✝ / 4 * (c x✝¹ * F x✝¹ (ref x✝ x✝²)) = c x✝¹ * (chi s x✝ / 4 * F x✝¹ (ref x✝ x✝²)) -/ ring
lemma rp_lc (h : ∀ i < n, Dec (F i)) (k : Dec d) (c) : rp (lc n c F) d = ∑ i ∈ range n, c i * rp (F i) d :=
  ((HI.sum _ fun i hi => ((h i (mem_range.1 hi)).rp k).mul (c i)).cg (by simp [lc, sum_mul, mul_assoc]) rfl).2
lemma bil {w : RF} {v} (h : ∀ i < n, ∀ j < m, HI (fun x => w x * (F i x * G j x)) (v i j)) (a b) : HI (fun x => w x * (lc n a F x * lc m b G x)) (bl n m a b v) :=
  (HI.sum _ fun i hi => (HI.sum _ fun j hj => (h i (mem_range.1 hi) j (mem_range.1 hj)).mul (b j)).mul (a i)).cg
    (fun x => by simp only [lc, sum_mul_sum]; simp only [mul_sum]; congr! 2; ring) (by simp only [bl, mul_comm (b _)])
lemma bl_add (u v : ℕ → ℕ → ℝ) : bl n m a b (fun i j => u i j + v i j) = bl n m a b u + bl n m a b v := by simp only [bl, add_mul, mul_add, sum_add_distrib]
lemma bl_sub (u v : ℕ → ℕ → ℝ) : bl n m a b (fun i j => u i j - v i j) = bl n m a b u - bl n m a b v := by simp only [bl, sub_mul, mul_sub, sum_sub_distrib]
lemma bl_mul (c) (v : ℕ → ℕ → ℝ) : bl n m a b (fun i j => c * v i j) = c * bl n m a b v := by simp only [bl, mul_sum]; congr! 2; /-> a✝¹ : x✝¹ ∈ range n;  a✝ : x✝ ∈ range m  ⊢ a x✝¹ * (c * v x✝¹ x✝ * b x✝) = c * (a x✝¹ * (v x✝¹ x✝ * b x✝)) -/ ring
def TP (f T : RF) : Prop := Nice f ∧ Dec T ∧ ∀ d, Nice d → Tk d f = rp d T
lemma TP.lc (h : ∀ i < n, TP (F i) (G i)) (c) : TP (lc n c F) (lc n c G) := by
  have N (i) (hi : i ∈ range n) := (h i (mem_range.1 hi)).1
  --> N : ∀ i ∈ range n, Nice (F i)
  refine ⟨.sum fun i hi => (N i hi).cmul _, .lc (fun i hi => (h i hi).2.1) c, fun d hd => ?_⟩
  --> d : Space → ℝ;  hd : Nice d  ⊢ Tk d (H7.lc n c F) = rp d (H7.lc n c G)
  rw [rp_comm, rp_lc (fun i hi => (h i hi).2.1) hd.dec]
  --> ⊢ Tk d (H7.lc n c F) = ∑ i ∈ range n, c i * rp (G i) d
  refine ((HI.sum _ fun i hi => (hd.Tk (N i hi)).mul (c i)).cg (fun x => ?_) (scg fun i hi => by rw [(h i hi).2.2 d hd, rp_comm])).2
  --> x : Space  ⊢ gd d (H7.lc n c F) x = ∑ i ∈ range n, c i * gd d (F i) x
  unfold H7.lc; simp +contextual only [gd, Dv_sum fun i hi => (N i hi).cmul (c i), fun i hi => Dv_cmul (N i hi), mul_sum, sum_div]; rw [sum_comm]; congr! 2; /-> a✝¹ : x✝¹ ∈ range n;  x✝ : Fin 3;  a✝ : x✝ ∈ univ  ⊢ Dv (ee x✝) d x * (c x✝¹ * Dv (ee x✝) (F x✝¹) x) / 2 = c x✝¹ * (Dv (ee x✝) d x * Dv (ee x✝) (F x✝¹) x / 2) -/ ring
lemma TP.sub (h : TP f g) (k : Nice d) : Tk (fun x => d x-f x) (fun x => d x-f x) = Tk d d - 2*rp d g + rp f g := by
  rw [← h.2.2 d k, ← h.2.2 f h.1]
  --> ⊢ (Tk (fun x => d x - f x) fun x => d x - f x) = Tk d d - 2 * Tk d f + Tk f f
  exact ((((k.Tk k).sub ((k.Tk h.1).mul 2)).add (h.1.Tk h.1)).cg (fun x => by simp only [gd, Dv_sub k h.1, Fin.sum_univ_three]; ring) rfl).2
def ag (t : Bool) (a : ℝ) (c : Space) : RF := if t then tg a c else gs a c
lemma ag_ref (t a c g x) : ag t a c (ref g x) = ag t a (ref g c) x := by
  have := (iso_ref g).2 x (ref g c); rw [ref_ref] at this; /-> this : ‖ref g x - c‖ = ‖x - ref g c‖ -/ cases t <;> simp [ag, tg, gs, this]
lemma Ps_ag (s t a c) : Ps s (ag t a c) = lc 4 (chi s ·/4) fun g => ag t a (ref g c) := by ext; /-> ⊢ Ps s (ag t a c) x✝ = lc 4 (fun x => chi s x / 4) (fun g => ag t a (ref g c)) x✝ -/ simp only [Ps, lc, ag_ref]
lemma tp_ag {a} (h : 0 < a) (s c) : TP (Ps s (ag false a c)) (Ps s (ag true a c)) := by
  rw [Ps_ag, Ps_ag]; /-> ⊢ TP (lc 4 (fun x => chi s x / 4) fun g => ag false a (ref g c)) (lc 4 (fun x => chi s x / 4) fun g => ag true a (ref g c)) -/ exact .lc (fun _ _ => ⟨gs_nice h _, tg_dec h _, fun _ => tg_ibp h _⟩) _
lemma pair {w : RF} (hw : ∀ g < 4, ∀ x, w (ref g x) = w x) {v : ℕ → ℝ} (h : ∀ k < 4, HI (fun x => w x * (f x * g (ref k x))) (v k)) (s) :
    HI (fun x => w x * (Ps s f x * Ps s g x)) (∑ k ∈ range 4, chi s k/4 * v k) := by
  have p : Par s fun x => w x * Ps s g x := fun k h x => by simp only [hw k h, Ps_par s g k h]; /-> k : ℕ;  h : k < 4;  x : Space  ⊢ w x * (chi s k * Ps s g x) = chi s k * (w x * Ps s g x) -/ ring
  exact (p.hi (f := f) ((HI.sum _ fun k hk => (h k (mem_range.1 hk)).mul (chi s k/4)).cg (fun x => by simp only [Ps, mul_sum]; congr! 1; ring) rfl)).cg (fun _ => by ring) rfl
end
def VS (k : ℕ) (x : Space) : ℝ := ∑ A ∈ range 7, rs k (nuc A) x
lemma VS_eq (k x) : VS k x = ∑ i ∈ range (RN k), RC k i * ∑ A ∈ range 7, gs (RA k i) (nuc A) x := by simp only [VS, rs, mul_sum]; /-> ⊢ ∑ A ∈ range 7, ∑ i ∈ range (RN k), RC k i * gs (RA k i) (nuc A) x = ∑ x_1 ∈ range (RN k), ∑ i ∈ range 7, RC k x_1 * gs (RA k x_1) (nuc i) x -/ exact sum_comm
lemma nuc_ref (F : ℝ → ℝ) {g} (h : g < 4) (x) : ∑ A ∈ range 7, F (‖ref g x-nuc A‖^2) = ∑ A ∈ range 7, F (‖x-nuc A‖^2) := by
  have e (x) : ∑ A ∈ range 7, F (‖x-nuc A‖^2) = ∑ A ∈ range 7, F ((x 0-nx A)^2+(x 1-ny A)^2+x 2^2) := scg fun A h => by simp [nuc_eq h, dsq]
  have n (a b : ℝ) : (-a-b)^2 = (a+b)^2 ∧ (-a+b)^2 = (a-b)^2 := ⟨by ring, by ring⟩
  rw [e, e]; /-> ⊢ ∑ A ∈ range 7, F (((ref g x).ofLp 0 - nx A) ^ 2 + ((ref g x).ofLp 1 - ny A) ^ 2 + (ref g x).ofLp 2 ^ 2) = ∑ A ∈ range 7, F ((x.ofLp 0 - nx A) ^ 2 + (x.ofLp 1 - ny A) ^ 2 + x.ofLp 2 ^ 2) -/ interval_cases g <;> simp [ref, sgy, sgz, sum_range_succ, nx, ny, n] <;> abel
def wk (k : ℕ) (x : Space) : ℝ := if k = 2 ∨ k = 4 then VS 0 x else if k = 5 then VS 0 x * VS 0 x else if k = 6 then Vn x + VS 1 x else 1
lemma wk_ref (k g) (h : g < 4) (x) : wk k (ref g x) = wk k x := by
  have a (k) : VS k (ref g x) = VS k x := nuc_ref (rval k) h x
  have b : Vn (ref g x) = Vn x := by simpa [Vn] using nuc_ref (fun s => (√s)⁻¹) h x
  simp only [wk, a, b]
abbrev OKk (k : ℕ) (l r : Bool) : Prop := (k,l,r) ∈ [(0,false,false),(1,true,false),(1,false,true),(2,false,false),(3,true,true),(4,true,false),(5,false,false),(6,false,false)]
def upt (i : ℕ) : Space := pt (up i 0) (up i 1) (up i 2)
def UG (t : Bool) (s i : ℕ) : RF := Ps s (ag t (ue (ui i)) (upt i))
def WG (s c : ℕ) : RF := Ps s (ag false (wa c) (wc c))
def LG (s j : ℕ) : RF := if j < nA then UG false s j else lc nW (Pb s (j-nA)) (WG s)
lemma wp_eq (c) : wp c 0 = wc c 0 ∧ wp c 1 = wc c 1 ∧ wp c 2 = wc c 2 := op_eq ..
variable [Fs]
lemma iG_int {p} (h : 0 < p) (P : Space) (k) (hk : k < 4) : HI (fun x => VS k x * gs p P x) (iG k p (P 0) (P 1) (P 2)) := by
  simp only [VS_eq, iG, sum_mul, mul_sum]
  --> ⊢ HI (fun x => ∑ x_1 ∈ range (RN k), ∑ i ∈ range 7, RC k x_1 * gs (RA k x_1) (nuc i) x * gs p P x) (∑ x ∈ range (RN k), ∑ i ∈ range 7, RC k x * (Numerics.vol (p + RA k x) * rexp (-(p * RA k x / (p + RA k x)) * n3 (P.ofLp 0 - nx i) (P.ofLp 1 - ny i) (P.ofLp 2))))
  refine .sum _ fun i hi => .sum _ fun A hA => ((gs2_int (add_pos_of_pos_of_nonneg h (RA0 (mem_range.1 hi) hk)) P (nuc A)).mul (RC k i)).cg (fun _ => by ring) ?_
  --> i : ℕ;  hi : i ∈ range (RN k);  A : ℕ;  hA : A ∈ range 7
  --> ⊢ RC k i * (Numerics.vol (p + RA k i) * rexp (-(p * RA k i / (p + RA k i)) * n3 (P.ofLp 0 - nx A) (P.ofLp 1 - ny A) (P.ofLp 2))) = RC k i * (gs (p * RA k i / (p + RA k i)) (nuc A) P * vol (p + RA k i))
  rw [n3_nuc hA, gs, nvol]; /-> ⊢ RC k i * (vol (p + RA k i) * rexp (-(p * RA k i / (p + RA k i)) * ‖P - nuc A‖ ^ 2)) = RC k i * (rexp (-(p * RA k i / (p + RA k i)) * ‖P - nuc A‖ ^ 2) * vol (p + RA k i)) -/ ring
lemma iTV_int {p} (h : 0 < p) (P C : Space) (a) : HI (fun x => VS 0 x * ((3*a-2*a^2*‖x-C‖^2) * gs p P x)) (iTV a (C 0) (C 1) (C 2) p (P 0) (P 1) (P 2)) := by
  simp only [VS_eq, iTV, sum_mul, mul_sum]
  refine .sum _ fun i hi => .sum _ fun A hA => ?_
  --> i : ℕ;  hi : i ∈ range (RN 0);  A : ℕ;  hA : A ∈ range 7  ⊢ (long)
  have s := add_pos_of_pos_of_nonneg h (RA0 (mem_range.1 hi))
  --> s : 0 < p + RA 0 i  ⊢ (long)
  obtain ⟨m0, m1, -⟩ := mom3 s (mid p P (RA 0 i) (nuc A)) C C
  --> m0 : HI (gs (p + RA 0 i) (mid p P (RA 0 i) (nuc A))) (vol (p + RA 0 i))
  --> m1 : HI (fun x => ‖x - C‖ ^ 2 * gs (p + RA 0 i) (mid p P (RA 0 i) (nuc A)) x) ((‖mid p P (RA 0 i) (nuc A) - C‖ ^ 2 + 3 / (2 * (p + RA 0 i))) * vol (p + RA 0 i))
  --> ⊢ (long)
  refine (((m0.mul (3*a)).sub (m1.mul (2*a^2))).mul (RC 0 i*gs (p*RA 0 i/(p+RA 0 i)) (nuc A) P)).cg (fun x => by linear_combination RC 0 i*(3*a-2*a^2*‖x-C‖^2)*gs_mul s P (nuc A) x) ?_
  simp only [n3_nuc hA, n3_eq, gs, nvol]; generalize exp _ = e; simp only [dsq, mid_ap]; field_simp; ring
lemma iVV_int {i j} (hj : j ≤ i) {p} (e : ue i+ue j = p) (h : 0 < p) (P : Space) : HI (fun x => VS 0 x * VS 0 x * gs p P x) (iVV i j (P 0) (P 1) (P 2)) := by
  unfold iVV; extract_lets q dA term
  --> q : ℝ;  dA : ℕ → ℝ;  term : ℕ → ℕ → ℝ
  --> ⊢ HI … (∑ k ∈ range (RN 0), RC 0 k * (term k k * RC 0 k + 2 * ∑ l ∈ range k, term k l * RC 0 l))
  have T {k l} (hk : k < RN 0) (hl : l ≤ k) : HI (fun x => (∑ A ∈ range 7, gs (RA 0 k) (nuc A) x) * (∑ A ∈ range 7, gs (RA 0 l) (nuc A) x) * gs p P x) (term k l) := by
    simp only [term, dA, q, VT, e, hl, hj, and_self, if_true, sum_mul_sum]; simp only [sum_mul, mul_sum]
    refine .sum _ fun A hA => .sum _ fun B hB => ?_
    --> A : ℕ;  hA : A ∈ range 7;  B : ℕ;  hB : B ∈ range 7
    --> ⊢ HI (fun x => gs (RA 0 k) (nuc A) x * gs (RA 0 l) (nuc B) x * gs p P x) (Numerics.vol (p + RA 0 k + RA 0 l) * (rexp (-(p * RA 0 k / (p + RA 0 k + RA 0 l)) * n3 (P.ofLp 0 - nx A) (P.ofLp 1 - ny A) (P.ofLp 2)) * (rexp (-(p * RA 0 l / (p + RA 0 k + RA 0 l)) * n3 (P.ofLp 0 - nx B) (P.ofLp 1 - ny B) (P.ofLp 2)) * rexp (-(RA 0 k * RA 0 l / (p + RA 0 k + RA 0 l)) * n3 (nx A - nx B) (ny A - ny B) 0))))
    have a := RA0 hk; have b := RA0 (hl.trans_lt hk)
    --> a : 0 ≤ RA 0 k;  b : 0 ≤ RA 0 l
    rw [show n3 (nx A-nx B) (ny A-ny B) 0 = ‖nuc A-nuc B‖^2 by rw [← n3_nuc hB, nuc_eq (mem_range.1 hA)]; rfl, n3_nuc hA, n3_nuc hB, mul_comm, nvol]
    --> ⊢ HI … (rexp (… * ‖P - nuc A‖ ^ 2) * (rexp (… * ‖P - nuc B‖ ^ 2) * rexp (… * ‖nuc A - nuc B‖ ^ 2)) * vol (p + RA 0 k + RA 0 l))
    refine ((gs_int (by positivity) (mid (p+RA 0 k) (mid p P (RA 0 k) (nuc A)) (RA 0 l) (nuc B))).mul _).cg (fun x => ?_) rfl
    --> x : Space
    --> ⊢ … = … * gs (p + RA 0 k + RA 0 l) (mid (p + RA 0 k) (mid p P (RA 0 k) (nuc A)) (RA 0 l) (nuc B)) x
    simp only [gs, ← exp_add, dsq, mid_ap]; congr 1; field_simp; ring
  refine (HI.sum (range (RN 0)) fun k hk => (((T (mem_range.1 hk) le_rfl).mul (RC 0 k)).add ((HI.sum (range k) fun l hl => (T (mem_range.1 hk) (mem_range.1 hl).le).mul (RC 0 l)).mul 2)).mul (RC 0 k)).cg (fun x => ?_) (by simp only [mul_comm (term _ _)])
  --> x : Space
  --> ⊢ VS 0 x * VS 0 x * gs p P x = ∑ i ∈ range (RN 0), RC 0 i * (RC 0 i * (((∑ A ∈ range 7, gs (RA 0 i) (nuc A) x) * ∑ A ∈ range 7, gs (RA 0 i) (nuc A) x) * gs p P x) + 2 * ∑ i_1 ∈ range i, RC 0 i_1 * (((∑ A ∈ range 7, gs (RA 0 i) (nuc A) x) * ∑ A ∈ range 7, gs (RA 0 i_1) (nuc A) x) * gs p P x))
  have := tri (RN 0) (fun k l => (∑ A ∈ range 7, gs (RA 0 k) (nuc A) x) * (∑ A ∈ range 7, gs (RA 0 l) (nuc A) x) * gs p P x) (RC 0) (by intros; /-> a✝¹ : i✝ < RN 0;  a✝ : j✝ < RN 0  ⊢ ((∑ A ∈ range 7, gs (RA 0 i✝) (nuc A) x) * ∑ A ∈ range 7, gs (RA 0 j✝) (nuc A) x) * gs p P x = ((∑ A ∈ range 7, gs (RA 0 j✝) (nuc A) x) * ∑ A ∈ range 7, gs (RA 0 i✝) (nuc A) x) * gs p P x -/ ring)
  --> this : ∑ i ∈ range (RN 0), RC 0 i * (((∑ A ∈ range 7, gs (RA 0 i) (nuc A) x) * ∑ A ∈ range 7, gs (RA 0 i) (nuc A) x) * gs p P x * RC 0 i + 2 * ∑ j ∈ range i, ((∑ A ∈ range 7, gs (RA 0 i) (nuc A) x) * ∑ A ∈ range 7, gs (RA 0 j) (nuc A) x) * gs p P x * RC 0 j) = ∑ i ∈ range (RN 0), RC 0 i * ∑ j ∈ range (RN 0), ((∑ A ∈ range 7, gs (RA 0 i) (nuc A) x) * ∑ A ∈ range 7, gs (RA 0 j) (nuc A) x) * gs p P x * RC 0 j
  simp only [mul_comm (_ * gs p P x) (RC 0 _)] at this; rw [this, VS_eq, sum_mul_sum]; simp only [sum_mul (range (RN 0)), mul_sum (range (RN 0))]; congr! 2; /-> a✝¹ : x✝¹ ∈ range (RN 0);  a✝ : x✝ ∈ range (RN 0)  ⊢ (RC 0 x✝¹ * ∑ A ∈ range 7, gs (RA 0 x✝¹) (nuc A) x) * (RC 0 x✝ * ∑ A ∈ range 7, gs (RA 0 x✝) (nuc A) x) * gs p P x = RC 0 x✝¹ * (RC 0 x✝ * (((∑ A ∈ range 7, gs (RA 0 x✝¹) (nuc A) x) * ∑ A ∈ range 7, gs (RA 0 x✝) (nuc A) x) * gs p P x)) -/ ring
lemma prim_int {k l r} (o : OKk k l r) {a b} (ha : 0 < a) (hb : 0 < b) (A B : Space) (i j) (e : k = 5 → ue i = a ∧ ue j = b) :
    HI (fun x => wk k x * (ag l a A x * ag r b B x)) (prim k a (A 0) (A 1) (A 2) b (B 0) (B 1) (B 2) i j) := by
  have p := add_pos ha hb
  --> p : 0 < a + b
  simp only [prim, n3_eq, ← mid_ap]
  have m (x) : gs a A x * gs b B x = exp (-(a*b/(a+b))*‖A-B‖^2) * _ := gs_mul p A B x
  --> m : ∀ (x : Space), gs a A x * gs b B x = rexp (-(a * b / (a + b)) * ‖A - B‖ ^ 2) * gs (a + b) (mid a A b B) x
  --> ⊢ (long)
  simp only [OKk, List.mem_cons, Prod.mk.injEq, List.not_mem_nil, or_false] at o
  --> o : k = 0 ∧ l = false ∧ r = false ∨ k = 1 ∧ l = true ∧ r = false ∨ k = 1 ∧ l = false ∧ r = true ∨ k = 2 ∧ l = false ∧ r = false ∨ k = 3 ∧ l = true ∧ r = true ∨ k = 4 ∧ l = true ∧ r = false ∨ k = 5 ∧ l = false ∧ r = false ∨ k = 6 ∧ l = false ∧ r = false
  --> ⊢ (long)
  rcases o with o | o | o | o | o | o | o | o <;> obtain ⟨rfl, rfl, rfl⟩ := o <;>
    simp only [wk, ag, Nat.reduceEqDiff, if_true, if_false, or_self, or_true, true_or, Bool.false_eq_true, one_mul, OfNat.zero_ne_ofNat, OfNat.one_ne_ofNat]
  --> e : 0 = 5 → ue i = a ∧ ue j = b  ⊢ HI (fun x => gs a A x * gs b B x) (iS a b (‖A - B‖ ^ 2))
  · exact iS_int ha hb A B
  --> e : 1 = 5 → ue i = a ∧ ue j = b  ⊢ HI (fun x => tg a A x * gs b B x) (iT a b (‖A - B‖ ^ 2))
  · exact iT_int ha hb A B
  --> e : 1 = 5 → ue i = a ∧ ue j = b  ⊢ HI (fun x => gs a A x * tg b B x) (iT a b (‖A - B‖ ^ 2))
  · exact iT_int' ha hb A B
  --> e : 2 = 5 → ue i = a ∧ ue j = b
  --> ⊢ HI (fun x => VS 0 x * (gs a A x * gs b B x)) (rexp (-(a * b / (a + b)) * ‖A - B‖ ^ 2) * iG 0 (a + b) ((mid a A b B).ofLp 0) ((mid a A b B).ofLp 1) ((mid a A b B).ofLp 2))
  · exact ((iG_int p _ 0 (by simp)).mul _).cg (fun x => by rw [m]; ring) rfl
  --> e : 3 = 5 → ue i = a ∧ ue j = b  ⊢ HI (fun x => tg a A x * tg b B x) (iTT a b (‖A - B‖ ^ 2))
  · exact iTT_int ha hb A B
  --> e : 4 = 5 → ue i = a ∧ ue j = b
  --> ⊢ HI (fun x => VS 0 x * (tg a A x * gs b B x)) (rexp (-(a * b / (a + b)) * ‖A - B‖ ^ 2) * iTV a (A.ofLp 0) (A.ofLp 1) (A.ofLp 2) (a + b) ((mid a A b B).ofLp 0) ((mid a A b B).ofLp 1) ((mid a A b B).ofLp 2))
  · exact ((iTV_int p (mid a A b B) A a).mul _).cg (fun x => by rw [tg, mul_assoc _ (gs ..), m]; ring) rfl
  --> e : 5 = 5 → ue i = a ∧ ue j = b
  --> ⊢ HI (fun x => VS 0 x * VS 0 x * (gs a A x * gs b B x)) (rexp (-(a * b / (a + b)) * ‖A - B‖ ^ 2) * iVV (max i j) (min i j) ((mid a A b B).ofLp 0) ((mid a A b B).ofLp 1) ((mid a A b B).ofLp 2))
  · exact ((iVV_int min_le_max (by rcases le_total i j with h | h <;> simp [h, e rfl, add_comm]) p (mid a A b B)).mul _).cg (fun x => by rw [m]; ring) rfl
  --> e : 6 = 5 → ue i = a ∧ ue j = b
  --> ⊢ HI (fun x => (Vn x + VS 1 x) * (gs a A x * gs b B x)) (rexp (-(a * b / (a + b)) * ‖A - B‖ ^ 2) * (Numerics.vol (a + b) * iVn (a + b) ((mid a A b B).ofLp 0) ((mid a A b B).ofLp 1) ((mid a A b B).ofLp 2) + iG 1 (a + b) ((mid a A b B).ofLp 0) ((mid a A b B).ofLp 1) ((mid a A b B).ofLp 2)))
  · exact ((iVn_int ha hb A B).add ((iG_int p (mid a A b B) 1 (by simp)).mul (exp (-(a*b/(a+b))*‖A-B‖^2)))).cg (fun x => by rw [m]; ring) (by rw [iS]; /-> ⊢ … * … = rexp (-(a * b / (a + b)) * ‖A - B‖ ^ 2) * Numerics.vol (a + b) * iVn (a + b) ((mid a A b B).ofLp 0) ((mid a A b B).ofLp 1) ((mid a A b B).ofLp 2) + rexp (-(a * b / (a + b)) * ‖A - B‖ ^ 2) * iG 1 (a + b) ((mid a A b B).ofLp 0) ((mid a A b B).ofLp 1) ((mid a A b B).ofLp 2) -/ ring)
lemma wa_pos {c} (h : c < nW) : 0 < wa c ∧ 0 ≤ bs (c/7) 4 := fa20.2.2.2.2.2.1 _ (by unfold nW at h; /-> h : c < 7 * nB  ⊢ c / 7 < nB -/ omega)
lemma PU_int (s k l r) (o : OKk k l r := by decide) : ∀ i < nU, ∀ j < nU, HI (fun x => wk k x * (UG l s i x * UG r s j x)) (PU k s i j) := by
  have K {l r i j} (o : OKk k l r) (hi : i < nU) (hj : j < nU) (h : k = 4 ∨ rank j ≤ rank i) :
      HI (fun x => wk k x * (UG l s i x * UG r s j x)) (∑ g ∈ range 4, chi s g/4 * UU k i j (ug j g)) := pair (wk_ref k) (fun g hg => by
    --> o✝ : OKk k l✝ r✝;  i j : ℕ;  hi : i < nU;  hj : j < nU;  h : k = 4 ∨ rank j ≤ rank i;  g : ℕ
    --> hg : g < 4
    --> ⊢ HI (fun x => wk k x * (ag l (ue (ui i)) (upt i) x * ag r (ue (ui j)) (upt j) (ref g x))) (UU k i j (ug j g))
    obtain ⟨a, -, b⟩ := ref_canon (upt j) hg
    --> a : ref (canon ((upt j).ofLp 1) ((upt j).ofLp 2) g) (upt j) = ref g (upt j)
    --> b : canon ((upt j).ofLp 1) ((upt j).ofLp 2) (canon ((upt j).ofLp 1) ((upt j).ofLp 2) g) = canon ((upt j).ofLp 1) ((upt j).ofLp 2) g
    simp only [ag_ref, ← a]; rw [UU, if_pos ⟨b, h⟩]
    --> ⊢ HI (fun x => wk k x * (ag l (ue (ui i)) (upt i) x * ag r (ue (ui j)) (ref (canon ((upt j).ofLp 1) ((upt j).ofLp 2) g) (upt j)) x)) (prim k (ue (ui i)) (up i 0) (up i 1) (up i 2) (ue (ui j)) (up j 0) (sgy (ug j g) * up j 1) (sgz (ug j g) * up j 2) (ui i) (ui j))
    exact prim_int o (fa22.2.1 i hi) (fa22.2.1 j hj) (upt i) (ref (ug j g) (upt j)) (ui i) (ui j) (by simp)) s
  intro i hi j hj; unfold PU; split_ifs with h
  --> i : ℕ;  hi : i < nU;  j : ℕ;  hj : j < nU;  h : k = 4 ∨ rank j ≤ rank i
  --> ⊢ HI (fun x => wk k x * (UG l s i x * UG r s j x)) (∑ g ∈ range 4, chi s g / 4 * UU k i j (ug j g))
  · exact K o hi hj h
  --> i : ℕ;  hi : i < nU;  j : ℕ;  hj : j < nU;  h : ¬(k = 4 ∨ rank j ≤ rank i)
  --> ⊢ HI (fun x => wk k x * (UG l s i x * UG r s j x)) (∑ g ∈ range 4, chi s g / 4 * UU k j i (ug i g))
  · refine (K (l := r) (r := l) ?_ hj hi (by omega)).cg (fun _ => by ring) rfl
    --> ⊢ OKk k r l
    have : k ≠ 4 := by omega
    cases l <;> cases r <;> simp_all [OKk]
lemma WG_dec (s) : ∀ c < nW, Dec (WG s c) := fun _ h => (tp_ag (wa_pos h).1 _ _).1.dec
lemma UG_tp (s) : ∀ i < nU, TP (UG false s i) (UG true s i) := fun i h => tp_ag (fa22.2.1 i h) _ _
lemma LG_dec (s j) : Dec (LG s j) := by unfold LG; split_ifs with h; /-> h : j < nA  ⊢ Dec (UG false s j) -/ exacts [(UG_tp s j (h.trans_le fa22.1)).1.dec, .lc (WG_dec s) _]
omit [Fs] in
lemma hi_lc {w f : RF} {n} {G : ℕ → RF} {v : ℕ → ℝ} (h : ∀ j < n, HI (fun x => w x * (f x * G j x)) (v j)) (b) : HI (fun x => w x * (f x * lc n b G x)) (∑ j ∈ range n, v j * b j) :=
  (HI.sum _ fun j hj => (h j (mem_range.1 hj)).mul (b j)).cg (fun x => by simp only [lc, mul_sum]; congr! 1; ring) (by simp only [mul_comm])
lemma UL_int (s k l) (o : OKk k l false := by decide) (k5 : k ≠ 5 := by decide) : ∀ i < nU, ∀ j, HI (fun x => wk k x * (UG l s i x * LG s j x)) (UL k s i j) := by
  intro i hi j; unfold LG UL; split_ifs with h
  --> i : ℕ;  hi : i < nU;  j : ℕ;  h : j < nA
  --> ⊢ HI (fun x => wk k x * (UG l s i x * UG false s j x)) (PU k s i j)
  · exact PU_int s k l _ o i hi j (h.trans_le fa22.1)
  --> i : ℕ;  hi : i < nU;  j : ℕ;  h : ¬j < nA
  --> ⊢ HI (fun x => wk k x * (UG l s i x * lc nW (Pb s (j - nA)) (WG s) x)) (∑ c ∈ range nW, PUW k s i c * Pb s (j - nA) c)
  refine hi_lc (fun c hc => pair (wk_ref k) (fun g hg => ?_) s) _
  --> c : ℕ;  hc : c < nW;  g : ℕ;  hg : g < 4
  --> ⊢ HI (fun x => wk k x * (ag l (ue (ui i)) (upt i) x * ag false (wa c) (wc c) (ref g x))) (UW k i c (wg c g))
  obtain ⟨a, -, b⟩ := ref_canon (wc c) hg
  --> a : ref (canon ((wc c).ofLp 1) ((wc c).ofLp 2) g) (wc c) = ref g (wc c)
  --> b : canon ((wc c).ofLp 1) ((wc c).ofLp 2) (canon ((wc c).ofLp 1) ((wc c).ofLp 2) g) = canon ((wc c).ofLp 1) ((wc c).ofLp 2) g
  simp only [ag_ref, ← a, UW, wg, wp_eq, b, if_true]
  --> ⊢ HI (fun x => wk k x * (ag l (ue (ui i)) (upt i) x * ag false (wa c) (ref (canon ((wc c).ofLp 1) ((wc c).ofLp 2) g) (wc c)) x)) (prim k (ue (ui i)) (up i 0) (up i 1) (up i 2) (wa c) ((wc c).ofLp 0) (sgy (canon ((wc c).ofLp 1) ((wc c).ofLp 2) g) * (wc c).ofLp 1) (sgz (canon ((wc c).ofLp 1) ((wc c).ofLp 2) g) * (wc c).ofLp 2) 0 0)
  exact prim_int o (fa22.2.1 i hi) (wa_pos hc).1 (upt i) (ref _ (wc c)) 0 0 (by simp [k5])
omit [Fs] in
lemma PWW_int {k s} {F : ℕ → ℕ → RF} (sy : ∀ c e x, F c e x = F e c x)
    (h : ∀ c < nW, ∀ e < nW, HI (F c e) (∑ g ∈ range 4, chi s g/4 * if k = 0 then iS (wa c) (wa e) (‖wc c-ref g (wc e)‖^2) else graw (c/7) (e/7) (‖wc c-ref g (wc e)‖^2)))
    {c e} (hc : c < nW) (he : e < nW) : HI (F c e) (PWW k s c e) := by
  refine (h (max c e) (by omega) (min c e) (by omega)).cg (fun x => by rcases le_total c e with l | l <;> simp [l, sy e c]) (scg fun g hg => ?_)
  --> g : ℕ;  hg : g < 4
  --> ⊢ chi s g / 4 * WW k (max c e) (min c e) (wg (min c e) g) = chi s g / 4 * if k = 0 then iS (wa (max c e)) (wa (min c e)) (‖wc (max c e) - ref g (wc (min c e))‖ ^ 2) else graw (max c e / 7) (min c e / 7) (‖wc (max c e) - ref g (wc (min c e))‖ ^ 2)
  obtain ⟨a, -, b⟩ := ref_canon (wc (min c e)) hg
  --> a : ref (canon ((wc (min c e)).ofLp 1) ((wc (min c e)).ofLp 2) g) (wc (min c e)) = ref g (wc (min c e))
  --> b : canon ((wc (min c e)).ofLp 1) ((wc (min c e)).ofLp 2) (canon ((wc (min c e)).ofLp 1) ((wc (min c e)).ofLp 2) g) = canon ((wc (min c e)).ofLp 1) ((wc (min c e)).ofLp 2) g
  simp only [WW, wg, wp_eq, b, min_le_max, and_self, if_true, ← a, ← n3_eq]; rfl
lemma pair1 {k l r} (o : OKk k l r) (h : k = 0 ∨ k = 1 ∨ k = 3) {a b} (ha : 0 < a) (hb : 0 < b) (A B : Space) (s) :
    HI (fun x => 1 * (Ps s (ag l a A) x * Ps s (ag r b B) x)) (∑ g ∈ range 4, chi s g/4 * (if k = 0 then iS else if k = 1 then iT else iTT) a b (‖A-ref g B‖^2)) :=
  pair (w := fun _ => 1) (by simp) (fun g _ => (prim_int o ha hb A (ref g B) 0 0 (by omega)).cg
    (by rcases h with rfl | rfl | rfl <;> simp [wk, ag_ref]) (by rcases h with rfl | rfl | rfl <;> simp [prim, n3_eq])) s
lemma LL_int (s i j) (hj : j < nA+nbp s) : HI (fun x => wk 0 x * (LG s i x * LG s j x)) (LL s i j) := by
  unfold LL; split_ifs with a b
  --> a : i < nA  ⊢ HI (fun x => wk 0 x * (LG s i x * LG s j x)) (UL 0 s i j)
  · rw [LG, if_pos a]; /-> ⊢ HI (fun x => wk 0 x * (UG false s i x * LG s j x)) (UL 0 s i j) -/ exact UL_int s 0 false (by decide) (by decide) i (a.trans_le fa22.1) j
  --> a : ¬i < nA;  b : j < nA  ⊢ HI (fun x => wk 0 x * (LG s i x * LG s j x)) (UL 0 s j i)
  · exact (UL_int s 0 false (by decide) (by decide) j (b.trans_le fa22.1) i).cg (fun x => by rw [LG.eq_1 s j, if_pos b]; ring) rfl
  --> a : ¬i < nA;  b : ¬j < nA
  --> ⊢ HI (fun x => wk 0 x * (LG s i x * LG s j x)) (∑ c ∈ range nW, Pb s (i - nA) c * GP 0 s c (j - nA))
  simp only [LG, a, b, if_false, GP, show j-nA < nbp s by omega, if_true]
  --> ⊢ HI (fun x => wk 0 x * (lc nW (Pb s (i - nA)) (WG s) x * lc nW (Pb s (j - nA)) (WG s) x)) (∑ x ∈ range nW, Pb s (i - nA) x * ∑ e ∈ range nW, PWW 0 s x e * Pb s (j - nA) e)
  exact bil (w := fun _ => 1) (v := PWW 0 s) (fun c hc e he => PWW_int (k := 0) (s := s) (F := fun c e x => 1 * (WG s c x * WG s e x)) (by intros; /-> c : ℕ;  hc : c < nW;  e : ℕ;  he : e < nW;  x✝ : Space  ⊢ 1 * (WG s c✝ x✝ * WG s e✝ x✝) = 1 * (WG s e✝ x✝ * WG s c✝ x✝) -/ ring)
    (fun c hc e he => pair1 (k := 0) (l := false) (r := false) (by decide) (by simp) (wa_pos hc).1 (wa_pos he).1 (wc c) (wc e) s) hc he) _ _
lemma step1 {s d} (hs : s < 4) (n : Nice d) : ∑ c ∈ range nW, ww c * rp (WG s c) d^2 ≤ kappa*Tk d d + beta2*rp d d + ∑ k ∈ range (nbp s), rp (LG s (nA+k)) d^2 := by
  obtain ⟨k0, b0, -⟩ := fa19
  --> k0 : 0 < kappa;  b0 : 0 < beta2
  have ap {c} (h : c < nW) := fa21.1 (c/7) (by unfold nW at h; /-> c : ℕ;  h : c < 7 * nB  ⊢ c / 7 < nB -/ omega)
  --> ap : ∀ {c : ℕ}, c < nW → ∀ k < un (c / 7), 0 < ua (c / 7) k
  let U (t c) := lc (un (c/7)) (uc (c/7)) fun k => Ps s (ag t (ua (c/7) k) (wc c))
  have G {c e} (hc : c < nW) (he : e < nW) := PWW_int (k := 1) (s := s)
    (F := fun c e x => kappa/2*(U true c x*U false e x + U false c x*U true e x) + 1/beta2*((kappa*U true c x-WG s c x)*(kappa*U true e x-WG s e x))) (by intros; ring) (fun c hc e he => by
      --> hc✝ : c✝ < nW;  he✝ : e✝ < nW;  c : ℕ;  hc : c < nW;  e : ℕ;  he : e < nW
      --> ⊢ HI (fun x => kappa / 2 * (U true c x * U false e x + U false c x * U true e x) + 1 / beta2 * ((kappa * U true c x - WG s c x) * (kappa * U true e x - WG s e x))) (∑ g ∈ range 4, chi s g / 4 * if 1 = 0 then iS (wa c) (wa e) (‖wc c - ref g (wc e)‖ ^ 2) else graw (c / 7) (e / 7) (‖wc c - ref g (wc e)‖ ^ 2))
      have uu (k l r) (o : OKk k l r := by decide) (h : k = 0 ∨ k = 1 ∨ k = 3 := by decide) := bil (fun i hi j hj => pair1 o h (ap hc i hi) (ap he j hj) (wc c) (wc e) s) (uc (c/7)) (uc (e/7))
      have uw := hi_lc (w := fun _ => 1) (f := WG s e) (G := fun k => Ps s (ag true (ua (c/7) k) (wc c)))
        (fun i hi => (pair1 (k := 1) (l := true) (r := false) (by decide) (by simp) (ap hc i hi) (wa_pos he).1 (wc c) (wc e) s).cg (fun _ => by rw [WG]; ring) rfl) (uc (c/7))
      --> uw : HI (fun x => 1 * (WG s e x * lc (un (c / 7)) (uc (c / 7)) (fun k => Ps s (ag true (ua (c / 7) k) (wc c))) x)) (∑ j ∈ range (un (c / 7)), (∑ g ∈ range 4, chi s g / 4 * (if 1 = 0 then iS else if 1 = 1 then iT else iTT) (ua (c / 7) j) (wa e) (‖wc c - ref g (wc e)‖ ^ 2)) * uc (c / 7) j)
      have wu := hi_lc (fun i hi => pair1 (k := 1) (l := false) (r := true) (by decide) (by simp) (wa_pos hc).1 (ap he i hi) (wc c) (wc e) s) (uc (e/7))
      --> wu : HI (fun x => 1 * (Ps s (ag false (wa c) (wc c)) x * lc (un (e / 7)) (uc (e / 7)) (fun i => Ps s (ag true (ua (e / 7) i) (wc e))) x)) (∑ j ∈ range (un (e / 7)), (∑ g ∈ range 4, chi s g / 4 * (if 1 = 0 then iS else if 1 = 1 then iT else iTT) (wa c) (ua (e / 7) j) (‖wc c - ref g (wc e)‖ ^ 2)) * uc (e / 7) j)
      have ww := pair1 (k := 0) (l := false) (r := false) (by decide) (by simp) (wa_pos hc).1 (wa_pos he).1 (wc c) (wc e) s
      --> ww : HI (fun x => 1 * (Ps s (ag false (wa c) (wc c)) x * Ps s (ag false (wa e) (wc e)) x)) (∑ g ∈ range 4, chi s g / 4 * (if 0 = 0 then iS else if 0 = 1 then iT else iTT) (wa c) (wa e) (‖wc c - ref g (wc e)‖ ^ 2))
      refine (((((uu 3 true true).mul (kappa*kappa/beta2)).add (((uu 1 true false).add (uu 1 false true)).mul (kappa/2))).sub ((uw.add wu).mul (kappa/beta2))).add (ww.mul (1/beta2))).cg (fun x => by simp only [U, WG]; ring) ?_
      have g (o p d) : graw o p d = kappa*kappa/beta2*bl (un o) (un p) (uc o) (uc p) (fun k l => iTT (ua o k) (ua p l) d) + kappa*bl (un o) (un p) (uc o) (uc p) (fun k l => iT (ua o k) (ua p l) d) -
          kappa/beta2*(∑ k ∈ range (un o), iT (ua o k) (bs p 0) d*uc o k + ∑ l ∈ range (un p), iT (bs o 0) (ua p l) d*uc p l) + iS (bs o 0) (bs p 0) d/beta2 := by
        simp only [graw, mul_comm (uc _ _) (iT _ _ _)]; congr 2; simp only [bl, mul_sum, ← sum_add_distrib]; congr! 2; /-> a✝¹ : x✝¹ ∈ range (un o);  a✝ : x✝ ∈ range (un p)  ⊢ uc o x✝¹ * uc p x✝ * (kappa * kappa / beta2 * iTT (ua o x✝¹) (ua p x✝) d + kappa * iT (ua o x✝¹) (ua p x✝) d) = kappa * kappa / beta2 * (uc o x✝¹ * (iTT (ua o x✝¹) (ua p x✝) d * uc p x✝)) + kappa * (uc o x✝¹ * (iT (ua o x✝¹) (ua p x✝) d * uc p x✝)) -/ ring
      simp only [g, one_ne_zero, if_false, if_true, Nat.reduceEqDiff, sum_range_succ, sum_range_zero, zero_add, bl_add, bl_mul, add_mul, mul_assoc, sum_add_distrib, ← mul_sum, wa]; ring) hc he
  --> G : ∀ {c e : ℕ}, c < nW → e < nW → HI (fun x => kappa / 2 * (U true c x * U false e x + U false c x * U true e x) + 1 / beta2 * ((kappa * U true c x - WG s c x) * (kappa * U true e x - WG s e x))) (PWW 1 s c e)
  obtain ⟨z, hz⟩ : ∃ z : ℕ → ℝ, ∀ c, rp (WG s c) d = z c := ⟨_, fun _ => rfl⟩
  obtain ⟨m, hm⟩ : ∃ m : ℕ → ℝ, ∀ k, ∑ c ∈ range nW, Pb s k c * z c = m k := ⟨_, fun _ => rfl⟩
  let t c := ww c * z c - ∑ k ∈ range (nbp s), Pb s k c * m k
  have T (v : ℕ → ℝ) : ∑ c ∈ range nW, t c * v c = ∑ c ∈ range nW, ww c * z c * v c - ∑ k ∈ range (nbp s), m k * ∑ c ∈ range nW, Pb s k c * v c := by
    simp only [t, sub_mul, sum_sub_distrib, sum_mul, mul_sum]; rw [sum_comm]; congr! 3; /-> a✝¹ : x✝¹ ∈ range (nbp s);  a✝ : x✝ ∈ range nW  ⊢ Pb s x✝¹ x✝ * m x✝¹ * v x✝ = m x✝¹ * (Pb s x✝¹ x✝ * v x✝) -/ ring
  have gn (c) : ∑ e ∈ range nW, GN s c e * z e = ∑ e ∈ range nW, t e * PWW 1 s c e := by
    rw [T]; simp +contextual only [GN, GP, sub_mul, sum_sub_distrib, sum_mul (range (nbp s)), ← mem_range, if_true]; rw [sum_comm]
    --> ⊢ ∑ x ∈ range nW, PWW 1 s c x * ww x * z x - ∑ y ∈ range (nbp s), ∑ x ∈ range nW, (∑ e ∈ range nW, PWW 1 s c e * Pb s y e) * Pb s y x * z x = ∑ c_1 ∈ range nW, ww c_1 * z c_1 * PWW 1 s c c_1 - ∑ k ∈ range (nbp s), m k * ∑ c_1 ∈ range nW, Pb s k c_1 * PWW 1 s c c_1
    simp only [mul_assoc, ← mul_sum, hm, mul_comm (PWW _ _ _ _) (Pb _ _ _)]; /-> ⊢ ∑ x ∈ range nW, PWW 1 s c x * (ww x * z x) - ∑ x ∈ range (nbp s), (∑ x_1 ∈ range nW, Pb s x x_1 * PWW 1 s c x_1) * m x = ∑ x ∈ range nW, ww x * (z x * PWW 1 s c x) - … -/ congr! 2 <;> ring
  have pg (k) : ∑ e ∈ range nW, PG s k e * z e = ∑ c ∈ range nW, Pb s k c * (∑ e ∈ range nW, GN s c e * z e - z c) := by
    simp only [PG, sub_mul, mul_sub, sum_sub_distrib, sum_mul, mul_sum, mul_assoc]; /-> ⊢ ∑ x ∈ range nW, ∑ x_1 ∈ range nW, Pb s k x_1 * (GN s x_1 x * z x) - ∑ x ∈ range nW, Pb s k x * z x = ∑ x ∈ range nW, ∑ i ∈ range nW, Pb s k x * (GN s x i * z i) - ∑ x ∈ range nW, Pb s k x * z x -/ rw [sum_comm]
  have P : ∑ c ∈ range nW, t c * (∑ e ∈ range nW, GN s c e * z e - z c) ≤ 0 := by
    rw [T, ← neg_nonneg, neg_sub, sub_eq_neg_add]; refine (fa21.2 s hs z).trans_eq ?_
    --> ⊢ ∑ i ∈ range nW, ∑ j ∈ range nW, z i * (fun c e => ww c * (Numerics.dl c e - GN s c e) + ∑ k ∈ range (nbp s), Pb s k c * PG s k e) i j * z j = -∑ c ∈ range nW, ww c * z c * … + ∑ k ∈ range (nbp s), m k * ∑ c ∈ range nW, Pb s k c * (∑ e ∈ range nW, GN s c e * z e - z c)
    simp only [← pg, mul_add, add_mul, sum_add_distrib]; congr 1
    --> ⊢ ∑ x ∈ range nW, ∑ x_1 ∈ range nW, z x * (ww x * (Numerics.dl x x_1 - GN s x x_1)) * z x_1 = …
    · rw [← sum_neg_distrib]; refine sum_congr rfl fun c hc => ?_
      --> c : ℕ;  hc : c ∈ range nW
      --> ⊢ ∑ x ∈ range nW, z c * (ww c * (Numerics.dl c x - GN s c x)) * z x = -(ww c * z c * …)
      simp only [mul_assoc, ← mul_sum, sub_mul, sum_sub_distrib, ndl, sum_dl hc]; /-> ⊢ z c * (ww c * (z c - ∑ x ∈ range nW, GN s c x * z x)) = -(ww c * (z c * …)) -/ ring
    --> ⊢ ∑ x ∈ range nW, ∑ x_1 ∈ range nW, (z x * ∑ k ∈ range (nbp s), Pb s k x * PG s k x_1) * z x_1 = ∑ x ∈ range (nbp s), m x * ∑ e ∈ range nW, PG s x e * z e
    · simp only [← hm, sum_mul_sum]; simp only [mul_sum, sum_mul, sum_comm (t := range (nbp s))]; congr! 3; /-> a✝² : x✝² ∈ range (nbp s);  a✝¹ : x✝¹ ∈ range nW;  a✝ : x✝ ∈ range nW  ⊢ z x✝¹ * (Pb s x✝² x✝¹ * PG s x✝² x✝) * z x✝ = Pb s x✝² x✝¹ * z x✝¹ * (PG s x✝² x✝ * z x✝) -/ ring
  simp only [gn, mul_sub, sum_sub_distrib] at P
  --> P : ∑ x ∈ range nW, t x * ∑ e ∈ range nW, t e * PWW 1 s x e - ∑ x ∈ range nW, t x * z x ≤ 0
  have H := HI.sum (range nW) fun c hc => (HI.sum (range nW) fun e he => (G (mem_range.1 hc) (mem_range.1 he)).mul (t e)).mul (t c)
  --> H : HI (fun x => ∑ i ∈ range nW, t i * ∑ i_1 ∈ range nW, t i_1 * (kappa / 2 * (U true i x * U false i_1 x + U false i x * U true i_1 x) + 1 / beta2 * ((kappa * U true i x - WG s i x) * (kappa * U true i_1 x - WG s i_1 x)))) (∑ i ∈ range nW, t i * ∑ i_1 ∈ range nW, t i_1 * PWW 1 s i i_1)
  have u : TP (lc nW t (U false)) (lc nW t (U true)) := .lc (fun c hc => .lc (fun k hk => tp_ag (ap hc k hk) _ _) _) t
  have k := mul_nonneg k0.le (le_of_le_of_eq (integral_nonneg fun x => gd_nn _ x) (u.sub n))
  --> k : 0 ≤ kappa * (Tk d d - 2 * rp d (lc nW t (U true)) + rp (lc nW t (U false)) (lc nW t (U true)))
  have q := ((((Dec.lc (WG_dec s) t).rp n.dec).mul 2).add ((u.1.dec.rp u.2.1).mul kappa)).le ((H.add ((n.dec.rp u.2.1).mul (2*kappa))).add ((n.dec.rp n.dec).mul beta2)) fun x => by
    --> x : Space
    --> ⊢ 2 * (lc nW t (WG s) x * d x) + kappa * (lc nW t (U false) x * lc nW t (U true) x) ≤ ∑ i ∈ range nW, t i * ∑ i_1 ∈ range nW, t i_1 * (kappa / 2 * (U true i x * U false i_1 x + U false i x * U true i_1 x) + 1 / beta2 * ((kappa * U true i x - WG s i x) * (kappa * U true i_1 x - WG s i_1 x))) + 2 * kappa * (d x * lc nW t (U true) x) + beta2 * (d x * d x)
    have S (a b e f : ℕ → ℝ) (p q : ℝ) : ∑ c ∈ range nW, t c * ∑ j ∈ range nW, t j * (p*(a c*b j+b c*a j)+q*(e c*f j)) =
        p*((∑ c ∈ range nW, t c*a c)*(∑ c ∈ range nW, t c*b c)+(∑ c ∈ range nW, t c*b c)*(∑ c ∈ range nW, t c*a c))+q*((∑ c ∈ range nW, t c*e c)*(∑ c ∈ range nW, t c*f c)) := by
      simp only [sum_mul_sum]; simp only [← sum_add_distrib, mul_sum]; congr! 2; /-> a✝¹ : x✝¹ ∈ range nW;  a✝ : x✝ ∈ range nW  ⊢ t x✝¹ * (t x✝ * (p * (a x✝¹ * b x✝ + b x✝¹ * a x✝) + q * (e x✝¹ * f x✝))) = p * (t x✝¹ * a x✝¹ * (t x✝ * b x✝) + t x✝¹ * b x✝¹ * (t x✝ * a x✝)) + q * (t x✝¹ * e x✝¹ * (t x✝ * f x✝)) -/ ring
    have e : ∑ c ∈ range nW, t c*(kappa*U true c x-WG s c x) = kappa*lc nW t (U true) x-lc nW t (WG s) x := by simp only [lc, mul_sub, sum_sub_distrib, mul_sum, mul_left_comm]
    rw [S, e, ← lc, ← lc, ← sub_nonneg]
    --> ⊢ 0 ≤ kappa / 2 * (lc nW t (U true) x * lc nW t (U false) x + lc nW t (U false) x * lc nW t (U true) x) + 1 / beta2 * ((kappa * lc nW t (U true) x - lc nW t (WG s) x) * (kappa * lc nW t (U true) x - lc nW t (WG s) x)) + … + beta2 * (d x * d x) - (2 * (lc nW t (WG s) x * d x) + kappa * (lc nW t (U false) x * lc nW t (U true) x))
    refine le_trans (b := (beta2*d x+kappa*lc nW t (U true) x-lc nW t (WG s) x)^2/beta2) (by positivity) (le_of_eq ?_); field_simp; /-> ⊢ (beta2 * d x + kappa * lc nW t (U true) x - lc nW t (WG s) x) ^ 2 * 2 = beta2 * kappa * lc nW t (U true) x * lc nW t (U false) x * (1 + 1) + 2 * … ^ 2 + beta2 * d x * kappa * lc nW t (U true) x * 2 ^ 2 + beta2 ^ 2 * d x ^ 2 * 2 - beta2 * 2 * (d x * lc nW t (WG s) x * 2 + kappa * lc nW t (U true) x * lc nW t (U false) x) -/ ring
  --> q : 2 * rp (lc nW t (WG s)) d + kappa * rp (lc nW t (U false)) (lc nW t (U true)) ≤ ∑ i ∈ range nW, t i * ∑ i_1 ∈ range nW, t i_1 * PWW 1 s i i_1 + 2 * kappa * rp d (lc nW t (U true)) + beta2 * rp d d
  simp only [LG, if_neg (Nat.not_lt.2 (Nat.le_add_right _ _)), Nat.add_sub_cancel_left, rp_lc (WG_dec s) n.dec, hz, hm, sq, ← mul_assoc] at q ⊢
  --> q : 2 * ∑ x ∈ range nW, t x * z x + … ≤ …
  --> ⊢ ∑ x ∈ range nW, ww x * z x * z x ≤ kappa * Tk d d + beta2 * rp d d + ∑ x ∈ range (nbp s), m x * m x
  have := T z; simp only [hm] at this; /-> this : ∑ c ∈ range nW, t c * z c = ∑ c ∈ range nW, ww c * z c * z c - ∑ x ∈ range (nbp s), m x * m x -/ linarith
lemma base {s d} (n : Nice d) (p : Par s d) : ∃ v, HI (fun x => ∑ A ∈ range 7, (rs 2 (nuc A) x + rs 3 (nuc A) x/‖x-nuc A‖^2) * d x^2) v ∧
    v ≤ cinf*rp d d + theta*Tk d d + ∑ c ∈ range nW, ww c * rp (WG s c) d^2 := by
  have I {a} (h : 0 ≤ a) (c) {u : RF} (k : Dec u) := hi (k.pmul (gs_pol h c)).int
  --> I : ∀ {a : ℝ}, 0 ≤ a → ∀ (c : Space) {u : RF}, Dec u → HI (fun x => gs a c x * u x) (∫ (x : Space), gs a c x * u x)
  have B := HI.sum (range 7) fun A _ => HI.sum (range (RN 2)) fun i h => (I (RA0 (mem_range.1 h)) (nuc A) n.dec.sq).mul (RC 2 i)
  --> B : HI (fun x => ∑ i ∈ range 7, ∑ i_1 ∈ range (RN 2), RC 2 i_1 * (gs (RA 2 i_1) (nuc i) x * d x ^ 2)) (∑ i ∈ range 7, ∑ i_1 ∈ range (RN 2), RC 2 i_1 * ∫ (x : Space), gs (RA 2 i_1) (nuc i) x * d x ^ 2)
  have H := HI.sum (range 7) fun A _ => HI.sum (range (RN 3)) fun i h => (hi (hardy (RA0 (mem_range.1 h)) (nuc A) n).1).mul (RC 3 i)
  --> H : HI (fun x => ∑ i ∈ range 7, ∑ i_1 ∈ range (RN 3), RC 3 i_1 * (gs (RA 3 i_1) (nuc i) x * d x ^ 2 / ‖x - nuc i‖ ^ 2)) (∑ i ∈ range 7, ∑ i_1 ∈ range (RN 3), RC 3 i_1 * ∫ (x : Space), gs (RA 3 i_1) (nuc i) x * d x ^ 2 / ‖x - nuc i‖ ^ 2)
  have H' := HI.sum (range 7) fun A _ => HI.sum (range (RN 3)) fun i h =>
    (I (RA0 (mem_range.1 h)) (nuc A) (((gd_dec n n).pmul (.const 8)).add (n.dec.sq.pmul (.const (4*RA 3 i))))).mul (RC 3 i)
  --> H' : HI (fun x => ∑ i ∈ range 7, ∑ i_1 ∈ range (RN 3), RC 3 i_1 * (gs (RA 3 i_1) (nuc i) x * (8 * gd d d x + 4 * RA 3 i_1 * d x ^ 2))) (∑ i ∈ range 7, ∑ i_1 ∈ range (RN 3), RC 3 i_1 * ∫ (x : Space), gs (RA 3 i_1) (nuc i) x * (8 * gd d d x + 4 * RA 3 i_1 * d x ^ 2))
  have hh := sle (n := 7) fun A _ => sle (n := RN 3) fun i h => mul_le_mul_of_nonneg_left (hardy (RA0 h) (nuc A) n).2 (RC0 h)
  --> hh : ∑ i ∈ range 7, ∑ i_1 ∈ range (RN 3), RC 3 i_1 * ∫ (x : Space), gs (RA 3 i_1) (nuc i) x * d x ^ 2 / ‖x - nuc i‖ ^ 2 ≤ ∑ i ∈ range 7, ∑ i_1 ∈ range (RN 3), RC 3 i_1 * ∫ (x : Space), gs (RA 3 i_1) (nuc i) x * (8 * gd d d x + 4 * RA 3 i_1 * d x ^ 2)
  have W (w : ℕ → ℝ) {u : RF} (k : Dec u) := HI.sum (range nW) fun c h => (HI.sum (range 4) fun g _ => I (wa_pos (mem_range.1 h)).1.le (ref g (wc c)) k).mul (w c)
  --> W : ∀ (w : ℕ → ℝ) {u : RF}, Dec u → HI (fun x => ∑ i ∈ range nW, w i * ∑ i_1 ∈ range 4, gs (wa i) (ref i_1 (wc i)) x * u x) (∑ i ∈ range nW, w i * ∑ i_1 ∈ range 4, ∫ (x : Space), gs (wa i) (ref i_1 (wc i)) x * u x)
  have q := ((B.add H').add (W (fun c => bs (c/7) 4/wa c) (gd_dec n n))).le ((((n.dec.rp n.dec).mul cinf).add ((n.Tk n).mul theta)).add (W (fun c => bs (c/7) 4) n.dec.sq)) fun x => by
    --> x : Space  ⊢ (long)
    have a := mul_le_mul_of_nonneg_right (base_pw x).1 (sq_nonneg (d x)); have b := mul_le_mul_of_nonneg_right (base_pw x).2 (gd_nn d x)
    --> a : (∑ A ∈ range 7, (rs 2 (nuc A) x + ∑ i ∈ range (RN 3), 4 * RA 3 i * RC 3 i * gs (RA 3 i) (nuc A) x)) * d x ^ 2 ≤ (cinf + ∑ c ∈ range nW, bs (c / 7) 4 * ∑ g ∈ range 4, gs (wa c) (ref g (wc c)) x) * d x ^ 2
    --> b : (∑ c ∈ range nW, bs (c / 7) 4 / wa c * ∑ g ∈ range 4, gs (wa c) (ref g (wc c)) x + ∑ A ∈ range 7, ∑ i ∈ range (RN 3), 8 * RC 3 i * gs (RA 3 i) (nuc A) x) * gd d d x ≤ theta * gd d d x
    --> ⊢ (long)
    have e (c g a : ℝ) : c*(g*(8*gd d d x+4*a*d x^2)) = 8*c*g*gd d d x+4*a*c*g*d x^2 := by ring
    simp only [e]; simp only [sum_add_distrib, ← mul_assoc, ← sum_mul, rs] at a ⊢; /-> a : (∑ x_1 ∈ range 7, ∑ i ∈ range (RN 2), RC 2 i * gs (RA 2 i) (nuc x_1) x + ∑ x_1 ∈ range 7, ∑ i ∈ range (RN 3), 4 * RA 3 i * RC 3 i * gs (RA 3 i) (nuc x_1) x) * d x ^ 2 ≤ …  ⊢ (long) -/ linarith
  have w : ∑ c ∈ range nW, bs (c/7) 4 * ∑ g ∈ range 4, ∫ x, gs (wa c) (ref g (wc c)) x * d x^2 ≤ ∑ c ∈ range nW, ww c * rp (WG s c) d^2 +
      ∑ c ∈ range nW, bs (c/7) 4/wa c * ∑ g ∈ range 4, ∫ x, gs (wa c) (ref g (wc c)) x * gd d d x := by
    rw [← sum_add_distrib]; refine sle fun c h => ?_
    --> c : ℕ;  h : c < nW  ⊢ … ≤ ww c * rp (WG s c) d ^ 2 + …
    obtain ⟨a, b⟩ := wa_pos h
    --> a : 0 < wa c;  b : 0 ≤ bs (c / 7) 4
    have e (g) (hg : g ∈ range 4) : (∫ x, gs (wa c) (ref g (wc c)) x * d x)^2 = rp (WG s c) d^2 := by
      rw [show rp (WG s c) d = _ from (p.hi ((gs_dec a (wc c)).rp n.dec)).2, ← (iso_ref g).1.int]
      --> ⊢ (∫ (x : Space), gs (wa c) (ref g (wc c)) (ref g x) * d (ref g x)) ^ 2 = rp (gs (wa c) (wc c)) d ^ 2
      simp only [(iso_ref g).gs, p g (mem_range.1 hg), mul_left_comm _ (chi s g), integral_const_mul, mul_pow, sq (chi s g), chi_sq, one_mul, rp]
    grw [sle (n := 4) fun g _ => poin3 a (ref g (wc c)) n]
    --> ⊢ bs (c / 7) 4 * ∑ i ∈ range 4, ((∫ (x : Space), gs (wa c) (ref i (wc c)) x * d x) ^ 2 / vol (wa c) + (∫ (x : Space), gs (wa c) (ref i (wc c)) x * gd d d x) / wa c) ≤ …
    simp +contextual only [e, sum_add_distrib, ← sum_div]; simp [ww, nvol]; apply le_of_eq; /-> ⊢ bs (c / 7) 4 * (4 * rp (WG s c) d ^ 2 / vol (wa c) + (∑ i ∈ range 4, ∫ (x : Space), …) / wa c) = 4 * bs (c / 7) 4 / vol (wa c) * rp (WG s c) d ^ 2 + bs (c / 7) 4 / wa c * ∑ i ∈ range 4, ∫ (x : Space), gs (wa c) (ref i (wc c)) x * gd d d x -/ ring
  refine ⟨_, (B.add H).cg (fun x => ?_) rfl, by linarith⟩
  --> x : Space
  --> ⊢ … = ∑ i ∈ range 7, ∑ i_1 ∈ range (RN 2), RC 2 i_1 * (gs (RA 2 i_1) (nuc i) x * d x ^ 2) + ∑ i ∈ range 7, ∑ i_1 ∈ range (RN 3), RC 3 i_1 * (gs (RA 3 i_1) (nuc i) x * d x ^ 2 / ‖x - nuc i‖ ^ 2)
  simp only [rs, add_mul, sum_add_distrib, sum_div, sum_mul]; /-> ⊢ ∑ x_1 ∈ range 7, ∑ i ∈ range (RN 2), RC 2 i * gs (RA 2 i) (nuc x_1) x * d x ^ 2 + ∑ x_1 ∈ range 7, ∑ i ∈ range (RN 3), RC 3 i * gs (RA 3 i) (nuc x_1) x / ‖x - nuc x_1‖ ^ 2 * d x ^ 2 = … -/ congr! 3 <;> ring
omit [Fs] in
lemma bl_fac (n m) (l : ℕ → ℝ) (A B : ℕ → ℕ → ℝ) : bl n n l l (fun i j => ∑ a ∈ range m, A a i * B a j) = ∑ a ∈ range m, (∑ i ∈ range n, A a i * l i) * ∑ j ∈ range n, B a j * l j := by
  simp only [sum_mul_sum]; simp only [bl, mul_sum, sum_mul, sum_comm (t := range m)]; congr! 3; /-> a✝² : x✝² ∈ range m;  a✝¹ : x✝¹ ∈ range n;  a✝ : x✝ ∈ range n  ⊢ l x✝¹ * (A x✝² x✝¹ * B x✝² x✝ * l x✝) = A x✝² x✝¹ * l x✝¹ * (B x✝² x✝ * l x✝) -/ ring
def CH (s p : ℕ) : RF := lc nA (cR s p) (UG false s)
set_option maxHeartbeats 1000000 in
lemma step2 {b s : ℕ} {f} (hb : b < 2) (hs : s < 4) (n : Nice f) (p : Par s f) {r : ℕ → ℝ} (hr : ∀ p, rp (CH s p) f = r p) {g : RF}
    (hg : g = fun x => f x - lc (if b = 0 then l_M else 3) r (CH s) x) :
    ∑ p ∈ range l_M, r p * (∑ q ∈ range l_M, (hh p q-yv p*yv q) * r q - b*lam p*r p) + alpha*(Tk g g+beta*rp g g) ≤ Tk f f - (∫ x, Vn x * f x^2) - eps*rp f f := by
  let l j := rp (LG s j) f
  obtain ⟨ev, E⟩ : ∃ ev : (ℕ → ℝ) → ℝ, ∀ v, ∑ j ∈ range (nA+nbp s), v j * l j = ev v := ⟨_, fun _ => rfl⟩
  have e1 (u v : ℕ → ℝ) : ev (fun j => u j+v j) = ev u+ev v := by simp only [← E, add_mul, sum_add_distrib]
  have e2 (u v : ℕ → ℝ) : ev (fun j => u j-v j) = ev u-ev v := by simp only [← E, sub_mul, sum_sub_distrib]
  have e3 (c) (v : ℕ → ℝ) : ev (fun j => c*v j) = c*ev v := by simp only [← E, mul_sum, mul_assoc]
  have e4 (m) (v : ℕ → ℕ → ℝ) : ev (fun j => ∑ a ∈ range m, v a j) = ∑ a ∈ range m, ev (v a) := by simp only [← E, sum_mul]; /-> ⊢ ∑ x ∈ range (nA + nbp s), ∑ i ∈ range m, v i x * l x = ∑ x ∈ range m, ∑ j ∈ range (nA + nbp s), v x j * l j -/ exact sum_comm
  have e5 (a) (h : a ∈ range (nA+nbp s)) : ev (Numerics.dl a) = l a := by rw [← E, ndl, sum_dl h]
  have e6 (k) (h : k ∈ range (nbp s)) : ev (Numerics.dl (nA+k)) = l (nA+k) := e5 _ (by simpa using h)
  have A {i} (h : i < nA) := h.trans_le fa22.1
  --> A : ∀ {i : ℕ}, i < nA → i < nU
  have e7 (p) : ev (cR s p) = r p := by
    rw [← E, sum_range_add, sum_eq_zero (s := range (nbp s)) fun k _ => by rw [cR, if_neg (by have := fa7.1; unfold l_nd nA; split_ifs <;> omega), zero_mul], add_zero, ← hr, CH,
      rp_lc (fun i h => (UG_tp s i (A h)).1.dec) n.dec]
    --> ⊢ ∑ x ∈ range nA, cR s p x * l x = ∑ i ∈ range nA, cR s p i * rp (UG false s i) f
    exact scg fun i h => by simp only [l, LG, if_pos h]
  obtain ⟨X, hX⟩ : ∃ X : ℕ → ℝ, ∀ a, ev (XX b s a) = X a := ⟨_, fun _ => rfl⟩
  obtain ⟨Y, hY⟩ : ∃ X : ℕ → ℝ, ∀ a, ev (YY b s a) = X a := ⟨_, fun _ => rfl⟩
  obtain ⟨J, hJ⟩ : ∃ X : ℕ → ℝ, ∀ a, ev (PJ b s a) = X a := ⟨_, fun _ => rfl⟩
  have PS {m v} (h : psd m v) : 0 ≤ bl m m l l v := by simpa only [bl, mul_sum, mul_assoc] using h l
  have P := PS (fa22.2.2 b hb s hs)
  --> P : 0 ≤ bl (nA + nbp s) (nA + nbp s) l l fun i j => ∑ a ∈ range nU, XX b s a i * Rx b s a j + ∑ a ∈ range nA, PJ b s a i * Rp b s a j + ∑ a ∈ range (nA + nbp s), YY b s a i * Ry b s a j - ∑ k ∈ range (nbp s), Rb b s k i * Rb b s k j - ∑ p ∈ range l_M, cR s p i * hc b s p j
  simp only [bl_sub, bl_add, bl_fac, E] at P
  --> P : 0 ≤ ∑ x ∈ range nU, ev (XX b s x) * ev (Rx b s x) + ∑ x ∈ range nA, ev (PJ b s x) * ev (Rp b s x) + ∑ x ∈ range (nA + nbp s), ev (YY b s x) * ev (Ry b s x) - ∑ x ∈ range (nbp s), ev (Rb b s x) * ev (Rb b s x) - ∑ x ∈ range l_M, ev (cR s x) * ev (hc b s x)
  unfold Rx Rp Ry Rb hc at P
  simp +contextual only [e1, e2, e3, e4, e5, e6, e7, hX, hY, hJ] at P
  have pj : lc (if b = 0 then l_M else 3) r (CH s) = lc nA J (UG false s) := by
    ext x; simp only [lc, ← hJ]; unfold PJ; simp only [e4, e3, e7, CH, lc, mul_sum, sum_mul]; rw [sum_comm]; congr! 2; /-> x : Space;  a✝¹ : x✝¹ ∈ range nA;  a✝ : x✝ ∈ range (if b = 0 then l_M else 3)  ⊢ r x✝ * (cR s x✝ x✝¹ * UG false s x✝¹ x) = cR s x✝ x✝¹ * r x✝ * UG false s x✝¹ x -/ ring
  have tx := TP.lc (UG_tp s) X; have tp := TP.lc (n := nA) (fun i h => UG_tp s i (A h)) J
  --> tx : TP (lc nU X (UG false s)) (lc nU X (UG true s))
  --> tp : TP (lc nA J (UG false s)) (lc nA J (UG true s))
  have dy := Dec.lc (n := nA+nbp s) (fun j _ => LG_dec s j) Y
  --> dy : Dec (lc (nA + nbp s) Y (LG s))
  have nd := n.sub tx.1
  --> nd : Nice fun x => f x - lc nU X (UG false s) x
  obtain ⟨v, v1, v2⟩ := base (s := s) nd fun g h x => by simp only [p g h, Par.lc (F := UG false s) (fun i => Ps_par s _) X g h, mul_sub]
  --> v : ℝ
  --> v1 : HI (fun x => ∑ A ∈ range 7, (rs 2 (nuc A) x + rs 3 (nuc A) x / ‖x - nuc A‖ ^ 2) * (f x - lc nU X (UG false s) x) ^ 2) v
  --> v2 : v ≤ ((cinf * rp (fun x => f x - lc nU X (UG false s) x) fun x => f x - lc nU X (UG false s) x) + theta * Tk (fun x => f x - lc nU X (UG false s) x) fun x => f x - lc nU X (UG false s) x) + ∑ c ∈ range nW, ww c * (rp (WG s c) fun x => f x - lc nU X (UG false s) x) ^ 2
  have s1 := step1 hs nd
  --> s1 : ∑ c ∈ range nW, ww c * (rp (WG s c) fun x => f x - lc nU X (UG false s) x) ^ 2 ≤ ((kappa * Tk (fun x => f x - lc nU X (UG false s) x) fun x => f x - lc nU X (UG false s) x) + beta2 * rp (fun x => f x - lc nU X (UG false s) x) fun x => f x - lc nU X (UG false s) x) + ∑ k ∈ range (nbp s), (rp (LG s (nA + k)) fun x => f x - lc nU X (UG false s) x) ^ 2
  have bd (k) : rp (LG s (nA+k)) (fun x => f x-lc nU X (UG false s) x) = l (nA+k) - ∑ c ∈ range nU, UL 0 s c (nA+k) * X c :=
    ((((LG_dec s _).rp n.dec).sub (hi_lc (w := fun _ => 1) (f := LG s (nA+k)) (G := UG false s) (fun i h => (UL_int s 0 false (by decide) (by decide) i h (nA+k)).cg (by simp [wk, mul_comm]) rfl) X)).cg (fun x => by ring) rfl).2
  simp only [bd, sq (_-_)] at s1
  --> s1 : … ≤ … + ∑ x ∈ range (nbp s), (l (nA + x) - ∑ c ∈ range nU, UL 0 s c (nA + x) * X c) * (l (nA + x) - ∑ c ∈ range nU, UL 0 s c (nA + x) * X c)
  have xx (k l r) (o : OKk k l r := by decide) := bil (PU_int s k l r o) X X
  --> xx : ∀ (k : ℕ) (l r : Bool), autoParam (OKk k l r) step2._auto_1_9 → HI (fun x => wk k x * (lc nU X (UG l s) x * lc nU X (UG r s) x)) (bl nU nU X X (PU k s))
  have xx' (k l r) (o : OKk k l r := by decide) := bil (fun i hi j hj => (PU_int s k l r o j hj i hi).cg (fun x => congrArg (wk k x * ·) (mul_comm (UG r s i x) (UG l s j x))) rfl) X X
  --> xx' : ∀ (k : ℕ) (l r : Bool), autoParam (OKk k l r) step2._auto_1_11 → HI (fun x => wk k x * (lc nU X (UG r s) x * lc nU X (UG l s) x)) (bl nU nU X X fun i j => PU k s j i)
  have xp (k l r) (o : OKk k l r := by decide) := bil (m := nA) (fun i hi j hj => PU_int s k l r o i hi j (A hj)) X J
  --> xp : ∀ (k : ℕ) (l r : Bool), autoParam (OKk k l r) step2._auto_1_13 → HI (fun x => wk k x * (lc nU X (UG l s) x * lc nA J (UG r s) x)) (bl nU nA X J (PU k s))
  have xp' (k l r) (o : OKk k l r := by decide) := bil (m := nA) (fun i hi j hj => (PU_int s k l r o j (A hj) i hi).cg (fun x => congrArg (wk k x * ·) (mul_comm (UG r s i x) (UG l s j x))) rfl) X J
  --> xp' : ∀ (k : ℕ) (l r : Bool), autoParam (OKk k l r) step2._auto_1_15 → HI (fun x => wk k x * (lc nU X (UG r s) x * lc nA J (UG l s) x)) (bl nU nA X J fun i j => PU k s j i)
  have pp (k l r) (o : OKk k l r := by decide) := bil (n := nA) (m := nA) (fun i hi j hj => PU_int s k l r o i (A hi) j (A hj)) J J
  --> pp : ∀ (k : ℕ) (l r : Bool), autoParam (OKk k l r) step2._auto_1_17 → HI (fun x => wk k x * (lc nA J (UG l s) x * lc nA J (UG r s) x)) (bl nA nA J J (PU k s))
  have pp' := bil (n := nA) (m := nA) (fun i hi j hj => (PU_int s 1 true false (by decide) j (A hj) i (A hi)).cg (fun x => congrArg (wk 1 x * ·) (mul_comm (UG false s i x) (UG true s j x))) rfl) J J
  --> pp' : HI (fun x => wk 1 x * (lc nA J (UG false s) x * lc nA J (UG true s) x)) (bl nA nA J J fun i j => PU 1 s j i)
  have xy (k l) (o : OKk k l false := by decide) (k5 : k ≠ 5 := by decide) := bil (m := nA+nbp s) (fun i hi j _ => UL_int s k l o k5 i hi j) X Y
  --> xy : ∀ (k : ℕ) (l : Bool), autoParam (OKk k l false) step2._auto_1_19 → autoParam (k ≠ 5) step2._auto_1_21 → HI (fun x => wk k x * (lc nU X (UG l s) x * lc (nA + nbp s) Y (LG s) x)) (bl nU (nA + nbp s) X Y (UL k s))
  have py (k l) (o : OKk k l false := by decide) (k5 : k ≠ 5 := by decide) := bil (n := nA) (m := nA+nbp s) (fun i hi j _ => UL_int s k l o k5 i (A hi) j) J Y
  --> py : ∀ (k : ℕ) (l : Bool), autoParam (OKk k l false) step2._auto_1_23 → autoParam (k ≠ 5) step2._auto_1_25 → HI (fun x => wk k x * (lc nA J (UG l s) x * lc (nA + nbp s) Y (LG s) x)) (bl nA (nA + nbp s) J Y (UL k s))
  have yy := bil (n := nA+nbp s) (m := nA+nbp s) (fun i _ j hj => LL_int s i j hj) Y Y
  --> yy : HI (fun x => wk 0 x * (lc (nA + nbp s) Y (LG s) x * lc (nA + nbp s) Y (LG s) x)) (bl (nA + nbp s) (nA + nbp s) Y Y (LL s))
  have mxx := (((((xx 1 true false).mul kk).sub (xx 6 false false)).sub ((xx 0 false false).mul Numerics.e1)).sub ((((((((xx 3 true true).mul (kk*kk)).add (xx 5 false false)).add
    ((xx 0 false false).mul (Numerics.e2*Numerics.e2))).sub (((xx 4 true false).add (xx' 4 true false)).mul kk)).sub (((xx 1 true false).add (xx' 1 true false)).mul (kk*Numerics.e2))).add
    ((xx 2 false false).mul (2*Numerics.e2))).mul (1/gamma))).cg (b := bl nU nU X X (Mxx s)) (fun _ => rfl) (by unfold Mxx; simp only [bl_add, bl_sub, bl_mul])
  have mxp := ((((xp' 1 true false).add ((xp 0 false false).mul beta)).sub ((((((xp 3 true true).mul kk).sub (xp' 4 true false)).sub ((xp' 1 true false).mul Numerics.e2)).add
    (((((xp 1 true false).mul kk).sub (xp 2 false false)).sub ((xp 0 false false).mul Numerics.e2)).mul beta)).mul (1/gamma))).mul (2*alpha)).cg (b := bl nU nA X J (Mxp s)) (fun _ => rfl) (by unfold Mxp; simp only [bl_add, bl_sub, bl_mul])
  have mxy := (((((((xy 1 true).mul kk).sub (xy 2 false)).sub ((xy 0 false).mul Numerics.e2)).mul (1/gamma)).sub (xy 0 false)).mul 2).cg (b := bl nU (nA+nbp s) X Y (Mxy s)) (fun _ => rfl) (by unfold Mxy; /-> ⊢ (bl nU (nA + nbp s) X Y fun i j => 2 * (1 / gamma * (kk * UL 1 s i j - UL 2 s i j - Numerics.e2 * UL 0 s i j) - UL 0 s i j)) = 2 * (1 / gamma * (kk * bl nU (nA + nbp s) X Y (UL 1 s) - bl nU (nA + nbp s) X Y (UL 2 s) - Numerics.e2 * bl nU (nA + nbp s) X Y (UL 0 s)) - bl nU (nA + nbp s) X Y (UL 0 s)) -/ simp only [bl_add, bl_sub, bl_mul])
  --> mxy : HI (fun x => 2 * (1 / gamma * (kk * (wk 1 x * (lc nU X (UG true s) x * lc (nA + nbp s) Y (LG s) x)) - wk 2 x * (lc nU X (UG false s) x * lc (nA + nbp s) Y (LG s) x) - Numerics.e2 * (wk 0 x * (lc nU X (UG false s) x * lc (nA + nbp s) Y (LG s) x))) - wk 0 x * (lc nU X (UG false s) x * lc (nA + nbp s) Y (LG s) x))) (bl nU (nA + nbp s) X Y (Mxy s))
  have mpp := ((((pp 1 true false).add ((pp 0 false false).mul beta)).add (((pp 3 true true).add ((((pp 1 true false).add pp').add ((pp 0 false false).mul beta)).mul beta)).mul (alpha/gamma))).mul (-alpha)).cg
    (b := bl nA nA J J (Mpp s)) (fun _ => rfl) (by unfold Mpp; /-> ⊢ (bl nA nA J J fun i j => -alpha * (PU 1 s i j + beta * PU 0 s i j + alpha / gamma * (PU 3 s i j + beta * (PU 1 s i j + PU 1 s j i + beta * PU 0 s i j)))) = -alpha * (bl nA nA J J (PU 1 s) + beta * bl nA nA J J (PU 0 s) + alpha / gamma * (bl nA nA J J (PU 3 s) + beta * ((bl nA nA J J (PU 1 s) + bl nA nA J J fun i j => PU 1 s j i) + beta * bl nA nA J J (PU 0 s)))) -/ simp only [bl_add, bl_sub, bl_mul])
  have mpy := (((py 1 true).add ((py 0 false).mul beta)).mul (2*alpha/gamma)).cg (b := bl nA (nA+nbp s) J Y (Mpy s)) (fun _ => rfl) (by unfold Mpy; /-> ⊢ (bl nA (nA + nbp s) J Y fun i j => 2 * alpha / gamma * (UL 1 s i j + beta * UL 0 s i j)) = 2 * alpha / gamma * (bl nA (nA + nbp s) J Y (UL 1 s) + beta * bl nA (nA + nbp s) J Y (UL 0 s)) -/ simp only [bl_add, bl_sub, bl_mul])
  --> mpy : HI (fun x => 2 * alpha / gamma * (wk 1 x * (lc nA J (UG true s) x * lc (nA + nbp s) Y (LG s) x) + beta * (wk 0 x * (lc nA J (UG false s) x * lc (nA + nbp s) Y (LG s) x)))) (bl nA (nA + nbp s) J Y (Mpy s))
  have p1 : ∑ a ∈ range nU, X a*(∑ c ∈ range nU, Mxx s a c*X c+∑ c ∈ range nA, Mxp s a c*J c+∑ c ∈ range (nA+nbp s), Mxy s a c*Y c) = bl nU nU X X (Mxx s)+bl nU nA X J (Mxp s)+bl nU (nA+nbp s) X Y (Mxy s) := by
    simp only [bl, mul_add, sum_add_distrib]
  have p2 : ∑ a ∈ range nA, J a*(∑ c ∈ range nA, Mpp s a c*J c+∑ c ∈ range (nA+nbp s), Mpy s a c*Y c) = bl nA nA J J (Mpp s)+bl nA (nA+nbp s) J Y (Mpy s) := by
    simp only [bl, mul_add, sum_add_distrib]
  have p3 : ∑ a ∈ range (nA+nbp s), Y a*(2*l a-1/gamma*∑ c ∈ range (nA+nbp s), LL s a c*Y c) = 2*rp (lc (nA+nbp s) Y (LG s)) f-1/gamma*bl (nA+nbp s) (nA+nbp s) Y Y (LL s) := by
    rw [rp_lc (fun j _ => LG_dec s j) n.dec, bl, mul_sum, mul_sum, ← sum_sub_distrib]; /-> ⊢ … = ∑ x ∈ range (nA + nbp s), (2 * (Y x * rp (LG s x) f) - 1 / gamma * (Y x * ∑ j ∈ range (nA + nbp s), LL s x j * Y j)) -/ exact scg fun _ _ => by ring
  rw [p1, p2, p3] at P; rw [pj] at hg; subst hg
  --> ⊢ … + alpha * ((Tk (fun x => f x - lc nA J (UG false s) x) fun x => f x - lc nA J (UG false s) x) + beta * rp (fun x => f x - lc nA J (UG false s) x) fun x => f x - lc nA J (UG false s) x) ≤ …
  rw [tp.sub n]; rw [tx.sub n] at v2 s1
  --> v2 : v ≤ … + theta * (Tk f f - 2 * rp f (lc nU X (UG true s)) + rp (lc nU X (UG false s)) (lc nU X (UG true s))) + …
  --> s1 : … ≤ (kappa * (Tk f f - 2 * rp f (lc nU X (UG true s)) + rp (lc nU X (UG false s)) (lc nU X (UG true s))) + …) + …
  --> ⊢ … + alpha * (Tk f f - 2 * rp f (lc nA J (UG true s)) + rp (lc nA J (UG false s)) (lc nA J (UG true s)) + …) ≤ …
  have ng := (n.sub tp.1).dec
  --> ng : Dec fun x => f x - lc nA J (UG false s) x
  have vn : HI (fun x => Vn x * f x^2) _ := hi (by simp only [Vn, sum_mul]; /-> ⊢ Integrable (fun x => ∑ i ∈ range 7, ‖x - nuc i‖⁻¹ * f x ^ 2) volume -/ exact integrable_finset_sum _ fun _ _ => coul_int n _)
  --> vn : HI (fun x => Vn x * f x ^ 2) (∫ (x : Space), Vn x * f x ^ 2)
  have L := (((((((mxx.add mxp).add mxy).add mpp).add mpy).add ((dy.rp n.dec).mul 2)).sub (yy.mul (1/gamma))).add
    (((((tp.1.dec.rp tp.2.1).sub ((n.dec.rp tp.2.1).mul 2)).add ((ng.rp ng).mul beta)).mul alpha).add vn)).add (((n.dec.rp n.dec).mul eps).add ((nd.dec.rp nd.dec).mul (cinf+beta2)))
  have R := ((((n.dec.rp tx.2.1).mul 2).sub (tx.1.dec.rp tx.2.1)).mul kk).add v1
  --> R : HI (fun x => kk * (2 * (f x * lc nU X (UG true s) x) - lc nU X (UG false s) x * lc nU X (UG true s) x) + ∑ A ∈ range 7, (rs 2 (nuc A) x + rs 3 (nuc A) x / ‖x - nuc A‖ ^ 2) * (f x - lc nU X (UG false s) x) ^ 2) (kk * (2 * rp f (lc nU X (UG true s)) - rp (lc nU X (UG false s)) (lc nU X (UG true s))) + v)
  have fin := integral_mono_ae L.1 R.1 (by
    clear * -
    filter_upwards [ae_all_iff.2 fun A => Measure.ae_ne volume (nuc A)] with z hz
    --> z : Space;  hz : ∀ (i : ℕ), z ≠ nuc i  ⊢ (long)
    simp only [wk, Nat.reduceEqDiff, if_true, if_false, or_self, or_true, true_or, OfNat.zero_ne_ofNat, OfNat.one_ne_ofNat]
    generalize lc nU X (UG false s) z = x; generalize lc nU X (UG true s) z = tx; generalize lc nA J (UG false s) z = u; generalize lc nA J (UG true s) z = tu
    --> x tx u tu : ℝ  ⊢ (long)
    generalize lc _ Y _ z = y; generalize f z = f
    --> y f : ℝ  ⊢ (long)
    have a : Vn z*(f^2-x^2) ≤ VS 1 z*x^2+(VS 0 z+∑ _ ∈ range 7, vc)*(2*x*(f-x))+∑ A ∈ range 7, (rs 2 (nuc A) z+rs 3 (nuc A) z/‖z-nuc A‖^2)*(f-x)^2 := by
      simp only [Vn, VS, ← sum_add_distrib, sum_mul]; refine sle fun A _ => ?_
      --> A : ℕ;  x✝ : A < 7
      --> ⊢ ‖z - nuc A‖⁻¹ * (f ^ 2 - x ^ 2) ≤ rs 1 (nuc A) z * x ^ 2 + (rs 0 (nuc A) z + vc) * (2 * x * (f - x)) + …
      have r0 := norm_sub_pos_iff.2 (hz A); obtain ⟨p, q⟩ := radial r0
      --> r0 : 0 < ‖z - nuc A‖;  p : 0 < rval 1 (‖z - nuc A‖ ^ 2)
      --> q : (1 - ‖z - nuc A‖ * (vc + rval 0 (‖z - nuc A‖ ^ 2))) ^ 2 ≤ rval 1 (‖z - nuc A‖ ^ 2) * (‖z - nuc A‖ ^ 2 * rval 2 (‖z - nuc A‖ ^ 2) + rval 3 (‖z - nuc A‖ ^ 2) - ‖z - nuc A‖)
      simp only [show ∀ k, rs k (nuc A) z = rval k (‖z-nuc A‖^2) from fun _ => rfl]; generalize ‖z-nuc A‖ = r at *
      --> r : ℝ;  r0 : 0 < r;  p : 0 < rval 1 (r ^ 2)
      --> q : (1 - r * (vc + rval 0 (r ^ 2))) ^ 2 ≤ rval 1 (r ^ 2) * (r ^ 2 * rval 2 (r ^ 2) + rval 3 (r ^ 2) - r)
      --> ⊢ r⁻¹ * (f ^ 2 - x ^ 2) ≤ rval 1 (r ^ 2) * x ^ 2 + (rval 0 (r ^ 2) + vc) * (2 * x * (f - x)) + (rval 2 (r ^ 2) + rval 3 (r ^ 2) / r ^ 2) * (f - x) ^ 2
      replace q := sub_nonneg.2 q; rw [← sub_nonneg]
      --> q : 0 ≤ rval 1 (r ^ 2) * (r ^ 2 * rval 2 (r ^ 2) + rval 3 (r ^ 2) - r) - (1 - r * (vc + rval 0 (r ^ 2))) ^ 2
      --> ⊢ 0 ≤ … - r⁻¹ * (f ^ 2 - x ^ 2)
      refine (div_nonneg (add_nonneg (sq_nonneg (rval 1 (r^2)*r*x-(1-r*(vc+rval 0 (r^2)))*(f-x))) (mul_nonneg q (sq_nonneg (f-x)))) (mul_nonneg p.le (sq_nonneg r))).trans_eq ?_
      --> ⊢ ((rval 1 (r ^ 2) * r * x - (1 - r * (vc + rval 0 (r ^ 2))) * (f - x)) ^ 2 + (rval 1 (r ^ 2) * (r ^ 2 * rval 2 (r ^ 2) + rval 3 (r ^ 2) - r) - (1 - r * (vc + rval 0 (r ^ 2))) ^ 2) * (f - x) ^ 2) / (rval 1 (r ^ 2) * r ^ 2) = …
      field_simp; /-> ⊢ (r * rval 1 (r ^ 2) * x - …) ^ 2 + (f - x) ^ 2 * … = rval 1 (r ^ 2) * (r ^ 2 * x * (rval 1 (r ^ 2) * x + (f - x) * (rval 0 (r ^ 2) + vc) * 2) + (f - x) ^ 2 * (r ^ 2 * rval 2 (r ^ 2) + rval 3 (r ^ 2)) - r * (f ^ 2 - x ^ 2)) -/ ring
    --> a : Vn z * (f ^ 2 - x ^ 2) ≤ VS 1 z * x ^ 2 + (VS 0 z + ∑ x ∈ range 7, vc) * (2 * x * (f - x)) + ∑ A ∈ range 7, (rs 2 (nuc A) z + rs 3 (nuc A) z / ‖z - nuc A‖ ^ 2) * (f - x) ^ 2
    --> ⊢ (long)
    have g0 := fa19.2.2.1
    --> g0 : 0 < gamma  ⊢ (long)
    have c : 0 ≤ (gamma*(f-x)+(kk*tx-(VS 0 z+Numerics.e2)*x+alpha*(tu+beta*u)-y))^2/gamma := by positivity
    rw [show ∀ d r, (gamma*d+r)^2/gamma = (-Numerics.e1-cinf-beta2)*d^2+2*d*r+r^2/gamma from fun d r => by rw [← gamma]; field_simp; ring] at c
    --> c : 0 ≤ (-e1 - cinf - beta2) * (f - x) ^ 2 + 2 * (f - x) * … + (kk * tx - (VS 0 z + e2) * x + alpha * (tu + beta * u) - y) ^ 2 / gamma
    --> ⊢ (long)
    simp only [sum_const, card_range, nsmul_eq_mul, Nat.cast_ofNat] at a
    --> a : Vn z * (f ^ 2 - x ^ 2) ≤ VS 1 z * x ^ 2 + (VS 0 z + 7 * vc) * (2 * x * (f - x)) + …  ⊢ (long)
    simp only [Numerics.e2, Numerics.e1] at c ⊢; /-> c : 0 ≤ (-(eps + alpha * beta) - cinf - beta2) * (f - x) ^ 2 + 2 * (f - x) * (kk * tx - (VS 0 z + (eps + alpha * beta + 7 * vc)) * x + alpha * (tu + beta * u) - y) + (kk * tx - (VS 0 z + (eps + alpha * beta + 7 * vc)) * x + alpha * (tu + beta * u) - y) ^ 2 / gamma  ⊢ (long) -/ linear_combination a + c)
  rw [L.2, R.2] at fin
  rw [kappa] at s1; rw [kk] at fin
  --> s1 : … ≤ ((1 - alpha - theta) * … + …) + …
  linarith only [fin, P, s1, v2]
end H7
end

noncomputable section
namespace H7.L
open MeasureTheory Finset Filter Topology ComplexConjugate Real Numerics
variable [Fs]
abbrev CF := Space → ℂ
def mb (b : ℕ) := if b = 0 then l_M else 3
lemma mb_le (b) : mb b ≤ l_M := by unfold mb; split_ifs; /-> h✝ : b = 0  ⊢ l_M ≤ l_M -/ exacts [le_rfl, M3]
lemma mb_ok (b) : mb b = 3 ∨ mb b = m0 ∨ l_M ≤ mb b := by unfold mb; /-> ⊢ (if b = 0 then l_M else 3) = 3 ∨ (if b = 0 then l_M else 3) = m0 ∨ l_M ≤ if b = 0 then l_M else 3 -/ split_ifs <;> simp
def QC (b : ℕ) (c : ℕ → ℂ) : ℝ := S2' l_M (fun p q => (hh p q-yv p*yv q) * ri (c p) (c q)) - b*∑ p ∈ range l_M, lam p*‖c p‖^2
def QQ (b : ℕ) (f : CF) : ℝ := h1 eps f - QC b (fun p => ip (φ p) f) - alpha*(kin (qrj φ (mb b) f)+beta*nr (qrj φ (mb b) f))
def trig (s : ℕ) (z : ℂ) : ℝ := if s%2 = 0 then z.re else z.im
lemma CH_eq (s) {p} (h : p < l_M) : CH s p = Ps s fun x => trig s (φ p x) := by
  have e : (fun x => trig s (φ p x)) = lc (l_nd (l_lab p)) (l_cf (l_lab p) (l_ix p)) fun t => lc 14 (fun u => trig s (ch (l_lab p*u))) fun u => gs (l_sh t 0) (ps t u) := by
    ext x; simp only [φ_eq h, orb, ob, Φ_eq, lc, G, gc, trig]; /-> x : Space  ⊢ (long) -/ split_ifs <;> simp
  have S (n) (f : ℕ → ℝ) : ∑ i ∈ range (4*n), f i = ∑ t ∈ range n, ∑ j ∈ range 4, f (t*4+j) := by
    induction n with
    --> ⊢ ∑ i ∈ range (4 * 0), f i = ∑ t ∈ range 0, ∑ j ∈ range 4, f (t * 4 + j)
    | zero => rfl
    --> ih : ∑ i ∈ range (4 * n), f i = ∑ t ∈ range n, ∑ j ∈ range 4, f (t * 4 + j)
    --> ⊢ ∑ i ∈ range (4 * (n + 1)), f i = ∑ t ∈ range (n + 1), ∑ j ∈ range 4, f (t * 4 + j)
    | succ n ih => rw [mul_add, sum_range_add, ih, sum_range_succ _ n, mul_comm n]
  have R (t u : ℕ) (hu : u < 14) : ps t u = ref (u%7/4+u%2*2) (ps t (8*min (u%7) (7-u%7)%14 : ℕ)) := by
    have m (u) : my (ps t u) = ps t (-u) := by rw [ps, my_rot]; /-> ⊢ rot (-u) (my (pt (l_sh t 1) 0 (l_sh t 2))) = ps t (-u) -/ simp [my, ps]
    have r (u) : rot 7 (ps t u) = ps t (7+u) := rot_rot ..
    interval_cases u <;> simp only [Nat.reduceMod, Nat.reduceDiv, Nat.reduceMul, Nat.reduceAdd, ref0, ref1, ref2, ref3, m, r] <;> exact congrArg _ (by decide)
  have P (a c x) {g} (hg : g < 4) : Ps s (gs a (ref g c)) x = chi s g * Ps s (gs a c) x := by
    rw [← Ps_par s _ g hg]; refine scg fun k _ => congrArg _ ((ag_ref false a c g _).symm.trans (congrArg (gs a c) ?_)); /-> k : ℕ;  x✝ : k < 4  ⊢ ref g (ref k x) = ref k (ref g x) -/ apply ext3 <;> simp only [ref, pt0, pt1, pt2] <;> ring
  simp only [e, Ps_lc]; ext x; simp only [CH, lc, nA]
  --> x : Space
  --> ⊢ ∑ i ∈ range (4 * l_n), cR s p i * UG false s i x = ∑ x_1 ∈ range (l_nd (l_lab p)), l_cf (l_lab p) (l_ix p) x_1 * ∑ x_2 ∈ range 14, trig s (ch (↑(l_lab p) * ↑x_2)) * Ps s (gs (l_sh x_1 0) (ps x_1 ↑x_2)) x
  rw [S, ← sum_lt (show l_nd (l_lab p) ≤ l_n by have := fa7.1; unfold l_nd; /-> this : l_no ≤ l_n  ⊢ (if l_lab p % 2 = 0 then l_n else l_no) ≤ l_n -/ split_ifs <;> omega)]
  --> ⊢ ∑ t ∈ range l_n, ∑ j ∈ range 4, cR s p (t * 4 + j) * UG false s (t * 4 + j) x = ∑ p_1 ∈ range l_n, if p_1 < l_nd (l_lab p) then l_cf (l_lab p) (l_ix p) p_1 * ∑ x_1 ∈ range 14, trig s (ch (↑(l_lab p) * ↑x_1)) * Ps s (gs (l_sh p_1 0) (ps p_1 ↑x_1)) x else 0
  refine scg fun t ht => ?_
  --> t : ℕ;  ht : t < l_n
  --> ⊢ … = if t < l_nd (l_lab p) then l_cf (l_lab p) (l_ix p) t * ∑ x_1 ∈ range 14, trig s (ch (↑(l_lab p) * ↑x_1)) * Ps s (gs (l_sh t 0) (ps t ↑x_1)) x else 0
  have U {j} (hj : j ∈ range 4) : UG false s (t*4+j) = Ps s (gs (l_sh t 0) (ps t (8*j%14:ℕ))) := by
    rw [mem_range] at hj
    --> hj : j < 4
    have : t*4+j < nA := by unfold nA; /-> ⊢ t * 4 + j < 4 * l_n -/ omega
    simp only [UG, ui, upt, up, this, if_true, dm hj, ue, ht, ps_eq]; /-> ⊢ Ps s (ag false (l_sh t 0) (pt ((ps t ↑(8 * j % 14)).ofLp 0) ((ps t ↑(8 * j % 14)).ofLp 1) ((ps t ↑(8 * j % 14)).ofLp 2))) = … -/ rfl
  have D {j} (hj : j ∈ range 4) := dm (mem_range.1 hj) t
  --> D : ∀ {j : ℕ}, j ∈ range 4 → (t * 4 + j) / 4 = t ∧ (t * 4 + j) % 4 = j
  simp +contextual only [U, cR, D]; by_cases k : t < l_nd (l_lab p) <;> simp only [k, if_true, if_false, zero_mul, sum_const_zero]
  --> k : t < l_nd (l_lab p)
  --> ⊢ ∑ x_1 ∈ range 4, (l_cf (l_lab p) (l_ix p) t * ∑ x ∈ range 14, if min (x % 7) (7 - x % 7) = x_1 then chi s (x % 7 / 4 + x % 2 * 2) * if s % 2 = 0 then cs (l_lab p * x % 14) else sn (l_lab p * x % 14) else 0) * Ps s (gs (l_sh t 0) (ps t ↑(8 * x_1 % 14))) x = …
  simp only [mul_assoc, ← mul_sum, sum_mul]; rw [sum_comm]; congr 1; refine scg fun u hu => ?_
  --> u : ℕ;  hu : u < 14
  --> ⊢ ∑ x_1 ∈ range 4, (if min (u % 7) (7 - u % 7) = x_1 then chi s (u % 7 / 4 + u % 2 * 2) * if s % 2 = 0 then cs (l_lab p * u % 14) else sn (l_lab p * u % 14) else 0) * … = trig s (ch (↑(l_lab p) * ↑u)) * Ps s (gs (l_sh t 0) (ps t ↑u)) x
  simp only [ite_mul _ _ (0:ℝ), zero_mul, sum_ite_eq]
  --> ⊢ (if min (u % 7) (7 - u % 7) ∈ range 4 then (chi s (u % 7 / 4 + u % 2 * 2) * …) * Ps s (gs (l_sh t 0) (ps t ↑(8 * min (u % 7) (7 - u % 7) % 14))) x else 0) = …
  rw [if_pos (mem_range.2 (by omega)), R t u hu, P _ _ _ (by omega)]; simp only [trig, cs_eq, sn_eq, ZMod.natCast_mod, Nat.cast_mul]; /-> ⊢ (chi s (u % 7 / 4 + u % 2 * 2) * if s % 2 = 0 then (ch (↑(l_lab p) * ↑u)).re else (ch (↑(l_lab p) * ↑u)).im) * Ps s (gs (l_sh t 0) (ps t (↑8 * ↑(min (u % 7) (7 - u % 7))))) x = (if s % 2 = 0 then (ch (↑(l_lab p) * ↑u)).re else (ch (↑(l_lab p) * ↑u)).im) * (chi s (u % 7 / 4 + u % 2 * 2) * Ps s (gs (l_sh t 0) (ps t (↑8 * ↑(min (u % 7) (7 - u % 7))))) x) -/ ring
omit [Fs] in
lemma real_forms {f : RF} (n : Nice f) : kin (fun x => f x) = Tk f f ∧ nr (fun x => (f x : ℂ)) = rp f f := by
  refine ⟨(((HI.sum univ fun k _ => (n.ofReal.dv (ee k)).hnr).mul (1/2)).cg (fun x => ?_) (by rw [kin]; ring)).2.symm, by simp [nr, rp, ← sq]⟩
  --> x : Space  ⊢ gd f f x = 1 / 2 * ∑ i, ‖Dv (ee i) (fun x => ↑(f x)) x‖ ^ 2
  have this (v) : Dv v (fun x => (f x : ℂ)) = fun x => Complex.ofReal (Dv v f x) := Dv_clm n Complex.ofRealCLM v
  simp [this, gd, ← sq]; /-> ⊢ (∑ x_1, Dv (ee x_1) f x ^ 2) / 2 = 2⁻¹ * ∑ x_1, Dv (ee x_1) f x ^ 2 -/ ring
lemma co_cj (f : CF) {p} (h : p < l_M) : ip (φ p) (fun x => conj (f x)) = conj (ip (φ (br p)) f) := by simp [ip, ← integral_conj, ← φ_cj h]
lemma co_my (f : CF) {p} (h : p < l_M) : ip (φ p) (fun x => f (my x)) = ip (φ (br p)) f := by
  rw [← iso_my.1.ip]; simp only [my_my]; /-> ⊢ (ip (fun x => φ p (my x)) fun x => f x) = ip (φ (br p)) f -/ exact congrArg (ip · f) (funext fun x => (φ_mir h x).trans (φ_cj h x))
lemma co_z (f : CF) {p} (h : p < l_M) : ip (φ p) (fun x => f (rot 7 x)) = ch (l_lab p*7) * ip (φ p) f := by
  rw [← (iso_rot (-7)).1.ip]; simp only [rot_rot, add_neg_cancel, rot_zero, show ∀ x, φ p (rot (-7) x) = _ from φ_ch h _, ip, ← integral_const_mul]; /-> ⊢ ∫ (x : Space), (starRingEnd ℂ) (ch (↑(l_lab p) * -7) * φ p x) * f x = ∫ (a : Space), ch (↑(l_lab p) * 7) * ((starRingEnd ℂ) (φ p a) * f a) -/ simp [ch_neg, mul_assoc]
lemma prj_cj (b) (f : CF) (x) : prj φ (mb b) (fun x => conj (f x)) x = conj (prj φ (mb b) f x) := by
  simp only [prj, map_sum]; /-> ⊢ ∑ p ∈ range (mb b), (ip (φ p) fun x => (starRingEnd ℂ) (f x)) * φ p x = ∑ x_1 ∈ range (mb b), (starRingEnd ℂ) (ip (φ x_1) f * φ x_1 x) -/ exact sbar (mb_ok b) fun p h => by have l := h.trans_le (mb_le b); rw [co_cj f l, ← φ_cj l]; /-> p : ℕ;  h : p < mb b;  l : p < l_M  ⊢ (starRingEnd ℂ) (ip (φ (br p)) f) * φ p x = (starRingEnd ℂ) (ip (φ (br p)) f * (starRingEnd ℂ) (φ p x)) -/ simp
lemma prj_ref (b) (f : CF) {g} (hg : g < 4) (x) : prj φ (mb b) (fun x => f (ref g x)) x = prj φ (mb b) f (ref g x) := by
  have a (f : CF) (x) : prj φ (mb b) (fun x => f (my x)) x = prj φ (mb b) f (my x) := sbar (mb_ok b) fun p h => by
    --> p : ℕ;  h : p < mb b  ⊢ (ip (φ p) fun x => f (my x)) * φ p x = ip (φ (br p)) f * φ (br p) (my x)
    have l := h.trans_le (mb_le b); rw [co_my f l, ← φ_cj l, show φ p (my x) = _ from φ_mir l x]; /-> l : p < l_M  ⊢ ip (φ (br p)) f * φ p x = ip (φ (br p)) f * (starRingEnd ℂ) ((starRingEnd ℂ) (φ p x)) -/ simp
  have c (f : CF) (x) : prj φ (mb b) (fun x => f (rot 7 x)) x = prj φ (mb b) f (rot 7 x) := scg fun p h => by
    --> p : ℕ;  h : p < mb b  ⊢ (ip (φ p) fun x => f (rot 7 x)) * φ p x = ip (φ p) f * φ p (rot 7 x)
    have l := h.trans_le (mb_le b); rw [co_z f l, show φ p (rot 7 x) = _ from φ_ch l _ x]; /-> l : p < l_M  ⊢ ch (↑(l_lab p) * 7) * ip (φ p) f * φ p x = ip (φ p) f * (ch (↑(l_lab p) * 7) * φ p x) -/ ring
  interval_cases g <;> simp only [ref0, ref1, ref2, ref3, ← a, ← c]
lemma QQ_par {b s : ℕ} {f} (hb : b < 2) (hs : s < 4) (n : Nice f) (p : Par s f) : 0 ≤ QQ b fun x => f x := by
  obtain ⟨r, hr⟩ : ∃ r : ℕ → ℝ, ∀ p, rp (CH s p) f = r p := ⟨_, fun _ => rfl⟩
  have S := step2 hb hs n p hr rfl
  --> S : ∑ p ∈ range l_M, r p * (∑ q ∈ range l_M, (hh p q - yv p * yv q) * r q - ↑b * lam p * r p) + alpha * ((Tk (fun x => f x - lc (if b = 0 then l_M else 3) r (CH s) x) fun x => f x - lc (if b = 0 then l_M else 3) r (CH s) x) + beta * rp (fun x => f x - lc (if b = 0 then l_M else 3) r (CH s) x) fun x => f x - lc (if b = 0 then l_M else 3) r (CH s) x) ≤ (Tk f f - ∫ (x : Space), Vn x * f x ^ 2) - eps * rp f f
  have co (q) (hq : q ∈ range l_M) : ip (φ q) (fun x => f x) = if s%2 = 0 then (r q : ℂ) else -Complex.I * r q := by
    have h := mem_range.1 hq
    --> h : q < l_M
    have H := (φ_on.dec q hq).hip n.ofReal.dec
    --> H : HI (fun x => (starRingEnd ℂ) (φ q x) * ↑(f x)) (ip (φ q) fun x => ↑(f x))
    have a := co_cj (fun x => f x) h
    --> a : (ip (φ q) fun x => (starRingEnd ℂ) ↑(f x)) = (starRingEnd ℂ) (ip (φ (br q)) fun x => ↑(f x))
    rw [← co_my _ h] at a; simp only [Complex.conj_ofReal, ← ref1, p 1 (by simp), Complex.ofReal_mul, ip_cmul] at a
    --> a : (ip (φ q) fun x => ↑(f x)) = (starRingEnd ℂ) (↑(chi s 1) * ip (φ q) fun x => ↑(f x))
    generalize ip (φ q) _ = z at *
    --> z : ℂ;  H : HI (fun x => (starRingEnd ℂ) (φ q x) * ↑(f x)) z
    --> a : z = (starRingEnd ℂ) (↑(chi s 1) * z)  ⊢ z = if s % 2 = 0 then ↑(r q) else -Complex.I * ↑(r q)
    have e : r q = trig s (conj z) := by
      rw [← hr, CH_eq s h]; refine (p.hi ?_).2; unfold trig; split_ifs
      --> h✝ : s % 2 = 0  ⊢ HI (fun x => (φ q x).re * f x) ((starRingEnd ℂ) z).re
      exacts [H.re.cg (by simp) (by simp), (H.mul Complex.I).re.cg (by simp) (by simp)]
    rw [e]; /-> ⊢ z = if s % 2 = 0 then ↑(trig s ((starRingEnd ℂ) z)) else -Complex.I * ↑(trig s ((starRingEnd ℂ) z)) -/ split_ifs with k <;> simp [Complex.ext_iff, chi, sgy, sgz, k, trig] at a ⊢ <;> linarith
  have pj : prj φ (mb b) (fun x => f x) = fun x => (lc (mb b) r (CH s) x : ℂ) := by
    have a (x) := Complex.conj_eq_iff_re.1 (by simpa using (prj_cj b (fun x => f x) x).symm : conj (prj φ (mb b) (fun x => f x) x) = _)
    --> a : ∀ (x : Space), ↑(prj φ (mb b) (fun x => ↑(f x)) x).re = prj φ (mb b) (fun x => ↑(f x)) x
    have c : Par s fun x => (prj φ (mb b) (fun x => f x) x).re := fun g hg x => by
      --> g : ℕ;  hg : g < 4;  x : Space
      --> ⊢ (fun x => (prj φ (mb b) (fun x => ↑(f x)) x).re) (ref g x) = chi s g * (fun x => (prj φ (mb b) (fun x => ↑(f x)) x).re) x
      simp only [← prj_ref b _ hg, p g hg]; /-> ⊢ (prj φ (mb b) (fun x => ↑(chi s g * f x)) x).re = chi s g * (prj φ (mb b) (fun x => ↑(f x)) x).re -/ simp only [prj, Complex.ofReal_mul, ip_cmul, mul_assoc, ← mul_sum, Complex.re_ofReal_mul]
    have d : (fun x => (prj φ (mb b) (fun x => f x) x).re) = lc (mb b) r fun q x => trig s (φ q x) := funext fun x => by
      --> x : Space  ⊢ (prj φ (mb b) (fun x => ↑(f x)) x).re = lc (mb b) r (fun q x => trig s (φ q x)) x
      rw [prj, Complex.re_sum]; /-> ⊢ ∑ i ∈ range (mb b), ((ip (φ i) fun x => ↑(f x)) * φ i x).re = lc (mb b) r (fun q x => trig s (φ q x)) x -/ exact sum_congr rfl fun q hq => by rw [co q (range_mono (mb_le b) hq)]; simp only [trig]; /-> q : ℕ;  hq : q ∈ range (mb b)  ⊢ ((if s % 2 = 0 then ↑(r q) else -Complex.I * ↑(r q)) * φ q x).re = r q * if s % 2 = 0 then (φ q x).re else (φ q x).im -/ split_ifs <;> simp
    ext x; rw [← a, ← congrFun c.Ps x, d, Ps_lc]; /-> x : Space  ⊢ ↑(lc (mb b) r (fun i => Ps s fun x => trig s (φ i x)) x) = ↑(lc (mb b) r (CH s) x) -/ exact congrArg _ (scg fun q hq => by rw [CH_eq s (hq.trans_le (mb_le b))])
  have ng : Nice fun x => f x - lc (mb b) r (CH s) x := n.sub (TP.lc (fun q _ => TP.lc (fun i (h : i < nA) => UG_tp s i (h.trans_le fa22.1)) (cR s q)) r).1
  have q : QC b (fun p => ip (φ p) fun x => f x) = ∑ p ∈ range l_M, r p * (∑ q ∈ range l_M, (hh p q-yv p*yv q) * r q - b*lam p*r p) := by
    simp +contextual only [QC, S2', co, mul_sub (r _), sum_sub_distrib, mul_sum]
    --> ⊢ ∑ x ∈ range l_M, ∑ x_1 ∈ range l_M, (hh x x_1 - yv x * yv x_1) * ri (if s % 2 = 0 then ↑(r x) else -Complex.I * ↑(r x)) (if s % 2 = 0 then ↑(r x_1) else -Complex.I * ↑(r x_1)) - ∑ i ∈ range l_M, ↑b * (lam i * ‖if s % 2 = 0 then ↑(r i) else -Complex.I * ↑(r i)‖ ^ 2) = ∑ x ∈ range l_M, ∑ i ∈ range l_M, r x * ((hh x i - yv x * yv i) * r i) - ∑ x ∈ range l_M, r x * (↑b * lam x * r x)
    split_ifs <;> simp [ri, cn] <;> exact congrArg₂ _ (scg fun _ _ => scg fun _ _ => by ring) (scg fun _ _ => by ring)
  unfold QQ qrj; simp only [pj, ← Complex.ofReal_sub, h1, real_forms n, real_forms ng, q, wn, Complex.norm_real, norm_eq_abs, sq_abs]
  --> ⊢ 0 ≤ (Tk f f - ∫ (x : Space), Vn x * f x ^ 2) - eps * rp f f - ∑ p ∈ range l_M, r p * (∑ q ∈ range l_M, (hh p q - yv p * yv q) * r q - ↑b * lam p * r p) - alpha * ((Tk (fun x => f x - lc (mb b) r (CH s) x) fun x => f x - lc (mb b) r (CH s) x) + beta * rp (fun x => f x - lc (mb b) r (CH s) x) fun x => f x - lc (mb b) r (CH s) x)
  unfold mb; /-> ⊢ 0 ≤ … - alpha * ((Tk (fun x => f x - lc (if b = 0 then l_M else 3) r (CH s) x) fun x => f x - lc (if b = 0 then l_M else 3) r (CH s) x) + beta * rp (fun x => f x - lc (if b = 0 then l_M else 3) r (CH s) x) fun x => f x - lc (if b = 0 then l_M else 3) r (CH s) x) -/ linarith
omit [Fs] in
lemma Vn_hi {f : CF} (n : Nice f) : HI (fun x => Vn x * ‖f x‖^2) (wn Vn f) := hi (by
  --> ⊢ Integrable (fun x => Vn x * ‖f x‖ ^ 2) volume
  simp only [Vn, sum_mul, cn, mul_add]
  --> ⊢ Integrable (fun x => ∑ i ∈ range 7, ‖x - nuc i‖⁻¹ * (f x).re ^ 2 + ∑ i ∈ range 7, ‖x - nuc i‖⁻¹ * (f x).im ^ 2) volume
  exact (integrable_finset_sum _ fun _ _ => coul_int (n.clm Complex.reCLM) _).add (integrable_finset_sum _ fun _ _ => coul_int (n.clm Complex.imCLM) _))
def av (e : ℂ) (f g : CF) : CF := fun x => 2⁻¹ * f x + e * g x
lemma QQ_split (b) {f g : CF} (n : Nice f) (m : Nice g) (e : QQ b g = QQ b f) : QQ b f = QQ b (av 2⁻¹ f g) + QQ b (av (-2⁻¹) f g) := by
  have N (z w : ℂ) : ‖2⁻¹*z+2⁻¹*w‖^2+‖2⁻¹*z+-2⁻¹*w‖^2 = 2⁻¹*(‖z‖^2+‖w‖^2) := by simp only [cn]; simp; /-> ⊢ (2⁻¹ * z.re + 2⁻¹ * w.re) ^ 2 + (2⁻¹ * z.im + 2⁻¹ * w.im) ^ 2 + ((2⁻¹ * z.re + -(2⁻¹ * w.re)) ^ 2 + (2⁻¹ * z.im + -(2⁻¹ * w.im)) ^ 2) = 2⁻¹ * (z.re ^ 2 + z.im ^ 2 + (w.re ^ 2 + w.im ^ 2)) -/ ring
  have A {f g : CF} (n : Dec f) (m : Dec g) : nr (av 2⁻¹ f g)+nr (av (-2⁻¹) f g) = 2⁻¹*(nr f+nr g) :=
    have d (e) : Dec (av e f g) := (n.pmul (.const _)).add (m.pmul (.const e))
    ((d _).hnr.add (d _).hnr).uniq ((n.hnr.add m.hnr).mul _) fun _ => N ..
  have K {f g : CF} (n : Nice f) (m : Nice g) : kin (av 2⁻¹ f g)+kin (av (-2⁻¹) f g) = 2⁻¹*(kin f+kin g) := by
    have d (v e) : Dv v (av e f g) = av e (Dv v f) (Dv v g) := by unfold av; /-> ⊢ (Dv v fun x => 2⁻¹ * f x + e * g x) = fun x => 2⁻¹ * Dv v f x + e * Dv v g x -/ rw [Dv_add (n.cmul _) (m.cmul _), Dv_cmul n, Dv_cmul m]
    have := fun k => A (n.dv (ee k)) (m.dv (ee k))
    --> this : ∀ (k : Fin 3), nr (av 2⁻¹ (Dv (ee k) f) (Dv (ee k) g)) + nr (av (-2⁻¹) (Dv (ee k) f) (Dv (ee k) g)) = 2⁻¹ * (nr (Dv (ee k) f) + nr (Dv (ee k) g))
    simp only [kin, d, Fin.sum_univ_three]; /-> ⊢ (nr (av 2⁻¹ (Dv (ee 0) f) (Dv (ee 0) g)) + nr (av 2⁻¹ (Dv (ee 1) f) (Dv (ee 1) g)) + nr (av 2⁻¹ (Dv (ee 2) f) (Dv (ee 2) g))) / 2 + (nr (av (-2⁻¹) (Dv (ee 0) f) (Dv (ee 0) g)) + nr (av (-2⁻¹) (Dv (ee 1) f) (Dv (ee 1) g)) + nr (av (-2⁻¹) (Dv (ee 2) f) (Dv (ee 2) g))) / 2 = 2⁻¹ * ((nr (Dv (ee 0) f) + nr (Dv (ee 1) f) + nr (Dv (ee 2) f)) / 2 + (nr (Dv (ee 0) g) + nr (Dv (ee 1) g) + nr (Dv (ee 2) g)) / 2) -/ linarith [this 0, this 1, this 2]
  have d (e) : Nice (av e f g) := (n.cmul _).add (m.cmul e)
  have V := ((Vn_hi (d 2⁻¹)).add (Vn_hi (d (-2⁻¹)))).uniq (((Vn_hi n).add (Vn_hi m)).mul 2⁻¹) fun x => by unfold av; /-> x : Space  ⊢ Vn x * ‖2⁻¹ * f x + 2⁻¹ * g x‖ ^ 2 + Vn x * ‖2⁻¹ * f x + -2⁻¹ * g x‖ ^ 2 = 2⁻¹ * (Vn x * ‖f x‖ ^ 2 + Vn x * ‖g x‖ ^ 2) -/ linear_combination Vn x * N (f x) (g x)
  --> V : wn Vn (av 2⁻¹ f g) + wn Vn (av (-2⁻¹) f g) = 2⁻¹ * (wn Vn f + wn Vn g)
  have C (e p) : ip (φ p) (av e f g) = 2⁻¹*ip (φ p) f+e*ip (φ p) g := by unfold av; /-> ⊢ (ip (φ p) fun x => 2⁻¹ * f x + e * g x) = 2⁻¹ * ip (φ p) f + e * ip (φ p) g -/ rw [ip_add (φ_fr.l2 p) (n.cmul _).dec (m.cmul _).dec, ip_cmul, ip_cmul]
  have Q (e) : qrj φ (mb b) (av e f g) = av e (qrj φ (mb b) f) (qrj φ (mb b) g) := by
    ext x; simp only [qrj, prj, C]; simp only [av, qrj, prj, add_mul, mul_assoc, sum_add_distrib, ← mul_sum]; /-> x : Space  ⊢ 2⁻¹ * f x + e * g x - (2⁻¹ * ∑ i ∈ range (mb b), ip (φ i) f * φ i x + e * ∑ i ∈ range (mb b), ip (φ i) g * φ i x) = 2⁻¹ * (f x - ∑ p ∈ range (mb b), ip (φ p) f * φ p x) + e * (g x - ∑ p ∈ range (mb b), ip (φ p) g * φ p x) -/ ring
  have L (c d : ℕ → ℂ) : QC b (fun p => 2⁻¹*c p+2⁻¹*d p)+QC b (fun p => 2⁻¹*c p+-2⁻¹*d p) = 2⁻¹*(QC b c+QC b d) := by
    simp only [QC, sub_add_sub_comm, mul_sub, S2', ← sum_add_distrib, mul_sum]
    exact congrArg₂ _ (scg fun _ _ => scg fun _ _ => by simp [ri]; ring) (scg fun p _ => by linear_combination b*lam p*N (c p) (d p))
  have o := φ_on.mono (mb_le b)
  --> o : ON φ (mb b)
  simp only [QQ, Q, C, h1] at e ⊢
  --> e : (kin g - wn Vn g - eps * nr g - QC b fun p => ip (φ p) g) - alpha * (kin (qrj φ (mb b) g) + beta * nr (qrj φ (mb b) g)) = (kin f - wn Vn f - eps * nr f - QC b fun p => ip (φ p) f) - alpha * (kin (qrj φ (mb b) f) + beta * nr (qrj φ (mb b) f))
  --> ⊢ (long)
  linear_combination -2⁻¹*e - K n m + V + eps*A n.dec m.dec + L (fun p => ip (φ p) f) (fun p => ip (φ p) g) + alpha*(K (o.qrj n) (o.qrj m) + beta*A (o.qrj n).dec (o.qrj m).dec)
lemma QQ_nn {b} (hb : b < 2) {f : CF} (n : Nice f) : 0 ≤ QQ b f := by
  have inv (J : CF → CF) (k : ∀ f, Nice f → kin (J f) = kin f ∧ nr (J f) = nr f ∧ wn Vn (J f) = wn Vn f) (q : ∀ f, qrj φ (mb b) (J f) = J (qrj φ (mb b) f))
      (c : ∀ f, QC b (fun p => ip (φ p) (J f)) = QC b fun p => ip (φ p) f) {f} (n : Nice f) : QQ b (J f) = QQ b f := by
    simp only [QQ, h1, c, q, k f n, k _ ((φ_on.mono (mb_le b)).qrj n)]
  have B {c d : ℕ → ℂ} (h : ∀ p < l_M, ∀ q < l_M, ri (c p) (c q) = ri (d (br p)) (d (br q))) : QC b c = QC b d := by
    have y (p) : yv (br p) = yv p := by
      have z : br 0 = 0 := by simp [br, lab3]
      simp only [yv, bk 3 (.inl rfl), show br p = 0 ↔ p = 0 from ⟨fun h => by rw [← bb p, h, z], fun h => h ▸ z⟩]
    simp only [QC, S2']
    --> ⊢ ∑ x ∈ range l_M, ∑ x_1 ∈ range l_M, (hh x x_1 - yv x * yv x_1) * ri (c x) (c x_1) - ↑b * ∑ p ∈ range l_M, lam p * ‖c p‖ ^ 2 = ∑ x ∈ range l_M, ∑ x_1 ∈ range l_M, (hh x x_1 - yv x * yv x_1) * ri (d x) (d x_1) - ↑b * ∑ p ∈ range l_M, lam p * ‖d p‖ ^ 2
    refine congrArg₂ (·-·) (sbar (by simp) fun p hp => sbar (by simp) fun q hq => by simp only [h p hp q hq, bh hp hq, y]) (congrArg _ (sbar (by simp) fun p hp => ?_))
    --> p : ℕ;  hp : p < l_M  ⊢ lam p * ‖c p‖ ^ 2 = lam (br p) * ‖d (br p)‖ ^ 2
    have := h p hp p hp; simp [ri] at this; simp only [blam hp, cn]; /-> this : (c p).re * (c p).re + (c p).im * (c p).im = (d (br p)).re * (d (br p)).re + (d (br p)).im * (d (br p)).im  ⊢ lam p * ((c p).re ^ 2 + (c p).im ^ 2) = lam p * ((d (br p)).re ^ 2 + (d (br p)).im ^ 2) -/ simp only [sq, this]
  have R {g} (hg : g = 1 ∨ g = 2) {f : RF} (n : Nice f) : QQ b (fun x => f x) = QQ b (fun x => (2⁻¹*f x+2⁻¹*f (ref g x) : ℝ)) + QQ b (fun x => (2⁻¹*f x+-2⁻¹*f (ref g x) : ℝ)) := by
    have S := (iso_ref g).1
    --> S : Sy (ref g)
    have sp := QQ_split b n.ofReal (S.nice n).ofReal
    --> sp : ((QQ b fun x => ↑(f (ref g x))) = QQ b fun x => ↑(f x)) → (QQ b fun x => ↑(f x)) = QQ b (av 2⁻¹ (fun x => ↑(f x)) fun x => ↑(f (ref g x))) + QQ b (av (-2⁻¹) (fun x => ↑(f x)) fun x => ↑(f (ref g x)))
    unfold av at sp; push_cast; apply sp; clear sp
    --> ⊢ (QQ b fun x => ↑(f (ref g x))) = QQ b fun x => ↑(f x)
    refine inv (fun f x => f (ref g x)) (fun f n => ⟨?_, S.nr f, ?_⟩) (fun f => ?_) (fun f => ?_) (f := fun x => Complex.ofReal (f x)) n.ofReal
    --> n✝¹ : Nice f✝¹;  f : Space → ℂ  ⊢ (kin fun x => f (ref g x)) = kin f
    · simp only [kin, S.dv n, S.nr]; congr! 2 with k
      --> k : Fin 3;  a✝ : k ∈ univ  ⊢ nr (Dv (ref g (ee k)) f) = nr (Dv (ee k) f)
      obtain h | h : ref g (ee k) = ee k ∨ ref g (ee k) = -ee k := by
        rcases hg with rfl | rfl <;> fin_cases k <;> first | (left; apply ext3 <;> simp [ref, ee, sgy, sgz]; done) | (right; apply ext3 <;> simp [ref, ee, sgy, sgz])
      all_goals simp [h, nr, Dv]
    --> n✝¹ : Nice f✝¹;  f : Space → ℂ  ⊢ (wn Vn fun x => f (ref g x)) = wn Vn f
    · have this (x) : Vn (ref g x) = Vn x := by simpa [Vn] using nuc_ref (fun s => (√s)⁻¹) (g := g) (by omega) x
      exact .trans (by simp only [wn, this]) (S.int _)
    --> n✝ : Nice f✝¹;  n : Nice f✝;  f : CF
    --> ⊢ (qrj φ (mb b) fun x => f (ref g x)) = fun x => qrj φ (mb b) f (ref g x)
    · ext x; /-> x : Space  ⊢ qrj φ (mb b) (fun x => f (ref g x)) x = qrj φ (mb b) f (ref g x) -/ simp only [qrj, prj_ref b f (g := g) (by omega)]
    --> n✝ : Nice f✝¹;  n : Nice f✝;  f : CF
    --> ⊢ (QC b fun p => ip (φ p) fun x => f (ref g x)) = QC b fun p => ip (φ p) f
    rcases hg with rfl | rfl
    --> S : Sy (ref 1)  ⊢ (QC b fun p => ip (φ p) fun x => f (ref 1 x)) = QC b fun p => ip (φ p) f
    · exact B fun p hp q hq => by simp only [ref1, co_my f hp, co_my f hq]
    --> S : Sy (ref 2)  ⊢ (QC b fun p => ip (φ p) fun x => f (ref 2 x)) = QC b fun p => ip (φ p) f
    have u (a z w) : ri (ch a*z) (ch a*w) = ri z w := by unfold ri; /-> ⊢ ((starRingEnd ℂ) (ch a * z) * (ch a * w)).re = ((starRingEnd ℂ) z * w).re -/ rw [map_mul, mul_mul_mul_comm, ch_unit, one_mul]
    simp only [QC, S2']
    --> ⊢ ∑ x ∈ range l_M, ∑ x_1 ∈ range l_M, (hh x x_1 - yv x * yv x_1) * ri (ip (φ x) fun x => f (ref 2 x)) (ip (φ x_1) fun x => f (ref 2 x)) - ↑b * ∑ x ∈ range l_M, lam x * ‖ip (φ x) fun x => f (ref 2 x)‖ ^ 2 = ∑ x ∈ range l_M, ∑ x_1 ∈ range l_M, (hh x x_1 - yv x * yv x_1) * ri (ip (φ x) f) (ip (φ x_1) f) - ↑b * ∑ x ∈ range l_M, lam x * ‖ip (φ x) f‖ ^ 2
    refine congrArg₂ (·-·) (scg fun p hp => scg fun q hq => ?_) (congrArg _ (scg fun p hp => ?_)) <;> simp only [ref2, co_z f hp]
    --> p : ℕ;  hp : p < l_M;  q : ℕ;  hq : q < l_M
    --> ⊢ (hh p q - yv p * yv q) * ri (ch (↑(l_lab p) * 7) * ip (φ p) f) (ip (φ q) fun x => f (rot 7 x)) = (hh p q - yv p * yv q) * ri (ip (φ p) f) (ip (φ q) f)
    · have y (p) : yv p = 0 ∨ (l_lab p : Z14)*7 = 0 := by
        by_cases h : p < 3
        --> h : p < 3
        · right; /-> ⊢ ↑(l_lab p) * 7 = 0 -/ interval_cases p <;> simp only [lab3] <;> rfl
        --> h : ¬p < 3
        · left; simp [yv, h]; /-> ⊢ p = 0 → con 5 = 0 -/ omega
      rw [co_z f hq, sub_mul, sub_mul]; congr 1
      --> ⊢ hh p q * ri (ch (↑(l_lab p) * 7) * ip (φ p) f) (ch (↑(l_lab q) * 7) * ip (φ q) f) = hh p q * ri (ip (φ p) f) (ip (φ q) f)
      · rcases ((hfact hp).2.2.2 q hq).2.2 with h | ⟨h, -⟩ <;> simp only [h, u, zero_mul]
      --> ⊢ yv p * yv q * ri (ch (↑(l_lab p) * 7) * ip (φ p) f) (ch (↑(l_lab q) * 7) * ip (φ q) f) = yv p * yv q * ri (ip (φ p) f) (ip (φ q) f)
      · rcases y p with h | h <;> rcases y q with k | k <;> simp [h, k]
    --> p : ℕ;  hp : p < l_M  ⊢ lam p * ‖ch (↑(l_lab p) * 7) * ip (φ p) f‖ ^ 2 = lam p * ‖ip (φ p) f‖ ^ 2
    · simp [ch]
  have real {f : RF} (n : Nice f) : 0 ≤ QQ b fun x => f x := by
    have N {f : RF} (n : Nice f) (g) (e : ℝ) : Nice fun x => 2⁻¹*f x+e*f (ref g x) := (n.cmul _).add (((iso_ref g).1.nice n).cmul _)
    rw [R (.inl rfl) n, R (.inr rfl) (N n 1 2⁻¹), R (.inr rfl) (N n 1 (-2⁻¹))]
    refine add_nonneg (add_nonneg (QQ_par (s := 0) hb (by simp) (N (N n 1 _) 2 _) ?_) (QQ_par (s := 2) hb (by simp) (N (N n 1 _) 2 _) ?_))
      (add_nonneg (QQ_par (s := 1) hb (by simp) (N (N n 1 _) 2 _) ?_) (QQ_par (s := 3) hb (by simp) (N (N n 1 _) 2 _) ?_))
    --> ⊢ Par 0 fun x => 2⁻¹ * (2⁻¹ * f x + 2⁻¹ * f (ref 1 x)) + 2⁻¹ * (2⁻¹ * f (ref 2 x) + 2⁻¹ * f (ref 1 (ref 2 x)))
    all_goals
      intro g hg x
      obtain ⟨u, v, w, rfl⟩ : ∃ u v w, x = pt u v w := ⟨x 0, x 1, x 2, ext3 rfl rfl rfl⟩
      interval_cases g <;> simp [ref, chi, sgy, sgz] <;> ring
  have K (L : ℂ →L[ℝ] ℂ) (h : ∀ z, ‖L z‖ = ‖z‖) (f : CF) (n : Nice f) : kin (fun x => L (f x)) = kin f ∧ nr (fun x => L (f x)) = nr f ∧ wn Vn (fun x => L (f x)) = wn Vn f := by
    simp only [kin, Dv_clm n, nr, wn, h, and_self]
  rw [QQ_split b n n.cj (inv (fun f x => conj (f x)) (K Complex.conjCLE (by simp)) (fun f => by ext; simp [qrj, prj_cj]) (fun f => B fun p hp q hq => by simp [co_cj f hp, co_cj f hq, ri]) n),
    show av 2⁻¹ f (fun x => conj (f x)) = fun x => ((f x).re : ℂ) by ext; apply Complex.ext <;> simp [av]; /-> x✝ : Space  ⊢ 2⁻¹ * (f x✝).re + 2⁻¹ * (f x✝).re = (f x✝).re -/ ring,
    show av (-2⁻¹) f (fun x => conj (f x)) = fun x => Complex.I * (f x).im by ext; apply Complex.ext <;> simp [av]; /-> x✝ : Space  ⊢ 2⁻¹ * (f x✝).im + 2⁻¹ * (f x✝).im = (f x✝).im -/ ring]
  --> ⊢ 0 ≤ (QQ b fun x => ↑(f x).re) + QQ b fun x => Complex.I * ↑(f x).im
  refine add_nonneg (real (n.clm Complex.reCLM)) ((real (n.clm Complex.imCLM)).trans_eq (inv (fun f x => Complex.I * f x) (K (ContinuousLinearMap.mul ℝ ℂ Complex.I) (by simp))
    (fun f => by ext; simp only [qrj, prj, ip_cmul, mul_sub, mul_sum, mul_assoc]) (fun f => by simp [ip_cmul, QC, ri, add_comm]) (n.clm Complex.imCLM).ofReal).symm)
lemma tail_ok : Tail φ l_M SU.b lam alpha beta delta WF := by
  refine ⟨fa10.1, fa10.2.1, fa10.2.2.1, M3, fun x hx => ?_, fun f n => ?_, fun f n => ?_⟩
  --> x : ℝ;  hx : 0 ≤ x  ⊢ 1 ≤ WF x * (x + 2 * beta)
  · obtain ⟨t0, n0, p, -, x0, e, G⟩ := fa14
    --> t0 : ts 0 = 0;  n0 : 0 < nT;  p : ∀ t < nT, 0 ≤ ts t ∧ 0 ≤ tw t;  x0 : xg 0 = 0
    --> e : 1 ≤ tw 0 * xg (l_par 10)
    --> G : ∀ i < l_par 10, 1 ≤ (∑ t ∈ range nT, tw t * rexp (-ts t * xg (i + 1))) * (xg i + 2 * beta)
    have b0 := fa10.2.1
    --> b0 : 0 < beta
    have nn (t) (h : t ∈ range nT) : 0 ≤ tw t * exp (-ts t*x) := mul_nonneg (p t (mem_range.1 h)).2 (exp_pos _).le
    rcases lt_or_ge x (xg (l_par 10)) with l | l
    --> l : x < xg (l_par 10)
    · obtain ⟨i, hi, a, b⟩ := grid xg _ (x0 ▸ hx) l
      --> i : ℕ;  hi : i < l_par 10;  a : xg i ≤ x;  b : x < xg (i + 1)
      exact (G i hi).trans (mul_le_mul_of_nonneg (sle fun t ht => mul_le_mul_of_nonneg_left (exp_le_exp.2 (by nlinarith only [(p t ht).1, b])) (p t ht).2) (by linarith)
        (sum_nonneg fun t h => mul_nonneg (p t (mem_range.1 h)).2 (exp_pos _).le) (by linarith))
    --> l : xg (l_par 10) ≤ x
    · exact e.trans (mul_le_mul_of_nonneg (le_of_eq_of_le (by simp [t0]) (single_le_sum nn (mem_range.2 n0))) (by linarith) (p 0 n0).2 (by linarith))
  --> f : Space → ℂ;  n : Nice f  ⊢ alpha * (kin (qrj φ l_M f) + beta * nr (qrj φ l_M f)) ≤ SU.b f
  · have := QQ_nn two_pos n; simp [QQ, QC, mb] at this; /-> this : alpha * (kin (qrj φ l_M f) + beta * nr (qrj φ l_M f)) ≤ h1 eps f - S2' l_M fun p q => (hh p q - yv p * yv q) * ri (ip (φ p) f) (ip (φ q) f) -/ exact this
  --> f : Space → ℂ;  n : Nice f
  --> ⊢ alpha * (kin (qrj φ 3 f) + beta * nr (qrj φ 3 f)) ≤ SU.b f + ∑ p ∈ range l_M, lam p * ‖ip (φ p) f‖ ^ 2
  · have := QQ_nn one_lt_two n; simp only [QQ, QC, mb, one_ne_zero, if_false, Nat.cast_one] at this; simp only [Setup.b, Setup.lq, SU]; /-> this : 0 ≤ h1 eps f - ((S2' l_M fun p q => (hh p q - yv p * yv q) * ri (ip (φ p) f) (ip (φ q) f)) - 1 * ∑ x ∈ range l_M, lam x * ‖ip (φ x) f‖ ^ 2) - alpha * (kin (qrj φ 3 f) + beta * nr (qrj φ 3 f))  ⊢ … ≤ (h1 eps f - S2' l_M fun p q => (hh p q - yv p * yv q) * ri (ip (φ p) f) (ip (φ q) f)) + … -/ linarith
end H7.L
end

noncomputable section
namespace H7.L
open MeasureTheory Finset Filter Topology ComplexConjugate Real Numerics
def PB (m i : ℕ) : ℕ × ℕ := (PP m i, PQ m i)
def En (r i : ℕ) : ℕ × ℕ := (l_ep r i, l_eq r i)
lemma En_eq {r i} (h : i < n0 (rmu r)) : En r i = PB (rmu r) i := by simp [En, PB, l_ep, l_eq, eid, h]
lemma VV_symm (p q r s) : VV p q r s = VV r s p q := if_congr (by tauto) (ite_congr (propext eq_comm) (fun h => by rw [h, max_comm, min_comm]) fun _ => rfl) rfl
lemma VV_z {p q r s} (h : mu p q ≠ mu r s) : VV p q r s = 0 := by simp [VV, v0, h]
variable [Fs]
lemma PB_ok {m i} (a : m < 14) (b : i < n0 m) : (PB m i).1 < m0 ∧ (PB m i).2 < m0 ∧ mu (PB m i).1 (PB m i).2 = m ∧ pidx (PB m i).1 (PB m i).2 = i := fa11.2.2 m a i b
lemma blk1 {m} (h : m < 14) (g : ℕ × ℕ → ℝ) (z : ∀ i ∈ sq2 m0, mu i.1 i.2 ≠ m → g i = 0) : ∑ i ∈ sq2 m0, g i = ∑ i ∈ range (n0 m), g (PB m i) := by
  refine (sum_of_injOn (PB m) (fun i hi j hj e => ?_) (fun i hi => ?_) (fun i hi e => z i hi fun k => e ?_) fun _ _ => rfl).symm
  --> i : ℕ;  hi : i ∈ ↑(range (n0 m));  j : ℕ;  hj : j ∈ ↑(range (n0 m));  e : PB m i = PB m j  ⊢ i = j
  · rw [← (PB_ok h (mem_range.1 hi)).2.2.2, e, (PB_ok h (mem_range.1 hj)).2.2.2]
  --> i : ℕ;  hi : i ∈ ↑(range (n0 m))  ⊢ PB m i ∈ ↑(sq2 m0)
  · simp [PB_ok h (mem_range.1 hi)]
  --> i : ℕ × ℕ;  hi : i ∈ sq2 m0;  e : i ∉ PB m '' ↑(range (n0 m));  k : mu i.1 i.2 = m
  --> ⊢ i ∈ PB m '' ↑(range (n0 m))
  · obtain ⟨a, b, c⟩ := k ▸ fa11.2.1 _ (mem_sq2.1 hi).1 _ (mem_sq2.1 hi).2; /-> a : pidx i.1 i.2 < n0 m;  b : PP m (pidx i.1 i.2) = i.1;  c : PQ m (pidx i.1 i.2) = i.2 -/ exact ⟨_, mem_range.2 a, Prod.ext b c⟩
lemma blk (g : ℕ × ℕ → ℝ) : ∑ i ∈ sq2 m0, g i = ∑ m ∈ range 14, ∑ i ∈ range (n0 m), g (PB m i) := by
  rw [← sum_fiberwise_of_maps_to (g := fun i : ℕ × ℕ => mu i.1 i.2) fun _ _ => mem_range.2 (mu_lt _ _)]
  --> ⊢ ∑ j ∈ range 14, ∑ i ∈ sq2 m0 with mu i.1 i.2 = j, g i = ∑ m ∈ range 14, ∑ i ∈ range (n0 m), g (PB m i)
  refine scg fun m h => ?_
  --> m : ℕ;  h : m < 14  ⊢ ∑ i ∈ sq2 m0 with mu i.1 i.2 = m, g i = ∑ i ∈ range (n0 m), g (PB m i)
  rw [sum_filter, blk1 h _ fun _ _ k => if_neg k]; /-> ⊢ (∑ i ∈ range (n0 m), if mu (PB m i).1 (PB m i).2 = m then g (PB m i) else 0) = ∑ i ∈ range (n0 m), g (PB m i) -/ exact scg fun i hi => if_pos (PB_ok h hi).2.2.1
lemma VV_blk {m i} (h : m < 14) (hi : i < n0 m) (x : ℕ × ℕ → ℝ) : ∑ j ∈ sq2 m0, VV (PB m i).1 (PB m i).2 j.1 j.2 * x j = ∑ j ∈ range (n0 m), vm m i j * x (PB m j) := by
  rw [blk1 h _ fun j _ k => by rw [VV_z (by rw [(PB_ok h hi).2.2.1]; exact k.symm), zero_mul]]
  --> ⊢ ∑ i_1 ∈ range (n0 m), VV (PB m i).1 (PB m i).2 (PB m i_1).1 (PB m i_1).2 * x (PB m i_1) = …
  exact scg fun j hj => by simp only [VV, vm, hi, hj, PB_ok h hi, PB_ok h hj, and_self, if_true]; /-> j : ℕ;  hj : j < n0 m  ⊢ v0 (PB m i).1 (PB m i).2 (PB m j).1 (PB m j).2 * x (PB m j) = v0 (PP m i) (PQ m i) (PP m j) (PQ m j) * x (PB m j) -/ rfl
lemma VV_two {m} (h : m < 14) (f x : ℕ × ℕ → ℝ) (z : ∀ j ∈ sq2 m0, mu j.1 j.2 ≠ m → x j = 0) :
    ∑ i ∈ sq2 m0, ∑ j ∈ sq2 m0, VV i.1 i.2 j.1 j.2 * (f i * x j) = ∑ i ∈ range (n0 m), (∑ j ∈ range (n0 m), vm m i j * x (PB m j)) * f (PB m i) := by
  rw [blk1 h _ fun i _ k => sum_eq_zero fun j hj => by by_cases e : mu j.1 j.2 = m; rw [VV_z (by rwa [e]), zero_mul]; /-> i : ℕ × ℕ;  x✝ : i ∈ sq2 m0;  k : mu i.1 i.2 ≠ m;  j : ℕ × ℕ;  hj : j ∈ sq2 m0;  e : ¬mu j.1 j.2 = m  ⊢ VV i.1 i.2 j.1 j.2 * (f i * x j) = 0 -/ simp [z j hj e]]
  --> ⊢ ∑ i ∈ range (n0 m), ∑ x_1 ∈ sq2 m0, VV (PB m i).1 (PB m i).2 x_1.1 x_1.2 * (f (PB m i) * x x_1) = …
  exact scg fun i hi => by rw [← VV_blk h hi, sum_mul]; /-> i : ℕ;  hi : i < n0 m  ⊢ … = ∑ i_1 ∈ sq2 m0, VV (PB m i).1 (PB m i).2 i_1.1 i_1.2 * x i_1 * f (PB m i) -/ exact sum_congr rfl fun _ _ => by ring
lemma kap_lin {ι : Type} {s : Finset ι} {F} {G : ι → S2 → ℂ} (c : ι → ℂ) (d : Dec F) (h : ∀ i ∈ s, Dec (G i)) : kap F (fun z => ∑ i ∈ s, c i * G i z) = ∑ i ∈ s, c i * kap F (G i) := by
  simp only [kap, mul_sum, mul_left_comm _ (c _)]; /-> ⊢ (ip F fun z => ∑ x ∈ s, c x * (↑‖z.1 - z.2‖ * G x z)) = ∑ i ∈ s, c i * ip F fun z => ↑‖z.1 - z.2‖ * G i z -/ exact ip_lin c d.l2 fun i hi => (h i hi).rmul
lemma lt0 {p} (h : p < m0) : p < l_M := h.trans_le mM
lemma baz (c) : (kap (gem φ m0 (Vap m0 VV c)) (gem φ m0 (Vap m0 VV c))).re ≤ VC m0 VV c c := by
  let κ (i j : ℕ × ℕ) : ℝ := if mu i.1 i.2 = mu j.1 j.2 then l_J i.1 i.2 j.1 j.2 else 0
  have D (i) (h : i ∈ sq2 m0) : Dec (pp φ i) := ((φ_on.mono mM).pp h).dec
  have K {i j} (a : i ∈ sq2 m0) (b : j ∈ sq2 m0) : kap (pp φ i) (pp φ j) = κ i j := by
    rw [mem_sq2] at a b; simp only [κ]; split_ifs with e
    --> a : i.1 < m0 ∧ i.2 < m0;  b : j.1 < m0 ∧ j.2 < m0;  e : mu i.1 i.2 = mu j.1 j.2
    --> ⊢ kap (pp φ i) (pp φ j) = ↑(l_J i.1 i.2 j.1 j.2)
    exacts [J_kap (lt0 a.1) (lt0 a.2) (lt0 b.1) (lt0 b.2) e, (pp_ch (lt0 a.1) (lt0 a.2)).orth ((pp_ch (lt0 b.1) (lt0 b.2)).kmul (·)) (zne (mu_lt _ _) (mu_lt _ _) e)]
  have R (x d : ℕ × ℕ → ℝ) (e : ∀ i, d i = ∑ j ∈ sq2 m0, VV i.1 i.2 j.1 j.2 * x j) : ∑ i ∈ sq2 m0, d i * ∑ j ∈ sq2 m0, κ i j * d j ≤ ∑ i ∈ sq2 m0, x i * d i := by
    rw [blk, blk fun i => x i * d i]; refine sle fun m h => ?_
    --> m : ℕ;  h : m < 14
    --> ⊢ ∑ i ∈ range (n0 m), d (PB m i) * ∑ j ∈ sq2 m0, κ (PB m i) j * d j ≤ ∑ i ∈ range (n0 m), x (PB m i) * d (PB m i)
    have e {i} (hi : i ∈ range (n0 m)) := (e _).trans (VV_blk h (mem_range.1 hi) x)
    --> e : ∀ {i : ℕ}, i ∈ range (n0 m) → d (PB m i) = ∑ j ∈ range (n0 m), vm m i j * x (PB m j)
    have k {i} (hi : i ∈ range (n0 m)) : ∑ j ∈ sq2 m0, κ (PB m i) j * d j = ∑ j ∈ range (n0 m), kvm m i j * x (PB m j) := by
      have o {i} (hi : i ∈ range (n0 m)) := (PB_ok h (mem_range.1 hi)).2.2.1
      --> o : ∀ {i : ℕ}, i ∈ range (n0 m) → mu (PB m i).1 (PB m i).2 = m
      rw [blk1 h _ fun j _ k => by simp [κ, o hi, k.symm]]; simp +contextual only [κ, o hi, o, if_true, e, kvm, sum_mul, mul_sum, mul_assoc]; /-> ⊢ ∑ x_1 ∈ range (n0 m), ∑ i_1 ∈ range (n0 m), l_J (PB m i).1 (PB m i).2 (PB m x_1).1 (PB m x_1).2 * (vm m x_1 i_1 * x (PB m i_1)) = ∑ j ∈ range (n0 m), ∑ x_1 ∈ range (n0 m), l_J (PP m i) (PQ m i) (PP m x_1) (PQ m x_1) * (vm m x_1 j * x (PB m j)) -/ exact sum_comm
    have PS {m v} (h : psd m v) (l) : 0 ≤ bl m m l l v := by simpa only [bl, mul_sum, mul_assoc] using h l
    have P := PS (fa15 m h) fun i => x (PB m i)
    --> P : 0 ≤ bl (n0 m) (n0 m) (fun i => x (PB m i)) (fun i => x (PB m i)) fun i j => vm m i j - ∑ k ∈ range (n0 m), vm m k i * kvm m k j
    rw [bl_sub, bl_fac, sub_nonneg] at P; simp +contextual only [k, e]; /-> P : ∑ a ∈ range (n0 m), (∑ i ∈ range (n0 m), vm m a i * x (PB m i)) * ∑ j ∈ range (n0 m), kvm m a j * x (PB m j) ≤ bl (n0 m) (n0 m) (fun i => x (PB m i)) (fun i => x (PB m i)) (vm m)  ⊢ ∑ x_1 ∈ range (n0 m), (∑ j ∈ range (n0 m), vm m x_1 j * x (PB m j)) * ∑ j ∈ range (n0 m), kvm m x_1 j * x (PB m j) ≤ ∑ x_1 ∈ range (n0 m), x (PB m x_1) * ∑ j ∈ range (n0 m), vm m x_1 j * x (PB m j) -/ exact P
  refine le_of_eq_of_le ?_ ((add_le_add (R (fun i => (c i).re) (fun i => (Vap m0 VV c i).re) (by simp [Vap])) (R (fun i => (c i).im) (fun i => (Vap m0 VV c i).im) (by simp [Vap]))).trans_eq ?_)
  --> ⊢ … = ∑ i ∈ sq2 m0, (Vap m0 VV c i).re * ∑ j ∈ sq2 m0, κ i j * (Vap m0 VV c j).re + ∑ i ∈ sq2 m0, (Vap m0 VV c i).im * ∑ j ∈ sq2 m0, κ i j * (Vap m0 VV c j).im
  · generalize Vap m0 VV c = d
    --> d : ℕ × ℕ → ℂ
    --> ⊢ (kap (gem φ m0 d) (gem φ m0 d)).re = ∑ i ∈ sq2 m0, (d i).re * ∑ j ∈ sq2 m0, κ i j * (d j).re + ∑ i ∈ sq2 m0, (d i).im * ∑ j ∈ sq2 m0, κ i j * (d j).im
    rw [kap, show ip (gem φ m0 d) _ = _ from ip_lin' _ ((φ_on.mono mM).gem d).dec.rmul.l2 D, Complex.re_sum, ← sum_add_distrib]; refine sum_congr rfl fun i hi => ?_
    --> i : ℕ × ℕ;  hi : i ∈ sq2 m0
    --> ⊢ ((starRingEnd ℂ) (d i) * ip (pp φ i) fun z => ↑‖z.1 - z.2‖ * gem φ m0 d z).re = … + …
    rw [← kap, show kap _ (gem φ m0 d) = _ from kap_lin d (D i hi) D]; simp only [mul_sum, Complex.re_sum, ← sum_add_distrib]
    --> ⊢ ∑ i_1 ∈ sq2 m0, ((starRingEnd ℂ) (d i) * (d i_1 * kap (pp φ i) (pp φ i_1))).re = ∑ x ∈ sq2 m0, ((d i).re * (κ i x * (d x).re) + (d i).im * (κ i x * (d x).im))
    exact sum_congr rfl fun j hj => by rw [K hi hj]; simp; /-> j : ℕ × ℕ;  hj : j ∈ sq2 m0  ⊢ (d i).re * ((d j).re * κ i j) + (d i).im * ((d j).im * κ i j) = (d i).re * (κ i j * (d j).re) + (d i).im * (κ i j * (d j).im) -/ ring
  --> ⊢ ∑ i ∈ sq2 m0, (c i).re * (Vap m0 VV c i).re + ∑ i ∈ sq2 m0, (c i).im * (Vap m0 VV c i).im = VC m0 VV c c
  · simp only [VC, Vap, Complex.re_sum, Complex.im_sum, mul_sum, ← sum_add_distrib]; congr! 2; simp [ri]; /-> x✝¹ : ℕ × ℕ;  a✝¹ : x✝¹ ∈ sq2 m0;  x✝ : ℕ × ℕ;  a✝ : x✝ ∈ sq2 m0  ⊢ (c x✝¹).re * (VV x✝¹.1 x✝¹.2 x✝.1 x✝.2 * (c x✝).re) + (c x✝¹).im * (VV x✝¹.1 x✝¹.2 x✝.1 x✝.2 * (c x✝).im) = VV x✝¹.1 x✝¹.2 x✝.1 x✝.2 * ((c x✝¹).re * (c x✝).re + (c x✝¹).im * (c x✝).im) -/ ring
lemma SU_ok : SU.Ok where
  fr := φ_fr
  on := φ_on
  mM := mM
  ch p (h : p < l_M) := by simpa only [SU, lz, h, if_true] using φ_ch h
  cj _ := φ_cj
  bb := bb
  bk := bk
  bz p := by
    --> ⊢ SU.lz (SU.bar p) = -SU.lz p
    show lz (br p) = -lz p
    by_cases h : p < l_M
    --> h : p < l_M
    · obtain ⟨a, -, b, -, d, -⟩ := fa7.2.2.2 p h; /-> a : l_lab p < 14;  b : l_bar p < l_M;  d : (l_lab (l_bar p) + l_lab p) % 14 = 0 -/ simp only [lz, br, h, b, if_true, (neg_lab a (fa7.2.2.2 _ b).1 d).2.2]
    --> h : ¬p < l_M
    · simp [lz, br, h]
  bh _ a _ b := bh a b
  bV p (a : p < m0) q (b : q < m0) r (c : r < m0) s (d : s < m0) := by
    --> ⊢ SU.V (SU.bar p) (SU.bar q) (SU.bar r) (SU.bar s) = SU.V p q r s
    simp only [SU, VV, bk m0 (by simp)]; /-> ⊢ (if p < m0 ∧ q < m0 ∧ r < m0 ∧ s < m0 then v0 (br p) (br q) (br r) (br s) else 0) = if p < m0 ∧ q < m0 ∧ r < m0 ∧ s < m0 then v0 p q r s else 0 -/ simp only [br, lt0 a, lt0 b, lt0 c, lt0 d, if_true, (fa11.1 p a q b r c s d).2]
  bl _ := blam
  hz p (a : p < l_M) q (b : q < l_M) := ((hfact a).2.2.2 q b).2.2.imp_right fun h => by simp only [SU, lz, a, b, h.1]
  Vz p q r s := or_iff_not_imp_left.2 fun h => by
    --> ⊢ SU.lz p + SU.lz q = SU.lz r + SU.lz s
    obtain ⟨⟨a, b, c, d⟩, -⟩ := ite_ne_right_iff.1 h
    --> a : p < m0;  b : q < m0;  c : r < m0;  d : s < m0
    simp only [SU, lz, lt0 a, lt0 b, lt0 c, lt0 d, if_true, ← mu_z, not_not.1 (mt VV_z h)]
  tail := tail_ok
  baz := baz
lemma rok : rows.Ok l_M := fa16.1
lemma En_ok {r i} (hr : r < l_nR) (hi : i < l_rl r) : (En r i).1 < l_M ∧ (En r i).2 < l_M ∧ mu (En r i).1 (En r i).2 = rmu r ∧ l_er (l_ro r+i) = r := by
  obtain ⟨a, b, -, c⟩ := (fa16.1 r hr).2.2.2.2.2.2.2 i hi; /-> a : l_ep r i < l_M;  b : l_eq r i < l_M;  c : l_er (l_ro r + i) = r -/ exact ⟨a, b, (fa17.2.2 r hr).2.2.2.2.1 i hi, c⟩
lemma row_gain {r} (hr : r < l_nR) (c s) : SU.Gain (rows.ev Cor r) (rmu r) c (2*∑ i ∈ range (l_rl r), Xi r i * ri s (c (En r i)) - ‖s‖^2*qq r) := by
  obtain ⟨m14, -, -, -, -, xrw, hxr, ht⟩ := fa17.2.2 r hr
  --> m14 : rmu r < 14;  xrw : ∀ j < xn r, xrow (xo r + j) = r;  hxr : xn r + rt r = 0 ∨ xr (rx r) = r
  --> ht : rt r = 0 ∨ l_rk r 0 = 0 ∧ l_rk r 1 < 3 ∧ l_rk r 2 < 3 ∧ l_rk r 3 < 3 ∧ tmu (rt r - 1) = rmu r ∧ ∀ p < l_M, ∀ q < l_M, mu p q ≠ rmu r ∨ l_pos r p q < l_rl r ∧ l_ep r (l_pos r p q) = p ∧ l_eq r (l_pos r p q) = q
  have Eo {i} (hi : i < l_rl r) := En_ok hr hi
  --> Eo : ∀ {i : ℕ}, i < l_rl r → (En r i).1 < l_M ∧ (En r i).2 < l_M ∧ mu (En r i).1 (En r i).2 = rmu r ∧ l_er (l_ro r + i) = r
  have X' {j} (hj : j < xn r) : n0 (rmu r)+j < l_rl r := by unfold l_rl; /-> ⊢ n0 (rmu r) + j < n0 (rmu r) + xn r -/ omega
  have P' {j} (hj : j < n0 (rmu r)) : j < l_rl r := by unfold l_rl; /-> ⊢ j < n0 (rmu r) + xn r -/ omega
  have Ed {i} (hi : i < l_rl r) : Dec (pp φ (En r i)) := pp_dec (Eo hi).1 (Eo hi).2.1
  have Ec {i} (hi : i < l_rl r) : Ch (rmu r) (pp φ (En r i)) := (Eo hi).2.2.1 ▸ pp_ch (Eo hi).1 (Eo hi).2.1
  have EJ {i j} (hi : i < l_rl r) (hj : j < l_rl r) : kap (pp φ (En r i)) (pp φ (En r j)) = l_J (l_ep r i) (l_eq r i) (l_ep r j) (l_eq r j) :=
    J_kap (Eo hi).1 (Eo hi).2.1 (Eo hj).1 (Eo hj).2.1 ((Eo hi).2.2.1.trans (Eo hj).2.2.1.symm)
  obtain ⟨ρ, σ, U, d, sy, fm, z, c1, c2, c3, e0, e1, sup, co⟩ : ∃ ρ σ U, Dec ρ ∧ (∀ z : S2, ρ z.swap = ρ z) ∧ FM WF (fun z => ρ z - gem φ l_M σ z) U ∧ (¬rows.ev Cor r → ∀ z, ρ z = 0 ∧ U z = 0) ∧
      Ch (rmu r) ρ ∧ Ch (rmu r) (gem φ l_M σ) ∧ Ch (rmu r) U ∧ (∀ i < l_rl r, cc φ ρ (En r i) = tpart 0 r i) ∧ (∀ i < l_rl r, kap (pp φ (En r i)) ρ = tpart 1 r i) ∧
      (∀ p < l_M, ∀ q < l_M, ¬rows.In r p q → cc φ ρ (p,q) = 0) ∧
      (kap ρ ρ).re + (ip (fun z => ρ z - gem φ l_M σ z) U).re/alpha + 2/delta*∑ q ∈ range 3, nr (qc φ l_M q ρ) = if rt r = 0 then 0 else tcost (rt r-1) := by
    by_cases t : rt r = 0
    --> t : rt r = 0
    · refine ⟨fun _ => 0, 0, fun _ => 0, .zero, by simp, by simpa [gem] using FM.zero, by simp, .zero, .lin (by simp), .zero, ?_⟩
      --> ⊢ (∀ i < l_rl r, cc φ (fun x => 0) (En r i) = ↑(tpart 0 r i)) ∧ (∀ i < l_rl r, (kap (pp φ (En r i)) fun x => 0) = ↑(tpart 1 r i)) ∧ (∀ p < l_M, ∀ q < l_M, ¬rows.In r p q → cc φ (fun x => 0) (p, q) = 0) ∧ (kap (fun x => 0) fun x => 0).re + (ip (fun z => (fun x => 0) z - gem φ l_M 0 z) fun x => 0).re / alpha + 2 / delta * ∑ q ∈ range 3, nr (qc φ l_M q fun x => 0) = …
      simp [tpart, t, cc, kap, ip, nr, qc, qrj, prj, ctr]
    --> t : ¬rt r = 0
    obtain ⟨t0, t1, t2, t3, tm, al⟩ := ht.resolve_left t
    --> t0 : l_rk r 0 = 0;  t1 : l_rk r 1 < 3;  t2 : l_rk r 2 < 3;  t3 : l_rk r 3 < 3
    --> tm : tmu (rt r - 1) = rmu r
    --> al : ∀ p < l_M, ∀ q < l_M, mu p q ≠ rmu r ∨ l_pos r p q < l_rl r ∧ l_ep r (l_pos r p q) = p ∧ l_eq r (l_pos r p q) = q
    simp only [tpart, t, if_false]; generalize rt r-1 = k at *
    --> k : ℕ;  ht : rt r = 0 ∨ l_rk r 0 = 0 ∧ l_rk r 1 < 3 ∧ l_rk r 2 < 3 ∧ l_rk r 3 < 3 ∧ tmu k = rmu r ∧ …
    --> tm : tmu k = rmu r
    --> ⊢ ∃ ρ σ U, Dec ρ ∧ (∀ (z : S2), ρ (Prod.swap z) = ρ z) ∧ … ∧ … ∧ Ch (↑(rmu r)) ρ ∧ Ch (↑(rmu r)) (gem φ l_M σ) ∧ Ch (↑(rmu r)) U ∧ (∀ i < l_rl r, cc φ ρ (En r i) = ↑(∑ e ∈ range nG, tau k e * TI 0 e (l_ep r i) (l_eq r i))) ∧ (∀ i < l_rl r, kap (pp φ (En r i)) ρ = ↑(∑ e ∈ range nG, tau k e * TI 1 e (l_ep r i) (l_eq r i))) ∧ … ∧ … = tcost k
    have hk := tm ▸ m14
    --> hk : tmu k < 14
    obtain ⟨σ, U, a, b, c, e⟩ := tail_row hk
    --> σ : ℕ × ℕ → ℂ;  U : S2 → ℂ;  a : FM WF (fun z => Rk 0 k z - gem φ l_M σ z) U
    --> b : Ch (↑(tmu k)) (gem φ l_M σ);  c : Ch (↑(tmu k)) U
    --> e : (ip (fun z => Rk 0 k z - gem φ l_M σ z) U).re = tres k
    have C (j) {i} (hi : i < l_rl r) := (cc_Rk j hk (Eo hi).1 (Eo hi).2.1).trans (congrArg _ (if_pos ((Eo hi).2.2.1.trans tm.symm)))
    --> C : ∀ (j : ℕ) {i : ℕ}, i < l_rl r → cc φ (Rk j k) ((En r i).1, (En r i).2) = ↑(∑ e ∈ range nG, tau k e * TI j e (En r i).1 (En r i).2)
    refine ⟨Rk 0 k, σ, U, Rk_dec _ _, fun z => ?_, a, fun h => absurd ⟨t0, t1, t2, t3⟩ h, tm ▸ Rk_ch _ _, tm ▸ b, tm ▸ c, fun i => C 0, fun i hi => by rw [kap, Rk_1]; exact C 1 hi, fun p hp q hq n => ?_, ?_⟩
    --> z : S2  ⊢ Rk 0 k (Prod.swap z) = Rk 0 k z
    · simp only [Rk, rng0, ρh, ecg, Prod.swap, gs_symm _ z.1 z.2, mul_comm (gs _ _ z.2) (gs _ _ z.1)]
    --> p : ℕ;  hp : p < l_M;  q : ℕ;  hq : q < l_M;  n : ¬rows.In r p q  ⊢ cc φ (Rk 0 k) (p, q) = 0
    · rw [cc_Rk 0 hk hp hq, tm, if_neg ((al p hp q hq).resolve_right n)]; /-> ⊢ ↑0 = 0 -/ rfl
    --> ⊢ (kap (Rk 0 k) (Rk 0 k)).re + (ip (fun z => Rk 0 k z - gem φ l_M σ z) U).re / alpha + 2 / delta * ∑ q ∈ range 3, nr (qc φ l_M q (Rk 0 k)) = tcost k
    · rw [kap, Rk_1, tee_eq, e, three_eq hk, tcost]
  let Y (z : S2) := ∑ j ∈ range (xn r), xi (xo r+j) * pp φ (En r (n0 (rmu r)+j)) z
  have Dj (j) (hj : j ∈ range (xn r)) := Ed (X' (mem_range.1 hj))
  --> Dj : ∀ j ∈ range (xn r), Dec (pp φ (En r (n0 (rmu r) + j)))
  have dY : Dec Y := dlin _ fun j hj => Ed (X' hj)
  have cX : Ch (rmu r) fun z => ρ z + Y z := c1.add (.lin fun j hj => .inr (Ec (X' (mem_range.1 hj))))
  have T : SU.Tup (rows.ev Cor r) (fun z => ρ z + Y z) ρ _ U := ⟨d, sy, ⟨fun i => -∑ j ∈ range (xn r), if En r (n0 (rmu r)+j) = i then (xi (xo r+j) : ℂ) else 0, by
    --> ⊢ (fun z => ρ z + Y z) = fun z => ρ z - gem SU.φ SU.M (fun i => -∑ j ∈ range (xn r), if En r (n0 (rmu r) + j) = i then ↑(xi (xo r + j)) else 0) z
    ext z; simp only [gem, neg_mul, sum_neg_distrib, sub_neg_eq_add, sum_mul]; rw [sum_comm]; congr 1
    --> z : S2
    --> ⊢ Y z = ∑ y ∈ range (xn r), ∑ x ∈ sq2 SU.M, (if En r (n0 (rmu r) + y) = x then ↑(xi (xo r + y)) else 0) * pp SU.φ x z
    exact scg fun j hj => by simp only [ite_mul, zero_mul, sum_ite_eq]; exact (if_pos (mem_sq2.2 ⟨(Eo (X' hj)).1, (Eo (X' hj)).2.1⟩)).symm⟩, ⟨σ, rfl⟩, fm, z⟩
  --> T : SU.Tup (rows.ev Cor r) (fun z => ρ z + Y z) ρ (fun z => ρ z - gem SU.φ SU.M σ z) U
  have KY {i} (hi : i < l_rl r) : kap (pp φ (En r i)) Y = kxi r i (xn r) := (kap_lin _ (Ed hi) Dj).trans (by simp only [kxi]; push_cast; /-> i : ℕ;  hi : i < l_rl r  ⊢ ∑ i_1 ∈ range (xn r), ↑(xi (xo r + i_1)) * kap (pp φ (En r i)) (pp φ (En r (n0 (rmu r) + i_1))) = ∑ x ∈ range (xn r), ↑(l_J (l_ep r i) (l_eq r i) (l_ep r (n0 (rmu r) + x)) (l_eq r (n0 (rmu r) + x))) * ↑(xi (xo r + x)) -/ exact scg fun j hj => by rw [EJ hi (X' hj), mul_comm])
  have ka {F} (dF : Dec F) : kap F (fun z => ρ z + Y z) = kap F ρ + kap F Y := by simp only [kap, mul_add]; /-> ⊢ (ip F fun z => ↑‖z.1 - z.2‖ * ρ z + ↑‖z.1 - z.2‖ * Y z) = (ip F fun z => ↑‖z.1 - z.2‖ * ρ z) + ip F fun z => ↑‖z.1 - z.2‖ * Y z -/ exact ip_add dF.l2 d.rmul dY.rmul
  obtain ⟨t, t1, t2, t3⟩ : ∃ t : ℕ × ℕ → ℝ, (∀ j ∈ sq2 m0, SU.tv (fun z => ρ z + Y z) j = t j) ∧ (∀ j ∈ sq2 m0, mu j.1 j.2 ≠ rmu r → t j = 0) ∧ ∀ j ∈ range (n0 (rmu r)), t (PB (rmu r) j) = tt r j := by
    refine ⟨fun j => if mu j.1 j.2 = rmu r then tt r (pidx j.1 j.2) else 0, fun j hj => ?_, fun _ _ h => if_neg h, fun j hj => by simp only [PB_ok m14 (mem_range.1 hj), if_true]⟩
    --> j : ℕ × ℕ;  hj : j ∈ sq2 m0
    --> ⊢ SU.tv (fun z => ρ z + Y z) j = ↑((fun j => if mu j.1 j.2 = rmu r then tt r (pidx j.1 j.2) else 0) j)
    rw [mem_sq2] at hj; dsimp only; split_ifs with e
    --> hj : j.1 < m0 ∧ j.2 < m0;  e : mu j.1 j.2 = rmu r
    --> ⊢ SU.tv (fun z => ρ z + Y z) j = ↑(tt r (pidx j.1 j.2))
    · obtain ⟨a, b, c⟩ := e ▸ fa11.2.1 _ hj.1 _ hj.2
      --> a : pidx j.1 j.2 < n0 (rmu r);  b : PP (rmu r) (pidx j.1 j.2) = j.1
      --> c : PQ (rmu r) (pidx j.1 j.2) = j.2
      generalize pidx j.1 j.2 = i at a b c ⊢
      --> i : ℕ;  a : i < n0 (rmu r);  b : PP (rmu r) i = j.1;  c : PQ (rmu r) i = j.2
      --> ⊢ SU.tv (fun z => ρ z + Y z) j = ↑(tt r i)
      rw [show j = En r i from ((En_eq a).trans (Prod.ext b c)).symm]; refine (ka (Ed (P' a))).trans ?_
      --> ⊢ kap (pp φ (En r i)) ρ + kap (pp φ (En r i)) Y = ↑(tt r i)
      rw [e1 _ (P' a), KY (P' a), tt]; split_ifs with k
      --> k : xn r + rt r = 0  ⊢ ↑(tpart 1 r i) + ↑(kxi r i (xn r)) = ↑0
      · simp [kxi, tpart, Nat.add_eq_zero_iff.1 k]
      --> k : ¬xn r + rt r = 0  ⊢ ↑(tpart 1 r i) + ↑(kxi r i (xn r)) = ↑(ttab (rx r) i)
      · simp [ttab, hxr.resolve_left k, a, add_comm]
    --> hj : j.1 < m0 ∧ j.2 < m0;  e : ¬mu j.1 j.2 = rmu r  ⊢ SU.tv (fun z => ρ z + Y z) j = ↑0
    · exact (pp_ch (lt0 hj.1) (lt0 hj.2)).orth (cX.kmul (·)) (zne (mu_lt _ _) m14 e)
  have VT (f : ℕ × ℕ → ℝ) : ∑ i ∈ sq2 m0, ∑ j ∈ sq2 m0, VV i.1 i.2 j.1 j.2 * (f i * t j) = ∑ i ∈ range (n0 (rmu r)), vt r i * f (PB (rmu r) i) := by
    rw [VV_two m14 f t t2]; simp +contextual only [t3]; refine scg fun i _ => ?_; congr 1; unfold vt; split_ifs with k
    --> i : ℕ;  x✝ : i < n0 (rmu r);  k : xn r + rt r = 0
    --> ⊢ ∑ x ∈ range (n0 (rmu r)), vm (rmu r) i x * tt r x = 0
    · simp only [tt, k, if_true, mul_zero, sum_const_zero]
    --> i : ℕ;  x✝ : i < n0 (rmu r);  k : ¬xn r + rt r = 0
    --> ⊢ ∑ x ∈ range (n0 (rmu r)), vm (rmu r) i x * tt r x = vtab (rx r) i
    · rw [vtab, hxr.resolve_left k]
  convert T.gain cX c1 (c1.sub c2) c3 s c using 2
  --> ⊢ 2 * ∑ i ∈ range (l_rl r), Xi r i * ri s (c (En r i)) = SU.lin c fun z => s * (ρ z + Y z)
  · have tv : SU.tv (fun z => s * (ρ z + Y z)) = fun i => s * SU.tv (fun z => ρ z + Y z) i := by ext; /-> x✝ : ℕ × ℕ  ⊢ SU.tv (fun z => s * (ρ z + Y z)) x✝ = s * SU.tv (fun z => ρ z + Y z) x✝ -/ simp only [Setup.tv, kap, mul_left_comm _ s, ip_cmul]
    have sy (a b) : VC m0 VV a b = VC m0 VV b a := sum_comm.trans (sum_congr rfl fun _ _ => sum_congr rfl fun _ _ => by rw [VV_symm]; /-> a b : ℕ × ℕ → ℂ;  x✝³ : ℕ × ℕ;  x✝² : x✝³ ∈ sq2 m0;  x✝¹ : ℕ × ℕ;  x✝ : x✝¹ ∈ sq2 m0  ⊢ VV x✝³.1 x✝³.2 x✝¹.1 x✝¹.2 * ri (a x✝¹) (b x✝³) = VV x✝³.1 x✝³.2 x✝¹.1 x✝¹.2 * ri (b x✝³) (a x✝¹) -/ simp [ri, mul_comm])
    have a : VC m0 VV c (fun i => s * SU.tv (fun z => ρ z + Y z) i) = _ := .trans (sum_congr rfl fun _ _ => sum_congr rfl fun j hj => by simp only [t1 j hj]; congr 1; simp [ri]; ring) (VT fun i => ri s (c i))
    --> a : (VC m0 VV c fun i => s * SU.tv (fun z => ρ z + Y z) i) = ∑ i ∈ range (n0 (rmu r)), vt r i * ri s (c (PB (rmu r) i))
    have b : ip ρ (gem φ l_M c) = ∑ i ∈ range (l_rl r), c (En r i) * tpart 0 r i := by
      rw [φ_on.ip_gem _ d.l2, sq2, sum_product, Rows.sumP rok le_rfl hr _ fun p hp q hq n => by simp [sup p hp q hq n]]
      --> ⊢ ∑ i ∈ range (rows.rl r), c (rows.ep r i, rows.eq r i) * (starRingEnd ℂ) (cc φ ρ (rows.ep r i, rows.eq r i)) = …
      exact scg fun i hi => congrArg _ ((congrArg conj (e0 i hi)).trans (Complex.conj_ofReal _))
    have e : ip Y (gem φ l_M c) = ∑ j ∈ range (xn r), xi (xo r+j) * c (En r (n0 (rmu r)+j)) := (ip_lin' _ (φ_on.gem c).dec.l2 Dj).trans (scg fun j hj => by
      --> j : ℕ;  hj : j < xn r
      --> ⊢ (starRingEnd ℂ) ↑(xi (xo r + j)) * ip (pp φ (En r (n0 (rmu r) + j))) (gem φ l_M c) = ↑(xi (xo r + j)) * c (En r (n0 (rmu r) + j))
      rw [← cc, cc_gem φ_fr φ_on, if_pos (mem_sq2.2 ⟨(Eo (X' hj)).1, (Eo (X' hj)).2.1⟩), Complex.conj_ofReal])
    rw [Setup.lin, tv]; change _ = 2*(ip (gem φ l_M c) _).re - VC m0 VV _ _ - VC m0 VV _ _
    --> ⊢ … = (2 * (ip (gem φ l_M c) fun z => s * (ρ z + Y z)).re - VC m0 VV c fun i => s * SU.tv (fun z => ρ z + Y z) i) - VC m0 VV (fun i => s * SU.tv (fun z => ρ z + Y z) i) c
    rw [sy _ c, a, ip_cmul, ip_add (φ_on.gem c).dec.l2 d dY, ← ip_conj ρ, ← ip_conj Y, b, e]
    --> ⊢ … = 2 * (s * ((starRingEnd ℂ) (∑ i ∈ range (l_rl r), c (En r i) * ↑(tpart 0 r i)) + (starRingEnd ℂ) (∑ j ∈ range (xn r), ↑(xi (xo r + j)) * c (En r (n0 (rmu r) + j))))).re - ∑ i ∈ range (n0 (rmu r)), vt r i * ri s (c (PB (rmu r) i)) - ∑ i ∈ range (n0 (rmu r)), vt r i * ri s (c (PB (rmu r) i))
    have x : ∑ i ∈ range (l_rl r), Xi r i * ri s (c (En r i)) = ∑ i ∈ range (l_rl r), (s*conj (c (En r i) * tpart 0 r i)).re +
        (-∑ i ∈ range (n0 (rmu r)), vt r i * ri s (c (PB (rmu r) i)) + ∑ j ∈ range (xn r), (s*conj (xi (xo r+j) * c (En r (n0 (rmu r)+j)))).re) := by
      simp only [Xi, add_mul, sum_add_distrib]; refine congrArg₂ _ (scg fun _ _ => by simp [ri]; ring) ?_
      --> ⊢ ∑ x ∈ range (l_rl r), (if x < n0 (rmu r) then -vt r x else xi (xo r + (x - n0 (rmu r)))) * ri s (c (En r x)) = … + …
      rw [l_rl, sum_range_add, ← sum_neg_distrib]; /-> ⊢ ∑ x ∈ range (n0 (rmu r)), … + ∑ x ∈ range (xn r), (if n0 (rmu r) + x < n0 (rmu r) then -vt r (n0 (rmu r) + x) else xi (xo r + (n0 (rmu r) + x - n0 (rmu r)))) * ri s (c (En r (n0 (rmu r) + x))) = ∑ x ∈ range (n0 (rmu r)), -(vt r x * ri s (c (PB (rmu r) x))) + … -/ exact congrArg₂ _ (scg fun i hi => by simp [hi, En_eq hi]) (scg fun _ _ => by simp [ri]; /-> x✝ : x✝¹ < xn r  ⊢ xi (xo r + x✝¹) * (s.re * (c (En r (n0 (rmu r) + x✝¹))).re + s.im * (c (En r (n0 (rmu r) + x✝¹))).im) = s.re * (xi (xo r + x✝¹) * (c (En r (n0 (rmu r) + x✝¹))).re) + s.im * (xi (xo r + x✝¹) * (c (En r (n0 (rmu r) + x✝¹))).im) -/ ring)
    simp only [x, mul_add s, map_sum, mul_sum _ _ s, Complex.add_re, Complex.re_sum]; ring
  --> ⊢ ‖s‖ ^ 2 * qq r = ‖s‖ ^ 2 * SU.cost (fun z => ρ z + Y z) ρ (fun z => ρ z - gem SU.φ SU.M σ z) U
  congr 1
  --> ⊢ qq r = SU.cost (fun z => ρ z + Y z) ρ (fun z => ρ z - gem SU.φ SU.M σ z) U
  have a : VC m0 VV (SU.tv fun z => ρ z + Y z) (SU.tv fun z => ρ z + Y z) = ∑ i ∈ range (n0 (rmu r)), tt r i * vt r i :=
    .trans (sum_congr rfl fun i hi => sum_congr rfl fun j hj => by simp [t1 i hi, t1 j hj, ri]) ((VT t).trans (sum_congr rfl fun i hi => by rw [t3 i hi, mul_comm]))
  have KL {F} (dF : Dec F) {v : ℕ → ℝ} (h : ∀ i < l_rl r, kap (pp φ (En r i)) F = v i) : (kap Y F).re = ∑ j ∈ range (xn r), xi (xo r+j) * v (n0 (rmu r)+j) := by
    rw [show kap Y F = _ from ip_lin' _ dF.rmul.l2 Dj, Complex.re_sum]; /-> ⊢ ∑ i ∈ range (xn r), ((starRingEnd ℂ) ↑(xi (xo r + i)) * ip (pp φ (En r (n0 (rmu r) + i))) fun z => ↑‖z.1 - z.2‖ * F z).re = … -/ exact scg fun j hj => by rw [← kap, h _ (X' hj)]; /-> j : ℕ;  hj : j < xn r  ⊢ ((starRingEnd ℂ) ↑(xi (xo r + j)) * ↑(v (n0 (rmu r) + j))).re = xi (xo r + j) * v (n0 (rmu r) + j) -/ simp
  have kc (f g) : (kap f g).re = (kap g f).re := by rw [← kap_conj, Complex.conj_re]
  have q : ∑ j ∈ range (xn r), qe (xo r+j) = (kap Y Y).re + 2*(kap Y ρ).re := by
    rw [KL d e1, KL dY fun _ => KY, mul_sum]; simp only [kxi]
    --> ⊢ ∑ j ∈ range (xn r), qe (xo r + j) = ∑ j ∈ range (xn r), xi (xo r + j) * ∑ j_1 ∈ range (xn r), l_J (l_ep r (n0 (rmu r) + j)) (l_eq r (n0 (rmu r) + j)) (l_ep r (n0 (rmu r) + j_1)) (l_eq r (n0 (rmu r) + j_1)) * xi (xo r + j_1) + ∑ i ∈ range (xn r), 2 * (xi (xo r + i) * tpart 1 r (n0 (rmu r) + i))
    rw [← tri (xn r) (fun i j => l_J (l_ep r (n0 (rmu r)+i)) (l_eq r (n0 (rmu r)+i)) (l_ep r (n0 (rmu r)+j)) (l_eq r (n0 (rmu r)+j))) (fun j => xi (xo r+j))
      fun i hi j hj => by simpa only [EJ (X' hi) (X' hj), EJ (X' hj) (X' hi), Complex.ofReal_re] using kc (pp φ (En r (n0 (rmu r)+i))) (pp φ (En r (n0 (rmu r)+j))), ← sum_add_distrib]
    --> ⊢ ∑ j ∈ range (xn r), qe (xo r + j) = ∑ x ∈ range (xn r), (xi (xo r + x) * (l_J (l_ep r (n0 (rmu r) + x)) (l_eq r (n0 (rmu r) + x)) (l_ep r (n0 (rmu r) + x)) (l_eq r (n0 (rmu r) + x)) * xi (xo r + x) + 2 * ∑ j ∈ range x, l_J (l_ep r (n0 (rmu r) + x)) (l_eq r (n0 (rmu r) + x)) (l_ep r (n0 (rmu r) + j)) (l_eq r (n0 (rmu r) + j)) * xi (xo r + j)) + 2 * (xi (xo r + x) * tpart 1 r (n0 (rmu r) + x)))
    exact scg fun j hj => by simp only [qe, xrw j hj, Nat.add_sub_cancel_left, qf, kxi]
  change _ = (kap _ _).re + (ip (fun z => ρ z - gem φ l_M σ z) U).re/alpha + 2/delta*∑ q ∈ range 3, nr (qc φ l_M q ρ) - VC m0 VV _ _
  --> ⊢ qq r = (kap (fun z => ρ z + Y z) fun z => ρ z + Y z).re + (ip (fun z => ρ z - gem φ l_M σ z) U).re / alpha + 2 / delta * ∑ q ∈ range 3, nr (qc φ l_M q ρ) - VC m0 VV (SU.tv fun z => ρ z + Y z) (SU.tv fun z => ρ z + Y z)
  rw [a, ka (d.add dY), Complex.add_re, kc _ ρ, kc _ Y, ka d, ka dY, qq, q, ← co]; simp only [Complex.add_re, kc ρ Y]; /-> ⊢ (kap Y Y).re + 2 * (kap Y ρ).re + ((kap ρ ρ).re + … + …) - ∑ i ∈ range (n0 (rmu r)), tt r i * vt r i = (kap ρ ρ).re + (kap Y ρ).re + ((kap Y ρ).re + (kap Y Y).re) + (ip (fun z => ρ z - gem φ l_M σ z) U).re / alpha + 2 / delta * ∑ q ∈ range 3, nr (qc φ l_M q ρ) - ∑ i ∈ range (n0 (rmu r)), tt r i * vt r i -/ ring
lemma hopL : Hop l_M hh l_nn l_nb l_hv := ⟨fun _ h => if_neg h.not_gt, fun _ h => (hfact h).2.2.1, fun _ _ _ _ => rfl⟩
lemma cl_ok (p) : cl p < nC ∧ min (cl p) 3 = min p 3 := by have := fa13.1 (min p m0) (by omega); have := m3; unfold cl; /-> this✝ : cl0 (min p m0) < nC ∧ min (cl0 (min p m0)) 3 = min (min p m0) 3;  this : 3 ≤ m0  ⊢ cl0 (min p m0) < nC ∧ min (cl0 (min p m0)) 3 = min p 3 -/ omega
lemma DD_pos (a b c d e) (h1 : a < b) (h2 : b < c) (h3 : d < e) (n : ¬(c = 2 ∧ d = 0 ∧ e < 3)) : 0 < DD a b c d e := by
  have x (p) : 0 ≤ ex p := by unfold ex; split_ifs with h; /-> h : m0 ≤ p ∧ p < l_M  ⊢ 0 ≤ hh p p -/ exacts [(hfact h.2).2.1.resolve_left h.1.not_gt, le_rfl]
  have := (cl_ok a).2; have := (cl_ok b).2; have := (cl_ok c).2; have := (cl_ok d).2; have := (cl_ok e).2
  --> this✝³ : min (cl a) 3 = min a 3;  this✝² : min (cl b) 3 = min b 3;  this✝¹ : min (cl c) 3 = min c 3
  --> this✝ : min (cl d) 3 = min d 3;  this : min (cl e) 3 = min e 3
  rcases fa13.2.1 _ (cl_ok a).1 _ (cl_ok b).1 _ (cl_ok c).1 _ (cl_ok d).1 _ (cl_ok e).1 with k | k | k | k | k
  --> k : cl b < 3 ∧ cl b ≤ cl a
  iterate 4 omega
  --> k : 0 < Dc (cl a) (cl b) (cl c) (cl d) (cl e)
  unfold DD; /-> ⊢ 0 < Dc (cl a) (cl b) (cl c) (cl d) (cl e) + (ex a + ex b + ex c + ex d + ex e) -/ linarith only [k, x a, x b, x c, x d, x e]
lemma gap {L} (hL : l_M ≤ L) (f) (A : Anti f) : SS L (fun a b c d e => DD a b c d e * (f a b c d e * f a b c d e)) ≤ BF L l_M m0 hh VV Ep f f := by
  have S (f : ℕ → ℕ → ℝ) (n) : ∑ i ∈ range (n*m0), f (i/m0) (i%m0) = ∑ p ∈ range n, ∑ q ∈ range m0, f p q := by
    induction n with
    --> ⊢ ∑ i ∈ range (0 * m0), f (i / m0) (i % m0) = ∑ p ∈ range 0, ∑ q ∈ range m0, f p q
    | zero => simp
    --> ih : ∑ i ∈ range (n * m0), f (i / m0) (i % m0) = ∑ p ∈ range n, ∑ q ∈ range m0, f p q
    --> ⊢ ∑ i ∈ range ((n + 1) * m0), f (i / m0) (i % m0) = ∑ p ∈ range (n + 1), ∑ q ∈ range m0, f p q
    | succ n ih => rw [add_one_mul, sum_range_add, ih, sum_range_succ _ n]; congr 1; /-> ⊢ ∑ x ∈ range m0, f ((n * m0 + x) / m0) ((n * m0 + x) % m0) = ∑ q ∈ range m0, f n q -/ exact scg fun j hj => by simp only [dm hj]
  have P {X : T4} (h : psd (m0*m0) fun i j => X (i/m0) (i%m0) (j/m0) (j%m0)) : PS4 m0 X := fun x => (h fun i => x (i/m0) (i%m0)).trans_eq (by
    --> X : T4;  h : psd (m0 * m0) fun i j => X (i / m0) (i % m0) (j / m0) (j % m0);  x : ℕ → ℕ → ℝ
    --> ⊢ ∑ i ∈ range (m0 * m0), ∑ j ∈ range (m0 * m0), x (i / m0) (i % m0) * (fun i j => X (i / m0) (i % m0) (j / m0) (j % m0)) i j * x (j / m0) (j % m0) = S4 m0 fun p q r s => X p q r s * (x p q * x r s)
    rw [S4, S3, ← S]; refine scg fun _ _ => ?_; rw [← S]; /-> x✝ : x✝¹ < m0 * m0  ⊢ ∑ j ∈ range (m0 * m0), x (x✝¹ / m0) (x✝¹ % m0) * … x✝¹ j * x (j / m0) (j % m0) = ∑ i ∈ range (m0 * m0), X (x✝¹ / m0) (x✝¹ % m0) (i / m0) (i % m0) * (x (x✝¹ / m0) (x✝¹ % m0) * x (i / m0) (i % m0)) -/ exact scg fun _ _ => by ring)
  obtain ⟨q, s, t, p, o, z⟩ := fa12
  --> q : psd (m0 * m0) fun i j => XQ (i / m0) (i % m0) (j / m0) (j % m0)
  --> s : psd (m0 * m0) fun i j => XS (i / m0) (i % m0) (j / m0) (j % m0)
  --> t : psd (m0 * m0) fun i j => XT (i / m0) (i % m0) (j / m0) (j % m0)
  --> p : psd (m0 * m0) fun i j => XP (i / m0) (i % m0) (j / m0) (j % m0) + XP (i % m0) (i / m0) (j % m0) (j / m0)
  --> o : psd m0 fun i j => XO i j
  --> z : con 4 + ∑ p ∈ range m0, ∑ q ∈ range m0, (4 * XQ p q p q - 2 * XQ p q q p + ∑ r ∈ range m0, ∑ s ∈ range m0, am p q * am r s * XS p q r s) ≤ 0
  have a := sos (h := hh) (V := v0) (am := am) (d1 := fun p => dd1 (cl p)) (d2 := fun p q => dd2 (cl p) (cl q)) (XP := XP) (XQ := XQ) (XS := XS) (XT := XT) (XO := XO) (d0 := con 4) (mM.trans hL) A
    (fun p a q b r c s d => (fa11.1 p a q b r c s d).1) (P q) (P s) (P t) (P p) o (fun _ _ => rfl) (fun _ _ _ _ => rfl) z
    fun p q h => by rw [cl.eq_1 p, min_eq_right h]; /-> p q : ℕ;  h : m0 ≤ p  ⊢ dd1 (cl0 m0) = 0 ∧ dd2 (cl0 m0) (cl q) = 0 ∧ dd2 (cl q) (cl0 m0) = 0 -/ exact ⟨fa23.1, fa23.2 _ (cl_ok q).1⟩
  --> a : (S5 L fun a b c d e => Dw (fun p q => con 4 / 20 + dd1 (cl p) / 4 + dd2 (cl p) (cl q) + (con 4 / 20 + dd1 (cl q) / 4 + dd2 (cl q) (cl p))) a b c d e * (f a b c d e * f a b c d e)) ≤ One L m0 hh f f + 12 * Pair L m0 v0 f f
  have b : Pair L m0 VV f f = Pair L m0 v0 f f := by unfold Pair; congr 1; ext; /-> ⊢ Q2 m0 VV (vw x✝³ f x✝² x✝¹ x✝) (vw x✝³ f x✝² x✝¹ x✝) = Q2 m0 v0 (vw x✝³ f x✝² x✝¹ x✝) (vw x✝³ f x✝² x✝¹ x✝) -/ exact S4.cg fun p a q b r c s d => by simp only [VV, a, b, c, d, and_self, if_true]
  have c := Hop.one (M := l_M) (h := fun p q => dl p q * ex p) (nn := fun p => if p < l_M then 1 else 0) (nb := fun p _ => p) (hv := fun p _ => ex p)
    ⟨fun _ h => if_neg h.not_gt, fun _ h _ _ => h, fun _ h _ _ => by simp [h]⟩ hL A A
  --> c : One L l_M (fun p q => dl p q * ex p) f f = 12 * Dot L f (hop (fun p => if p < l_M then 1 else 0) (fun p x => p) (fun p x => ex p) f)
  have d (c d) : Q1 l_M hh c d = Q1 m0 hh c d + Q1 l_M (fun p q => dl p q * ex p) c d := by
    simp only [Q1, S2', ← sum_lt mM, ite_sum_zero, ← sum_add_distrib]; refine scg fun p hp => scg fun q hq => ?_
    --> p : ℕ;  hp : p < l_M;  q : ℕ;  hq : q < l_M
    --> ⊢ hh p q * (c p * d q) = (if p < m0 then if q < m0 then hh p q * (c p * d q) else 0 else 0) + dl p q * ex p * (c p * d q)
    unfold dl ex; /-> ⊢ hh p q * (c p * d q) = … + ((if p = q then 1 else 0) * if m0 ≤ p ∧ p < l_M then hh p p else 0) * (c p * d q) -/ rcases ((hfact hp).2.2.2 q hq).2.2 with k | ⟨-, k⟩ <;> split_ifs <;> first | omega | (subst_vars; simp; done) | (subst_vars; simp [k])
  have e : One L l_M hh f f = One L m0 hh f f + One L l_M (fun p q => dl p q * ex p) f f := by simp only [One, d, S4.add]; ring
  rw [SS.all (by intros; rw [A.s1]; simp only [Dw]; ring) (by intros; rw [A.s2]; simp only [Dw]; ring) (by intros; rw [A.s3]; simp only [Dw]; ring) (by simp [A.z1]) (by simp [A.z3])] at a
  --> a : (12 * SS L …) ≤ …
  rw [BF, b, e, c]
  --> ⊢ … ≤ (One L m0 hh f f + 12 * Dot L f (hop (fun p => if p < l_M then 1 else 0) (fun p x => p) (fun p x => ex p) f)) / 12 + Pair L m0 v0 f f - Ep * Dot L f f
  refine le_of_eq_of_le (b := SS L _ + Dot L f _ + -Ep * Dot L f f) ?_ (by rw [add_div, mul_div_cancel_left₀ _ (by simp), sub_eq_add_neg, neg_mul, add_right_comm _ (Dot ..) (Pair ..)]; /-> ⊢ SS L ?m.944 + Dot L f ?m.945 + -(Ep * Dot L f f) ≤ One L m0 hh f f / 12 + Pair L m0 v0 f f + … + -(Ep * Dot L f f) -/ exact add_le_add (add_le_add (le_of_mul_le_mul_left (a.trans_eq (by ring)) (by simp)) le_rfl) le_rfl)
  --> ⊢ … = (SS L fun a b c d e => Dw (fun p q => con 4 / 20 + dd1 (cl p) / 4 + dd2 (cl p) (cl q) + (con 4 / 20 + dd1 (cl q) / 4 + dd2 (cl q) (cl p))) a b c d e * (f a b c d e * f a b c d e)) + … + -Ep * Dot L f f
  have x (p) (y : ℝ) : ∑ _ ∈ range (if p < l_M then 1 else 0), ex p * y = ex p * y := by by_cases h : p < l_M <;> simp [ex, h]
  --> x : ∀ (p : ℕ) (y : ℝ), ∑ x ∈ range (if p < l_M then 1 else 0), ex p * y = ex p * y
  simp only [Dot, ← SS.mul, ← SS.add, hop, x]; /-> ⊢ … = SS L fun a b c d e => … + f a b c d e * (ex a * f a b c d e + ex b * f a b c d e + ex c * f a b c d e + ex d * f a b c d e + ex e * f a b c d e) + -Ep * (f a b c d e * f a b c d e) -/ exact SS.cg (by intros; simp only [DD, Dc, dw, Dw]; /-> a✝² : a✝³ < b✝;  a✝¹ : b✝ < c✝;  a✝ : d✝ < e✝  ⊢ (long) -/ ring)
attribute [local irreducible] l_rowof l_pos l_ep l_eq l_rk l_rl l_nR l_er in
lemma covL : ∀ e < dets.nX, dets.ev (rows.cov m0) e = 1 := fa16.2
set_option maxHeartbeats 600000 in
lemma SU_cert : SU.Cert := by
  have lb {r t u v w} (k : rows.Is r t u v w) : (rmu r : Z14) = 2-(lz u+lz v+lz w) := by
    obtain ⟨hr, rfl, rfl, rfl, -⟩ := k; obtain ⟨-, a, b, c, -⟩ := rok r hr
    --> hr : r < rows.nR;  a : rows.rk r 1 < l_M;  b : rows.rk r 2 < l_M;  c : rows.rk r 3 < l_M
    --> ⊢ ↑(rmu r) = 2 - (lz (rows.rk r 1) + lz (rows.rk r 2) + lz (rows.rk r 3))
    have := (zeq (b := 2)).2 (fa17.2.2 r hr).2.1; push_cast at this
    --> this : ↑(rmu r) + ↑(l_lab (l_rk r 1)) + ↑(l_lab (l_rk r 2)) + ↑(l_lab (l_rk r 3)) = 2
    simp only [lz, a, b, c, if_true]; simp only [rows]; /-> ⊢ ↑(rmu r) = 2 - (↑(l_lab (l_rk r 1)) + ↑(l_lab (l_rk r 2)) + ↑(l_lab (l_rk r 3))) -/ linear_combination this
  have hs {t u v w p q} (k : rows.has t u v w p q = 1) : p < l_M ∧ q < l_M ∧ mu p q = rmu (rows.rowof t u v w) := by
    obtain ⟨a, b, c, d⟩ := rows.has_iff.1 k; obtain ⟨x, y, z, -⟩ := En_ok a.1 b; rw [show En _ _ = (p,q) from Prod.ext c d] at x y z; /-> a : rows.Is (rows.rowof t u v w) t u v w;  b : rows.pos (rows.rowof t u v w) p q < rows.rl (rows.rowof t u v w);  c : rows.ep (rows.rowof t u v w) (rows.pos (rows.rowof t u v w) p q) = p;  d : rows.eq (rows.rowof t u v w) (rows.pos (rows.rowof t u v w) p q) = q;  x : (p, q).1 < l_M;  y : (p, q).2 < l_M;  z : mu (p, q).1 (p, q).2 = rmu (rows.rowof t u v w) -/ exact ⟨x, y, z⟩
  have l3 : lz 0 = 0 ∧ lz 1 = 2 ∧ lz 2 = -2 := by simp only [lz, c_lt (c := 0) (by simp), c_lt (c := 1) (by simp), c_lt (c := 2) (by simp), if_true, lab3]; /-> ⊢ ↑0 = 0 ∧ ↑2 = 2 ∧ ↑12 = -2 -/ decide
  refine ⟨rows.yl Xi, rows.onK qq, fun t u v w c s => ?_, fun t u v w p q => or_iff_not_imp_left.2 fun h => ?_, l3.1, l3.2.1, l3.2.2, fun L (hL : l_M ≤ L) C A c2 => ?_⟩
  --> t u v w : ℕ;  c : ℕ × ℕ → ℂ;  s : ℂ
  --> ⊢ SU.Gain (Cor t u v w) (2 - (SU.lz u + SU.lz v + SU.lz w)) c ((2 * S2' SU.M fun p r => rows.yl Xi t u v w p r * ri s (c (p, r))) - ‖s‖ ^ 2 * rows.onK qq t u v w)
  · simp only [Rows.yl_eq, Rows.onK]; split_ifs with k
    --> k : rows.Is (rows.rowof t u v w) t u v w
    --> ⊢ SU.Gain (Cor t u v w) (2 - (SU.lz u + SU.lz v + SU.lz w)) c ((2 * S2' SU.M fun p r => rows.onP (rows.rowof t u v w) (Xi (rows.rowof t u v w)) p r * ri s (c (p, r))) - ‖s‖ ^ 2 * qq (rows.rowof t u v w))
    · have := row_gain k.1 c s; rw [lb k] at this; simp only [Rows.ev, k.2] at this
      --> this : SU.Gain (Cor t u v w) (2 - (lz u + lz v + lz w)) c (2 * ∑ i ∈ range (l_rl (rows.rowof t u v w)), Xi (rows.rowof t u v w) i * ri s (c (En (rows.rowof t u v w) i)) - ‖s‖ ^ 2 * qq (rows.rowof t u v w))
      erw [S2', Rows.sum_onP rok le_rfl k.1 _ fun p q => ri s (c (p,q))]; /-> ⊢ SU.Gain (Cor t u v w) (2 - (SU.lz u + SU.lz v + SU.lz w)) c (2 * ∑ i ∈ range (rows.rl (rows.rowof t u v w)), Xi (rows.rowof t u v w) i • ri s (c (rows.ep (rows.rowof t u v w) i, rows.eq (rows.rowof t u v w) i)) - ‖s‖ ^ 2 * qq (rows.rowof t u v w)) -/ exact this
    --> k : ¬rows.Is (rows.rowof t u v w) t u v w
    --> ⊢ SU.Gain (Cor t u v w) (2 - (SU.lz u + SU.lz v + SU.lz w)) c ((2 * S2' SU.M fun p r => 0 * ri s (c (p, r))) - ‖s‖ ^ 2 * 0)
    · simpa [S2'] using Setup.gain_zero _ _
  --> t u v w p q : ℕ;  h : ¬rows.yl Xi t u v w p q = 0
  --> ⊢ p < SU.M ∧ q < SU.M ∧ SU.lz p + SU.lz q + (SU.lz u + SU.lz v + SU.lz w) = 2
  · have k := (ite_ne_right_iff.1 h).1; obtain ⟨a, b, c⟩ := hs k
    --> k : rows.has t u v w p q = 1;  a : p < l_M;  b : q < l_M;  c : mu p q = rmu (rows.rowof t u v w)
    refine ⟨a, b, ?_⟩; have := lb (rows.has_iff.1 k).1; rw [← c, mu_z] at this
    --> this : ↑(l_lab p) + ↑(l_lab q) = 2 - (lz u + lz v + lz w)
    --> ⊢ SU.lz p + SU.lz q + (SU.lz u + SU.lz v + SU.lz w) = 2
    show lz p+lz q+(lz u+lz v+lz w) = 2; rw [lz.eq_1 p, lz.eq_1 q, if_pos a, if_pos b, this]; /-> ⊢ 2 - (lz u + lz v + lz w) + (lz u + lz v + lz w) = 2 -/ ring
  --> L : ℕ;  hL : l_M ≤ L;  C : ℕ → ℕ → ℕ → ℕ → ℕ → ℝ;  A : Anti C;  c2 : C 0 1 2 0 2 = 0
  --> ⊢ 0 ≤ SU.HF L C + 2 * C 0 1 2 0 1 * Ys L (rows.yl Xi) C - C 0 1 2 0 1 ^ 2 * SK L (rows.onK qq)
  let y (r i) := yt (l_ro r+i)
  have xt {r i} (hr : r < l_nR) (hi : i < l_rl r) : l_xt (l_ro r+i) = rows.ev (vw · l_X) r (En r i).1 (En r i).2 := by simp only [l_xt, (En_ok hr hi).2.2.2, Nat.add_sub_cancel_left]; /-> ⊢ l_xval r i = rows.ev (fun x => vw x l_X) r (En r i).1 (En r i).2 -/ rfl
  have YS (y f) : Ys L (rows.yl y) f = ∑ r ∈ range l_nR, wt (l_rk r 0) * ∑ i ∈ range (l_rl r), y r i * rows.ev (vw · f) r (En r i).1 (En r i).2 := Rows.sum_yl rok hL y (vw · f)
  have xo (a b c d e) (h : l_M ≤ c ∨ l_M ≤ e) : l_X a b c d e = 0 := by by_contra n; have := dets.bd _ _ _ _ _ n; simp only [dets] at this; /-> n : ¬l_X a b c d e = 0;  this : a < l_M ∧ b < l_M ∧ c < l_M ∧ d < l_M ∧ e < l_M  ⊢ False -/ omega
  have dw' (a b) : dw a b = dw b a := add_comm ..
  refine schur (m := m0) (E := Ep) (DD := DD) (X := l_X) (Z := Z) (y := rows.yl y) hopL hL (fun p a q b => ((hfact a).2.2.2 q b).1) VV_symm dets.anti A (gap hL) DD_pos
    (pen_le A M3 (fun _ _ h => if_neg h) (fun u v w p q a b c d e => ?_) DD_pos fun a b c d e => ?_) (fun f => ?_) (fun _ _ _ _ _ _ => Rows.yl_out rok y) xo fa17.1 fa17.2.1 c2 rfl ?_
  --> u v w p q : ℕ;  a : u < v;  b : v < 3;  c : w < 3;  d : p < l_M;  e : l_M ≤ q
  --> ⊢ (p = u ∨ p = v ∨ (if p < 3 then 3 else 1) * penw SU.M SU.lam SU.δ p q ≤ DD p u v q w) ∧ (p = w ∨ (if p < 3 then 3 else 1) * penw SU.M SU.lam SU.δ p q ≤ DD q u v p w)
  · have k := fa13.2.2 p d v b u a w c
    --> k : (p = u ∨ p = v ∨ (if p < 3 then 3 * (lam p + delta) else lam p) ≤ DD p u v l_M w) ∧ (p = w ∨ (if p < 3 then 3 * (lam p + delta) else lam p) ≤ DD l_M u v p w)
    have : cl q = cl l_M ∧ ex q = ex l_M := ⟨by simp [cl, mM, mM.trans e], by simp [ex, e.not_gt]⟩
    have pe : (if p < 3 then 3 else 1) * penw l_M lam delta p q = if p < 3 then 3*(lam p+delta) else lam p := by simp only [penw, d, e, and_self, if_true]; /-> ⊢ (if p < 3 then 3 else 1) * (lam p + if p < 3 then delta else 0) = if p < 3 then 3 * (lam p + delta) else lam p -/ split_ifs <;> simp
    rw [← pe] at k; simp only [DD, this]; /-> k : (p = u ∨ p = v ∨ (if p < 3 then 3 else 1) * penw l_M lam delta p q ≤ DD p u v l_M w) ∧ (p = w ∨ (if p < 3 then 3 else 1) * penw l_M lam delta p q ≤ DD l_M u v p w)  ⊢ (p = u ∨ p = v ∨ … ≤ Dc (cl p) (cl u) (cl v) (cl l_M) (cl w) + (ex p + ex u + ex v + ex l_M + ex w)) ∧ (p = w ∨ … ≤ Dc (cl l_M) (cl u) (cl v) (cl p) (cl w) + (ex l_M + ex u + ex v + ex p + ex w)) -/ exact k
  --> a b c d e : ℕ
  --> ⊢ DD b a c d e = DD a b c d e ∧ DD a c b d e = DD a b c d e ∧ DD a b c e d = DD a b c d e
  · simp only [DD, Dc, dw' (cl b) (cl a), dw' (cl c) (cl b), dw' (cl e) (cl d)]; and_intros <;> ring
  --> f : T5 ℝ  ⊢ Ys L (rows.yl y) f = Pair L m0 VV f l_X + Ys L (rows.yl Xi) f
  · have cv {t u v w p q} := @Rows.cover rows dets m0 covL t u v w p q
    --> cv : ∀ {t u v w p q : ℕ}, t < 3 → Srt t u v w → p < m0 → q < m0 → vw t dets.X u v w p q ≠ 0 → rows.has t u v w p q = 1
    rw [YS, YS, Pair, Rows.sumK rok hL (fun t u v w => Q2 m0 VV (vw t f u v w) (vw t l_X u v w)) fun t u v w ht s n => (S4.cg (g := fun _ _ _ _ => 0) fun _ _ _ _ p hp q hq => by
      --> t u v w : ℕ;  ht : t < 3;  s : Srt t u v w;  n : ¬rows.Is (rows.rowof t u v w) t u v w
      --> x✝² : x✝³ < m0;  x✝ : x✝¹ < m0;  p : ℕ;  hp : p < m0;  q : ℕ;  hq : q < m0
      --> ⊢ VV x✝³ x✝¹ p q * (vw t f u v w x✝³ x✝¹ * vw t l_X u v w p q) = 0
      rw [show vw t l_X u v w p q = 0 from by_contra fun k => n (rows.has_iff.1 (cv ht s hp hq k)).1]; simp).trans (by simp [S4, S3])]
    --> ⊢ ∑ r ∈ range l_nR, wt (l_rk r 0) * ∑ i ∈ range (l_rl r), y r i * rows.ev (fun x => vw x f) r (En r i).1 (En r i).2 = ∑ r ∈ range rows.nR, wt (rows.rk r 0) * rows.ev (fun t u v w => Q2 m0 VV (vw t f u v w) (vw t l_X u v w)) r + ∑ r ∈ range l_nR, wt (l_rk r 0) * ∑ i ∈ range (l_rl r), Xi r i * rows.ev (fun x => vw x f) r (En r i).1 (En r i).2
    erw [← sum_add_distrib]; refine scg fun r hr => .trans (congrArg _ ?_) (mul_add ..)
    --> r : ℕ;  hr : r < l_nR
    --> ⊢ ∑ i ∈ range (l_rl r), y r i * rows.ev (fun x => vw x f) r (En r i).1 (En r i).2 = rows.ev (fun t u v w => Q2 m0 VV (vw t f u v w) (vw t l_X u v w)) r + ∑ i ∈ range (l_rl r), Xi r i * rows.ev (fun x => vw x f) r (En r i).1 (En r i).2
    obtain ⟨m14, -, tp, tz, -⟩ := fa17.2.2 r hr
    --> m14 : rmu r < 14;  tp : top r ≤ n0 (rmu r);  tz : ∀ j < n0 (rmu r), j < top r ∨ l_xt (l_ro r + j) = 0
    obtain ⟨a, -, -, -, b, c, d, -⟩ := rok r hr
    --> a : rows.rk r 0 < 3;  b : rows.rk r 0 = 1 ∨ rows.rk r 1 < rows.rk r 2
    --> c : rows.rk r 0 = 0 ∨ rows.rk r 2 < rows.rk r 3
    --> d : rows.rowof (rows.rk r 0) (rows.rk r 1) (rows.rk r 2) (rows.rk r 3) = r
    have k := VV_two m14 (fun i => rows.ev (vw · f) r i.1 i.2) (fun i => rows.ev (vw · l_X) r i.1 i.2) fun j hj n => by_contra fun k =>
      n ((hs (cv a ⟨b, c⟩ (mem_sq2.1 hj).1 (mem_sq2.1 hj).2 k)).2.2.trans (congrArg _ d))
    --> k : ∑ i ∈ sq2 m0, ∑ j ∈ sq2 m0, VV i.1 i.2 j.1 j.2 * (rows.ev (fun x => vw x f) r i.1 i.2 * rows.ev (fun x => vw x l_X) r j.1 j.2) = ∑ i ∈ range (n0 (rmu r)), (∑ j ∈ range (n0 (rmu r)), vm (rmu r) i j * rows.ev (fun x => vw x l_X) r (PB (rmu r) j).1 (PB (rmu r) j).2) * rows.ev (fun x => vw x f) r (PB (rmu r) i).1 (PB (rmu r) i).2
    simp only [sq2, sum_product] at k
    --> k : ∑ x ∈ range m0, ∑ x_1 ∈ range m0, ∑ x_2 ∈ range m0, ∑ x_3 ∈ range m0, VV x x_1 x_2 x_3 * (rows.ev (fun x => vw x f) r x x_1 * rows.ev (fun x => vw x l_X) r x_2 x_3) = …
    rw [scg fun i hi => congrArg (· * _) (show y r i = yf r i by simp only [y, yt, (En_ok hr hi).2.2.2, Nat.add_sub_cancel_left])]
    --> ⊢ ∑ i ∈ range (l_rl r), yf r i * … = …
    simp only [yf, add_mul, sum_add_distrib, ite_mul, zero_mul]; congr 1; refine (sum_lt (Nat.le_add_right _ _) _).trans (.trans (scg fun i hi => ?_) k.symm)
    --> i : ℕ;  hi : i < n0 (rmu r)
    --> ⊢ (∑ j ∈ range (top r), vm (rmu r) i j * l_xt (l_ro r + j)) * … = (∑ j ∈ range (n0 (rmu r)), vm (rmu r) i j * rows.ev (fun x => vw x l_X) r (PB (rmu r) j).1 (PB (rmu r) j).2) * rows.ev (fun x => vw x f) r (PB (rmu r) i).1 (PB (rmu r) i).2
    rw [En_eq hi, sum_subset (range_mono tp) fun j a b => by rw [(tz j (mem_range.1 a)).resolve_left (by simpa using b), mul_zero]]; congr 1
    --> ⊢ ∑ x ∈ range (n0 (rmu r)), vm (rmu r) i x * l_xt (l_ro r + x) = ∑ j ∈ range (n0 (rmu r)), …
    exact scg fun j hj => by rw [xt hr (hj.trans_le (Nat.le_add_right _ _)), En_eq hj]
  --> ⊢ 0 ≤ Ys L (rows.yl y) l_X + Ys L (rows.yl Xi) l_X - Ys L (rows.yl y) Z - SK L (rows.onK qq) + (Dot L l_X (hop l_nn l_nb l_hv l_X) - Ep * Dot L l_X l_X - (Dot L l_X (hop l_nn l_nb l_hv Z) - Ep * Dot L l_X Z))
  have D (f) : Dot L l_X f = ∑ e ∈ range l_nX, l_xv e * dets.ev f e := dets.dot hL f
  refine fa18.trans_eq (congrArg₂ _ ?_ ?_)
  --> ⊢ ∑ r ∈ range l_nR, rowtot r = …
  · rw [YS, YS, YS, Rows.sum_onK rok hL, ← sum_add_distrib, ← sum_sub_distrib]; erw [← sum_sub_distrib]; refine scg fun r hr => ?_
    --> r : ℕ;  hr : r < l_nR
    --> ⊢ rowtot r = wt (l_rk r 0) * ∑ i ∈ range (l_rl r), y r i * rows.ev (fun x => vw x l_X) r (En r i).1 (En r i).2 + wt (l_rk r 0) * ∑ i ∈ range (l_rl r), Xi r i * rows.ev (fun x => vw x l_X) r (En r i).1 (En r i).2 - wt (l_rk r 0) * ∑ i ∈ range (l_rl r), y r i * rows.ev (fun x => vw x Z) r (En r i).1 (En r i).2 - wt (rows.rk r 0) * qq r
    rw [← mul_add, ← mul_sub]; erw [← mul_sub]; rw [← sum_add_distrib, ← sum_sub_distrib]
    --> ⊢ rowtot r = wt (l_rk r 0) * (∑ x ∈ range (l_rl r), (y r x * rows.ev (fun x => vw x l_X) r (En r x).1 (En r x).2 + Xi r x * rows.ev (fun x => vw x l_X) r (En r x).1 (En r x).2 - y r x * rows.ev (fun x => vw x Z) r (En r x).1 (En r x).2) - qq r)
    refine congrArg (_ * ·) (congrArg (· - _) (scg fun i hi => ?_)); rw [xt hr hi, add_mul]; /-> i : ℕ;  hi : i < l_rl r  ⊢ yt (l_ro r + i) * rows.ev (fun x => vw x l_X) r (En r i).1 (En r i).2 + Xi r i * rows.ev (fun x => vw x l_X) r (En r i).1 (En r i).2 - yt (l_ro r + i) * zval r i = y r i * rows.ev (fun x => vw x l_X) r (En r i).1 (En r i).2 + Xi r i * rows.ev (fun x => vw x l_X) r (En r i).1 (En r i).2 - y r i * rows.ev (fun x => vw x Z) r (En r i).1 (En r i).2 -/ rfl
  --> ⊢ ∑ e ∈ range l_nX, l_xv e * dettot (l_xd 0 e) (l_xd 1 e) (l_xd 2 e) (l_xd 3 e) (l_xd 4 e) = … - …
  · simp only [D, mul_sum, ← sum_sub_distrib]; refine scg fun e _ => ?_
    --> e : ℕ;  x✝ : e < l_nX
    --> ⊢ … = l_xv e * dets.ev (hop l_nn l_nb l_hv l_X) e - Ep * (l_xv e * dets.ev l_X e) - (l_xv e * dets.ev (hop l_nn l_nb l_hv Z) e - Ep * (l_xv e * dets.ev Z e))
    simp only [Dets.ev, dets, dettot, show hX = hop l_nn l_nb l_hv l_X from rfl, show hZ = hop l_nn l_nb l_hv Z from rfl]; ring
theorem lower_final {Ψ} (n : Nice Ψ) (P : CP Ψ) : (eLo-Enn) * nr Ψ ≤ EN 0 Ψ := by
  have := Setup.lower SU_ok SU_cert n P
  --> this : (SU.E - 2 * ∑ p ∈ range SU.M, SU.y p * SU.y p) * nr Ψ ≤ EN SU.ε Ψ
  have e : EN eps Ψ = EN 0 Ψ - 5*eps*nr Ψ := by simp only [EN, E1, Fin.sum_univ_five]; ring
  simp only [SU, e, Ep] at this; unfold eLo; /-> this : (-2.79705 - Enn - 5 * eps + 2 * ∑ p ∈ range l_M, yv p * yv p - 2 * ∑ p ∈ range l_M, yv p * yv p) * nr Ψ ≤ EN 0 Ψ - 5 * eps * nr Ψ  ⊢ (-2.79705 - Enn) * nr Ψ ≤ EN 0 Ψ -/ linarith
end H7.L
end

noncomputable section
namespace H7.U
open MeasureTheory Finset Filter Topology ComplexConjugate Real Numerics
def hd (f g : Space → ℂ) (x : Space) : ℂ := (∑ k, conj (Dv (ee k) f x) * Dv (ee k) g x)/2 - Vn x * (conj (f x) * g x)
lemma hd_bil {n m} {f g : ℕ → Space → ℂ} {v : ℕ → ℕ → ℂ} (nf : ∀ i < n, Nice (f i)) (ng : ∀ j < m, Nice (g j)) (h : ∀ i < n, ∀ j < m, HI (hd (f i) (g j)) (v i j)) (a b : ℕ → ℂ) :
    HI (hd (fun x => ∑ i ∈ range n, a i * f i x) fun x => ∑ j ∈ range m, b j * g j x) (∑ i ∈ range n, ∑ j ∈ range m, conj (a i) * b j * v i j) := by
  have D {n} {f : ℕ → Space → ℂ} (nf : ∀ i < n, Nice (f i)) (a : ℕ → ℂ) (v x) : Dv v (fun x => ∑ i ∈ range n, a i * f i x) x = ∑ i ∈ range n, a i * Dv v (f i) x := by
    rw [Dv_sum fun i hi => (nf i (mem_range.1 hi)).cmul (a i)]; /-> ⊢ (fun x => ∑ i ∈ range n, Dv v (fun x => a i * f i x) x) x = ∑ i ∈ range n, a i * Dv v (f i) x -/ exact scg fun i hi => by rw [Dv_cmul (nf i hi)]
  refine (HI.sum _ fun i hi => HI.sum _ fun j hj => (h i (mem_range.1 hi) j (mem_range.1 hj)).mul _).cg (fun x => ?_) rfl
  --> x : Space
  --> ⊢ hd … (fun x => ∑ j ∈ range m, b j * g j x) x = ∑ i ∈ range n, ∑ i_1 ∈ range m, (starRingEnd ℂ) (a i) * b i_1 * hd (f i) (g i_1) x
  simp only [hd, D nf, D ng, Fin.sum_univ_three, map_sum, sum_mul_sum]; simp only [← sum_add_distrib, sum_div, mul_sum, ← sum_sub_distrib, map_mul]; congr! 2; /-> a✝¹ : x✝¹ ∈ range n;  a✝ : x✝ ∈ range m  ⊢ (long) -/ ring
def HV (p q : ℕ) : ℂ := ∑ s ∈ range (u_nd (u_lab p)), ∑ t ∈ range (u_nd (u_lab q)), conj (u_cf (u_lab p) (u_ix p) s : ℂ) * u_cf (u_lab q) (u_ix q) t *
  ∑ u ∈ range 14, ∑ v ∈ range 14, conj (ch (u_lab p*u)) * ch (u_lab q*v) * u_hp s u t v
lemma vw_if {A B : Type} (t) (C : A → A → A → A → A → B) (u v w p q) : vw t C u v w p q = if t = 0 then C p u v q w else if t = 1 then C p q u v w else C u v w p q := rfl
lemma xval_eq (r i) : u_xval r i = vw (u_rk r 0) u_X (u_rk r 1) (u_rk r 2) (u_rk r 3) (u_ep r i) (u_eq r i) := by
  rw [vw_if, u_xval.eq_unfold]
lemma ev_gen (nR rk ep eq rl ro er rowof pos) (X : T5 ℝ) (r i) (R : Rows) (h : R = ⟨nR, rk, ep, eq, rl, ro, er, rowof, pos⟩) :
  R.ev (vw · X) r (R.ep r i) (R.eq r i) = vw (rk r 0) X (rk r 1) (rk r 2) (rk r 3) (ep r i) (eq r i) := by subst h; /-> ⊢ { nR := nR, rk := rk, ep := ep, eq := eq, rl := rl, ro := ro, er := er, rowof := rowof, pos := pos }.ev (fun x => vw x X) r ({ nR := nR, rk := rk, ep := ep, eq := eq, rl := rl, ro := ro, er := er, rowof := rowof, pos := pos }.ep r i) ({ nR := nR, rk := rk, ep := ep, eq := eq, rl := rl, ro := ro, er := er, rowof := rowof, pos := pos }.eq r i) = … -/ rfl
lemma t8 (r i) : rows.ev (vw · u_X) r (rows.ep r i) (rows.eq r i) = u_xval r i := by rw [xval_eq]; /-> ⊢ … = vw (u_rk r 0) u_X (u_rk r 1) (u_rk r 2) (u_rk r 3) (u_ep r i) (u_eq r i) -/ exact ev_gen _ _ _ _ _ _ _ _ _ _ _ _ rows rfl
lemma t9 (r i) : rows.ep r i = u_ep r i ∧ rows.eq r i = u_eq r i := ⟨rfl, rfl⟩
variable [Fs]
lemma HV_int (p q) : HI (hd (orb p) (orb q)) (HV p q) := by
  refine hd_bil (fun _ h => Φ_nice (nd_lt h).1 _) (fun _ h => Φ_nice (nd_lt h).1 _) (fun s hs t ht => ?_) _ _
  --> s : ℕ;  hs : s < u_nd (u_lab p);  t : ℕ;  ht : t < u_nd (u_lab q)
  --> ⊢ HI (hd (Φ s ↑(u_lab p)) (Φ t ↑(u_lab q))) (∑ u ∈ range 14, ∑ v ∈ range 14, (starRingEnd ℂ) (ch (↑(u_lab p) * ↑u)) * ch (↑(u_lab q) * ↑v) * ↑(u_hp s u t v))
  rw [Φ_eq, Φ_eq]; refine hd_bil (fun _ _ => G_nice (nd_lt hs).1 _) (fun _ _ => G_nice (nd_lt ht).1 _) (fun u _ v _ => ?_) _ _
  --> u : ℕ;  x✝¹ : u < 14;  v : ℕ;  x✝ : v < 14  ⊢ HI (hd (G s ↑u) (G t ↑v)) ↑(u_hp s u t v)
  have a := apos (nd_lt hs).1; have b := apos (nd_lt ht).1
  --> a : 0 < u_sh s 0;  b : 0 < u_sh t 0
  have T : HI (gd (gs _ (ps s u)) (gs _ (ps t v))) _ := ⟨(gd_dec (gs_nice a _) (gs_nice b _)).int, (tg_ibp b _ (gs_nice a _)).trans (iT_int' a b _ _).2⟩
  --> T : HI (gd (gs (u_sh s 0) (ps s ↑u)) (gs (u_sh t 0) (ps t ↑v))) (iT (u_sh s 0) (u_sh t 0) (‖ps s ↑u - ps t ↑v‖ ^ 2))
  have D {a} (h : 0 < a) (c v) : Dv v (gc a c) = fun x => Complex.ofReal (Dv v (gs a c) x) := Dv_clm (gs_nice h c) Complex.ofRealCLM v
  exact (T.sub (iVn_int a b (ps s u) (ps t v))).ofReal.cg (fun x => by simp [hd, G, D a, D b, gc, gd]) (by simp only [u_hp, ds_eq, pt_eq])
def hU (p q : ℕ) : ℝ := ∑ k ∈ range (u_nn p), dl (u_nb p k) q * u_hv p k
lemma h1_lin (x : ℕ → ℝ) (z : ∀ p < u_M, ∀ q < u_M, x p ≠ 0 → x q ≠ 0 → u_lab p = u_lab q) : h1 0 (fun y => ∑ p ∈ range u_M, x p * φ p y) = Q1 u_M hU x x := by
  have N (p) (h : p < u_M) := φ_on.1 p (mem_range.2 h)
  --> N : ∀ p < u_M, Nice (φ p)
  have H := (hd_bil N N (fun p a q b => φ_eq a ▸ φ_eq b ▸ HV_int p q) (fun p => x p) fun p => x p).re
  --> H : HI (fun x_1 => (hd (fun x_2 => ∑ i ∈ range u_M, ↑(x i) * φ i x_2) (fun x_2 => ∑ j ∈ range u_M, ↑(x j) * φ j x_2) x_1).re) (∑ i ∈ range u_M, ∑ j ∈ range u_M, (starRingEnd ℂ) ↑(x i) * ↑(x j) * HV i j).re
  have n : Nice fun y => ∑ p ∈ range u_M, x p * φ p y := .sum fun p h => (φ_on.1 p h).cmul _
  generalize (fun y => ∑ p ∈ range u_M, x p * φ p y) = f at H n ⊢
  --> f : Space → ℂ
  --> H : HI (fun x => (hd f f x).re) (∑ i ∈ range u_M, ∑ j ∈ range u_M, (starRingEnd ℂ) ↑(x i) * ↑(x j) * HV i j).re
  --> n : Nice f  ⊢ h1 0 f = Q1 u_M hU x x
  have V := (((HI.sum univ fun k _ => (n.dv (ee k)).hnr).mul (1/2)).sub H).cg (g := fun y => Vn y * ‖f y‖^2) (fun y => by simp [hd, cn, Fin.sum_univ_three]; ring) rfl
  --> V : HI (fun y => Vn y * ‖f y‖ ^ 2) (1 / 2 * ∑ i, nr (Dv (ee i) f) - (∑ i ∈ range u_M, ∑ j ∈ range u_M, (starRingEnd ℂ) ↑(x i) * ↑(x j) * HV i j).re)
  rw [h1, wn, V.2, kin, show ∀ a b c : ℝ, a/2-(1/2*a-b)-0*c = b by intros; ring]; simp only [Complex.re_sum]
  --> ⊢ ∑ x_1 ∈ range u_M, ∑ i ∈ range u_M, ((starRingEnd ℂ) ↑(x x_1) * ↑(x i) * HV x_1 i).re = Q1 u_M hU x x
  refine scg fun p a => scg fun q b => ?_
  --> p : ℕ;  a : p < u_M;  q : ℕ;  b : q < u_M
  --> ⊢ ((starRingEnd ℂ) ↑(x p) * ↑(x q) * HV p q).re = (fun p r => hU p r * (x p * x r)) p q
  by_cases e : x p = 0; /-> e : x p = 0 -/ simp [e]
  --> e : ¬x p = 0
  by_cases e' : x q = 0; /-> e' : x q = 0 -/ simp [e']
  --> e' : ¬x q = 0
  have l := z p a q b e e'
  --> l : u_lab p = u_lab q
  have : hU p q = (HV p q).re := by
    rw [hU, scg (g := fun k => Numerics.dl (u_nb p k) q * u_hm p q) fun k _ => by by_cases h : u_nb p k = q <;> simp [ndl, dl, u_hv, h], ← sum_mul, ((fa5.1 p a).2 q b).resolve_left (not_not.2 l), one_mul]
    --> ⊢ u_hm p q = (HV p q).re
    simp only [HV, ← l, Complex.re_sum, Complex.conj_ofReal, ← Complex.ofReal_mul, Complex.re_ofReal_mul, Complex.re_mul_ofReal, ← ch_neg, ← ch_add]; /-> ⊢ u_hm p q = ∑ x ∈ range (u_nd (u_lab p)), ∑ x_1 ∈ range (u_nd (u_lab p)), u_cf (u_lab p) (u_ix p) x * u_cf (u_lab p) (u_ix q) x_1 * ∑ x_2 ∈ range 14, ∑ x_3 ∈ range 14, (ch (-(↑(u_lab p) * ↑x_2) + ↑(u_lab p) * ↑x_3)).re * u_hp x x_2 x_1 x_3 -/ simp [u_hm, u_hr, cs_eq, z13]
  simp [this]; /-> ⊢ x p * x q * (HV p q).re = (HV p q).re * (x p * x q) -/ ring
def Ψ5 (x : Z5) : ℂ := ∑ a ∈ range u_M, ∑ b ∈ range u_M, ∑ c ∈ range u_M, ∑ d ∈ range u_M, ∑ e ∈ range u_M, u_X a b c d e * tens (pp φ (a,b)) (p3 φ (c,d,e)) x
def Ψ (x : P5) : ℂ := Ψ5 ((x 0,x 1),x 2,x 3,x 4)
lemma Ψ_nice : Nice Ψ := by
  have N := φ_on.1
  --> N : ∀ p ∈ range u_M, Nice (φ p)
  have n : Nice Ψ5 := .sum fun a ha => .sum fun b hb => .sum fun c hc => .sum fun d hd => .sum fun e he => (((N a ha).tens (N b hb)).tens ((N c hc).tens ((N d hd).tens (N e he)))).cmul _
  obtain ⟨-, L, e⟩ := sy_v5
  --> L : Z5 ≃L[ℝ] P5;  e : ⇑L = v5
  convert n.cle L.symm using 1; ext x; refine congrArg Ψ5 (L.eq_symm_apply.2 ?_); rw [e]; funext k; /-> x : P5;  k : Fin 5  ⊢ v5 ((x 0, x 1), x 2, x 3, x 4) k = x k -/ fin_cases k <;> rfl
lemma Ψ_smooth : ContDiff ℝ (⊤:ℕ∞) Ψ := by
  have N (i : Fin 5) {p} (h : p ∈ range u_M) : ContDiff ℝ (⊤:ℕ∞) fun x : P5 => φ p (x i) := by
    simp only [φ_eq (mem_range.1 h), orb, ob, Φ_eq]
    --> ⊢ ContDiff ℝ ↑⊤ fun x => ∑ x_1 ∈ range (u_nd (u_lab p)), ↑(u_cf (u_lab p) (u_ix p) x_1) * ∑ u ∈ range 14, ch (↑(u_lab p) * ↑u) * G x_1 (↑u) (x i)
    exact .sum fun _ _ => contDiff_const.mul (.sum fun _ _ => contDiff_const.mul (Complex.ofRealCLM.contDiff.comp (contDiff_const.mul (((contDiff_apply ℝ Space i).sub contDiff_const).norm_sq ℝ)).exp))
  exact .sum fun a ha => .sum fun b hb => .sum fun c hc => .sum fun d hd => .sum fun e he => contDiff_const.mul (((N 0 ha).mul (N 1 hb)).mul ((N 2 hc).mul ((N 3 hd).mul (N 4 he))))
lemma aX : Anti u_X := dets.anti
lemma Ψ_cp : CP Ψ := by
  have s1 (a b r) : Ψ5 ((b,a),r) = -Ψ5 ((a,b),r) := by
    simp only [Ψ5, ← sum_neg_distrib]; /-> ⊢ ∑ a_1 ∈ range u_M, ∑ b_1 ∈ range u_M, ∑ c ∈ range u_M, ∑ d ∈ range u_M, ∑ e ∈ range u_M, ↑(u_X a_1 b_1 c d e) * tens (pp φ (a_1, b_1)) (p3 φ (c, d, e)) ((b, a), r) = ∑ x ∈ range u_M, ∑ x_1 ∈ range u_M, ∑ x_2 ∈ range u_M, ∑ x_3 ∈ range u_M, ∑ x_4 ∈ range u_M, -(↑(u_X x x_1 x_2 x_3 x_4) * tens (pp φ (x, x_1)) (p3 φ (x_2, x_3, x_4)) ((a, b), r)) -/ exact sum_comm.trans (scg fun _ _ => scg fun _ _ => scg fun _ _ => scg fun _ _ => scg fun _ _ => by rw [aX.s1]; simp only [tens, pp, p3]; push_cast; /-> x✝⁹ : ℕ;  x✝⁸ : x✝⁹ < u_M;  x✝⁷ : ℕ;  x✝⁶ : x✝⁷ < u_M;  x✝⁵ : ℕ;  x✝⁴ : x✝⁵ < u_M;  x✝³ : ℕ;  x✝² : x✝³ < u_M;  x✝¹ : ℕ;  x✝ : x✝¹ < u_M  ⊢ -↑(u_X x✝⁹ x✝⁷ x✝⁵ x✝³ x✝¹) * (φ x✝⁷ b * φ x✝⁹ a * (φ x✝⁵ r.1 * (φ x✝³ r.2.1 * φ x✝¹ r.2.2))) = -(↑(u_X x✝⁹ x✝⁷ x✝⁵ x✝³ x✝¹) * (φ x✝⁹ a * φ x✝⁷ b * (φ x✝⁵ r.1 * (φ x✝³ r.2.1 * φ x✝¹ r.2.2)))) -/ ring)
  have s2 (a b c r) : Ψ5 ((a,c),b,r) = -Ψ5 ((a,b),c,r) := by
    simp only [Ψ5, ← sum_neg_distrib]; /-> ⊢ ∑ a_1 ∈ range u_M, ∑ b_1 ∈ range u_M, ∑ c_1 ∈ range u_M, ∑ d ∈ range u_M, ∑ e ∈ range u_M, ↑(u_X a_1 b_1 c_1 d e) * tens (pp φ (a_1, b_1)) (p3 φ (c_1, d, e)) ((a, c), b, r) = ∑ x ∈ range u_M, ∑ x_1 ∈ range u_M, ∑ x_2 ∈ range u_M, ∑ x_3 ∈ range u_M, ∑ x_4 ∈ range u_M, -(↑(u_X x x_1 x_2 x_3 x_4) * tens (pp φ (x, x_1)) (p3 φ (x_2, x_3, x_4)) ((a, b), c, r)) -/ exact scg fun _ _ => sum_comm.trans (scg fun _ _ => scg fun _ _ => scg fun _ _ => scg fun _ _ => by rw [aX.s2]; simp only [tens, pp, p3]; push_cast; /-> x✝⁹ : ℕ;  x✝⁸ : x✝⁹ < u_M;  x✝⁷ : ℕ;  x✝⁶ : x✝⁷ < u_M;  x✝⁵ : ℕ;  x✝⁴ : x✝⁵ < u_M;  x✝³ : ℕ;  x✝² : x✝³ < u_M;  x✝¹ : ℕ;  x✝ : x✝¹ < u_M  ⊢ -↑(u_X x✝⁹ x✝⁷ x✝⁵ x✝³ x✝¹) * (φ x✝⁹ a * φ x✝⁵ c * (φ x✝⁷ b * (φ x✝³ r.1 * φ x✝¹ r.2))) = -(↑(u_X x✝⁹ x✝⁷ x✝⁵ x✝³ x✝¹) * (φ x✝⁹ a * φ x✝⁷ b * (φ x✝⁵ c * (φ x✝³ r.1 * φ x✝¹ r.2)))) -/ ring)
  have s3 (r c d e) : Ψ5 (r,c,e,d) = -Ψ5 (r,c,d,e) := by
    simp only [Ψ5, ← sum_neg_distrib]; /-> ⊢ ∑ a ∈ range u_M, ∑ b ∈ range u_M, ∑ c_1 ∈ range u_M, ∑ d_1 ∈ range u_M, ∑ e_1 ∈ range u_M, ↑(u_X a b c_1 d_1 e_1) * tens (pp φ (a, b)) (p3 φ (c_1, d_1, e_1)) (r, c, e, d) = ∑ x ∈ range u_M, ∑ x_1 ∈ range u_M, ∑ x_2 ∈ range u_M, ∑ x_3 ∈ range u_M, ∑ x_4 ∈ range u_M, -(↑(u_X x x_1 x_2 x_3 x_4) * tens (pp φ (x, x_1)) (p3 φ (x_2, x_3, x_4)) (r, c, d, e)) -/ exact scg fun _ _ => scg fun _ _ => scg fun _ _ => sum_comm.trans (scg fun _ _ => scg fun _ _ => by rw [aX.s3]; simp only [tens, pp, p3]; push_cast; /-> x✝⁹ : ℕ;  x✝⁸ : x✝⁹ < u_M;  x✝⁷ : ℕ;  x✝⁶ : x✝⁷ < u_M;  x✝⁵ : ℕ;  x✝⁴ : x✝⁵ < u_M;  x✝³ : ℕ;  x✝² : x✝³ < u_M;  x✝¹ : ℕ;  x✝ : x✝¹ < u_M  ⊢ -↑(u_X x✝⁹ x✝⁷ x✝⁵ x✝³ x✝¹) * (φ x✝⁹ r.1 * φ x✝⁷ r.2 * (φ x✝⁵ c * (φ x✝¹ e * φ x✝³ d))) = -(↑(u_X x✝⁹ x✝⁷ x✝⁵ x✝³ x✝¹) * (φ x✝⁹ r.1 * φ x✝⁷ r.2 * (φ x✝⁵ c * (φ x✝³ d * φ x✝¹ e)))) -/ ring)
  have s4 (a b c r) : Ψ5 ((c,b),a,r) = -Ψ5 ((a,b),c,r) := by rw [s1, s2, s1, neg_neg]
  intro i j n h x
  --> i j : Fin 5;  n : i ≠ j;  h : ↑i < 3 ↔ ↑j < 3;  x : Fin 5 → Space  ⊢ Ψ (x ∘ ⇑(Equiv.swap i j)) = -Ψ x
  obtain e | e | e | e : Equiv.swap i j = Equiv.swap 0 1 ∨ Equiv.swap i j = Equiv.swap 1 2 ∨ Equiv.swap i j = Equiv.swap 3 4 ∨ Equiv.swap i j = Equiv.swap 0 2 := by revert i j; /-> ⊢ ∀ (i j : Fin 5), i ≠ j → (↑i < 3 ↔ ↑j < 3) → … -/ decide
  all_goals rw [e]; simp [Ψ, Equiv.swap_apply_def]
  --> ⊢ Ψ5 ((x 1, x 0), x 2, x 3, x 4) = -Ψ5 ((x 0, x 1), x 2, x 3, x 4)
  exacts [s1 .., s2 .., s3 .., s4 ..]
lemma CC_eq : CC φ Ψ = fun a b c d e => (u_X a b c d e : ℂ) := by
  ext a b c d e
  --> a b c d e : ℕ  ⊢ CC φ Ψ a b c d e = ↑(u_X a b c d e)
  have H (q) {p} (h : p ∈ range u_M) : HI (fun y => conj (φ q y) * φ p y) (if q = p then 1 else 0) := ⟨ip_int (φ_fr.l2 q) (φ_fr.l2 p), φ_fr.on φ_on q h⟩
  refine ((HI.sum _ fun p hp => HI.sum _ fun q hq => HI.sum _ fun r hr => HI.sum _ fun s hs => HI.sum _ fun t ht =>
    (((H a hp).prod (H b hq)).prod ((H c hr).prod ((H d hs).prod (H e ht)))).mul (u_X p q r s t : ℂ)).cg (fun z => ?_) ?_).2
  --> z : (Space × Space) × Space × Space × Space  ⊢ (long)
  · change _ * Ψ5 z = _; simp only [Ψ5, mul_sum]; exact scg fun _ _ => scg fun _ _ => scg fun _ _ => scg fun _ _ => scg fun _ _ => by simp only [tens, pp, p3, map_mul]; /-> x✝⁸ : x✝⁹ < u_M;  x✝⁶ : x✝⁷ < u_M;  x✝⁴ : x✝⁵ < u_M;  x✝² : x✝³ < u_M;  x✝ : x✝¹ < u_M  ⊢ (long) -/ ring
  --> ⊢ ↑(u_X a b c d e) = ∑ i ∈ range u_M, ∑ i_1 ∈ range u_M, ∑ i_2 ∈ range u_M, ∑ i_3 ∈ range u_M, ∑ i_4 ∈ range u_M, ↑(u_X i i_1 i_2 i_3 i_4) * (((if a = i then 1 else 0) * if b = i_1 then 1 else 0) * ((if c = i_2 then 1 else 0) * ((if d = i_3 then 1 else 0) * if e = i_4 then 1 else 0)))
  · simp only [mul_ite, mul_one, mul_zero, sum_ite_irrel, sum_const_zero, sum_ite_eq, mem_range]
    --> ⊢ ↑(u_X a b c d e) = if e < u_M then if d < u_M then if c < u_M then if b < u_M then if a < u_M then ↑(u_X a b c d e) else 0 else 0 else 0 else 0 else 0
    by_cases k : u_X a b c d e = 0
    --> k : u_X a b c d e = 0
    · simp [k]
    --> k : ¬u_X a b c d e = 0
    · have : a < u_M ∧ b < u_M ∧ c < u_M ∧ d < u_M ∧ e < u_M := dets.bd _ _ _ _ _ k; simp [this]
lemma vX {t u v w p q} (n : vw t u_X u v w p q ≠ 0) : p < u_M ∧ q < u_M ∧ (u_lab p+u_lab q+u_lab u+u_lab v+u_lab w)%14 = 2 := by
  have l := aX.supp (fun a b c d e => (u_lab a+u_lab b+u_lab c+u_lab d+u_lab e)%14 = 2) fun a b c d e h1 h2 h3 n => by
    --> a b c d e : ℕ;  h1 : a < b;  h2 : b < c;  h3 : d < e;  n : u_X a b c d e ≠ 0
    --> ⊢ have Q := fun a b c => (u_lab a + u_lab b + u_lab c + u_lab d + u_lab e) % 14 = 2 ∧ (u_lab a + u_lab b + u_lab c + u_lab e + u_lab d) % 14 = 2; Q a b c ∧ Q b a c ∧ Q a c b ∧ Q b c a ∧ Q c a b ∧ Q c b a
    have := dets.srt (fun a b c d e => (u_lab a+u_lab b+u_lab c+u_lab d+u_lab e)%14 = 2) fa5.2.1 h1 h2 h3 n
    --> this : (u_lab a + u_lab b + u_lab c + u_lab d + u_lab e) % 14 = 2
    dsimp only at this ⊢; and_intros <;> exact .trans (by congr 1 <;> ring) this
  --> l : ∀ (a b c d e : ℕ), u_X a b c d e ≠ 0 → (u_lab a + u_lab b + u_lab c + u_lab d + u_lab e) % 14 = 2
  unfold vw at n; /-> n : (if t = 0 then u_X p u v q w else if t = 1 then u_X p q u v w else u_X u v w p q) ≠ 0 -/ split_ifs at n <;> have := l _ _ _ _ _ n <;> have b := dets.bd _ _ _ _ _ n <;> simp only [dets] at b <;> exact ⟨by omega, by omega, .trans (by congr 1 <;> ring) this⟩
lemma FK_eq (t u v w) : FK φ Ψ t u v w = gem φ u_M fun i => (vw t u_X u v w i.1 i.2 : ℝ) := by
  have a := (Ψ_nice.FK φ_fr t u v w).dec; have b := (φ_on.gem fun i => (vw t u_X u v w i.1 i.2 : ℝ)).dec
  --> a : Dec (FK φ Ψ t u v w);  b : Dec (gem φ u_M fun i => ↑(vw t u_X u v w i.1 i.2))
  have z := ((φ_fr.prod φ_fr).sum _ (a.sub b)).unique (hasSum_zero.congr_fun fun i => by
    --> i : ℕ × ℕ
    --> ⊢ ‖ip (tens (φ i.1) (φ i.2)) fun x => FK φ Ψ t u v w x - gem φ u_M (fun i => ↑(vw t u_X u v w i.1 i.2)) x‖ ^ 2 = 0
    rw [ip_sub ((φ_fr.prod φ_fr).l2 i) a b]; change ‖cc φ _ i - cc φ _ i‖^2 = 0
    --> ⊢ ‖cc φ (FK φ Ψ t u v w) i - cc φ (gem φ u_M fun i => ↑(vw t u_X u v w i.1 i.2)) i‖ ^ 2 = 0
    rw [cc_FK Ψ_nice φ_fr, CC_eq, cc_gem φ_fr φ_on, ite_eq_left_iff.2 fun k => by_contra fun n => k (by have := vX (Complex.ofReal_ne_zero.1 (Ne.symm n)); /-> k : i ∉ sq2 u_M;  n : ¬0 = ↑(vw t u_X u v w i.1 i.2);  this : i.1 < u_M ∧ i.2 < u_M ∧ (u_lab i.1 + u_lab i.2 + u_lab u + u_lab v + u_lab w) % 14 = 2  ⊢ i ∈ sq2 u_M -/ simp [this])]
    --> ⊢ ‖(fun i => vw t (fun a b c d e => ↑(u_X a b c d e)) u v w i.1 i.2) i - ↑(vw t u_X u v w i.1 i.2)‖ ^ 2 = 0
    unfold vw; /-> ⊢ ‖(fun i => if t = 0 then (fun a b c d e => ↑(u_X a b c d e)) i.1 u v i.2 w else if t = 1 then (fun a b c d e => ↑(u_X a b c d e)) i.1 i.2 u v w else (fun a b c d e => ↑(u_X a b c d e)) u v w i.1 i.2) i - ↑(if t = 0 then u_X i.1 u v i.2 w else if t = 1 then u_X i.1 i.2 u v w else u_X u v w i.1 i.2)‖ ^ 2 = 0 -/ split_ifs <;> simp)
  --> z : (nr fun x => FK φ Ψ t u v w x - gem φ u_M (fun i => ↑(vw t u_X u v w i.1 i.2)) x) = 0
  have := ((a.sub b).norm.sq.1.ae_eq_iff_eq volume (continuous_const (y := (0:ℝ)))).1 ((integral_eq_zero_iff_of_nonneg (fun _ => sq_nonneg _) (a.sub b).norm.sq.int).1 z)
  --> this : (fun x => ‖FK φ Ψ t u v w x - gem φ u_M (fun i => ↑(vw t u_X u v w i.1 i.2)) x‖ ^ 2) = fun x => 0
  ext x; /-> x : S2  ⊢ FK φ Ψ t u v w x = gem φ u_M (fun i => ↑(vw t u_X u v w i.1 i.2)) x -/ simpa [sub_eq_zero] using congrFun this x
lemma one_eq (u v w q) : h1 0 (ctr (φ q) (FK φ Ψ 0 u v w)) = Q1 u_M hU (u_X · u v q w) (u_X · u v q w) ∧ h1 0 (ctr (φ q) (sw (FK φ Ψ 0 u v w))) = Q1 u_M hU (u_X q u v · w) (u_X q u v · w) := by
  have K (c : ℕ → ℕ → ℝ) (z : ∀ {p q}, c p q ≠ 0 → q < u_M ∧ (u_lab p+u_lab q+u_lab u+u_lab v+u_lab w)%14 = 2) : h1 0 (ctr (φ q) (gem φ u_M fun i => c i.1 i.2)) = Q1 u_M hU (c · q) (c · q) := by
    rw [← h1_lin _ fun p a r b x y => by have := z x; have := z y; have := (fa1.2.2.2 p a).1; have := (fa1.2.2.2 r b).1; omega]; congr 1; ext x
    --> x : Space  ⊢ ctr (φ q) (gem φ u_M fun i => ↑(c i.1 i.2)) x = ∑ p ∈ range u_M, ↑(c p q) * φ p x
    simp only [ctr, gem, pp, tens, ← mul_assoc]; rw [ip_lin (s := sq2 u_M) (f := fun i : ℕ × ℕ => φ i.2) _ (φ_fr.l2 q) fun i hi => φ_on.dec _ (mem_product.1 hi).2, sq2, sum_product]
    --> ⊢ ∑ x_1 ∈ range u_M, ∑ y ∈ range u_M, ↑(c (x_1, y).1 (x_1, y).2) * φ (x_1, y).1 x * ip (φ q) (φ (x_1, y).2) = ∑ p ∈ range u_M, ↑(c p q) * φ p x
    refine scg fun p _ => ?_; simp +contextual only [φ_fr.on φ_on q, mul_ite, mul_one, mul_zero, sum_ite_eq]
    --> p : ℕ;  x✝ : p < u_M  ⊢ (if q ∈ range u_M then ↑(c p q) * φ p x else 0) = ↑(c p q) * φ p x
    by_cases k : c p q = 0; simp [k]; /-> k : ¬c p q = 0 -/ simp [z k]
  rw [FK_eq]; refine ⟨K (vw 0 u_X u v w) fun n => (vX n).2, .trans ?_ (K (fun p q => vw 0 u_X u v w q p) fun n => by have := vX n; /-> n : vw 0 u_X u v w q✝ p✝ ≠ 0;  this : q✝ < u_M ∧ p✝ < u_M ∧ (u_lab q✝ + u_lab p✝ + u_lab u + u_lab v + u_lab w) % 14 = 2  ⊢ q✝ < u_M ∧ (u_lab p✝ + u_lab q✝ + u_lab u + u_lab v + u_lab w) % 14 = 2 -/ omega)⟩
  --> ⊢ h1 0 (ctr (φ q) (sw (gem φ u_M fun i => ↑(vw 0 u_X u v w i.1 i.2)))) = h1 0 (ctr (φ q) (gem φ u_M fun i => ↑(vw 0 u_X u v w i.2 i.1)))
  congr 2; ext z; simp only [sw, gem, sq2, sum_product]; rw [sum_comm]; /-> z : S2  ⊢ ∑ y ∈ range u_M, ∑ x ∈ range u_M, ↑(vw 0 u_X u v w x y) * pp φ (x, y) (Prod.swap z) = ∑ x ∈ range u_M, ∑ x_1 ∈ range u_M, ↑(vw 0 u_X u v w x_1 x) * pp φ (x, x_1) z -/ simp [pp, tens, mul_comm]
lemma two_eq (t u v w) : vv (FK φ Ψ t u v w) = Q2 u_M u_J (vw t u_X u v w) (vw t u_X u v w) := by
  have D {i} (h : i ∈ sq2 u_M) := (φ_on.pp h).dec
  --> D : ∀ {i : ℕ × ℕ}, i ∈ sq2 u_M → Dec (pp φ i)
  rw [FK_eq]; have z {p q} := @vX _ t u v w p q; generalize vw t u_X u v w = c at z ⊢
  --> c : ℕ → ℕ → ℝ
  --> z : ∀ {p q : ℕ}, c p q ≠ 0 → p < u_M ∧ q < u_M ∧ (u_lab p + u_lab q + u_lab u + u_lab v + u_lab w) % 14 = 2
  --> ⊢ vv (gem φ u_M fun i => ↑(c i.1 i.2)) = Q2 u_M u_J c c
  refine ((HI.sum _ fun i a => HI.sum _ fun j b => ((hi (ki_v _ _ (D a).cj (D b))).re).mul (c i.1 i.2 * c j.1 j.2)).cg (fun x => ?_) ?_).2
  --> x : S2
  --> ⊢ (fun z => ‖z.1 - z.2‖⁻¹) x * ‖gem φ u_M (fun i => ↑(c i.1 i.2)) x‖ ^ 2 = ∑ i ∈ sq2 u_M, ∑ i_1 ∈ sq2 u_M, c i.1 i.2 * c i_1.1 i_1.2 * (↑((fun x => x⁻¹) ‖x.1 - x.2‖) * ((starRingEnd ℂ) (pp φ i x) * pp φ i_1 x)).re
  · rw [← Complex.ofReal_re (‖gem _ _ _ x‖^2), Complex.ofReal_pow, ← Complex.conj_mul']; simp only [gem, map_sum, sum_mul_sum]; simp only [Complex.re_sum, mul_sum, Complex.re_ofReal_mul]
    --> ⊢ ∑ x_1 ∈ sq2 u_M, ∑ i ∈ sq2 u_M, ‖x.1 - x.2‖⁻¹ * ((starRingEnd ℂ) (↑(c x_1.1 x_1.2) * pp φ x_1 x) * (↑(c i.1 i.2) * pp φ i x)).re = ∑ x_1 ∈ sq2 u_M, ∑ x_2 ∈ sq2 u_M, c x_1.1 x_1.2 * c x_2.1 x_2.2 * (‖x.1 - x.2‖⁻¹ * ((starRingEnd ℂ) (pp φ x_1 x) * pp φ x_2 x).re)
    congr! 2; simp; /-> x✝¹ : ℕ × ℕ;  a✝¹ : x✝¹ ∈ sq2 u_M;  x✝ : ℕ × ℕ;  a✝ : x✝ ∈ sq2 u_M  ⊢ ‖x.1 - x.2‖⁻¹ * (c x✝¹.1 x✝¹.2 * (pp φ x✝¹ x).re * (c x✝.1 x✝.2 * (pp φ x✝ x).re) + c x✝¹.1 x✝¹.2 * (pp φ x✝¹ x).im * (c x✝.1 x✝.2 * (pp φ x✝ x).im)) = c x✝¹.1 x✝¹.2 * c x✝.1 x✝.2 * (‖x.1 - x.2‖⁻¹ * ((pp φ x✝¹ x).re * (pp φ x✝ x).re + (pp φ x✝¹ x).im * (pp φ x✝ x).im)) -/ ring
  --> ⊢ Q2 u_M u_J c c = ∑ i ∈ sq2 u_M, ∑ i_1 ∈ sq2 u_M, c i.1 i.2 * c i_1.1 i_1.2 * (∫ (x : S2), ↑((fun x => x⁻¹) ‖x.1 - x.2‖) * ((starRingEnd ℂ) (pp φ i x) * pp φ i_1 x)).re
  simp only [sq2, sum_product]; refine scg fun p hp => scg fun q hq => scg fun r hr => scg fun s hs => ?_
  --> p : ℕ;  hp : p < u_M;  q : ℕ;  hq : q < u_M;  r : ℕ;  hr : r < u_M;  s : ℕ;  hs : s < u_M
  --> ⊢ (fun p q r s => u_J p q r s * (c p q * c r s)) p q r s = c p q * c r s * (∫ (x : S2), ↑‖x.1 - x.2‖⁻¹ * ((starRingEnd ℂ) (pp φ (p, q) x) * pp φ (r, s) x)).re
  by_cases a : c p q = 0; /-> a : c p q = 0 -/ simp [a]
  --> a : ¬c p q = 0
  by_cases b : c r s = 0; /-> b : c r s = 0 -/ simp [b]
  --> b : ¬c r s = 0
  have := J_eq hp hq hr hs (by have := z a; have := z b; /-> this✝ : p < u_M ∧ q < u_M ∧ (u_lab p + u_lab q + u_lab u + u_lab v + u_lab w) % 14 = 2;  this : r < u_M ∧ s < u_M ∧ (u_lab r + u_lab s + u_lab u + u_lab v + u_lab w) % 14 = 2  ⊢ (u_lab p + u_lab q) % 14 = (u_lab r + u_lab s) % 14 -/ omega)
  --> this : (ip (pp orb (p, q)) fun z => ↑((fun x => x⁻¹) ‖z.1 - z.2‖) * pp orb (r, s) z) = ↑(u_J p q r s)
  dsimp only; rw [mul_comm, ← Complex.ofReal_re (u_J ..), ← this, pp_eq hp hq, pp_eq hr hs]; /-> ⊢ c p q * c r s * (ip (pp orb (p, q)) fun z => ↑((fun x => x⁻¹) ‖z.1 - z.2‖) * pp orb (r, s) z).re = c p q * c r s * (∫ (x : S2), ↑‖x.1 - x.2‖⁻¹ * ((starRingEnd ℂ) (pp orb (p, q) x) * pp orb (r, s) x)).re -/ simp only [ip, mul_left_comm (conj _)]
omit [Fs] in
def qfU (r i : ℕ) : ℝ := u_xt (u_ro r+i) * (u_J (u_ep r i) (u_eq r i) (u_ep r i) (u_eq r i) * u_xt (u_ro r+i) + 2*∑ j ∈ range i, u_J (u_ep r i) (u_eq r i) (u_ep r j) (u_eq r j) * u_xt (u_ro r+j))
omit [Fs] in
set_option maxRecDepth 10000 in
set_option maxHeartbeats 2000000 in
lemma two_def : u_two 0 = ∑ r ∈ range u_nR, wt (u_rk r 0) * ∑ i ∈ range (u_rl r), qfU (u_er (u_ro r+i)) (u_ro r+i-u_ro (u_er (u_ro r+i))) := by
  delta u_two; extract_lets em ec f0 t0 l0 f1 t1 l1 f2 t2 l2 f3 t3 l3 d1 d2 d3 g0 h0 g1 h1 g2 h2 g3 h3 j1 j2 j3 J qf qe
  --> em ec : ℕ → ℕ → ℕ → ℕ → ℝ;  f0 : ℕ → ℕ → ℕ → ℕ → ℕ → ℕ → ℕ → ℝ;  t0 : ℕ → ℕ → ℝ
  --> l0 f1 : ℕ → ℕ → ℕ → ℕ → ℕ → ℕ → ℕ → ℝ;  t1 : ℕ → ℕ → ℝ;  l1 f2 : ℕ → ℕ → ℕ → ℕ → ℕ → ℕ → ℕ → ℝ
  --> t2 : ℕ → ℕ → ℝ;  l2 f3 : ℕ → ℕ → ℕ → ℕ → ℕ → ℕ → ℕ → ℝ;  t3 : ℕ → ℕ → ℝ
  --> l3 : ℕ → ℕ → ℕ → ℕ → ℕ → ℕ → ℕ → ℝ;  d1 d2 d3 : ℕ → ℕ → ℕ → ℕ → ℕ → ℕ → ℕ → ℕ → ℝ
  --> g0 : ℕ → ℕ → ℕ → ℕ → ℕ → ℝ;  h0 : ℕ → ℝ;  g1 : ℕ → ℕ → ℕ → ℕ → ℕ → ℝ;  h1 : ℕ → ℝ
  --> g2 : ℕ → ℕ → ℕ → ℕ → ℕ → ℝ;  h2 : ℕ → ℝ;  g3 : ℕ → ℕ → ℕ → ℕ → ℕ → ℝ;  h3 : ℕ → ℝ
  --> j1 j2 j3 : ℕ → ℕ → ℕ → ℕ → ℕ → ℝ;  J : ℕ → ℕ → ℕ → ℕ → ℝ;  qf : ℕ → ℕ → ℝ;  qe : ℕ → ℝ
  --> ⊢ ∑ r ∈ range u_nR, Numerics.wt (u_rk r 0) * ∑ i ∈ range (u_rl r), qe (u_ro r + i) = …
  have e0 : l0 = u_l0 := rfl
  have e1 : l1 = u_l1 := by simp only [l1, t1, f1, e0]; rfl
  have e2 : l2 = u_l2 := by simp only [l2, t2, f2, e1]; rfl
  have e3 : l3 = u_l3 := by simp only [l3, t3, f3, e2]; rfl
  have e4 : d3 = u_d3 := by simp only [d3, d2, d1, e3]; /-> ⊢ (fun a b c d i j k l => if a ≤ b then if c ≤ d then if a < c ∨ a = c ∧ b ≤ d then u_l3 a b c d j k l else u_l3 c d a b l i j else if a < d ∨ a = d ∧ b ≤ c then u_l3 a b d c j l k else u_l3 d c a b k i j else if c ≤ d then if b < c ∨ b = c ∧ a ≤ d then u_l3 b a c d i k l else u_l3 c d b a l j i else if b < d ∨ b = d ∧ a ≤ c then u_l3 b a d c i l k else u_l3 d c b a k j i) = u_d3 -/ rfl
  have e5 : h0 = u_h0 := by simp only [h0, g0, e4]; rfl
  have e6 : h1 = u_h1 := by simp only [h1, g1, e5]; rfl
  have e7 : h2 = u_h2 := by simp only [h2, g2, e6]; rfl
  have e8 : h3 = u_h3 := by simp only [h3, g3, e7]; rfl
  have e9 : J = u_J := by
    have a : j1 = u_j1 := by unfold u_j1; /-> ⊢ j1 = fun g i j k l => if g % 2 = 0 then u_h3 (u_hix (g / 2) i j k l) else u_h3 (u_hix (g / 2) k l i j) -/ simp only [j1, e8]
    have b : j2 = u_j2 := by unfold u_j2; /-> ⊢ j2 = fun g i j k l => if g % 2 = 0 then u_j1 (g / 2) i j k l else u_j1 (g / 2) i j l k -/ simp only [j2, a]
    have c : j3 = u_j3 := by unfold u_j3; /-> ⊢ j3 = fun g i j k l => if g % 2 = 0 then u_j2 (g / 2) i j k l else u_j2 (g / 2) j i k l -/ simp only [j3, b]
    unfold u_J; /-> ⊢ J = fun p q r s => u_j3 (u_bg ((14 - u_lab p) % 14) (u_lab r) ((14 - u_lab q) % 14)) (u_ix p) (u_ix r) (u_ix q) (u_ix s) -/ simp only [J, c]
  simp only [qe, qf, e9, qfU, nwt]
omit [Fs] in
lemma pair_gen {L M nR rk ep eq rl ro er rowof pos} (R : Rows) (hR : R = ⟨nR, rk, ep, eq, rl, ro, er, rowof, pos⟩) (hL : M ≤ L) (rok : R.Ok M) (X : T5 ℝ) (J : T4) (x : ℕ → ℕ → ℝ)
    (cv : ∀ {t u v w p q}, t < 3 → Srt t u v w → p < M → q < M → vw t X u v w p q ≠ 0 → R.has t u v w p q = 1)
    (hx : ∀ r < nR, ∀ i < rl r, x r i = vw (rk r 0) X (rk r 1) (rk r 2) (rk r 3) (ep r i) (eq r i)) :
    Pair L M J X X = ∑ r ∈ range nR, wt (rk r 0) * ∑ i ∈ range (rl r), x r i * ∑ j ∈ range (rl r), J (ep r i) (eq r i) (ep r j) (eq r j) * x r j := by
  obtain ⟨rfl, rfl, rfl, rfl, rfl⟩ : nR = R.nR ∧ rk = R.rk ∧ ep = R.ep ∧ eq = R.eq ∧ rl = R.rl := by simp [hR]
  --> ⊢ Pair L M J X X = ∑ r ∈ range R.nR, wt (R.rk r 0) * ∑ i ∈ range (R.rl r), x r i * ∑ j ∈ range (R.rl r), J (R.ep r i) (R.eq r i) (R.ep r j) (R.eq r j) * x r j
  rw [Pair, Rows.sumK rok hL (fun t u v w => Q2 M J (vw t X u v w) (vw t X u v w)) fun t u v w ht s n => (S4.cg (g := fun _ _ _ _ => 0) fun _ _ _ _ p hp q hq => by
      --> t u v w : ℕ;  ht : t < 3;  s : Srt t u v w;  n : ¬R.Is (R.rowof t u v w) t u v w;  x✝² : x✝³ < M
      --> x✝ : x✝¹ < M;  p : ℕ;  hp : p < M;  q : ℕ;  hq : q < M
      --> ⊢ J x✝³ x✝¹ p q * (vw t X u v w x✝³ x✝¹ * vw t X u v w p q) = 0
      rw [show vw t X u v w p q = 0 from by_contra fun k => n (R.has_iff.1 (cv ht s hp hq k)).1]; simp).trans (by simp [S4, S3])]
  --> ⊢ ∑ r ∈ range R.nR, wt (R.rk r 0) * R.ev (fun t u v w => Q2 M J (vw t X u v w) (vw t X u v w)) r = …
  refine scg fun r hr => congrArg (wt (R.rk r 0) * ·) ?_
  --> r : ℕ;  hr : r < R.nR
  --> ⊢ R.ev (fun t u v w => Q2 M J (vw t X u v w) (vw t X u v w)) r = ∑ i ∈ range (R.rl r), x r i * ∑ j ∈ range (R.rl r), J (R.ep r i) (R.eq r i) (R.ep r j) (R.eq r j) * x r j
  obtain ⟨a, -, -, -, b, c, d, -⟩ := rok r hr
  --> a : R.rk r 0 < 3;  b : R.rk r 0 = 1 ∨ R.rk r 1 < R.rk r 2;  c : R.rk r 0 = 0 ∨ R.rk r 2 < R.rk r 3
  --> d : R.rowof (R.rk r 0) (R.rk r 1) (R.rk r 2) (R.rk r 3) = r
  have S (f : ℕ → ℕ → ℝ) : ∑ p ∈ range M, ∑ q ∈ range M, R.ev (vw · X) r p q * f p q = ∑ i ∈ range (R.rl r), x r i * f (R.ep r i) (R.eq r i) := by
    rw [Rows.sumP rok le_rfl hr _ fun p hp q hq n => by rw [show R.ev (vw · X) r p q = 0 from by_contra fun k => n (d ▸ (R.has_iff.1 (cv a ⟨b, c⟩ hp hq k)).2), zero_mul]]
    --> ⊢ ∑ i ∈ range (R.rl r), R.ev (fun x => vw x X) r (R.ep r i) (R.eq r i) * f (R.ep r i) (R.eq r i) = …
    exact scg fun i hi => by rw [hx r hr i hi]; /-> i : ℕ;  hi : i < R.rl r  ⊢ … = vw (R.rk r 0) X (R.rk r 1) (R.rk r 2) (R.rk r 3) (R.ep r i) (R.eq r i) * f (R.ep r i) (R.eq r i) -/ rfl
  simp only [mul_comm (J _ _ _ _), ← S (J _ _)]
  --> ⊢ … = ∑ x_1 ∈ range (R.rl r), x r x_1 * ∑ p ∈ range M, ∑ q ∈ range M, R.ev (fun x => vw x X) r p q * J (R.ep r x_1) (R.eq r x_1) p q
  rw [← S fun p q => ∑ a ∈ range M, ∑ b ∈ range M, R.ev (vw · X) r a b * J p q a b]; simp only [mul_sum]
  --> ⊢ … = ∑ x ∈ range M, ∑ x_1 ∈ range M, ∑ x_2 ∈ range M, ∑ i ∈ range M, R.ev (fun x => vw x X) r x x_1 * (R.ev (fun x => vw x X) r x_2 i * J x x_1 x_2 i)
  exact scg fun _ _ => scg fun _ _ => scg fun _ _ => scg fun _ _ => by simp only [Rows.ev]; /-> x✝⁶ : x✝⁷ < M;  x✝⁴ : x✝⁵ < M;  x✝² : x✝³ < M;  x✝ : x✝¹ < M  ⊢ J x✝⁷ x✝⁵ x✝³ x✝¹ * (vw (R.rk r 0) X (R.rk r 1) (R.rk r 2) (R.rk r 3) x✝⁷ x✝⁵ * vw (R.rk r 0) X (R.rk r 1) (R.rk r 2) (R.rk r 3) x✝³ x✝¹) = vw (R.rk r 0) X (R.rk r 1) (R.rk r 2) (R.rk r 3) x✝⁷ x✝⁵ * (vw (R.rk r 0) X (R.rk r 1) (R.rk r 2) (R.rk r 3) x✝³ x✝¹ * J x✝⁷ x✝⁵ x✝³ x✝¹) -/ ring
attribute [local irreducible] u_rowof u_pos u_ep u_eq u_rk u_rl u_nR u_ro u_er in
lemma covU : ∀ e < dets.nX, dets.ev (rows.cov u_M) e = 1 := fa4.2
lemma pair_eq {L} (hL : u_M ≤ L) : Pair L u_M u_J u_X u_X = u_two 0 := by
  rw [two_def, pair_gen (nR := u_nR) (rk := u_rk) (ep := u_ep) (eq := u_eq) (rl := u_rl) (ro := u_ro) (er := u_er) (rowof := u_rowof) (pos := u_pos) rows rfl hL fa4.1 u_X u_J (fun r i => u_xt (u_ro r+i))
    (by rw [X_eq]; exact @Rows.cover rows dets u_M covU) fun r hr i hi => by
      --> r : ℕ;  hr : r < u_nR;  i : ℕ;  hi : i < u_rl r
      --> ⊢ u_xt (u_ro r + i) = vw (u_rk r 0) u_X (u_rk r 1) (u_rk r 2) (u_rk r 3) (u_ep r i) (u_eq r i)
      rw [← xval_eq]; /-> ⊢ u_xt (u_ro r + i) = u_xval r i -/ simp only [u_xt, ((fa4.1 r hr).2.2.2.2.2.2.2 i hi).2.2.2, Nat.add_sub_cancel_left]]
  --> ⊢ ∑ r ∈ range u_nR, wt (u_rk r 0) * ∑ i ∈ range (u_rl r), u_xt (u_ro r + i) * ∑ j ∈ range (u_rl r), u_J (u_ep r i) (u_eq r i) (u_ep r j) (u_eq r j) * u_xt (u_ro r + j) = ∑ r ∈ range u_nR, wt (u_rk r 0) * ∑ i ∈ range (u_rl r), qfU (u_er (u_ro r + i)) (u_ro r + i - u_ro (u_er (u_ro r + i)))
  refine scg fun r hr => congrArg (wt (u_rk r 0) * ·) ?_
  --> r : ℕ;  hr : r < u_nR
  --> ⊢ ∑ i ∈ range (u_rl r), u_xt (u_ro r + i) * ∑ j ∈ range (u_rl r), u_J (u_ep r i) (u_eq r i) (u_ep r j) (u_eq r j) * u_xt (u_ro r + j) = ∑ i ∈ range (u_rl r), qfU (u_er (u_ro r + i)) (u_ro r + i - u_ro (u_er (u_ro r + i)))
  have o {i} (hi : i ∈ range (u_rl r)) := (fa4.1 r hr).2.2.2.2.2.2.2 i (mem_range.1 hi)
  --> o : ∀ {i : ℕ}, i ∈ range (u_rl r) → u_ep r i < u_M ∧ u_eq r i < u_M ∧ u_pos r (u_ep r i) (u_eq r i) = i ∧ u_er (u_ro r + i) = r
  simp +contextual only [fun i hi => (@o i hi).2.2.2, Nat.add_sub_cancel_left, qfU]
  --> ⊢ … = ∑ x ∈ range (u_rl r), u_xt (u_ro r + x) * (u_J (u_ep r x) (u_eq r x) (u_ep r x) (u_eq r x) * u_xt (u_ro r + x) + 2 * ∑ x_1 ∈ range x, u_J (u_ep r x) (u_eq r x) (u_ep r x_1) (u_eq r x_1) * u_xt (u_ro r + x_1))
  rw [tri (u_rl r) (fun i j => u_J (u_ep r i) (u_eq r i) (u_ep r j) (u_eq r j)) (fun i => u_xt (u_ro r+i)) fun i hi j hj => by
    --> i : ℕ;  hi : i < u_rl r;  j : ℕ;  hj : j < u_rl r
    --> ⊢ u_J (u_ep r i) (u_eq r i) (u_ep r j) (u_eq r j) = u_J (u_ep r j) (u_eq r j) (u_ep r i) (u_eq r i)
    obtain ⟨a, b, -⟩ := o (mem_range.2 hi); obtain ⟨c, d, -⟩ := o (mem_range.2 hj); have e := (fa5.2.2 r hr i hi).trans (fa5.2.2 r hr j hj).symm
    --> a : u_ep r i < u_M;  b : u_eq r i < u_M;  c : u_ep r j < u_M;  d : u_eq r j < u_M
    --> e : (u_lab (u_ep r i) + u_lab (u_eq r i)) % 14 = (u_lab (u_ep r j) + u_lab (u_eq r j)) % 14
    apply Complex.ofReal_injective; rw [← Complex.conj_ofReal, ← J_eq a b c d e, ← J_eq c d a b e.symm, ip_conj]; /-> ⊢ ip (fun z => ↑((fun x => x⁻¹) ‖z.1 - z.2‖) * pp orb (u_ep r j, u_eq r j) z) (pp orb (u_ep r i, u_eq r i)) = ip (pp orb (u_ep r j, u_eq r j)) fun z => ↑((fun x => x⁻¹) ‖z.1 - z.2‖) * pp orb (u_ep r i, u_eq r i) z -/ simp [ip, mul_assoc, mul_left_comm]]
theorem upper_final : EN 0 Ψ + (Enn-eUp) * nr Ψ < 0 := by
  have D {L} (hL : u_M ≤ L) (f) : Dot L u_X f = ∑ e ∈ range u_nX, u_xv e * dets.ev f e := dets.dot hL f
  have a : nr Ψ = 12*u_norm := tendsto_nhds_unique (decomp_nr φ_fr Ψ_nice) (tendsto_atTop_of_eventually_const (i₀ := u_M) fun L hL => by
    --> L : ℕ;  hL : L ≥ u_M  ⊢ (S5 L fun a b c d e => ‖CC φ Ψ a b c d e‖ ^ 2) = 12 * u_norm
    simp only [CC_eq, Complex.norm_real, norm_eq_abs, sq_abs]; simp only [sq]; rw [Dot.all aX aX, D hL]; congr 1
    --> ⊢ ∑ e ∈ range u_nX, u_xv e * dets.ev u_X e = u_norm
    refine scg fun e he => congrArg _ ?_; have k := fa3 e he; /-> e : ℕ;  he : e < u_nX;  k : u_xd 0 e < u_xd 1 e ∧ u_xd 1 e < u_xd 2 e ∧ u_xd 2 e < u_M ∧ u_xd 3 e < u_xd 4 e ∧ u_xd 4 e < u_M ∧ u_find (u_xd 0 e) (u_xd 1 e) (u_xd 2 e) (u_xd 3 e) (u_xd 4 e) = e  ⊢ dets.ev u_X e = u_xv e -/ simp [Dets.ev, dets, u_X, u_X2, u_xs, k, he])
  have b : EN 0 Ψ = 12*(∑ e ∈ range u_nX, u_xv e * dets.ev u_hX e + u_two 0) := tendsto_nhds_unique (decomp φ_fr Ψ_nice Ψ_cp 0) (tendsto_atTop_of_eventually_const (i₀ := u_M) fun L hL => by
    --> L : ℕ;  hL : L ≥ u_M
    --> ⊢ (EL φ (h1 0) Ψ L + SA L fun t u v w => vv (FK φ Ψ t u v w)) = 12 * (∑ e ∈ range u_nX, u_xv e * dets.ev u_hX e + u_two 0)
    simp only [EL, SA, one_eq, two_eq]
    --> ⊢ ((3 * S4 L fun u v w q => Q1 u_M hU (fun x => u_X x u v q w) fun x => u_X x u v q w) + 2 * S4 L fun u v w q => Q1 u_M hU (fun x => u_X q u v x w) fun x => u_X q u v x w) + (((6 * S3 L fun u v w => Q2 u_M u_J (vw 0 u_X u v w) (vw 0 u_X u v w)) + 3 * S3 L fun u v w => Q2 u_M u_J (vw 1 u_X u v w) (vw 1 u_X u v w)) + S3 L fun u v w => Q2 u_M u_J (vw 2 u_X u v w) (vw 2 u_X u v w)) = …
    rw [← Pair_all aX, pair_eq hL, ← One, Hop.one (h := hU) (nn := u_nn) (nb := u_nb) (hv := u_hv) ⟨fun _ h => if_neg h.not_gt, fun p h => (fa5.1 p h).1, fun _ _ _ _ => rfl⟩ hL aX aX, D hL, mul_add]; /-> ⊢ 12 * ∑ e ∈ range u_nX, u_xv e * dets.ev (hop u_nn u_nb u_hv u_X) e + 12 * u_two 0 = 12 * … + 12 * u_two 0 -/ rfl)
  obtain ⟨p, q⟩ := fa6
  --> p : 0 < u_norm
  --> q : (∑ e ∈ range u_nX, u_xv e * u_hX (u_xd 0 e) (u_xd 1 e) (u_xd 2 e) (u_xd 3 e) (u_xd 4 e) + u_two 0) / u_norm + Enn < -2.790487
  rw [← lt_sub_iff_add_lt, div_lt_iff₀ p] at q
  --> q : … + u_two 0 < (-2.790487 - Enn) * u_norm
  rw [a, b]; simp only [Dets.ev, dets, eUp]; /-> ⊢ 12 * (∑ e ∈ range u_nX, u_xv e * u_hX (u_xd 0 e) (u_xd 1 e) (u_xd 2 e) (u_xd 3 e) (u_xd 4 e) + u_two 0) + (Enn - -2.790487) * (12 * u_norm) < 0 -/ linarith
end H7.U
end

lemma H7.both [H7.Fs] : Claim H7.eLo ∧ ¬Claim H7.eUp :=
  H7.final H7.L.lower_final (H7.exists_state H7.U.Ψ_nice H7.U.Ψ_smooth H7.U.Ψ_cp H7.U.upper_final)

theorem main : Facts → Claim (-2.79705) ∧ ¬Claim (-2.790487) :=
  fun h => @H7.both ⟨h⟩
```
